# The jellium model of sodium: bounds proved in Lean

## Problem

I want rigorous lower and upper bounds on the ground-state energy of the jellium model of sodium metal, in hartree per electron. There is one electron for each cube of side 6.448 bohr, so the Wigner–Seitz radius is 4 bohr. The electrons are nonrelativistic, have spin 1/2 and repel as 1/r, and a rigid, uniform positive background makes the system neutral. The energy includes the background's own. The n³ electrons move in all of space, and the background fills n × n × n cells, in the limit of large n.

## Result

The exact value is between -0.09073528 and -0.05594549. The bounds differ by 38% of the size of the lower one.

## The claim in Lean 4

```lean
import Mathlib

open MeasureTheory

abbrev Space := EuclideanSpace ℝ (Fin 3)

/-- `ψ` is a normalised state of `N` electrons, of which the first `up` have spin up. -/
def IsState (N up : ℕ) (ψ : (Fin N → Space) → ℝ) : Prop :=
  ContDiff ℝ (⊤ : ℕ∞) ψ ∧ HasCompactSupport ψ ∧
    (∀ i j : Fin N, i ≠ j → (i.val < up ↔ j.val < up) → ∀ x, ψ (x ∘ Equiv.swap i j) = -ψ x) ∧
    ∫ x, ψ x ^ 2 = 1

noncomputable def kinetic {N : ℕ} (ψ : (Fin N → Space) → ℝ) : ℝ :=
  1 / 2 * ∫ x, ∑ i, ∑ k, fderiv ℝ ψ x (Pi.single i (EuclideanSpace.single k 1)) ^ 2

/-- The mean energy of `ψ`, if particles at `x` have the potential energy `V x`. -/
noncomputable def energy {N : ℕ} (V ψ : (Fin N → Space) → ℝ) : ℝ :=
  kinetic ψ + ∫ x, V x * ψ x ^ 2

/-- The edges of a cell, which has one electron and a unit of uniform positive charge. -/
noncomputable def edge : Fin 3 → Space :=
  ![!₂[6.448, 0, 0], !₂[0, 6.448, 0], !₂[0, 0, 6.448]]

/-- The electric potential at `r` of the positive charge in `n` cells along each edge. -/
noncomputable def background (n : ℕ) (r : Space) : ℝ :=
  ∫ t in Set.Icc (0 : Fin 3 → ℝ) (fun _ => n), 1 / ‖r - ∑ k, t k • edge k‖

/-- The Coulomb energy of electrons at `x` and of that positive charge. -/
noncomputable def coulomb {N : ℕ} (n : ℕ) (x : Fin N → Space) : ℝ :=
  (∑ i, ∑ j ∈ Finset.Iio i, 1 / ‖x i - x j‖) - (∑ i, background n (x i)) +
    (∫ t in Set.Icc (0 : Fin 3 → ℝ) (fun _ => n), background n (∑ k, t k • edge k)) / 2

/-- At every large enough size, every state's energy per electron is at least `bound`. -/
def Claim (bound : ℝ) : Prop :=
  ∀ᶠ n : ℕ in Filter.atTop, ∀ ψ, IsState (n ^ 3) (n ^ 3 / 2) ψ →
    n ^ 3 * bound ≤ energy (coulomb n) ψ
```

## Numerical facts

These assertions were checked in ball arithmetic. The proof assumes them, as the proposition `Facts` about exact real numbers, with their definitions in the namespace `Numerics`. A body of `...` stands for an array in the certificate.

```python
bits = 256
# Lower bound. A polynomial in the six inner products of three vectors is a list of coefficients,
# where monomial m has the exponents ex(m, 0..5), and sz(d) monomials have degree at most d.
def dH() -> Nat: ...
def dR() -> Nat: ...
def d5() -> Nat: ...
def dB() -> Nat: ...
def dX() -> Nat: ...
def dW() -> Nat: ...
def dC() -> Nat: ...
dN = 2 * dH()
def ex(m: Nat, k: Nat) -> Nat: ...
def bn(k: Nat, n: Nat) -> Nat: ...
def sz(d: Nat) -> Nat: ...
def rk(a: Nat, b: Nat, c: Nat, d: Nat, e: Nat, f: Nat) -> Nat:
    return bn(1, a) + bn(2, a + b) + bn(3, a + b + c) + bn(4, a + b + c + d) + bn(5, a + b + c + d + e) + bn(6, a + b + c + d + e + f)
def deg(m: Nat) -> Nat:
    return sum(ex(m, k) for k in range(6))
assert all(deg(m) <= d and rk(ex(m, 0), ex(m, 1), ex(m, 2), ex(m, 3), ex(m, 4), ex(m, 5)) == m for d in range(dN + 1) for m in range(sz(d))) # ex
assert all(sz(c) <= sz(d) for d in range(dN + 1) for c in range(d + 1)) # sz
assert all(rk(a, b, c, d, e, f) < sz(a + b + c + d + e + f) and ex(rk(a, b, c, d, e, f), 0) == a and ex(rk(a, b, c, d, e, f), 1) == b and ex(rk(a, b, c, d, e, f), 2) == c and ex(rk(a, b, c, d, e, f), 3) == d and ex(rk(a, b, c, d, e, f), 4) == e and ex(rk(a, b, c, d, e, f), 5) == f for a in range(dN + 1) for b in range(dN + 1) for c in range(dN + 1) for d in range(dN + 1) for e in range(dN + 1) for f in range(dN + 1 - (a + b + c + d + e))) # rk
def sh(m: Nat, i: Nat, j: Nat, t: Nat, k: Nat) -> Nat:
    return ex(m, k) + t if k == i else ex(m, k) - t if k == j else ex(m, k)
def mv(m: Nat, i: Nat, j: Nat, t: Nat) -> Nat:
    return rk(sh(m, i, j, t, 0), sh(m, i, j, t, 1), sh(m, i, j, t, 2), sh(m, i, j, t, 3), sh(m, i, j, t, 4), sh(m, i, j, t, 5))
def s12(m: Nat) -> Nat:
    return rk(ex(m, 0), ex(m, 2), ex(m, 1), ex(m, 4), ex(m, 3), ex(m, 5))
def s01(m: Nat) -> Nat:
    return rk(ex(m, 1), ex(m, 0), ex(m, 2), ex(m, 3), ex(m, 5), ex(m, 4))
def s02(m: Nat) -> Nat:
    return rk(ex(m, 2), ex(m, 1), ex(m, 0), ex(m, 5), ex(m, 4), ex(m, 3))
def cof(e: Nat, t: Nat, x: Real, y: Real) -> Real:
    return choose(e + t, t) * x ** e * y ** t
def co(m: Nat, i: Nat, t: Nat, x: Real, y: Real) -> Real:
    return cof(ex(m, i), t, x, y)
gZ = sqrt(pi / (2 * pi * 2.95) ** 2) ** 3
gM = 1 / (sqrt(2) * 2.95)
def fex(x: Real, n: Nat) -> Real:
    return x ** n / factorial(n)
@table(2 * dN + 1, 2 * dN + 1)
def rd(d: Nat, n: Nat) -> Real:
    return prod((d + 3 + 2 * j) / 2 for j in range(n))
@table(sz(dN))
def wc(m: Nat) -> Real:
    return factorial(2 * ex(m, 0) + ex(m, 3) + ex(m, 4)) * factorial(2 * ex(m, 1) + ex(m, 3) + ex(m, 5)) * factorial(2 * ex(m, 2) + ex(m, 4) + ex(m, 5)) * (fex(1 / 4, ex(m, 0)) * fex(1 / 4, ex(m, 1)) * fex(1 / 4, ex(m, 2)) * fex(1 / 2, ex(m, 3)) * fex(1 / 2, ex(m, 4)) * fex(1 / 2, ex(m, 5)))
# Monomials AA^x BB^y AB^z Ae^a Be^b, whose Gram matrices are contracted over e by Wick's formula.
def e5(u: Nat, k: Nat) -> Nat: ...
def r5(x: Nat, y: Nat, z: Nat, a: Nat, b: Nat) -> Nat: ...
assert all(2 * (e5(u, 0) + e5(u, 1) + e5(u, 2)) + e5(u, 3) + e5(u, 4) <= dN and r5(e5(u, 0), e5(u, 1), e5(u, 2), e5(u, 3), e5(u, 4)) == u for u in range(d5())) # e5
assert all(r5(x, y, z, a, b) < d5() and e5(r5(x, y, z, a, b), 0) == x and e5(r5(x, y, z, a, b), 1) == y and e5(r5(x, y, z, a, b), 2) == z and e5(r5(x, y, z, a, b), 3) == a and e5(r5(x, y, z, a, b), 4) == b for x in range(dN + 1) for y in range(dN + 1) for z in range(dN + 1) for a in range(dN + 1) for b in range(dN + 1 - (2 * (x + y + z) + a))) # r5
def de(u: Nat) -> Nat:
    return e5(u, 3) + e5(u, 4)
def n0(u: Nat) -> Nat:
    return (dN - de(u)) // 2
def cn(u: Nat) -> Nat:
    return dH() + 1 - (e5(u, 0) + e5(u, 1) + e5(u, 2) + e5(u, 3) + e5(u, 4))
def r6(u: Nat, n: Nat) -> Nat:
    return rk(e5(u, 0), e5(u, 1), n, e5(u, 2), e5(u, 3), e5(u, 4))
# The D, singlet G and triplet G multipliers.
def nn(l: Nat) -> Nat: ...
def xo(l: Nat) -> Nat: ...
def Xd(w: Nat, c: Nat, p: Nat) -> Real: ...
def scl() -> Real: ...
@table(3, dX())
def Xt(c: Nat, p: Nat) -> Real:
    return scl() * scl() * sum(Xd(w, c, p) for w in range(4))
def Xm(c: Nat, l: Nat, i: Nat, j: Nat) -> Real:
    return Xt(c, xo(l) + max(i, j) * (max(i, j) + 1) // 2 + min(i, j))
def bo(u: Nat, l: Nat) -> Nat: ...
def bc(u: Nat, l: Nat) -> Nat: ...
def bi(p: Nat) -> Nat: ...
def bu(p: Nat) -> Nat: ...
def bl(p: Nat) -> Nat: ...
def lab(l: Nat, i: Nat, k: Nat) -> Nat: ...
def Rd(w: Nat, n: Nat, l: Nat, p: Nat) -> Real: ...
def Sd(w: Nat, p: Nat) -> Real: ...
def mc(l: Nat) -> Real: ...
def Bf(u: Nat, l: Nat, i: Nat) -> Real:
    return sum(Rd(w, lab(l, i, 0), lab(l, i, 1), 2 * e5(u, 0) + e5(u, 2) + e5(u, 3)) for w in range(2)) * sum(Rd(w, lab(l, i, 2), lab(l, i, 3), 2 * e5(u, 1) + e5(u, 2) + e5(u, 4)) for w in range(2)) * sum(Sd(w, lab(l, i, 4) + (e5(u, 2) * (lab(l, i, 1) + 1) + e5(u, 3)) * (lab(l, i, 3) + 1) + e5(u, 4)) for w in range(2))
@table(dB())
def Bv(p: Nat) -> Real:
    return Bf(bu(p), bl(p), bi(p))
assert all(0 < nn(l) and all(bi(bo(u, l) + t) < nn(l) for u in range(d5()) for t in range(bc(u, l))) for l in range(dN + 1)) # bi
def yo(l: Nat) -> Nat: ...
def yl(q: Nat) -> Nat: ...
@table(3, d5(), yo(dN + 1))
def Yt(c: Nat, v: Nat, q: Nat) -> Real:
    return sum(Bv(bo(v, yl(q)) + t) * Xm(c, yl(q), q - yo(yl(q)), bi(bo(v, yl(q)) + t)) for t in range(bc(v, yl(q))))
assert all(yl(yo(l) + i) == l for l in range(dN + 1) for i in range(nn(l))) # yl
def Gd(c: Nat, v: Nat, u: Nat) -> Real:
    return sum(Bv(bo(u, l) + t) * Yt(c, v, yo(l) + bi(bo(u, l) + t)) for l in range(dN + 1) for t in range(0 if bc(v, l) == 0 else bc(u, l))) * rd(de(u) + de(v), n0(u) + n0(v))
# The T2 multipliers.
def fd(p: Nat) -> Real: ...
def fs(r: Nat, i: Nat) -> Real:
    return 0 if i < r else fd(bn(2, i) + r)
def fo(m: Nat) -> Nat: ...
def fi(p: Nat) -> Nat: ...
def fb(w: Nat, p: Nat) -> Real: ...
@table(dR(), sz(dH()) + 2 * dH() + 2)
def f0(r: Nat, m: Nat) -> Real:
    return scl() * sum(fs(r, fi(fo(m) + t)) * (fb(0, fo(m) + t) + fb(1, fo(m) + t)) for t in range(fo(m + 1) - fo(m)))
def lc(s: Nat, r: Nat, j: Nat) -> Real:
    return f0(r, sz(dH()) + s * (dH() + 1) + j)
def fp(c: Nat, m: Nat) -> Real:
    return f0(c // 3, m) if c % 3 == 0 else f0(c // 3, s02(m)) if c % 3 == 1 else f0(c // 3, s12(s02(m)))
@table(dN + 1, dN + 1)
def fqhaw(e: Nat, t: Nat) -> Real:
    return cof(e, t, (-2 * (1 / 2)), real(1))
@table(3 * dR(), sz(dH()))
def fqha(c: Nat, m: Nat) -> Real:
    return sum(fqhaw(ex(m, 5), t) * fp(c, s12(mv(m, 5, 2, t))) for t in range(ex(m, 2) + 1))
@table(dN + 1, dN + 1)
def fqhbw(e: Nat, t: Nat) -> Real:
    return cof(e, t, 1, real(1) * real(1))
@table(3 * dR(), sz(dH()))
def fqhb(c: Nat, m: Nat) -> Real:
    return sum(fqhbw(ex(m, 1), t) * fqha(c, (mv(m, 1, 2, t))) for t in range(ex(m, 2) + 1))
@table(dN + 1, dN + 1)
def fqhcw(e: Nat, t: Nat) -> Real:
    return cof(e, t, (-2 * (1 / 2)) * (-2 * (1 / 2)), 2 * (-2 * (1 / 2)) * real(1))
@table(3 * dR(), sz(dH()))
def fqhc(c: Nat, m: Nat) -> Real:
    return sum(fqhcw(ex(m, 1), t) * fqhb(c, (mv(m, 1, 5, t))) for t in range(ex(m, 5) + 1))
@table(dN + 1, dN + 1)
def fqhw(e: Nat, t: Nat) -> Real:
    return cof(e, t, (-2 * (1 / 2)), real(1))
@table(3 * dR(), sz(dH()))
def fqh(c: Nat, m: Nat) -> Real:
    return sum(fqhw(ex(m, 3), t) * fqhc(c, (mv(m, 3, 4, t))) for t in range(ex(m, 4) + 1))
@table(dN + 1, dN + 1)
def fqaw(e: Nat, t: Nat) -> Real:
    return cof(e, t, (1 / 2), (1 / 2))
@table(3 * dR(), sz(dH()))
def fqa(c: Nat, m: Nat) -> Real:
    return sum(fqaw(ex(m, 5), t) * fqh(c, s12(mv(m, 5, 2, t))) for t in range(ex(m, 2) + 1))
@table(dN + 1, dN + 1)
def fqbw(e: Nat, t: Nat) -> Real:
    return cof(e, t, 1, (1 / 2) * (1 / 2))
@table(3 * dR(), sz(dH()))
def fqb(c: Nat, m: Nat) -> Real:
    return sum(fqbw(ex(m, 1), t) * fqa(c, (mv(m, 1, 2, t))) for t in range(ex(m, 2) + 1))
@table(dN + 1, dN + 1)
def fqcw(e: Nat, t: Nat) -> Real:
    return cof(e, t, (1 / 2) * (1 / 2), 2 * (1 / 2) * (1 / 2))
@table(3 * dR(), sz(dH()))
def fqc(c: Nat, m: Nat) -> Real:
    return sum(fqcw(ex(m, 1), t) * fqb(c, (mv(m, 1, 5, t))) for t in range(ex(m, 5) + 1))
@table(dN + 1, dN + 1)
def fqw(e: Nat, t: Nat) -> Real:
    return cof(e, t, (1 / 2), (1 / 2))
@table(3 * dR(), sz(dH()))
def fq(c: Nat, m: Nat) -> Real:
    return sum(fqw(ex(m, 3), t) * fqc(c, (mv(m, 3, 4, t))) for t in range(ex(m, 4) + 1))
def fv(c: Nat, m: Nat) -> Real:
    return fq(c, s12(s02(m))) if c % 3 == 0 else fq(c, s02(m))
@table(3, sz(dH()), dR())
def fwt(k: Nat, m: Nat, r: Nat) -> Real:
    return 2 * fv(3 * r + 1, m) - fv(3 * r + 2, m) if k == 1 else fv(3 * r + k, m)
def fw(k: Nat, r: Nat, m: Nat) -> Real:
    return fwt(k, m, r)
def dotw(k: Nat, i: Nat, j: Nat) -> Real:
    return sum(fwt(k, i, r) * fwt(k, j, r) for r in range(dR()))
def Gt(k: Nat, v: Nat, u: Nat) -> Real:
    return sum(dotw(k, r6(u, n), r6(v, p)) * rd(de(u) + de(v), n + p) for n in range(cn(u)) for p in range(cn(v)))
def tv(p: Nat) -> Nat: ...
@table(6, d5() * (d5() + 1) // 2)
def Gs(c: Nat, p: Nat) -> Real:
    return Gd(c, tv(p), p - bn(2, tv(p))) if c < 3 else Gt(c - 3, tv(p), p - bn(2, tv(p)))
assert all(tv(bn(2, v) + u) == v for v in range(d5()) for u in range(v + 1)) # tv
def Gr(c: Nat, u: Nat, v: Nat) -> Real:
    return Gs(c, bn(2, max(u, v)) + min(u, v))
def Qs(c: Nat, x: Nat, a: Nat, y: Nat, z: Nat, b: Nat, p: Nat, q: Nat, r: Nat) -> Real:
    return sum(Gr(c, r5(i, y, z, j, b), r5(x - i, p, q, a - j, r)) if 2 * (i + y + z) + j + b <= dN and 2 * (x - i + p + q) + (a - j) + r <= dN else 0 for i in range(x + 1) for j in range(a + 1))
def Ct(c: Nat, m: Nat) -> Real:
    return gZ * sum(wc(rk(i, j, k, l, n, ex(m, 5))) * Qs(c, ex(m, 0) - i, 2 * i + l + n, ex(m, 1) - j, ex(m, 3) - l, 2 * j + l + ex(m, 5), ex(m, 2) - k, ex(m, 4) - n, 2 * k + n + ex(m, 5)) for i in range(ex(m, 0) + 1) for j in range(ex(m, 1) + 1) for k in range(ex(m, 2) + 1) for l in range(ex(m, 3) + 1) for n in range(ex(m, 4) + 1))
def xl(j: Nat, m: Nat) -> Real:
    return sum((lc(0, r, j) - lc(1, r, j)) * fw(0, r, m) for r in range(dR())) if m < sz(dH()) else 0
@table(dH() + 1, sz(dN))
def hn(n: Nat, m: Nat) -> Real:
    return xl(dH() - n, m) + (0 if n == 0 else (0 if ex(m, 0) == 0 else hn(n - 1, mv(m, 6, 0, 1))) + (0 if ex(m, 2) == 0 else hn(n - 1, mv(m, 6, 2, 1))) - 2 * (0 if ex(m, 4) == 0 else hn(n - 1, mv(m, 6, 4, 1))))
def x0(c: Nat, m: Nat) -> Real:
    return hn(dH(), s12(m))
@table(dN + 1, dN + 1)
def x1aw(e: Nat, t: Nat) -> Real:
    return cof(e, t, (-1), real(0))
@table(1, sz(dN))
def x1a(c: Nat, m: Nat) -> Real:
    return sum(x1aw(ex(m, 5), t) * x0(c, s12(mv(m, 5, 2, t))) for t in range(ex(m, 2) + 1))
@table(dN + 1, dN + 1)
def x1bw(e: Nat, t: Nat) -> Real:
    return cof(e, t, 1, real(0) * real(0))
@table(1, sz(dN))
def x1b(c: Nat, m: Nat) -> Real:
    return sum(x1bw(ex(m, 1), t) * x1a(c, (mv(m, 1, 2, t))) for t in range(ex(m, 2) + 1))
@table(dN + 1, dN + 1)
def x1cw(e: Nat, t: Nat) -> Real:
    return cof(e, t, (-1) * (-1), 2 * (-1) * real(0))
@table(1, sz(dN))
def x1c(c: Nat, m: Nat) -> Real:
    return sum(x1cw(ex(m, 1), t) * x1b(c, (mv(m, 1, 5, t))) for t in range(ex(m, 5) + 1))
@table(dN + 1, dN + 1)
def x1w(e: Nat, t: Nat) -> Real:
    return cof(e, t, (-1), real(0))
@table(1, sz(dN))
def x1(c: Nat, m: Nat) -> Real:
    return sum(x1w(ex(m, 3), t) * x1c(c, (mv(m, 3, 4, t))) for t in range(ex(m, 4) + 1))
def x2(c: Nat, m: Nat) -> Real:
    return x1(c, s01(m))
@table(dN + 1, dN + 1)
def x3aw(e: Nat, t: Nat) -> Real:
    return cof(e, t, (-1 / 2), (1 / 2))
@table(1, sz(dN))
def x3a(c: Nat, m: Nat) -> Real:
    return sum(x3aw(ex(m, 5), t) * x2(c, s12(mv(m, 5, 2, t))) for t in range(ex(m, 2) + 1))
@table(dN + 1, dN + 1)
def x3bw(e: Nat, t: Nat) -> Real:
    return cof(e, t, 1, (1 / 2) * (1 / 2))
@table(1, sz(dN))
def x3b(c: Nat, m: Nat) -> Real:
    return sum(x3bw(ex(m, 1), t) * x3a(c, (mv(m, 1, 2, t))) for t in range(ex(m, 2) + 1))
@table(dN + 1, dN + 1)
def x3cw(e: Nat, t: Nat) -> Real:
    return cof(e, t, (-1 / 2) * (-1 / 2), 2 * (-1 / 2) * (1 / 2))
@table(1, sz(dN))
def x3c(c: Nat, m: Nat) -> Real:
    return sum(x3cw(ex(m, 1), t) * x3b(c, (mv(m, 1, 5, t))) for t in range(ex(m, 5) + 1))
@table(dN + 1, dN + 1)
def x3w(e: Nat, t: Nat) -> Real:
    return cof(e, t, (-1 / 2), (1 / 2))
@table(1, sz(dN))
def x3(c: Nat, m: Nat) -> Real:
    return sum(x3w(ex(m, 3), t) * x3c(c, (mv(m, 3, 4, t))) for t in range(ex(m, 4) + 1))
# The pair kernel that the short-range potential dominates.
def kk(l: Nat) -> Nat:
    return (dW() - l) // 2 + 1
def Td(w: Nat, l: Nat, j: Nat, n: Nat, p: Nat) -> Real: ...
@table(dN + 1, dN + 1, kk(0), kk(0))
def Th(l: Nat, j: Nat, n: Nat, p: Nat) -> Real:
    return scl() * scl() * sum(Td(w, l, j, n, p) for w in range(2)) if j + n + p + l <= dN else 0
@table(dN + 1, dN + 1)
def zc(l: Nat, c: Nat) -> Real:
    return (real(1) if c == 0 else 0) if l == 0 else (2 * real(l) - 1) * zc(l - 1, c) - (0 if c == 0 else (real(l) - 1) ** 2 * zc(l - 2, c - 1))
def Wk(m: Nat) -> Real:
    return sum(Th(l, j, n, p) * zc(l, c) / real(2) ** (j + n + p + l) if rk(j, n + c, p + c, 0, 0, l - 2 * c) == m else 0 for l in range(dN + 1) for n in range(kk(l)) for p in range(kk(l)) for j in range(dN + 1 - (n + p + l)) for c in range(l // 2 + 1))
@table(8, sz(dN))
def K0(c: Nat, m: Nat) -> Real:
    return Ct(c, m) if c < 6 else x3(0, s02(m)) if c == 6 else Wk(m)
@table(dN + 1, dN + 1)
def K1haw(e: Nat, t: Nat) -> Real:
    return cof(e, t, (-2 * real(1)), real(1))
@table(8, sz(dN))
def K1ha(c: Nat, m: Nat) -> Real:
    return sum(K1haw(ex(m, 5), t) * K0(c, s12(mv(m, 5, 2, t))) for t in range(ex(m, 2) + 1))
@table(dN + 1, dN + 1)
def K1hbw(e: Nat, t: Nat) -> Real:
    return cof(e, t, 1, real(1) * real(1))
@table(8, sz(dN))
def K1hb(c: Nat, m: Nat) -> Real:
    return sum(K1hbw(ex(m, 1), t) * K1ha(c, (mv(m, 1, 2, t))) for t in range(ex(m, 2) + 1))
@table(dN + 1, dN + 1)
def K1hcw(e: Nat, t: Nat) -> Real:
    return cof(e, t, (-2 * real(1)) * (-2 * real(1)), 2 * (-2 * real(1)) * real(1))
@table(8, sz(dN))
def K1hc(c: Nat, m: Nat) -> Real:
    return sum(K1hcw(ex(m, 1), t) * K1hb(c, (mv(m, 1, 5, t))) for t in range(ex(m, 5) + 1))
@table(dN + 1, dN + 1)
def K1hw(e: Nat, t: Nat) -> Real:
    return cof(e, t, (-2 * real(1)), real(1))
@table(8, sz(dN))
def K1h(c: Nat, m: Nat) -> Real:
    return sum(K1hw(ex(m, 3), t) * K1hc(c, (mv(m, 3, 4, t))) for t in range(ex(m, 4) + 1))
@table(dN + 1, dN + 1)
def K1aw(e: Nat, t: Nat) -> Real:
    return cof(e, t, real(1), real(1))
@table(8, sz(dN))
def K1a(c: Nat, m: Nat) -> Real:
    return sum(K1aw(ex(m, 5), t) * K1h(c, s12(mv(m, 5, 2, t))) for t in range(ex(m, 2) + 1))
@table(dN + 1, dN + 1)
def K1bw(e: Nat, t: Nat) -> Real:
    return cof(e, t, 1, real(1) * real(1))
@table(8, sz(dN))
def K1b(c: Nat, m: Nat) -> Real:
    return sum(K1bw(ex(m, 1), t) * K1a(c, (mv(m, 1, 2, t))) for t in range(ex(m, 2) + 1))
@table(dN + 1, dN + 1)
def K1cw(e: Nat, t: Nat) -> Real:
    return cof(e, t, real(1) * real(1), 2 * real(1) * real(1))
@table(8, sz(dN))
def K1c(c: Nat, m: Nat) -> Real:
    return sum(K1cw(ex(m, 1), t) * K1b(c, (mv(m, 1, 5, t))) for t in range(ex(m, 5) + 1))
@table(dN + 1, dN + 1)
def K1w(e: Nat, t: Nat) -> Real:
    return cof(e, t, real(1), real(1))
@table(8, sz(dN))
def K1(c: Nat, m: Nat) -> Real:
    return sum(K1w(ex(m, 3), t) * K1c(c, (mv(m, 3, 4, t))) for t in range(ex(m, 4) + 1))
def tot(m: Nat) -> Real:
    return K1(0, s12(m)) + K1(3, s12(m)) + 2 * K1(6, s12(m)) + K1(1, s01(m)) - K1(2, s01(m)) + 1 / 2 * (K1(4, s01(m)) - K1(5, s01(m))) - 2 * K1(2, s12(s02(m))) - K1(5, s12(s02(m)))
def res(m: Nat) -> Real:
    return (1 + (-1) ** (ex(m, 3) + ex(m, 5))) * (1 + (-1) ** (ex(m, 4) + ex(m, 5))) / 4 * tot(m) - K1(7, s12(m))
eps = show(sum(abs(res(m)) * (2 * real(12) ** deg(m) * sqrt(factorial(2 * deg(m)) * real(2) ** (2 * deg(m)))) for m in range(sz(dN))))
# The one-body and constant terms.
def o0(c: Nat, m: Nat) -> Real:
    return K1(1, s02(m)) + 3 * K1(2, s02(m)) if c == 0 else 1 / 4 * (K1(4, s02(m)) + 3 * K1(5, s02(m)))
@table(dN + 1, dN + 1)
def o1haw(e: Nat, t: Nat) -> Real:
    return cof(e, t, (-2 * real(1)), real(1))
@table(2, sz(dN))
def o1ha(c: Nat, m: Nat) -> Real:
    return sum(o1haw(ex(m, 5), t) * o0(c, s12(mv(m, 5, 2, t))) for t in range(ex(m, 2) + 1))
@table(dN + 1, dN + 1)
def o1hbw(e: Nat, t: Nat) -> Real:
    return cof(e, t, 1, real(1) * real(1))
@table(2, sz(dN))
def o1hb(c: Nat, m: Nat) -> Real:
    return sum(o1hbw(ex(m, 1), t) * o1ha(c, (mv(m, 1, 2, t))) for t in range(ex(m, 2) + 1))
@table(dN + 1, dN + 1)
def o1hcw(e: Nat, t: Nat) -> Real:
    return cof(e, t, (-2 * real(1)) * (-2 * real(1)), 2 * (-2 * real(1)) * real(1))
@table(2, sz(dN))
def o1hc(c: Nat, m: Nat) -> Real:
    return sum(o1hcw(ex(m, 1), t) * o1hb(c, (mv(m, 1, 5, t))) for t in range(ex(m, 5) + 1))
@table(dN + 1, dN + 1)
def o1hw(e: Nat, t: Nat) -> Real:
    return cof(e, t, (-2 * real(1)), real(1))
@table(2, sz(dN))
def o1h(c: Nat, m: Nat) -> Real:
    return sum(o1hw(ex(m, 3), t) * o1hc(c, (mv(m, 3, 4, t))) for t in range(ex(m, 4) + 1))
@table(dN + 1, dN + 1)
def o1aw(e: Nat, t: Nat) -> Real:
    return cof(e, t, real(1), real(1))
@table(2, sz(dN))
def o1a(c: Nat, m: Nat) -> Real:
    return sum(o1aw(ex(m, 5), t) * o1h(c, s12(mv(m, 5, 2, t))) for t in range(ex(m, 2) + 1))
@table(dN + 1, dN + 1)
def o1bw(e: Nat, t: Nat) -> Real:
    return cof(e, t, 1, real(1) * real(1))
@table(2, sz(dN))
def o1b(c: Nat, m: Nat) -> Real:
    return sum(o1bw(ex(m, 1), t) * o1a(c, (mv(m, 1, 2, t))) for t in range(ex(m, 2) + 1))
@table(dN + 1, dN + 1)
def o1cw(e: Nat, t: Nat) -> Real:
    return cof(e, t, real(1) * real(1), 2 * real(1) * real(1))
@table(2, sz(dN))
def o1c(c: Nat, m: Nat) -> Real:
    return sum(o1cw(ex(m, 1), t) * o1b(c, (mv(m, 1, 5, t))) for t in range(ex(m, 5) + 1))
@table(dN + 1, dN + 1)
def o1w(e: Nat, t: Nat) -> Real:
    return cof(e, t, real(1), real(1))
@table(2, sz(dN))
def o1(c: Nat, m: Nat) -> Real:
    return sum(o1w(ex(m, 3), t) * o1c(c, (mv(m, 3, 4, t))) for t in range(ex(m, 4) + 1))
def mom(x: Nat, y: Nat, b: Nat, n: Nat, j: Nat) -> Real:
    return rd(b, n) * factorial(b) * gZ * fex(1 / 4, b // 2) if y + b // 2 == j and x == 0 and b % 2 == 0 else 0
def mo6f(m: Nat, n: Nat, j: Nat) -> Real:
    return mom(ex(m, 0) + ex(m, 3) + ex(m, 4), ex(m, 1), ex(m, 5), ex(m, 2) + n, j)
@table(sz(dH()), dH() + 1, dN + 1)
def mo6(m: Nat, n: Nat, j: Nat) -> Real:
    return mom(ex(m, 0) + ex(m, 3) + ex(m, 4), ex(m, 1), ex(m, 5), ex(m, 2) + n, j)
@table(d5())
def gc(u: Nat) -> Real:
    return sum(mc(l) * Yt(1, u, yo(l) + (nn(l) - 1)) for l in range(dN + 1))
def hl(j: Nat) -> Real:
    return sum(lc(0, r, i) * lc(0, r, n) - lc(1, r, i) * lc(1, r, n) if i + n == j else 0 for r in range(dR()) for i in range(dH() + 1) for n in range(dH() + 1))
@table(dN + 1)
def hb(j: Nat) -> Real:
    return sum((o1(0, m) + o1(1, s12(m))) * mo6f(m, 0, j) for m in range(sz(dN))) + 2 * real(4) ** j * (sum(gc(u) * mom(e5(u, 0) + e5(u, 2) + e5(u, 3), e5(u, 1), e5(u, 4), n0(u) + dH(), j) for u in range(d5())) + sum(lc(1, r, n) * sum(fw(1, r, m) * mo6(m, n, j) for m in range(sz(dH()))) for r in range(dR()) for n in range(dH() + 1))) + hl(j)
def ovl(c: Real, n: Nat) -> Real:
    return c * rd(0, n) * gZ
cst = sum(ovl(mc(l) * mc(l) * Xm(1, l, nn(l) - 1, nn(l) - 1), dH() + dH()) for l in range(dN + 1)) + 2 * sum(ovl(lc(1, r, i) * lc(1, r, j), i + j) for r in range(dR()) for i in range(dH() + 1) for j in range(dH() + 1))
# One-dimensional inequalities.
def chem() -> Real: ...
def g1n() -> Nat: ...
def g2n() -> Nat: ...
def g3n() -> Nat: ...
@table(dN + 1, dN + 1)
def cho(j: Nat, i: Nat) -> Real:
    return choose(j, i)
def g1(c: Nat) -> Real:
    return 12 * (c / g1n()) ** 2 + 138 * (c / g1n()) ** 16
def ty(x: Real, i: Nat) -> Real:
    return sum(hb(j) * (cho(j, i) * x ** (j - i)) for j in range(dN + 1))
def tc(c: Nat) -> Real:
    y = g1(c)
    z = g1(c + 1)
    h = sum((ty(y, i) if i == 0 else abs(ty(y, i))) * (z - y) ** i for i in range(dN + 1))
    return max(0, max(exp(-y) * h, exp(-z) * h) - (y / 2.95 ** 2 - chem()))
def vb(c: Nat) -> Real:
    return 4 * pi / 3 * (sqrt(g1(c)) / (2 * pi * 2.95)) ** 3
pau = sum(tc(c) * (2 * (vb(c + 1) - vb(c))) for c in range(g1n()))
assert chem() <= g1(g1n()) / 2.95 ** 2 and all(ty(g1(g1n()), i) <= (g1(g1n()) / 2.95 ** 2 - chem()) * (exp(g1(g1n())) / factorial(i)) for i in range(dN + 1)) # ty
def Cd(i: Nat, j: Nat) -> Real: ...
def aw(i: Nat) -> Real: ...
@table(dC(), dC())
def Cm(i: Nat, j: Nat) -> Real:
    return Cd(i, j) / sum(Cd(a, b) for a in range(dC()) for b in range(dC()))
def cwd(i: Nat, j: Nat) -> Real:
    return sqrt(exp(aw(i)) + exp(aw(j)))
@table(dC(), dC())
def twd(i: Nat, j: Nat) -> Real:
    return 1 / (gM * cwd(i, j))
assert 0 < sum(Cd(a, b) for a in range(dC()) for b in range(dC())) and psd(dC(), lambda i, j: Cm(i, j)) and 0 < dC() and 0 <= Cm(0, 0) and twd(0, 0) <= 0.45 and all(0 <= Cm(i, j) or 0.671 <= twd(i, j) for i in range(dC()) for j in range(dC())) # C
def g2d(c: Nat) -> Real:
    return 5 * (c / g2n()) + 9.1 * (c / g2n()) ** 6
def ucf(y: Real, z: Real) -> Real:
    return gM * sum(Cm(i, j) * (1 - erf(twd(i, j) * y)) for i in range(dC()) for j in range(dC())) - gM * (abs(sum(Cm(i, j) * (2 / sqrt(pi) * exp(-(twd(i, j) * y) ** 2) * twd(i, j)) for i in range(dC()) for j in range(dC()))) * (z - y) + sum(abs(Cm(i, j)) * (2 / sqrt(pi) * exp(-(twd(i, j) * y) ** 2) * twd(i, j) * (twd(i, j) ** 2 * (z ** 2 - y ** 2) * (z - y))) for i in range(dC()) for j in range(dC())))
@table(g2n())
def uc(c: Nat) -> Real:
    return ucf(g2d(c), g2d(c + 1))
wt = gM * (Cm(0, 0) - sum(abs(Cm(i, j)) * exp(-29) for i in range(dC()) for j in range(dC())))
assert 0 < wt and 14 <= g2d(g2n()) and all(0 < uc(c) for c in range(g2n())) # uc
def ig(a: Real, y: Real, n: Nat) -> Real:
    return exp(-a * y) * sum(factorial(n) / factorial(i) * y ** i / a ** (n + 1 - i) for i in range(n + 1))
@table(g2n() + 1, dW() + 1)
def igt(c: Nat, i: Nat) -> Real:
    return ig(1, g2d(c) ** 2, i + 1)
@table(dW() + 1)
def Mo(i: Nat) -> Real:
    return 2 * pi * (sum((igt(c, i) - igt(c + 1, i)) / uc(c) for c in range(g2n())) + ig(0.7, g2d(g2n()) ** 2, i + 1) / wt)
lowE = show((chem() - eps - (cst + pau) * 6.448 ** 3 - (sum(Cm(i, j) * (2 / sqrt(pi) / cwd(i, j)) for i in range(dC()) for j in range(dC())) + sum(Cm(i, j) * (pi * cwd(i, j) ** 2) for i in range(dC()) for j in range(dC())) / 6.448 ** 3)) / 2)
def Vd(w: Nat, l: Nat, i: Nat, j: Nat) -> Real: ...
@table(dN + 1, kk(0), kk(0))
def Vm(l: Nat, i: Nat, j: Nat) -> Real:
    return sum(Vd(w, l, i, j) for w in range(2))
assert all(psd(kk(l), lambda i, j: Vm(l, i, j)) and psd(kk(l), lambda i, j: Vm(l, i, j) - sum(Vm(l, m, i) * Vm(l, n, j) * (factorial(l) / (2 * real(l) + 1) * Mo(l + m + n) / gM ** 3) for m in range(kk(l)) for n in range(kk(l)))) for l in range(dN + 1)) # V
def lg(l: Nat, n: Nat, m: Nat) -> Real:
    return (real(1) if m == 0 else 0) if n == 0 else (4 * real(m) + 2 * real(l) + 3) * lg(l, n - 1, m) - (0 if m == 0 else lg(l, n - 1, m - 1)) - 2 * (real(m) + 1) * (2 * real(m) + 2 * real(l) + 3) * lg(l, n - 1, m + 1)
@table(dN + 1, kk(0), kk(0))
def lgt(l: Nat, n: Nat, m: Nat) -> Real:
    return lg(l, n, m)
@table(dN + 1, dN + 1, kk(0), kk(0))
def Tx(l: Nat, d: Nat, i: Nat, j: Nat) -> Real:
    return sum(Th(l, d, n, p) * (gZ ** 2 * lgt(l, n, i) * lgt(l, p, j)) for n in range(kk(l)) for p in range(kk(l)))
def g3d(c: Nat) -> Real:
    return 20 * (c / g3n()) ** 2 + 180 * (c / g3n()) ** 8
@table(g3n(), dN + 1)
def es(c: Nat, q: Nat) -> Real:
    return sum(exp(g3d(c)) / factorial(k) * (g3d(c + 1) - g3d(c)) ** k for k in range(q + 1))
@table(g3n(), dN + 1, dN + 1)
def ws(c: Nat, q: Nat, d: Nat) -> Real:
    return sum(choose(d, k) * g3d(c) ** (d - k) * (g3d(c + 1) - g3d(c)) ** k for k in range(q + 1))
assert all(psd(kk(l), lambda i, j: Vm(l, i, j) * (exp(g3d(g3n())) / factorial(k)) - sum(Tx(l, d, i, j) * (choose(d, k) * g3d(g3n()) ** (d - k)) for d in range(dN + 1))) for l in range(dN + 1) for k in range(dN + 1)) # T1
assert all(psd(kk(l), lambda i, j: Vm(l, i, j) * es(c, q) - sum(Tx(l, d, i, j) * ws(c, q, d) for d in range(dN + 1))) for l in range(dN + 1) for c in range(g3n()) for q in range(dN + 1)) # T2
assert all(psd(nn(l), lambda i, j: Xm(c, l, i, j)) for c in range(3) for l in range(dN + 1)) # X
assert -0.09073528 < lowE and 0 <= cst + pau # low
# Upper bound. Momenta are in units of the Fermi momentum. Sum 0 of Gaussians is the Jastrow
# factor, sum 1 approximates the overlap of two Fermi balls, and sum 2 is above one minus that overlap.
def gn(s: Nat) -> Nat: ...
def gco(s: Nat, i: Nat) -> Real: ...
def gxd(s: Nat, i: Nat) -> Real: ...
def gx(s: Nat, i: Nat) -> Real:
    return abs(gxd(s, i))
def jc(i: Nat) -> Real:
    return abs(gco(0, i))
@table(gn(0))
def je(i: Nat) -> Real:
    return exp(gxd(0, i))
def par(i: Nat) -> Real: ...
def un(i: Nat) -> Nat: ...
def rr(a: Nat) -> Real: ...
eP = 0.000000001
kF = exp(log(3 * pi ** 2) / 3) / 6.448
def cp(a: Real, t: Real) -> Real:
    s = max(-a, min(a, t))
    return 2 * a ** 3 - 3 * a ** 2 * s + s ** 3
def ln(a: Real, b: Real, x: Real) -> Real:
    t = (x ** 2 + a ** 2 - b ** 2) / (2 * x)
    return (cp(a, t) + cp(b, x - t)) / 4
def lnL(a: Real, b: Real, y: Real, z: Real) -> Real:
    return ln(a - 2 * eP, b - (2 * eP + (z - y) / 2), (y + z) / 2)
def lnH(a: Real, b: Real, y: Real, z: Real) -> Real:
    return ln(a + 2 * eP, b + (2 * eP + (z - y) / 2), (y + z) / 2)
def lL(a: Real, b: Real, y: Real, z: Real) -> Real:
    return lnL(a, b, y, z) if 2 * eP + (z - y) / 2 <= b else 0
def lH(a: Real, b: Real, y: Real, z: Real) -> Real:
    return lnH(a, b, y, z)
def gv(s: Nat, y: Real) -> Real:
    return sum(gco(s, i) * exp(-gx(s, i) * y) for i in range(gn(s)))
def gr(s: Nat, y: Real, d: Real) -> Real:
    return abs(sum(gco(s, i) * exp(-gx(s, i) * y) * gx(s, i) for i in range(gn(s)))) * d + sum(abs(gco(s, i) * exp(-gx(s, i) * y)) * (gx(s, i) * d) ** 2 for i in range(gn(s)))
def gv0(s: Nat) -> Real:
    return sum(gco(s, i) if gx(s, i) == 0 else 0 for i in range(gn(s)))
def gr0(s: Nat, y: Real) -> Real:
    return sum(0 if gx(s, i) == 0 else abs(gco(s, i)) * exp(-gx(s, i) * y) for i in range(gn(s)))
def fit(l: Real, h: Real, a: Real, b: Real, c: Real, d: Real) -> Real:
    return min(min(par(0) - (h - a + b), par(0) - (a + b - l)), c - d - (1 - l))
def fitc(y: Real, z: Real) -> Real:
    return fit(lL(1, 1, y, z), lH(1, 1, y, z), gv(1, y ** 2), gr(1, y ** 2, z ** 2 - y ** 2), gv(2, y ** 2), gr(2, y ** 2, z ** 2 - y ** 2))
def u1(c: Nat) -> Real:
    return 12 * (c / un(0)) ** 2
assert all(0 <= fitc(u1(c), u1(c + 1)) and 0 < u1(c + 1) for c in range(un(0))) and 3 <= u1(un(0)) and 0 <= fit(0, 0, gv0(1), gr0(1, u1(un(0)) ** 2), gv0(2), gr0(2, u1(un(0)) ** 2)) # fit
def i2(a: Real, b: Real, c: Real) -> Real:
    return sqrt(pi ** 2 / (a * b + (a + b) * c)) ** 3 / (4 * pi / 3) ** 2
def d3(a: Real, b: Real, c: Real, x: Real, y: Real, z: Real) -> Real:
    return a * b * c + 2 * x * y * z - a * z * z - b * y * y - c * x * x
pi3 = pi ** 3
vo3 = (4 * pi / 3) ** 3
def i3(a: Real, b: Real, c: Real, x: Real, y: Real, z: Real, t: Real) -> Real:
    return sqrt(pi3 / d3(a + x + y + t, b + x + z + t, c + y + z + t, x + t, y + t, z + t)) ** 3 / vo3
wn = gn(0) * (gn(0) * gn(2))
@table(wn)
def wco(i: Nat) -> Real:
    return jc(i // (gn(0) * gn(2))) * (jc(i % (gn(0) * gn(2)) // gn(2)) * gco(2, i % (gn(0) * gn(2)) % gn(2)))
@table(wn)
def wx(i: Nat) -> Real:
    return je(i // (gn(0) * gn(2))) + (je(i % (gn(0) * gn(2)) // gn(2)) + gx(2, i % (gn(0) * gn(2)) % gn(2)))
tn = 8 * gn(1)
@table(tn)
def tco(i: Nat) -> Real:
    return (real(1) if i // gn(1) == 0 or 3 < i // gn(1) and i // gn(1) < 7 else -1) * gco(1, i % gn(1))
@table(tn, 8)
def tx(i: Nat, k: Nat) -> Real:
    return gx(1, i % gn(1)) if i // gn(1) == k else 0
@table(un(1) + 1)
def vt(i: Nat) -> Real:
    return 0.015 * 1.01 ** i
def j4(a: Real, b: Real, c: Real, x: Real, y: Real, z: Real, t: Real) -> Real:
    return sum(jc(i) * sum(jc(j) * sum(jc(k) * sum(jc(l) * i3(je(i) + a, je(j) + b, je(k) + c, x, y, z, je(l) + t) for l in range(gn(0))) for k in range(gn(0))) for j in range(gn(0))) for i in range(gn(0)))
def w3(a: Real, b: Real, c: Real, x: Real, y: Real, z: Real, t: Real) -> Real:
    return sum(wco(i) * sum(wco(j) * sum(wco(k) * i3(wx(i) + a, wx(j) + b, wx(k) + c, x, y, z, t) for k in range(wn)) for j in range(wn)) for i in range(wn))
def w2(a: Real, b: Real, c: Real) -> Real:
    return sum(wco(i) * sum(wco(j) * i2(wx(i) + a, wx(j) + b, c) for j in range(wn)) for i in range(wn))
def vw(c: Real) -> Real:
    return sum((vt(i + 1) - vt(i)) * sum(wco(j) * i2(vt(i + 1) + 0, wx(j) + 0, c) for j in range(wn)) for i in range(un(1)))
mm4 = show(4.08 * sum(tco(i) * sum(tco(j) * j4(tx(i, 1) + tx(j, 1), tx(i, 2) + tx(j, 2), tx(i, 3) + tx(j, 3), tx(i, 4) + tx(j, 4), tx(i, 5) + tx(j, 5), tx(i, 6) + tx(j, 6), tx(i, 7) + tx(j, 7)) for j in range(tn)) for i in range(tn)) + 13056 * par(0) ** 2 * j4(0, 0, 0, 0, 0, 0, 0) + eP)
ms3 = show(1 * sum(tco(i) * w3(tx(i, 1), tx(i, 2), tx(i, 3), tx(i, 4), tx(i, 5), tx(i, 6), tx(i, 7)) for i in range(tn)) + 8 * par(0) * w3(0, 0, 0, 0, 0, 0, 0) + eP)
ms2 = show(sum(gco(1, i) * (w2(0, 0, gx(1, i)) + -1 * w2(gx(1, i), 0, 0) + -1 * w2(0, gx(1, i), 0)) for i in range(gn(1))) + (1 + 3 * par(0)) * w2(0, 0, 0) + eP)
mx = show(sum(gco(1, i) * vw(gx(1, i)) for i in range(gn(1))) + -par(0) * vw(0) - eP)
om = show(sqrt(w2(0, 0, 0) + eP))
ms1 = (1 + par(1)) / 8 * mm4 + (1 + 1 / par(1)) * 2 * ms3
assert om < 1 / 2 and 0 < par(1) and 0 < par(2) and 0 <= par(3) and rr(0) == 1000000 and rr(1) <= 1.5 and all(rr(a + 1) <= rr(a) for a in range(un(2))) and all(0.5 <= rr(a) for a in range(un(2) + 1)) and 0.4 <= kF # par
@table(un(2) + 1)
def wr(a: Nat) -> Real:
    return 1 if a == 0 else cos(a * par(4)) - cos((a - 1) * par(4))
@table(un(2) + 1)
def wi(a: Nat) -> Real:
    return 0 if a == 0 else sin(a * par(4)) - sin((a - 1) * par(4))
@table(un(2) + 1)
def wa(a: Nat) -> Real:
    return sqrt(wr(a) * wr(a) + wi(a) * wi(a))
@table(un(3) + 11)
def u2(c: Nat) -> Real:
    return 0.0001 * exp(5 * (1 - exp(-20 * (c / un(3)))) + 5.6 * (c / un(3)) + 10.7 * (c / un(3)) ** 32)
@table(un(3) // 10)
def Gm(c: Nat) -> Real:
    y = u2(10 * c)
    z = u2(10 * c + 10)
    return sum((wr(b) * wi(a) - wi(b) * wr(a)) * ((lH(min(1, rr(a)), rr(b), y, z) + lL(min(1, rr(a)), rr(b), y, z)) / 2) for b in range(un(2) + 1) for a in range(un(2) + 1))
@table(un(3) // 10)
def Ge(c: Nat) -> Real:
    y = u2(10 * c)
    z = u2(10 * c + 10)
    return sum(wa(b) * wa(a) * ((lH(min(1, rr(a)), rr(b), y, z) - lL(min(1, rr(a)), rr(b), y, z)) / 2) for b in range(un(2) + 1) for a in range(un(2) + 1))
@table(un(3) // 10)
def Nh(c: Nat) -> Real:
    y = u2(10 * c)
    z = u2(10 * c + 10)
    return 2 * sum((wr(b + 1) * wr(a + 1) + wi(b + 1) * wi(a + 1)) * ((min(rr(a + 1), rr(b + 1)) + 2 * eP) ** 3 - lL(rr(a + 1), rr(b + 1), y, z)) for b in range(un(2)) for a in range(un(2)))
assert all(0 <= wr(b + 1) * wr(a + 1) + wi(b + 1) * wi(a + 1) for b in range(un(2)) for a in range(un(2))) # ww
def jv(x: Real) -> Real:
    return sum(jc(i) * exp(-je(i) * x ** 2) for i in range(gn(0)))
def cvf(l: Real, h: Real, a: Real, s: Real, n: Real) -> Real:
    return max(l * ((a ** 2 + (1 - 2 * om)) * s + (2 * om - 2)), h * ((a ** 2 + (1 - 2 * om)) * s + (2 * om - 2))) + h ** 2 * a ** 2 * n * s / par(2)
def ah(y: Real, z: Real, c: Nat) -> Real:
    return max(abs(1 + 2 * (0.999999 * jv(z)) * Gm(c)), abs(1 + 2 * jv(y) * Gm(c))) + 2 * jv(y) * Ge(c)
jv00 = jv(0)
def cru(c: Nat) -> Real:
    return 3 * (1 - lL(1, 1, u2(c), u2(c + 1))) + 8 * jv00 ** 2 * Nh(c // 10) + (2 * om - 2)
@table(un(3))
def cv(c: Nat) -> Real:
    y = u2(c)
    z = u2(c + 1)
    s = 1 - lL(1, 1, y, z)
    return kF / (6 * pi) * (0.999999 / z ** 2 * cru(c) if y < par(5) else cvf(0.999999 / z ** 2, 1.000001 / y ** 2, ah(y, z, c // 10), s, Nh(c // 10))) + 1.000001 * kF ** 2 / 2 * (z ** 2 * jv(y) ** 2 * s + (z ** 2 - 1 if z <= 1 - eP else 3 * eP if y <= 2 else 0))
jt = sum(jc(i) * (2 / je(i) ** 2) for i in range(gn(0)))
vtl = sum((vt(i + 1) - vt(i)) * (2 / vt(i + 1) ** 2) for i in range(un(1)))
assert all(cru(c) <= 0 if u2(c) < par(5) else 1.000001 / u2(c) ** 2 * Nh(c // 10) <= par(3) for c in range(un(3))) and 100 <= u2(un(3)) and u2(un(3)) <= 200000 and jt <= 100 and 0.01 <= par(3) # l2
N0 = 2 * sum((wr(b + 1) * wr(a + 1) + wi(b + 1) * wi(a + 1)) * ((min(rr(a + 1), rr(b + 1)) + 2 * eP) ** 3 - lL(rr(a + 1), rr(b + 1), 0, 0.0001)) for b in range(un(2)) for a in range(un(2)))
assert 3 * (1 - lL(1, 1, 0, 0.0001)) + 8 * jv(0) ** 2 * N0 <= 2 - 2 * om and jv(0) <= 10 # sm
ctl = kF / (6 * pi) * (1 + 100 / par(2) + 2 * om * vtl) + 1.000001 * kF ** 2 / 2
tsm = ctl * (18 / u2(un(3))) + ((u2(0) + eP) ** 3 * (kF / (6 * pi) * (2 * om * vt(un(1)))) + sum(max(((u2(c + 1) + eP) ** 3 - (u2(c) - eP) ** 3) * cv(c), ((u2(c + 1) - eP) ** 3 - (u2(c) + eP) ** 3) * cv(c)) for c in range(un(3))))
upE = show(1.000001 * kF ** 2 / 2 + tsm + kF / (6 * pi) * (par(2) * ms1 + par(3) * (2 * ms2 + ms1) - 2 * 0.999999 * mx))
assert upE < -0.05594549 # up
```

The certificate's arrays, by value or by size: gn = [4, 17, 5]; gco: 3 × 30; gxd: 3 × 30; par = [0.0009407801785453787, 0.23842775054152343, 161.23631304640128, 22.677918564589582, -0.05859058815466239, 0.0115]; un = [150000, 1400, 25, 100000]; rr: 26; dH = 7; dR = 1732; d5 = 2178; dB = 64854; dX = 213389; dW = 20; dC = 7; ex: 38760 × 6; bn: 7 × 4000; sz = [1, 7, 28, 84, 210, 462, 924, 1716, 3003, 5005, 8008, 12376, 18564, 27132, 38760]; e5: 2178 × 5; r5: 8 × 8 × 8 × 15 × 15; nn = [121, 168, 252, 224, 280, 210, 245, 160, 180, 100, 110, 48, 52, 14, 15]; xo = [0, 7381, 21577, 53455, 78655, 117995, 140150, 170285, 183165, 199455, 204505, 210610, 211786, 213164, 213269, 213389]; Xd: 4 × 3 × 213389; bo: 2178 × 15; bc: 2178 × 15; bi: 64854; bu: 64854; bl: 64854; lab: 15 × 280 × 5; Rd: 2 × 15 × 15 × 15; Sd: 2 × 63036; mc = [4.75195787254983e-06, 0.0, 0.0, 0.0, 0.0, 0.0, 0.0, 0.0, 0.0, 0.0, 0.0, 0.0, 0.0, 0.0, 0.0]; yo = [0, 121, 289, 541, 765, 1045, 1255, 1500, 1660, 1840, 1940, 2050, 2098, 2150, 2164, 2179]; yl: 2179; fd: 1500778; fo: 1733; fi: 27990; fb: 2 × 27990; tv: 2372931; Td: 2 × 15 × 15 × 11 × 11; Cd: 7 × 7; aw: 7; chem = 1.7226618433763636; g1n = 700000; g2n = 240000; g3n = 1000; Vd: 2 × 15 × 11 × 11; scl = 0.9999769997354939.

The calls to `show` printed:

```text
[1.068829099203037837974591e-7 +/- 4.44e-32]
[-0.09073527203629717135923818 +/- 3.03e-27]
[0.002229541469172326564454104 +/- 4.25e-28]
[8.333614680508180886779521e-6 +/- 1.61e-31]
[0.0003027253280806955884682561 +/- 5.61e-30]
[0.06082773751926654778100256 +/- 1.86e-27]
[0.03630419908683617034931401 +/- 1.63e-27]
[-0.05594549360832956382884160 +/- 9.01e-28]
```

## Proof

Comments that start with `-->` or `/->` are Lean's own output: what is new in the first goal and its hypotheses before the next tactic, apart from very long entries. In them, … is a subterm that hasn't changed since that goal or hypothesis was last shown.

```lean
-- Left out here: 15 repetitive declarations (fc_ex, fc_sz, fc_rk, …, fc_X).
theorem fc_low [h : Fact Facts] : (((-(0.09073528 : ℝ)) < Numerics.«lowE») ∧ ((0 : ℝ) ≤ (Numerics.«cst» + Numerics.«pau»))) := h.1.2.2.2.2.2.2.2.2.2.2.2.2.2.2.2.1
theorem fc_fit [h : Fact Facts] : ((∀ «c» : ℕ, «c» < (Numerics.«un» (0 : ℕ)) → (((0 : ℝ) ≤ (Numerics.«fitc» (Numerics.«u1» «c») (Numerics.«u1» («c» + (1 : ℕ))))) ∧ ((0 : ℝ) < (Numerics.«u1» («c» + (1 : ℕ)))))) ∧ (((3 : ℝ) ≤ (Numerics.«u1» (Numerics.«un» (0 : ℕ)))) ∧ ((0 : ℝ) ≤ (Numerics.«fit» (0 : ℝ) (0 : ℝ) (Numerics.«gv0» (1 : ℕ)) (Numerics.«gr0» (1 : ℕ) ((Numerics.«u1» (Numerics.«un» (0 : ℕ))) ^ (2 : ℕ))) (Numerics.«gv0» (2 : ℕ)) (Numerics.«gr0» (2 : ℕ) ((Numerics.«u1» (Numerics.«un» (0 : ℕ))) ^ (2 : ℕ))))))) := h.1.2.2.2.2.2.2.2.2.2.2.2.2.2.2.2.2.1
theorem fc_par [h : Fact Facts] : ((Numerics.«om» < ((1 : ℝ) / (2 : ℝ))) ∧ (((0 : ℝ) < (Numerics.«par» (1 : ℕ))) ∧ (((0 : ℝ) < (Numerics.«par» (2 : ℕ))) ∧ (((0 : ℝ) ≤ (Numerics.«par» (3 : ℕ))) ∧ (((Numerics.«rr» (0 : ℕ)) = (1000000 : ℝ)) ∧ (((Numerics.«rr» (1 : ℕ)) ≤ (1.5 : ℝ)) ∧ ((∀ «a» : ℕ, «a» < (Numerics.«un» (2 : ℕ)) → ((Numerics.«rr» («a» + (1 : ℕ))) ≤ (Numerics.«rr» «a»))) ∧ ((∀ «a» : ℕ, «a» < ((Numerics.«un» (2 : ℕ)) + (1 : ℕ)) → ((0.5 : ℝ) ≤ (Numerics.«rr» «a»))) ∧ ((0.4 : ℝ) ≤ Numerics.«kF»))))))))) := h.1.2.2.2.2.2.2.2.2.2.2.2.2.2.2.2.2.2.1
theorem fc_ww [h : Fact Facts] : (∀ «b» : ℕ, «b» < (Numerics.«un» (2 : ℕ)) → (∀ «a» : ℕ, «a» < (Numerics.«un» (2 : ℕ)) → ((0 : ℝ) ≤ (((Numerics.«wr» («b» + (1 : ℕ))) * (Numerics.«wr» («a» + (1 : ℕ)))) + ((Numerics.«wi» («b» + (1 : ℕ))) * (Numerics.«wi» («a» + (1 : ℕ)))))))) := h.1.2.2.2.2.2.2.2.2.2.2.2.2.2.2.2.2.2.2.1
theorem fc_l2 [h : Fact Facts] : ((∀ «c» : ℕ, «c» < (Numerics.«un» (3 : ℕ)) → (if ((Numerics.«u2» «c») < (Numerics.«par» (5 : ℕ))) then ((Numerics.«cru» «c») ≤ (0 : ℝ)) else ((((1.000001 : ℝ) / ((Numerics.«u2» «c») ^ (2 : ℕ))) * (Numerics.«Nh» («c» / (10 : ℕ)))) ≤ (Numerics.«par» (3 : ℕ))))) ∧ (((100 : ℝ) ≤ (Numerics.«u2» (Numerics.«un» (3 : ℕ)))) ∧ (((Numerics.«u2» (Numerics.«un» (3 : ℕ))) ≤ (200000 : ℝ)) ∧ ((Numerics.«jt» ≤ (100 : ℝ)) ∧ ((0.01 : ℝ) ≤ (Numerics.«par» (3 : ℕ))))))) := h.1.2.2.2.2.2.2.2.2.2.2.2.2.2.2.2.2.2.2.2.1
theorem fc_sm [h : Fact Facts] : (((((3 : ℝ) * ((1 : ℝ) - (Numerics.«lL» (1 : ℝ) (1 : ℝ) (0 : ℝ) (0.0001 : ℝ)))) + (((8 : ℝ) * ((Numerics.«jv» (0 : ℝ)) ^ (2 : ℕ))) * Numerics.«N0»)) ≤ ((2 : ℝ) - ((2 : ℝ) * Numerics.«om»))) ∧ ((Numerics.«jv» (0 : ℝ)) ≤ (10 : ℝ))) := h.1.2.2.2.2.2.2.2.2.2.2.2.2.2.2.2.2.2.2.2.2.1
theorem fc_up [h : Fact Facts] : (Numerics.«upE» < (-(0.05594549 : ℝ))) := h.1.2.2.2.2.2.2.2.2.2.2.2.2.2.2.2.2.2.2.2.2.2.1
section Base
open MeasureTheory Real Finset Filter Topology ComplexConjugate FourierTransform SchwartzMap RealInnerProductSpace noncomputable section namespace J
def ee (t : ℝ) : ℂ := Complex.exp ((2 * π * t : ℝ) * Complex.I)
@[simp] lemma ee_zero : ee 0 = 1 := by simp [ee]
lemma ee_add (s t : ℝ) : ee (s + t) = ee s * ee t := by
  simp only [ee, ← Complex.exp_add]; congr 1; push_cast; ring
@[simp] lemma norm_ee (t : ℝ) : ‖ee t‖ = 1 := Complex.norm_exp_ofReal_mul_I _
lemma conj_ee (t : ℝ) : conj (ee t) = ee (-t) := by
  simp only [ee, ← Complex.exp_conj, map_mul, Complex.conj_ofReal]; simp
@[fun_prop] lemma cont_ee : Continuous ee := by unfold ee; fun_prop
@[fun_prop] lemma cd_ofReal {n} : ContDiff ℝ n Complex.ofReal := Complex.ofRealCLM.contDiff
@[fun_prop] lemma cd_ee {n} : ContDiff ℝ n ee := by unfold ee; /-> ⊢ ContDiff ℝ n fun t => Complex.exp (↑(2 * π * t) * Complex.I) -/ fun_prop
lemma re_cm (z : ℂ) : (conj z * z).re = ‖z‖ ^ 2 := by rw [Complex.conj_mul']; norm_cast
lemma int_re {α} [MeasurableSpace α] {μ : Measure α} {f : α → ℂ} (h : Integrable f μ) :
    (∫ x, f x ∂μ).re = ∫ x, (f x).re ∂μ := (integral_re h).symm
lemma inner3 (x y : Space) : ⟪x, y⟫ = ∑ i, x i * y i := by simp [PiLp.inner_apply, mul_comm]
lemma norm3 (x : Space) : ‖x‖ ^ 2 = ∑ i, x i * x i := by rw [← inner3]; simp

def ft (f : Space → ℂ) (x : Space) : ℂ := ∫ k, ee (-⟪k, x⟫) * f k
lemma ft_eq (f : Space → ℂ) : ft f = 𝓕 f := by
  ext x; /-> x : Space  ⊢ ft f x = 𝓕 f x -/ simp [ft, Real.fourier_eq', ee]
lemma norm_ft (f : Space → ℂ) (x) : ‖ft f x‖ ≤ ∫ k, ‖f k‖ :=
  (norm_integral_le_integral_norm _).trans (by simp)
lemma int_ee {α} [MeasurableSpace α] {μ : Measure α} {f : α → ℂ} (h : Integrable f μ) {t : α → ℝ}
    (ht : Measurable t := by fun_prop) : Integrable (fun x => ee (t x) * f x) μ :=
  h.bdd_mul (c := 1) (cont_ee.measurable.comp ht).aestronglyMeasurable (by simp)
lemma cont_ft {f} (h : Integrable f) : Continuous (ft f) :=
  continuous_of_dominated (fun _ => (int_ee h).1) (by simp) h.norm (.of_forall fun _ => by fun_prop)
lemma ft_swap {f g} (hf : Integrable f) (hg : Integrable g) : ∫ x, ft f x * g x = ∫ x, f x * ft g x := by
  simp only [ft, ← integral_mul_const, ← integral_const_mul, mul_assoc]
  --> ⊢ ∫ (x : Space) (a : Space), ee (-⟪a, x⟫) * (f a * g x) = ∫ (x : Space) (a : Space), f x * (ee (-⟪a, x⟫) * g a)
  rw [integral_integral_swap (int_ee (hg.mul_prod hf |>.congr (.of_forall fun _ => mul_comm _ _)))]
  --> ⊢ ∫ (y : Space) (x : Space), ee (-⟪y, x⟫) * (f y * g x) = ∫ (x : Space) (a : Space), f x * (ee (-⟪a, x⟫) * g a)
  congr! 4; rw [real_inner_comm]; /-> x✝¹ x✝ : Space  ⊢ ee (-⟪x✝, x✝¹⟫) * (f x✝¹ * g x✝) = f x✝¹ * (ee (-⟪x✝, x✝¹⟫) * g x✝) -/ ring
lemma ft_ft {f} (hc : Continuous f) (hf : Integrable f) (h : Integrable (ft f)) (x) : ft (ft f) (-x) = f x := by
  simp only [ft_eq] at *
  --> h : Integrable (𝓕 f) volume  ⊢ 𝓕 (𝓕 f) (-x) = f x
  rw [← Real.fourierInv_eq_fourier_neg, hc.fourierInv_fourier_eq hf h]
lemma conj_ft (f x) : conj (ft f x) = ft (fun k => conj (f k)) (-x) := by
  simp [ft, ← integral_conj, conj_ee]
lemma int_conj {α} [MeasurableSpace α] {μ : Measure α} {f : α → ℂ} (h : Integrable f μ) :
    Integrable (fun x => conj (f x)) μ := Complex.conjCLE.toContinuousLinearMap.integrable_comp h
lemma planch {f g} (hc : Continuous f) (hf : Integrable f) (h : Integrable (ft f)) (hg : Integrable g) :
    ∫ x, conj (ft f x) * ft g x = ∫ x, conj (f x) * g x := …  -- left out, as it's much like another proof

notation "TG" => Function.HasTemperateGrowth
def Sch (f : Space → ℂ) : Prop := ∃ s : 𝓢(Space, ℂ), ⇑s = f
def ww (x : Space) : ℝ := ((1 + ‖x‖) ^ 4)⁻¹
lemma ww_pos (x) : 0 < ww x := by unfold ww; positivity
lemma ww_le (x) : ww x ≤ 1 := inv_le_one_of_one_le₀ (one_le_pow₀ (by simp))
@[fun_prop] lemma ww_cont : Continuous ww := Continuous.inv₀ (by fun_prop) fun _ => by positivity
lemma ww_int : Integrable ww := by
  refine (integrable_one_add_norm (r := 4) (by norm_num)).congr (.of_forall fun x => ?_)
  simp only; rw [Real.rpow_neg (by positivity)]; norm_cast
namespace Sch
variable {f g : Space → ℂ}
lemma cont : Sch f → Continuous f | ⟨s, h⟩ => h ▸ s.continuous
lemma int : Sch f → Integrable f | ⟨s, h⟩ => h ▸ s.integrable
lemma tg : Sch f → TG f | ⟨s, h⟩ => h ▸ s.hasTemperateGrowth
protected lemma ft : Sch f → Sch (ft f) | ⟨s, h⟩ => ⟨𝓕 s, by rw [ft_eq, ← h]; /-> ⊢ ⇑(𝓕 s) = 𝓕 ⇑s -/ rfl⟩
lemma mul (h : Sch f) (hg : TG g) : Sch fun x => g x * f x := by
  obtain ⟨s, rfl⟩ := h; exact ⟨smulLeftCLM ℂ g s, by ext; simp [hg]⟩
lemma shift (h : Sch f) (z) : Sch fun x => f (x - z) := by
  obtain ⟨s, rfl⟩ := h; /-> s : 𝓢(Space, ℂ)  ⊢ Sch fun x => s (x - z) -/ exact ⟨s.compSubConstCLM ℝ z, rfl⟩
lemma dec (h : Sch f) : ∃ C, 0 ≤ C ∧ ∀ x, ‖f x‖ ≤ C * ww x := by
  obtain ⟨s, rfl⟩ := h
  --> s : 𝓢(Space, ℂ)  ⊢ ∃ C, 0 ≤ C ∧ ∀ (x : Space), ‖s x‖ ≤ C * ww x
  have := fun x => one_add_le_sup_seminorm_apply (𝕜 := ℝ) (m := (4, 0)) le_rfl le_rfl s x
  --> this : ∀ (x : Space), (1 + ‖x‖) ^ (4, 0).1 * ‖iteratedFDeriv ℝ (4, 0).2 (⇑s) x‖ ≤ 2 ^ (4, 0).1 * ((Iic (4, 0)).sup fun m => SchwartzMap.seminorm ℝ m.1 m.2) s
  simp only [norm_iteratedFDeriv_zero] at this
  --> this : ∀ (x : Space), (1 + ‖x‖) ^ 4 * ‖s x‖ ≤ 2 ^ 4 * ((Iic (4, 0)).sup fun m => SchwartzMap.seminorm ℝ m.1 m.2) s
  exact ⟨_, le_trans (by positivity) (this 0), fun x => (le_div_iff₀' (by positivity)).2 (this x)⟩
lemma bdd (h : Sch f) : ∃ C, 0 ≤ C ∧ ∀ x, ‖f x‖ ≤ C :=
  h.dec.imp fun _ h => ⟨h.1, fun x => (h.2 x).trans (mul_le_of_le_one_right h.1 (ww_le x))⟩
lemma int_pow (h : Sch f) (n : ℕ) : Integrable fun x => ‖x‖ ^ n * ‖f x‖ := by
  obtain ⟨s, rfl⟩ := h; /-> s : 𝓢(Space, ℂ)  ⊢ Integrable (fun x => ‖x‖ ^ n * ‖s x‖) volume -/ exact s.integrable_pow_mul _ n
lemma int_sq (h : Sch f) : Integrable fun x => ‖f x‖ ^ 2 := by
  obtain ⟨s, rfl⟩ := h; /-> s : 𝓢(Space, ℂ)  ⊢ Integrable (fun x => ‖s x‖ ^ 2) volume -/ exact (s.memLp 2).norm.integrable_sq
lemma planch (h : Sch f) : ∫ x, ‖ft f x‖ ^ 2 = ∫ x, ‖f x‖ ^ 2 := by
  obtain ⟨s, rfl⟩ := h; rw [ft_eq]; /-> s : 𝓢(Space, ℂ)  ⊢ ∫ (x : Space), ‖𝓕 (⇑s) x‖ ^ 2 = ∫ (x : Space), ‖s x‖ ^ 2 -/ exact s.integral_norm_sq_fourier
lemma of_cs (h : HasCompactSupport f) (h' : ContDiff ℝ (⊤ : ℕ∞) f) : Sch f := ⟨h.toSchwartzMap h', rfl⟩
open LineDeriv
lemma der (h : Sch f) (v : Space) : Sch fun x => fderiv ℝ f x v := by
  obtain ⟨s, rfl⟩ := h; /-> s : 𝓢(Space, ℂ)  ⊢ Sch fun x => (fderiv ℝ (⇑s) x) v -/ exact ⟨∂_{v} s, rfl⟩
lemma ft_der (h : Sch f) (v k : Space) : ft (fun x => fderiv ℝ f x v) k = 2 * π * Complex.I * ⟪k, v⟫ * ft f k := by
  obtain ⟨s, rfl⟩ := h
  --> s : 𝓢(Space, ℂ)  ⊢ ft (fun x => (fderiv ℝ (⇑s) x) v) k = 2 * ↑π * Complex.I * ↑⟪k, v⟫ * ft (⇑s) k
  have t : TG (inner ℝ · v) := by fun_prop
  simp only [ft_eq]
  --> ⊢ 𝓕 (fun x => (fderiv ℝ (⇑s) x) v) k = 2 * ↑π * Complex.I * ↑⟪k, v⟫ * 𝓕 (⇑s) k
  refine (DFunLike.congr_fun (s.fourier_lineDerivOp_eq v) k).trans ?_
  --> ⊢ ((2 * ↑π * Complex.I) • (smulLeftCLM ℂ fun x => ⟪x, v⟫) (𝓕 s)) k = 2 * ↑π * Complex.I * ↑⟪k, v⟫ * 𝓕 (⇑s) k
  simp [t, mul_assoc, fourier_coe]
lemma der_ft (h : Sch f) (v x : Space) : fderiv ℝ (ft f) x v = ft (fun k => -(2 * π * Complex.I) * (⟪k, v⟫ * f k)) x := by
  obtain ⟨s, rfl⟩ := h
  --> s : 𝓢(Space, ℂ)  ⊢ (fderiv ℝ (ft ⇑s) x) v = ft (fun k => -(2 * ↑π * Complex.I) * (↑⟪k, v⟫ * s k)) x
  have t : TG (inner ℝ · v) := by fun_prop
  simp only [ft_eq]
  --> ⊢ (fderiv ℝ (𝓕 ⇑s) x) v = 𝓕 (fun k => -(2 * ↑π * Complex.I) * (↑⟪k, v⟫ * s k)) x
  refine (DFunLike.congr_fun (s.lineDerivOp_fourier_eq v) x).trans ?_
  --> ⊢ (𝓕 (-(2 * ↑π * Complex.I) • (smulLeftCLM ℂ fun x => ⟪x, v⟫) s)) x = …
  rw [fourier_coe]; refine congrArg (fun f : Space → ℂ => 𝓕 f x) ?_; ext; /-> ⊢ (-(2 * ↑π * Complex.I) • (smulLeftCLM ℂ fun x => ⟪x, v⟫) s) x✝ = -(2 * ↑π * Complex.I) * (↑⟪x✝, v⟫ * s x✝) -/ simp [t]
end Sch

def ga (a : ℝ) (x : Space) : ℝ := rexp (-a * ‖x‖ ^ 2)
lemma ga_pos (a x) : 0 < ga a x := exp_pos _
lemma ga_mul (a b x) : ga a x * ga b x = ga (a + b) x := by simp only [ga, ← exp_add]; ring_nf
lemma ga_le {a} (h : 0 ≤ a) (x) : ga a x ≤ 1 := by simp [ga]; positivity
@[fun_prop] lemma ga_cont (a) : Continuous (ga a) := by unfold ga; fun_prop
lemma ga_der (a x) : HasFDerivAt (ga a) (ga a x • (-2 * a) • innerSL ℝ x) x := by
  refine ((hasStrictFDerivAt_norm_sq x).hasFDerivAt.const_mul (-a)).exp.congr_fderiv ?_
  --> ⊢ rexp (-a * ‖x‖ ^ 2) • -a • 2 • (innerSL ℝ) x = ga a x • (-2 * a) • (innerSL ℝ) x
  ext; simp [ga]; /-> ⊢ a * (2 * ⟪x, x✝⟫) = 2 * a * ⟪x, x✝⟫ -/ ring
lemma ga_dec {a} (ha : 0 < a) (k n : ℕ) : ∀ (F : Type) [NormedAddCommGroup F] [NormedSpace ℝ F] (T : Space → F),
    TG T → ∃ C, ∀ x, ‖x‖ ^ k * ‖iteratedFDeriv ℝ n (fun x => ga a x • T x) x‖ ≤ C := by
  induction n with
  | zero =>
    --> ⊢ ∀ (F : Type) [inst : NormedAddCommGroup F] [inst_1 : NormedSpace ℝ F] (T : Space → F), TG T → ∃ C, ∀ (x : Space), ‖x‖ ^ k * ‖iteratedFDeriv ℝ 0 (fun x => ga a x • T x) x‖ ≤ C
    intro F _ _ T h
    --> F : Type;  T : Space → F;  h : TG T
    obtain ⟨m, C, h⟩ := h.2 0
    --> m : ℕ;  C : ℝ;  h : ∀ (x : Space), ‖iteratedFDeriv ℝ 0 T x‖ ≤ C * (1 + ‖x‖) ^ m
    simp only [norm_iteratedFDeriv_zero, norm_smul, norm_of_nonneg (ga_pos _ _).le] at h ⊢
    --> h : ∀ (x : Space), ‖T x‖ ≤ C * (1 + ‖x‖) ^ m  ⊢ ∃ C, ∀ (x : Space), ‖x‖ ^ k * (ga a x * ‖T x‖) ≤ C
    have hC : 0 ≤ C := (norm_nonneg _).trans (by simpa using h 0)
    refine ⟨C * rexp ((k + m) ^ 2 / (4 * a)), fun x => ?_⟩
    --> x : Space  ⊢ ‖x‖ ^ k * (ga a x * ‖T x‖) ≤ C * rexp ((↑k + ↑m) ^ 2 / (4 * a))
    have h1 := add_one_le_exp ‖x‖
    --> h1 : ‖x‖ + 1 ≤ rexp ‖x‖
    have := ga_pos a x
    --> this : 0 < ga a x
    calc _ ≤ rexp ‖x‖ ^ k * (ga a x * (C * rexp ‖x‖ ^ m)) := by grw [h x]; /-> ⊢ ‖x‖ ^ k * (ga a x * (C * (1 + ‖x‖) ^ m)) ≤ rexp ‖x‖ ^ k * (ga a x * (C * rexp ‖x‖ ^ m)) -/ gcongr <;> linarith
      _ = C * rexp (k * ‖x‖ + m * ‖x‖ + -a * ‖x‖ ^ 2) := by simp only [exp_add, exp_nat_mul, ga]; /-> ⊢ rexp ‖x‖ ^ k * (rexp (-a * ‖x‖ ^ 2) * (C * rexp ‖x‖ ^ m)) = C * (rexp ‖x‖ ^ k * rexp ‖x‖ ^ m * rexp (-a * ‖x‖ ^ 2)) -/ ring
      _ ≤ _ := by gcongr; rw [le_div_iff₀ (by positivity)]; /-> ⊢ (↑k * ‖x‖ + ↑m * ‖x‖ + -a * ‖x‖ ^ 2) * (4 * a) ≤ (↑k + ↑m) ^ 2 -/ nlinarith [sq_nonneg (k + m - 2 * a * ‖x‖)]
  | succ n ih =>
    --> ih : ∀ (F : Type) [inst : NormedAddCommGroup F] [inst_1 : NormedSpace ℝ F] (T : Space → F), TG T → ∃ C, ∀ (x : Space), ‖x‖ ^ k * ‖iteratedFDeriv ℝ n (fun x => ga a x • T x) x‖ ≤ C
    --> ⊢ ∀ (F : Type) [inst : NormedAddCommGroup F] [inst_1 : NormedSpace ℝ F] (T : Space → F), TG T → ∃ C, ∀ (x : Space), ‖x‖ ^ k * ‖iteratedFDeriv ℝ (n + 1) (fun x => ga a x • T x) x‖ ≤ C
    intro F _ _ T h
    --> F : Type;  T : Space → F;  h : TG T
    have h1 : TG (fderiv ℝ T) := ⟨h.1.fderiv_right (by simp), fun n => by simpa only [norm_iteratedFDeriv_fderiv] using h.2 _⟩
    have h2 := (ContinuousLinearMap.smulRightL ℝ Space F).bilinear_hasTemperateGrowth
      (ContinuousLinearMap.hasTemperateGrowth ((-2 * a) • innerSL ℝ : Space →L[ℝ] Space →L[ℝ] ℝ)) h
    --> h2 : TG fun x => ((ContinuousLinearMap.smulRightL ℝ Space F) (((-2 * a) • innerSL ℝ) x)) (T x)
    refine (ih _ _ (h1.add h2)).imp fun C hC x => le_of_eq_of_le ?_ (hC x)
    --> C : ℝ
    --> hC : ∀ (x : Space), ‖x‖ ^ k * ‖iteratedFDeriv ℝ n (fun x => ga a x • (fderiv ℝ T + fun x => ((ContinuousLinearMap.smulRightL ℝ Space F) (((-2 * a) • innerSL ℝ) x)) (T x)) x) x‖ ≤ C
    --> x : Space
    --> ⊢ … = ‖x‖ ^ k * ‖iteratedFDeriv ℝ n (fun x => ga a x • (fderiv ℝ T + fun x => ((ContinuousLinearMap.smulRightL ℝ Space F) (((-2 * a) • innerSL ℝ) x)) (T x)) x) x‖
    rw [← norm_iteratedFDeriv_fderiv]; congr 3; ext1 y
    --> y : Space  ⊢ fderiv ℝ (fun x => ga a x • T x) y = ga a y • … y
    rw [((ga_der a y).fun_smul (h.1.differentiable (by simp) y).hasFDerivAt).fderiv]
    --> ⊢ ga a y • fderiv ℝ T y + (ga a y • (-2 * a) • (innerSL ℝ) y).smulRight (T y) = …
    ext v; change ga a y • fderiv ℝ T y v + (ga a y * (-2 * a * ⟪y, v⟫)) • T y = ga a y • (fderiv ℝ T y v + (-2 * a * ⟪y, v⟫) • T y)
    --> v : Space
    module
lemma sch_ga {a} (ha : 0 < a) : Sch fun x => ga a x :=
  ⟨⟨fun x => ga a x • (1 : ℂ), ((contDiff_const.mul (contDiff_norm_sq ℝ)).exp).smul contDiff_const,
    fun k n => ga_dec ha k n _ _ (.const _)⟩, funext fun x => mul_one (ga a x : ℂ)⟩
def gz (a : ℝ) : ℝ := √(π / a) ^ 3
lemma gz_eq {a} (ha : 0 < a) : gz a = (π / a) ^ (3 / 2 : ℝ) := by
  rw [gz, sqrt_eq_rpow, ← rpow_mul_natCast (by positivity)]; norm_num
lemma gz_pos {a} (ha : 0 < a) : 0 < gz a := by unfold gz; positivity
lemma int_ga {a} (ha : 0 < a) : ∫ x, ga a x = gz a := by
  simpa [ga, gz_eq ha] using GaussianFourier.integral_rexp_neg_mul_sq_norm (V := Space) ha
lemma ft_ga {a} (ha : 0 < a) (x) : ft (fun k => ga a k) x = (gz a * ga (π ^ 2 / a) x : ℝ) := by
  have := fourier_gaussian_innerProductSpace (b := a) (by simpa) x
  --> this : 𝓕 (fun v => Complex.exp (-↑a * ↑‖v‖ ^ 2)) x = (↑π / ↑a) ^ (↑(Module.finrank ℝ Space) / 2) * Complex.exp (-↑π ^ 2 * ↑‖x‖ ^ 2 / ↑a)
  rw [ft_eq, gz_eq ha, Complex.ofReal_mul, Complex.ofReal_cpow (by positivity)]
  --> ⊢ 𝓕 (fun k => ↑(ga a k)) x = ↑(π / a) ^ ↑(3 / 2) * ↑(ga (π ^ 2 / a) x)
  simp only [ga]; push_cast; rw [this]; congr 2; simp; /-> ⊢ -↑π ^ 2 * ↑‖x‖ ^ 2 / ↑a = -(↑π ^ 2 / ↑a) * ↑‖x‖ ^ 2 -/ ring
lemma sch_pg {a} (ha : 0 < a) {p : Space → ℝ} (hp : TG p) : Sch fun x => (p x * ga a x : ℝ) := by
  push_cast; /-> ⊢ Sch fun x => ↑(p x) * ↑(ga a x) -/ exact (sch_ga ha).mul (by fun_prop)
lemma int_pg {a} (ha : 0 < a) {p : Space → ℝ} (hp : TG p) : Integrable fun x => p x * ga a x :=
  (sch_pg ha hp).int.re
lemma ga_int {a} (ha : 0 < a) : Integrable (ga a) := (sch_ga ha).int.re

lemma polar (H : Space → ℝ) (d : ℕ) (h : ∀ r : ℝ, 0 < r → ∀ x, H (r • x) = r ^ d * H x) :
    ∃ S, ∀ u : ℝ → ℝ, ∫ x, H x * u ‖x‖ = S * ∫ r in Set.Ioi 0, r ^ (d + 2) * u r := by
  refine ⟨∫ e, H e ∂(volume : Measure Space).toSphere, fun u => ?_⟩
  --> u : ℝ → ℝ  ⊢ ∫ (x : Space), H x * u ‖x‖ = (∫ (e : ↑(Metric.sphere 0 1)), H ↑e ∂volume.toSphere) * …
  calc _ = ∫ x : ({(0)}ᶜ : Set Space), H x * u ‖x.1‖ ∂(volume.comap Subtype.val) := by
        rw [integral_subtype_comap (measurableSet_singleton _).compl fun x => H x * u ‖x‖, restrict_compl_singleton]
    _ = ∫ x, H x.1 * (x.2.1 ^ d * u x.2) ∂(volume : Measure Space).toSphere.prod (.volumeIoiPow (Module.finrank ℝ Space - 1)) := by
        rw [← (volume : Measure Space).measurePreserving_homeomorphUnitSphereProd.integral_comp (Homeomorph.measurableEmbedding _)]
        --> ⊢ … = ∫ (x : ↑{0}ᶜ), H ↑((homeomorphUnitSphereProd Space) x).1 * (↑((homeomorphUnitSphereProd Space) x).2 ^ d * u ↑((homeomorphUnitSphereProd Space) x).2) ∂Measure.comap Subtype.val volume
        congr 1; ext x
        --> x : ↑{0}ᶜ  ⊢ H ↑x * u ‖↑x‖ = …
        have : 0 < ‖x.1‖ := norm_pos_iff.2 x.2
        simp [h _ (inv_pos.2 this)]; /-> ⊢ H ↑x * u ‖↑x‖ = (‖↑x‖ ^ d)⁻¹ * H ↑x * (‖↑x‖ ^ d * u ‖↑x‖) -/ field_simp
    _ = _ := by
      rw [integral_prod_mul (fun e : Metric.sphere (0 : Space) 1 => H e) fun r : Set.Ioi (0 : ℝ) => r.1 ^ d * u r]; congr 1
      --> ⊢ ∫ (y : ↑(Set.Ioi 0)), ↑y ^ d * u ↑y ∂Measure.volumeIoiPow (Module.finrank ℝ Space - 1) = …
      simp only [Measure.volumeIoiPow, ENNReal.ofReal, finrank_euclideanSpace_fin]
      --> ⊢ (∫ (y : ↑(Set.Ioi 0)), ↑y ^ d * u ↑y ∂(Measure.comap Subtype.val volume).withDensity fun r => ↑(↑r ^ (3 - 1)).toNNReal) = …
      rw [integral_withDensity_eq_integral_smul (by fun_prop), integral_subtype_comap measurableSet_Ioi
          fun a => Real.toNNReal (a ^ (3 - 1)) • (a ^ d * u a)]
      --> ⊢ ∫ (x : ℝ) in Set.Ioi 0, (x ^ (3 - 1)).toNNReal • (x ^ d * u x) ∂volume = …
      congr 1; ext r; rw [NNReal.smul_def, Real.coe_toNNReal _ (sq_nonneg r)]; /-> r : ℝ  ⊢ r ^ 2 • (r ^ d * u r) = r ^ (d + 2) * u r -/ ring
lemma vol_ball {r} (h : 0 ≤ r) : volume.real (Metric.closedBall (0 : Space) r) = 4 * π / 3 * r ^ 3 := by
  have : 0 ≤ π * 4 / 3 := by positivity
  simp [Measure.real, h, this]; /-> ⊢ r ^ 3 * (π * 4 / 3) = 4 * π / 3 * r ^ 3 -/ ring
lemma radial (u : ℝ → ℝ) : ∫ x : Space, u ‖x‖ = 4 * π * ∫ r in Set.Ioi 0, r ^ 2 * u r := by
  have : 0 ≤ π * 4 / 3 := by positivity
  simp [integral_fun_norm_addHaar, Measure.real, this]; ring

lemma urysohn {K : Set Space} (hK : IsCompact K) {δ : ℝ} (hδ : 0 < δ) : ∃ f : Space → ℝ, ∃ B : Set Space, ∃ ε > 0,
    Sch (fun x => f x) ∧ (∀ x, 0 ≤ f x ∧ f x ≤ 1) ∧ (∀ x ∈ K, f x = 1) ∧ IsCompact B ∧
    volume.real B ≤ volume.real K + δ ∧ ∀ x z, z ∉ B → ‖x - z‖ ≤ ε → f x = 0 := by
  have := (ENNReal.tendsto_toReal hK.measure_ne_top).comp (tendsto_measure_cthickening_of_isCompact (μ := volume) hK)
  --> this : Tendsto (ENNReal.toReal ∘ fun r => volume (Metric.cthickening r K)) (𝓝 0) (𝓝 (volume K).toReal)
  obtain ⟨ε, h0, h⟩ := (this.eventually_le_const (lt_add_of_pos_right _ hδ)).exists_gt
  --> ε : ℝ;  h0 : 0 < ε
  --> h : (ENNReal.toReal ∘ fun r => volume (Metric.cthickening r K)) ε ≤ (volume K).toReal + δ
  obtain ⟨f, f0, f1, f2⟩ := exists_contMDiffMap_zero_one_of_isClosed (n := ⊤) (modelWithCornersSelf ℝ Space)
    Metric.isOpen_thickening.isClosed_compl hK.isClosed
    (Set.disjoint_compl_left_iff_subset.2 (Metric.self_subset_thickening (half_pos h0) K))
  --> f : ContMDiffMap (modelWithCornersSelf ℝ Space) (modelWithCornersSelf ℝ ℝ) Space ℝ ↑⊤
  --> f0 : Set.EqOn (⇑f) 0 (Metric.thickening (ε / 2) K)ᶜ;  f1 : Set.EqOn (⇑f) 1 K
  --> f2 : ∀ (x : Space), f x ∈ Set.Icc 0 1
  have key : ∀ x z, z ∉ Metric.cthickening ε K → ‖x - z‖ ≤ ε / 2 → f x = 0 := fun x z hz hx => f0 fun h => hz <| by
    --> x z : Space;  hz : z ∉ Metric.cthickening ε K;  hx : ‖x - z‖ ≤ ε / 2
    --> h : x ∈ Metric.thickening (ε / 2) K  ⊢ z ∈ Metric.cthickening ε K
    obtain ⟨y, hy, h⟩ := Metric.mem_thickening_iff.1 h
    --> y : Space;  hy : y ∈ K;  h : dist x y < ε / 2
    exact Metric.mem_cthickening_of_dist_le _ y _ _ hy (by linarith [dist_triangle_left z y x, dist_eq_norm x z])
  refine ⟨f, _, _, half_pos h0, .of_cs (.intro (hK.cthickening (r := ε)) fun x hx => ?_) (cd_ofReal.comp f.2.contDiff), f2, f1, hK.cthickening, h, key⟩
  --> x : Space;  hx : x ∉ Metric.cthickening ε K  ⊢ ↑(f x) = 0
  simp [key x x hx (by simp; /-> ⊢ 0 ≤ ε / 2 -/ positivity)]

def erf (x : ℝ) : ℝ := … (left out)
lemma erf_der (x) : HasDerivAt erf (2 / √π * rexp (-x ^ 2)) x :=
  ((by fun_prop : Continuous fun t : ℝ => rexp (-t ^ 2)).integral_hasStrictDerivAt 0 x).hasDerivAt.const_mul _
@[fun_prop] lemma erf_cont : Continuous erf := continuous_iff_continuousAt.2 fun x => (erf_der x).continuousAt
@[simp] lemma erf_zero : erf 0 = 0 := by simp [erf]
lemma erf_mono : Monotone erf := monotone_of_hasDerivAt_nonneg erf_der fun x => by dsimp; positivity
lemma erf_lim : Tendsto erf atTop (𝓝 1) := by
  have := (intervalIntegral_tendsto_integral_Ioi 0 (integrable_exp_neg_mul_sq one_pos).integrableOn tendsto_id).const_mul (2 / √π)
  rw [integral_gaussian_Ioi, div_one, show 2 / √π * (√π / 2) = 1 by field_simp] at this
  unfold erf; simpa using this
lemma erf_le (x) : erf x ≤ 1 := erf_mono.ge_of_tendsto erf_lim x
lemma erf_nn {x} (h : 0 ≤ x) : 0 ≤ erf x := erf_zero ▸ erf_mono h
lemma pg_lim (n : ℕ) {a : ℝ} (h : 0 < a) : Tendsto (fun x : ℝ => x ^ n * rexp (-a * x ^ 2)) atTop (𝓝 0) := by
  rw [tendsto_zero_iff_norm_tendsto_zero]
  --> ⊢ Tendsto (fun x => ‖x ^ n * rexp (-a * x ^ 2)‖) atTop (𝓝 0)
  simpa using (tendsto_rpow_abs_mul_exp_neg_mul_sq_cocompact h n).mono_left atTop_le_cocompact
lemma ftc_Ioi {g g' : ℝ → ℝ} {a l} (h : ∀ x, a ≤ x → HasDerivAt g (g' x) x) (h0 : ∀ x, a < x → 0 ≤ g' x)
    (hl : Tendsto g atTop (𝓝 l)) : IntegrableOn g' (Set.Ioi a) ∧ ∫ x in Set.Ioi a, g' x = l - g a :=
  ⟨integrableOn_Ioi_deriv_of_nonneg' h h0 hl, integral_Ioi_of_hasDerivAt_of_nonneg' h h0 hl⟩
lemma g1_der (x : ℝ) : HasDerivAt (fun x => rexp (-x ^ 2)) (-2 * x * rexp (-x ^ 2)) x :=
  (hasDerivAt_pow 2 x).fun_neg.exp.congr_deriv (by norm_num; ring)
lemma erfc_le {x} (h : 1 ≤ x) : 1 - erf x ≤ rexp (-x ^ 2) := …  -- left out, as it's proved elsewhere
lemma int_erfc {c : ℝ} (hc : 0 < c) : ∫ x : Space, (1 - erf (‖x‖ / c)) / ‖x‖ = π * c ^ 2 := by
  have l : Tendsto (fun t => t ^ 2 * (1 - erf t)) atTop (𝓝 0) :=
    squeeze_zero' (.of_forall fun t => mul_nonneg (sq_nonneg _) (sub_nonneg.2 (erf_le t)))
      ((eventually_ge_atTop 1).mono fun t h => by grw [erfc_le h]; simp) (pg_lim 2 one_pos)
  have := (ftc_Ioi (a := 0) (g' := fun t => 4 * (t * (1 - erf t))) (fun t _ =>
    (((((hasDerivAt_pow 2 t).fun_mul ((erf_der t).const_sub 1)).const_mul 2).fun_add (erf_der t)).fun_sub
    (((hasDerivAt_id' t).fun_mul (g1_der t)).const_mul (2 / √π))).congr_deriv (by norm_num; /-> t : ℝ;  x✝ : 0 ≤ t  ⊢ 2 * (2 * t * (1 - erf t) + -(t ^ 2 * (2 / √π * rexp (-t ^ 2)))) + 2 / √π * rexp (-t ^ 2) - 2 / √π * (rexp (-t ^ 2) + -(t * (2 * t * rexp (-t ^ 2)))) = 4 * (t * (1 - erf t)) -/ ring))
    (fun t h => by nlinarith [erf_le t]) (((l.const_mul 2).add erf_lim).sub (.const_mul _ (by simpa using pg_lim 1 one_pos)))).2
  --> this : ∫ (x : ℝ) in Set.Ioi 0, 4 * (x * (1 - erf x)) = 2 * 0 + 1 - 2 / √π * 0 - (2 * (0 ^ 2 * (1 - erf 0)) + erf 0 - 2 / √π * (0 * rexp (-0 ^ 2)))
  have h2 := integral_comp_mul_left_Ioi (fun t => 4 * (t * (1 - erf t))) 0 (inv_pos.2 hc)
  --> h2 : ∫ (x : ℝ) in Set.Ioi 0, 4 * (c⁻¹ * x * (1 - erf (c⁻¹ * x))) = c⁻¹⁻¹ • ∫ (x : ℝ) in Set.Ioi (c⁻¹ * 0), 4 * (x * (1 - erf x))
  simp only [mul_zero, this] at h2
  --> h2 : … = c⁻¹⁻¹ • (0 + 1 - 0 - (2 * (0 ^ 2 * (1 - erf 0)) + erf 0 - 2 / √π * (0 * rexp (-0 ^ 2))))
  rw [radial fun r => (1 - erf (r / c)) / r, show π * c ^ 2 = π * c * c by ring]
  --> ⊢ 4 * π * ∫ (r : ℝ) in Set.Ioi 0, r ^ 2 * ((1 - erf (r / c)) / r) = π * c * c
  conv_rhs => arg 2; rw [← show _ = c from h2.trans (by simp)]
  --> ⊢ … = π * c * ∫ (x : ℝ) in Set.Ioi 0, 4 * (c⁻¹ * x * (1 - erf (c⁻¹ * x)))
  simp only [← integral_const_mul]
  --> ⊢ ∫ (a : ℝ) in Set.Ioi 0, 4 * π * (a ^ 2 * ((1 - erf (a / c)) / a)) = ∫ (a : ℝ) in Set.Ioi 0, π * c * (4 * (c⁻¹ * a * (1 - erf (c⁻¹ * a))))
  refine setIntegral_congr_fun measurableSet_Ioi fun r (h : 0 < r) => ?_
  --> r : ℝ;  h : 0 < r
  --> ⊢ 4 * π * (r ^ 2 * ((1 - erf (r / c)) / r)) = π * c * (4 * (c⁻¹ * r * (1 - erf (c⁻¹ * r))))
  field_simp

def mm (c : ℝ) (k : Space) : ℝ := ga (π ^ 2 * c ^ 2) k / (π * ‖k‖ ^ 2)
lemma mm_nn (c k) : 0 ≤ mm c k := by unfold mm ga; /-> ⊢ 0 ≤ rexp (-(π ^ 2 * c ^ 2) * ‖k‖ ^ 2) / (π * ‖k‖ ^ 2) -/ positivity
@[fun_prop] lemma mm_meas (c) : Measurable (mm c) := by unfold mm; /-> ⊢ Measurable fun k => ga (π ^ 2 * c ^ 2) k / (π * ‖k‖ ^ 2) -/ fun_prop
lemma int_mm {c} (hc : 0 < c) : ∫ k, mm c k = 2 / √π / c := by
  refine (radial fun r => rexp (-(π ^ 2 * c ^ 2) * r ^ 2) / (π * r ^ 2)).trans ?_
  --> ⊢ 4 * π * ∫ (r : ℝ) in Set.Ioi 0, r ^ 2 * (rexp (-(π ^ 2 * c ^ 2) * r ^ 2) / (π * r ^ 2)) = 2 / √π / c
  rw [setIntegral_congr_fun (g := fun r => rexp (-(π ^ 2 * c ^ 2) * r ^ 2) / π) measurableSet_Ioi fun r (h : 0 < r) => by field_simp,
    integral_div, integral_gaussian_Ioi, sqrt_div pi_pos.le, ← mul_pow, sqrt_sq (by positivity)]
  --> ⊢ 4 * π * (√π / (π * c) / 2 / π) = 2 / √π / c
  field_simp; rw [sq_sqrt pi_pos.le]; /-> ⊢ 4 * π = π * 2 ^ 2 -/ ring
lemma mm_int {c} (hc : 0 < c) : Integrable (mm c) := .of_integral_ne_zero (by rw [int_mm hc]; /-> ⊢ 2 / √π / c ≠ 0 -/ positivity)
lemma ft_mm {c} (hc : 0 < c) {x : Space} (hx : x ≠ 0) : ft (fun k => mm c k) x = (erf (‖x‖ / c) / ‖x‖ : ℝ) := by
  have hx := norm_pos_iff.2 hx
  --> hx : 0 < ‖x‖
  have nn : ∀ k s, c < s → 0 ≤ 2 * π * s * ga (π ^ 2 * s ^ 2) k := fun k s h => by have := hc.trans h; unfold ga; /-> k : Space;  s : ℝ;  h : c < s;  this : 0 < s  ⊢ 0 ≤ 2 * π * s * rexp (-(π ^ 2 * s ^ 2) * ‖k‖ ^ 2) -/ positivity
  have h1 : ∀ᵐ k : Space, IntegrableOn (fun s => 2 * π * s * ga (π ^ 2 * s ^ 2) k) (Set.Ioi c) ∧
      ∫ s in Set.Ioi c, 2 * π * s * ga (π ^ 2 * s ^ 2) k = 0 - -mm c k := by
    filter_upwards [volume.ae_ne 0] with k hk
    --> k : Space;  hk : k ≠ 0
    have hk := norm_pos_iff.2 hk
    --> hk : 0 < ‖k‖
    refine ftc_Ioi (g := fun s => -mm s k) (fun s _ => ?_) (nn k) ?_
    --> s : ℝ;  x✝ : c ≤ s  ⊢ HasDerivAt (fun s => -mm s k) (2 * π * s * ga (π ^ 2 * s ^ 2) k) s
    · exact ((((hasDerivAt_pow 2 s).const_mul (π ^ 2)).fun_neg.mul_const (‖k‖ ^ 2)).exp.div_const (π * ‖k‖ ^ 2)).fun_neg.congr_deriv (by norm_num [ga]; /-> ⊢ -(-(rexp (-(π ^ 2 * s ^ 2 * ‖k‖ ^ 2)) * (π ^ 2 * (2 * s) * ‖k‖ ^ 2)) / (π * ‖k‖ ^ 2)) = 2 * π * s * rexp (-(π ^ 2 * s ^ 2 * ‖k‖ ^ 2)) -/ field_simp)
    --> ⊢ Tendsto (fun s => -mm s k) atTop (𝓝 0)
    · convert ((pg_lim 0 (a := π ^ 2 * ‖k‖ ^ 2) (by positivity)).div_const (π * ‖k‖ ^ 2)).neg using 2
      --> ⊢ -mm x✝ k = -(x✝ ^ 0 * rexp (-(π ^ 2 * ‖k‖ ^ 2) * x✝ ^ 2) / (π * ‖k‖ ^ 2))
      unfold mm ga; ring_nf; /-> ⊢ 0 = -(0 / (π * ‖k‖ ^ 2)) -/ simp
  have h2 : Integrable (fun p : Space × ℝ => 2 * π * p.2 * ga (π ^ 2 * p.2 ^ 2) p.1) (volume.prod (volume.restrict (Set.Ioi c))) := by
    refine (integrable_prod_iff (by unfold ga; fun_prop)).2 ⟨h1.mono fun _ h => h.1, (mm_int hc).congr (h1.mono fun k h => ?_)⟩
    --> k : Space
    --> h : IntegrableOn (fun s => 2 * π * s * ga (π ^ 2 * s ^ 2) k) (Set.Ioi c) volume ∧ ∫ (s : ℝ) in Set.Ioi c, 2 * π * s * ga (π ^ 2 * s ^ 2) k = 0 - -mm c k
    --> ⊢ mm c k = (fun x => ∫ (y : ℝ) in Set.Ioi c, ‖2 * π * (x, y).2 * ga (π ^ 2 * (x, y).2 ^ 2) (x, y).1‖) k
    simp only; rw [setIntegral_congr_fun measurableSet_Ioi fun s h => norm_of_nonneg (nn k s h), h.2]; /-> ⊢ mm c k = 0 - -mm c k -/ ring
  have h3 := (ftc_Ioi (a := c) (l := 0) (g := fun s => -(erf (‖x‖ / s) / ‖x‖)) (g' := fun s => 2 * π * s * (gz (π ^ 2 * s ^ 2) * ga (π ^ 2 / (π ^ 2 * s ^ 2)) x))
    (fun s h => by
      --> s : ℝ;  h : c ≤ s
      --> ⊢ HasDerivAt (fun s => -(erf (‖x‖ / s) / ‖x‖)) (2 * π * s * (gz (π ^ 2 * s ^ 2) * ga (π ^ 2 / (π ^ 2 * s ^ 2)) x)) s
      have h := hc.trans_le h
      --> h : 0 < s
      refine (((erf_der _).comp s ((hasDerivAt_const s ‖x‖).fun_div (hasDerivAt_id' s) h.ne')).div_const ‖x‖).fun_neg.congr_deriv ?_
      --> ⊢ -(2 / √π * rexp (-(‖x‖ / s) ^ 2) * ((0 * s - ‖x‖ * 1) / s ^ 2) / ‖x‖) = 2 * π * s * …
      rw [gz, sqrt_div pi_pos.le, ← mul_pow, sqrt_sq (by positivity), ga]; field_simp
      --> ⊢ -((s * 0 - ‖x‖) * π ^ 2) = √π ^ 4 * ‖x‖
      rw [show √π ^ 4 = (√π ^ 2) ^ 2 by ring, sq_sqrt pi_pos.le]; /-> ⊢ -((s * 0 - ‖x‖) * π ^ 2) = π ^ 2 * ‖x‖ -/ ring)
    (fun s h => by have := hc.trans h; unfold gz ga; /-> s : ℝ;  h : c < s;  this : 0 < s  ⊢ 0 ≤ 2 * π * s * (√(π / (π ^ 2 * s ^ 2)) ^ 3 * rexp (-(π ^ 2 / (π ^ 2 * s ^ 2)) * ‖x‖ ^ 2)) -/ positivity)
    (by simpa using (((erf_cont.tendsto 0).comp (tendsto_id.const_div_atTop ‖x‖)).div_const ‖x‖).neg)).2
  --> h3 : ∫ (x_1 : ℝ) in Set.Ioi c, 2 * π * x_1 * (gz (π ^ 2 * x_1 ^ 2) * ga (π ^ 2 / (π ^ 2 * x_1 ^ 2)) x) = 0 - -(erf (‖x‖ / c) / ‖x‖)
  calc _ = ∫ k, ∫ s in Set.Ioi c, ee (-⟪k, x⟫) * (2 * π * s * ga (π ^ 2 * s ^ 2) k : ℝ) :=
        integral_congr_ae (h1.mono fun k h => by simp only; rw [integral_const_mul, integral_complex_ofReal, h.2]; /-> k : Space;  h : IntegrableOn (fun s => 2 * π * s * ga (π ^ 2 * s ^ 2) k) (Set.Ioi c) volume ∧ ∫ (s : ℝ) in Set.Ioi c, 2 * π * s * ga (π ^ 2 * s ^ 2) k = 0 - -mm c k  ⊢ ee (-⟪k, x⟫) * ↑(mm c k) = ee (-⟪k, x⟫) * ↑(0 - -mm c k) -/ simp)
    _ = _ := by
      rw [zero_sub, neg_neg] at h3
      --> h3 : … = erf (‖x‖ / c) / ‖x‖
      rw [integral_integral_swap (by exact int_ee h2.ofReal), ← h3, ← integral_complex_ofReal]
      --> ⊢ ∫ (y : ℝ) in Set.Ioi c, ∫ (x_1 : Space), ee (-⟪x_1, x⟫) * ↑(2 * π * y * ga (π ^ 2 * y ^ 2) x_1) = ∫ (x_1 : ℝ) in Set.Ioi c, ↑(2 * π * x_1 * (gz (π ^ 2 * x_1 ^ 2) * ga (π ^ 2 / (π ^ 2 * x_1 ^ 2)) x))
      refine setIntegral_congr_fun measurableSet_Ioi fun s h => ?_
      --> s : ℝ;  h : s ∈ Set.Ioi c
      --> ⊢ ∫ (x_1 : Space), ee (-⟪x_1, x⟫) * ↑(2 * π * s * ga (π ^ 2 * s ^ 2) x_1) = ↑(2 * π * s * (gz (π ^ 2 * s ^ 2) * ga (π ^ 2 / (π ^ 2 * s ^ 2)) x))
      have := hc.trans h
      --> this : 0 < s
      rw [Complex.ofReal_mul, ← ft_ga (by positivity), ft, ← integral_const_mul]
      --> ⊢ … = ∫ (a : Space), ↑(2 * π * s) * (ee (-⟪a, x⟫) * ↑(ga (π ^ 2 * s ^ 2) a))
      congr! 2; push_cast; /-> ⊢ ee (-⟪x✝, x⟫) * (2 * ↑π * ↑s * ↑(ga (π ^ 2 * s ^ 2) x✝)) = 2 * ↑π * ↑s * (ee (-⟪x✝, x⟫) * ↑(ga (π ^ 2 * s ^ 2) x✝)) -/ ring

lemma int_inv {K : Set Space} (hK : IsCompact K) : IntegrableOn (fun x : Space => 1 / ‖x‖) K := by
  have := (mm_int one_pos).integrableOn.mul_continuousOn (g' := fun x => π * ‖x‖ * ga (-π ^ 2) x) (by fun_prop) hK
  --> this : IntegrableOn (fun x => mm 1 x * (π * ‖x‖ * ga (-π ^ 2) x)) K volume
  refine this.congr (.of_forall fun x => ?_)
  --> x : Space  ⊢ (fun x => mm 1 x * (π * ‖x‖ * ga (-π ^ 2) x)) x = (fun x => 1 / ‖x‖) x
  by_cases h : ‖x‖ = 0
  --> h : ‖x‖ = 0
  · simp [h]
  --> h : ¬‖x‖ = 0
  simp only [mm, ga, neg_mul, exp_neg]; /-> ⊢ (rexp (π ^ 2 * 1 ^ 2 * ‖x‖ ^ 2))⁻¹ / (π * ‖x‖ ^ 2) * (π * ‖x‖ * (rexp (π ^ 2 * ‖x‖ ^ 2))⁻¹⁻¹) = 1 / ‖x‖ -/ field_simp
lemma int_inv' {K : Set Space} (hK : IsCompact K) (y) : IntegrableOn (fun x : Space => 1 / ‖y - x‖) K :=
  (((Measure.measurePreserving_sub_left volume y).integrableOn_comp_preimage (measurableEmbedding_subLeft y)).2
    (int_inv (hK.image (f := (y - ·)) (by fun_prop)))).mono_set (Set.subset_preimage_image _ _)
lemma shear {ι} [Fintype ι] {i j : ι} (h : i ≠ j) : ∃ T : (ι → Space) ≃L[ℝ] (ι → Space), ∀ x, T x i - T x j = x i := by
  classical
  refine ⟨LinearEquiv.toContinuousLinearEquiv ⟨LinearMap.id + LinearMap.single ℝ (fun _ => Space) i ∘ₗ LinearMap.proj j,
    fun x => x - Pi.single i (x j), fun x => ?_, fun x => ?_⟩, fun x => ?_⟩ <;> simp [h.symm]
instance {ι} [Fintype ι] : (volume : Measure (ι → Space)).IsAddHaarMeasure := Measure.pi.isAddHaarMeasure _
lemma pair_ne {ι} [Fintype ι] : ∀ᵐ x : ι → Space, ∀ i j, i ≠ j → x i - x j ≠ 0 := by
  simp only [ae_all_iff]; intro i j h
  --> i j : ι;  h : i ≠ j  ⊢ ∀ᵐ (a : ι → Space), a i - a j ≠ 0
  obtain ⟨T, hT⟩ := shear h
  --> T : (ι → Space) ≃L[ℝ] ι → Space;  hT : ∀ (x : ι → Space), T x i - T x j = x i
  have := Measure.absolutelyContinuous_isAddHaarMeasure (volume : Measure (ι → Space)) (volume.map T)
  --> this : volume ≪ Measure.map (⇑T) volume
  refine this.ae_le (T.toHomeomorph.measurableEmbedding.ae_map_iff.2 ?_)
  --> ⊢ ∀ᵐ (x : ι → Space), T.toHomeomorph x i - T.toHomeomorph x j ≠ 0
  simpa [hT, volume_pi] using Measure.ae_eval_ne (fun _ : ι => (volume : Measure Space)) i 0
lemma pair_int {ι} [Fintype ι] {i j : ι} (h : i ≠ j) {f : (ι → Space) → ℝ} (hc : Continuous f) (hs : HasCompactSupport f) :
    Integrable fun x => 1 / ‖x i - x j‖ * f x := by
  obtain ⟨T, hT⟩ := shear h
  --> T : (ι → Space) ≃L[ℝ] ι → Space;  hT : ∀ (x : ι → Space), T x i - T x j = x i
  rw [Measure.isAddLeftInvariant_eq_smul (volume : Measure (ι → Space)) (volume.map T)]
  --> ⊢ Integrable (fun x => 1 / ‖x i - x j‖ * f x) (volume.addHaarScalarFactor (Measure.map (⇑T) volume) • Measure.map (⇑T) volume)
  refine .smul_measure_nnreal (T.toHomeomorph.measurableEmbedding.integrable_map_iff.2 ?_)
  --> ⊢ Integrable ((fun x => 1 / ‖x i - x j‖ * f x) ∘ ⇑T.toHomeomorph) volume
  have hs := hs.comp_homeomorph T.toHomeomorph
  --> hs : HasCompactSupport (f ∘ ⇑T.toHomeomorph)
  have hK := fun k => hs.isCompact.image (continuous_apply k)
  --> hK : ∀ (k : ι), IsCompact ((fun p => p k) '' tsupport (f ∘ ⇑T.toHomeomorph))
  have : IntegrableOn (fun x : ι → Space => 1 / ‖x i‖) (tsupport (f ∘ T)) := by
    refine .mono_set ?_ (Set.subset_pi_eval_image .univ _)
    --> ⊢ IntegrableOn (fun x => 1 / ‖x i‖) (Set.univ.pi fun i => Function.eval i '' tsupport (f ∘ ⇑T)) volume
    rw [IntegrableOn, volume_pi, Measure.restrict_pi_pi]
    --> ⊢ Integrable (fun x => 1 / ‖x i‖) (Measure.pi fun i => volume.restrict (Function.eval i '' tsupport (f ∘ ⇑T)))
    have _h (k) : IsFiniteMeasure (volume.restrict (Function.eval k '' tsupport (f ∘ T))) := isFiniteMeasure_restrict.2 (hK k).measure_ne_top
    exact integrable_comp_eval (ι := ι) (i := i) (X := fun _ => Space) (μ := fun k => volume.restrict (Function.eval k '' tsupport (f ∘ T))) (f := fun x : Space => 1 / ‖x‖) (int_inv (hK i))
  refine ((this.mul_continuousOn (hc.comp T.continuous).continuousOn hs).integrable_of_forall_notMem_eq_zero fun x hx => ?_).congr (.of_forall fun x => by simp [hT])
  --> x : ι → Space;  hx : x ∉ tsupport (f ∘ ⇑T)  ⊢ 1 / ‖x i‖ * (f ∘ ⇑T) x = 0
  rw [image_eq_zero_of_notMem_tsupport hx, mul_zero]

def sp : (Fin 3 → ℝ) → Space := WithLp.toLp 2
lemma int_sp {E} [NormedAddCommGroup E] [NormedSpace ℝ E] (f : Space → E) : ∫ x, f x = ∫ t, f (sp t) :=
  ((PiLp.volume_preserving_toLp _).integral_comp (MeasurableEquiv.toLp 2 _).measurableEmbedding f).symm
lemma int_sc {E} [NormedAddCommGroup E] [NormedSpace ℝ E] (f : Space → E) {c : ℝ} (h : 0 < c) : ∫ x, f x = c ^ 3 • ∫ x, f (c • x) := by
  simp [Measure.integral_comp_smul_of_nonneg volume f c (hR := h.le), h.ne']
def cube : Set Space := sp '' Set.Icc 0 1
lemma mem_cube (x) : x ∈ cube ↔ ∀ i, 0 ≤ x i ∧ x i ≤ 1 :=
  ⟨fun ⟨_, h, e⟩ i => e ▸ ⟨h.1 i, h.2 i⟩, fun h => ⟨x, ⟨fun i => (h i).1, fun i => (h i).2⟩, rfl⟩⟩
lemma cube_cpt : IsCompact cube := isCompact_Icc.image (by unfold sp; /-> ⊢ Continuous (WithLp.toLp 2) -/ fun_prop)
lemma cube_vol : volume cube = 1 := by
  rw [← (PiLp.volume_preserving_toLp _).measure_preimage cube_cpt.nullMeasurableSet, cube, sp,
    Set.preimage_image_eq _ (WithLp.toLp_injective 2)]; /-> ⊢ volume (Set.Icc 0 1) = 1 -/ simp [Real.volume_Icc_pi]
instance : IsProbabilityMeasure (volume.restrict cube) := ⟨by simp [cube_vol]⟩
lemma box_int {n : ℕ} (hn : 0 < n) (f : Space → ℝ) :
    ∫ t in Set.Icc (0 : Fin 3 → ℝ) (fun _ => n), f (∑ k, t k • edge k) = n ^ 3 * ∫ y in cube, f ((6.448 * n : ℝ) • y) := by
  have h : (0 : ℝ) < n := by positivity
  have := Measure.setIntegral_comp_smul_of_pos volume (fun y => f ((6.448 : ℝ) • y)) cube h
  --> this : ∫ (x : Space) in cube, f (6.448 • ↑n • x) = (↑n ^ Module.finrank ℝ Space)⁻¹ • ∫ (x : Space) in ↑n • cube, f (6.448 • x)
  simp only [mul_smul]
  --> ⊢ … = ↑n ^ 3 * ∫ (y : Space) in cube, f (6.448 • ↑n • y)
  rw [this, finrank_euclideanSpace_fin, smul_eq_mul, mul_inv_cancel_left₀ (by positivity),
    ← (PiLp.volume_preserving_toLp _).setIntegral_preimage_emb (MeasurableEquiv.toLp 2 _).measurableEmbedding]
  --> ⊢ … = ∫ (x : Fin 3 → ℝ) in WithLp.toLp 2 ⁻¹' (↑n • cube), f (6.448 • WithLp.toLp 2 x) ∂volume
  congr 2
  --> ⊢ (Set.Icc 0 fun x => ↑n) = WithLp.toLp 2 ⁻¹' (↑n • cube)
  · ext t; /-> t : Fin 3 → ℝ  ⊢ (t ∈ Set.Icc 0 fun x => ↑n) ↔ t ∈ WithLp.toLp 2 ⁻¹' (↑n • cube) -/ simp [Set.mem_smul_set_iff_inv_smul_mem₀ h.ne', mem_cube, Pi.le_def, forall_and, inv_mul_le_one₀ h, hn]
  --> ⊢ (fun t => f (∑ k, t k • edge k)) = fun x => f (6.448 • WithLp.toLp 2 x)
  · ext t; congr 1; ext i; /-> t : Fin 3 → ℝ;  i : Fin 3  ⊢ (∑ k, t k • edge k).ofLp i = (6.448 • WithLp.toLp 2 t).ofLp i -/ fin_cases i <;> simp [edge, Fin.sum_univ_three, mul_comm]
lemma icg {α E} [MeasurableSpace α] {μ : Measure α} [NormedAddCommGroup E] [NormedSpace ℝ E] {f g : α → E} (h : ∀ x, f x = g x) :
    ∫ x, f x ∂μ = ∫ x, g x ∂μ := by simp only [h]
macro "bnd" : tactic => `(tactic| with_reducible first | refine sum_congr rfl fun _ _ => ?_ | refine prod_congr rfl fun _ _ => ?_ | refine funext fun _ => ?_ | refine icg fun _ => ?_)
macro "bring" : tactic => `(tactic| repeat' first | ring1 | bnd | with_reducible (first | rfl | refine congrArg _ ?_ | refine congrArg₂ _ ?_ ?_))
macro "ic" x:(colGt ident)* : tactic => `(tactic| ($[(refine icg fun $x => ?_; try beta_reduce)];*))

end J
end
end Base
section Fock
open MeasureTheory Real Finset Filter Topology ComplexConjugate FourierTransform SchwartzMap RealInnerProductSpace noncomputable section namespace J
instance : MeasureSpace Bool := ⟨.count⟩
instance : IsFiniteMeasure (volume : Measure Bool) := inferInstanceAs (IsFiniteMeasure .count)
lemma int_bool {E} [NormedAddCommGroup E] [NormedSpace ℝ E] [CompleteSpace E] (f : Bool → E) : ∫ b, f b = ∑ b, f b := integral_count f
abbrev XX := Bool × Space
abbrev Cf (n : ℕ) := Fin n → XX
instance : SigmaFinite (volume : Measure XX) := inferInstanceAs (SigmaFinite (Measure.prod _ _))
def sg {ι} [Fintype ι] [DecidableEq ι] (σ : Equiv.Perm ι) : ℝ := (σ.sign : ℤ)
section
variable {ι : Type} [Fintype ι] [DecidableEq ι] (σ τ : Equiv.Perm ι)
@[simp] lemma sg_mul : sg (σ * τ) = sg σ * sg τ := by simp [sg]
@[simp] lemma sg_sq : sg σ * sg σ = 1 := by simp [sg, ← Int.cast_mul]
@[simp] lemma sg_sqC : (sg σ * sg σ : ℂ) = 1 := mod_cast sg_sq σ
lemma int_perm {α E} [MeasureSpace α] [SigmaFinite (volume : Measure α)] [NormedAddCommGroup E] [NormedSpace ℝ E]
    (f : (ι → α) → E) : ∫ x, f (x ∘ σ) = ∫ x, f x :=
  (volume_measurePreserving_piCongrLeft (fun _ => α) σ).symm.integral_comp' f
lemma intg_perm {α E} [MeasureSpace α] [SigmaFinite (volume : Measure α)] [NormedAddCommGroup E]
    {f : (ι → α) → E} (h : Integrable f) : Integrable fun x => f (x ∘ σ) :=
  (volume_measurePreserving_piCongrLeft (fun _ => α) σ).symm.integrable_comp_of_integrable h
def alt {α} (f : (ι → α) → ℂ) (x : ι → α) : ℂ := ∑ σ : Equiv.Perm ι, sg σ * f (x ∘ σ)
lemma alt_perm {α} (f : (ι → α) → ℂ) (x) : alt f (x ∘ σ) = sg σ * alt f x := by
  simp only [alt, mul_sum]
  --> ⊢ ∑ σ_1, ↑(sg σ_1) * f ((x ∘ ⇑σ) ∘ ⇑σ_1) = ∑ i, ↑(sg σ) * (↑(sg i) * f (x ∘ ⇑i))
  exact Fintype.sum_equiv (.mulLeft σ) _ _ fun τ => by simp [← mul_assoc, Function.comp_assoc]
end
def VV (n : ℕ) : Submodule ℝ (Cf n → ℂ) where
  carrier := {f | Continuous f ∧ (∃ C, 0 ≤ C ∧ ∀ x, ‖f x‖ ≤ C * ∏ i, ww (x i).2) ∧ ∀ (σ : Equiv.Perm (Fin n)) x, f (x ∘ σ) = sg σ * f x}
  zero_mem' := ⟨continuous_const, ⟨0, by simp⟩, by simp⟩
  add_mem' := fun ⟨a, ⟨C, c, h⟩, b⟩ ⟨a', ⟨D, d, h'⟩, b'⟩ => ⟨a.add a', ⟨C + D, by positivity, fun x => by
    --> ⊢ ‖(a✝ + b✝) x‖ ≤ (C + D) * ∏ i, ww (x i).2
    grw [Pi.add_apply, norm_add_le, h, h', add_mul]⟩, by simp [b, b', mul_add]⟩
  smul_mem' := fun r f ⟨a, ⟨C, c, h⟩, b⟩ => ⟨a.const_smul r, ⟨‖r‖ * C, by positivity, fun x => by
    --> ⊢ ‖(r • f) x‖ ≤ ‖r‖ * C * ∏ i, ww (x i).2
    grw [Pi.smul_apply, norm_smul, h, mul_assoc]⟩, by simp [b, mul_left_comm]⟩
structure Orb where
  f : XX → ℂ
  c : Continuous f
  b : ∃ C, 0 ≤ C ∧ ∀ x, ‖f x‖ ≤ C * ww x.2
section
variable {n : ℕ}
lemma wX : Integrable fun x : XX => ww x.2 := ww_int.comp_snd _
lemma V_int (f : VV n) : Integrable f.1 :=
  let ⟨C, _, h⟩ := f.2.2.1
  ((Integrable.fintype_prod fun _ : Fin n => wX).const_mul C).mono' f.2.1.aestronglyMeasurable (.of_forall h)
lemma V_mul (f : VV n) {g : Cf n → ℂ} (hg : Integrable g) : Integrable fun x => conj (f.1 x) * g x := by
  obtain ⟨C, c, h⟩ := f.2.2.1
  --> C : ℝ;  c : 0 ≤ C;  h : ∀ (x : Cf n), ‖↑f x‖ ≤ C * ∏ i, ww (x i).2
  refine hg.bdd_mul (c := C) (int_conj (V_int f)).1 (.of_forall fun x => ?_)
  --> x : Cf n  ⊢ ‖(starRingEnd ℂ) (↑f x)‖ ≤ C
  grw [RCLike.norm_conj, h, prod_le_one (fun _ _ => (ww_pos _).le) fun _ _ => ww_le _, mul_one]
lemma Orb.int (o : Orb) : Integrable o.f :=
  let ⟨C, _, h⟩ := o.b
  (wX.const_mul C).mono' o.c.aestronglyMeasurable (.of_forall h)
lemma Orb.mul (o o' : Orb) : Integrable fun x => o.f x * conj (o'.f x) := by
  obtain ⟨C, c, h⟩ := o.b
  --> C : ℝ;  c : 0 ≤ C;  h : ∀ (x : XX), ‖o.f x‖ ≤ C * ww x.2
  exact (int_conj o'.int).bdd_mul (c := C) o.int.1 (.of_forall fun x => by grw [h, ww_le, mul_one])
lemma V_bdd (f : VV n) : ∃ C, ∀ x, ‖f.1 x‖ ≤ C := by
  obtain ⟨C, c, h⟩ := f.2.2.1
  --> C : ℝ;  c : 0 ≤ C;  h : ∀ (x : Cf n), ‖↑f x‖ ≤ C * ∏ i, ww (x i).2
  exact ⟨C, fun x => by grw [h, prod_le_one (fun _ _ => (ww_pos _).le) fun _ _ => ww_le _, mul_one]⟩
lemma an_int (o : Orb) (f : VV (n + 1)) (x : Cf n) : Integrable fun y => o.f y * f.1 (Fin.cons y x) :=
  let ⟨_, h⟩ := V_bdd f
  o.int.mul_bdd (f.2.1.comp (by fun_prop)).aestronglyMeasurable (.of_forall fun _ => h _)
open Equiv.Perm in
def an (o : Orb) : VV (n + 1) →ₗ[ℝ] VV n where
  toFun f := ⟨fun x => ∫ y, o.f y * f.1 (Fin.cons y x), by
    --> ⊢ (fun x => ∫ (y : XX), o.f y * ↑f (Fin.cons y x)) ∈ VV n
    have := f.2.1
    --> this : Continuous ↑f
    obtain ⟨C, c, h⟩ := f.2.2.1
    --> C : ℝ;  c : 0 ≤ C;  h : ∀ (x : Cf (n + 1)), ‖↑f x‖ ≤ C * ∏ i, ww (x i).2
    obtain ⟨D, d⟩ := V_bdd f
    --> D : ℝ;  d : ∀ (x : Cf (n + 1)), ‖↑f x‖ ≤ D
    refine ⟨continuous_of_dominated (fun x => (an_int o f x).1) (fun x => .of_forall fun y => by grw [norm_mul, d])
      (o.int.norm.mul_const D) (.of_forall fun y => by fun_prop), ⟨(∫ y, ‖o.f y‖) * C, by positivity, fun x => ?_⟩, fun σ x => ?_⟩
    --> x : Cf n
    --> ⊢ ‖(fun x => ∫ (y : XX), o.f y * ↑f (Fin.cons y x)) x‖ ≤ (∫ (y : XX), ‖o.f y‖) * C * ∏ i, ww (x i).2
    · rw [mul_assoc, ← integral_mul_const]
      --> ⊢ ‖(fun x => ∫ (y : XX), o.f y * ↑f (Fin.cons y x)) x‖ ≤ ∫ (a : XX), ‖o.f a‖ * (C * ∏ i, ww (x i).2)
      refine norm_integral_le_of_norm_le (o.int.norm.mul_const _) (.of_forall fun y => ?_)
      --> y : XX  ⊢ ‖o.f y * ↑f (Fin.cons y x)‖ ≤ ‖o.f y‖ * (C * ∏ i, ww (x i).2)
      have : 0 ≤ ∏ i, ww (x i).2 := prod_nonneg fun _ _ => (ww_pos _).le
      grw [norm_mul, h, Fin.prod_univ_succ]; simp only [Fin.cons_succ, Fin.cons_zero]; /-> ⊢ ‖o.f y‖ * (C * (ww y.2 * ∏ x_1, ww (x x_1).2)) ≤ ‖o.f y‖ * (C * ∏ x_1, ww (x x_1).2) -/ grw [ww_le y.2, one_mul]
    --> σ : Equiv.Perm (Fin n);  x : Fin n → XX
    --> ⊢ … (x ∘ ⇑σ) = ↑(sg σ) * (fun x => ∫ (y : XX), o.f y * ↑f (Fin.cons y x)) x
    · simp only [← integral_const_mul]; ic y
      --> y : XX  ⊢ o.f y * ↑f (Fin.cons y (x ∘ ⇑σ)) = ↑(sg σ) * (o.f y * ↑f (Fin.cons y x))
      rw [show Fin.cons y (x ∘ σ) = Fin.cons y x ∘ decomposeFin.symm (0, σ) from funext (Fin.cases (by simp) (by simp)), f.2.2.2]
      --> ⊢ o.f y * (↑(sg (decomposeFin.symm (0, σ))) * ↑f (Fin.cons y x)) = ↑(sg σ) * (o.f y * ↑f (Fin.cons y x))
      simp [sg, mul_left_comm]⟩
  map_add' f g := Subtype.ext <| funext fun x => by simp [mul_add, integral_add, an_int]
  map_smul' r f := Subtype.ext <| funext fun x => by simp [← integral_const_mul, mul_left_comm]
def tens (o : Orb) (f : VV n) (x : Cf (n + 1)) : ℂ := conj (o.f (x 0)) * f.1 fun i => x i.succ
def cr (o : Orb) : VV n →ₗ[ℝ] VV (n + 1) where
  toFun f := ⟨fun x => alt (tens o f) x / n.factorial, by
    --> ⊢ (fun x => alt (tens o f) x / ↑n.factorial) ∈ VV (n + 1)
    have := f.2.1
    --> this : Continuous ↑f
    have := o.c
    --> this : Continuous o.f
    obtain ⟨C, c, h⟩ := f.2.2.1
    --> C : ℝ;  c : 0 ≤ C;  h : ∀ (x : Cf n), ‖↑f x‖ ≤ C * ∏ i, ww (x i).2
    obtain ⟨D, d, k⟩ := o.b
    --> D : ℝ;  d : 0 ≤ D;  k : ∀ (x : XX), ‖o.f x‖ ≤ D * ww x.2
    refine ⟨by simp only [alt, tens, Function.comp]; fun_prop, ⟨(∑ σ : Equiv.Perm (Fin (n + 1)), ‖(sg σ : ℂ)‖ * (C * D)) / n.factorial, by positivity, fun x => ?_⟩, by simp [alt_perm, mul_div]⟩
    --> x : Cf (n + 1)
    --> ⊢ ‖(fun x => alt (tens o f) x / ↑n.factorial) x‖ ≤ (∑ σ, ‖↑(sg σ)‖ * (C * D)) / ↑n.factorial * ∏ i, ww (x i).2
    grw [norm_div, alt, norm_sum_le, div_mul_eq_mul_div, sum_mul, Complex.norm_natCast]; gcongr with σ
    --> σ : Equiv.Perm (Fin (n + 1));  a✝ : σ ∈ univ
    --> ⊢ ‖↑(sg σ) * tens o f (x ∘ ⇑σ)‖ ≤ ‖↑(sg σ)‖ * (C * D) * ∏ i, ww (x i).2
    have := ww_pos ((x ∘ σ) 0).2
    --> this : 0 < ww ((x ∘ ⇑σ) 0).2
    grw [tens, norm_mul, norm_mul, RCLike.norm_conj, k, h, ← Equiv.prod_comp σ, Fin.prod_univ_succ]; apply le_of_eq; dsimp; /-> ⊢ ‖↑(sg σ)‖ * (D * ww (x (σ 0)).2 * (C * ∏ i, ww (x (σ i.succ)).2)) = ‖↑(sg σ)‖ * (C * D) * (ww (x (σ 0)).2 * ∏ i, ww (x (σ i.succ)).2) -/ ring⟩
  map_add' f g := Subtype.ext <| funext fun x => by simp [alt, tens, mul_add, sum_add_distrib, add_div]
  map_smul' r f := Subtype.ext <| funext fun x => by simp [alt, tens, mul_div, mul_sum, mul_left_comm _ (r : ℂ)]
open Equiv.Perm in
lemma cr_eq (o) (f : VV n) (x) : (cr o f).1 x = ∑ p, sg (Equiv.swap 0 p) * tens o f (x ∘ Equiv.swap 0 p) := by
  refine div_eq_of_eq_mul (by simp [Nat.factorial_ne_zero]) ?_
  --> ⊢ alt (tens o f) x = (∑ p, ↑(sg (Equiv.swap 0 p)) * tens o f (x ∘ ⇑(Equiv.swap 0 p))) * ↑n.factorial
  rw [alt, ← decomposeFin.symm.sum_comp, Fintype.sum_prod_type, sum_mul]
  --> ⊢ ∑ x_1, ∑ y, ↑(sg (decomposeFin.symm (x_1, y))) * tens o f (x ∘ ⇑(decomposeFin.symm (x_1, y))) = ∑ i, ↑(sg (Equiv.swap 0 i)) * tens o f (x ∘ ⇑(Equiv.swap 0 i)) * ↑n.factorial
  refine sum_congr rfl fun p _ => ?_
  --> p : Fin n.succ;  x✝ : p ∈ univ
  --> ⊢ ∑ y, ↑(sg (decomposeFin.symm (p, y))) * tens o f (x ∘ ⇑(decomposeFin.symm (p, y))) = ↑(sg (Equiv.swap 0 p)) * tens o f (x ∘ ⇑(Equiv.swap 0 p)) * ↑n.factorial
  rw [sum_congr (g := fun _ => sg (Equiv.swap 0 p) * tens o f (x ∘ Equiv.swap 0 p)) rfl fun σ _ => ?_]
  --> ⊢ ∑ x_1, … = ↑(sg (Equiv.swap 0 p)) * tens o f (x ∘ ⇑(Equiv.swap 0 p)) * ↑n.factorial
  · simp [Fintype.card_perm, mul_comm]
  --> σ : Equiv.Perm (Fin n);  x✝ : σ ∈ univ
  --> ⊢ ↑(sg (decomposeFin.symm (p, σ))) * tens o f (x ∘ ⇑(decomposeFin.symm (p, σ))) = …
  have h := f.2.2.2 σ fun i => x (Equiv.swap 0 p i.succ)
  --> h : ↑f ((fun i => x ((Equiv.swap 0 p) i.succ)) ∘ ⇑σ) = ↑(sg σ) * ↑f fun i => x ((Equiv.swap 0 p) i.succ)
  have : sg (decomposeFin.symm (p, σ)) = sg (Equiv.swap 0 p) * sg σ := by simp [sg, eq_comm (a := p)]; /-> ⊢ ↑↑(if 0 = p then Equiv.Perm.sign σ else -Equiv.Perm.sign σ) = ↑↑(if 0 = p then 1 else -1) * ↑↑(Equiv.Perm.sign σ) -/ split_ifs <;> simp
  simp only [Function.comp_def] at h
  --> h : (↑f fun x_1 => x ((Equiv.swap 0 p) (σ x_1).succ)) = ↑(sg σ) * ↑f fun i => x ((Equiv.swap 0 p) i.succ)
  simp [tens, h, this]; /-> ⊢ ↑(sg (Equiv.swap 0 p)) * ↑(sg σ) * ((starRingEnd ℂ) (o.f (x p)) * (↑(sg σ) * ↑f fun i => x ((Equiv.swap 0 p) i.succ))) = ↑(sg (Equiv.swap 0 p)) * ((starRingEnd ℂ) (o.f (x p)) * ↑f fun i => x ((Equiv.swap 0 p) i.succ)) -/ rw [mul_left_comm _ (sg σ : ℂ), mul_assoc, ← mul_assoc (sg σ : ℂ), sg_sqC, one_mul]
lemma an_eq (o) (f : VV (n + 1)) (x) : (an o f).1 x = ∫ y, o.f y * f.1 (Fin.cons y x) := rfl
lemma an_cr (o o' : Orb) (f : VV (n + 1)) {r : ℝ} (h : ∫ x, o.f x * conj (o'.f x) = r) :
    an o (cr o' f) = r • f - cr o' (an o f) := by
  ext x
  --> x : Cf (n + 1)  ⊢ ↑((an o) ((cr o') f)) x = ↑(r • f - (cr o') ((an o) f)) x
  have this (y) : o.f y * (cr o' f).1 (Fin.cons y x) = o.f y * conj (o'.f y) * f.1 x - ∑ p, sg (Equiv.swap 0 p) *
      (conj (o'.f (x p)) * (o.f y * f.1 (Fin.cons y fun i => x (Equiv.swap 0 p i.succ)))) := by
    rw [cr_eq, Fin.sum_univ_succ, mul_add, mul_sum, sub_eq_add_neg, ← sum_neg_distrib]
    --> ⊢ o.f y * (↑(sg (Equiv.swap 0 0)) * tens o' f (Fin.cons y x ∘ ⇑(Equiv.swap 0 0))) + ∑ i, o.f y * (↑(sg (Equiv.swap 0 i.succ)) * tens o' f (Fin.cons y x ∘ ⇑(Equiv.swap 0 i.succ))) = … + ∑ x_1, -(↑(sg (Equiv.swap 0 x_1)) * ((starRingEnd ℂ) (o'.f (x x_1)) * (o.f y * ↑f (Fin.cons y fun i => x ((Equiv.swap 0 x_1) i.succ)))))
    refine congrArg₂ _ (by simp [tens, sg, mul_assoc]) (sum_congr rfl fun p _ => ?_)
    --> p : Fin (n + 1);  x✝ : p ∈ univ
    --> ⊢ o.f y * (↑(sg (Equiv.swap 0 p.succ)) * tens o' f (Fin.cons y x ∘ ⇑(Equiv.swap 0 p.succ))) = -(↑(sg (Equiv.swap 0 p)) * ((starRingEnd ℂ) (o'.f (x p)) * (o.f y * ↑f (Fin.cons y fun i => x ((Equiv.swap 0 p) i.succ)))))
    have e : (fun i : Fin (n + 1) => (Fin.cons y x ∘ Equiv.swap 0 p.succ) i.succ) = (Fin.cons y fun i => x (Equiv.swap 0 p i.succ)) ∘ Equiv.swap 0 p := by
      ext1 i
      --> i : Fin (n + 1)  ⊢ … = (… ∘ ⇑(Equiv.swap 0 p)) i
      by_cases h : i = p
      --> h : i = p
      · simp [h]
      --> h : ¬i = p
      obtain ⟨j, hj⟩ := Fin.eq_succ_of_ne_zero (i := Equiv.swap 0 p i) (by simpa [Equiv.swap_apply_eq_iff])
      --> j : Fin n;  hj : (Equiv.swap 0 p) i = j.succ
      simp only [Function.comp]; /-> ⊢ Fin.cons y x ((Equiv.swap 0 p.succ) i.succ) = Fin.cons y (fun i => x ((Equiv.swap 0 p) i.succ)) ((Equiv.swap 0 p) i) -/ rw [hj, Fin.cons_succ, ← hj, Equiv.swap_apply_of_ne_of_ne] <;> simp [h]
    rw [tens, e, f.2.2.2, show sg (Equiv.swap 0 p.succ) = -1 by simp [sg, (Fin.succ_ne_zero p).symm]]; simp; /-> ⊢ o.f y * ((starRingEnd ℂ) (o'.f (x p)) * (↑(sg (Equiv.swap 0 p)) * …)) = ↑(sg (Equiv.swap 0 p)) * ((starRingEnd ℂ) (o'.f (x p)) * (o.f y * ↑f (Fin.cons y fun i => x ((Equiv.swap 0 p) i.succ)))) -/ ring
  have I (p) := ((an_int o f fun i => x (Equiv.swap 0 p i.succ)).const_mul (conj (o'.f (x p)))).const_mul (sg (Equiv.swap 0 p) : ℂ)
  --> I : ∀ (p : Fin (n + 1)), Integrable (fun x_1 => ↑(sg (Equiv.swap 0 p)) * ((starRingEnd ℂ) (o'.f (x p)) * (o.f x_1 * ↑f (Fin.cons x_1 fun i => x ((Equiv.swap 0 p) i.succ))))) volume
  simp only [an_eq, this]
  --> ⊢ ∫ (y : XX), o.f y * (starRingEnd ℂ) (o'.f y) * ↑f x - ∑ p, ↑(sg (Equiv.swap 0 p)) * ((starRingEnd ℂ) (o'.f (x p)) * (o.f y * ↑f (Fin.cons y fun i => x ((Equiv.swap 0 p) i.succ)))) = ↑(r • f - (cr o') ((an o) f)) x
  rw [integral_sub ((o.mul o').mul_const _) (integrable_finsetSum _ fun p _ => I p), integral_finsetSum _ fun p _ => I p]
  --> ⊢ (∫ (a : XX), o.f a * (starRingEnd ℂ) (o'.f a) * ↑f x) - ∑ i, ∫ (a : XX), ↑(sg (Equiv.swap 0 i)) * ((starRingEnd ℂ) (o'.f (x i)) * (o.f a * ↑f (Fin.cons a fun i_1 => x ((Equiv.swap 0 i) i_1.succ)))) = ↑(r • f - (cr o') ((an o) f)) x
  simp [integral_mul_const, integral_const_mul, h, cr_eq, tens, an_eq]
lemma an_an (o o' : Orb) (f : VV (n + 2)) : an o (an o' f) = -an o' (an o f) := by
  ext x
  --> x : Cf n  ⊢ ↑((an o) ((an o') f)) x = ↑(-(an o') ((an o) f)) x
  obtain ⟨C, h⟩ := V_bdd f
  --> C : ℝ;  h : ∀ (x : Cf (n + 2)), ‖↑f x‖ ≤ C
  simp only [Submodule.coe_neg, Pi.neg_apply, an_eq, ← integral_const_mul, ← integral_neg, ← mul_assoc]
  --> ⊢ ∫ (y : XX) (a : XX), o.f y * o'.f a * ↑f (Fin.cons a (Fin.cons y x)) = ∫ (a : XX) (a_1 : XX), -(o'.f a * o.f a_1 * ↑f (Fin.cons a_1 (Fin.cons a x)))
  rw [integral_integral_swap ((o.int.mul_prod o'.int).mul_bdd (f.2.1.comp (by fun_prop)).aestronglyMeasurable (.of_forall fun _ => h _))]
  --> ⊢ ∫ (y : XX) (x_1 : XX), o.f x_1 * o'.f y * ↑f (Fin.cons y (Fin.cons x_1 x)) = …
  ic z y
  --> z y : XX
  --> ⊢ o.f y * o'.f z * ↑f (Fin.cons z (Fin.cons y x)) = -(o'.f z * o.f y * ↑f (Fin.cons y (Fin.cons z x)))
  rw [show (Fin.cons y (Fin.cons z x) : Cf _) = Fin.cons z (Fin.cons y x) ∘ Equiv.swap 0 1 from (Matrix.cons_cons_comp_swap_zero_one ..).symm, f.2.2.2]
  --> ⊢ … = -(o'.f z * o.f y * (↑(sg (Equiv.swap 0 1)) * ↑f (Fin.cons z (Fin.cons y x))))
  simp [sg, mul_comm]
lemma int_cons {E} [NormedAddCommGroup E] [NormedSpace ℝ E] (f : Cf (n + 1) → E) :
    (Integrable (fun p : XX × Cf n => f (Fin.cons p.1 p.2)) ↔ Integrable f) ∧ ∫ p : XX × Cf n, f (Fin.cons p.1 p.2) = ∫ x, f x := by
  have h := (volume_preserving_piFinSuccAbove (fun _ : Fin (n + 1) => XX) 0).symm
  --> h : MeasurePreserving (⇑(MeasurableEquiv.piFinSuccAbove (fun x => XX) 0).symm) volume volume
  rw [← h.integral_comp', ← h.integrable_comp_emb (MeasurableEquiv.measurableEmbedding _)]
  --> ⊢ (… ↔ Integrable (f ∘ ⇑(MeasurableEquiv.piFinSuccAbove (fun x => XX) 0).symm) volume) ∧ … = ∫ (x : XX × (Fin n → XX)), f ((MeasurableEquiv.piFinSuccAbove (fun x => XX) 0).symm x) ∂volume
  simp [Function.comp_def, Fin.consEquiv]
lemma int_cons' {E} [NormedAddCommGroup E] [NormedSpace ℝ E] {f : Cf (n + 1) → E} (h : Integrable f) :
    ∫ x, f x = ∫ x, ∫ y, f (Fin.cons y x) := (int_cons f).2.symm.trans (integral_prod_symm _ ((int_cons f).1.2 h))
def ip : VV n →ₗ[ℝ] VV n →ₗ[ℝ] ℝ := LinearMap.mk₂ ℝ (fun f g => (∫ x, conj (f.1 x) * g.1 x).re / n.factorial)
  (by intros; simp [add_mul, integral_add, V_mul _ (V_int _), add_div]) (by intros; /-> c✝ : ℝ;  m✝ n✝ : ↥(VV n)  ⊢ (∫ (x : Cf n), (starRingEnd ℂ) (↑(c✝ • m✝) x) * ↑n✝ x).re / ↑n.factorial = c✝ • ((∫ (x : Cf n), (starRingEnd ℂ) (↑m✝ x) * ↑n✝ x).re / ↑n.factorial) -/ simp [mul_assoc, integral_const_mul, mul_div])
  (by intros; simp [mul_add, integral_add, V_mul _ (V_int _), add_div]) (by intro r _ _; /-> r : ℝ;  m✝ n✝ : ↥(VV n)  ⊢ (∫ (x : Cf n), (starRingEnd ℂ) (↑m✝ x) * ↑(r • n✝) x).re / ↑n.factorial = r • ((∫ (x : Cf n), (starRingEnd ℂ) (↑m✝ x) * ↑n✝ x).re / ↑n.factorial) -/ simp [mul_left_comm _ (r : ℂ), integral_const_mul, mul_div])
lemma ip_eq (f g : VV n) : ip f g = (∫ x, (conj (f.1 x) * g.1 x).re) / n.factorial := by rw [← int_re (V_mul _ (V_int _))]; /-> ⊢ (ip f) g = (∫ (x : Cf n), (starRingEnd ℂ) (↑f x) * ↑g x).re / ↑n.factorial -/ rfl
lemma ip_comm (f g : VV n) : ip f g = ip g f := by simp [ip_eq, mul_comm]
lemma ip_nn (f : VV n) : 0 ≤ ip f f := by simp only [ip_eq, re_cm]; /-> ⊢ 0 ≤ (∫ (x : Cf n), ‖↑f x‖ ^ 2) / ↑n.factorial -/ positivity
lemma ip_cr (o) (f : VV (n + 1)) (g : VV n) : ip f (cr o g) = ip (an o f) g := by
  have I := V_mul f ((int_cons (tens o g)).1.1 ((int_conj o.int).mul_prod (V_int g)))
  --> I : Integrable (fun x => (starRingEnd ℂ) (↑f x) * tens o g x) volume
  have h (x) : conj (f.1 x) * (cr o g).1 x = (∑ σ : Equiv.Perm (Fin (n + 1)), conj (f.1 (x ∘ σ)) * tens o g (x ∘ σ)) / n.factorial := by
    simp [cr, alt, f.2.2.2, mul_div, mul_sum, mul_assoc, mul_left_comm]
  have h2 : ∫ x, conj (f.1 x) * tens o g x = ∫ x, conj ((an o f).1 x) * g.1 x := by
    rw [int_cons' I]; /-> ⊢ ∫ (x : Fin n → XX) (y : XX), (starRingEnd ℂ) (↑f (Fin.cons y x)) * tens o g (Fin.cons y x) = … -/ simp [tens, an_eq, ← integral_conj, ← integral_mul_const, mul_assoc, mul_left_comm]
  simp only [ip, LinearMap.mk₂_apply, h]
  --> ⊢ (∫ (x : Cf (n + 1)), (∑ σ, (starRingEnd ℂ) (↑f (x ∘ ⇑σ)) * tens o g (x ∘ ⇑σ)) / ↑n.factorial).re / ↑(n + 1).factorial = (∫ (x : Cf n), (starRingEnd ℂ) (↑((an o) f) x) * ↑g x).re / ↑n.factorial
  rw [integral_div, integral_finsetSum _ fun σ _ => intg_perm σ I]
  --> ⊢ ((∑ i, ∫ (a : Fin (n + 1) → XX), (starRingEnd ℂ) (↑f (a ∘ ⇑i)) * tens o g (a ∘ ⇑i)) / ↑n.factorial).re / ↑(n + 1).factorial = …
  simp [int_perm _ fun x => conj (f.1 x) * tens o g x, h2, Fintype.card_perm]; /-> ⊢ ↑(n + 1).factorial * … / ↑n.factorial / ↑(n + 1).factorial = (∫ (x : Cf n), (starRingEnd ℂ) (↑((an o) f) x) * ↑g x).re / ↑n.factorial -/ field_simp
end
attribute [irreducible] ip an cr

def be : ℝ := (2 * π * 2.95) ^ 2
lemma be_pos : 0 < be := by unfold be; /-> ⊢ 0 < (2 * π * 2.95) ^ 2 -/ positivity
structure Pl where
  f : Space → ℝ
  t : TG f
instance : CoeFun Pl fun _ => Space → ℝ := ⟨Pl.f⟩
attribute [fun_prop] Pl.t
def Ee (f : Space → ℝ) : ℝ := ∫ x, f x * ga be x
lemma Ee_add {f g} (hf : TG f) (hg : TG g) : Ee (fun x => f x + g x) = Ee f + Ee g := by
  simp [Ee, add_mul, integral_add (int_pg be_pos hf) (int_pg be_pos hg)]
lemma Ee_mul (c) (f : Space → ℝ) : Ee (fun x => c * f x) = c * Ee f := by simp [Ee, mul_assoc, integral_const_mul]
lemma Ee_sum {ι} {s : Finset ι} {f : ι → Space → ℝ} (h : ∀ i, TG (f i)) : Ee (fun x => ∑ i ∈ s, f i x) = ∑ i ∈ s, Ee (f i) := by
  simp [Ee, sum_mul, integral_finsetSum s fun i _ => int_pg be_pos (h i)]
@[fun_prop] lemma tg_sum {ι} (s : Finset ι) {f : ι → Space → ℝ} (h : ∀ i, TG (f i)) : TG fun x => ∑ i ∈ s, f i x := .sum fun i _ => h i
lemma Ee_nn {f : Space → ℝ} (h : ∀ x, 0 ≤ f x) : 0 ≤ Ee f := integral_nonneg fun x => mul_nonneg (h x) (ga_pos _ _).le
def ov (p q : Pl) : ℝ := Ee fun x => p x * q x
lemma ov_comm (p q) : ov p q = ov q p := by simp [ov, mul_comm]
def Pl.g (p : Pl) (k : Space) : ℂ := (p k * ga (be / 2) k : ℝ)
lemma Pl.s (p : Pl) : Sch p.g := sch_pg (half_pos be_pos) p.t
lemma Pl.gg (p q : Pl) (k) : conj (p.g k) * q.g k = (p k * q k * ga be k : ℝ) := by
  simp only [Pl.g, Complex.conj_ofReal]; norm_cast; /-> ⊢ p.f k * ga (be / 2) k * (q.f k * ga (be / 2) k) = p.f k * q.f k * ga be k -/ rw [mul_mul_mul_comm, ga_mul, add_halves]
def orb (z : Space) (p : Pl) (σ : Bool) : Orb where
  f x := if x.1 = σ then ft p.g (x.2 - z) else 0
  c := continuous_prod_of_discrete_left.2 fun a => (p.s.ft.shift z).cont.if_const (a = σ) continuous_const
  b := (p.s.ft.shift z).dec.imp fun C h => ⟨h.1, fun x => le_trans (by split_ifs <;> simp) (h.2 _)⟩
lemma int_XX {E} [NormedAddCommGroup E] [NormedSpace ℝ E] [CompleteSpace E] {α} [MeasureSpace α] [SFinite (volume : Measure α)] {f : Bool × α → E} (h : Integrable f) :
    ∫ x, f x = ∑ b, ∫ x, f (b, x) := (integral_prod _ h).trans (int_bool _)
section
variable {n : ℕ} (z : Space)
lemma car (p q σ τ) (f : VV (n + 1)) : an (orb z p σ) (cr (orb z q τ) f) = (if σ = τ then ov p q else 0) • f - cr (orb z q τ) (an (orb z p σ) f) := by
  apply an_cr
  --> ⊢ ∫ (x : XX), (orb z p σ).f x * (starRingEnd ℂ) ((orb z q τ).f x) = ↑(if σ = τ then ov p q else 0)
  have : ∫ x, ft p.g (x - z) * conj (ft q.g (x - z)) = ov p q := by
    simp only [mul_comm (ft _ _)]
    --> ⊢ ∫ (x : Space), (starRingEnd ℂ) (ft q.g (x - z)) * ft p.g (x - z) = ↑(ov p q)
    rw [integral_sub_right_eq_self fun x => conj (ft q.g x) * ft p.g x, planch q.s.cont q.s.int q.s.ft.int p.s.int, ov_comm]
    --> ⊢ ∫ (x : Space), (starRingEnd ℂ) (q.g x) * p.g x = ↑(ov q p)
    simp only [Pl.gg]; /-> ⊢ ∫ (x : Space), ↑(q.f x * p.f x * ga be x) = ↑(ov q p) -/ exact integral_complex_ofReal
  rw [int_XX (Orb.mul _ _)]; /-> ⊢ ∑ b, ∫ (x : Space), (orb z p σ).f (b, x) * (starRingEnd ℂ) ((orb z q τ).f (b, x)) = ↑(if σ = τ then ov p q else 0) -/ cases σ <;> cases τ <;> simp [orb, this]
structure St where
  n : ℕ
  v : VV (n + 3)
  cs : HasCompactSupport v.1
  sm : ∀ σ w, ContDiff ℝ (⊤ : ℕ∞) fun x => v.1 (Fin.cons (σ, x) w)
  nm : ip v v = 1
variable (s : St)
def G1 (p q : Pl) : ℝ := ∑ σ, ip (an (orb z p σ) s.v) (an (orb z q σ) s.v)
def g2 (a b c d : Orb) : ℝ := ip (an b (an a s.v)) (an d (an c s.v))
def g3 (a b c d e f : Orb) : ℝ := ip (an a (an b (an c s.v))) (an d (an e (an f s.v)))
def G2 (a b c d : Pl) : ℝ := ∑ σ, ∑ τ, g2 s (orb z a σ) (orb z b τ) (orb z c σ) (orb z d τ)
lemma cr_ip (o) (f : VV (n + 1)) (g : VV n) : ip (cr o g) f = ip g (an o f) := by rw [ip_comm, ip_cr, ip_comm]
lemma g2_sym : ∃ h : Orb → Orb → Orb → Orb → ℝ, ∀ a b c d, ip (an b (an a s.v)) (an d (an c s.v)) =
    h a b c d - h b a c d - h a b d c + h b a d c + h c d a b - h c d b a - h d c a b + h d c b a :=
  ⟨fun a b c d => g2 s a b c d / 8, fun a b c d => by
    --> ⊢ (ip ((an b) ((an a) s.v))) ((an d) ((an c) s.v)) = (fun a b c d => g2 s a b c d / 8) a b c d - (fun a b c d => g2 s a b c d / 8) b a c d - (fun a b c d => g2 s a b c d / 8) a b d c + (fun a b c d => g2 s a b c d / 8) b a d c + (fun a b c d => g2 s a b c d / 8) c d a b - (fun a b c d => g2 s a b c d / 8) c d b a - (fun a b c d => g2 s a b c d / 8) d c a b + (fun a b c d => g2 s a b c d / 8) d c b a
    simp [g2, an_an a b, an_an c d, ip_comm (an d (an c s.v)) (an b (an a s.v))]; ring⟩
lemma g1_sym : ∃ h : Orb → Orb → ℝ, ∀ a b, ip (an a s.v) (an b s.v) = h a b + h b a :=
  ⟨fun a b => ip (an a s.v) (an b s.v) / 2, fun a b => by simp [ip_comm (an b s.v) (an a s.v)]⟩
lemma ov_sym : ∃ h : Pl → Pl → ℝ, ∀ a b, ov a b = h a b + h b a := ⟨fun a b => ov a b / 2, fun a b => by simp [ov_comm b a]⟩
def EE (a b : Pl) (f : VV (n + 1)) : VV (n + 1) := ∑ τ, cr (orb z a τ) (an (orb z b τ) f)
macro "wick" s:ident "[" t:Lean.Parser.Tactic.simpLemma,* "]" : tactic => `(tactic| (
  obtain ⟨h2, e2⟩ := g2_sym $s; obtain ⟨h1, e1⟩ := g1_sym $s; obtain ⟨h0, e0⟩ := ov_sym
  simp only [EE, G1, G2, g2, Fintype.sum_bool, map_add, map_sub, map_smul, map_zero, LinearMap.zero_apply, LinearMap.add_apply, LinearMap.sub_apply,
    LinearMap.smul_apply, cr_ip, ip_cr, car, if_true, if_false, reduceCtorEq, smul_eq_mul, zero_mul, sub_zero, St.nm, e0, e1, e2, $t,*]
  ring))
lemma G2_swap (a b c d) : G2 z s a b c d = G2 z s b a d c := by wick s []
lemma G2_herm (a b c d) : G2 z s a b c d = G2 z s c d a b := by wick s []
lemma w_sing (a b c d) : ip (EE z a b s.v) (EE z c d s.v) = G2 z s b c a d + ov a c * G1 z s b d := by wick s []
lemma w_tr (a b) : ip (EE z a b s.v) s.v = G1 z s a b := by wick s []
def E3 (a b : Pl) (σ τ : Bool) := (2 : ℝ) • cr (orb z a σ) (an (orb z b τ) s.v) - if σ = τ then EE z a b s.v else 0
lemma w_trip (a b c d) : ∑ σ, ∑ τ, ip (E3 z s a b σ τ) (E3 z s c d σ τ) / 2 =
    3 * (ov a c * G1 z s b d) - 2 * G2 z s b c d a - G2 z s b c a d := by wick s [E3]
def O1 (a b c : Pl) (σ : Bool) := EE z a b (an (orb z c σ) s.v)
def O2 (a b c : Pl) (σ : Bool) := cr (orb z c σ) (EE z b a s.v)
def KS (a b c d : Pl) : ℝ := G2 z s b c a d / 2 + ov b d * G1 z s a c / 4
def KT (a b c d : Pl) : ℝ := 3 * (ov b d * G1 z s a c) / 4 - G2 z s b c d a - G2 z s b c a d / 2
lemma an3 (a b c) (f : VV (n + 3)) : an a (an b (an c f)) = an c (an a (an b f)) := by
  rw [an_an b c, map_neg, an_an a c, neg_neg]
lemma w_three (a b c d e f) : ip (cr a (an b (an c s.v))) (cr d (an e (an f s.v))) = ip (an b (an c s.v)) (an a (cr d (an e (an f s.v))) + cr d (an a (an e (an f s.v))))
    - ip (an e (an f (an a s.v))) (an b (an c (an d s.v))) := by
  rw [map_add, ip_cr (g := an a _), cr_ip, an3 e f a, an3 b c d, ip_comm (an a _)]; /-> ⊢ (ip ((an b) ((an c) s.v))) ((an a) ((cr d) ((an e) ((an f) s.v)))) = (ip ((an b) ((an c) s.v))) ((an a) ((cr d) ((an e) ((an f) s.v)))) + (ip ((an d) ((an b) ((an c) s.v)))) ((an a) ((an e) ((an f) s.v))) - (ip ((an d) ((an b) ((an c) s.v)))) ((an a) ((an e) ((an f) s.v))) -/ ring
lemma w_T (a b c d e f) : ∑ σ, (ip (O1 z s a b c σ) (O1 z s d e f σ) + ip (O2 z s a b c σ) (O2 z s d e f σ)) =
    ov a d * G2 z s b c e f + 4 * ov c f * KS z s a b d e - 2 * ov c e * KS z s a b d f - 2 * ov b f * KS z s a c d e
    + ov b e * (KS z s a c d f + KT z s a c d f) := by
  simp only [O1, EE, Fintype.sum_bool, map_add, LinearMap.add_apply, w_three, car, sub_add_cancel]
  wick s [O2, KS, KT]
lemma w_X (a b c l m) : ∑ σ, (ip (O1 z s a b c σ) (an (orb z l σ) s.v) + ip (O2 z s a b c σ) (cr (orb z m σ) s.v)) =
    G2 z s l a c b - G2 z s m a c b + 2 * ov c m * G1 z s a b - ov b m * G1 z s a c := by wick s [O1, O2]
lemma w_L (l m) : ∑ σ, (ip (an (orb z l σ) s.v) (an (orb z l σ) s.v) + ip (cr (orb z m σ) s.v) (cr (orb z m σ) s.v)) =
    G1 z s l l - G1 z s m m + 2 * ov m m := by wick s []
lemma an_le (p σ) (f : VV (n + 1)) : ip (an (orb z p σ) f) (an (orb z p σ) f) ≤ ov p p * ip f f := by
  have := ip_nn (cr (orb z p σ) f)
  --> this : 0 ≤ (ip ((cr (orb z p σ)) f)) ((cr (orb z p σ)) f)
  rw [cr_ip] at this; /-> this : 0 ≤ (ip f) ((an (orb z p σ)) ((cr (orb z p σ)) f)) -/ simpa [car, ip_cr]
lemma G1_le (p) : G1 z s p p ≤ 2 * ov p p := by unfold G1; grw [an_le]; /-> ⊢ ∑ σ, ov p p * (ip s.v) s.v ≤ 2 * ov p p -/ simp [s.nm]
lemma G2_le (p q) : G2 z s p q p q ≤ 2 * ov q q * G1 z s p p := by
  rw [G1, mul_sum]; /-> ⊢ G2 z s p q p q ≤ ∑ i, 2 * ov q q * (ip ((an (orb z p i)) s.v)) ((an (orb z p i)) s.v) -/ refine sum_le_sum fun σ _ => (sum_le_sum fun τ _ => an_le ..).trans (by simp [mul_assoc])
end
lemma ip_exp {n ι} [Fintype ι] (w : ι → ℝ) (u : ι → VV n) (v : VV n) :
    0 ≤ ∑ i, ∑ j, w i * w j * ip (u i) (u j) + 2 * ∑ i, w i * ip (u i) v + ip v v := by
  have := ip_nn (∑ i, w i • u i + v)
  --> this : 0 ≤ (ip (∑ i, w i • u i + v)) (∑ i, w i • u i + v)
  simp only [map_add, LinearMap.add_apply, ip_comm v (∑ _, _)] at this
  --> this : 0 ≤ (ip (∑ i, w i • u i)) (∑ i, w i • u i) + (ip (∑ i, w i • u i)) v + ((ip (∑ i, w i • u i)) v + (ip v) v)
  simp only [LinearMap.map_sum₂] at this
  --> this : 0 ≤ ∑ i, (ip (w i • u i)) (∑ i, w i • u i) + ∑ i, (ip (w i • u i)) v + (∑ i, (ip (w i • u i)) v + (ip v) v)
  simp [mul_left_comm] at this
  --> this : 0 ≤ ∑ x, ∑ x_1, w x * (w x_1 * (ip (u x)) (u x_1)) + ∑ x, w x * (ip (u x)) v + (∑ x, w x * (ip (u x)) v + (ip v) v)
  simp only [mul_assoc]; /-> ⊢ 0 ≤ ∑ x, ∑ x_1, w x * (w x_1 * (ip (u x)) (u x_1)) + 2 * ∑ i, w i * (ip (u i)) v + (ip v) v -/ linarith

structure Tri where
  ι : Type
  [ft : Fintype ι]
  w : ι → ℝ
  (a b c : ι → Pl)
attribute [instance] Tri.ft
abbrev F3 := Space → Space → Space → ℝ
abbrev F4 := Space → F3
def ker (f g : F3) : F4 := fun a b c d => Ee fun e => f a b e * g c d e
namespace Tri
variable (t : Tri) (z : Space) (s : St)
def f : F3 := fun x y z => ∑ i, t.w i * t.a i x * t.b i y * t.c i z
def Q (K : Pl → Pl → Pl → Pl → ℝ) : ℝ := ∑ i, ∑ j, t.w i * t.w j * ov (t.c i) (t.c j) * K (t.a i) (t.b i) (t.a j) (t.b j)
def L (m : Pl) : ℝ := ∑ i, t.w i * ov (t.c i) m * G1 z s (t.a i) (t.b i)
abbrev cy : Tri := ⟨t.ι, t.w, t.b, t.c, t.a⟩
abbrev sw : Tri := ⟨t.ι, t.w, t.a, t.c, t.b⟩
abbrev lin (u : Tri) (x y : ℝ) : Tri := ⟨t.ι ⊕ u.ι, Sum.elim (x * t.w ·) (y * u.w ·), Sum.elim t.a u.a, Sum.elim t.b u.b, Sum.elim t.c u.c⟩
lemma f_cy : t.cy.f = fun x y z => t.f z x y := by ext; /-> x✝² x✝¹ x✝ : Space  ⊢ t.cy.f x✝² x✝¹ x✝ = t.f x✝ x✝² x✝¹ -/ exact sum_congr rfl fun _ _ => by ring
lemma f_sw : t.sw.f = fun x y z => t.f x z y := by ext; /-> x✝² x✝¹ x✝ : Space  ⊢ t.sw.f x✝² x✝¹ x✝ = t.f x✝² x✝ x✝¹ -/ exact sum_congr rfl fun _ _ => by ring
lemma f_lin (u a b) : (t.lin u a b).f = fun x y z => a * t.f x y z + b * u.f x y z := by ext; /-> x✝² x✝¹ x✝ : Space  ⊢ (t.lin u a b).f x✝² x✝¹ x✝ = a * t.f x✝² x✝¹ x✝ + b * u.f x✝² x✝¹ x✝ -/ simp [f, mul_sum, mul_assoc]
lemma Q_nn {n} (u : Pl → Pl → VV n) (v : VV n) (m : Pl) : 0 ≤ t.Q (fun a b c d => ip (u a b) (u c d)) +
    2 * ∑ i, t.w i * ov (t.c i) m * ip (u (t.a i) (t.b i)) v + ip v v * ov m m := by
  refine (Ee_nn fun e => ip_exp (fun i => t.w i * t.c i e) (fun i => u (t.a i) (t.b i)) (m e • v)).trans_eq ?_
  --> ⊢ (Ee fun e => ∑ i, ∑ j, t.w i * (t.c i).f e * (t.w j * (t.c j).f e) * (ip (u (t.a i) (t.b i))) (u (t.a j) (t.b j)) + 2 * ∑ i, t.w i * (t.c i).f e * (ip (u (t.a i) (t.b i))) (m.f e • v) + (ip (m.f e • v)) (m.f e • v)) = …
  simp only [map_smul, LinearMap.smul_apply, smul_eq_mul]
  --> ⊢ (Ee fun e => … + 2 * ∑ x, t.w x * (t.c x).f e * (m.f e * (ip (u (t.a x) (t.b x))) v) + m.f e * (m.f e * (ip v) v)) = …
  simp (disch := intros; fun_prop) only [Ee_add, Ee_sum, Ee_mul 2]
  --> ⊢ (((∑ x, ∑ i, Ee fun x_1 => t.w x * (t.c x).f x_1 * (t.w i * (t.c i).f x_1) * (ip (u (t.a x) (t.b x))) (u (t.a i) (t.b i))) + 2 * ∑ i, Ee fun x => t.w i * (t.c i).f x * (m.f x * (ip (u (t.a i) (t.b i))) v)) + Ee fun x => m.f x * (m.f x * (ip v) v)) = …
  simp only [Q, mul_right_comm _ (ov _ _), ov]; simp only [mul_assoc _ (Ee _), mul_comm (Ee _), ← Ee_mul]; /-> ⊢ … = ((∑ x, ∑ x_1, Ee fun x_2 => (ip (u (t.a x) (t.b x))) (u (t.a x_1) (t.b x_1)) * (t.w x * t.w x_1 * ((t.c x).f x_2 * (t.c x_1).f x_2))) + 2 * ∑ x, Ee fun x_1 => (ip (u (t.a x) (t.b x))) v * (t.w x * ((t.c x).f x_1 * m.f x_1))) + Ee fun x => (ip v) v * (m.f x * m.f x) -/ bring
lemma Q_nn' {n} (u : Pl → Pl → VV n) : 0 ≤ t.Q fun a b c d => ip (u a b) (u c d) := by simpa using t.Q_nn u 0 ⟨_, .zero⟩
lemma pD : 0 ≤ t.Q (G2 z s) := by
  have := sum_nonneg (s := univ) fun σ _ => sum_nonneg (s := univ) fun τ _ => t.Q_nn' fun a b => an (orb z b τ) (an (orb z a σ) s.v)
  --> this : 0 ≤ ∑ i, ∑ i_1, t.Q fun a b c d => (ip ((an (orb z b i_1)) ((an (orb z a i)) s.v))) ((an (orb z d i_1)) ((an (orb z c i)) s.v))
  simpa [Q, G2, g2, mul_add, sum_add_distrib]
lemma pG0 (m) : 0 ≤ t.Q (fun a b c d => G2 z s b c a d) + t.Q (fun a b c d => ov a c * G1 z s b d) + 2 * t.L z s m + ov m m := by
  simpa [w_sing, w_tr, s.nm, Q, L, mul_add, sum_add_distrib] using t.Q_nn (EE z · · s.v) s.v m
lemma pG1 : 0 ≤ 3 * t.Q (fun a b c d => ov a c * G1 z s b d) - 2 * t.Q (fun a b c d => G2 z s b c d a) - t.Q (fun a b c d => G2 z s b c a d) := by
  refine (sum_nonneg (s := univ) fun σ _ => sum_nonneg (s := univ) fun τ _ => div_nonneg (t.Q_nn' (E3 z s · · σ τ)) two_pos.le).trans_eq ?_
  --> ⊢ ∑ i, ∑ i_1, (t.Q fun a b c d => (ip (E3 z s a b i i_1)) (E3 z s c d i i_1)) / 2 = …
  have := w_trip z s
  --> this : ∀ (a b c d : Pl), ∑ σ, ∑ τ, (ip (E3 z s a b σ τ)) (E3 z s c d σ τ) / 2 = 3 * (ov a c * G1 z s b d) - 2 * G2 z s b c d a - G2 z s b c a d
  simp only [Q, Fintype.sum_bool, mul_sum, sum_div, ← sum_add_distrib, ← sum_sub_distrib] at *
  --> this : ∀ (a b c d : Pl), (ip (E3 z s a b true true)) (E3 z s c d true true) / 2 + (ip (E3 z s a b true false)) (E3 z s c d true false) / 2 + ((ip (E3 z s a b false true)) (E3 z s c d false true) / 2 + (ip (E3 z s a b false false)) (E3 z s c d false false) / 2) = …
  --> ⊢ (long)
  congr! 2 with i _ j; /-> i : t.ι;  a✝¹ : i ∈ univ;  j : t.ι;  a✝ : j ∈ univ  ⊢ (long) -/ linear_combination t.w i * t.w j * ov (t.c i) (t.c j) * this (t.a i) (t.b i) (t.a j) (t.b j)
lemma pT (l m) : 0 ≤ (t.cy.Q (G2 z s) + (t.lin t.sw 2 (-1)).Q (fun a b c d => G2 z s b c a d) / 2
    + (t.lin t.sw 2 (-1)).Q (fun a b c d => ov b d * G1 z s a c) / 4 + 3 * t.sw.Q (fun a b c d => ov b d * G1 z s a c) / 4
    - t.sw.Q (fun a b c d => G2 z s b c d a) - t.sw.Q (fun a b c d => G2 z s b c a d) / 2)
    + 2 * (∑ i, t.w i * G2 z s l (t.a i) (t.c i) (t.b i) - ∑ i, t.w i * G2 z s m (t.a i) (t.c i) (t.b i) + (t.lin t.sw 2 (-1)).L z s m)
    + (G1 z s l l - G1 z s m m + 2 * ov m m) := by
  refine (sum_nonneg (s := univ) fun σ _ => add_nonneg (ip_exp t.w (fun i => O1 z s (t.a i) (t.b i) (t.c i) σ) (an (orb z l σ) s.v))
    (ip_exp t.w (fun i => O2 z s (t.a i) (t.b i) (t.c i) σ) (cr (orb z m σ) s.v))).trans_eq ?_
  have e (a b c d e f : ℝ) : a + 2 * b + c + (d + 2 * e + f) = a + d + 2 * (b + e) + (c + f) := by ring
  rw [sum_congr rfl fun _ _ => e .., sum_add_distrib, w_L, sum_add_distrib, ← mul_sum]
  have h1 := w_T z s
  --> h1 : ∀ (a b c d e f : Pl), ∑ σ, ((ip (O1 z s a b c σ)) (O1 z s d e f σ) + (ip (O2 z s a b c σ)) (O2 z s d e f σ)) = ov a d * G2 z s b c e f + 4 * ov c f * KS z s a b d e - 2 * ov c e * KS z s a b d f - 2 * ov b f * KS z s a c d e + ov b e * (KS z s a c d f + KT z s a c d f)
  --> ⊢ (long)
  have h2 := w_X z s
  --> h2 : ∀ (a b c l m : Pl), ∑ σ, ((ip (O1 z s a b c σ)) ((an (orb z l σ)) s.v) + (ip (O2 z s a b c σ)) ((cr (orb z m σ)) s.v)) = G2 z s l a c b - G2 z s m a c b + 2 * ov c m * G1 z s a b - ov b m * G1 z s a c
  --> ⊢ (long)
  refine congrArg (· + _) (congrArg₂ (· + 2 * ·) ?_ ?_) <;>
  simp only [Q, L, Fintype.sum_sum_type, Sum.elim_inl, Sum.elim_inr, Fintype.sum_bool, mul_sum, sum_div, ← sum_add_distrib, ← sum_sub_distrib] at h1 h2 ⊢
  --> h1 : ∀ (a b c d e f : Pl), (ip (O1 z s a b c true)) (O1 z s d e f true) + (ip (O2 z s a b c true)) (O2 z s d e f true) + ((ip (O1 z s a b c false)) (O1 z s d e f false) + (ip (O2 z s a b c false)) (O2 z s d e f false)) = …
  --> h2 : ∀ (a b c l m : Pl), (ip (O1 z s a b c true)) ((an (orb z l true)) s.v) + (ip (O2 z s a b c true)) ((cr (orb z m true)) s.v) + ((ip (O1 z s a b c false)) ((an (orb z l false)) s.v) + (ip (O2 z s a b c false)) ((cr (orb z m false)) s.v)) = …
  --> ⊢ (long)
  · congr! 2 with i _ j; linear_combination (norm := (unfold KS KT; ring)) t.w i * t.w j * h1 (t.a i) (t.b i) (t.c i) (t.a j) (t.b j) (t.c j)
  --> h1 : ∀ (a b c d e f : Pl), (ip (O1 z s a b c true)) (O1 z s d e f true) + (ip (O2 z s a b c true)) (O2 z s d e f true) + ((ip (O1 z s a b c false)) (O1 z s d e f false) + (ip (O2 z s a b c false)) (O2 z s d e f false)) = …
  --> h2 : ∀ (a b c l m : Pl), (ip (O1 z s a b c true)) ((an (orb z l true)) s.v) + (ip (O2 z s a b c true)) ((cr (orb z m true)) s.v) + ((ip (O1 z s a b c false)) ((an (orb z l false)) s.v) + (ip (O2 z s a b c false)) ((cr (orb z m false)) s.v)) = …
  --> ⊢ (long)
  · congr! 1 with i; /-> i : t.ι;  a✝ : i ∈ univ  ⊢ (long) -/ linear_combination t.w i * h2 (t.a i) (t.b i) (t.c i) l m
lemma ker_eq (x y u v) : ker t.f t.f x y u v = t.Q fun a b c d => a x * b y * c u * d v := by
  simp (disch := intros; fun_prop) only [ker, f, sum_mul_sum, Ee_sum]
  --> ⊢ (∑ x_1, ∑ i, Ee fun x_2 => t.w x_1 * (t.a x_1).f x * (t.b x_1).f y * (t.c x_1).f x_2 * (t.w i * (t.a i).f u * (t.b i).f v * (t.c i).f x_2)) = …
  simp only [Q, ov, mul_comm (Ee _), ← Ee_mul]; /-> ⊢ … = ∑ x_1, ∑ x_2, Ee fun x_3 => (t.a x_1).f x * (t.b x_1).f y * (t.a x_2).f u * (t.b x_2).f v * (t.w x_1 * t.w x_2 * ((t.c x_1).f x_3 * (t.c x_2).f x_3)) -/ bring
end Tri

inductive Rep : F4 → (Space → ℝ) → (Space → St → ℝ) → Prop
  | two (a b c d : Pl) : Rep (fun x y u v => a x * b y * c u * d v) 0 fun z s => G2 z s a b c d
  | one (a b : Pl) : Rep 0 (fun x => a x * b x) fun z s => G1 z s a b
  | lin {F h H F' h' H'} (r : ℝ) : Rep F h H → Rep F' h' H' → Rep (F + r • F') (h + r • h') (H + r • H')
namespace Rep
variable {F F' : F4} {h h' : Space → ℝ} {H H' : Space → St → ℝ} (t : Tri)
lemma zero : Rep 0 0 0 := by simpa using (one ⟨_, .zero⟩ ⟨_, .zero⟩).lin (-1) (one ⟨_, .zero⟩ ⟨_, .zero⟩)
lemma cg (r : Rep F h H) (a : ∀ x y u v, F' x y u v = F x y u v) (b : ∀ x, h' x = h x) (c : ∀ z s, H' z s = H z s) : Rep F' h' H' := by
  convert r <;> ext <;> simp [*]
lemma sum {ι} [Fintype ι] (w : ι → ℝ) {F h H : ι → _} (r : ∀ i, Rep (F i) (h i) (H i)) : Rep (∑ i, w i • F i) (∑ i, w i • h i) (∑ i, w i • H i) := by
  induction (univ : Finset ι) using Finset.cons_induction with
  --> ⊢ Rep (∑ i ∈ ∅, w i • F i) (∑ i ∈ ∅, w i • h i) (∑ i ∈ ∅, w i • H i)
  | empty => exact zero
  --> a : ι;  s : Finset ι;  h✝ : a ∉ s
  --> ih : Rep (∑ i ∈ s, w i • F i) (∑ i ∈ s, w i • h i) (∑ i ∈ s, w i • H i)
  --> ⊢ Rep (∑ i ∈ cons a s h✝, w i • F i) (∑ i ∈ cons a s h✝, w i • h i) (∑ i ∈ cons a s h✝, w i • H i)
  | cons a s _ ih => simp only [sum_cons, add_comm (w a • _)]; /-> ⊢ Rep (∑ i ∈ s, w i • F i + w a • F a) (∑ i ∈ s, w i • h i + w a • h a) (∑ i ∈ s, w i • H i + w a • H a) -/ exact ih.lin _ (r a)
lemma sum2 {ι} [Fintype ι] (w : ι → ι → ℝ) {F h H : ι → ι → _} (r : ∀ i j, Rep (F i j) (h i j) (H i j)) :
    Rep (∑ i, ∑ j, w i j • F i j) (∑ i, ∑ j, w i j • h i j) (∑ i, ∑ j, w i j • H i j) := by
  simpa using sum 1 fun i => sum (w i) (r i)
macro "reptac" : tactic => `(tactic| (intros; simp [Tri.ker_eq, Tri.Q, Tri.L, Tri.f, sum_mul] <;>
  (try simp (disch := intros; fun_prop) only [Ee_sum]) <;> (repeat refine sum_congr rfl fun _ _ => ?_) <;>
  first | ring1 | (rw [mul_assoc (ov _ _), mul_comm (ov _ _)]; refine Eq.trans ?_ (Ee_mul _ _); congr 1; ext; ring)))
abbrev W (i j : t.ι) := t.w i * t.w j * ov (t.c i) (t.c j)
lemma D : Rep (ker t.f t.f) 0 fun z s => t.Q (G2 z s) := by
  apply (sum2 (W t) fun i j => two (t.a i) (t.b i) (t.a j) (t.b j)).cg <;> reptac
lemma B : Rep (fun b c a d => ker t.f t.f a b c d) 0 fun z s => t.Q fun a b c d => G2 z s b c a d := by
  apply (sum2 (W t) fun i j => two (t.b i) (t.a j) (t.a i) (t.b j)).cg <;> reptac
lemma C : Rep (fun b c d a => ker t.f t.f a b c d) 0 fun z s => t.Q fun a b c d => G2 z s b c d a := by
  apply (sum2 (W t) fun i j => two (t.b i) (t.a j) (t.b j) (t.a i)).cg <;> reptac
lemma Eb : Rep 0 (fun k => Ee fun e => ker t.f t.f e k e k) fun z s => t.Q fun a b c d => ov a c * G1 z s b d := by
  apply (sum2 (fun i j => ov (t.a i) (t.a j) * W t i j) fun i j => one (t.b i) (t.b j)).cg <;> reptac
lemma Ea : Rep 0 (fun k => Ee fun e => ker t.f t.f k e k e) fun z s => t.Q fun a b c d => ov b d * G1 z s a c := by
  apply (sum2 (fun i j => ov (t.b i) (t.b j) * W t i j) fun i j => one (t.a i) (t.a j)).cg <;> reptac
lemma L (m : Pl) : Rep 0 (fun k => Ee fun e => t.f k k e * m e) fun z s => t.L z s m := by
  apply (sum (fun i => ov (t.c i) m * t.w i) fun i => one (t.a i) (t.b i)).cg <;> reptac
lemma X (l : Pl) : Rep (fun x a c b => t.f a b c * l x) 0 fun z s => ∑ i, t.w i * G2 z s l (t.a i) (t.c i) (t.b i) := by
  apply (sum t.w fun i => two l (t.a i) (t.c i) (t.b i)).cg <;> reptac
end Rep
def Pos (F : F4) (h : Space → ℝ) (c : ℝ) : Prop := ∃ H, Rep F h H ∧ ∀ z s, 0 ≤ H z s + c
lemma Rep.pos {F h H F' h' c} (r : Rep F h H) (p : ∀ z s, 0 ≤ H z s + c) (a : ∀ x y u v, F' x y u v = F x y u v := by intros; simp <;> ring)
    (b : ∀ x, h' x = h x := by intros; simp <;> ring) : Pos F' h' c := ⟨H, r.cg a b fun _ _ => rfl, p⟩
lemma Pos.add {F h c F' h' c'} : Pos F h c → Pos F' h' c' → Pos (F + F') (h + h') (c + c')
  | ⟨_, r, p⟩, ⟨_, r', p'⟩ => (r.lin 1 r').pos fun z s => by simp; /-> ⊢ 0 ≤ w✝¹ z s + w✝ z s + (c + c') -/ linarith [p z s, p' z s]
lemma Pos.smul {F h c} {a : ℝ} (ha : 0 ≤ a) : Pos F h c → Pos (a • F) (a • h) (a * c)
  | ⟨_, r, p⟩ => (Rep.zero.lin a r).pos fun z s => by simp; /-> ⊢ 0 ≤ a * w✝ z s + a * c -/ nlinarith [p z s]
lemma Pos.sum {ι} (s : Finset ι) {F h c : ι → _} (r : ∀ i, Pos (F i) (h i) (c i)) : Pos (∑ i ∈ s, F i) (∑ i ∈ s, h i) (∑ i ∈ s, c i) := by
  induction s using Finset.cons_induction with
  --> ⊢ Pos (∑ i ∈ ∅, F i) (∑ i ∈ ∅, h i) (∑ i ∈ ∅, c i)
  | empty => exact Rep.zero.pos (by simp)
  --> a : ι;  h✝ : a ∉ s;  ih : Pos (∑ i ∈ s, F i) (∑ i ∈ s, h i) (∑ i ∈ s, c i)
  --> ⊢ Pos (∑ i ∈ cons a s h✝, F i) (∑ i ∈ cons a s h✝, h i) (∑ i ∈ cons a s h✝, c i)
  | cons a s _ ih => simp only [sum_cons]; /-> ⊢ Pos (F a + ∑ i ∈ s, F i) (h a + ∑ i ∈ s, h i) (c a + ∑ i ∈ s, c i) -/ exact (r a).add ih
lemma Pos.cg {F h c F' h' c'} (r : Pos F h c) (a : ∀ x y u v, F' x y u v = F x y u v) (b : ∀ x, h' x = h x) (e : c' = c) : Pos F' h' c' := by
  subst e; /-> r : Pos F h c' -/ convert r <;> ext <;> simp [*]
lemma Pos.D (t : Tri) : Pos (ker t.f t.f) 0 0 := (Rep.D t).pos (by simp [t.pD])
lemma Pos.G0 (t : Tri) (m : Pl) : Pos (fun b c a d => ker t.f t.f a b c d)
    (fun k => Ee (fun e => ker t.f t.f e k e k) + 2 * Ee fun e => t.f k k e * m e) (ov m m) :=
  (((Rep.B t).lin 1 (.Eb t)).lin 2 (.L t m)).pos (by simp [t.pG0])
lemma Pos.G1 (t : Tri) : Pos (fun b c a d => -2 * ker t.f t.f d b c a - ker t.f t.f a b c d) (fun k => 3 * Ee fun e => ker t.f t.f e k e k) 0 :=
  (((Rep.zero.lin (-1) (.B t)).lin 3 (.Eb t)).lin (-2) (.C t)).pos fun z s => by simp; /-> ⊢ ((t.Q fun a b c d => G2 z s b c a d) + 2 * t.Q fun a b c d => G2 z s b c d a) ≤ 3 * t.Q fun a b c d => ov a c * J.G1 z s b d -/ linarith [t.pG1 z s]
def v3 (f : F3) : F3 := fun x y z => f z x y
def v4 (f : F3) : F3 := fun x y z => 2 * f x y z + -1 * f x z y
def v5 (f : F3) : F3 := fun x y z => f x z y
lemma Pos.T (t : Tri) (l m : Pl) : Pos (fun b c a d => ker (v3 t.f) (v3 t.f) b c a d + ker (v4 t.f) (v4 t.f) a b c d / 2
    - ker (v5 t.f) (v5 t.f) d b c a - ker (v5 t.f) (v5 t.f) a b c d / 2 + 2 * (t.f c d a * (l b - m b)))
    (fun k => Ee (fun e => ker (v4 t.f) (v4 t.f) k e k e) / 4 + 3 * Ee (fun e => ker (v5 t.f) (v5 t.f) k e k e) / 4
    + 2 * Ee (fun e => v4 t.f k k e * m e) + (l k * l k - m k * m k)) (2 * ov m m) := by
  rw [show v3 t.f = _ from t.f_cy.symm, show v5 t.f = _ from t.f_sw.symm, show v4 t.f = (t.lin t.sw 2 (-1)).f by rw [t.f_lin, t.f_sw]; /-> ⊢ v4 t.f = fun x y z => 2 * t.f x y z + -1 * (fun x y z => t.f x z y) x y z -/ rfl]
  have := t.pT
  generalize t.lin t.sw 2 (-1) = u at *
  --> u : Tri
  --> ⊢ Pos (fun b c a d => ker t.cy.f t.cy.f b c a d + ker u.f u.f a b c d / 2 - ker t.sw.f t.sw.f d b c a - ker t.sw.f t.sw.f a b c d / 2 + 2 * (t.f c d a * (l.f b - m.f b))) (fun k => ((Ee fun e => ker u.f u.f k e k e) / 4 + (3 * Ee fun e => ker t.sw.f t.sw.f k e k e) / 4 + 2 * Ee fun e => u.f k k e * m.f e) + (l.f k * l.f k - m.f k * m.f k)) (2 * ov m m)
  exact Rep.D t.cy |>.lin (1 / 2) (.B u) |>.lin (1 / 4) (.Ea u) |>.lin (3 / 4) (.Ea t.sw) |>.lin (-1) (.C t.sw) |>.lin (-1 / 2) (.B t.sw)
    |>.lin 2 (.X t l) |>.lin (-2) (.X t m) |>.lin 2 (.L u m) |>.lin 1 (.one l l) |>.lin (-1) (.one m m) |>.pos fun z s => by simp; /-> z : Space;  s : St  ⊢ (long) -/ linarith [this z s l m]
lemma Pos.pauli (m : Pl) : Pos 0 (fun k => -(m k * m k)) (2 * ov m m) := (Rep.zero.lin (-1) (.one m m)).pos (by simp [G1_le])

end J
end
end Fock
section Rep
open MeasureTheory Real Finset Filter Topology ComplexConjugate FourierTransform SchwartzMap RealInnerProductSpace noncomputable section namespace J
section
variable {W E G : Type} [TopologicalSpace W] [TopologicalSpace E] [NormedAddCommGroup G] [NormedSpace ℝ G]
structure Cc (f : E → ℂ) : Prop where
  c : Continuous f
  s : HasCompactSupport f
lemma Cc.sl [T2Space E] {B : W × E → ℂ} (h : Cc B) (w) : Cc fun x => B (w, x) :=
  ⟨h.c.comp (by fun_prop), .intro (h.s.image continuous_snd) fun _ hx => image_eq_zero_of_notMem_tsupport fun h => hx ⟨_, h, rfl⟩⟩
lemma Cc.comp [T2Space W] {B : E → ℂ} (h : Cc B) (f : W → E) (g : E → W) (e : ∀ x, g (f x) = x) (hf : Continuous f := by fun_prop) (hg : Continuous g := by fun_prop) : Cc fun x => B (f x) :=
  ⟨h.c.comp hf, .intro (h.s.image hg) fun _ hx => image_eq_zero_of_notMem_tsupport fun h => hx ⟨_, h, e _⟩⟩
lemma Cc.par [T2Space W] [MeasurableSpace E] [OpensMeasurableSpace E] (μ : Measure E) [IsFiniteMeasureOnCompacts μ] {B : W × E → ℂ} (h : Cc B) (F : W → E → G)
    (hc : Continuous fun p : W × E => F p.1 p.2 := by fun_prop) (h0 : ∀ w x, B (w, x) = 0 → F w x = 0 := by simp +contextual) :
    Continuous (fun w => ∫ x, F w x ∂μ) ∧ HasCompactSupport fun w => ∫ x, F w x ∂μ :=
  ⟨continuousOn_univ.1 (continuousOn_integral_of_compact_support (h.s.image continuous_snd) hc.continuousOn
    fun w x _ hx => h0 w x (image_eq_zero_of_notMem_tsupport fun h => hx ⟨_, h, rfl⟩)),
   .intro (h.s.image continuous_fst) fun w hx => by simp [fun x => h0 w x (image_eq_zero_of_notMem_tsupport fun h => hx ⟨_, h, rfl⟩)]⟩
lemma Cc.int [MeasurableSpace E] [OpensMeasurableSpace E] {μ : Measure E} [IsFiniteMeasureOnCompacts μ] {B : E → ℂ} (h : Cc B) (F : E → G)
    (hc : Continuous F := by fun_prop) (h0 : ∀ x, B x = 0 → F x = 0 := by simp +contextual) : Integrable F μ :=
  hc.integrable_of_hasCompactSupport (h.s.mono fun x => mt (h0 x))
end
lemma peetre (x z : Space) : ww (x - z) ≤ (1 + ‖x‖) ^ 4 * ww z := by
  unfold ww; field_simp; rw [← mul_pow]; gcongr
  --> ⊢ 1 + ‖z‖ ≤ (1 + ‖x - z‖) * (1 + ‖x‖)
  nlinarith [norm_le_insert x z, norm_nonneg x, norm_nonneg (x - z)]
@[fun_prop] lemma Pl.fc (p : Pl) : Continuous (ft p.g) := p.s.ft.cont
@[fun_prop] lemma Pl.gc (p : Pl) : Continuous p.g := p.s.cont
def a1 (p : Pl) (z : Space) (b : Space → ℂ) : ℂ := ∫ x, ft p.g (x - z) * b x
def a2 (p q : Pl) (z : Space) (b : Space × Space → ℂ) : ℂ := ∫ x, ft p.g (x.1 - z) * ft q.g (x.2 - z) * b x
lemma pee_int {E : Type} [TopologicalSpace E] [MeasureSpace E] [OpensMeasurableSpace E] [IsFiniteMeasureOnCompacts (volume : Measure E)] [SFinite (volume : Measure E)]
    {b : E → ℂ} (h : Cc b) {F : Space × E → ℂ} (hF : Continuous F) (r : E → Space) (hr : Continuous r) {C} (hC : 0 ≤ C)
    (hb : ∀ p, ‖F p‖ ≤ C * ww (r p.2 - p.1) * ‖b p.2‖) : Integrable F := by
  have := h.c
  --> this : Continuous[inst✝⁴, _] b
  refine (ww_int.mul_prod (h.int fun x => C * (1 + ‖r x‖) ^ 4 * ‖b x‖)).mono' hF.aestronglyMeasurable (.of_forall fun p => ?_)
  --> p : Space × E  ⊢ ‖F p‖ ≤ ww p.1 * (C * (1 + ‖r p.2‖) ^ 4 * ‖b p.2‖)
  grw [hb, peetre]; /-> ⊢ C * ((1 + ‖r p.2‖) ^ 4 * ww p.1) * ‖b p.2‖ ≤ ww p.1 * (C * (1 + ‖r p.2‖) ^ 4 * ‖b p.2‖) -/ linarith
structure FP (f u : Space → ℂ) : Prop where
  c : Continuous f
  i : Integrable f
  j : Integrable u
  e : ∀ z, ft f z = u (-z)
lemma FP.pl {f u g v} (h : FP f u) (k : FP g v) : Integrable (fun x => (conj (f x) * g x).re) ∧ ∫ z, (conj (u z) * v z).re = ∫ x, (conj (f x) * g x).re := by
  have I {f u} (h : FP f u) : Integrable (ft f) := funext h.e ▸ h.j.comp_neg
  have i := (int_conj h.i).mul_bdd k.i.1 (.of_forall fun x => by rw [← ft_ft k.c k.i (I k) x]; /-> x : Space  ⊢ ‖ft (ft g) (-x)‖ ≤ ?m.99 -/ exact norm_ft _ _)
  --> i : Integrable (fun x => (starRingEnd ℂ) (f x) * g x) volume
  have j := (int_conj (I h)).mul_bdd (I k).1 (.of_forall (norm_ft _))
  --> j : Integrable (fun x => (starRingEnd ℂ) (ft f x) * ft g x) volume
  refine ⟨i.re, ?_⟩
  --> ⊢ ∫ (z : Space), ((starRingEnd ℂ) (u z) * v z).re = ∫ (x : Space), ((starRingEnd ℂ) (f x) * g x).re
  rw [← int_re i, ← planch h.c h.i (I h) k.i, int_re j, ← integral_neg_eq_self]; /-> ⊢ ∫ (x : Space), ((starRingEnd ℂ) (u (-x)) * v (-x)).re = ∫ (x : Space), ((starRingEnd ℂ) (ft f x) * ft g x).re -/ simp only [h.e, k.e]
lemma fp1 (p : Pl) {b} (h : Cc b) : FP (fun k => p.g k * ft b k) (a1 p · b) := by
  have := h.c
  --> this : Continuous b
  have i : Integrable b := h.int b
  obtain ⟨C, c, d⟩ := p.s.ft.dec
  --> C : ℝ;  c : 0 ≤ C;  d : ∀ (x : Space), ‖ft p.g x‖ ≤ C * ww x
  refine ⟨p.gc.mul (cont_ft i), p.s.int.mul_bdd (cont_ft i).aestronglyMeasurable (.of_forall (norm_ft _)),
    (pee_int h (F := fun x => ft p.g (x.2 - x.1) * b x.2) (by fun_prop) _ continuous_id' c fun _ => by grw [norm_mul, d]).integral_prod_left, fun z => ?_⟩
  --> z : Space  ⊢ ft (fun k => p.g k * ft b k) z = a1 p (-z) b
  have := ft_swap (int_ee p.s.int (t := fun k => -⟪k, z⟫)) i
  --> this : ∫ (x : Space), ft (fun x => ee (-⟪x, z⟫) * p.g x) x * b x = ∫ (x : Space), ee (-⟪x, z⟫) * p.g x * ft b x
  rw [ft]; simp only [← mul_assoc, ← this]; ic x
  --> x : Space  ⊢ ft (fun x => ee (-⟪x, z⟫) * p.g x) x * b x = ft p.g (x - -z) * b x
  simp [ft, inner_add_right, ee_add]; left; /-> ⊢ ∫ (k : Space), ee (-⟪k, x⟫) * (ee (-⟪k, z⟫) * p.g k) = ∫ (k : Space), ee (-⟪k, z⟫) * ee (-⟪k, x⟫) * p.g k -/ bring
def cm : Space × Space ≃ᵐ Space × Space where
  toFun p := ((2⁻¹ : ℝ) • p.1 + p.2, (2⁻¹ : ℝ) • p.1 - p.2)
  invFun p := (p.1 + p.2, (2⁻¹ : ℝ) • (p.1 - p.2))
  left_inv p := by ext1 <;> dsimp <;> module
  right_inv p := by ext1 <;> dsimp <;> module
  measurable_toFun := by dsimp; /-> ⊢ Measurable fun p => (2⁻¹ • p.1 + p.2, 2⁻¹ • p.1 - p.2) -/ fun_prop
  measurable_invFun := by dsimp; /-> ⊢ Measurable fun p => (p.1 + p.2, 2⁻¹ • (p.1 - p.2)) -/ fun_prop
lemma cm_eq (p) : cm p = ((2⁻¹ : ℝ) • p.1 + p.2, (2⁻¹ : ℝ) • p.1 - p.2) := rfl
lemma mp_ng : MeasurePreserving (Prod.map id Neg.neg : Space × Space → _) := (MeasurePreserving.id _).prod (Measure.measurePreserving_neg _)
lemma cm_mp : MeasurePreserving cm := by
  have h (c : ℝ) : MeasurePreserving fun p : Space × Space => (p.1, c • p.1 + p.2) :=
    (MeasurePreserving.id _).skew_product (g := fun x y : Space => c • x + y) (by fun_prop) (.of_forall fun _ => map_add_left_eq_self _ _)
  convert! (h (-1)).comp (Measure.measurePreserving_swap.comp (h 2⁻¹))
  --> ⊢ ⇑cm = (fun p => (p.1, -1 • p.1 + p.2)) ∘ Prod.swap ∘ fun p => (p.1, 2⁻¹ • p.1 + p.2)
  ext1 p; simp [cm_eq]; /-> p : Space × Space  ⊢ 2⁻¹ • p.1 - p.2 = -p.2 + -(2⁻¹ • p.1) + p.1 -/ module
def Bt (b : Space × Space → ℂ) (P r : Space) : ℂ := ft (fun R => b ((2⁻¹ : ℝ) • r + R, -((2⁻¹ : ℝ) • r - R))) P
def B2 (b : Space × Space → ℂ) (k : Space × Space) : ℂ := ∫ x, ee (-(⟪x.1, k.1⟫ + ⟪x.2, k.2⟫)) * b x
lemma int_cm {G} [NormedAddCommGroup G] [NormedSpace ℝ G] {f : Space × Space → G} (h : Integrable f) : ∫ x, f x = ∫ r, ∫ R, f ((2⁻¹ : ℝ) • r + R, -((2⁻¹ : ℝ) • r - R)) := by
  have m : MeasurePreserving (cm.trans (.prodCongr (.refl _) (.neg _))) := mp_ng.comp cm_mp
  --> m : MeasurePreserving (⇑(cm.trans ((MeasurableEquiv.refl Space).prodCongr (MeasurableEquiv.neg Space)))) volume volume
  rw [← m.integral_comp']; /-> ⊢ ∫ (x : Space × Space), f ((cm.trans ((MeasurableEquiv.refl Space).prodCongr (MeasurableEquiv.neg Space))) x) ∂volume = … -/ exact integral_prod _ (m.integrable_comp_of_integrable h)
lemma B2_eq {b} (h : Integrable b) (P k) : ft (Bt b P) k = B2 b (cm (P, k)) := by
  rw [B2, int_cm (int_ee h)]; simp only [ft, Bt, ← integral_const_mul, ← mul_assoc, ← ee_add]; ic r R
  --> r R : Space
  --> ⊢ ee (-⟪r, k⟫ + -⟪R, P⟫) * b (2⁻¹ • r + R, -(2⁻¹ • r - R)) = ee (-(⟪2⁻¹ • r + R, (cm (P, k)).1⟫ + ⟪-(2⁻¹ • r - R), (cm (P, k)).2⟫)) * b (2⁻¹ • r + R, -(2⁻¹ • r - R))
  congr 2; simp only [cm_eq, inner_add_left, inner_add_right, inner_sub_left, inner_sub_right, inner_neg_left, real_inner_smul_left, real_inner_smul_right]; /-> ⊢ -⟪r, k⟫ + -⟪R, P⟫ = -(2⁻¹ * (2⁻¹ * ⟪r, P⟫) + 2⁻¹ * ⟪R, P⟫ + (2⁻¹ * ⟪r, k⟫ + ⟪R, k⟫) + (-(2⁻¹ * (2⁻¹ * ⟪r, P⟫) - 2⁻¹ * ⟪R, P⟫) - -(2⁻¹ * ⟪r, k⟫ - ⟪R, k⟫))) -/ ring
def f2 (p q : Pl) (b : Space × Space → ℂ) (P k : Space) : ℂ := p.g (cm (P, k)).1 * q.g (cm (P, k)).2 * B2 b (cm (P, k))
lemma fp2 (p q : Pl) {b} (h : Cc b) : (∀ P, Integrable (f2 p q b P)) ∧ FP (fun P => ∫ k, f2 p q b P k) (a2 p q · b) := by
  have := h.c
  --> this : Continuous b
  have i : Integrable b := h.int b
  have bc : Continuous (B2 b) := continuous_of_dominated (fun _ => (int_ee i).1) (by simp) i.norm (.of_forall fun _ => by fun_prop)
  have bb (k) : ‖B2 b k‖ ≤ ∫ x, ‖b x‖ := (norm_integral_le_integral_norm _).trans (by simp)
  obtain ⟨C, c, d⟩ := p.s.ft.dec
  --> C : ℝ;  c : 0 ≤ C;  d : ∀ (x : Space), ‖ft p.g x‖ ≤ C * ww x
  obtain ⟨C2, c2, d2⟩ := q.s.ft.bdd
  --> C2 : ℝ;  c2 : 0 ≤ C2;  d2 : ∀ (x : Space), ‖ft q.g x‖ ≤ C2
  obtain ⟨C3, c3, d3⟩ := p.s.bdd
  --> C3 : ℝ;  c3 : 0 ≤ C3;  d3 : ∀ (x : Space), ‖p.g x‖ ≤ C3
  have I := (p.s.int.mul_prod q.s.int).mul_bdd bc.aestronglyMeasurable (.of_forall bb)
  --> I : Integrable (fun x => p.g x.1 * q.g x.2 * B2 b x) (volume.prod volume)
  have I2 := cm_mp.integrable_comp_of_integrable I
  --> I2 : Integrable ((fun x => p.g x.1 * q.g x.2 * B2 b x) ∘ ⇑cm) volume
  have e (P k) : ‖f2 p q b P ((2⁻¹ : ℝ) • P - k)‖ ≤ C3 * ‖q.g k‖ * ∫ x, ‖b x‖ := by
    simp only [f2, cm_eq, sub_sub_cancel, norm_mul]; /-> ⊢ ‖p.g (2⁻¹ • P + (2⁻¹ • P - k))‖ * ‖q.g k‖ * ‖B2 b (2⁻¹ • P + (2⁻¹ • P - k), k)‖ ≤ … -/ grw [d3, bb]
  have m (P) : AEStronglyMeasurable fun k => f2 p q b P ((2⁻¹ : ℝ) • P - k) := by simp only [f2, cm_eq]; /-> ⊢ AEStronglyMeasurable (fun k => p.g (2⁻¹ • P + (2⁻¹ • P - k)) * q.g (2⁻¹ • P - (2⁻¹ • P - k)) * B2 b (2⁻¹ • P + (2⁻¹ • P - k), 2⁻¹ • P - (2⁻¹ • P - k))) volume -/ fun_prop
  have I3 := (q.s.int.norm.const_mul C3).mul_const (∫ x, ‖b x‖)
  --> I3 : Integrable (fun x => C3 * ‖q.g x‖ * ∫ (x : Space × Space), ‖b x‖) volume
  refine ⟨fun P => (integrable_comp_sub_left _ _).1 (I3.mono' (m P) (.of_forall (e P))), ?_, I2.integral_prod_left,
    (pee_int h (F := fun x => ft p.g (x.2.1 - x.1) * ft q.g (x.2.2 - x.1) * b x.2) (by fun_prop) _ continuous_fst (mul_nonneg c c2)
      fun _ => by grw [norm_mul, norm_mul, d, d2]; linarith; have := ww_pos; exact mul_nonneg c (this _).le).integral_prod_left, fun z => ?_⟩
  --> ⊢ Continuous fun P => ∫ (k : Space), f2 p q b P k
  · exact (continuous_of_dominated m (fun P => .of_forall (e P)) I3 (.of_forall fun k => by simp only [f2, cm_eq]; fun_prop)).congr
      fun P => integral_sub_left_eq_self _ _ _
  --> z : Space  ⊢ ft (fun P => ∫ (k : Space), f2 p q b P k) z = a2 p q (-z) b
  calc _ = ∫ k : Space × Space, ee (-⟪k.1 + k.2, z⟫) * (p.g k.1 * q.g k.2 * B2 b k) := by
        rw [← cm_mp.integral_comp']; refine .symm ((integral_prod _ (int_ee I2)).trans ?_)
        --> ⊢ ∫ (x : Space) (y : Space), ee (-⟪(cm (x, y)).1 + (cm (x, y)).2, z⟫) * ((fun x => p.g x.1 * q.g x.2 * B2 b x) ∘ ⇑cm) (x, y) = …
        ic P; rw [← integral_const_mul]; ic k; rw [show (cm (P, k)).1 + (cm (P, k)).2 = P by simp [cm_eq]; module]; /-> P k : Space  ⊢ ee (-⟪P, z⟫) * ((fun x => p.g x.1 * q.g x.2 * B2 b x) ∘ ⇑cm) (P, k) = ee (-⟪P, z⟫) * f2 p q b P k -/ rfl
    _ = ∫ x : Space × Space, ∫ k : Space × Space, ee (-⟪k.1, x.1 + z⟫ + -⟪k.2, x.2 + z⟫) * (b x * (p.g k.1 * q.g k.2)) := by
        rw [integral_integral_swap (int_ee (i.mul_prod (p.s.int.mul_prod q.s.int)))]
        --> ⊢ … = ∫ (y : Space × Space) (x : Space × Space), ee (-⟪y.1, x.1 + z⟫ + -⟪y.2, x.2 + z⟫) * (b x * (p.g y.1 * q.g y.2))
        simp only [B2, ← integral_const_mul]; ic k x
        --> k x : Space × Space
        --> ⊢ ee (-⟪k.1 + k.2, z⟫) * (p.g k.1 * q.g k.2 * (ee (-(⟪x.1, k.1⟫ + ⟪x.2, k.2⟫)) * b x)) = ee (-⟪k.1, x.1 + z⟫ + -⟪k.2, x.2 + z⟫) * (b x * (p.g k.1 * q.g k.2))
        simp only [inner_add_left, inner_add_right, neg_add, ee_add, real_inner_comm x.1, real_inner_comm x.2]; /-> ⊢ ee (-⟪k.1, z⟫) * ee (-⟪k.2, z⟫) * (p.g k.1 * q.g k.2 * (ee (-⟪x.1, k.1⟫) * ee (-⟪x.2, k.2⟫) * b x)) = ee (-⟪x.1, k.1⟫) * ee (-⟪k.1, z⟫) * (ee (-⟪x.2, k.2⟫) * ee (-⟪k.2, z⟫)) * (b x * (p.g k.1 * q.g k.2)) -/ ring
    _ = _ := by
        ic x; rw [ft, ft, ← integral_prod_mul, ← integral_mul_const]; ic k; simp only [ee_add, sub_neg_eq_add]; /-> x k : Space × Space  ⊢ ee (-⟪k.1, x.1 + z⟫) * ee (-⟪k.2, x.2 + z⟫) * (b x * (p.g k.1 * q.g k.2)) = ee (-⟪k.1, x.1 + z⟫) * p.g k.1 * (ee (-⟪k.2, x.2 + z⟫) * q.g k.2) * b x -/ ring
def tauI (b : Space → ℂ) (K : Space → Space → ℝ) (k : Space × Space) : ℝ := K k.1 k.2 * (conj (ga be k.1 * ft b k.1) * (ga be k.2 * ft b k.2)).re
def atP (F : F4) (P k l : Space) : ℝ := ga (be / 2) P * F (cm (P, k)).1 (cm (P, k)).2 (cm (P, l)).1 (cm (P, l)).2
def Has {α} [MeasurableSpace α] (μ : Measure α) (R : α → ℝ → Prop) (v : ℝ) : Prop := ∃ f, (∀ x, R x (f x)) ∧ Integrable f μ ∧ ∫ x, f x ∂μ = v
lemma Has.lin {α} [MeasurableSpace α] {μ : Measure α} {R S T : α → ℝ → Prop} (r : ℝ) (h : ∀ x u v, R x u → S x v → T x (u + r * v)) (u v) :
    Has μ R u → Has μ S v → Has μ T (u + r * v)
  | ⟨_, a, b, c⟩, ⟨_, d, e, f⟩ => ⟨_, fun x => h x _ _ (a x) (d x), b.add (e.const_mul r), by rw [integral_add b (e.const_mul r), integral_const_mul, c, f]⟩
lemma Has.eq {α} [MeasurableSpace α] {μ : Measure α} {R : α → ℝ → Prop} {g} (h : ∀ x u, R x u → u = g x) (u) : Has μ R u → u = integral μ g
  | ⟨_, a, _, c⟩ => by rw [← c]; ic x; /-> x : α  ⊢ w✝ x = g x -/ exact h _ _ (a x)
lemma Has.le {α} [MeasurableSpace α] {μ : Measure α} {R : α → ℝ → Prop} {g u} (H : Has μ R u) (i : Integrable g μ) (h : ∀ x u, R x u → u ≤ g x) : u ≤ ∫ x, g x ∂μ :=
  let ⟨_, a, b, c⟩ := H; c ▸ integral_mono b i fun x => h _ _ (a x)
lemma Has.zero {α} [MeasurableSpace α] {μ : Measure α} {R : α → ℝ → Prop} (h : ∀ x, R x 0) : Has μ R 0 := ⟨_, h, by simp⟩
def om2 (b) (F : F4) := Has volume fun P => Has volume fun k u => u = tauI (Bt b P) (atP F P) k
def om1 (b) (h : Space → ℝ) := Has volume fun k u => u = h k * ga be k * ‖ft b k‖ ^ 2
lemma has1 (p q : Pl) {b} (h : Cc b) : om1 b (fun k => p k * q k) (∫ z, (conj (a1 p z b) * a1 q z b).re) := by
  obtain ⟨i, e⟩ := (fp1 p h).pl (fp1 q h)
  --> i : Integrable (fun x => ((starRingEnd ℂ) (p.g x * ft b x) * (q.g x * ft b x)).re) volume
  --> e : ∫ (z : Space), ((starRingEnd ℂ) (a1 p z b) * a1 q z b).re = ∫ (x : Space), ((starRingEnd ℂ) (p.g x * ft b x) * (q.g x * ft b x)).re
  exact ⟨_, fun k => by rw [map_mul, mul_mul_mul_comm, Pl.gg, Complex.re_ofReal_mul, re_cm], i, e.symm⟩
lemma has2 (p q r t : Pl) {b} (h : Cc b) : om2 b (fun x y u v => p x * q y * r u * t v) (∫ z, (conj (a2 p q z b) * a2 r t z b).re) := by
  obtain ⟨i, e⟩ := (fp2 p q h).2.pl (fp2 r t h).2
  --> i : Integrable (fun x => ((starRingEnd ℂ) (∫ (k : Space), f2 p q b x k) * ∫ (k : Space), f2 r t b x k).re) volume
  --> e : ∫ (z : Space), ((starRingEnd ℂ) (a2 p q z b) * a2 r t z b).re = ∫ (x : Space), ((starRingEnd ℂ) (∫ (k : Space), f2 p q b x k) * ∫ (k : Space), f2 r t b x k).re
  refine ⟨_, fun P => ?_, i, e.symm⟩
  --> P : Space
  --> ⊢ (fun P => Has volume fun k u => u = tauI (Bt b P) (atP … P) k) P ((starRingEnd ℂ) (∫ (k : Space), f2 p q b P k) * ∫ (k : Space), f2 r t b P k).re
  have I := (int_conj ((fp2 p q h).1 P)).mul_prod ((fp2 r t h).1 P)
  --> I : Integrable (fun z => (starRingEnd ℂ) (f2 p q b P z.1) * f2 r t b P z.2) (volume.prod volume)
  rw [← integral_conj, ← integral_prod_mul, int_re I]
  --> ⊢ … P (∫ (x : Space × Space), ((starRingEnd ℂ) (f2 p q b P x.1) * f2 r t b P x.2).re ∂volume.prod volume)
  refine ⟨_, fun k => ?_, I.re, rfl⟩
  --> k : Space × Space  ⊢ (fun k u => …) k (RCLike.re ((starRingEnd ℂ) (f2 p q b P k.1) * f2 r t b P k.2))
  have e (p q : Pl) (k) : f2 p q b P k = (ga (be / 4) P * p (cm (P, k)).1 * q (cm (P, k)).2 : ℝ) * (ga be k * ft (Bt b P) k) := by
    rw [B2_eq (h.int b h.c), f2, ← mul_assoc]; congr 1; simp only [Pl.g]; norm_cast
    --> ⊢ p.f (cm (P, k)).1 * ga (be / 2) (cm (P, k)).1 * (q.f (cm (P, k)).2 * ga (be / 2) (cm (P, k)).2) = ga (be / 4) P * p.f (cm (P, k)).1 * q.f (cm (P, k)).2 * ga be k
    rw [mul_mul_mul_comm, show ga (be / 2) (cm (P, k)).1 * ga (be / 2) (cm (P, k)).2 = ga (be / 4) P * ga be k by
      simp [ga, ← exp_add, cm_eq, norm_add_sq_real, norm_sub_sq_real, norm_smul]; ring]; /-> ⊢ p.f (cm (P, k)).1 * q.f (cm (P, k)).2 * (ga (be / 4) P * ga be k) = … -/ ring
  change Complex.re (conj _ * _) = _
  --> ⊢ ….re = tauI (Bt b P) (atP (fun x y u v => p.f x * q.f y * r.f u * t.f v) P) k
  rw [e, e, map_mul, mul_mul_mul_comm, Complex.conj_ofReal, ← Complex.ofReal_mul, Complex.re_ofReal_mul]
  --> ⊢ ga (be / 4) P * p.f (cm (P, k.1)).1 * q.f (cm (P, k.1)).2 * (ga (be / 4) P * r.f (cm (P, k.2)).1 * t.f (cm (P, k.2)).2) * ((starRingEnd ℂ) (↑(ga be k.1) * ft (Bt b P) k.1) * (↑(ga be k.2) * ft (Bt b P) k.2)).re = …
  refine congrArg (· * _) ?_
  --> ⊢ … = atP … P k.1 k.2
  rw [atP, show be / 2 = be / 4 + be / 4 by ring, ← ga_mul]; /-> ⊢ … = ga (be / 4) P * ga (be / 4) P * (p.f (cm (P, k.1)).1 * q.f (cm (P, k.1)).2 * r.f (cm (P, k.2)).1 * t.f (cm (P, k.2)).2) -/ ring

def mu (α) [MeasureSpace α] (n : ℕ) : Measure α := (n.factorial : NNReal)⁻¹ • volume
instance {α} [MeasureSpace α] [TopologicalSpace α] [IsFiniteMeasureOnCompacts (volume : Measure α)] (n) : IsFiniteMeasureOnCompacts (mu α n) := by unfold mu; /-> ⊢ IsFiniteMeasureOnCompacts ((↑n.factorial)⁻¹ • volume) -/ infer_instance
instance {α} [MeasureSpace α] [SFinite (volume : Measure α)] (n) : SFinite (mu α n) := by unfold mu; /-> ⊢ SFinite ((↑n.factorial)⁻¹ • volume) -/ infer_instance
lemma int_mu {α} [MeasureSpace α] (n) (f : α → ℝ) : ∫ x, f x ∂mu α n = (∫ x, f x) / n.factorial := by simp [mu, NNReal.smul_def, inv_mul_eq_div]
lemma re_le (u v : ℂ) : |(conj u * v).re| ≤ ‖u‖ ^ 2 + ‖v‖ ^ 2 := by
  grw [Complex.abs_re_le_norm]; simp; /-> ⊢ ‖u‖ * ‖v‖ ≤ ‖u‖ ^ 2 + ‖v‖ ^ 2 -/ nlinarith [sq_nonneg (‖u‖ - ‖v‖)]
lemma cs_int {α} [MeasurableSpace α] {μ : Measure α} {w f : α → ℝ} (h : ∀ x, 0 ≤ w x) (a : Integrable w μ) (b : Integrable (fun x => w x * f x) μ)
    (c : Integrable (fun x => w x * f x ^ 2) μ) : (∫ x, w x * f x ∂μ) ^ 2 ≤ (∫ x, w x ∂μ) * ∫ x, w x * f x ^ 2 ∂μ := by
  have := discrim_le_zero (a := ∫ x, w x ∂μ) (b := (∫ x, w x * f x ∂μ) * 2) (c := ∫ x, w x * f x ^ 2 ∂μ) fun t => by
    --> t : ℝ
    --> ⊢ 0 ≤ (∫ (x : α), w x ∂μ) * (t * t) + (∫ (x : α), w x * f x ∂μ) * 2 * t + ∫ (x : α), w x * f x ^ 2 ∂μ
    simp only [← integral_mul_const]
    --> ⊢ 0 ≤ ∫ (a : α), w a * (t * t) ∂μ + ∫ (a : α), w a * f a * 2 * t ∂μ + ∫ (x : α), w x * f x ^ 2 ∂μ
    rw [← integral_add (a.mul_const _) ((b.mul_const _).mul_const _), ← integral_add (by exact (a.mul_const _).add ((b.mul_const _).mul_const _)) c]
    --> ⊢ 0 ≤ ∫ (a : α), w a * (t * t) + w a * f a * 2 * t + w a * f a ^ 2 ∂μ
    exact integral_nonneg fun x => (mul_nonneg (h x) (sq_nonneg (t + f x))).trans_eq (by ring)
  --> this : discrim (∫ (x : α), w x ∂μ) ((∫ (x : α), w x * f x ∂μ) * 2) (∫ (x : α), w x * f x ^ 2 ∂μ) ≤ 0
  rw [discrim] at this; /-> this : ((∫ (x : α), w x * f x ∂μ) * 2) ^ 2 - (4 * ∫ (x : α), w x ∂μ) * ∫ (x : α), w x * f x ^ 2 ∂μ ≤ 0 -/ linarith
namespace St
variable (s : St)
abbrev m1 := mu (Bool × Cf (s.n + 2)) (s.n + 2)
abbrev m2 := mu (Bool × Bool × Cf (s.n + 1)) (s.n + 1)
def s1 (p : (Bool × Cf (s.n + 2)) × Space) : ℂ := s.v.1 (Fin.cons (p.1.1, p.2) p.1.2)
def s2 (p : (Bool × Bool × Cf (s.n + 1)) × Space × Space) : ℂ := s.v.1 (Fin.cons (p.1.1, p.2.1) (Fin.cons (p.1.2.1, p.2.2) p.1.2.2))
lemma cc : Cc s.v.1 := ⟨s.v.2.1, s.cs⟩
lemma c1 : Cc s.s1 := s.cc.comp _ (fun x => (((x 0).1, fun i => x i.succ), (x 0).2)) fun _ => rfl
lemma c2 : Cc s.s2 := s.cc.comp _ (fun x => (((x 0).1, (x 1).1, fun i => x i.succ.succ), (x 0).2, (x 1).2)) fun _ => rfl
@[fun_prop] lemma c1c : Continuous s.s1 := s.c1.c
@[fun_prop] lemma c2c : Continuous s.s2 := s.c2.c
lemma an_orb {n} (f : VV (n + 1)) (z p σ x) : (an (orb z p σ) f).1 x = ∫ y, ft p.g (y - z) * f.1 (Fin.cons (σ, y) x) := by
  rw [an_eq, int_XX (an_int ..)]; /-> ⊢ ∑ b, ∫ (x_1 : Space), (orb z p σ).f (b, x_1) * ↑f (Fin.cons (b, x_1) x) = … -/ cases σ <;> simp [orb]
def u1 (p z w) := a1 p z fun x => s.s1 (w, x)
def u2 (p q z w) := a2 p q z fun x => s.s2 (w, x)
lemma cu1 (p z) : Cc (s.u1 p z) := (s.c1.par volume fun w x => ft p.g (x - z) * s.s1 (w, x)).elim .mk
lemma cu2 (p q z) : Cc (s.u2 p q z) := (s.c2.par volume fun w x => ft p.g (x.1 - z) * ft q.g (x.2 - z) * s.s2 (w, x)).elim .mk
lemma _root_.J.Cc.ii {E : Type} [TopologicalSpace E] [MeasurableSpace E] [OpensMeasurableSpace E] {μ : Measure E} [IsFiniteMeasureOnCompacts μ] {u v : E → ℂ}
    (h : Cc u) (k : Cc v) : Integrable (fun x => (conj (u x) * v x).re) μ := by
  have := h.c; have := k.c; /-> this✝ : Continuous[inst✝³, _] u;  this : Continuous[inst✝³, _] v -/ exact h.int _
lemma G1_eq (p q z) : G1 z s p q = ∫ w, (conj (s.u1 p z w) * s.u1 q z w).re ∂s.m1 := by
  rw [int_mu, int_XX ((s.cu1 ..).ii (s.cu1 ..)), sum_div]; simp only [G1, ip_eq, an_orb]; /-> ⊢ ∑ x, (∫ (x_1 : Cf (s.n + 2)), ((starRingEnd ℂ) (∫ (y : Space), ft p.g (y - z) * ↑s.v (Fin.cons (x, y) x_1)) * ∫ (y : Space), ft q.g (y - z) * ↑s.v (Fin.cons (x, y) x_1)).re) / ↑(s.n + 2).factorial = ∑ i, (∫ (x : Cf (s.n + 2)), ((starRingEnd ℂ) (s.u1 p z (i, x)) * s.u1 q z (i, x)).re) / ↑(s.n + 2).factorial -/ rfl
lemma G2_eq (p q r t z) : G2 z s p q r t = ∫ w, (conj (s.u2 p q z w) * s.u2 r t z w).re ∂s.m2 := by
  have e (p q σ τ x) : (an (orb z q τ) (an (orb z p σ) s.v)).1 x = s.u2 p q z (σ, τ, x) := by
    refine .symm ((integral_prod_symm _ ((s.c2.sl (σ, τ, x)).int _)).trans ?_)
    --> ⊢ ∫ (y : Space), ∫ (x_1 : Space), ft p.g ((x_1, y).1 - z) * ft q.g ((x_1, y).2 - z) * (fun x_2 => s.s2 ((σ, τ, x), x_2)) (x_1, y) ∂volume ∂volume = …
    simp only [an_orb, ← integral_const_mul, s2]; /-> ⊢ ∫ (y : Space), ∫ (x_1 : Space), ft p.g (x_1 - z) * ft q.g (y - z) * ↑s.v (Fin.cons (σ, x_1) (Fin.cons (τ, y) x)) ∂volume ∂volume = ∫ (y : Space) (a : Space), ft q.g (y - z) * (ft p.g (a - z) * ↑s.v (Fin.cons (σ, a) (Fin.cons (τ, y) x))) -/ bring
  rw [int_mu, int_XX ((s.cu2 ..).ii (s.cu2 ..)), sum_div]; refine sum_congr rfl fun σ _ => ?_
  --> σ : Bool;  x✝ : σ ∈ univ
  --> ⊢ ∑ τ, g2 s (orb z p σ) (orb z q τ) (orb z r σ) (orb z t τ) = (∫ (x : Bool × Cf (s.n + 1)), ((starRingEnd ℂ) (s.u2 p q z (σ, x)) * s.u2 r t z (σ, x)).re) / ↑(s.n + 1).factorial
  rw [int_XX (((s.cu2 ..).sl σ).ii ((s.cu2 ..).sl σ)), sum_div]; /-> ⊢ … = ∑ i, (∫ (x : Cf (s.n + 1)), ((starRingEnd ℂ) (s.u2 p q z (σ, i, x)) * s.u2 r t z (σ, i, x)).re) / ↑(s.n + 1).factorial -/ simp only [g2, ip_eq, e]
def den (f : Space → ℝ) : ℝ := ∫ p, f p.2 * ‖s.s1 p‖ ^ 2 ∂s.m1.prod volume
lemma den_i {f : Space → ℝ} (h : Continuous f) : Integrable (fun p => f p.2 * ‖s.s1 p‖ ^ 2) (s.m1.prod volume) := s.c1.int _
def loc (z : Space) : ℝ := s.den fun x => ww (x - z)
lemma loc_nn (z) : 0 ≤ s.loc z := integral_nonneg fun _ => mul_nonneg (ww_pos _).le (sq_nonneg _)
lemma loc_i : Integrable (fun p => ww (p.2.2 - p.1) * ‖s.s1 p.2‖ ^ 2) (volume.prod (s.m1.prod volume)) := by
  refine (ww_int.mul_prod (s.den_i (f := fun x => (1 + ‖x‖) ^ 4) (by fun_prop))).mono' (Continuous.aestronglyMeasurable (by fun_prop)) (.of_forall fun p => ?_)
  --> p : Space × (Bool × Cf (s.n + 2)) × Space
  --> ⊢ ‖ww (p.2.2 - p.1) * ‖s.s1 p.2‖ ^ 2‖ ≤ ww p.1 * ((1 + ‖p.2.2‖) ^ 4 * ‖s.s1 p.2‖ ^ 2)
  grw [norm_of_nonneg (mul_nonneg (ww_pos _).le (sq_nonneg _)), peetre]; /-> ⊢ (1 + ‖p.2.2‖) ^ 4 * ww p.1 * ‖s.s1 p.2‖ ^ 2 ≤ ww p.1 * ((1 + ‖p.2.2‖) ^ 4 * ‖s.s1 p.2‖ ^ 2) -/ linarith
lemma G1_loc (p) : ∃ C, ∀ (s : St) z, G1 z s p p ≤ C * s.loc z := by
  obtain ⟨C, c, d⟩ := p.s.ft.dec
  --> C : ℝ;  c : 0 ≤ C;  d : ∀ (x : Space), ‖ft p.g x‖ ≤ C * ww x
  refine ⟨C ^ 2 * ∫ x, ww x, fun s z => ?_⟩
  --> s : St;  z : Space  ⊢ G1 z s p p ≤ (C ^ 2 * ∫ (x : Space), ww x) * s.loc z
  have I := s.den_i (f := fun x => ww (x - z)) (by fun_prop)
  --> I : Integrable (fun p => ww (p.2 - z) * ‖s.s1 p‖ ^ 2) (s.m1.prod volume)
  rw [G1_eq, loc, den, integral_prod _ I, ← integral_const_mul]
  --> ⊢ ∫ (w : Bool × Cf (s.n + 2)), ((starRingEnd ℂ) (s.u1 p z w) * s.u1 p z w).re ∂s.m1 ≤ ∫ (a : Bool × Cf (s.n + 2)), (C ^ 2 * ∫ (x : Space), ww x) * ∫ (y : Space), ww ((a, y).2 - z) * ‖s.s1 (a, y)‖ ^ 2 ∂s.m1
  refine integral_mono ((s.cu1 ..).ii (s.cu1 ..)) (I.integral_prod_left.const_mul _) fun w => ?_
  --> w : Bool × Cf (s.n + 2)
  --> ⊢ … ≤ (C ^ 2 * ∫ (x : Space), ww x) * ∫ (y : Space), ww ((w, y).2 - z) * ‖s.s1 (w, y)‖ ^ 2
  have i : Integrable fun x => ww (x - z) * ‖s.s1 (w, x)‖ := (s.c1.sl w).int _
  have := cs_int (fun _ => (ww_pos _).le) (ww_int.comp_sub_right z) i ((s.c1.sl w).int _)
  --> this : (∫ (x : Space), ww (x - z) * ‖s.s1 (w, x)‖) ^ 2 ≤ (∫ (x : Space), ww (x - z)) * ∫ (x : Space), ww (x - z) * ‖s.s1 (w, x)‖ ^ 2
  rw [integral_sub_right_eq_self ww] at this
  --> this : … ≤ (∫ (x : Space), ww x ∂volume) * …
  simp only [re_cm]; grw [mul_assoc, ← this, ← mul_pow, ← integral_const_mul]; gcongr
  --> ⊢ ‖s.u1 p z w‖ ≤ ∫ (a : Space), C * (ww (a - z) * ‖s.s1 (w, a)‖)
  exact norm_integral_le_of_norm_le (i.const_mul _) (.of_forall fun x => by grw [norm_mul, d, mul_assoc])
lemma G2_loc (p q) : ∃ C, ∀ (s : St) z, G2 z s p q p q ≤ C * s.loc z := by
  obtain ⟨C, h⟩ := G1_loc p
  --> C : ℝ;  h : ∀ (s : St) (z : Space), G1 z s p p ≤ C * s.loc z
  have : 0 ≤ ov q q := Ee_nn fun _ => mul_self_nonneg _
  exact ⟨2 * ov q q * C, fun s z => by grw [G2_le, h]; /-> s : St;  z : Space  ⊢ 2 * ov q q * (C * s.loc z) ≤ 2 * ov q q * C * s.loc z -/ linarith⟩
lemma amp {W : Type} [TopologicalSpace W] [MeasurableSpace W] [OpensMeasurableSpace W] {μ : Measure W} [IsFiniteMeasureOnCompacts μ] [SFinite μ]
    {ι} (u : ι → Space → W → ℂ) (G : ι → ι → Space → ℝ) (c : ∀ i z, Cc (u i z)) (m : ∀ i, Measurable fun p : Space × W => u i p.1 p.2)
    (e : ∀ i j z, G i j z = ∫ w, (conj (u i z w) * u j z w).re ∂μ) (b : ∀ i, ∃ C, ∀ z, G i i z ≤ C * s.loc z) (i j) :
    (∀ z, |G i j z| ≤ G i i z + G j j z) ∧ Integrable (G i j) ∧ ∀ R : W → ℝ → Prop, (∀ w, R w (∫ z, (conj (u i z w) * u j z w).re)) → Has μ R (∫ z, G i j z) := by
  have M (i j) : AEStronglyMeasurable (fun p : Space × W => (conj (u i p.1 p.2) * u j p.1 p.2).re) (volume.prod μ) :=
    (Complex.measurable_re.comp ((Complex.continuous_conj.measurable.comp (m i)).mul (m j))).aestronglyMeasurable
  have I (i) := (integrable_prod_iff (M i i)).2 ⟨.of_forall fun z => (c i z).ii (c i z), (b i).elim fun C h =>
    (s.loc_i.integral_prod_left.const_mul C).mono' (M i i).norm.integral_prod_right' (.of_forall fun z => le_of_eq_of_le (by
      --> C : ℝ;  h : ∀ (z : Space), G i i z ≤ C * s.loc z;  z : Space
      --> ⊢ ‖∫ (y : W), ‖((starRingEnd ℂ) (u i (z, y).1 (z, y).2) * u i (z, y).1 (z, y).2).re‖ ∂μ‖ = G i i z
      rw [norm_of_nonneg (by positivity)]; simp only [e, re_cm, norm_pow, norm_norm]) (h z))⟩
  --> I : ∀ (i : ι), Integrable (fun p => ((starRingEnd ℂ) (u i p.1 p.2) * u i p.1 p.2).re) (volume.prod μ)
  have r (u v : ℂ) : ‖(conj u * v).re‖ ≤ (conj u * u).re + (conj v * v).re := by simp only [re_cm]; /-> ⊢ ‖((starRingEnd ℂ) u * v).re‖ ≤ ‖u‖ ^ 2 + ‖v‖ ^ 2 -/ exact re_le u v
  have I := ((I i).add (I j)).mono' (M i j) (.of_forall fun _ => r _ _)
  --> I : Integrable (fun p => ((starRingEnd ℂ) (u i p.1 p.2) * u j p.1 p.2).re) (volume.prod μ)
  refine ⟨fun z => ?_, funext (e i j) ▸ I.integral_prod_left, fun R h => ⟨_, h, I.integral_prod_right, ?_⟩⟩
  --> z : Space  ⊢ |G i j z| ≤ G i i z + G j j z
  · rw [e, e, e, ← integral_add ((c ..).ii (c ..)) ((c ..).ii (c ..))]
    --> ⊢ |∫ (w : W), ((starRingEnd ℂ) (u i z w) * u j z w).re ∂μ| ≤ ∫ (a : W), ((starRingEnd ℂ) (u i z a) * u i z a).re + ((starRingEnd ℂ) (u j z a) * u j z a).re ∂μ
    exact norm_integral_le_of_norm_le (((c ..).ii (c ..)).add ((c ..).ii (c ..))) (.of_forall fun _ => r _ _)
  --> R : W → ℝ → Prop;  h : ∀ (w : W), R w (∫ (z : Space), ((starRingEnd ℂ) (u i z w) * u j z w).re)
  --> ⊢ ∫ (x : W), ∫ (z : Space), ((starRingEnd ℂ) (u i z x) * u j z x).re ∂μ = ∫ (z : Space), G i j z
  · simp only [e]; /-> ⊢ … = ∫ (z : Space), ∫ (w : W), ((starRingEnd ℂ) (u i z w) * u j z w).re ∂μ -/ exact (integral_integral_swap I).symm
def amp1 := s.amp s.u1 (fun p q z => G1 z s p q) s.cu1
  (fun p => (Continuous.stronglyMeasurable (f := fun x : (Space × _) × Space => ft p.g (x.2 - x.1.1) * s.s1 (x.1.2, x.2)) (by fun_prop)).integral_prod_right'.measurable)
  s.G1_eq fun p => (G1_loc p).imp fun _ h => h s
instance {n} : BorelSpace (Bool × Bool × Cf n) := inferInstance
def amp2 := s.amp (fun p : Pl × Pl => s.u2 p.1 p.2) (fun p q z => G2 z s p.1 p.2 q.1 q.2) (fun _ => s.cu2 _ _)
  (fun p => (Continuous.stronglyMeasurable (f := fun x : (Space × _) × Space × Space => ft p.1.g (x.2.1 - x.1.1) * ft p.2.g (x.2.2 - x.1.1) * s.s2 (x.1.2, x.2)) (by fun_prop)).integral_prod_right'.measurable)
  (fun _ _ => s.G2_eq _ _ _ _) fun p => (G2_loc p.1 p.2).imp fun _ h => h s
def H1 (h) := Has s.m1 fun w => om1 (fun x => s.s1 (w, x)) h
def H2 (F) := Has s.m2 fun w => om2 (fun x => s.s2 (w, x)) F
lemma h1 (p q : Pl) : s.H1 (fun k => p k * q k) (∫ z, G1 z s p q) := (s.amp1 p q).2.2 _ fun w => has1 p q (s.c1.sl w)
lemma h2 (p q r t : Pl) : s.H2 (fun x y u v => p x * q y * r u * t v) (∫ z, G2 z s p q r t) := (s.amp2 (p, q) (r, t)).2.2 _ fun w => has2 p q r t (s.c2.sl w)
variable {s}
lemma H1.lin {h h' u v} (a : s.H1 h u) (r : ℝ) (b : s.H1 h' v) : s.H1 (h + r • h') (u + r * v) :=
  Has.lin r (fun _ => Has.lin r (by rintro _ _ _ rfl rfl; simp only [Pi.add_apply, Pi.smul_apply]; ring)) _ _ a b
lemma H2.lin {h h' u v} (a : s.H2 h u) (r : ℝ) (b : s.H2 h' v) : s.H2 (h + r • h') (u + r * v) :=
  Has.lin r (fun _ => Has.lin r fun _ => Has.lin r (by rintro _ _ _ rfl rfl; simp only [tauI, atP, Pi.add_apply, Pi.smul_apply]; ring)) _ _ a b
lemma H1.zero : s.H1 0 0 := Has.zero fun _ => Has.zero (by simp)
lemma H2.zero : s.H2 0 0 := Has.zero fun _ => Has.zero fun _ => Has.zero (by simp [tauI, atP])
lemma H1.uniq {h u v} (a : s.H1 h u) (b : s.H1 h v) : u = v :=
  (Has.eq (fun _ => Has.eq fun _ _ => id) _ a).trans (Has.eq (fun _ => Has.eq fun _ _ => id) _ b).symm
lemma H2.uniq {h u v} (a : s.H2 h u) (b : s.H2 h v) : u = v :=
  (Has.eq (fun _ => Has.eq fun _ => Has.eq fun _ _ => id) _ a).trans (Has.eq (fun _ => Has.eq fun _ => Has.eq fun _ _ => id) _ b).symm
def out (s : St) (B : Set Space) : ℝ := s.den fun x => ∫ z in Bᶜ, ww (x - z)
end St
lemma Rep.has {F h H} (r : Rep F h H) (s : St) : Integrable (H · s) ∧ ∃ u v, s.H2 F u ∧ s.H1 h v ∧ ∫ z, H z s = u + v := by
  induction r with
  --> a b c d : Pl
  --> ⊢ Integrable (fun x => (fun z s => G2 z s a b c d) x s) volume ∧ ∃ u v, s.H2 (fun x y u v => a.f x * b.f y * c.f u * d.f v) u ∧ s.H1 0 v ∧ ∫ (z : Space), (fun z s => G2 z s a b c d) z s = u + v
  | two a b c d => exact ⟨(s.amp2 (a, b) (c, d)).2.1, _, _, s.h2 .., .zero, by simp⟩
  --> a b : Pl
  --> ⊢ Integrable (fun x => (fun z s => G1 z s a b) x s) volume ∧ ∃ u v, s.H2 0 u ∧ s.H1 (fun x => a.f x * b.f x) v ∧ ∫ (z : Space), (fun z s => G1 z s a b) z s = u + v
  | one a b => exact ⟨(s.amp1 a b).2.1, _, _, .zero, s.h1 .., by simp⟩
  | lin r _ _ i j =>
    --> r : ℝ;  a✝¹ : Rep F✝ h✝ H✝;  a✝ : Rep F'✝ h'✝ H'✝
    --> i : Integrable (fun x => H✝ x s) volume ∧ ∃ u v, s.H2 F✝ u ∧ s.H1 h✝ v ∧ ∫ (z : Space), H✝ z s = u + v
    --> j : Integrable (fun x => H'✝ x s) volume ∧ ∃ u v, s.H2 F'✝ u ∧ s.H1 h'✝ v ∧ ∫ (z : Space), H'✝ z s = u + v
    --> ⊢ Integrable (fun x => (H✝ + r • H'✝) x s) volume ∧ ∃ u v, s.H2 (F✝ + r • F'✝) u ∧ s.H1 (h✝ + r • h'✝) v ∧ ∫ (z : Space), (H✝ + r • H'✝) z s = u + v
    obtain ⟨i, _, _, a, b, c⟩ := i; obtain ⟨j, _, _, d, e, f⟩ := j
    --> i : Integrable (fun x => H✝ x s) volume;  a : s.H2 F✝ w✝³;  b : s.H1 h✝ w✝²
    --> c : ∫ (z : Space), H✝ z s = w✝³ + w✝²;  j : Integrable (fun x => H'✝ x s) volume;  d : s.H2 F'✝ w✝¹
    --> e : s.H1 h'✝ w✝;  f : ∫ (z : Space), H'✝ z s = w✝¹ + w✝
    refine ⟨i.add (j.const_mul r), _, _, a.lin r d, b.lin r e, (integral_add i (j.const_mul r)).trans ?_⟩
    --> ⊢ (∫ (a : Space), H✝ a s) + ∫ (a : Space), r * H'✝ a s = w✝³ + r * w✝¹ + (w✝² + r * w✝)
    rw [integral_const_mul, c, f]; /-> ⊢ w✝³ + w✝² + r * (w✝¹ + w✝) = w✝³ + r * w✝¹ + (w✝² + r * w✝) -/ ring
lemma Rep.loc {F h H} (r : Rep F h H) : ∃ C, ∀ s z, |H z s| ≤ C * s.loc z := by
  induction r with
  | two a b c d =>
    --> a b c d : Pl  ⊢ ∃ C, ∀ (s : St) (z : Space), |(fun z s => G2 z s a b c d) z s| ≤ C * s.loc z
    obtain ⟨C, h⟩ := St.G2_loc a b; obtain ⟨D, k⟩ := St.G2_loc c d
    --> C : ℝ;  h : ∀ (s : St) (z : Space), G2 z s a b a b ≤ C * s.loc z;  D : ℝ
    --> k : ∀ (s : St) (z : Space), G2 z s c d c d ≤ D * s.loc z
    exact ⟨C + D, fun s z => ((s.amp2 (a, b) (c, d)).1 z).trans (by dsimp only; /-> s : St;  z : Space  ⊢ G2 z s a b a b + G2 z s c d c d ≤ (C + D) * s.loc z -/ grw [h, k, add_mul])⟩
  | one a b =>
    --> a b : Pl  ⊢ ∃ C, ∀ (s : St) (z : Space), |(fun z s => G1 z s a b) z s| ≤ C * s.loc z
    obtain ⟨C, h⟩ := St.G1_loc a; obtain ⟨D, k⟩ := St.G1_loc b
    --> C : ℝ;  h : ∀ (s : St) (z : Space), G1 z s a a ≤ C * s.loc z;  D : ℝ
    --> k : ∀ (s : St) (z : Space), G1 z s b b ≤ D * s.loc z
    exact ⟨C + D, fun s z => ((s.amp1 a b).1 z).trans (by grw [h, k, add_mul])⟩
  | lin r _ _ i j =>
    --> r : ℝ;  a✝¹ : Rep F✝ h✝ H✝;  a✝ : Rep F'✝ h'✝ H'✝
    --> i : ∃ C, ∀ (s : St) (z : Space), |H✝ z s| ≤ C * s.loc z
    --> j : ∃ C, ∀ (s : St) (z : Space), |H'✝ z s| ≤ C * s.loc z
    --> ⊢ ∃ C, ∀ (s : St) (z : Space), |(H✝ + r • H'✝) z s| ≤ C * s.loc z
    obtain ⟨C, h⟩ := i; obtain ⟨D, k⟩ := j
    --> C : ℝ;  h : ∀ (s : St) (z : Space), |H✝ z s| ≤ C * s.loc z;  D : ℝ
    --> k : ∀ (s : St) (z : Space), |H'✝ z s| ≤ D * s.loc z
    exact ⟨C + |r| * D, fun s z => by dsimp; grw [abs_add_le, abs_mul, h, k]; /-> s : St;  z : Space  ⊢ C * s.loc z + |r| * (D * s.loc z) ≤ (C + |r| * D) * s.loc z -/ linarith⟩
def sym (F : F4) : F4 := fun a b c d => (F a b c d + F b a d c + F c d a b + F d c b a) / 4
lemma Rep.sym {F h H} (r : Rep F h H) : Rep (sym F) h H := by
  induction r with
  | two a b c d =>
    --> a b c d : Pl  ⊢ Rep (J.sym fun x y u v => a.f x * b.f y * c.f u * d.f v) 0 fun z s => G2 z s a b c d
    apply (zero.lin 4⁻¹ (two a b c d) |>.lin 4⁻¹ (two b a d c) |>.lin 4⁻¹ (two c d a b) |>.lin 4⁻¹ (two d c b a)).cg <;> intros <;>
    simp [J.sym, G2_swap _ _ b a, G2_swap _ _ d c, G2_herm _ _ c d] <;> ring
  --> a b : Pl  ⊢ Rep (J.sym 0) (fun x => a.f x * b.f x) fun z s => G1 z s a b
  | one a b => apply (one a b).cg <;> simp [J.sym]
  --> r : ℝ;  a✝¹ : Rep F✝ h✝ H✝;  a✝ : Rep F'✝ h'✝ H'✝;  i : Rep (J.sym F✝) h✝ H✝
  --> j : Rep (J.sym F'✝) h'✝ H'✝  ⊢ Rep (J.sym (F✝ + r • F'✝)) (h✝ + r • h'✝) (H✝ + r • H'✝)
  | lin r _ _ i j => apply (i.lin r j).cg <;> intros <;> simp [J.sym]; /-> x✝ y✝ u✝ v✝ : Space  ⊢ (F✝ x✝ y✝ u✝ v✝ + r * F'✝ x✝ y✝ u✝ v✝ + (F✝ y✝ x✝ v✝ u✝ + r * F'✝ y✝ x✝ v✝ u✝) + (F✝ u✝ v✝ x✝ y✝ + r * F'✝ u✝ v✝ x✝ y✝) + (F✝ v✝ u✝ y✝ x✝ + r * F'✝ v✝ u✝ y✝ x✝)) / 4 = (F✝ x✝ y✝ u✝ v✝ + F✝ y✝ x✝ v✝ u✝ + F✝ u✝ v✝ x✝ y✝ + F✝ v✝ u✝ y✝ x✝) / 4 + r * ((F'✝ x✝ y✝ u✝ v✝ + F'✝ y✝ x✝ v✝ u✝ + F'✝ u✝ v✝ x✝ y✝ + F'✝ v✝ u✝ y✝ x✝) / 4) -/ ring
lemma Pos.sym {F h c} (p : Pos F h c) : Pos (sym F) h c := p.imp fun _ h => ⟨h.1.sym, h.2⟩
lemma Pos.int {F h c} (p : Pos F h c) : ∃ C, ∀ s : St, ∃ u v, s.H2 F u ∧ s.H1 h v ∧ ∀ B, IsCompact B → 0 ≤ u + v + c * volume.real B + C * s.out B := by
  obtain ⟨H, r, p⟩ := p
  --> H : Space → St → ℝ;  r : Rep F h H;  p : ∀ (z : Space) (s : St), 0 ≤ H z s + c
  refine r.loc.imp fun C l s => ?_
  --> C : ℝ;  l : ∀ (s : St) (z : Space), |H z s| ≤ C * s.loc z;  s : St
  obtain ⟨i, u, v, a, b, e⟩ := r.has s
  --> i : Integrable (fun x => H x s) volume;  u v : ℝ;  a : s.H2 F u;  b : s.H1 h v
  --> e : ∫ (z : Space), H z s = u + v
  refine ⟨u, v, a, b, fun B hB => ?_⟩
  --> B : Set Space;  hB : IsCompact B
  have h1 := setIntegral_mono (s := B) (integrableOn_const (C := -c) hB.measure_ne_top) i.integrableOn fun z => by linarith [p z s]
  --> h1 : ∫ (x : Space) in B, -c ≤ ∫ (x : Space) in B, H x s
  have h2 := setIntegral_mono (s := Bᶜ) (f := fun z => -C * s.loc z) (s.loc_i.integral_prod_left.const_mul _).integrableOn i.integrableOn
    fun z => by linarith [(abs_le.1 (l s z)).1]
  --> h2 : ∫ (x : Space) in Bᶜ, -C * s.loc x ≤ ∫ (x : Space) in Bᶜ, H x s
  have h3 : ∫ z in Bᶜ, s.loc z = s.out B := by
    simp only [St.out, St.den, ← integral_mul_const]
    --> ⊢ ∫ (z : Space) in Bᶜ, s.loc z = ∫ (p : (Bool × Cf (s.n + 2)) × Space), ∫ (a : Space) in Bᶜ, ww (p.2 - a) * ‖s.s1 p‖ ^ 2 ∂s.m1.prod volume
    exact integral_integral_swap (s.loc_i.mono_measure (Measure.prod_mono Measure.restrict_le_self le_rfl))
  rw [integral_const_mul, h3] at h2; rw [setIntegral_const, smul_eq_mul] at h1
  --> h1 : volume.real B * -c ≤ ∫ (x : Space) in B, H x s;  h2 : -C * s.out B ≤ ∫ (x : Space) in Bᶜ, H x s
  linarith [integral_add_compl hB.measurableSet i]

end J
end
end Rep
section Coul
open MeasureTheory Real Finset Filter Topology ComplexConjugate FourierTransform SchwartzMap RealInnerProductSpace noncomputable section namespace J
def coul {N : ℕ} (v : Space → ℝ) (L : ℝ) (x : Fin N → Space) : ℝ := ∑ i, ∑ j ∈ Iio i, v (x i - x j) -
  N * (∑ i, ∫ y in cube, v (x i - L • y)) + N ^ 2 / 2 * ∫ z in cube, ∫ y in cube, v (L • z - L • y)
lemma coulomb_eq {n N : ℕ} (h : 0 < n) (e : n ^ 3 = N) : coulomb (N := N) n = coul (1 / ‖·‖) (6.448 * n) := by
  ext x
  --> x : Fin N → Space  ⊢ coulomb n x = coul (fun x => 1 / ‖x‖) (6.448 * ↑n) x
  have e : (n : ℝ) ^ 3 = N := mod_cast e
  rw [coulomb, box_int h]
  --> ⊢ ∑ i, ∑ j < i, 1 / ‖x i - x j‖ - ∑ i, background n (x i) + (↑n ^ 3 * ∫ (y : Space) in cube, background n ((6.448 * ↑n) • y)) / 2 = …
  simp only [background, fun r => box_int h fun y => 1 / ‖r - y‖, coul, e, ← mul_sum, integral_const_mul]; /-> ⊢ (∑ i, ∑ j < i, 1 / ‖x i - x j‖ - ↑N * ∑ i, ∫ (y : Space) in cube, 1 / ‖x i - (6.448 * ↑n) • y‖) + ↑N * (↑N * ∫ (a : Space) (y : Space) in cube, 1 / ‖(6.448 * ↑n) • a - (6.448 * ↑n) • y‖) / 2 = (∑ i, ∑ j < i, 1 / ‖x i - x j‖ - ↑N * ∑ x_1, ∫ (y : Space) in cube, 1 / ‖x x_1 - (6.448 * ↑n) • y‖) + ↑N ^ 2 / 2 * ∫ (z : Space) (y : Space) in cube, 1 / ‖(6.448 * ↑n) • z - (6.448 * ↑n) • y‖ -/ ring
def Kn (L : ℝ) (v : Space → ℝ) : Prop := Measurable v ∧ ∃ C, ∀ x, IntegrableOn (fun y => v (x - L • y)) cube ∧ ‖∫ y in cube, v (x - L • y)‖ ≤ C
section
variable {L : ℝ} {u v m : Space → ℝ} {N : ℕ}
lemma Kn.ms (h : Kn L v) : Measurable fun x => ∫ y in cube, v (x - L • y) :=
  (h.1.comp (by fun_prop : Measurable fun p : Space × Space => p.1 - L • p.2)).stronglyMeasurable.integral_prod_right'.measurable
lemma Kn.i (h : Kn L v) (x) : Integrable (fun y => v (x - L • y)) (volume.restrict cube) := (h.2.choose_spec x).1
lemma Kn.j (h : Kn L v) : Integrable (fun z => ∫ y in cube, v (L • z - L • y)) (volume.restrict cube) :=
  .of_bound (h.ms.comp (by fun_prop)).aestronglyMeasurable _ (.of_forall fun _ => (h.2.choose_spec _).2)
lemma Kn.add (h : Kn L u) (k : Kn L v) : Kn L fun x => u x + v x :=
  ⟨h.1.add k.1, _, fun x => ⟨(h.i x).add (k.i x), integral_add (h.i x) (k.i x) ▸ norm_add_le_of_le (h.2.choose_spec _).2 (k.2.choose_spec _).2⟩⟩
lemma coul_add (h : Kn L u) (k : Kn L v) (x : Fin N → Space) : coul (fun x => u x + v x) L x = coul u L x + coul v L x := by
  simp only [coul, integral_add (h.i _) (k.i _), integral_add h.j k.j, sum_add_distrib]; ring
lemma int_aff (hL : 0 < L) (v : Space → ℝ) (x) : ∫ y, v (x - L • y) = (∫ y, v y) / L ^ 3 := by
  rw [← integral_sub_left_eq_self v _ x, int_sc (fun y => v (x - y)) hL]; /-> ⊢ ∫ (y : Space), v (x - L • y) = (L ^ 3 • ∫ (x_1 : Space), v (x - L • x_1)) / L ^ 3 -/ simp [hL.ne']
lemma cube_le (hL : 0 < L) (i : Integrable v) (x) : ‖∫ y in cube, v (x - L • y)‖ ≤ (∫ y, ‖v y‖) / L ^ 3 := by
  grw [norm_integral_le_integral_norm, ← int_aff hL _ x]
  --> ⊢ ∫ (a : Space) in cube, ‖v (x - L • a)‖ ≤ ∫ (y : Space), ‖v (x - L • y)‖
  exact setIntegral_le_integral ((i.comp_sub_left x).comp_smul hL.ne').norm (.of_forall fun _ => norm_nonneg _)
lemma Kn.of_int (hL : 0 < L) (h : Measurable v) (i : Integrable v) : Kn L v :=
  ⟨h, _, fun x => ⟨((i.comp_sub_left x).comp_smul hL.ne').integrableOn, cube_le hL i x⟩⟩
def vl (m : Space → ℝ) (x : Space) : ℝ := (ft (fun k => m k) x).re
def vs (m : Space → ℝ) (x : Space) : ℝ := 1 / ‖x‖ - vl m x
lemma vl_eq (i : Integrable m) (x) : vl m x = ∫ k, (ee (-⟪k, x⟫)).re * m k := by
  rw [vl, ft, int_re (int_ee (by exact i.ofReal))]; /-> ⊢ ∫ (x_1 : Space), (ee (-⟪x_1, x⟫) * ↑(m x_1)).re = ∫ (k : Space), (ee (-⟪k, x⟫)).re * m k -/ simp
lemma vl_neg (m x) : vl m (-x) = vl m x := by rw [vl, ← Complex.conj_re, conj_ft]; /-> ⊢ (ft (fun k => (starRingEnd ℂ) ↑(m k)) (- -x)).re = vl m x -/ simp [vl]
lemma vl_cont (i : Integrable m) : Continuous (vl m) := Complex.continuous_re.comp (cont_ft i.ofReal)
lemma vl_le (m x) : ‖vl m x‖ ≤ ∫ k, ‖(m k : ℂ)‖ := (Complex.abs_re_le_norm _).trans (norm_ft ..)
lemma kn_vl (i : Integrable m) : Kn L (vl m) := ⟨(vl_cont i).measurable, _, fun x =>
  ⟨((vl_cont i).comp (by fun_prop)).continuousOn.integrableOn_compact cube_cpt, norm_integral_le_of_norm_le_const (.of_forall fun _ => vl_le ..)⟩⟩
lemma vs_meas (i : Integrable m) : Measurable (vs m) := .sub (by fun_prop) (vl_cont i).measurable
lemma vs_mm {c} (h : 0 < c) {x} (hx : x ≠ 0) : vs (mm c) x = (1 - erf (‖x‖ / c)) / ‖x‖ := by
  rw [vs, vl, ft_mm h hx, Complex.ofReal_re, sub_div]
lemma int_vs {c} (h : 0 < c) : ∫ x, vs (mm c) x = π * c ^ 2 :=
  (integral_congr_ae ((volume.ae_ne 0).mono fun _ => vs_mm h)).trans (int_erfc h)
lemma vs_int {c} (h : 0 < c) : Integrable (vs (mm c)) := .of_integral_ne_zero (by rw [int_vs h]; /-> ⊢ π * c ^ 2 ≠ 0 -/ positivity)
lemma coul_split (hL : 0 < L) (i : Integrable m) (j : Integrable (vs m)) (x : Fin N → Space) :
    coul (1 / ‖·‖) L x = coul (vl m) L x + coul (vs m) L x := by
  rw [← coul_add (kn_vl i) (.of_int hL (vs_meas i) j)]; /-> ⊢ coul (fun x => 1 / ‖x‖) L x = coul (fun x => vl m x + vs m x) L x -/ simp [vs]
lemma coul_int' {f : (Fin N → Space) → ℝ} (k : Kn L v) (i : Integrable f) (h : ∀ i j, i ≠ j → Integrable fun x => v (x i - x j) * f x) :
    Integrable fun x => coul v L x * f x := by
  simp only [coul, add_mul, sub_mul, mul_assoc, sum_mul]
  --> ⊢ Integrable (fun x => ∑ x_1, ∑ i < x_1, v (x x_1 - x i) * f x - ↑N * ∑ i, (∫ (y : Space) in cube, v (x i - L • y)) * f x + ↑N ^ 2 / 2 * ((∫ (z : Space) (y : Space) in cube, v (L • z - L • y)) * f x)) volume
  exact ((integrable_finsetSum _ fun i _ => integrable_finsetSum _ fun j hj => h _ _ (mem_Iio.1 hj).ne').sub
    ((integrable_finsetSum _ fun j _ => i.bdd_mul (k.ms.comp (by fun_prop)).aestronglyMeasurable (.of_forall fun _ => (k.2.choose_spec _).2)).const_mul _)).add ((i.const_mul _).const_mul _)
lemma coul_int (hL : 0 < L) {f : (Fin N → Space) → ℝ} (c : Continuous f) (s : HasCompactSupport f) : Integrable fun x => coul (1 / ‖·‖) L x * f x :=
  coul_int' (by simpa [vs] using (kn_vl (mm_int one_pos)).add (.of_int hL (vs_meas (mm_int one_pos)) (vs_int one_pos)))
    (c.integrable_of_hasCompactSupport s) fun _ _ h => pair_int h c s
lemma cs_mul {f g : (Fin N → Space) → ℝ} (c : Continuous f) (s : HasCompactSupport f) (h : Continuous g) : Integrable fun x => g x * f x :=
  (h.mul c).integrable_of_hasCompactSupport s.mul_left
lemma pair_vs (I : Integrable m) {f : (Fin N → Space) → ℝ} (c : Continuous f) (s : HasCompactSupport f) (i j) (h : i ≠ j) :
    Integrable fun x => vs m (x i - x j) * f x := by
  simp only [vs, sub_mul]; /-> ⊢ Integrable (fun x => 1 / ‖x i - x j‖ * f x - vl m (x i - x j) * f x) volume -/ exact (pair_int h c s).sub (cs_mul c s ((vl_cont I).comp (by fun_prop)))
def chf {α} [MeasurableSpace α] (μ : Measure α) (f : α → Space) (k : Space) : ℂ := ∫ a, ee ⟪k, f a⟫ ∂μ
lemma chf_ft {α} [MeasurableSpace α] (μ : Measure α) [IsFiniteMeasure μ] {f : α → Space} (hf : Measurable f) {g} (i : Integrable g) :
    Integrable (fun k => chf μ f k * g k) ∧ ∫ k, chf μ f k * g k = ∫ a, ft g (-f a) ∂μ := by
  have I := int_ee (i.comp_fst μ) (t := fun p => ⟪p.1, f p.2⟫)
  --> I : Integrable (fun x => ee ⟪x.1, f x.2⟫ * g x.1) (volume.prod μ)
  simp only [chf, ← integral_mul_const, ft, inner_neg_right, neg_neg]
  --> ⊢ Integrable (fun k => ∫ (a : α), ee ⟪k, f a⟫ * g k ∂μ) volume ∧ ∫ (k : Space), ∫ (a : α), ee ⟪k, f a⟫ * g k ∂μ = ∫ (a : α), ∫ (k : Space), ee ⟪k, f a⟫ * g k ∂μ
  exact ⟨I.integral_prod_left, integral_integral_swap I⟩
lemma chf_vl {α β} [MeasurableSpace α] [MeasurableSpace β] (μ : Measure α) (ν : Measure β) [IsFiniteMeasure μ] [IsFiniteMeasure ν]
    {f g} (hf : Measurable f) (hg : Measurable g) (i : Integrable m) : Integrable (fun k => (conj (chf μ f k) * chf ν g k * m k).re) ∧
    ∫ k, (conj (chf μ f k) * chf ν g k * m k).re = ∫ a, ∫ b, vl m (f a - g b) ∂ν ∂μ := by
  have e (k) : conj (chf μ f k) * chf ν g k = chf (μ.prod ν) (fun p => -(f p.1 - g p.2)) k := by
    simp only [chf, ← integral_conj, ← integral_prod_mul, conj_ee, ← ee_add, inner_neg_right, inner_sub_right]; /-> ⊢ ∫ (z : α × β), ee (-⟪k, f z.1⟫ + ⟪k, g z.2⟫) ∂μ.prod ν = ∫ (a : α × β), ee (-(⟪k, f a.1⟫ - ⟪k, g a.2⟫)) ∂μ.prod ν -/ bring
  obtain ⟨a, b⟩ := chf_ft (μ.prod ν) (f := fun p => -(f p.1 - g p.2)) (by fun_prop) (g := fun k => m k) i.ofReal
  --> a : Integrable (fun k => chf (μ.prod ν) (fun p => -(f p.1 - g p.2)) k * ↑(m k)) volume
  --> b : ∫ (k : Space), chf (μ.prod ν) (fun p => -(f p.1 - g p.2)) k * ↑(m k) = ∫ (a : α × β), ft (fun k => ↑(m k)) (- -(f a.1 - g a.2)) ∂μ.prod ν
  have I : Integrable (fun p => ft (fun k => m k) (f p.1 - g p.2)) (μ.prod ν) :=
    .of_bound ((cont_ft i.ofReal).measurable.comp (by fun_prop)).aestronglyMeasurable _ (.of_forall fun _ => norm_ft ..)
  simp only [e, ← int_re a, b, neg_neg, int_re I]; /-> ⊢ Integrable (fun k => (chf (μ.prod ν) (fun p => -(f p.1 - g p.2)) k * ↑(m k)).re) volume ∧ ∫ (x : α × β), (ft (fun k => ↑(m k)) (f x.1 - g x.2)).re ∂μ.prod ν = … -/ exact ⟨a.re, integral_prod _ I.re⟩
lemma sum_sym (f : Fin N → Fin N → ℝ) (h : ∀ i j, f i j = f j i) : ∑ i, ∑ j, f i j = 2 * ∑ i, ∑ j ∈ Iio i, f i j + ∑ i, f i i := …  -- left out, as it's much like another proof
def nu (L : ℝ) (x : Fin N → Space) (k : Space) : ℂ := chf .count x k - N * chf (volume.restrict cube) (L • ·) k
lemma coul_vl (i : Integrable m) (L) (x : Fin N → Space) : Integrable (fun k => m k * ‖nu L x k‖ ^ 2) ∧ 2 * coul (vl m) L x = (∫ k, m k * ‖nu L x k‖ ^ 2) - N * ∫ k, m k := by
  have p : Measurable x := .of_discrete
  have q : Measurable (L • · : Space → Space) := by fun_prop
  obtain ⟨a, a'⟩ := chf_vl .count .count p p i
  --> a : Integrable (fun k => ((starRingEnd ℂ) (chf Measure.count x k) * chf Measure.count x k * ↑(m k)).re) volume
  --> a' : ∫ (k : Space), ((starRingEnd ℂ) (chf Measure.count x k) * chf Measure.count x k * ↑(m k)).re = ∫ (a : Fin N), ∫ (b : Fin N), vl m (x a - x b) ∂Measure.count ∂Measure.count
  obtain ⟨b, b'⟩ := chf_vl .count (volume.restrict cube) p q i
  --> b : Integrable (fun k => ((starRingEnd ℂ) (chf Measure.count x k) * chf (volume.restrict cube) (fun x => L • x) k * ↑(m k)).re) volume
  --> b' : ∫ (k : Space), ((starRingEnd ℂ) (chf Measure.count x k) * chf (volume.restrict cube) (fun x => L • x) k * ↑(m k)).re = ∫ (a : Fin N), ∫ (b : Space) in cube, vl m (x a - L • b) ∂Measure.count
  obtain ⟨c, c'⟩ := chf_vl (volume.restrict cube) (volume.restrict cube) q q i
  --> c : Integrable (fun k => ((starRingEnd ℂ) (chf (volume.restrict cube) (fun x => L • x) k) * chf (volume.restrict cube) (fun x => L • x) k * ↑(m k)).re) volume
  --> c' : ∫ (k : Space), ((starRingEnd ℂ) (chf (volume.restrict cube) (fun x => L • x) k) * chf (volume.restrict cube) (fun x => L • x) k * ↑(m k)).re = ∫ (a : Space) (b : Space) in cube, vl m (L • a - L • b)
  have e (r : ℝ) (u v : ℂ) : r * ‖u - N * v‖ ^ 2 = (conj u * u * r).re + -2 * N * (conj u * v * r).re + N ^ 2 * (conj v * v * r).re := by
    rw [← re_cm]; simp; /-> ⊢ r * ((u.re - ↑N * v.re) * (u.re - ↑N * v.re) - (-u.im + ↑N * v.im) * (u.im - ↑N * v.im)) = (u.re * u.re + u.im * u.im) * r + -(2 * ↑N * ((u.re * v.re + u.im * v.im) * r)) + ↑N ^ 2 * ((v.re * v.re + v.im * v.im) * r) -/ ring
  simp only [nu, e]
  refine ⟨(a.add (b.const_mul _)).add (c.const_mul _), ?_⟩
  --> ⊢ 2 * coul (vl m) L x = (∫ (k : Space), ((starRingEnd ℂ) (chf Measure.count x k) * chf Measure.count x k * ↑(m k)).re + -2 * ↑N * ((starRingEnd ℂ) (chf Measure.count x k) * chf (volume.restrict cube) (fun x => L • x) k * ↑(m k)).re + ↑N ^ 2 * ((starRingEnd ℂ) (chf (volume.restrict cube) (fun x => L • x) k) * chf (volume.restrict cube) (fun x => L • x) k * ↑(m k)).re) - ↑N * ∫ (k : Space), m k
  rw [integral_add (by exact a.add (b.const_mul _)) (c.const_mul _), integral_add a (b.const_mul _), integral_const_mul, integral_const_mul, a', b', c']
  --> ⊢ 2 * coul (vl m) L x = (∫ (a : Fin N), ∫ (b : Fin N), vl m (x a - x b) ∂Measure.count ∂Measure.count + -2 * ↑N * ∫ (a : Fin N), ∫ (b : Space) in cube, vl m (x a - L • b) ∂Measure.count + ↑N ^ 2 * ∫ (a : Space) (b : Space) in cube, vl m (L • a - L • b)) - ↑N * ∫ (k : Space), m k
  simp only [integral_count]; rw [sum_sym _ fun i j => by rw [← vl_neg, neg_sub]]
  --> ⊢ 2 * coul (vl m) L x = ((2 * ∑ i, ∑ j < i, vl m (x i - x j) + ∑ i, vl m (x i - x i) + -2 * ↑N * ∑ a, …) + …) - ↑N * ∫ (k : Space), m k
  simp [coul, vl_eq i 0]; /-> ⊢ 2 * ((∑ i, ∑ j < i, vl m (x i - x j) - ↑N * ∑ i, ∫ (y : Space) in cube, vl m (x i - L • y)) + ↑N ^ 2 / 2 * ∫ (z : Space) (y : Space) in cube, vl m (L • z - L • y)) = ((2 * ∑ i, ∑ j < i, vl m (x i - x j) + ↑N * ∫ (k : Space), m k) + -(2 * ↑N * …) + …) - ↑N * ∫ (k : Space), m k -/ ring
lemma nu_le (x : Fin N → Space) (k) : ‖nu L x k‖ ≤ 2 * N := by
  grw [nu, norm_sub_le, norm_mul, chf, chf, norm_integral_le_integral_norm, norm_integral_le_integral_norm]
  --> ⊢ ∫ (a : Fin N), ‖ee ⟪k, x a⟫‖ ∂Measure.count + ‖↑N‖ * ∫ (a : Space) in cube, ‖ee ⟪k, L • a⟫‖ ≤ 2 * ↑N
  simp [two_mul]
lemma nu_cont (L) (x : Fin N → Space) : Continuous (nu L x) := by
  have := continuous_parametric_integral_of_continuous (μ := volume) (f := fun k y : Space => ee ⟪k, L • y⟫) (by fun_prop) cube_cpt
  --> this : Continuous fun x => ∫ (y : Space) in cube, ee ⟪x, L • y⟫
  unfold nu; simp only [chf, integral_count]; /-> ⊢ Continuous fun k => ∑ a, ee ⟪k, x a⟫ - ↑N * ∫ (a : Space) in cube, ee ⟪k, L • a⟫ -/ exact .sub (by fun_prop) (this.const_mul _)
lemma cube_ae : ∀ᵐ z ∂volume.restrict cube, cube ∈ 𝓝 z := by
  have : Convex ℝ cube := (convex_Icc _ _).linear_image (WithLp.linearEquiv 2 ℝ (Fin 3 → ℝ)).symm.toLinearMap
  rw [ae_restrict_iff' cube_cpt.measurableSet]
  --> ⊢ ∀ᵐ (x : Space), x ∈ cube → cube ∈ 𝓝 x
  filter_upwards [interior_ae_eq_of_null_frontier (this.addHaar_frontier volume)] with z h hz
  --> z : Space;  h : interior cube z = cube z;  hz : z ∈ cube  ⊢ cube ∈ 𝓝 z
  exact mem_interior_iff_mem_nhds.1 (h.mpr hz)
lemma bg_lim (h : Measurable v) (i : Integrable v) : Tendsto (fun L : ℝ => L ^ 3 * ∫ z in cube, ∫ y in cube, v (L • z - L • y)) atTop (𝓝 (∫ x, v x)) := by
  have I := i.comp_snd (volume.restrict cube)
  --> I : Integrable (fun x => v x.2) ((volume.restrict cube).prod volume)
  have K (L : ℝ) := I.indicator (cube_cpt.measurableSet.preimage (by fun_prop : Measurable fun p : Space × Space => p.1 - L⁻¹ • p.2))
  --> K : ∀ (L : ℝ), Integrable (((fun p => p.1 - L⁻¹ • p.2) ⁻¹' cube).indicator fun x => v x.2) ((volume.restrict cube).prod volume)
  have := tendsto_integral_filter_of_dominated_convergence (l := atTop) (f := fun p => v p.2) _ (.of_forall fun L => (K L).1)
    (.of_forall fun _ => .of_forall fun _ => norm_indicator_le_norm_self ..) I.norm
    ((Measure.quasiMeasurePreserving_fst.ae cube_ae).mono fun p h => tendsto_const_nhds.congr' <| by
      --> p : Space × Space;  h : cube ∈ 𝓝 p.1
      --> ⊢ (fun x => v p.2) =ᶠ[atTop] fun n => ((fun p => p.1 - n⁻¹ • p.2) ⁻¹' cube).indicator (fun x => v x.2) p
      have := (tendsto_inv_atTop_zero (𝕜 := ℝ) |>.smul_const p.2).const_sub p.1
      --> this : Tendsto (fun x => p.1 - x⁻¹ • p.2) atTop (𝓝 (p.1 - 0 • p.2))
      rw [zero_smul, sub_zero] at this
      --> this : Tendsto (fun x => p.1 - x⁻¹ • p.2) atTop (𝓝 p.1)
      filter_upwards [this h] with L h; rw [Set.indicator_of_mem]; /-> L : ℝ;  h : L ∈ (fun x => p.1 - x⁻¹ • p.2) ⁻¹' cube  ⊢ p ∈ (fun p => p.1 - L⁻¹ • p.2) ⁻¹' cube -/ exact h)
  --> this : Tendsto (fun n => ∫ (a : Space × Space), ((fun p => p.1 - n⁻¹ • p.2) ⁻¹' cube).indicator (fun x => v x.2) a ∂(volume.restrict cube).prod volume) atTop (𝓝 (∫ (a : Space × Space), v a.2 ∂(volume.restrict cube).prod volume))
  simp only [integral_fun_snd, probReal_univ, one_smul] at this
  --> this : Tendsto … atTop (𝓝 (∫ (y : Space), v y))
  refine this.congr' ((eventually_gt_atTop 0).mono fun L hL => (integral_prod _ (K L)).trans ?_)
  --> L : ℝ;  hL : 0 < L
  --> ⊢ ∫ (x : Space) in cube, ∫ (y : Space), ((fun p => p.1 - L⁻¹ • p.2) ⁻¹' cube).indicator (fun x => v x.2) (x, y) = … L
  beta_reduce; rw [← integral_const_mul]; ic z
  --> z : Space
  --> ⊢ ∫ (y : Space), … (fun x => v x.2) (z, y) = L ^ 3 * ∫ (y : Space) in cube, v (L • z - L • y)
  rw [mul_comm, ← div_eq_iff (by positivity), ← int_aff hL _ (L • z), ← integral_indicator cube_cpt.measurableSet]; ic y
  --> y : Space  ⊢ … (fun x => v x.2) (z, L • z - L • y) = cube.indicator (fun y => v (L • z - L • y)) y
  exact @if_congr _ _ _ (_) (_) _ _ _ _ (by simp [smul_sub, hL.ne']) rfl rfl
lemma tail_lim (i : Integrable v) : Tendsto (fun R : ℝ => ∫ x in (Metric.closedBall 0 R)ᶜ, v x) atTop (𝓝 0) := by
  simp only [setIntegral_compl measurableSet_closedBall i]
  --> ⊢ Tendsto (fun R => (∫ (x : Space), v x) - ∫ (x : Space) in Metric.closedBall 0 R, v x) atTop (𝓝 0)
  simpa using ((aecover_closedBall (x := 0) tendsto_id).integral_tendsto_of_countably_generated i).const_sub (∫ x, v x)
lemma nu_test {f : Space → ℝ} (s : Sch fun x => f x) (h1 : ∀ x ∈ cube, f x = 1) (hL : 0 < L) (x : Fin N → Space) :
    ∑ i, (1 - f (L⁻¹ • x i)) ≤ ∫ k, ‖nu L x (L⁻¹ • k)‖ * ‖ft (fun x => f x) k‖ := by
  obtain ⟨a, a'⟩ := chf_ft .count (f := fun i => L⁻¹ • x i) .of_discrete s.ft.int
  --> a : Integrable (fun k => chf Measure.count (fun i => L⁻¹ • x i) k * ft (fun x => ↑(f x)) k) volume
  --> a' : ∫ (k : Space), chf Measure.count (fun i => L⁻¹ • x i) k * ft (fun x => ↑(f x)) k = ∫ (a : Fin N), ft (ft fun x => ↑(f x)) (-(L⁻¹ • x a)) ∂Measure.count
  obtain ⟨b, b'⟩ := chf_ft (volume.restrict cube) measurable_id s.ft.int
  --> b : Integrable (fun k => chf (volume.restrict cube) id k * ft (fun x => ↑(f x)) k) volume
  --> b' : ∫ (k : Space), chf (volume.restrict cube) id k * ft (fun x => ↑(f x)) k = ∫ (a : Space) in cube, ft (ft fun x => ↑(f x)) (-id a)
  have e (k) : nu L x (L⁻¹ • k) = chf .count (fun i => L⁻¹ • x i) k - N * chf (volume.restrict cube) id k := by
    simp [nu, chf, real_inner_smul_left, real_inner_smul_right, hL.ne']
  simp only [← norm_mul, e, sub_mul, mul_assoc]
  --> ⊢ ∑ i, (1 - f (L⁻¹ • x i)) ≤ ∫ (k : Space), ‖chf Measure.count (fun i => L⁻¹ • x i) k * ft (fun x => ↑(f x)) k - ↑N * (chf (volume.restrict cube) id k * ft (fun x => ↑(f x)) k)‖
  grw [← norm_integral_le_integral_norm, integral_sub a (b.const_mul _), integral_const_mul, a', b', norm_sub_rev, ← Complex.re_le_norm]
  --> ⊢ ∑ i, (1 - f (L⁻¹ • x i)) ≤ ((↑N * ∫ (a : Space) in cube, ft (ft fun x => ↑(f x)) (-id a)) - ∫ (a : Fin N), ft (ft fun x => ↑(f x)) (-(L⁻¹ • x a)) ∂Measure.count).re
  simp only [ft_ft s.cont s.int s.ft.int, id, integral_complex_ofReal, setIntegral_congr_fun cube_cpt.measurableSet h1]; /-> ⊢ ∑ i, (1 - f (L⁻¹ • x i)) ≤ (↑N * ↑(∫ (x : Space) in cube, 1 ∂volume) - ↑(∫ (x_1 : Fin N), f (L⁻¹ • x x_1) ∂Measure.count)).re -/ simp
lemma inside {f : Space → ℝ} (s : Sch fun x => f x) (h1 : ∀ x ∈ cube, f x = 1) (i : Integrable m) (h0 : ∀ k, 0 ≤ m k) (hm : Tendsto m (𝓝[≠] 0) atTop) {δ : ℝ} (hδ : 0 < δ) :
    ∀ᶠ L : ℝ in atTop, ∀ N : ℕ, L ^ 3 = 6.448 ^ 3 * N → ∀ x : Fin N → Space, ∑ i, (1 - f (L⁻¹ • x i)) ≤ δ * (2 * N + ∫ k, m k * ‖nu L x k‖ ^ 2) := by
  have I := s.ft.int.norm
  --> I : Integrable (fun a => ‖ft (fun x => ↑(f x)) a‖) volume
  obtain ⟨C, c, hC⟩ := s.ft.bdd
  --> C : ℝ;  c : 0 ≤ C;  hC : ∀ (x : Space), ‖ft (fun x => ↑(f x)) x‖ ≤ C
  obtain ⟨R, hR⟩ := ((tail_lim I).eventually_le_const (half_pos hδ)).exists
  --> R : ℝ;  hR : ∫ (x : Space) in (Metric.closedBall 0 R)ᶜ, ‖ft (fun x => ↑(f x)) x‖ ≤ δ / 2
  obtain ⟨η, e0, e⟩ := exists_pos_mul_lt hδ (∫ k, ‖ft (fun x => f x) k‖)
  --> η : ℝ;  e0 : 0 < η;  e : (∫ (k : Space), ‖ft (fun x => ↑(f x)) k‖) * η < δ
  obtain ⟨r, r0, hr⟩ := Metric.mem_nhdsWithin_iff.1 (hm.eventually_ge_atTop (C * 6.448 ^ 3 / η / δ))
  --> r : ℝ;  r0 : r > 0;  hr : Metric.ball 0 r ∩ {0}ᶜ ⊆ {x | (fun x => C * 6.448 ^ 3 / η / δ ≤ m x) x}
  filter_upwards [eventually_gt_atTop 0, eventually_gt_atTop (R / r)] with L hL hl N hN x
  --> L : ℝ;  hL : 0 < L;  hl : R / r < L;  N : ℕ;  hN : L ^ 3 = 6.448 ^ 3 * ↑N;  x : Fin N → Space
  have N0 : (0 : ℝ) < N := by linarith [pow_pos hL 3]
  have a := I.const_mul (η * N)
  --> a : Integrable (fun x => η * ↑N * ‖ft (fun x => ↑(f x)) x‖) volume
  have b := (I.indicator (measurableSet_closedBall (x := 0) (ε := R)).compl).const_mul (2 * N)
  --> b : Integrable (fun x => 2 * ↑N * (Metric.closedBall 0 R)ᶜ.indicator (fun a => ‖ft (fun x => ↑(f x)) a‖) x) volume
  have d := ((coul_vl i L x).1.comp_smul (inv_pos.2 hL).ne').const_mul (δ / L ^ 3)
  --> d : Integrable (fun x_1 => δ / L ^ 3 * (m (L⁻¹ • x_1) * ‖nu L x (L⁻¹ • x_1)‖ ^ 2)) volume
  refine (nu_test s h1 hL x).trans ((integral_mono_of_nonneg (.of_forall fun _ => by positivity) ((a.add b).add d) ((volume.ae_ne 0).mono fun k k0 => ?_)).trans ?_)
  --> k : Space;  k0 : k ≠ 0
  --> ⊢ ‖nu L x (L⁻¹ • k)‖ * ‖ft (fun x => ↑(f x)) k‖ ≤ (((fun x => η * ↑N * ‖ft (fun x => ↑(f x)) x‖) + fun x => 2 * ↑N * (Metric.closedBall 0 R)ᶜ.indicator (fun a => ‖ft (fun x => ↑(f x)) a‖) x) + fun x_1 => δ / L ^ 3 * (m (L⁻¹ • x_1) * ‖nu L x (L⁻¹ • x_1)‖ ^ 2)) k
  · dsimp only [Pi.add_apply]
    --> ⊢ … ≤ η * ↑N * ‖ft (fun x => ↑(f x)) k‖ + 2 * ↑N * (Metric.closedBall 0 R)ᶜ.indicator (fun a => ‖ft (fun x => ↑(f x)) a‖) k + δ / L ^ 3 * (m (L⁻¹ • k) * ‖nu L x (L⁻¹ • k)‖ ^ 2)
    by_cases h : ‖k‖ ≤ R
    --> h : ‖k‖ ≤ R
    · have : C * 6.448 ^ 3 / η / δ ≤ m (L⁻¹ • k) := hr ⟨by
        --> ⊢ L⁻¹ • k ∈ Metric.ball 0 r
        rw [div_lt_iff₀ r0] at hl; simp [norm_smul, abs_of_pos hL, inv_mul_lt_iff₀ hL]; linarith, by simp [k0, hL.ne']⟩
      grw [Set.indicator_of_notMem (by simpa), ← this, ← hC k, hN]
      --> ⊢ … ≤ η * ↑N * ‖ft (fun x => ↑(f x)) k‖ + 2 * ↑N * 0 + δ / (6.448 ^ 3 * ↑N) * (‖ft (fun x => ↑(f x)) k‖ * 6.448 ^ 3 / η / δ * ‖nu L x (L⁻¹ • k)‖ ^ 2)
      generalize ‖nu L x (L⁻¹ • k)‖ = t
      --> t : ℝ  ⊢ t * ‖ft (fun x => ↑(f x)) k‖ ≤ … + δ / (6.448 ^ 3 * ↑N) * (… * t ^ 2)
      have : t ≤ η * N + t ^ 2 / (η * N) := by field_simp; /-> ⊢ t * η * ↑N ≤ η ^ 2 * ↑N ^ 2 + t ^ 2 -/ nlinarith [sq_nonneg (t - η * N)]
      refine (mul_le_mul_of_nonneg_right this (norm_nonneg _)).trans_eq (by field_simp; /-> ⊢ (η ^ 2 * ↑N ^ 2 + t ^ 2) * ‖ft (fun x => ↑(f x)) k‖ = η * ↑N ^ 2 * (η * ‖ft (fun x => ↑(f x)) k‖ + 2 * 0) + t ^ 2 * ‖ft (fun x => ↑(f x)) k‖ -/ ring)
    --> h : ¬‖k‖ ≤ R
    · rw [Set.indicator_of_mem (by simpa using h)]
      --> ⊢ … ≤ η * ↑N * ‖ft (fun x => ↑(f x)) k‖ + 2 * ↑N * ‖ft (fun x => ↑(f x)) k‖ + …
      have := h0 (L⁻¹ • k)
      --> this : 0 ≤ m (L⁻¹ • k)
      exact le_add_of_le_of_nonneg (le_add_of_nonneg_of_le (by positivity) (by grw [nu_le])) (by positivity)
  --> ⊢ ∫ (a : Space), (((fun x => η * ↑N * ‖ft (fun x => ↑(f x)) x‖) + fun x => 2 * ↑N * (Metric.closedBall 0 R)ᶜ.indicator (fun a => ‖ft (fun x => ↑(f x)) a‖) x) + fun x_1 => δ / L ^ 3 * (m (L⁻¹ • x_1) * ‖nu L x (L⁻¹ • x_1)‖ ^ 2)) a ≤ …
  rw [integral_add' (a.add b) d, integral_add' a b]
  --> ⊢ ((∫ (a : Space), η * ↑N * ‖ft (fun x => ↑(f x)) a‖) + ∫ (a : Space), 2 * ↑N * (Metric.closedBall 0 R)ᶜ.indicator (fun a => ‖ft (fun x => ↑(f x)) a‖) a) + ∫ (a : Space), δ / L ^ 3 * (m (L⁻¹ • a) * ‖nu L x (L⁻¹ • a)‖ ^ 2) ≤ …
  simp only [integral_const_mul, integral_indicator measurableSet_closedBall.compl, int_sc (fun k => m k * ‖nu L x k‖ ^ 2) (inv_pos.2 hL), smul_eq_mul]
  --> ⊢ ((η * ↑N * ∫ (a : Space), ‖ft (fun x => ↑(f x)) a‖) + 2 * ↑N * ∫ (a : Space) in (Metric.closedBall 0 R)ᶜ, ‖ft (fun x => ↑(f x)) a‖) + δ / L ^ 3 * ∫ (a : Space), m (L⁻¹ • a) * ‖nu L x (L⁻¹ • a)‖ ^ 2 ≤ δ * (2 * ↑N + L⁻¹ ^ 3 * ∫ (x_1 : Space), m (L⁻¹ • x_1) * ‖nu L x (L⁻¹ • x_1)‖ ^ 2)
  linear_combination (N : ℝ) * e.le + 2 * (N : ℝ) * hR
lemma outside (i : Integrable m) (h0 : ∀ k, 0 ≤ m k) (hm : Tendsto m (𝓝[≠] 0) atTop) {δ : ℝ} (hδ : 0 < δ) :
    ∀ᶠ L : ℝ in atTop, ∃ B, IsCompact B ∧ volume.real B ≤ L ^ 3 * (1 + δ) ∧ ∀ N : ℕ, L ^ 3 = 6.448 ^ 3 * N → ∀ x : Fin N → Space,
    ∑ i, ∫ z in Bᶜ, ww (x i - z) ≤ N * δ + δ * (2 * N + ∫ k, m k * ‖nu L x k‖ ^ 2) * ∫ x, ww x := by
  obtain ⟨f, B, ε, e0, s, f0, f1, hB, hv, hf⟩ := urysohn cube_cpt hδ
  --> f : Space → ℝ;  B : Set Space;  ε : ℝ;  e0 : ε > 0;  s : Sch fun x => ↑(f x)
  --> f0 : ∀ (x : Space), 0 ≤ f x ∧ f x ≤ 1;  f1 : ∀ x ∈ cube, f x = 1;  hB : IsCompact B
  --> hv : volume.real B ≤ volume.real cube + δ;  hf : ∀ (x z : Space), z ∉ B → ‖x - z‖ ≤ ε → f x = 0
  filter_upwards [eventually_gt_atTop 0, inside s f1 i h0 hm hδ, ((tail_lim ww_int).comp (tendsto_id.atTop_mul_const e0)).eventually_le_const hδ] with L hL h t
  --> L : ℝ;  hL : 0 < L
  --> h : ∀ (N : ℕ), L ^ 3 = 6.448 ^ 3 * ↑N → ∀ (x : Fin N → Space), ∑ i, (1 - f (L⁻¹ • x i)) ≤ δ * (2 * ↑N + ∫ (k : Space), m k * ‖nu L x k‖ ^ 2)
  --> t : ((fun R => ∫ (x : Space) in (Metric.closedBall 0 R)ᶜ, ww x) ∘ fun x => id x * ε) L ≤ δ
  have c : IsCompact ((L⁻¹ • ·) ⁻¹' B) := by rw [Set.preimage_smul_inv₀ hL.ne']; /-> ⊢ IsCompact (L • B) -/ exact hB.smul L
  refine ⟨_, c, ?_, fun N hN x => ?_⟩
  --> ⊢ volume.real ((fun x => L⁻¹ • x) ⁻¹' B) ≤ L ^ 3 * (1 + δ)
  · simpa [Measure.real, hL.ne', abs_of_pos hL, hL, hL.le, cube_vol] using hv
  --> N : ℕ;  hN : L ^ 3 = 6.448 ^ 3 * ↑N;  x : Fin N → Space
  --> ⊢ ∑ i, ∫ (z : Space) in ((fun x => L⁻¹ • x) ⁻¹' B)ᶜ, ww (x i - z) ≤ …
  have : 0 ≤ ∫ x, ww x := integral_nonneg fun _ => (ww_pos _).le
  grw [← h N hN x, sum_mul, ← nsmul_eq_mul, ← Fin.sum_const, ← sum_add_distrib]
  --> ⊢ … ≤ ∑ x_1, (δ + (1 - f (L⁻¹ • x x_1)) * ∫ (x : Space), ww x)
  refine sum_le_sum fun i _ => ?_
  --> i : Fin N;  x✝ : i ∈ univ
  --> ⊢ ∫ (z : Space) in ((fun x => L⁻¹ • x) ⁻¹' B)ᶜ, ww (x i - z) ≤ δ + (1 - f (L⁻¹ • x i)) * ∫ (x : Space), ww x
  have a := ww_int.indicator (measurableSet_closedBall (x := 0) (ε := L * ε)).compl
  --> a : Integrable ((Metric.closedBall 0 (L * ε))ᶜ.indicator ww) volume
  have b := ww_int.const_mul (1 - f (L⁻¹ • x i))
  --> b : Integrable (fun x_1 => (1 - f (L⁻¹ • x i)) * ww x_1) volume
  dsimp only [Function.comp, id] at t
  --> t : ∫ (x : Space) in (Metric.closedBall 0 (L * ε))ᶜ, ww x ≤ δ
  grw [← t, ← integral_indicator c.measurableSet.compl, ← integral_indicator measurableSet_closedBall.compl, ← integral_const_mul, ← integral_add a b]
  --> ⊢ ∫ (x_1 : Space), ((fun x => L⁻¹ • x) ⁻¹' B)ᶜ.indicator (fun z => ww (x i - z)) x_1 ∂volume ≤ ∫ (a : Space), (Metric.closedBall 0 (L * ε))ᶜ.indicator ww a + (1 - f (L⁻¹ • x i)) * ww a
  refine (integral_mono ((ww_int.comp_sub_left _).indicator c.measurableSet.compl) ((a.add b).comp_sub_left (x i)) fun z => ?_).trans_eq (integral_sub_left_eq_self _ _ _)
  --> z : Space  ⊢ … (fun t => ww (x i - t)) z ≤ (… ww + fun x_1 => (1 - f (L⁻¹ • x i)) * ww x_1) (x i - z)
  have w := (ww_pos (x i - z)).le
  --> w : 0 ≤ ww (x i - z)
  have := mul_nonneg (sub_nonneg.2 (f0 (L⁻¹ • x i)).2) w
  --> this : 0 ≤ (1 - f (L⁻¹ • x i)) * ww (x i - z)
  simp only [Set.indicator, Pi.add_apply]; split_ifs with p q <;> try linarith
  --> p : z ∈ ((fun x => L⁻¹ • x) ⁻¹' B)ᶜ;  q : x i - z ∉ (Metric.closedBall 0 (L * ε))ᶜ
  --> ⊢ ww (x i - z) ≤ 0 + (1 - f (L⁻¹ • x i)) * ww (x i - z)
  rw [hf _ _ p (by simpa [← smul_sub, norm_smul, abs_of_pos hL, inv_mul_le_iff₀ hL] using q)]; /-> ⊢ ww (x i - z) ≤ 0 + (1 - 0) * ww (x i - z) -/ simp
lemma electro (i : Integrable m) (h0 : ∀ k, 0 ≤ m k) (hm : Tendsto m (𝓝[≠] 0) atTop) (j : Integrable (vs m)) (v0 : ∀ x, x ≠ 0 → 0 ≤ vs m x) (C : ℝ) {δ : ℝ} (hδ : 0 < δ) :
    ∀ᶠ L : ℝ in atTop, ∃ B, IsCompact B ∧ volume.real B ≤ L ^ 3 * (1 + δ) ∧ ∀ N : ℕ, L ^ 3 = 6.448 ^ 3 * N → ∀ x : Fin N → Space,
    2 * ∑ i, ∑ j ∈ Iio i, vs m (x i - x j) + C * (∑ i, ∫ z in Bᶜ, ww (x i - z)) ≤ 2 * coul (1 / ‖·‖) L x + N * ((∫ k, m k) + (∫ x, vs m x) / 6.448 ^ 3 + 2 * δ) := by
  have E (a b : ℝ) (h : 0 < b) : ∀ᶠ η in 𝓝 0, η * a ≤ b := (Continuous.tendsto (f := (· * a)) (by fun_prop) 0).eventually_le_const (by simpa)
  obtain ⟨η, e0, e1, e2, e3⟩ := ((E 1 δ hδ).and ((E (|C| * ∫ x, ww x) 1 one_pos).and (E (|C| * (1 + 2 * ∫ x, ww x)) δ hδ))).exists_gt
  --> η : ℝ;  e0 : 0 < η;  e1 : η * 1 ≤ δ;  e2 : η * (|C| * ∫ (x : Space), ww x) ≤ 1
  --> e3 : η * (|C| * (1 + 2 * ∫ (x : Space), ww x)) ≤ δ
  filter_upwards [eventually_gt_atTop 0, outside i h0 hm e0, (bg_lim (vs_meas i) j).eventually_const_le (sub_lt_self _ hδ)] with L hL ⟨B, c, v, o⟩ b
  --> L : ℝ;  hL : 0 < L;  B : Set Space;  c : IsCompact B;  v : volume.real B ≤ L ^ 3 * (1 + η)
  --> o : ∀ (N : ℕ), L ^ 3 = 6.448 ^ 3 * ↑N → ∀ (x : Fin N → Space), ∑ i, ∫ (z : Space) in Bᶜ, ww (x i - z) ≤ ↑N * η + η * (2 * ↑N + ∫ (k : Space), m k * ‖nu L x k‖ ^ 2) * ∫ (x : Space), ww x
  --> b : (∫ (x : Space), vs m x) - δ ≤ L ^ 3 * ∫ (z : Space) (y : Space) in cube, vs m (L • z - L • y)
  refine ⟨B, c, by grw [v, ← e1, mul_one], fun N hN x => ?_⟩
  --> N : ℕ;  hN : L ^ 3 = 6.448 ^ 3 * ↑N;  x : Fin N → Space
  have a : C * (∑ i, ∫ z in Bᶜ, ww (x i - z)) ≤ _ := mul_le_mul (le_abs_self C) (o N hN x) (sum_nonneg fun _ _ => integral_nonneg fun _ => (ww_pos _).le) (abs_nonneg _)
  --> a : C * ∑ i, ∫ (z : Space) in Bᶜ, ww (x i - z) ≤ |C| * (↑N * η + η * (2 * ↑N + ∫ (k : Space), m k * ‖nu L x k‖ ^ 2) * ∫ (x : Space), ww x)
  have d : 0 ≤ ∫ k, m k * ‖nu L x k‖ ^ 2 := integral_nonneg fun _ => mul_nonneg (h0 _) (sq_nonneg _)
  have f := sum_le_sum (s := univ) fun i _ => (le_norm_self _).trans (cube_le hL j (x i))
  --> f : ∑ i, ∫ (y : Space) in cube, vs m (x i - L • y) ≤ ∑ i, (∫ (y : Space), ‖vs m y‖) / L ^ 3
  rw [integral_congr_ae ((volume.ae_ne 0).mono fun x h => norm_of_nonneg (v0 x h)), Fin.sum_const, nsmul_eq_mul, mul_div, le_div_iff₀ (pow_pos hL 3)] at f
  --> f : (∑ i, ∫ (y : Space) in cube, vs m (x i - L • y)) * L ^ 3 ≤ ↑N * ∫ (a : Space), vs m a
  rw [hN] at f b
  --> b : (∫ (x : Space), vs m x) - δ ≤ 6.448 ^ 3 * ↑N * ∫ (z : Space) (y : Space) in cube, vs m (L • z - L • y)
  --> f : (∑ i, ∫ (y : Space) in cube, vs m (x i - L • y)) * (6.448 ^ 3 * ↑N) ≤ ↑N * ∫ (a : Space), vs m a
  rw [coul_split hL i j, mul_add 2, (coul_vl i L x).2, coul]
  --> ⊢ … ≤ ((∫ (k : Space), m k * ‖nu L x k‖ ^ 2) - ↑N * ∫ (k : Space), m k) + 2 * ((∑ i, ∑ j < i, vs m (x i - x j) - ↑N * ∑ i, ∫ (y : Space) in cube, vs m (x i - L • y)) + ↑N ^ 2 / 2 * ∫ (z : Space) (y : Space) in cube, vs m (L • z - L • y)) + …
  have n0 : (0 : ℝ) ≤ N := by positivity
  rw [show (6.448 : ℝ) = 6448 / 1000 by norm_num] at f b ⊢
  --> b : (∫ (x : Space), vs m x) - δ ≤ (6448 / 1000) ^ 3 * ↑N * ∫ (z : Space) (y : Space) in cube, vs m (L • z - L • y)
  --> f : (∑ i, ∫ (y : Space) in cube, vs m (x i - L • y)) * ((6448 / 1000) ^ 3 * ↑N) ≤ ↑N * ∫ (a : Space), vs m a
  --> ⊢ … ≤ … + ↑N * ((∫ (k : Space), m k) + (∫ (x : Space), vs m x) / (6448 / 1000) ^ 3 + 2 * δ)
  linear_combination a + (1000 / 6448) ^ 3 * (mul_le_mul_of_nonneg_left b n0 + 2 * f) + mul_le_mul_of_nonneg_left e3 n0 + mul_le_mul_of_nonneg_left e2 d + (1 - (1000 / 6448) ^ 3) * mul_nonneg n0 hδ.le
end

end J
end
end Coul
section Low
open MeasureTheory Real Finset Filter Topology ComplexConjugate FourierTransform SchwartzMap RealInnerProductSpace noncomputable section namespace J
lemma mp_cons {n} : MeasurePreserving fun p : (Bool × Cf n) × Space => (Fin.cons (p.1.1, p.2) p.1.2 : Cf (n + 1)) := by
  convert! (volume_preserving_piFinSuccAbove (fun _ : Fin (n + 1) => XX) 0).symm.comp (volume_preserving_prodAssoc.symm.comp
    (((MeasurePreserving.id _).prod Measure.measurePreserving_swap).comp volume_preserving_prodAssoc))
  --> x✝ : (Bool × Cf n) × Space
  --> ⊢ Fin.cons (x✝.1.1, x✝.2) x✝.1.2 = (⇑(MeasurableEquiv.piFinSuccAbove (fun x => XX) 0).symm ∘ ⇑MeasurableEquiv.prodAssoc.symm ∘ Prod.map id Prod.swap ∘ ⇑MeasurableEquiv.prodAssoc) x✝
  simp [Fin.consEquiv, MeasurableEquiv.prodAssoc]
lemma mp_cons2 {n} : MeasurePreserving fun p : (Bool × Bool × Cf n) × Space × Space => (Fin.cons (p.1.1, p.2.1) (Fin.cons (p.1.2.1, p.2.2) p.1.2.2) : Cf (n + 2)) :=
  (mp_cons.comp (((((MeasurePreserving.id _).prod (mp_cons (n := n))).comp volume_preserving_prodAssoc).prod (.id _)).comp
    (volume_preserving_prodAssoc.symm.comp ((MeasurePreserving.id _).prod Measure.measurePreserving_swap))) :)
lemma mp_mu {α β γ} [MeasureSpace α] [MeasureSpace β] [MeasureSpace γ] [SFinite (volume : Measure β)] {f : α × β → γ} (h : MeasurePreserving f) {g : γ → ℝ} (i : Integrable g) (n) :
    Integrable (fun p => g (f p)) ((mu α n).prod volume) ∧ ∫ p, g (f p) ∂(mu α n).prod volume = (∫ x, g x) / n.factorial := by
  rw [show (mu α n).prod volume = mu (α × β) n from Measure.prod_smul_left (_ : ENNReal), int_mu]
  --> ⊢ Integrable (fun p => g (f p)) (mu (α × β) n) ∧ (∫ (x : α × β), g (f x)) / ↑n.factorial = (∫ (x : γ), g x) / ↑n.factorial
  refine ⟨(h.integrable_comp_of_integrable i).smul_measure_nnreal, ?_⟩
  --> ⊢ (∫ (x : α × β), g (f x)) / ↑n.factorial = (∫ (x : γ), g x) / ↑n.factorial
  rw [← h.map_eq] at i ⊢; /-> i : Integrable g (Measure.map f volume)  ⊢ (∫ (x : α × β), g (f x)) / ↑n.factorial = (∫ (x : γ), g x ∂Measure.map f volume) / ↑n.factorial -/ rw [integral_map h.aemeasurable i.1]
open Equiv in
lemma perm1 {n} (f : Fin (n + 1) → ℝ) : ∑ σ : Perm _, f (σ 0) = n.factorial * ∑ i, f i := by
  simp [← Perm.decomposeFin.symm.sum_comp, Fintype.sum_prod_type, Fintype.card_perm, mul_sum]
open Equiv in
lemma perm2 {n} (f : Fin (n + 2) → Fin (n + 2) → ℝ) : ∑ σ : Perm _, f (σ 0) (σ 1) = n.factorial * ∑ i, (∑ j, f i j - f i i) := by
  rw [← Perm.decomposeFin.symm.sum_comp, Fintype.sum_prod_type, mul_sum]; refine sum_congr rfl fun i _ => ?_
  rw [← Equiv.sum_comp (swap 0 i), Fin.sum_univ_succ]; simp [perm1 fun j => f i (swap 0 i j.succ)]
section
open Equiv
variable {N up : ℕ} {ψ : (Fin N → Space) → ℝ}
def sset (up : ℕ) (t : Fin N → Bool) : Finset (Perm (Fin N)) := {σ | ∀ i, t (σ i) = decide (i.1 < up)}
def KK (N up : ℕ) : ℕ := #(sset up fun i : Fin N => i.1 < up)
lemma stab (h : IsState N up ψ) (σ : Perm (Fin N)) (e : ∀ i, (σ i).1 < up ↔ i.1 < up) (x) : ψ (x ∘ σ) = sg σ * ψ x := by
  induction hn : #σ.support using Nat.strong_induction_on generalizing σ x with | _ n ih
  --> n : ℕ
  --> ih : ∀ m < n, ∀ (σ : Perm (Fin N)), (∀ (i : Fin N), ↑(σ i) < up ↔ ↑i < up) → ∀ (x : Fin N → Space), #σ.support = m → ψ (x ∘ ⇑σ) = sg σ * ψ x
  --> hn : #σ.support = n
  by_cases! h1 : ∀ i, σ i = i
  --> h1 : ∀ (i : Fin N), σ i = i
  · simp [show σ = 1 from Equiv.ext h1, sg]
  --> h1 : ∃ i, σ i ≠ i
  obtain ⟨i, hi⟩ := h1
  --> i : Fin N;  hi : σ i ≠ i
  have := ih _ (hn ▸ Perm.card_support_swap_mul hi) _ (fun j => by simp only [Perm.mul_apply]; grind) (x ∘ swap i (σ i)) rfl
  --> this : ψ ((x ∘ ⇑(swap i (σ i))) ∘ ⇑(swap i (σ i) * σ)) = sg (swap i (σ i) * σ) * ψ (x ∘ ⇑(swap i (σ i)))
  rw [h.2.2.1 _ _ hi.symm (e i).symm] at this
  --> this : ψ ((x ∘ ⇑(swap i (σ i))) ∘ ⇑(swap i (σ i) * σ)) = sg (swap i (σ i) * σ) * -ψ x
  simpa [sg, hi.symm, Function.comp_def] using this
lemma stab2 (h : IsState N up ψ) {t σ τ} (a : σ ∈ sset up t) (b : τ ∈ sset up t) (x) : sg σ * ψ (x ∘ σ) = sg τ * ψ (x ∘ τ) := by
  simp only [sset, mem_filter_univ] at a b
  --> a : ∀ (i : Fin N), t (σ i) = decide (↑i < up);  b : ∀ (i : Fin N), t (τ i) = decide (↑i < up)
  obtain ⟨ρ, rfl⟩ := mul_left_surjective τ σ
  --> ρ : Perm (Fin N);  a : ∀ (i : Fin N), t (((fun x => τ * x) ρ) i) = decide (↑i < up)
  --> ⊢ sg ((fun x => τ * x) ρ) * ψ (x ∘ ⇑((fun x => τ * x) ρ)) = sg τ * ψ (x ∘ ⇑τ)
  rw [Perm.coe_mul, ← Function.comp_assoc, stab h ρ fun i => by simpa [b] using a i, sg_mul]
  --> ⊢ sg τ * sg ρ * (sg ρ * ψ (x ∘ ⇑τ)) = sg τ * ψ (x ∘ ⇑τ)
  linear_combination sg τ * ψ (x ∘ τ) * sg_sq ρ
lemma stab3 (t : Fin N → Bool) (a : Perm (Fin N) → ℝ) (h : ∀ σ ∈ sset up t, ∀ τ ∈ sset up t, a σ = a τ) :
    ‖((∑ σ ∈ sset up t, a σ) / √(KK N up) : ℝ)‖ ^ 2 = ∑ σ ∈ sset up t, a σ ^ 2 := by
  obtain e | ⟨τ, e⟩ := (sset up t).eq_empty_or_nonempty
  --> e : sset up t = ∅
  · simp [e]
  --> τ : Perm (Fin N);  e : τ ∈ sset up t
  have : KK N up = #(sset up t) := card_equiv (.mulLeft τ) (by simp [sset] at e; /-> e : ∀ (i : Fin N), t (τ i) = decide (↑i < up)  ⊢ ∀ (i : Perm (Fin N)), (i ∈ sset up fun i => decide (↑i < up)) ↔ (Equiv.mulLeft τ) i ∈ sset up t -/ simp [sset, e])
  have p := card_pos.2 ⟨τ, e⟩
  --> p : 0 < #(sset up t)
  rw [← sum_congr rfl (h τ e), ← sum_congr rfl fun σ k => congrArg (· ^ 2) (h τ e σ k), norm_eq_abs, sq_abs]
  --> ⊢ ((∑ x ∈ sset up t, a τ) / √↑(KK N up)) ^ 2 = ∑ σ ∈ sset up t, a τ ^ 2
  simp [this, div_pow]; /-> ⊢ (↑(#(sset up t)) * a τ) ^ 2 / ↑(#(sset up t)) = ↑(#(sset up t)) * a τ ^ 2 -/ field_simp
lemma stab4 (up) {g : Perm (Fin N) → (Fin N → Space) → ℝ} (h : ∀ σ, Integrable (g σ)) :
    Integrable (fun x : Cf N => ∑ σ ∈ sset up fun i => (x i).1, g σ ((fun i => (x i).2) ∘ σ)) ∧
    ∫ x : Cf N, ∑ σ ∈ sset up fun i => (x i).1, g σ ((fun i => (x i).2) ∘ σ) = ∫ y, ∑ σ, g σ y := by
  have m := volume_measurePreserving_arrowProdEquivProdArrow Bool Space (Fin N)
  --> m : MeasurePreserving (⇑(MeasurableEquiv.arrowProdEquivProdArrow Bool Space (Fin N))) volume volume
  have i (σ) := (Integrable.of_finite (μ := volume) (f := fun t => if σ ∈ sset up t then (1 : ℝ) else 0)).mul_prod (intg_perm σ (h σ))
  --> i : ∀ (σ : Perm (Fin N)), Integrable (fun z => (if σ ∈ sset up z.1 then 1 else 0) * g σ (z.2 ∘ ⇑σ)) (volume.prod volume)
  have a := m.integrable_comp_of_integrable (integrable_finsetSum univ fun σ _ => i σ)
  --> a : Integrable ((fun a => ∑ i, (if i ∈ sset up a.1 then 1 else 0) * g i (a.2 ∘ ⇑i)) ∘ ⇑(MeasurableEquiv.arrowProdEquivProdArrow Bool Space (Fin N))) volume
  have b := (m.integral_comp' _).trans (integral_finsetSum univ fun σ _ => i σ)
  --> b : ∫ (x : Fin N → Bool × Space), ∑ i, (if i ∈ sset up ((MeasurableEquiv.arrowProdEquivProdArrow Bool Space (Fin N)) x).1 then 1 else 0) * g i (((MeasurableEquiv.arrowProdEquivProdArrow Bool Space (Fin N)) x).2 ∘ ⇑i) ∂volume = ∑ i, ∫ (a : (Fin N → Bool) × (Fin N → Space)), (if i ∈ sset up a.1 then 1 else 0) * g i (a.2 ∘ ⇑i) ∂volume
  refine ⟨a.congr (.of_forall fun _ => by simp; rfl), .trans (icg fun _ => by simp; rfl) (b.trans ?_)⟩
  --> ⊢ ∑ i, ∫ (a : (Fin N → Bool) × (Fin N → Space)), (if i ∈ sset up a.1 then 1 else 0) * g i (a.2 ∘ ⇑i) ∂volume = ∫ (y : Fin N → Space), ∑ σ, g σ y
  rw [integral_finsetSum _ fun σ _ => h σ]; refine sum_congr rfl fun σ _ => ?_
  --> σ : Perm (Fin N);  x✝ : σ ∈ univ
  --> ⊢ ∫ (a : (Fin N → Bool) × (Fin N → Space)), (if σ ∈ sset up a.1 then 1 else 0) * g σ (a.2 ∘ ⇑σ) ∂volume = ∫ (a : Fin N → Space), g σ a ∂volume
  have e (t) : σ ∈ sset up t ↔ t = fun i => decide ((σ.symm i).1 < up) := by rw [funext_iff, ← σ.forall_congr_right]; /-> ⊢ σ ∈ sset up t ↔ ∀ (a : Fin N), t (σ a) = decide (↑((Equiv.symm σ) (σ a)) < up) -/ simp [sset]
  rw [Measure.volume_eq_prod, integral_prod_mul (fun t => if σ ∈ sset up t then (1 : ℝ) else 0) fun y => g σ (y ∘ σ), int_perm, integral_fintype .of_finite]
  --> ⊢ (∑ x, volume.real {x} • if σ ∈ sset up x then 1 else 0) * ∫ (x : Fin N → Space), g σ x = …
  simp [e, Measure.real, volume_pi, show (volume : Measure Bool) = .count from rfl]
def full (up : ℕ) (ψ : (Fin N → Space) → ℝ) (x : Cf N) : ℂ := ((∑ σ ∈ sset up fun i => (x i).1, sg σ * ψ ((fun i => (x i).2) ∘ σ)) / √(KK N up) : ℝ)
lemma full_alt : full up ψ = alt fun x => (if ∀ i, (x i).1 = decide (i.1 < up) then 1 else 0) * (ψ (fun i => (x i).2) / √(KK N up) : ℝ) := by
  ext x; simp only [full, alt, sset]; push_cast; rw [sum_div, sum_filter]; simp [mul_div, ite_div]; /-> x : Cf N  ⊢ (∑ a, if ∀ (i : Fin N), (x (a i)).1 = decide (↑i < up) then ↑(sg a) * ↑(ψ ((fun i => (x i).2) ∘ ⇑a)) / ↑√↑(KK N up) else 0) = ∑ x_1, if ∀ (i : Fin N), (x (x_1 i)).1 = decide (↑i < up) then ↑(sg x_1) * ↑(ψ fun i => (x (x_1 i)).2) / ↑√↑(KK N up) else 0 -/ rfl
lemma full_cc (h : IsState N up ψ) : Cc (full up ψ) := by
  have := h.1.continuous
  --> this : Continuous ψ
  refine ⟨?_, .intro (K := Set.univ.pi fun _ => Set.univ ×ˢ ⋃ j, (· j) '' tsupport ψ)
    (isCompact_univ_pi fun _ => isCompact_univ.prod (isCompact_iUnion fun _ => h.2.1.image (by fun_prop))) fun x hx => ?_⟩
  --> ⊢ Continuous (full up ψ)
  · rw [full_alt]; refine continuous_finsetSum _ fun σ _ => .const_mul (.mul ?_ (by dsimp; fun_prop)) _
    --> σ : Perm (Fin N);  x✝ : σ ∈ univ
    --> ⊢ Continuous fun a => if ∀ (i : Fin N), ((a ∘ ⇑σ) i).1 = decide (↑i < up) then 1 else 0
    exact (continuous_of_discreteTopology (f := fun t : Fin N → Bool => if ∀ i, t i = decide (i.1 < up) then (1 : ℂ) else 0)).comp (f := fun (x : Cf N) i => (x (σ i)).1) (by fun_prop)
  --> x : Cf N;  hx : x ∉ Set.univ.pi fun x => Set.univ ×ˢ ⋃ j, (fun x => x j) '' tsupport ψ
  --> ⊢ full up ψ x = 0
  rw [full, sum_eq_zero fun σ _ => by rw [image_eq_zero_of_notMem_tsupport (f := ψ) fun h => hx fun i _ => ⟨trivial, Set.mem_iUnion.2 ⟨σ.symm i, _, h, by simp⟩⟩, mul_zero]]; /-> ⊢ ↑(0 / √↑(KK N up)) = 0 -/ simp
lemma full_mem (h : IsState N up ψ) : full up ψ ∈ VV N := by
  obtain ⟨c, s⟩ := full_cc h
  --> c : Continuous (full up ψ);  s : HasCompactSupport (full up ψ)
  have p (x : Cf N) : 0 < ∏ i, ww (x i).2 := prod_pos fun _ _ => ww_pos _
  obtain ⟨C, k⟩ := (c.norm.div (by fun_prop) fun x => (p x).ne').bounded_above_of_compact_support (s.mono fun x => mt (by simp +contextual))
  --> C : ℝ;  k : ∀ (x : Cf N), ‖((fun x => ‖full up ψ x‖) / fun x => ∏ i, ww (x i).2) x‖ ≤ C
  exact ⟨c, ⟨C, (norm_nonneg _).trans (k default), fun x => (div_le_iff₀ (p x)).1 ((le_abs_self _).trans (k x))⟩, by simp [full_alt, alt_perm]⟩
lemma full_ex (h : IsState N up ψ) (O : (Fin N → Space) → ℝ) (i : ∀ σ : Perm _, Integrable fun y => O (y ∘ σ) * ψ y ^ 2) :
    Integrable (fun x => O (fun i => (x i).2) * ‖full up ψ x‖ ^ 2) ∧ ∫ x, O (fun i => (x i).2) * ‖full up ψ x‖ ^ 2 = ∫ y, (∑ σ : Perm _, O (y ∘ σ)) * ψ y ^ 2 := by
  simp only [full, Complex.norm_real, fun t x => stab3 t _ fun σ a τ b => stab2 h a b x, sum_mul, mul_sum, mul_pow, sq (sg _), sg_sq, one_mul]
  --> ⊢ Integrable (fun x => ∑ i ∈ sset up fun i => (x i).1, (O fun i => (x i).2) * ψ ((fun i => (x i).2) ∘ ⇑i) ^ 2) volume ∧ ∫ (x : Cf N), ∑ i ∈ sset up fun i => (x i).1, (O fun i => (x i).2) * ψ ((fun i => (x i).2) ∘ ⇑i) ^ 2 = ∫ (y : Fin N → Space), ∑ i, O (y ∘ ⇑i) * ψ y ^ 2
  have := stab4 up fun σ => i σ.symm
  --> this : Integrable (fun x => ∑ σ ∈ sset up fun i => (x i).1, O (((fun i => (x i).2) ∘ ⇑σ) ∘ ⇑(Equiv.symm σ)) * ψ ((fun i => (x i).2) ∘ ⇑σ) ^ 2) volume ∧ ∫ (x : Cf N), ∑ σ ∈ sset up fun i => (x i).1, O (((fun i => (x i).2) ∘ ⇑σ) ∘ ⇑(Equiv.symm σ)) * ψ ((fun i => (x i).2) ∘ ⇑σ) ^ 2 = ∫ (y : Fin N → Space), ∑ σ, O (y ∘ ⇑(Equiv.symm σ)) * ψ y ^ 2
  simp only [Function.comp_assoc, self_comp_symm, Function.comp_id] at this
  --> this : Integrable (fun x => ∑ x_1 ∈ sset up fun i => (x i).1, (O fun i => (x i).2) * ψ ((fun i => (x i).2) ∘ ⇑x_1) ^ 2) volume ∧ ∫ (x : Cf N), ∑ x_1 ∈ sset up fun i => (x i).1, (O fun i => (x i).2) * ψ ((fun i => (x i).2) ∘ ⇑x_1) ^ 2 = …
  exact ⟨this.1, this.2.trans (icg fun _ => Fintype.sum_equiv (.inv _) _ _ fun _ => rfl)⟩
def dd (b : Space → ℂ) (x : Space) : ℝ := ∑ k, ‖fderiv ℝ b x (EuclideanSpace.single k 1)‖ ^ 2
lemma sq_c (h : IsState N up ψ) : Continuous fun x => ψ x ^ 2 := h.1.continuous.pow 2
lemma sq_s (h : IsState N up ψ) : HasCompactSupport fun x => ψ x ^ 2 := h.2.1.comp_left (g := (· ^ 2)) (by simp)
variable {n : ℕ} {ψ : (Fin (n + 3) → Space) → ℝ} (h : IsState (n + 3) up ψ)
lemma full_sl (b x) (w : Cf (n + 2)) : (fun i => ((Fin.cons (b, x) w : Cf _) i).1) = Fin.cons b (fun i => (w i).1) ∧
    (fun i => ((Fin.cons (b, x) w : Cf _) i).2) = Function.update (Fin.cons 0 fun i => (w i).2) 0 x := by
  constructor <;> exact funext (Fin.cases (by simp) (by simp))
include h in
lemma full_cd {E : Type} [NormedAddCommGroup E] [NormedSpace ℝ E] (f : E → Cf (n + 3)) (a : ∀ x i, (f x i).1 = (f 0 i).1) (b : ∀ i, ContDiff ℝ (⊤ : ℕ∞) fun x => (f x i).2) :
    ContDiff ℝ (⊤ : ℕ∞) fun x => full up ψ (f x) := by
  generalize f 0 = t at a
  --> t : Cf (n + 3);  a : ∀ (x : E) (i : Fin (n + 3)), (f x i).1 = (t i).1
  have := h.1
  --> this : ContDiff ℝ (↑⊤) ψ
  simp only [full, a, Function.comp_def]; /-> ⊢ ContDiff ℝ ↑⊤ fun x => ↑((∑ x_1 ∈ sset up fun i => (t i).1, sg x_1 * ψ fun x_2 => (f x (x_1 x_2)).2) / √↑(KK (n + 3) up)) -/ fun_prop
abbrev mkSt : St := ⟨n, ⟨_, full_mem h⟩, (full_cc h).s, fun b w => by
    --> ⊢ ContDiff ℝ ↑⊤ fun x => ↑⟨full up ψ, ⋯⟩ (Fin.cons (b, x) w)
    exact full_cd h (fun x => Fin.cons (b, x) w) (fun _ => Fin.cases rfl fun _ => rfl) (Fin.cases contDiff_id fun i => contDiff_const (c := (w i).2)), by
  --> ⊢ (ip ⟨full up ψ, ⋯⟩) ⟨full up ψ, ⋯⟩ = 1
  have := (full_ex h (fun _ => 1) fun _ => cs_mul (sq_c h) (sq_s h) continuous_const).2
  --> this : ∫ (x : Cf (n + 3)), 1 * ‖full up ψ x‖ ^ 2 = ∫ (y : Fin (n + 3) → Space), (∑ σ, 1) * ψ y ^ 2
  simp only [one_mul, integral_const_mul, h.2.2.2] at this
  --> this : ∫ (x : Cf (n + 3)), ‖full up ψ x‖ ^ 2 = (∑ σ, 1) * 1
  simp only [ip_eq, re_cm, this]; /-> ⊢ (∑ σ, 1) * 1 / ↑(n + 3).factorial = 1 -/ simp [Fintype.card_perm, Nat.factorial_ne_zero]⟩
lemma mk_den {f} (c : Continuous f) : (mkSt h).den f = ∫ y, (∑ i, f (y i)) * ψ y ^ 2 := by
  obtain ⟨a, b⟩ := full_ex h (fun y => f (y 0)) fun _ => cs_mul (sq_c h) (sq_s h) (by dsimp; /-> x✝ : Perm (Fin (n + 3))  ⊢ Continuous fun y => f (y (x✝ 0)) -/ fun_prop)
  --> a : Integrable (fun x => f ((fun i => (x i).2) 0) * ‖full up ψ x‖ ^ 2) volume
  --> b : ∫ (x : Cf (n + 3)), f ((fun i => (x i).2) 0) * ‖full up ψ x‖ ^ 2 = ∫ (y : Fin (n + 3) → Space), (∑ σ, f ((y ∘ ⇑σ) 0)) * ψ y ^ 2
  refine (mp_mu mp_cons a _).2.trans ?_
  --> ⊢ (∫ (x : Fin (n + 2 + 1) → XX), f ((fun i => (x i).2) 0) * ‖full up ψ x‖ ^ 2) / ↑((mkSt h).n + 2).factorial = …
  rw [b, ← integral_div]; ic y; dsimp; rw [perm1 fun i => f (y i)]; /-> y : Fin (n + 3) → Space  ⊢ (↑(n + 2).factorial * ∑ i, f (y i)) * ψ y ^ 2 / ↑(n + 2).factorial = (∑ i, f (y i)) * ψ y ^ 2 -/ field_simp
def St.pair (s : St) (v : Space → ℝ) (u : ℝ) := Integrable (fun p => v (p.2.1 - p.2.2) * ‖s.s2 p‖ ^ 2) (s.m2.prod volume) ∧
  ∫ p, v (p.2.1 - p.2.2) * ‖s.s2 p‖ ^ 2 ∂s.m2.prod volume = u
lemma mk_pair {m} (i : Integrable m) : (mkSt h).pair (vs m) (∫ y, (2 * ∑ i, ∑ j ∈ Iio i, vs m (y i - y j)) * ψ y ^ 2) := by
  obtain ⟨a, b⟩ := full_ex h (fun y => vs m (y 0 - y 1)) fun σ => pair_vs i (sq_c h) (sq_s h) (σ 0) (σ 1) (by simp)
  --> a : Integrable (fun x => vs m ((fun i => (x i).2) 0 - (fun i => (x i).2) 1) * ‖full up ψ x‖ ^ 2) volume
  --> b : ∫ (x : Cf (n + 3)), vs m ((fun i => (x i).2) 0 - (fun i => (x i).2) 1) * ‖full up ψ x‖ ^ 2 = ∫ (y : Fin (n + 3) → Space), (∑ σ, vs m ((y ∘ ⇑σ) 0 - (y ∘ ⇑σ) 1)) * ψ y ^ 2
  refine ⟨(mp_mu mp_cons2 a _).1, (mp_mu mp_cons2 a _).2.trans ?_⟩
  --> ⊢ (∫ (x : Fin (n + 1 + 1 + 1) → XX), vs m ((fun i => (x i).2) 0 - (fun i => (x i).2) 1) * ‖full up ψ x‖ ^ 2) / ↑((mkSt h).n + 1).factorial = ∫ (y : Fin (n + 3) → Space), …
  rw [b, ← integral_div]; ic y; dsimp
  --> y : Fin (n + 3) → Space  ⊢ (∑ σ, vs m (y (σ 0) - y (σ 1))) * ψ y ^ 2 / ↑(n + 1).factorial = …
  rw [perm2 fun i j => vs m (y i - y j), sum_sub_distrib, sum_sym _ fun i j => by rw [vs, ← vl_neg, neg_sub, norm_sub_rev, vs], add_sub_cancel_right]; /-> ⊢ ↑(n + 1).factorial * … * ψ y ^ 2 / ↑(n + 1).factorial = (2 * ∑ i, ∑ j < i, vs m (y i - y j)) * ψ y ^ 2 -/ field_simp
def St.kin (s : St) (u : ℝ) := Integrable (fun p => dd (fun x => s.s1 (p.1, x)) p.2) (s.m1.prod volume) ∧ ∫ p, dd (fun x => s.s1 (p.1, x)) p.2 ∂s.m1.prod volume = u
lemma der_int {N} {ψ : (Fin N → Space) → ℝ} (c : ContDiff ℝ (⊤ : ℕ∞) ψ) (s : HasCompactSupport ψ) (v) : Integrable fun y => fderiv ℝ ψ y v ^ 2 :=
  by
  have a : Continuous fun y => fderiv ℝ ψ y v := (c.continuous_fderiv (by simp)).clm_apply continuous_const
  simp only [sq]; exact cs_mul a (s.fderiv_apply ℝ v) a
lemma mk_kin : (mkSt h).kin (2 * kinetic ψ) := by
  set g := fun (i : Fin (n + 3)) y => ∑ k, fderiv ℝ ψ y (Pi.single i (EuclideanSpace.single k 1)) ^ 2
  obtain ⟨a, b⟩ := stab4 up (g := fun σ => g (σ.symm 0)) fun σ => integrable_finsetSum _ fun _ _ => der_int h.1 h.2.1 _
  --> a : Integrable (fun x => ∑ σ ∈ sset up fun i => (x i).1, g ((Equiv.symm σ) 0) ((fun i => (x i).2) ∘ ⇑σ)) volume
  --> b : ∫ (x : Cf (n + 3)), ∑ σ ∈ sset up fun i => (x i).1, g ((Equiv.symm σ) 0) ((fun i => (x i).2) ∘ ⇑σ) = ∫ (y : Fin (n + 3) → Space), ∑ σ, g ((Equiv.symm σ) 0) y
  have e (w x) : dd (fun x => (mkSt h).s1 (w, x)) x = ∑ σ ∈ sset up fun i => ((Fin.cons (w.1, x) w.2 : Cf (n + 3)) i).1, g (σ.symm 0) ((fun i => ((Fin.cons (w.1, x) w.2 : Cf (n + 3)) i).2) ∘ σ) := by
    simp only [dd, St.s1, full, full_sl, g]; rw [sum_comm]; refine sum_congr rfl fun k _ => ?_
    --> k : Fin 3;  x✝ : k ∈ univ
    --> ⊢ ‖(fderiv ℝ (fun x => ↑((∑ x_1 ∈ sset up (Fin.cons w.1 fun i => (w.2 i).1), sg x_1 * ψ (Function.update (Fin.cons 0 fun i => (w.2 i).2) 0 x ∘ ⇑x_1)) / √↑(KK (n + 3) up))) x) (EuclideanSpace.single k 1)‖ ^ 2 = ∑ x_1 ∈ sset up (Fin.cons w.1 fun i => (w.2 i).1), (fderiv ℝ ψ (Function.update (Fin.cons 0 fun i => (w.2 i).2) 0 x ∘ ⇑x_1)) (Pi.single ((Equiv.symm x_1) 0) (EuclideanSpace.single k 1)) ^ 2
    generalize (Fin.cons 0 fun i => (w.2 i).2 : Fin (n + 3) → Space) = y
    --> y : Fin (n + 2 + 1) → Space
    --> ⊢ ‖(fderiv ℝ (fun x => ↑((∑ x_1 ∈ …, sg x_1 * ψ (Function.update y 0 x ∘ ⇑x_1)) / √↑(KK (n + 3) up))) x) (EuclideanSpace.single k 1)‖ ^ 2 = ∑ x_1 ∈ …, (fderiv ℝ ψ (Function.update y 0 x ∘ ⇑x_1)) … ^ 2
    generalize (Fin.cons w.1 fun i => (w.2 i).1 : Fin (n + 3) → Bool) = t
    --> t : Fin (n + 2 + 1) → Bool
    --> ⊢ ‖(fderiv ℝ (fun x => ↑((∑ x_1 ∈ sset up t, …) / √↑(KK (n + 3) up))) x) (EuclideanSpace.single k 1)‖ ^ 2 = ∑ x_1 ∈ sset up t, …
    have d (σ : Perm _) : HasFDerivAt (fun x => sg σ * ψ (Function.update y 0 x ∘ σ))
        (sg σ • (fderiv ℝ ψ (Function.update y 0 x ∘ σ)).comp (.single ℝ (fun _ => Space) (σ.symm 0))) x := by
      simp only [Function.update_comp_equiv]
      --> ⊢ HasFDerivAt (fun x => sg σ * ψ (Function.update (y ∘ ⇑σ) ((Equiv.symm σ) 0) x)) (sg σ • fderiv ℝ ψ (Function.update (y ∘ ⇑σ) ((Equiv.symm σ) 0) x) ∘SL …) x
      refine ((h.1.differentiable (by simp) _).hasFDerivAt.comp x ((hasFDerivAt_update (𝕜 := ℝ) (i := σ.symm 0) (y ∘ σ) x).congr_fderiv ?_)).const_mul _
      --> ⊢ ContinuousLinearMap.pi (Pi.single ((Equiv.symm σ) 0) (ContinuousLinearMap.id ℝ Space)) = …
      ext v i : 2; simp [Pi.single_apply]; /-> v : Space;  i : Fin (n + 3)  ⊢ (if i = (Equiv.symm σ) 0 then ContinuousLinearMap.id ℝ Space else 0) v = if i = (Equiv.symm σ) 0 then v else 0 -/ split_ifs <;> rfl
    --> d : ∀ (σ : Perm (Fin (n + 3))), HasFDerivAt (fun x => sg σ * ψ (Function.update y 0 x ∘ ⇑σ)) (sg σ • fderiv ℝ ψ (Function.update y 0 x ∘ ⇑σ) ∘SL ContinuousLinearMap.single ℝ (fun x => Space) ((Equiv.symm σ) 0)) x
    erw [(Complex.ofRealCLM.hasFDerivAt.comp x ((HasFDerivAt.fun_sum (u := sset up t) fun σ _ => d σ).mul_const (√(KK (n + 3) up))⁻¹)).fderiv]
    --> ⊢ ‖(Complex.ofRealCLM ∘SL ((√↑(KK (n + 3) up))⁻¹ • ∑ i ∈ sset up t, sg i • fderiv ℝ ψ (Function.update y 0 x ∘ ⇑i) ∘SL ContinuousLinearMap.single ℝ (fun x => Space) ((Equiv.symm i) 0))) (EuclideanSpace.single k 1)‖ ^ 2 = …
    have := stab3 (up := up) t (fun σ => fderiv ℝ (fun x => sg σ * ψ (Function.update y 0 x ∘ σ)) x (EuclideanSpace.single k 1)) fun σ a τ b => by simp only [stab2 h a b]
    --> this : ‖(∑ σ ∈ sset up t, (fderiv ℝ (fun x => sg σ * ψ (Function.update y 0 x ∘ ⇑σ)) x) (EuclideanSpace.single k 1)) / √↑(KK (n + 2 + 1) up)‖ ^ 2 = ∑ σ ∈ sset up t, (fderiv ℝ (fun x => sg σ * ψ (Function.update y 0 x ∘ ⇑σ)) x) (EuclideanSpace.single k 1) ^ 2
    simp only [(d _).fderiv] at this
    --> this : ‖(∑ x_1 ∈ sset up t, (sg x_1 • fderiv ℝ ψ (Function.update y 0 x ∘ ⇑x_1) ∘SL ContinuousLinearMap.single ℝ (fun x => Space) ((Equiv.symm x_1) 0)) (EuclideanSpace.single k 1)) / √↑(KK (n + 2 + 1) up)‖ ^ 2 = ∑ x_1 ∈ sset up t, (sg x_1 • fderiv ℝ ψ (Function.update y 0 x ∘ ⇑x_1) ∘SL ContinuousLinearMap.single ℝ (fun x => Space) ((Equiv.symm x_1) 0)) (EuclideanSpace.single k 1) ^ 2
    rw [ContinuousLinearMap.comp_apply, Complex.ofRealCLM_apply, Complex.norm_real]
    --> ⊢ ‖… (EuclideanSpace.single k 1)‖ ^ 2 = …
    simpa [mul_pow, sq (sg _), div_eq_inv_mul] using this
  simp only [St.kin, e]
  --> ⊢ Integrable (fun p => ∑ x ∈ sset up fun i => (Fin.cons (p.1.1, p.2) p.1.2 i).1, g ((Equiv.symm x) 0) ((fun i => (Fin.cons (p.1.1, p.2) p.1.2 i).2) ∘ ⇑x)) ((mkSt h).m1.prod volume) ∧ ∫ (p : (Bool × Cf (n + 2)) × Space), ∑ x ∈ sset up fun i => (Fin.cons (p.1.1, p.2) p.1.2 i).1, g ((Equiv.symm x) 0) ((fun i => (Fin.cons (p.1.1, p.2) p.1.2 i).2) ∘ ⇑x) ∂(mkSt h).m1.prod volume = 2 * kinetic ψ
  refine ⟨(mp_mu mp_cons a _).1, (mp_mu mp_cons a _).2.trans ?_⟩
  --> ⊢ (∫ (x : Fin (n + 2 + 1) → XX), ∑ σ ∈ sset up fun i => (x i).1, g ((Equiv.symm σ) 0) ((fun i => (x i).2) ∘ ⇑σ)) / ↑((mkSt h).n + 2).factorial = 2 * kinetic ψ
  rw [b, icg fun y => (Fintype.sum_equiv (.inv _) (fun σ : Perm _ => g (σ.symm 0) y) _ fun _ => rfl).trans (perm1 (g · y)), integral_const_mul, kinetic]
  --> ⊢ (↑(n + 2).factorial * ∫ (a : Fin (n + 3) → Space), ∑ i, g i a ∂volume) / ↑((mkSt h).n + 2).factorial = 2 * (1 / 2 * ∫ (x : Fin (n + 3) → Space), ∑ i, ∑ k, (fderiv ℝ ψ x) (Pi.single i (EuclideanSpace.single k 1)) ^ 2)
  field_simp; /-> ⊢ … = ∫ (x : Fin (n + 3) → Space), ∑ x_1, ∑ x_2, (fderiv ℝ ψ x) (Pi.single x_1 (EuclideanSpace.single x_2 1)) ^ 2 -/ rfl
end

lemma mk_sm {n up ψ} (h : IsState (n + 3) up ψ) (w) : ContDiff ℝ (⊤ : ℕ∞) fun x => (mkSt h).s2 (w, x) := by
  exact full_cd h (fun x : Space × Space => Fin.cons (w.1, x.1) (Fin.cons (w.2.1, x.2) w.2.2)) (fun _ => Fin.cases rfl (Fin.cases rfl fun _ => rfl))
    (Fin.cases contDiff_fst (Fin.cases contDiff_snd fun i => contDiff_const (c := (w.2.2 i).2)))

end J
end
end Low
section Wick
open MeasureTheory Real Finset Filter Topology ComplexConjugate FourierTransform SchwartzMap RealInnerProductSpace noncomputable section namespace J
open MvPolynomial
abbrev PP := MvPolynomial (Fin 3) ℝ
def ev (p : PP) (x : Space) : ℝ := eval (fun i => x i) p
@[fun_prop] lemma tg_co (i) : TG fun k : Space => k i := (EuclideanSpace.proj i).hasTemperateGrowth
@[fun_prop] lemma tg_ev (p) : TG (ev p) := by
  unfold ev; induction p using MvPolynomial.induction_on <;> simp only [eval_C, eval_add, eval_mul, eval_X] <;> fun_prop
@[fun_prop] lemma cont_ev (p) : Continuous (ev p) := (tg_ev p).1.continuous
lemma ev_der (p x i) : HasDerivAt (fun t : ℝ => ev p (x + t • EuclideanSpace.single i 1)) (ev (pderiv i p) x) 0 := by
  unfold ev; induction p using MvPolynomial.induction_on with
  --> a✝ : ℝ
  --> ⊢ HasDerivAt (fun t => (eval fun i_1 => (x + t • EuclideanSpace.single i 1).ofLp i_1) (C a✝)) ((eval fun i => x.ofLp i) ((pderiv i) (C a✝))) 0
  | C => simp [hasDerivAt_const]
  --> p✝ q✝ : MvPolynomial (Fin 3) ℝ
  --> a : HasDerivAt (fun t => (eval fun i_1 => (x + t • EuclideanSpace.single i 1).ofLp i_1) p✝) ((eval fun i => x.ofLp i) ((pderiv i) p✝)) 0
  --> b : HasDerivAt (fun t => (eval fun i_1 => (x + t • EuclideanSpace.single i 1).ofLp i_1) q✝) ((eval fun i => x.ofLp i) ((pderiv i) q✝)) 0
  --> ⊢ HasDerivAt (fun t => (eval fun i_1 => (x + t • EuclideanSpace.single i 1).ofLp i_1) (p✝ + q✝)) ((eval fun i => x.ofLp i) ((pderiv i) (p✝ + q✝))) 0
  | add _ _ a b => simpa using a.fun_add b
  | mul_X p j h =>
    --> p : MvPolynomial (Fin 3) ℝ;  j : Fin 3
    --> h : HasDerivAt (fun t => (eval fun i_1 => (x + t • EuclideanSpace.single i 1).ofLp i_1) p) ((eval fun i => x.ofLp i) ((pderiv i) p)) 0
    --> ⊢ HasDerivAt (fun t => (eval fun i_1 => (x + t • EuclideanSpace.single i 1).ofLp i_1) (p * X j)) ((eval fun i => x.ofLp i) ((pderiv i) (p * X j))) 0
    simp only [eval_mul, eval_X]
    --> ⊢ HasDerivAt (fun t => … p * (x + t • EuclideanSpace.single i 1).ofLp j) … 0
    refine (h.fun_mul (((hasDerivAt_id' 0).mul_const _).const_add (x j))).congr_deriv ?_
    --> ⊢ (eval fun i => x.ofLp i) ((pderiv i) p) * (x.ofLp j + 0 * (WithLp.equiv 2 ((i : Fin 3) → (fun x => ℝ) i)).toFun (EuclideanSpace.single i 1) j) + (eval fun i_1 => (x + 0 • EuclideanSpace.single i 1).ofLp i_1) p * (1 * (WithLp.equiv 2 ((i : Fin 3) → (fun x => ℝ) i)).toFun (EuclideanSpace.single i 1) j) = (eval fun i => x.ofLp i) ((pderiv i) (p * X j))
    by_cases e : j = i <;> simp [e] <;> ring
def Dv (i : Fin 3) : PP →ₗ[ℝ] PP := LinearMap.mulLeft ℝ (X i) - (pderiv i).toLinearMap
lemma Dv_eq (i p) : Dv i p = X i * p - pderiv i p := rfl
def pg (p : PP) (c : ℝ) (x : Space) : ℂ := (ev p (c • x) * ga (c ^ 2 / 2) x : ℝ)
lemma pg_sch (p) {c} (h : 0 < c) : Sch (pg p c) := sch_pg (by positivity) (by fun_prop)
lemma pg_der (p) {c} (h : 0 < c) (x i) : fderiv ℝ (pg p c) x (EuclideanSpace.single i 1) = -c * pg (Dv i p) c x := by
  rw [← ((pg_sch p h).tg.1.differentiable (by simp) x).lineDeriv_eq_fderiv]
  --> ⊢ lineDeriv ℝ (pg p c) x (EuclideanSpace.single i 1) = -↑c * pg ((Dv i) p) c x
  have a := (ev_der p (c • x) i).comp_of_eq 0 ((hasDerivAt_id' 0).const_mul c) (by simp)
  --> a : HasDerivAt ((fun t => ev p (c • x + t • EuclideanSpace.single i 1)) ∘ fun y => c * y) (ev ((pderiv i) p) (c • x) * (c * 1)) 0
  have := (a.fun_mul ((ga_der (c ^ 2 / 2) x).hasLineDerivAt (EuclideanSpace.single i 1))).ofReal_comp.deriv
  --> this : deriv (fun y => ↑(((fun t => ev p (c • x + t • EuclideanSpace.single i 1)) ∘ fun y => c * y) y * ga (c ^ 2 / 2) (x + y • EuclideanSpace.single i 1))) 0 = ↑(ev ((pderiv i) p) (c • x) * (c * 1) * ga (c ^ 2 / 2) (x + 0 • EuclideanSpace.single i 1) + ((fun t => ev p (c • x + t • EuclideanSpace.single i 1)) ∘ fun y => c * y) 0 * (ga (c ^ 2 / 2) x • (-2 * (c ^ 2 / 2)) • (innerSL ℝ) x) (EuclideanSpace.single i 1))
  simp only [lineDeriv, pg, smul_add, ← mul_smul]; refine this.trans ?_
  --> ⊢ ↑(ev ((pderiv i) p) (c • x) * (c * 1) * ga (c ^ 2 / 2) (x + 0 • EuclideanSpace.single i 1) + ((fun t => ev p (c • x + t • EuclideanSpace.single i 1)) ∘ fun y => c * y) 0 * (ga (c ^ 2 / 2) x • (-2 * (c ^ 2 / 2)) • (innerSL ℝ) x) (EuclideanSpace.single i 1)) = -↑c * ↑(ev ((Dv i) p) (c • x) * ga (c ^ 2 / 2) x)
  simp [Dv_eq, ev, EuclideanSpace.inner_single_right]; /-> ⊢ ↑((eval fun i => c * x.ofLp i) ((pderiv i) p)) * ↑c * ↑(ga (c ^ 2 / 2) x) + -(↑((eval fun i => c * x.ofLp i) p) * (↑(ga (c ^ 2 / 2) x) * (2 * (↑c ^ 2 / 2) * ↑(x.ofLp i)))) = -(↑c * ((↑c * ↑(x.ofLp i) * ↑((eval fun i => c * x.ofLp i) p) - ↑((eval fun i => c * x.ofLp i) ((pderiv i) p))) * ↑(ga (c ^ 2 / 2) x))) -/ ring
def Rel (α : ℝ) (f : Space → ℂ) (q : PP) : Prop := TG f ∧ ft (fun k => f k * ga (α ^ 2 / 2) k) = fun x => gz (α ^ 2 / 2) * pg q (2 * π / α) x
lemma ft_mul (c f x) : ft (fun k => c * f k) x = c * ft f x := by simp only [ft, ← integral_const_mul]; /-> ⊢ ∫ (k : Space), ee (-⟪k, x⟫) * (c * f k) = ∫ (a : Space), c * (ee (-⟪a, x⟫) * f a) -/ bring
section
variable {α : ℝ} (h : 0 < α) {f g : Space → ℂ} {p q : PP}
include h
lemma Rel.one : Rel α (fun _ => 1) 1 := ⟨.const _, by
  --> ⊢ (ft fun k => (fun x => 1) k * ↑(ga (α ^ 2 / 2) k)) = fun x => ↑(gz (α ^ 2 / 2)) * pg 1 (2 * π / α) x
  ext x; simp [ft_ga (by positivity : 0 < α ^ 2 / 2), pg, ev]; left; congr 1; /-> x : Space  ⊢ π ^ 2 / (α ^ 2 / 2) = (2 * π / α) ^ 2 / 2 -/ field_simp⟩
lemma Rel.lin (a : Rel α f p) (b : Rel α g q) (r s : ℝ) : Rel α (fun k => r * f k + s * g k) (r • p + s • q) := by
  have := a.1; have := b.1; have S := sch_ga (by positivity : 0 < α ^ 2 / 2)
  --> this✝ : TG f;  this : TG g;  S : Sch fun x => ↑(ga (α ^ 2 / 2) x)
  refine ⟨by fun_prop, funext fun x => ?_⟩
  --> x : Space
  --> ⊢ ft (fun k => (fun k => ↑r * f k + ↑s * g k) k * ↑(ga (α ^ 2 / 2) k)) x = ↑(gz (α ^ 2 / 2)) * pg (r • p + s • q) (2 * π / α) x
  trans r * ft (fun k => f k * ga (α ^ 2 / 2) k) x + s * ft (fun k => g k * ga (α ^ 2 / 2) k) x
  --> ⊢ … = ↑r * ft (fun k => f k * ↑(ga (α ^ 2 / 2) k)) x + ↑s * ft (fun k => g k * ↑(ga (α ^ 2 / 2) k)) x
  · simp only [← ft_mul]; rw [ft, ft, ft, ← integral_add (int_ee ((S.mul a.1).int.const_mul _)) (int_ee ((S.mul b.1).int.const_mul _))]; /-> ⊢ ∫ (k : Space), ee (-⟪k, x⟫) * ((↑r * f k + ↑s * g k) * ↑(ga (α ^ 2 / 2) k)) = ∫ (a : Space), ee (-⟪a, x⟫) * (↑r * (f a * ↑(ga (α ^ 2 / 2) a))) + ee (-⟪a, x⟫) * (↑s * (g a * ↑(ga (α ^ 2 / 2) a))) -/ bring
  --> ⊢ ↑r * ft (fun k => f k * ↑(ga (α ^ 2 / 2) k)) x + ↑s * ft (fun k => g k * ↑(ga (α ^ 2 / 2) k)) x = …
  simp [a.2, b.2, pg, ev]; /-> ⊢ ↑r * (↑(gz (α ^ 2 / 2)) * (↑((eval fun i => 2 * π / α * x.ofLp i) p) * ↑(ga ((2 * π / α) ^ 2 / 2) x))) + ↑s * (↑(gz (α ^ 2 / 2)) * (↑((eval fun i => 2 * π / α * x.ofLp i) q) * ↑(ga ((2 * π / α) ^ 2 / 2) x))) = ↑(gz (α ^ 2 / 2)) * ((↑r * ↑((eval fun i => 2 * π / α * x.ofLp i) p) + ↑s * ↑((eval fun i => 2 * π / α * x.ofLp i) q)) * ↑(ga ((2 * π / α) ^ 2 / 2) x)) -/ ring
lemma Rel.D (a : Rel α f p) (i) : Rel α (fun k => Complex.I * α * (k i : ℝ) * f k) (Dv i p) := by
  have := a.1; have g : 0 < 2 * π / α := by positivity
  --> this : TG f
  refine ⟨by fun_prop, funext fun x => ?_⟩
  --> x : Space
  --> ⊢ ft (fun k => … k * ↑(ga (α ^ 2 / 2) k)) x = ↑(gz (α ^ 2 / 2)) * pg ((Dv i) p) (2 * π / α) x
  have e := ((sch_ga (by positivity : 0 < α ^ 2 / 2)).mul a.1).der_ft (EuclideanSpace.single i 1) x
  --> e : (fderiv ℝ (ft fun x => f x * ↑(ga (α ^ 2 / 2) x)) x) (EuclideanSpace.single i 1) = ft (fun k => -(2 * ↑π * Complex.I) * (↑⟪k, EuclideanSpace.single i 1⟫ * (f k * ↑(ga (α ^ 2 / 2) k)))) x
  rw [a.2, fderiv_const_mul ((pg_sch p g).tg.1.differentiable (by simp) x), ContinuousLinearMap.smul_apply, pg_der _ g, smul_eq_mul, mul_left_comm] at e
  --> e : -↑(2 * π / α) * (↑(gz (α ^ 2 / 2)) * pg ((Dv i) p) (2 * π / α) x) = …
  refine mul_left_cancel₀ (by simp [h.ne']) (Eq.trans ?_ e.symm)
  --> ⊢ -↑(2 * π / α) * … = ft (fun k => -(2 * ↑π * Complex.I) * (↑⟪k, EuclideanSpace.single i 1⟫ * (f k * ↑(ga (α ^ 2 / 2) k)))) x
  have : (α : ℂ) ≠ 0 := mod_cast h.ne'
  rw [← ft_mul]; congr 1; ext; simp [EuclideanSpace.inner_single_right]; /-> ⊢ 2 * ↑π / ↑α * (Complex.I * ↑α * ↑(x✝.ofLp i) * f x✝ * ↑(ga (α ^ 2 / 2) x✝)) = 2 * ↑π * Complex.I * (↑(x✝.ofLp i) * (f x✝ * ↑(ga (α ^ 2 / 2) x✝))) -/ field_simp
omit h in
lemma Rel.cg (a : Rel α f p) (e : ∀ k, g k = f k) (e' : q = p) : Rel α g q := funext e ▸ e' ▸ a
def Eg : PP →ₗ[ℝ] ℝ where
  toFun p := ∫ x, ev p (α • x) * ga (α ^ 2 / 2) x
  map_add' p q := by rw [← integral_add (by exact (pg_sch p h).int.re) (by exact (pg_sch q h).int.re)]; /-> ⊢ ∫ (x : Space), ev (p + q) (α • x) * ga (α ^ 2 / 2) x = ∫ (a : Space), ev p (α • a) * ga (α ^ 2 / 2) a + ev q (α • a) * ga (α ^ 2 / 2) a -/ simp [ev, add_mul]
  map_smul' r p := by simp [ev, mul_assoc, integral_const_mul]
lemma Eg_one : Eg h 1 = gz (α ^ 2 / 2) := by simp [Eg, ev]; /-> ⊢ ∫ (x : Space), ga (α ^ 2 / 2) x = gz (α ^ 2 / 2) -/ exact int_ga (by positivity)
lemma stein (i p) : Eg h (Dv i p) = 0 := by
  have := (pg_sch p h).ft_der (EuclideanSpace.single i 1) 0
  --> this : ft (fun x => (fderiv ℝ (pg p α) x) (EuclideanSpace.single i 1)) 0 = 2 * ↑π * Complex.I * ↑⟪0, EuclideanSpace.single i 1⟫ * ft (pg p α) 0
  simp only [pg_der _ h, ft_mul] at this
  --> this : -↑α * ft (pg ((Dv i) p) α) 0 = 2 * ↑π * Complex.I * ↑⟪0, EuclideanSpace.single i 1⟫ * ft (pg p α) 0
  simp [ft, h.ne'] at this
  --> this : ∫ (k : Space), pg ((Dv i) p) α k = 0
  exact Complex.ofReal_eq_zero.1 (integral_complex_ofReal.symm.trans this)
lemma stein3 (u : Fin 3 → PP) (e : p = q + ∑ i, Dv i (u i)) : Eg h p = Eg h q := by simp [e, stein]
end
def Rr : PP := ∑ i, X i * X i
def Ln (e : Space) : PP := ∑ i, C (e i) * X i
def Eu : Derivation ℝ PP PP := ∑ i, (X i : PP) • pderiv i
def De (e : Space) : Derivation ℝ PP PP := ∑ i, (C (e i) : PP) • pderiv i
def Lap : PP →ₗ[ℝ] PP := ∑ i, (pderiv i).toLinearMap ∘ₗ (pderiv i).toLinearMap
@[simp] lemma ev_Rr (x : Space) : eval (fun i => x i) Rr = ‖x‖ ^ 2 := by simp [Rr, norm3]
@[simp] lemma ev_Ln (e x : Space) : eval (fun i => x i) (Ln e) = ⟪e, x⟫ := by simp [Ln, inner3]
lemma pd_comm (i j) (p : PP) : pderiv i (pderiv j p) = pderiv j (pderiv i p) := by
  induction p using MvPolynomial.induction_on <;> simp [*, Pi.single_apply]; split_ifs <;> (try simp) <;> ring
macro "pd" : tactic => `(tactic| (simp [Eu, De, Lap, Rr, Ln, Dv_eq, Fin.sum_univ_three, norm3, inner3, Pi.single_apply, smul_eq_C_mul, pd_comm 1 0, pd_comm 2 0, pd_comm 2 1] <;> ring))
section
variable (e : Space) (p : PP)
@[simp] lemma Eu_R : Eu Rr = 2 * Rr := by pd
@[simp] lemma Eu_L : Eu (Ln e) = Ln e := by pd
@[simp] lemma De_R : De e Rr = 2 * Ln e := by pd
@[simp] lemma De_L : De e (Ln e) = C (‖e‖ ^ 2) := by pd
@[simp] lemma der_C (D : Derivation ℝ PP PP) (r) : D (C r) = 0 := D.map_algebraMap r
lemma Lap_L : Lap (Ln e * p) = Ln e * Lap p + 2 * De e p := by pd
lemma Lap_R : Lap (Rr * p) = Rr * Lap p + 4 * Eu p + 6 * p := by pd
lemma Lap_De : Lap (De e p) = De e (Lap p) := by pd
lemma Eu_De : Eu (De e p) = De e (Eu p) - De e p := by pd
def Bo : PP →ₗ[ℝ] PP := ∑ i, Dv i ∘ₗ Dv i
lemma Bo_eq : Bo p = Rr * p - 2 * Eu p - 3 * p + Lap p := by unfold Bo; /-> ⊢ (∑ i, Dv i ∘ₗ Dv i) p = Rr * p - 2 * Eu p - 3 * p + Lap p -/ pd
def Zp : ℕ → PP
  | 0 => 1
  | l + 1 => (2 * l + 1 : ℝ) • (Ln e * Zp l) + (-(l ^ 2 * ‖e‖ ^ 2) : ℝ) • (Rr * Zp (l - 1))
@[elab_as_elim] lemma ind2 {P : ℕ → Prop} (zero : P 0) (succ : ∀ l, P l → P (l - 1) → P (l + 1)) : ∀ l, P l
  | 0 => zero
  | l + 1 => succ l (ind2 zero succ l) (ind2 zero succ (l - 1))
lemma Zp_prop (l) : Eu (Zp e l) = (l : ℝ) • Zp e l ∧ De e (Zp e l) = (l ^ 2 * ‖e‖ ^ 2 : ℝ) • Zp e (l - 1) ∧ Lap (Zp e l) = 0 := by
  induction l using ind2 with
  --> ⊢ Eu (Zp e 0) = ↑0 • Zp e 0 ∧ (De e) (Zp e 0) = (↑0 ^ 2 * ‖e‖ ^ 2) • Zp e (0 - 1) ∧ Lap (Zp e 0) = 0
  | zero => simp [Zp, Lap]
  | succ l a b =>
    --> a : Eu (Zp e l) = ↑l • Zp e l ∧ (De e) (Zp e l) = (↑l ^ 2 * ‖e‖ ^ 2) • Zp e (l - 1) ∧ Lap (Zp e l) = 0
    --> b : Eu (Zp e (l - 1)) = ↑(l - 1) • Zp e (l - 1) ∧ (De e) (Zp e (l - 1)) = (↑(l - 1) ^ 2 * ‖e‖ ^ 2) • Zp e (l - 1 - 1) ∧ Lap (Zp e (l - 1)) = 0
    --> ⊢ Eu (Zp e (l + 1)) = ↑(l + 1) • Zp e (l + 1) ∧ (De e) (Zp e (l + 1)) = (↑(l + 1) ^ 2 * ‖e‖ ^ 2) • Zp e (l + 1 - 1) ∧ Lap (Zp e (l + 1)) = 0
    rw [Zp]; simp only [_root_.map_add, Derivation.map_smul, map_smul, Lap_L, Lap_R, Derivation.leibniz, a, b, Eu_R, Eu_L, De_R, De_L]
    rcases l with _ | l <;> refine ⟨?_, ?_, ?_⟩ <;> simp [Zp, smul_eq_C_mul, map_ofNat] <;> ring
lemma Zp_raise (l) : Zp e (l + 1) = (2 * l + 1 : ℝ) • (Ln e * Zp e l - De e (Zp e l)) + (-(l ^ 2 * ‖e‖ ^ 2) : ℝ) • Bo (Zp e (l - 1)) := by
  rw [Zp, Bo_eq]; simp only [Zp_prop]; rcases l with _ | l <;> simp [smul_eq_C_mul, map_ofNat]; /-> ⊢ (2 * (↑l + 1) + 1) * (Ln e * Zp e (l + 1)) + -((↑l + 1) ^ 2 * C ‖e‖ ^ 2 * (Rr * Zp e l)) = (2 * (↑l + 1) + 1) * (Ln e * Zp e (l + 1) - (↑l + 1) ^ 2 * C ‖e‖ ^ 2 * Zp e l) + -((↑l + 1) ^ 2 * C ‖e‖ ^ 2 * (Rr * Zp e l - 2 * (↑l * Zp e l) - 3 * Zp e l)) -/ ring
def Zf (l : ℕ) (e x : Space) : ℝ := ev (Zp e l) x
lemma Zf_zero (x) : Zf 0 e x = 1 := by simp [Zf, ev, Zp]
lemma Zf_succ (l x) : Zf (l + 1) e x = (2 * l + 1) * ⟪e, x⟫ * Zf l e x - l ^ 2 * ‖e‖ ^ 2 * ‖x‖ ^ 2 * Zf (l - 1) e x := by simp [Zf, ev, Zp]; /-> ⊢ (2 * ↑l + 1) * (⟪e, x⟫ * (eval fun i => x.ofLp i) (Zp e l)) + -(↑l ^ 2 * ‖e‖ ^ 2 * (‖x‖ ^ 2 * (eval fun i => x.ofLp i) (Zp e (l - 1)))) = (2 * ↑l + 1) * ⟪e, x⟫ * (eval fun i => x.ofLp i) (Zp e l) - ↑l ^ 2 * ‖e‖ ^ 2 * ‖x‖ ^ 2 * (eval fun i => x.ofLp i) (Zp e (l - 1)) -/ ring
lemma Zf_comm (l x) : Zf l e x = Zf l x e := by
  induction l using ind2 <;> simp only [Zf_zero, Zf_succ, *, real_inner_comm x]; /-> a✝¹ : Zf l✝ e x = Zf l✝ x e;  a✝ : Zf (l✝ - 1) e x = Zf (l✝ - 1) x e  ⊢ (2 * ↑l✝ + 1) * ⟪x, e⟫ * Zf l✝ x e - ↑l✝ ^ 2 * ‖e‖ ^ 2 * ‖x‖ ^ 2 * Zf (l✝ - 1) x e = (2 * ↑l✝ + 1) * ⟪x, e⟫ * Zf l✝ x e - ↑l✝ ^ 2 * ‖x‖ ^ 2 * ‖e‖ ^ 2 * Zf (l✝ - 1) x e -/ ring
lemma Zf_smul (l) (c : ℝ) (x) : Zf l e (c • x) = c ^ l * Zf l e x := by
  induction l using ind2 with
  --> ⊢ Zf 0 e (c • x) = c ^ 0 * Zf 0 e x
  | zero => simp [Zf_zero]
  --> a : Zf l e (c • x) = c ^ l * Zf l e x;  b : Zf (l - 1) e (c • x) = c ^ (l - 1) * Zf (l - 1) e x
  --> ⊢ Zf (l + 1) e (c • x) = c ^ (l + 1) * Zf (l + 1) e x
  | succ l a b => rw [Zf_succ, Zf_succ, a, b]; /-> ⊢ (2 * ↑l + 1) * ⟪e, c • x⟫ * (c ^ l * Zf l e x) - ↑l ^ 2 * ‖e‖ ^ 2 * ‖c • x‖ ^ 2 * (c ^ (l - 1) * Zf (l - 1) e x) = c ^ (l + 1) * ((2 * ↑l + 1) * ⟪e, x⟫ * Zf l e x - ↑l ^ 2 * ‖e‖ ^ 2 * ‖x‖ ^ 2 * Zf (l - 1) e x) -/ cases l <;> simp [real_inner_smul_right, norm_smul, mul_pow] <;> ring
@[fun_prop] lemma Zf_cont (l) : Continuous fun p : Space × Space => Zf l p.1 p.2 := by
  induction l using ind2 <;> simp only [Zf_zero, Zf_succ] <;> fun_prop
lemma Zf_le (l) : ∃ C, ∀ e x, ‖Zf l e x‖ ≤ C * ‖e‖ ^ l * ‖x‖ ^ l := by
  induction l using ind2 with
  --> ⊢ ∃ C, ∀ (e x : Space), ‖Zf 0 e x‖ ≤ C * ‖e‖ ^ 0 * ‖x‖ ^ 0
  | zero => exact ⟨1, by simp [Zf_zero]⟩
  | succ l a b =>
    --> a : ∃ C, ∀ (e x : Space), ‖Zf l e x‖ ≤ C * ‖e‖ ^ l * ‖x‖ ^ l
    --> b : ∃ C, ∀ (e x : Space), ‖Zf (l - 1) e x‖ ≤ C * ‖e‖ ^ (l - 1) * ‖x‖ ^ (l - 1)
    --> ⊢ ∃ C, ∀ (e x : Space), ‖Zf (l + 1) e x‖ ≤ C * ‖e‖ ^ (l + 1) * ‖x‖ ^ (l + 1)
    obtain ⟨A, a⟩ := a; obtain ⟨B, b⟩ := b
    --> A : ℝ;  a : ∀ (e x : Space), ‖Zf l e x‖ ≤ A * ‖e‖ ^ l * ‖x‖ ^ l;  B : ℝ
    --> b : ∀ (e x : Space), ‖Zf (l - 1) e x‖ ≤ B * ‖e‖ ^ (l - 1) * ‖x‖ ^ (l - 1)
    refine ⟨‖(2 * l + 1 : ℝ)‖ * A + ‖(l : ℝ)‖ ^ 2 * B, fun e x => ?_⟩
    --> e x : Space  ⊢ ‖Zf (l + 1) e x‖ ≤ (‖2 * ↑l + 1‖ * A + ‖↑l‖ ^ 2 * B) * ‖e‖ ^ (l + 1) * ‖x‖ ^ (l + 1)
    have := (norm_nonneg _).trans (a e x)
    --> this : 0 ≤ A * ‖e‖ ^ l * ‖x‖ ^ l
    grw [Zf_succ, norm_sub_le]; simp only [norm_mul, norm_pow, norm_norm]; grw [a, b, norm_inner_le_norm]
    --> ⊢ ‖2 * ↑l + 1‖ * (‖e‖ * ‖x‖) * (A * ‖e‖ ^ l * ‖x‖ ^ l) + ‖↑l‖ ^ 2 * ‖e‖ ^ 2 * ‖x‖ ^ 2 * (B * ‖e‖ ^ (l - 1) * ‖x‖ ^ (l - 1)) ≤ …
    apply le_of_eq; /-> ⊢ ‖2 * ↑l + 1‖ * (‖e‖ * ‖x‖) * (A * ‖e‖ ^ l * ‖x‖ ^ l) + ‖↑l‖ ^ 2 * ‖e‖ ^ 2 * ‖x‖ ^ 2 * (B * ‖e‖ ^ (l - 1) * ‖x‖ ^ (l - 1)) = (‖2 * ↑l + 1‖ * A + ‖↑l‖ ^ 2 * B) * ‖e‖ ^ (l + 1) * ‖x‖ ^ (l + 1) -/ cases l <;> simp <;> ring
def df : ℕ → ℝ
  | 0 => 1
  | l + 1 => (2 * l + 1) * df l
lemma df_pos (l) : 0 < df l := by induction l <;> rw [df] <;> positivity
variable {α : ℝ} (h : 0 < α)
lemma Zp_orth (l : ℕ) (d : ℝ) (a : Eu p = d • p) (b : Lap p = 0) (c : d ≤ l) : Eg h (Zp e l * p) = if d = l then df l * l.factorial * ev p e * gz (α ^ 2 / 2) else 0 := by
  induction l generalizing p d with
  | zero =>
    --> c : d ≤ ↑0
    --> ⊢ (Eg h) (Zp e 0 * p) = if d = ↑0 then df 0 * ↑(Nat.factorial 0) * ev p e * gz (α ^ 2 / 2) else 0
    have k (m) : ((∑ i, m i : ℕ) : ℝ) * coeff m p = d * coeff m p := by
      rw [← smul_eq_mul d, ← coeff_smul, ← a]; clear a b
      --> ⊢ ↑(∑ i, m i) * coeff m p = coeff m (Eu p)
      induction p using MvPolynomial.induction_on' with
      --> p✝ q✝ : MvPolynomial (Fin 3) ℝ;  a✝¹ : ↑(∑ i, m i) * coeff m p✝ = coeff m (Eu p✝)
      --> a✝ : ↑(∑ i, m i) * coeff m q✝ = coeff m (Eu q✝)
      --> ⊢ ↑(∑ i, m i) * coeff m (p✝ + q✝) = coeff m (Eu (p✝ + q✝))
      | add => simp only [_root_.map_add, coeff_add, mul_add, *]
      | monomial u r =>
        --> u : Fin 3 →₀ ℕ;  r : ℝ  ⊢ ↑(∑ i, m i) * coeff m ((monomial u) r) = coeff m (Eu ((monomial u) r))
        simp only [Eu, Fin.sum_univ_three, Derivation.add_apply, Derivation.smul_apply, smul_eq_mul, X_mul_pderiv_monomial, coeff_add, coeff_smul, coeff_monomial]
        --> ⊢ (↑(m 0 + m 1 + m 2) * if u = m then r else 0) = ((u 0 • if u = m then r else 0) + u 1 • if u = m then r else 0) + u 2 • if u = m then r else 0
        split_ifs <;> simp [*, add_mul]
    have : p = coeff 0 p • 1 := by
      ext m; simp [coeff_one]; split_ifs with z; /-> m : Fin 3 →₀ ℕ;  z : 0 = m  ⊢ coeff m p = coeff 0 p -/ rw [z]
      --> m : Fin 3 →₀ ℕ;  z : ¬0 = m  ⊢ coeff m p = 0
      refine (mul_eq_mul_right_iff.1 (k m)).resolve_left fun e => z ?_
      --> e : ↑(∑ i, m i) = d  ⊢ 0 = m
      rw [← e, Nat.cast_le] at c; simp at c; ext; /-> c : ∀ (i : Fin 3), m i = 0;  a✝ : Fin 3  ⊢ 0 a✝ = m a✝ -/ simp [c]
    have k := k 0
    --> k : ↑(∑ i, 0 i) * coeff 0 p = d * coeff 0 p
    rw [this]; simp [Zp, Eg_one, ev, df] at k ⊢; /-> k : d = 0 ∨ coeff 0 p = 0  ⊢ ¬d = 0 → coeff 0 p = 0 ∨ gz (α ^ 2 / 2) = 0 -/ tauto
  | succ l ih =>
    --> ih : ∀ (p : PP) (d : ℝ), Eu p = d • p → Lap p = 0 → d ≤ ↑l → (Eg h) (Zp e l * p) = if d = ↑l then df l * ↑l.factorial * ev p e * gz (α ^ 2 / 2) else 0
    --> c : d ≤ ↑(l + 1)
    --> ⊢ (Eg h) (Zp e (l + 1) * p) = if d = ↑(l + 1) then df (l + 1) * ↑(l + 1).factorial * ev p e * gz (α ^ 2 / 2) else 0
    rw [stein3 h (q := (2 * l + 1 : ℝ) • (Zp e l * De e p)) (fun i => (2 * l + 1 : ℝ) • (C (e i) * Zp e l * p) + (-(l ^ 2 * ‖e‖ ^ 2) : ℝ) • (Dv i (Zp e (l - 1)) * p + Zp e (l - 1) * pderiv i p)),
      map_smul, ih _ (d - 1) (by simp [Eu_De, a, sub_smul]) (by simp [Lap_De, b]) (by simpa using c)]
    --> ⊢ ((2 * ↑l + 1) • if d - 1 = ↑l then df l * ↑l.factorial * ev ((De e) p) e * gz (α ^ 2 / 2) else 0) = …
    · have : ev (De e p) e = ev (Eu p) e := by unfold ev; /-> ⊢ (eval fun i => e.ofLp i) ((De e) p) = (eval fun i => e.ofLp i) (Eu p) -/ pd
      rw [this, a]; simp only [sub_eq_iff_eq_add, Nat.cast_succ]; split_ifs with z <;> simp [z, ev, df, Nat.factorial_succ]; /-> z : d = ↑l + 1  ⊢ (2 * ↑l + 1) * (df l * ↑l.factorial * ((↑l + 1) * (eval fun i => e.ofLp i) p) * gz (α ^ 2 / 2)) = (2 * ↑l + 1) * df l * ((↑l + 1) * ↑l.factorial) * (eval fun i => e.ofLp i) p * gz (α ^ 2 / 2) -/ ring
    --> ⊢ Zp e (l + 1) * p = (2 * ↑l + 1) • (Zp e l * (De e) p) + ∑ i, (Dv i) ((2 * ↑l + 1) • (C (e.ofLp i) * Zp e l * p) + -(↑l ^ 2 * ‖e‖ ^ 2) • ((Dv i) (Zp e (l - 1)) * p + Zp e (l - 1) * (pderiv i) p))
    rw [Zp_raise]; generalize (2 * l + 1 : ℝ) = x; generalize (-(l ^ 2 * ‖e‖ ^ 2) : ℝ) = y
    --> x y : ℝ
    --> ⊢ (x • (Ln e * Zp e l - (De e) (Zp e l)) + y • Bo (Zp e (l - 1))) * p = x • (Zp e l * (De e) p) + ∑ i, (Dv i) (x • (C (e.ofLp i) * Zp e l * p) + y • …)
    linear_combination (norm := (unfold Bo; pd)) C y * Zp e (l - 1) * b
lemma Zf_orth (l k a b) : ∫ x, Zf l a x * Zf k b x * ga (1 / 2) x = if k = l then df l * l.factorial * gz (1 / 2) * Zf l a b else 0 := by
  wlog c : k ≤ l
  --> this : ∀ (l k : ℕ) (a b : Space), k ≤ l → ∫ (x : Space), Zf l a x * Zf k b x * ga (1 / 2) x = if k = l then df l * ↑l.factorial * gz (1 / 2) * Zf l a b else 0
  --> c : ¬k ≤ l
  · simp only [mul_comm (Zf l _ _), this k l b a (by omega)]; /-> ⊢ (if l = k then df k * ↑k.factorial * gz (1 / 2) * Zf k b a else 0) = … -/ grind
  --> c : k ≤ l
  have := Zp_orth a _ one_pos l _ (Zp_prop b k).1 (Zp_prop b k).2.2 (mod_cast c)
  --> this : (Eg ⋯) (Zp a l * Zp b k) = if ↑k = ↑l then df l * ↑l.factorial * ev (Zp b k) a * gz (1 ^ 2 / 2) else 0
  simp only [Eg, LinearMap.coe_mk, AddHom.coe_mk, one_smul, one_pow, Nat.cast_inj, ev, eval_mul] at this
  --> this : ∫ (x : Space), (eval fun i => x.ofLp i) (Zp a l) * (eval fun i => x.ofLp i) (Zp b k) * ga (1 / 2) x = if k = l then df l * ↑l.factorial * (eval fun i => a.ofLp i) (Zp b k) * gz (1 / 2) else 0
  refine this.trans ?_; rw [Zf_comm]; /-> ⊢ (if k = l then df l * ↑l.factorial * (eval fun i => a.ofLp i) (Zp b k) * gz (1 / 2) else 0) = if k = l then df l * ↑l.factorial * gz (1 / 2) * Zf l b a else 0 -/ split_ifs with z <;> simp [z, Zf, ev, mul_right_comm]
include h
variable {f : Space → ℂ} {p}
lemma Rel.A (a : Rel α f p) : Rel α (fun k => Complex.I * ⟪e, α • k⟫ * f k) (Ln e * p - De e p) :=
  (((a.D h 0).lin h (a.D h 1) (e 0) (e 1)).lin h (a.D h 2) 1 (e 2)).cg (fun k => by pd) (by pd)
lemma Rel.B (a : Rel α f p) : Rel α (fun k => (-‖α • k‖ ^ 2 : ℝ) * f k) (Bo p) :=
  have b (i) := (a.D h i).D h i
  (((b 0).lin h (b 1) 1 1).lin h (b 2) 1 1).cg (fun k => by rw [norm3]; simp [Fin.sum_univ_three]; grind [Complex.I_sq]) (by simp [Bo, Fin.sum_univ_three])
lemma Rel.Z (l) : Rel α (fun k => Complex.I ^ l * Zf l e (α • k)) (Zp e l) := by
  induction l using ind2 with
  --> ⊢ Rel α (fun k => Complex.I ^ 0 * ↑(Zf 0 e (α • k))) (Zp e 0)
  | zero => exact (Rel.one h).cg (by simp [Zf_zero]) (by rw [Zp])
  | succ l a b =>
    --> a : Rel α (fun k => Complex.I ^ l * ↑(Zf l e (α • k))) (Zp e l)
    --> b : Rel α (fun k => Complex.I ^ (l - 1) * ↑(Zf (l - 1) e (α • k))) (Zp e (l - 1))
    --> ⊢ Rel α (fun k => Complex.I ^ (l + 1) * ↑(Zf (l + 1) e (α • k))) (Zp e (l + 1))
    refine ((a.A e h).lin h (b.B h) _ _).cg (fun k => ?_) (Zp_raise e l)
    --> k : Space
    --> ⊢ … = ↑(2 * ↑l + 1) * (Complex.I * ↑⟪e, α • k⟫ * (Complex.I ^ l * ↑(Zf l e (α • k)))) + ↑(-(↑l ^ 2 * ‖e‖ ^ 2)) * (↑(-‖α • k‖ ^ 2) * (Complex.I ^ (l - 1) * ↑(Zf (l - 1) e (α • k))))
    rw [Zf_succ]; /-> ⊢ Complex.I ^ (l + 1) * ↑((2 * ↑l + 1) * ⟪e, α • k⟫ * Zf l e (α • k) - ↑l ^ 2 * ‖e‖ ^ 2 * ‖α • k‖ ^ 2 * Zf (l - 1) e (α • k)) = … -/ cases l <;> simp [pow_succ] <;> grind [Complex.I_sq]
def lag (l : ℕ) : ℕ → ℕ → ℝ
  | 0, m => if m = 0 then 1 else 0
  | n + 1, m => (4 * m + 2 * l + 3) * lag l n m - (if m = 0 then 0 else lag l n (m - 1)) - 2 * (m + 1) * (2 * m + 2 * l + 3) * lag l n (m + 1)
omit h in
lemma lag_step {M} [AddCommGroup M] [Module ℝ M] (l n K) (y : ℕ → M) (a : lag l n K = 0) (b : lag l n (K + 1) = 0) : ∑ m ∈ range (K + 1), lag l (n + 1) m • y m =
    (-1 : ℝ) • ∑ m ∈ range (K + 1), lag l n m • (y (m + 1) - (4 * m + 2 * l + 3 : ℝ) • y m + (2 * m * (2 * m + 2 * l + 1) : ℝ) • y (m - 1)) := by
  suffices ∀ K, ∑ m ∈ range (K + 1), lag l (n + 1) m • y m = (-1 : ℝ) • ∑ m ∈ range (K + 1), lag l n m • (y (m + 1) - (4 * m + 2 * l + 3 : ℝ) • y m + (2 * m * (2 * m + 2 * l + 1) : ℝ) • y (m - 1))
    + lag l n K • y (K + 1) - (2 * (K + 1) * (2 * K + 2 * l + 3) * lag l n (K + 1)) • y K by simp [this, a, b]
  intro K; induction K with
  --> ⊢ ∑ m ∈ range (0 + 1), lag l (n + 1) m • y m = -1 • ∑ m ∈ range (0 + 1), … + lag l n 0 • y (0 + 1) - (2 * (↑0 + 1) * (2 * ↑0 + 2 * ↑l + 3) * lag l n (0 + 1)) • y 0
  | zero => simp [lag]; /-> ⊢ ((2 * ↑l + 3) * lag l n 0 - 2 * (2 * ↑l + 3) * lag l n 1) • y 0 = -(lag l n 0 • (y 1 - (2 * ↑l + 3) • y 0)) + lag l n 0 • y 1 - (2 * (2 * ↑l + 3) * lag l n 1) • y 0 -/ module
  --> a : lag l n K✝ = 0;  b : lag l n (K✝ + 1) = 0
  --> i : ∑ m ∈ range (K + 1), lag l (n + 1) m • y m = -1 • ∑ m ∈ range (K + 1), lag l n m • (y (m + 1) - (4 * ↑m + 2 * ↑l + 3) • y m + (2 * ↑m * (2 * ↑m + 2 * ↑l + 1)) • y (m - 1)) + lag l n K • y (K + 1) - (2 * (↑K + 1) * (2 * ↑K + 2 * ↑l + 3) * lag l n (K + 1)) • y K
  --> ⊢ ∑ m ∈ range (K + 1 + 1), lag l (n + 1) m • y m = -1 • ∑ m ∈ range (K + 1 + 1), … + lag l n (K + 1) • y (K + 1 + 1) - (2 * (↑(K + 1) + 1) * (2 * ↑(K + 1) + 2 * ↑l + 3) * lag l n (K + 1 + 1)) • y (K + 1)
  | succ K i => rw [sum_range_succ, i, sum_range_succ _ (K + 1)]; simp [lag]; module
lemma Rel.lag (l n K) (hK : n < K) : Rel α (fun k => (‖α • k‖ ^ 2 : ℝ) ^ n * (Complex.I ^ l * Zf l e (α • k))) (∑ m ∈ range K, lag l n m • (Rr ^ m * Zp e l)) := by
  have z (n m) (c : n < m) : J.lag l n m = 0 := by
    induction n generalizing m with
    --> hK : n < K;  c : 0 < m  ⊢ J.lag l 0 m = 0
    | zero => simp [J.lag, c.ne']
    --> ih : ∀ (m : ℕ), n < m → J.lag l n m = 0;  c : n + 1 < m  ⊢ J.lag l (n + 1) m = 0
    | succ n ih => simp (disch := omega) [J.lag, ih]
  have E (m : ℕ) : Eu (Rr ^ m * Zp e l) = (2 * m + l) * (Rr ^ m * Zp e l) := by
    cases m <;> simp [Zp_prop, smul_eq_C_mul]; /-> ⊢ Rr ^ (n✝ + 1) * (↑l * Zp e l) + Zp e l * ((↑n✝ + 1) * (Rr ^ n✝ * (2 * Rr))) = (2 * (↑n✝ + 1) + ↑l) * (Rr ^ (n✝ + 1) * Zp e l) -/ ring
  have L (m : ℕ) : Lap (Rr ^ m * Zp e l) = 2 * m * (2 * m + 2 * l + 1) * (Rr ^ (m - 1) * Zp e l) := by
    induction m with
    --> ⊢ Lap (Rr ^ 0 * Zp e l) = 2 * ↑0 * (2 * ↑0 + 2 * ↑l + 1) * (Rr ^ (0 - 1) * Zp e l)
    | zero => simp [Zp_prop]
    --> ih : Lap (Rr ^ m * Zp e l) = 2 * ↑m * (2 * ↑m + 2 * ↑l + 1) * (Rr ^ (m - 1) * Zp e l)
    --> ⊢ Lap (Rr ^ (m + 1) * Zp e l) = 2 * ↑(m + 1) * (2 * ↑(m + 1) + 2 * ↑l + 1) * (Rr ^ (m + 1 - 1) * Zp e l)
    | succ m ih => rw [pow_succ', mul_assoc, Lap_R, ih, E]; /-> ⊢ Rr * (2 * ↑m * (2 * ↑m + 2 * ↑l + 1) * (Rr ^ (m - 1) * Zp e l)) + 4 * ((2 * ↑m + ↑l) * (Rr ^ m * Zp e l)) + 6 * (Rr ^ m * Zp e l) = … -/ cases m <;> simp <;> ring
  have B (m : ℕ) : Bo (Rr ^ m * Zp e l) = Rr ^ (m + 1) * Zp e l - (4 * m + 2 * l + 3 : ℝ) • (Rr ^ m * Zp e l) + (2 * m * (2 * m + 2 * l + 1) : ℝ) • (Rr ^ (m - 1) * Zp e l) := by
    rw [Bo_eq, E, L]; simp [smul_eq_C_mul, map_ofNat]; /-> ⊢ Rr * (Rr ^ m * Zp e l) - 2 * ((2 * ↑m + ↑l) * (Rr ^ m * Zp e l)) - 3 * (Rr ^ m * Zp e l) = Rr ^ (m + 1) * Zp e l - (4 * ↑m + 2 * ↑l + 3) * (Rr ^ m * Zp e l) -/ ring
  induction n with
  --> hK : 0 < K
  --> ⊢ Rel α (fun k => ↑(‖α • k‖ ^ 2) ^ 0 * (Complex.I ^ l * ↑(Zf l e (α • k)))) (∑ m ∈ range K, J.lag l 0 m • (Rr ^ m * Zp e l))
  | zero => exact (Rel.Z e h l).cg (by simp) (by simp [J.lag, hK])
  | succ n ih =>
    --> ih : n < K → Rel α (fun k => ↑(‖α • k‖ ^ 2) ^ n * (Complex.I ^ l * ↑(Zf l e (α • k)))) (∑ m ∈ range K, J.lag l n m • (Rr ^ m * Zp e l))
    --> hK : n + 1 < K
    --> ⊢ Rel α (fun k => ↑(‖α • k‖ ^ 2) ^ (n + 1) * (Complex.I ^ l * ↑(Zf l e (α • k)))) (∑ m ∈ range K, J.lag l (n + 1) m • (Rr ^ m * Zp e l))
    have := (ih (by omega)).B h
    --> this : Rel α (fun k => ↑(-‖α • k‖ ^ 2) * (↑(‖α • k‖ ^ 2) ^ n * (Complex.I ^ l * ↑(Zf l e (α • k))))) (Bo (∑ m ∈ range K, J.lag l n m • (Rr ^ m * Zp e l)))
    refine (this.lin h this (-1) 0).cg (fun k => by push_cast; ring) ?_
    --> ⊢ ∑ m ∈ range K, … = -1 • Bo (∑ m ∈ range K, J.lag l n m • (Rr ^ m * Zp e l)) + 0 • Bo (∑ m ∈ range K, J.lag l n m • (Rr ^ m * Zp e l))
    obtain _ | K := K; /-> ih : n < 0 → Rel α … (∑ m ∈ range 0, J.lag l n m • (Rr ^ m * Zp e l));  hK : n + 1 < 0;  this : Rel α … (Bo (∑ m ∈ range 0, J.lag l n m • (Rr ^ m * Zp e l)))  ⊢ ∑ m ∈ range 0, … = -1 • Bo (∑ m ∈ range 0, J.lag l n m • (Rr ^ m * Zp e l)) + 0 • Bo (∑ m ∈ range 0, J.lag l n m • (Rr ^ m * Zp e l)) -/ omega
    --> ih : n < K + 1 → Rel α … (∑ m ∈ range (K + 1), J.lag l n m • (Rr ^ m * Zp e l));  hK : n + 1 < K + 1
    --> this : Rel α … (Bo (∑ m ∈ range (K + 1), J.lag l n m • (Rr ^ m * Zp e l)))
    --> ⊢ ∑ m ∈ range (K + 1), … = -1 • Bo (∑ m ∈ range (K + 1), J.lag l n m • (Rr ^ m * Zp e l)) + 0 • Bo (∑ m ∈ range (K + 1), J.lag l n m • (Rr ^ m * Zp e l))
    rw [zero_smul, add_zero, _root_.map_sum]; simp only [map_smul, B]
    --> ⊢ … = -1 • ∑ x ∈ range (K + 1), J.lag l n x • (Rr ^ (x + 1) * Zp e l - (4 * ↑x + 2 * ↑l + 3) • (Rr ^ x * Zp e l) + (2 * ↑x * (2 * ↑x + 2 * ↑l + 1)) • (Rr ^ (x - 1) * Zp e l))
    exact lag_step l n K (fun m => Rr ^ m * Zp e l) (z _ _ (by omega)) (z _ _ (by omega))
end

def rad (d n : ℕ) : ℝ := ∏ j ∈ range n, ((d + 3 + 2 * j : ℕ) : ℝ) / 2
def al : ℝ := √(2 * be)
lemma al_pos : 0 < al := by have := be_pos; unfold al; /-> this : 0 < be  ⊢ 0 < √(2 * be) -/ positivity
lemma al_sq : al ^ 2 = 2 * be := sq_sqrt (by linarith [be_pos])
def dt (a b : Space) : ℝ := be * ⟪a, b⟫
lemma dt_self (a) : dt a a = be * ‖a‖ ^ 2 := by simp [dt]
lemma dt_comm (a b) : dt a b = dt b a := by simp [dt, real_inner_comm]
@[fun_prop] lemma tg_dt {f g : Space → Space} (a : TG f) (b : TG g) : TG fun x => dt (f x) (g x) :=
  (Function.HasTemperateGrowth.const be).mul ((innerSL ℝ).bilinear_hasTemperateGrowth a b)
def Ld (a : Space) : PP := Ln ((al / 2) • a)
lemma ev_Ld (a x) : eval (fun i => (al • x : Space) i) (Ld a) = dt a x := by
  simp only [Ld, ev_Ln, real_inner_smul_left, real_inner_smul_right, dt]; /-> ⊢ al * (al / 2 * ⟪a, x⟫) = be * ⟪a, x⟫ -/ linear_combination ⟪a, x⟫ / 2 * al_sq
lemma Eg_Ee (p) : Eg al_pos p = Ee fun x => eval (fun i => (al • x : Space) i) p := by simp [Eg, Ee, al_sq, ev]
lemma Ee_rad (a b c) (i j k n : ℕ) : Ee (fun e => dt a e ^ i * dt b e ^ j * dt c e ^ k * dt e e ^ n) = rad (i + j + k) n * Ee fun e => dt a e ^ i * dt b e ^ j * dt c e ^ k := by
  have h (p : PP) (d : ℕ) (e : Eu p = d * p) : Eg al_pos (p * (C 2⁻¹ * Rr) ^ n) = rad d n * Eg al_pos p := by
    induction n with
    --> ⊢ (Eg al_pos) (p * (C 2⁻¹ * Rr) ^ 0) = rad d 0 * (Eg al_pos) p
    | zero => simp [rad]
    | succ n ih =>
      --> ih : (Eg al_pos) (p * (C 2⁻¹ * Rr) ^ n) = rad d n * (Eg al_pos) p
      --> ⊢ (Eg al_pos) (p * (C 2⁻¹ * Rr) ^ (n + 1)) = rad d (n + 1) * (Eg al_pos) p
      have E : Eu (p * (C 2⁻¹ * Rr) ^ n) = (d + 2 * n : PP) * (p * (C 2⁻¹ * Rr) ^ n) := by cases n <;> simp [e]; /-> ih : (Eg al_pos) (p * (C 2⁻¹ * Rr) ^ (n✝ + 1)) = rad d (n✝ + 1) * (Eg al_pos) p  ⊢ p * ((↑n✝ + 1) * ((C 2⁻¹ * Rr) ^ n✝ * (C 2⁻¹ * (2 * Rr)))) + (C 2⁻¹ * Rr) ^ (n✝ + 1) * (↑d * p) = (↑d + 2 * (↑n✝ + 1)) * (p * (C 2⁻¹ * Rr) ^ (n✝ + 1)) -/ ring
      rw [rad, prod_range_succ, ← rad, mul_right_comm, ← ih, pow_succ, ← mul_assoc]
      --> ⊢ (Eg al_pos) (p * (C 2⁻¹ * Rr) ^ n * (C 2⁻¹ * Rr)) = (Eg al_pos) (p * (C 2⁻¹ * Rr) ^ n) * (↑(d + 3 + 2 * n) / 2)
      generalize p * (C 2⁻¹ * Rr) ^ n = q at E
      --> q : PP;  E : Eu q = (↑d + 2 * ↑n) * q
      --> ⊢ (Eg al_pos) (q * (C 2⁻¹ * Rr)) = (Eg al_pos) q * (↑(d + 3 + 2 * n) / 2)
      rw [mul_left_comm, ← smul_eq_C_mul, map_smul, stein3 al_pos (q := (d + 3 + 2 * n) • q) (fun i => X i * q) (by linear_combination (norm := pd) E), map_nsmul]; push_cast; /-> ⊢ 2⁻¹ • (d + 3 + 2 * n) • (Eg al_pos) q = (Eg al_pos) q * ((↑d + 3 + 2 * ↑n) / 2) -/ ring
  have E (a) (i : ℕ) : Eu (Ld a ^ i) = i * Ld a ^ i := by cases i <;> simp [Ld, ← pow_succ]
  have R (x) : 2⁻¹ * ‖al • x‖ ^ 2 = dt x x := by simp [norm_smul, mul_pow, al_sq, dt]; /-> ⊢ 2⁻¹ * (2 * be * ‖x‖ ^ 2) = be * ‖x‖ ^ 2 -/ ring
  simpa only [Eg_Ee, eval_mul, eval_pow, ev_Ld, ev_Rr, eval_C, R] using h (Ld a ^ i * Ld b ^ j * Ld c ^ k) (i + j + k) (by simp only [Derivation.leibniz, E]; push_cast; /-> ⊢ (Ld a ^ i * Ld b ^ j) • (↑k * Ld c ^ k) + Ld c ^ k • (Ld a ^ i • (↑j * Ld b ^ j) + Ld b ^ j • (↑i * Ld a ^ i)) = (↑i + ↑j + ↑k) * (Ld a ^ i * Ld b ^ j * Ld c ^ k) -/ ring)
lemma Ee_pow (a n) : Ee (fun e => dt a e ^ n) / n.factorial = if n % 2 = 0 then gz be * ((dt a a / 4) ^ (n / 2) / (n / 2).factorial) else 0 := by
  simp only [← ev_Ld a, ← eval_pow, ← Eg_Ee]; rw [ev_Ld]
  --> ⊢ (Eg al_pos) (Ld a ^ n) / ↑n.factorial = …
  have h (e p) : Eg al_pos (p * Ln e) = Eg al_pos (De e p) := stein3 _ (fun i => C (e i) * p) (by pd)
  induction n using Nat.twoStepInduction with
  --> ⊢ (Eg al_pos) (Ld a ^ 0) / ↑(Nat.factorial 0) = if 0 % 2 = 0 then gz be * ((dt a a / 4) ^ (0 / 2) / ↑(0 / 2).factorial) else 0
  | zero => simp [Eg_one, al_sq]
  --> ⊢ (Eg al_pos) (Ld a ^ 1) / ↑(Nat.factorial 1) = if 1 % 2 = 0 then gz be * ((dt a a / 4) ^ (1 / 2) / ↑(1 / 2).factorial) else 0
  | one => rw [pow_succ, Ld, h]; /-> ⊢ (Eg al_pos) ((De ((al / 2) • a)) (Ln ((al / 2) • a) ^ 0)) / ↑(Nat.factorial 1) = … -/ simp
  | more n ih _ =>
    --> ih : (Eg al_pos) (Ld a ^ n) / ↑n.factorial = if n % 2 = 0 then gz be * ((dt a a / 4) ^ (n / 2) / ↑(n / 2).factorial) else 0
    --> a✝ : (Eg al_pos) (Ld a ^ (n + 1)) / ↑(n + 1).factorial = if (n + 1) % 2 = 0 then gz be * ((dt a a / 4) ^ ((n + 1) / 2) / ↑((n + 1) / 2).factorial) else 0
    --> ⊢ (Eg al_pos) (Ld a ^ (n + 2)) / ↑(n + 2).factorial = if (n + 2) % 2 = 0 then gz be * ((dt a a / 4) ^ ((n + 2) / 2) / ↑((n + 2) / 2).factorial) else 0
    rw [div_eq_iff (by positivity), Ld] at ih
    --> ih : (Eg al_pos) (Ln ((al / 2) • a) ^ n) = (if n % 2 = 0 then … else 0) * ↑n.factorial
    rw [pow_succ, Ld, h, Derivation.leibniz_pow, map_nsmul, De_L, smul_eq_mul, mul_comm, ← smul_eq_C_mul, map_smul]
    --> ⊢ (n + 1) • ‖(al / 2) • a‖ ^ 2 • (Eg al_pos) (Ln ((al / 2) • a) ^ (n + 1 - 1)) / ↑(n + 2).factorial = …
    simp [ih, norm_smul, mul_pow, div_pow _ _ 2, al_sq, dt_self, Nat.factorial_succ]
    --> ⊢ (if n % 2 = 0 then (↑n + 1) * (2 * be / 2 ^ 2 * ‖a‖ ^ 2 * (gz be * ((be * ‖a‖ ^ 2 / 4) ^ (n / 2) / ↑(n / 2).factorial) * ↑n.factorial)) else 0) / ((↑n + 1 + 1) * ((↑n + 1) * ↑n.factorial)) = if n % 2 = 0 then gz be * ((be * ‖a‖ ^ 2 / 4) ^ (n / 2 + 1) / ((↑(n / 2) + 1) * ↑(n / 2).factorial)) else 0
    split_ifs with z; swap; /-> z : ¬n % 2 = 0  ⊢ 0 / ((↑n + 1 + 1) * ((↑n + 1) * ↑n.factorial)) = 0 -/ simp
    --> z : n % 2 = 0
    --> ⊢ (↑n + 1) * (2 * be / 2 ^ 2 * ‖a‖ ^ 2 * (gz be * ((be * ‖a‖ ^ 2 / 4) ^ (n / 2) / ↑(n / 2).factorial) * ↑n.factorial)) / ((↑n + 1 + 1) * ((↑n + 1) * ↑n.factorial)) = gz be * ((be * ‖a‖ ^ 2 / 4) ^ (n / 2 + 1) / ((↑(n / 2) + 1) * ↑(n / 2).factorial))
    obtain ⟨n, rfl⟩ := Nat.dvd_of_mod_eq_zero z
    --> ih : (Eg al_pos) (Ln ((al / 2) • a) ^ (2 * n)) = (if 2 * n % 2 = 0 then gz be * ((dt a a / 4) ^ (2 * n / 2) / ↑(2 * n / 2).factorial) else 0) * ↑(2 * n).factorial
    --> a✝ : (Eg al_pos) (Ld a ^ (2 * n + 1)) / ↑(2 * n + 1).factorial = if (2 * n + 1) % 2 = 0 then gz be * ((dt a a / 4) ^ ((2 * n + 1) / 2) / ↑((2 * n + 1) / 2).factorial) else 0
    --> z : 2 * n % 2 = 0
    --> ⊢ (↑(2 * n) + 1) * (2 * be / 2 ^ 2 * ‖a‖ ^ 2 * (gz be * ((be * ‖a‖ ^ 2 / 4) ^ (2 * n / 2) / ↑(2 * n / 2).factorial) * ↑(2 * n).factorial)) / ((↑(2 * n) + 1 + 1) * ((↑(2 * n) + 1) * ↑(2 * n).factorial)) = gz be * ((be * ‖a‖ ^ 2 / 4) ^ (2 * n / 2 + 1) / ((↑(2 * n / 2) + 1) * ↑(2 * n / 2).factorial))
    simp [pow_succ _ n]; field_simp; /-> ⊢ be * ‖a‖ ^ 2 * gz be * 4 * (be * ‖a‖ ^ 2 / 4) ^ n * (↑n + 1) = 2 * be * ‖a‖ ^ 2 * gz be * (be * ‖a‖ ^ 2 / 4) ^ n * (2 * ↑n + 1 + 1) -/ ring
def fe (x : ℝ) (n : ℕ) : ℝ := x ^ n / n.factorial
lemma multi {k} (x : Fin k → ℝ) (n) : fe (∑ i, x i) n = ∑ e ∈ piAntidiag univ n, ∏ i, fe (x i) (e i) := by
  rw [fe, sum_pow_eq_sum_piAntidiag, sum_div]; refine sum_congr rfl fun e h => ?_
  --> e : Fin k → ℕ;  h : e ∈ univ.piAntidiag n
  --> ⊢ (↑(Nat.multinomial univ e) * ∏ i, x i ^ e i) / ↑n.factorial = ∏ i, fe (x i) (e i)
  have := Nat.multinomial_pos univ e
  --> this : 0 < Nat.multinomial univ e
  rw [← (mem_piAntidiag.1 h).1, ← Nat.multinomial_spec]; simp [fe]; /-> ⊢ … / ((∏ i, ↑(e i).factorial) * ↑(Nat.multinomial univ e)) = (∏ x_1, x x_1 ^ e x_1) / ∏ x, ↑(e x).factorial -/ field_simp
def iv (a b c : Space) : Fin 6 → ℝ := ![dt a a, dt b b, dt c c, dt a b, dt a c, dt b c]
def dg (e : Fin 6 → ℕ) : Fin 3 → ℕ := ![2 * e 0 + e 3 + e 4, 2 * e 1 + e 3 + e 5, 2 * e 2 + e 4 + e 5]
def mo (x : Fin 6 → ℝ) (e : Fin 6 → ℕ) : ℝ := ∏ i, x i ^ e i
def wk (e : Fin 6 → ℕ) : ℝ := (∏ i, (dg e i).factorial : ℝ) * ∏ i, fe (![1 / 4, 1 / 4, 1 / 4, 1 / 2, 1 / 2, 1 / 2] i) (e i)
def Sx (d : ℕ) : Finset (Fin 6 → ℕ) := (range (d + 1)).biUnion (piAntidiag univ)
lemma mem_Sx {d e} : e ∈ Sx d ↔ ∑ i, e i ≤ d := by simp [Sx]
attribute [irreducible] Sx
lemma wick3 (a b c) (i j k d : ℕ) (hd : i + j + k ≤ 2 * d) : Ee (fun e => dt a e ^ i * dt b e ^ j * dt c e ^ k) = gz be * ∑ e ∈ Sx d with dg e = ![i, j, k], wk e * mo (iv a b c) e := by
  set n := i + j + k
  have : (∑ m ∈ piAntidiag univ n, monomial (Finsupp.equivFunOnFinite.symm m) ((∏ i, (m i).factorial : ℝ)⁻¹ * Ee fun e => dt a e ^ m 0 * dt b e ^ m 1 * dt c e ^ m 2) : PP) =
      ∑ e ∈ piAntidiag univ (n / 2) with n % 2 = 0, monomial (Finsupp.equivFunOnFinite.symm (dg e)) ((∏ i, (dg e i).factorial : ℝ)⁻¹ * (gz be * (wk e * mo (iv a b c) e))) := by
    refine MvPolynomial.funext fun x => ?_
    --> x : Fin 3 → ℝ
    --> ⊢ (eval x) (∑ m ∈ univ.piAntidiag n, …) = (eval x) (∑ e ∈ univ.piAntidiag (n / 2) with n % 2 = 0, …)
    simp only [eval_sum, eval_monomial, Finsupp.prod_pow, Finsupp.coe_equivFunOnFinite_symm]
    --> ⊢ ∑ x_1 ∈ univ.piAntidiag n, ((∏ i, ↑(x_1 i).factorial)⁻¹ * Ee fun e => dt a e ^ x_1 0 * dt b e ^ x_1 1 * dt c e ^ x_1 2) * ∏ a, x a ^ x_1 a = ∑ x_1 ∈ univ.piAntidiag (n / 2) with n % 2 = 0, (∏ i, ↑(dg x_1 i).factorial)⁻¹ * (gz be * (wk x_1 * mo (iv a b c) x_1)) * ∏ a, x a ^ dg x_1 a
    refine Eq.trans ?_ ((Ee_pow (x 0 • a + x 1 • b + x 2 • c) n).trans ?_)
    --> ⊢ … = (Ee fun e => dt (x 0 • a + x 1 • b + x 2 • c) e ^ n) / ↑n.factorial
    · simp only [mul_right_comm _ (Ee _), div_eq_inv_mul]; simp only [← Ee_mul]
      --> ⊢ (∑ x_1 ∈ univ.piAntidiag n, Ee fun x_2 => ((∏ i, ↑(x_1 i).factorial)⁻¹ * ∏ a, x a ^ x_1 a) * (dt a x_2 ^ x_1 0 * dt b x_2 ^ x_1 1 * dt c x_2 ^ x_1 2)) = Ee fun x_1 => (↑n.factorial)⁻¹ * dt (x 0 • a + x 1 • b + x 2 • c) x_1 ^ n
      rw [← Ee_sum fun _ => by fun_prop]; congr 1; ext e
      --> e : Space
      --> ⊢ ∑ i ∈ univ.piAntidiag n, ((∏ i_1, ↑(i i_1).factorial)⁻¹ * ∏ a, x a ^ i a) * (dt a e ^ i 0 * dt b e ^ i 1 * dt c e ^ i 2) = (↑n.factorial)⁻¹ * dt (x 0 • a + x 1 • b + x 2 • c) e ^ n
      rw [inv_mul_eq_div, show dt (_ + _) e = ∑ i, x i * dt (![a, b, c] i) e by simp [dt, Fin.sum_univ_three, inner_add_left, real_inner_smul_left]; ring, ← fe, multi]
      --> ⊢ … = ∑ e_1 ∈ univ.piAntidiag n, ∏ i, fe (x i * dt (![a, b, c] i) e) (e_1 i)
      simp [Fin.prod_univ_three, fe]; /-> ⊢ ∑ x_1 ∈ univ.piAntidiag n, (↑(x_1 2).factorial)⁻¹ * ((↑(x_1 1).factorial)⁻¹ * (↑(x_1 0).factorial)⁻¹) * (x 0 ^ x_1 0 * x 1 ^ x_1 1 * x 2 ^ x_1 2) * (dt a e ^ x_1 0 * dt b e ^ x_1 1 * dt c e ^ x_1 2) = ∑ e_1 ∈ univ.piAntidiag n, (x 0 * dt a e) ^ e_1 0 * (x 1 * dt b e) ^ e_1 1 * (x 2 * dt c e) ^ e_1 2 / (↑(e_1 0).factorial * ↑(e_1 1).factorial * ↑(e_1 2).factorial) -/ bring
    --> ⊢ (if n % 2 = 0 then gz be * ((dt (x 0 • a + x 1 • b + x 2 • c) (x 0 • a + x 1 • b + x 2 • c) / 4) ^ (n / 2) / ↑(n / 2).factorial) else 0) = …
    split_ifs with z <;> simp only [z, filter_true, filter_false, sum_empty]
    --> z : n % 2 = 0  ⊢ … = ∑ x_1 ∈ univ.piAntidiag (n / 2), …
    rw [show dt (_ + _) _ / 4 = ∑ i, ![1 / 4, 1 / 4, 1 / 4, 1 / 2, 1 / 2, 1 / 2] i * iv a b c i * ![x 0 ^ 2, x 1 ^ 2, x 2 ^ 2, x 0 * x 1, x 0 * x 2, x 1 * x 2] i by
      simp only [iv, dt, inner3, Fin.sum_univ_six, Fin.sum_univ_three]; simp; ring, ← fe, multi, mul_sum]
    --> ⊢ ∑ i ∈ univ.piAntidiag (n / 2), gz be * ∏ i_1, fe (![1 / 4, 1 / 4, 1 / 4, 1 / 2, 1 / 2, 1 / 2] i_1 * iv a b c i_1 * ![x 0 ^ 2, x 1 ^ 2, x 2 ^ 2, x 0 * x 1, x 0 * x 2, x 1 * x 2] i_1) (i i_1) = …
    refine sum_congr (by simp) fun _ _ => ?_; rw [wk, mul_left_comm _ (gz be), mul_assoc, mul_assoc _ _ (mo _ _), inv_mul_cancel_left₀ (by positivity)]
    --> x✝¹ : Fin (Nat.succ 0).succ.succ.succ.succ.succ → ℕ;  x✝ : x✝¹ ∈ univ.piAntidiag (n / 2)
    --> ⊢ gz be * ∏ i, fe (… i * iv a b c i * … i) (x✝¹ i) = gz be * ((∏ i, fe (![1 / 4, 1 / 4, 1 / 4, 1 / 2, 1 / 2, 1 / 2] i) (x✝¹ i)) * mo (iv a b c) x✝¹ * ∏ a, x a ^ dg x✝¹ a)
    simp only [Fin.prod_univ_three, Fin.prod_univ_six, fe, mo, dg, Matrix.cons_val, mul_pow]; ring
  have := congrArg (coeff (Finsupp.equivFunOnFinite.symm ![i, j, k])) this
  --> this : coeff (Finsupp.equivFunOnFinite.symm ![i, j, k]) (∑ m ∈ univ.piAntidiag n, …) = coeff (Finsupp.equivFunOnFinite.symm ![i, j, k]) (∑ e ∈ univ.piAntidiag (n / 2) with n % 2 = 0, …)
  simp only [coeff_sum, coeff_monomial, Equiv.apply_eq_iff_eq, sum_ite_eq'] at this
  --> this : (if ![i, j, k] ∈ univ.piAntidiag n then (∏ i_1, ↑(![i, j, k] i_1).factorial)⁻¹ * Ee fun e => dt a e ^ ![i, j, k] 0 * dt b e ^ ![i, j, k] 1 * dt c e ^ ![i, j, k] 2 else 0) = ∑ x ∈ univ.piAntidiag (n / 2) with n % 2 = 0, if dg x = ![i, j, k] then (∏ i, ↑(dg x i).factorial)⁻¹ * (gz be * (wk x * mo (iv a b c) x)) else 0
  rw [if_pos (by simp [Fin.sum_univ_three, n]), ← sum_filter] at this
  --> this : (… * …) = ∑ a_1 ∈ {e ∈ univ.piAntidiag (n / 2) | n % 2 = 0} with dg a_1 = ![i, j, k], (∏ i, ↑(dg a_1 i).factorial)⁻¹ * (gz be * (wk a_1 * mo (iv a b c) a_1))
  refine mul_left_cancel₀ (by positivity) (this.trans ?_)
  --> ⊢ ∑ a_1 ∈ {e ∈ univ.piAntidiag (n / 2) | n % 2 = 0} with dg a_1 = ![i, j, k], (∏ i, ↑(dg a_1 i).factorial)⁻¹ * (gz be * (wk a_1 * mo (iv a b c) a_1)) = (∏ i_1, ↑(![i, j, k] i_1).factorial)⁻¹ * (gz be * …)
  simp only [mul_sum]; refine sum_congr ?_ fun e h => by rw [(mem_filter.1 h).2]
  --> ⊢ {a ∈ {e ∈ univ.piAntidiag (n / 2) | n % 2 = 0} | dg a = ![i, j, k]} = {e ∈ Sx d | dg e = ![i, j, k]}
  ext e; simp [mem_Sx, dg, Fin.sum_univ_six, -filter_const]; /-> e : Fin 6 → ℕ  ⊢ 2 * e 0 + e 3 + e 4 = i → 2 * e 1 + e 3 + e 5 = j → 2 * e 2 + e 4 + e 5 = k → (e 0 + e 1 + e 2 + e 3 + e 4 + e 5 = n / 2 ∧ n % 2 = 0 ↔ e 0 + e 1 + e 2 + e 3 + e 4 + e 5 ≤ d) -/ omega
def psd (n : ℕ) (m : ℕ → ℕ → ℝ) : Prop := … (left out)
open MatrixOrder in
lemma psd.fac {n m} (h : psd n m) (s : ∀ i j, m i j = m j i) : ∃ v : Fin n → ℕ → ℝ, ∀ i < n, ∀ j < n, m i j = ∑ r, v r i * v r j := …  -- left out, as it's proved elsewhere

end J
end
end Wick
section Bes
open MeasureTheory Real Finset Filter Topology ComplexConjugate FourierTransform SchwartzMap RealInnerProductSpace noncomputable section namespace J
def trr (n : ℕ) (A G : ℕ → ℕ → ℝ) : ℝ := ∑ i ∈ range n, ∑ j ∈ range n, A i j * G i j
lemma psd.tr {n G} {A B : ℕ → ℕ → ℝ} (h : psd n G) (s : ∀ i j, G i j = G j i) (a : psd n fun i j => A i j - B i j) : trr n B G ≤ trr n A G := by
  obtain ⟨v, e⟩ := h.fac s
  --> v : Fin n → ℕ → ℝ;  e : ∀ i < n, ∀ j < n, G i j = ∑ r, v r i * v r j
  refine sub_nonneg.1 ((sum_nonneg (s := univ) fun r _ => a (v r)).trans_eq ?_)
  --> ⊢ ∑ i, ∑ i_1 ∈ range n, ∑ j ∈ range n, v i i_1 * (fun i j => A i j - B i j) i_1 j * v i j = trr n A G - trr n B G
  simp +contextual only [trr, sum_comm (s := univ), ← sum_sub_distrib, ← sub_mul]
  --> ⊢ ∑ x ∈ range n, ∑ y ∈ range n, ∑ x_1, v x_1 x * (A x y - B x y) * v x_1 y = ∑ x ∈ range n, ∑ x_1 ∈ range n, (A x x_1 - B x x_1) * G x x_1
  refine sum_congr rfl fun i a => sum_congr rfl fun j b => ?_
  --> i : ℕ;  a : i ∈ range n;  j : ℕ;  b : j ∈ range n
  --> ⊢ ∑ x, v x i * (A i j - B i j) * v x j = (A i j - B i j) * G i j
  rw [e i (mem_range.1 a) j (mem_range.1 b), mul_sum]; /-> ⊢ ∑ x, v x i * (A i j - B i j) * v x j = ∑ i_1, (A i j - B i j) * (v i_1 i * v i_1 j) -/ bring
def Mom (f : Space → ℂ) : Prop := Measurable f ∧ ∀ n : ℕ, Integrable fun y => ‖y‖ ^ n * ‖f y‖
lemma Sch.mom {f} (h : Sch f) : Mom f := ⟨h.cont.measurable, h.int_pow⟩
lemma Mom.mul {f g : Space → ℂ} (h : Mom f) (m : Measurable g) {C} {l : ℕ} (b : ∀ x, ‖g x‖ ≤ C * ‖x‖ ^ l) : Mom fun x => f x * g x :=
  have := h.1
  ⟨h.1.mul m, fun n => ((h.2 (n + l)).const_mul C).mono' (Measurable.aestronglyMeasurable (by fun_prop)) (.of_forall fun x => by simp; grw [b, pow_add]; /-> ⊢ ‖x‖ ^ n * (‖f x‖ * (C * ‖x‖ ^ l)) ≤ C * (‖x‖ ^ n * ‖x‖ ^ l * ‖f x‖) -/ linarith)⟩
def wf (c : ℝ) (l : ℕ) (f : Space → ℂ) (e : Space) : ℂ := ∫ y, Zf l e (c • y) * f y
def GG (c : ℝ) (l : ℕ) (f g : Space → ℂ) : ℝ := (∫ y, conj (f y) * wf c l g (c • y)).re
section
variable {f g : Space → ℂ} (c : ℝ) (l k : ℕ)
@[fun_prop] lemma conj_meas : Measurable (conj : ℂ → ℂ) := Complex.continuous_conj.measurable
@[fun_prop] lemma Zf_meas : Measurable fun p : Space × Space => Zf l p.1 p.2 := (Zf_cont l).measurable
lemma Mom.cj (a : Mom f) : Mom fun x => conj (f x) := ⟨conj_meas.comp a.1, by simpa using a.2⟩
lemma wf_meas (a : Mom f) : Measurable (wf c l f) :=
  have := a.1
  (Measurable.stronglyMeasurable (f := fun p : Space × Space => Zf l p.1 (c • p.2) * f p.2) (by fun_prop)).integral_prod_right'.measurable
lemma wf_le (a : Mom f) : ∃ C, ∀ e, ‖wf c l f e‖ ≤ C * ‖e‖ ^ l := by
  obtain ⟨C, h⟩ := Zf_le l
  --> C : ℝ;  h : ∀ (e x : Space), ‖Zf l e x‖ ≤ C * ‖e‖ ^ l * ‖x‖ ^ l
  exact ⟨_, fun e => (norm_integral_le_of_norm_le (((a.2 l).const_mul (C * ‖c‖ ^ l)).mul_const (‖e‖ ^ l)) (.of_forall fun y => by
    --> e y : Space  ⊢ ‖↑(Zf l e (c • y)) * f y‖ ≤ C * ‖c‖ ^ l * (‖y‖ ^ l * ‖f y‖) * ‖e‖ ^ l
    grw [norm_mul, Complex.norm_real, h, norm_smul, mul_pow]; linarith)).trans_eq (integral_mul_const ..)⟩
lemma wf_int (a : Mom f) (b : Mom g) (d : ℝ) : Integrable (fun p : Space × Space => f p.1 * (Zf l (d • p.1) (c • p.2) * g p.2)) (volume.prod volume) := by
  obtain ⟨C, h⟩ := Zf_le l
  --> C : ℝ;  h : ∀ (e x : Space), ‖Zf l e x‖ ≤ C * ‖e‖ ^ l * ‖x‖ ^ l
  have := a.1; have := b.1
  --> this✝ : Measurable f;  this : Measurable g
  refine (((a.2 l).mul_prod (b.2 l)).const_mul (C * ‖c‖ ^ l * ‖d‖ ^ l)).mono' (Measurable.aestronglyMeasurable (by fun_prop)) (.of_forall fun y => ?_)
  --> y : Space × Space
  --> ⊢ ‖f y.1 * (↑(Zf l (d • y.1) (c • y.2)) * g y.2)‖ ≤ C * ‖c‖ ^ l * ‖d‖ ^ l * (‖y.1‖ ^ l * ‖f y.1‖ * (‖y.2‖ ^ l * ‖g y.2‖))
  grw [norm_mul, norm_mul, Complex.norm_real, h]; simp only [norm_smul, mul_pow]; /-> ⊢ ‖f y.1‖ * (C * (‖d‖ ^ l * ‖y.1‖ ^ l) * (‖c‖ ^ l * ‖y.2‖ ^ l) * ‖g y.2‖) ≤ … -/ linarith
lemma wf_swap (a : Mom f) (b : Mom g) (d : ℝ) : ∫ e, f e * wf c l g (d • e) = ∫ y, g y * wf d l f (c • y) := by
  simp only [wf, ← integral_const_mul]; rw [integral_integral_swap (wf_int c l a b d)]; ic x y; rw [Zf_comm]; /-> x y : Space  ⊢ f y * (↑(Zf l (c • x) (d • y)) * g x) = g x * (↑(Zf l (c • x) (d • y)) * f y) -/ ring
lemma wf_conj (e) : conj (wf c l f e) = wf c l (fun x => conj (f x)) e := by simp [wf, ← integral_conj]
lemma GG_comm (a : Mom f) (b : Mom g) : GG c l f g = GG c l g f := by
  rw [GG, wf_swap c l a.cj b, ← Complex.conj_re, ← integral_conj]; /-> ⊢ (∫ (x : Space), (starRingEnd ℂ) (g x * wf c l (fun x => (starRingEnd ℂ) (f x)) (c • x))).re = GG c l g f -/ simp [GG, wf_conj]
def HI {α} [MeasureSpace α] (f : α → ℝ) (v : ℝ) : Prop := Integrable f ∧ ∫ x, f x = v
lemma HI.sum {α ι} [MeasureSpace α] (s : Finset ι) {f : ι → α → ℝ} {v : ι → ℝ} (h : ∀ i, HI (f i) (v i)) : HI (fun x => ∑ i ∈ s, f i x) (∑ i ∈ s, v i) := …  -- left out, as it's much like another proof
lemma HI.mul {α} [MeasureSpace α] {f : α → ℝ} {v} (h : HI f v) (c) : HI (fun x => c * f x) (c * v) := ⟨h.1.const_mul c, by rw [integral_const_mul, h.2]⟩
lemma HI.add {α} [MeasureSpace α] {f g : α → ℝ} {u v} (h : HI f u) (k : HI g v) : HI (fun x => f x + g x) (u + v) := ⟨h.1.add k.1, by rw [integral_add h.1 k.1, h.2, k.2]⟩
lemma HI.cg {α} [MeasureSpace α] {f g : α → ℝ} {u v} (h : HI f u) (a : ∀ x, g x = f x) (b : v = u) : HI g v := funext a ▸ b ▸ h
lemma GG_two (a : Mom f) (b : Mom g) : HI (fun p : Space × Space => (conj (f p.1) * (Zf l (c • p.1) (c • p.2) * g p.2)).re) (GG c l f g) :=
  have i := wf_int c l a.cj b c
  ⟨i.re, (int_re i).symm.trans (by simp only [integral_prod _ i, integral_const_mul]; /-> ⊢ (∫ (x : Space), (starRingEnd ℂ) (f x) * ∫ (a : Space), ↑(Zf l (c • x) (c • a)) * g a).re = GG c l f g -/ rfl)⟩
lemma GG_one (a : Mom f) (b : Mom g) : HI (fun y => (conj (f y) * wf c l g (c • y)).re) (GG c l f g) := by
  have i := (wf_int c l a.cj b c).integral_prod_left
  --> i : Integrable (fun x => ∫ (y : Space), (starRingEnd ℂ) (f (x, y).1) * (↑(Zf l (c • (x, y).1) (c • (x, y).2)) * g (x, y).2)) volume
  simp only [integral_const_mul] at i; /-> i : Integrable (fun x => (starRingEnd ℂ) (f x) * ∫ (a : Space), ↑(Zf l (c • x) (c • a)) * g a) volume -/ exact ⟨i.re, (int_re i).symm⟩
lemma wf_orth (a : Mom f) (b : Mom g) : HI (fun e => (conj (wf c l f e) * wf c k g e).re * ga (1 / 2) e)
    ((if l = k then df l * l.factorial * gz (1 / 2) else 0) * GG c l f g) := by
  have m := (sch_ga one_half_pos).mom.mul (wf_meas c k b) (wf_le c k b).choose_spec
  --> m : Mom fun x => ↑(ga (1 / 2) x) * wf c k g x
  have m2 := m.mul (wf_meas c l a.cj) (wf_le c l a.cj).choose_spec
  --> m2 : Mom fun x => ↑(ga (1 / 2) x) * wf c k g x * wf c l (fun x => (starRingEnd ℂ) (f x)) x
  have i := (integrable_norm_iff (μ := volume) m2.1.aestronglyMeasurable).1 (by simpa only [pow_zero, one_mul] using m2.2 0)
  --> i : Integrable (fun x => ↑(ga (1 / 2) x) * wf c k g x * wf c l (fun x => (starRingEnd ℂ) (f x)) x) volume
  refine HI.cg ⟨i.re, (int_re i).symm⟩ (fun x => by simp [← wf_conj]; ring) ?_
  --> ⊢ … * GG c l f g = (∫ (x : Space), ↑(ga (1 / 2) x) * wf c k g x * wf c l (fun x => (starRingEnd ℂ) (f x)) x).re
  have e := wf_swap c l m a.cj 1
  --> e : ∫ (e : Space), ↑(ga (1 / 2) e) * wf c k g e * wf c l (fun x => (starRingEnd ℂ) (f x)) (1 • e) = ∫ (y : Space), (starRingEnd ℂ) (f y) * wf 1 l (fun x => ↑(ga (1 / 2) x) * wf c k g x) (c • y)
  simp only [one_smul] at e
  --> e : ∫ (e : Space), ↑(ga (1 / 2) e) * wf c k g e * wf c l (fun x => (starRingEnd ℂ) (f x)) e = …
  rw [e, GG, ← Complex.re_ofReal_mul, ← integral_const_mul]; congr 1; ic y; rw [mul_left_comm]; congr 1
  --> y : Space  ⊢ ↑… * wf c l g (c • y) = wf 1 l (fun x => ↑(ga (1 / 2) x) * wf c k g x) (c • y)
  refine .trans ?_ ((wf_swap c k (sch_pg one_half_pos (p := Zf l (c • y)) (tg_ev _)).mom b 1).symm.trans (by ic x; /-> x : Space  ⊢ ↑(Zf l (c • y) x * ga (1 / 2) x) * wf c k g (1 • x) = ↑(Zf l (c • y) (1 • x)) * (↑(ga (1 / 2) x) * wf c k g x) -/ simp [mul_assoc]))
  --> ⊢ … = ∫ (y_1 : Space), g y_1 * wf 1 k (fun x => ↑(Zf l (c • y) x * ga (1 / 2) x)) (c • y_1)
  rw [wf, ← integral_const_mul]; ic x
  --> x : Space  ⊢ … * (↑(Zf l (c • y) (c • x)) * g x) = g x * wf 1 k … (c • x)
  have : wf 1 k (fun x => (Zf l (c • y) x * ga (1 / 2) x : ℝ)) (c • x) = (∫ e, Zf k (c • x) e * Zf l (c • y) e * ga (1 / 2) e : ℝ) := by
    rw [← integral_complex_ofReal]; ic e; /-> e : Space  ⊢ ↑(Zf k (c • x) (1 • e)) * ↑(Zf l (c • y) e * ga (1 / 2) e) = ↑(Zf k (c • x) e * Zf l (c • y) e * ga (1 / 2) e) -/ simp [mul_assoc]
  rw [this, Zf_orth, Zf_comm]; split_ifs with z <;> simp [z]; /-> z : l = k  ⊢ ↑(df k) * ↑k.factorial * ↑(gz 2⁻¹) * (↑(Zf k (c • x) (c • y)) * g x) = g x * (↑(df k) * ↑k.factorial * ↑(gz 2⁻¹) * ↑(Zf k (c • x) (c • y))) -/ ring
lemma GG_psd {f : ℕ → Space → ℂ} (a : ∀ i, Mom (f i)) (n) : psd n fun i j => GG c l (f i) (f j) := fun x => by
  have := df_pos l; have := gz_pos one_half_pos
  --> this✝ : 0 < df l;  this : 0 < gz (1 / 2)
  have e := (HI.sum (range n) fun i => HI.sum (range n) fun j => (wf_orth c l l (a i) (a j)).mul (x i * x j)).2
  --> e : ∫ (x_1 : Space), (fun x_2 => ∑ i ∈ range n, ∑ i_1 ∈ range n, x i * x i_1 * (((starRingEnd ℂ) (wf c l (f i) x_2) * wf c l (f i_1) x_2).re * ga (1 / 2) x_2)) x_1 = ∑ i ∈ range n, ∑ i_1 ∈ range n, x i * x i_1 * ((if l = l then df l * ↑l.factorial * gz (1 / 2) else 0) * GG c l (f i) (f i_1))
  refine nonneg_of_mul_nonneg_right (a := df l * l.factorial * gz (1 / 2)) (le_of_le_of_eq (integral_nonneg fun e => ?_) (e.trans (by simp only [mul_sum, if_true]; bring))) (by positivity)
  --> e : Space
  --> ⊢ 0 e ≤ ∑ i ∈ range n, ∑ i_1 ∈ range n, x i * x i_1 * (((starRingEnd ℂ) (wf c l (f i) e) * wf c l (f i_1) e).re * ga (1 / 2) e)
  refine (mul_nonneg (sq_nonneg ‖∑ i ∈ range n, x i * wf c l (f i) e‖) (ga_pos (1 / 2) e).le).trans_eq ?_
  --> ⊢ ‖∑ i ∈ range n, ↑(x i) * wf c l (f i) e‖ ^ 2 * ga (1 / 2) e = …
  rw [← re_cm, map_sum, sum_mul_sum]; simp [sum_mul]; /-> ⊢ ∑ x_1 ∈ range n, ∑ i ∈ range n, (x x_1 * (wf c l (f x_1) e).re * (x i * (wf c l (f i) e).re) + x x_1 * (wf c l (f x_1) e).im * (x i * (wf c l (f i) e).im)) * ga 2⁻¹ e = ∑ x_1 ∈ range n, ∑ x_2 ∈ range n, x x_1 * x x_2 * (((wf c l (f x_1) e).re * (wf c l (f x_2) e).re + (wf c l (f x_1) e).im * (wf c l (f x_2) e).im) * ga 2⁻¹ e) -/ bring
lemma ga_mom : ∫ x, ‖x‖ ^ (2 * l) * ga (1 / 2) x = df (l + 1) * gz (1 / 2) := by
  have e (x) : ga (1 / 2) (al • x) = ga be x := by simp [ga, norm_smul, mul_pow, al_sq]; ring
  have d : df (l + 1) = 2 ^ l * rad 0 l := by
    induction l with
    --> ⊢ df (0 + 1) = 2 ^ 0 * rad 0 0
    | zero => simp [df, rad]
    --> h : df (l + 1) = 2 ^ l * rad 0 l  ⊢ df (l + 1 + 1) = 2 ^ (l + 1) * rad 0 (l + 1)
    | succ l h => rw [df, h, rad, rad, prod_range_succ]; push_cast; /-> ⊢ (2 * (↑l + 1) + 1) * (2 ^ l * ∏ x ∈ range l, (3 + 2 * ↑x) / 2) = 2 ^ (l + 1) * ((∏ x ∈ range l, (3 + 2 * ↑x) / 2) * ((3 + 2 * ↑l) / 2)) -/ ring
  have := Ee_rad 0 0 0 0 0 0 l
  --> this : (Ee fun e => dt 0 e ^ 0 * dt 0 e ^ 0 * dt 0 e ^ 0 * dt e e ^ l) = rad (0 + 0 + 0) l * Ee fun e => dt 0 e ^ 0 * dt 0 e ^ 0 * dt 0 e ^ 0
  simp only [pow_zero, one_mul, Ee, dt_self] at this
  --> this : ∫ (x : Space), (be * ‖x‖ ^ 2) ^ l * ga be x = rad (0 + 0 + 0) l * ∫ (x : Space), ga be x
  rw [← int_ga one_half_pos, int_sc _ al_pos, int_sc (ga _) al_pos]
  --> ⊢ al ^ 3 • ∫ (x : Space), ‖al • x‖ ^ (2 * l) * ga (1 / 2) (al • x) = df (l + 1) * al ^ 3 • ∫ (x : Space), ga (1 / 2) (al • x)
  simp only [e, pow_mul, norm_smul, mul_pow _ _ 2, norm_eq_abs, sq_abs, al_sq, mul_assoc, mul_pow (2 : ℝ), integral_const_mul, this, d]; /-> ⊢ al ^ 3 • (2 ^ l * (rad (0 + 0 + 0) l * ∫ (x : Space), ga be x)) = 2 ^ l * (rad 0 l * al ^ 3 • ∫ (x : Space), ga be x) -/ ring
lemma wf_rad (a : Mom f) (b : Mom g) {u : ℝ → ℝ} (m : Measurable u) {M} (h : HI (fun x : Space => ‖x‖ ^ (l + k) * u ‖x‖) M) :
    HI (fun e => (conj (wf c l f e) * wf c k g e).re * u ‖e‖) (if l = k then l.factorial / (2 * l + 1) * M * GG c l f g else 0) := by
  have := wf_meas c l a; have := wf_meas c k b
  --> this✝ : Measurable (wf c l f);  this : Measurable (wf c k g)
  obtain ⟨A, p⟩ := wf_le c l a; obtain ⟨B, q⟩ := wf_le c k b
  --> A : ℝ;  p : ∀ (e : Space), ‖wf c l f e‖ ≤ A * ‖e‖ ^ l;  B : ℝ
  --> q : ∀ (e : Space), ‖wf c k g e‖ ≤ B * ‖e‖ ^ k
  refine ⟨(h.1.norm.const_mul (A * B)).mono' (Measurable.aestronglyMeasurable (by fun_prop)) (.of_forall fun x => ?_), ?_⟩
  --> x : Space
  --> ⊢ ‖((starRingEnd ℂ) (wf c l f x) * wf c k g x).re * u ‖x‖‖ ≤ A * B * ‖‖x‖ ^ (l + k) * u ‖x‖‖
  · have := (norm_nonneg _).trans (p x)
    --> this : 0 ≤ A * ‖x‖ ^ l
    grw [norm_mul, norm_eq_abs, Complex.abs_re_le_norm, norm_mul, RCLike.norm_conj, p, q]; simp [pow_add]; /-> ⊢ A * ‖x‖ ^ l * (B * ‖x‖ ^ k) * |u ‖x‖| ≤ A * B * (‖x‖ ^ l * ‖x‖ ^ k * |u ‖x‖|) -/ linarith
  --> ⊢ ∫ (x : Space), … x = if l = k then … else 0
  obtain ⟨S, e⟩ := polar (fun e => (conj (wf c l f e) * wf c k g e).re) (l + k) fun r _ x => by
    --> r : ℝ;  x✝ : 0 < r;  x : Space
    --> ⊢ ((starRingEnd ℂ) (wf c l f (r • x)) * wf c k g (r • x)).re = r ^ (l + k) * ((starRingEnd ℂ) (wf c l f x) * wf c k g x).re
    have e (l f) : wf c l f (r • x) = (r ^ l : ℝ) * wf c l f x := by simp [wf, Zf_comm (r • x), Zf_smul _ _ r, Zf_comm x, mul_assoc, integral_const_mul]
    rw [e, e, pow_add]; simp [-Complex.ofReal_pow]; /-> ⊢ r ^ l * (wf c l f x).re * (r ^ k * (wf c k g x).re) + r ^ l * (wf c l f x).im * (r ^ k * (wf c k g x).im) = r ^ l * r ^ k * ((wf c l f x).re * (wf c k g x).re + (wf c l f x).im * (wf c k g x).im) -/ ring
  --> S : ℝ
  --> e : ∀ (u : ℝ → ℝ), ∫ (x : Space), ((starRingEnd ℂ) (wf c l f x) * wf c k g x).re * u ‖x‖ = S * ∫ (r : ℝ) in Set.Ioi 0, r ^ (l + k + 2) * u r
  have e (u : ℝ → ℝ) : ∫ e, (conj (wf c l f e) * wf c k g e).re * u ‖e‖ = S / (4 * π) * ∫ x : Space, ‖x‖ ^ (l + k) * u ‖x‖ := by
    rw [e, radial fun r => r ^ (l + k) * u r, ← mul_assoc, div_mul_cancel₀ _ (by positivity)]; /-> ⊢ S * ∫ (r : ℝ) in Set.Ioi 0, r ^ (l + k + 2) * u r = S * ∫ (r : ℝ) in Set.Ioi 0, r ^ 2 * (r ^ (l + k) * u r) -/ bring
  have o := (e fun r => rexp (-(1 / 2) * r ^ 2)).symm.trans (wf_orth c l k a b).2
  --> o : S / (4 * π) * ∫ (x : Space), ‖x‖ ^ (l + k) * rexp (-(1 / 2) * ‖x‖ ^ 2) = (if l = k then df l * ↑l.factorial * gz (1 / 2) else 0) * GG c l f g
  change _ * ∫ x, ‖x‖ ^ _ * ga _ x = _ at o
  --> o : S / (4 * π) * ∫ (x : Space), ‖x‖ ^ (l + k) * ga (1 / 2) x = …
  rw [e, h.2]; generalize S / _ = T at o; split_ifs at o ⊢ with z
  --> T : ℝ;  z : l = k
  --> o : T * ∫ (x : Space), ‖x‖ ^ (l + k) * ga (1 / 2) x = df l * ↑l.factorial * gz (1 / 2) * GG c l f g
  --> ⊢ T * M = ↑l.factorial / (2 * ↑l + 1) * M * GG c l f g
  · have := df_pos l; have := gz_pos one_half_pos
    --> this✝ : 0 < df l;  this : 0 < gz (1 / 2)
    rw [← z, ← two_mul, ga_mom, df] at o; field_simp at o; field_simp; /-> o : T * (2 * ↑l + 1) = ↑l.factorial * GG c l f g  ⊢ T * M * (2 * ↑l + 1) = M * ↑l.factorial * GG c l f g -/ linear_combination M * o
  --> T : ℝ;  z : ¬l = k;  o : T * ∫ (x : Space), ‖x‖ ^ (l + k) * ga (1 / 2) x = 0 * GG c l f g
  --> ⊢ T * M = 0
  rw [zero_mul] at o; rw [(mul_eq_zero.1 o).resolve_right, zero_mul]
  --> o : T * ∫ (x : Space), ‖x‖ ^ (l + k) * ga (1 / 2) x = 0
  --> ⊢ ¬∫ (x : Space), ‖x‖ ^ (l + k) * ga (1 / 2) x = 0
  exact (integral_pos_of_integrable_nonneg_nonzero (x := EuclideanSpace.single 0 1) (by fun_prop) (by simpa [abs_of_pos (ga_pos _ _)] using (sch_ga one_half_pos).int_pow (l + k))
    (fun x => by dsimp [ga]; positivity) (by simp [ga])).ne'
end
def gm : ℝ := 1 / (√2 * 2.95)
lemma gm_pos : 0 < gm := by unfold gm; /-> ⊢ 0 < 1 / (√2 * 2.95) -/ positivity
lemma gm_eq : 2 * π / al = gm := by rw [al, be, sqrt_mul two_pos.le, sqrt_sq (by positivity), gm]; /-> ⊢ 2 * π / (√2 * (2 * π * 2.95)) = 1 / (√2 * 2.95) -/ field_simp
def fr (b : Space → ℂ) (m : ℕ) (r : Space) : ℂ := ((‖gm • r‖ ^ 2) ^ m * ga (gm ^ 2 / 2) r : ℝ) * b r
def fk (b : Space → ℂ) (m : ℕ) (k : Space) : ℂ := ((‖al • k‖ ^ 2) ^ m * ga be k : ℝ) * ft b k
section
variable {b : Space → ℂ} (h : Cc b)
lemma tg_ns (c : ℝ) (m : ℕ) : TG fun k : Space => (‖c • k‖ ^ 2) ^ m := ((Function.hasTemperateGrowth_norm_sq _).comp (by fun_prop)).pow m
include h
lemma fr_mom (m) : Mom (fr b m) := by
  obtain ⟨C, k⟩ := h.c.bounded_above_of_compact_support h.s
  --> C : ℝ;  k : ∀ (x : Space), ‖b x‖ ≤ C
  exact (sch_pg (half_pos (pow_pos gm_pos 2)) (tg_ns ..)).mom.mul h.c.measurable (l := 0) (C := C) (by simpa)
lemma fk_mom (m) : Mom (fk b m) := (sch_pg be_pos (tg_ns ..)).mom.mul (cont_ft (h.int b h.c)).measurable (l := 0) fun x => by rw [pow_zero, mul_one]; /-> ⊢ ‖ft b x‖ ≤ ?m.48 -/ exact norm_ft _ _
lemma wf_ft (l n K e) (hK : n < K) : Complex.I ^ l * wf al l (fk b n) e = ∑ m ∈ range K, (gz be * lag l n m : ℝ) * wf gm l (fr b m) e := by
  obtain ⟨t, r⟩ := Rel.lag e al_pos l n K hK
  --> t : TG fun k => ↑(‖al • k‖ ^ 2) ^ n * (Complex.I ^ l * ↑(Zf l e (al • k)))
  --> r : (ft fun k => (fun k => ↑(‖al • k‖ ^ 2) ^ n * (Complex.I ^ l * ↑(Zf l e (al • k)))) k * ↑(ga (al ^ 2 / 2) k)) = fun x => ↑(gz (al ^ 2 / 2)) * pg (∑ m ∈ range K, lag l n m • (Rr ^ m * Zp e l)) (2 * π / al) x
  rw [al_sq, mul_div_cancel_left₀ _ two_ne_zero, gm_eq] at r
  --> r : (ft fun k => … * ↑(ga be k)) = fun x => ↑(gz be) * pg … gm x
  have := h.c
  --> this : Continuous b
  refine .trans ?_ ((ft_swap ((sch_ga be_pos).mul t).int (h.int b)).symm.trans ?_) <;> simp only [r, wf, ← integral_const_mul, fk, fr]
  --> ⊢ ∫ (a : Space), Complex.I ^ l * (↑(Zf l e (al • a)) * (↑((‖al • a‖ ^ 2) ^ n * ga be a) * ft b a)) = ∫ (x : Space), ↑(‖al • x‖ ^ 2) ^ n * (Complex.I ^ l * ↑(Zf l e (al • x))) * ↑(ga be x) * ft b x
  · ic k; push_cast; /-> k : Space  ⊢ Complex.I ^ l * (↑(Zf l e (al • k)) * ((↑‖al • k‖ ^ 2) ^ n * ↑(ga be k) * ft b k)) = (↑‖al • k‖ ^ 2) ^ n * (Complex.I ^ l * ↑(Zf l e (al • k))) * ↑(ga be k) * ft b k -/ ring
  --> ⊢ ∫ (x : Space), ↑(gz be) * pg (∑ m ∈ range K, lag l n m • (Rr ^ m * Zp e l)) gm x * b x = ∑ m ∈ range K, ∫ (a : Space), ↑(gz be * lag l n m) * (↑(Zf l e (gm • a)) * (↑((‖gm • a‖ ^ 2) ^ m * ga (gm ^ 2 / 2) a) * b a))
  rw [← integral_finsetSum _ fun _ _ => h.int _]; ic x
  --> x : Space
  --> ⊢ … = ∑ i ∈ range K, ↑(gz be * lag l n i) * (↑(Zf l e (gm • x)) * (↑((‖gm • x‖ ^ 2) ^ i * ga (gm ^ 2 / 2) x) * b x))
  simp only [pg, ev, map_sum, MvPolynomial.smul_eval, map_mul, map_pow, ev_Rr, Zf]; push_cast; simp only [mul_sum, sum_mul]; /-> ⊢ ∑ i ∈ range K, ↑(gz be) * (↑(lag l n i) * ((↑‖gm • x‖ ^ 2) ^ i * ↑((MvPolynomial.eval fun i => (gm • x).ofLp i) (Zp e l))) * ↑(ga (gm ^ 2 / 2) x)) * b x = ∑ x_1 ∈ range K, ↑(gz be) * ↑(lag l n x_1) * (↑((MvPolynomial.eval fun i => (gm • x).ofLp i) (Zp e l)) * ((↑‖gm • x‖ ^ 2) ^ x_1 * ↑(ga (gm ^ 2 / 2) x) * b x)) -/ bring
lemma GG_ft (l n n' K) (a : n < K) (a' : n' < K) : GG al l (fk b n) (fk b n') = trr K (fun m m' => gz be ^ 2 * lag l n m * lag l n' m') fun m m' => GG gm l (fr b m) (fr b m') := by
  have := df_pos l; have := gz_pos one_half_pos
  --> this✝ : 0 < df l;  this : 0 < gz (1 / 2)
  refine mul_left_cancel₀ (by rw [if_pos rfl]; positivity) ((wf_orth al l l (fk_mom h n) (fk_mom h n')).2.symm.trans
    ((HI.sum (range K) fun i => HI.sum (range K) fun j => (wf_orth gm l l (fr_mom h i) (fr_mom h j)).mul (gz be ^ 2 * lag l n i * lag l n' j)).cg (fun e => ?_) ?_).2)
  --> e : Space
  --> ⊢ ((starRingEnd ℂ) (wf al l (fk b n) e) * wf al l (fk b n') e).re * ga (1 / 2) e = ∑ i ∈ range K, ∑ i_1 ∈ range K, gz be ^ 2 * lag l n i * lag l n' i_1 * (((starRingEnd ℂ) (wf gm l (fr b i) e) * wf gm l (fr b i_1) e).re * ga (1 / 2) e)
  · have i (u v : ℂ) : conj u * v = conj (Complex.I ^ l * u) * (Complex.I ^ l * v) := by rw [map_mul, mul_mul_mul_comm, Complex.conj_mul']; /-> ⊢ (starRingEnd ℂ) u * v = ↑‖Complex.I ^ l‖ ^ 2 * ((starRingEnd ℂ) u * v) -/ simp
    rw [i, wf_ft h l n K e a, wf_ft h l n' K e a', map_sum, sum_mul_sum]; simp [sum_mul]; bring
  --> ⊢ ((if l = l then df l * ↑l.factorial * gz (1 / 2) else 0) * …) = ∑ i ∈ range K, ∑ i_1 ∈ range K, gz be ^ 2 * lag l n i * lag l n' i_1 * ((if l = l then df l * ↑l.factorial * gz (1 / 2) else 0) * GG gm l (fr b i) (fr b i_1))
  simp only [trr, mul_sum]; /-> ⊢ ∑ x ∈ range K, ∑ i ∈ range K, (if True then df l * ↑l.factorial * gz (1 / 2) else 0) * (gz be ^ 2 * lag l n x * lag l n' i * GG gm l (fr b x) (fr b i)) = ∑ x ∈ range K, ∑ x_1 ∈ range K, gz be ^ 2 * lag l n x * lag l n' x_1 * ((if True then df l * ↑l.factorial * gz (1 / 2) else 0) * GG gm l (fr b x) (fr b x_1)) -/ bring
lemma bessel {v : Space → ℝ} {U : ℝ → ℝ} {M : ℕ → ℝ} (m : Measurable U) (hM : ∀ j, ∃ c, HI (fun x : Space => ‖x‖ ^ j * (ga 1 x * U ‖x‖)) c ∧ ∀ i, j = 2 * i → c = M i)
    (hv : ∀ r, r ≠ 0 → 0 ≤ v r ∧ 1 ≤ v r * U ‖gm • r‖) (i : Integrable fun r => v r * ‖b r‖ ^ 2) (L) (K : ℕ → ℕ) (V : ℕ → ℕ → ℕ → ℝ)
    (hV : ∀ l < L, psd (K l) fun i j => V l i j - ∑ m ∈ range (K l), ∑ n ∈ range (K l), V l m i * V l n j * (l.factorial / (2 * l + 1) * M (l + m + n) / gm ^ 3)) :
    ∑ l ∈ range L, trr (K l) (V l) (fun m m' => GG gm l (fr b m) (fr b m')) ≤ ∫ r, v r * ‖b r‖ ^ 2 := by
  choose c hc hM using hM
  --> c : ℕ → ℝ;  hc : ∀ (j : ℕ), HI (fun x => ‖x‖ ^ j * (ga 1 x * U ‖x‖)) (c j)
  --> hM : ∀ (j i : ℕ), j = 2 * i → c j = M i
  have g := gm_pos
  --> g : 0 < gm
  let I := (range L).sigma fun l => range (K l) ×ˢ range (K l)
  let t (x) : ℂ := ∑ i ∈ I, (V i.1 i.2.2 i.2.1 * (‖x‖ ^ 2) ^ i.2.2 * ga (1 / 2) x : ℝ) * wf gm i.1 (fr b i.2.1) x
  have A := (HI.sum I fun i => (GG_one gm i.1 (fr_mom h i.2.2) (fr_mom h i.2.1)).mul (V i.1 i.2.2 i.2.1)).cg (g := fun r => (conj (b r) * t (gm • r)).re)
    (fun r => by
      --> r : Space
      --> ⊢ ((starRingEnd ℂ) (b r) * t (gm • r)).re = ∑ i ∈ I, V i.fst i.snd.2 i.snd.1 * ((starRingEnd ℂ) (fr b i.snd.2 r) * wf gm i.fst (fr b i.snd.1) (gm • r)).re
      have : ga (1 / 2) (gm • r) = ga (gm ^ 2 / 2) r := by simp [ga, norm_smul, mul_pow]; /-> ⊢ 2⁻¹ * (gm ^ 2 * ‖r‖ ^ 2) = gm ^ 2 / 2 * ‖r‖ ^ 2 -/ ring
      simp only [t, this, mul_sum, Complex.re_sum, ← Complex.re_ofReal_mul, fr, map_mul, Complex.conj_ofReal]; push_cast; bring) rfl
  --> A : HI (fun r => ((starRingEnd ℂ) (b r) * t (gm • r)).re) (∑ i ∈ I, V i.fst i.snd.2 i.snd.1 * GG gm i.fst (fr b i.snd.2) (fr b i.snd.1))
  have B := (HI.sum I fun i => HI.sum I fun j => (wf_rad gm i.1 j.1 (fr_mom h i.2.1) (fr_mom h j.2.1) (u := fun r => r ^ (2 * (i.2.2 + j.2.2)) * (rexp (-1 * r ^ 2) * U r)) (by fun_prop)
    ((hc (i.1 + j.1 + 2 * (i.2.2 + j.2.2))).cg (fun _ => by rw [ga]; ring) rfl)).mul (V i.1 i.2.2 i.2.1 * V j.1 j.2.2 j.2.1)).cg (g := fun x => U ‖x‖ * ‖t x‖ ^ 2)
    (fun x => by
      --> x : Space
      --> ⊢ U ‖x‖ * ‖t x‖ ^ 2 = ∑ i ∈ I, ∑ i_1 ∈ I, V i.fst i.snd.2 i.snd.1 * V i_1.fst i_1.snd.2 i_1.snd.1 * (((starRingEnd ℂ) (wf gm i.fst (fr b i.snd.1) x) * wf gm i_1.fst (fr b i_1.snd.1) x).re * (‖x‖ ^ (2 * (i.snd.2 + i_1.snd.2)) * (rexp (-1 * ‖x‖ ^ 2) * U ‖x‖)))
      have : rexp (-1 * ‖x‖ ^ 2) = ga (1 / 2) x * ga (1 / 2) x := by rw [ga_mul, add_halves]; /-> ⊢ rexp (-1 * ‖x‖ ^ 2) = ga 1 x -/ rfl
      rw [← re_cm, map_sum, sum_mul_sum]; simp only [Complex.re_sum, mul_sum _ _ (U _), this]; refine sum_congr rfl fun _ _ => sum_congr rfl fun _ _ => ?_; simp [-Complex.ofReal_pow]; ring) rfl
  --> B : HI (fun x => U ‖x‖ * ‖t x‖ ^ 2) (∑ i ∈ I, ∑ i_1 ∈ I, V i.fst i.snd.2 i.snd.1 * V i_1.fst i_1.snd.2 i_1.snd.1 * if i.fst = i_1.fst then ↑i.fst.factorial / (2 * ↑i.fst + 1) * c (i.fst + i_1.fst + 2 * (i.snd.2 + i_1.snd.2)) * GG gm i.fst (fr b i.snd.1) (fr b i_1.snd.1) else 0)
  have C := int_sc (fun x => U ‖x‖ * ‖t x‖ ^ 2) g
  --> C : ∫ (x : Space), U ‖x‖ * ‖t x‖ ^ 2 = gm ^ 3 • ∫ (x : Space), U ‖gm • x‖ * ‖t (gm • x)‖ ^ 2
  have j := B.1.comp_smul g.ne'
  --> j : Integrable (fun x => U ‖gm • x‖ * ‖t (gm • x)‖ ^ 2) volume
  have D := integral_mono_ae (A.mul 2).1 (i.add j) ((volume.ae_ne 0).mono fun r h => by
    --> r : Space;  h : r ≠ 0
    --> ⊢ (fun x => 2 * ((starRingEnd ℂ) (b x) * t (gm • x)).re) r ≤ ((fun r => v r * ‖b r‖ ^ 2) + fun x => U ‖gm • x‖ * ‖t (gm • x)‖ ^ 2) r
    obtain ⟨a, c⟩ := hv r h
    --> hc : ∀ (j : ℕ), HI (fun x => ‖x‖ ^ j * (ga 1 x * U ‖x‖)) (c✝ j)
    --> hM : ∀ (j i : ℕ), j = 2 * i → c✝ j = M i
    --> B : HI (fun x => U ‖x‖ * ‖t x‖ ^ 2) (∑ i ∈ I, ∑ i_1 ∈ I, … * if i.fst = i_1.fst then ↑i.fst.factorial / (2 * ↑i.fst + 1) * c✝ … * … else 0)
    --> a : 0 ≤ v r;  c : 1 ≤ v r * U ‖gm • r‖
    have a : 0 < v r := a.lt_of_ne fun e => by norm_num [← e] at c
    dsimp only [Pi.add_apply]; grw [Complex.re_le_norm, norm_mul, RCLike.norm_conj]
    --> ⊢ 2 * (‖b r‖ * ‖t (gm • r)‖) ≤ v r * ‖b r‖ ^ 2 + U ‖gm • r‖ * ‖t (gm • r)‖ ^ 2
    refine le_of_mul_le_mul_left ?_ a
    --> ⊢ v r * (2 * (‖b r‖ * ‖t (gm • r)‖)) ≤ v r * (v r * ‖b r‖ ^ 2 + U ‖gm • r‖ * ‖t (gm • r)‖ ^ 2)
    linear_combination sq_nonneg (v r * ‖b r‖ - ‖t (gm • r)‖) + ‖t (gm • r)‖ ^ 2 * c)
  --> D : ∫ (x : Space), 2 * ((starRingEnd ℂ) (b x) * t (gm • x)).re ≤ ∫ (x : Space), ((fun r => v r * ‖b r‖ ^ 2) + fun x => U ‖gm • x‖ * ‖t (gm • x)‖ ^ 2) x
  rw [(A.mul 2).2, integral_add' i j, (eq_inv_smul_iff₀ (by positivity)).2 C.symm, B.2] at D
  --> D : 2 * ∑ i ∈ I, V i.fst i.snd.2 i.snd.1 * GG gm i.fst (fr b i.snd.2) (fr b i.snd.1) ≤ (∫ (a : Space), v a * ‖b a‖ ^ 2) + (gm ^ 3)⁻¹ • ∑ i ∈ I, ∑ i_1 ∈ I, V i.fst i.snd.2 i.snd.1 * V i_1.fst i_1.snd.2 i_1.snd.1 * if i.fst = i_1.fst then ↑i.fst.factorial / (2 * ↑i.fst + 1) * c (i.fst + i_1.fst + 2 * (i.snd.2 + i_1.snd.2)) * GG gm i.fst (fr b i.snd.1) (fr b i_1.snd.1) else 0
  have E := sum_le_sum fun l a => (GG_psd gm l (fr_mom h) _).tr (fun _ _ => GG_comm _ _ (fr_mom h _) (fr_mom h _)) (hV l (mem_range.1 a))
  --> E : (∑ i ∈ range L, trr (K i) (fun i_1 j => ∑ m ∈ range (K i), ∑ n ∈ range (K i), V i m i_1 * V i n j * (↑i.factorial / (2 * ↑i + 1) * M (i + m + n) / gm ^ 3)) fun i_1 j => GG gm i (fr b i_1) (fr b j)) ≤ ∑ i ∈ range L, trr (K i) (V i) fun i_1 j => GG gm i (fr b i_1) (fr b j)
  have e (l m n) := hM (l + l + 2 * (m + n)) (l + m + n) (by ring)
  --> e : ∀ (l m n : ℕ), c (l + l + 2 * (m + n)) = M (l + m + n)
  refine (fun {a b c a' c' : ℝ} (_ : 2 * a ≤ b + c) (_ : c' ≤ a') (_ : a = a') (_ : c = c') => (by linarith : a' ≤ b)) D E ?_ ?_
  --> ⊢ ∑ i ∈ I, V i.fst i.snd.2 i.snd.1 * GG gm i.fst (fr b i.snd.2) (fr b i.snd.1) = ∑ l ∈ range L, …
  · simp only [I, sum_sigma, sum_product_right, trr]
  simp only [I, sum_sigma, smul_sum (s := range L)]; refine sum_congr rfl fun l a => ?_
  --> l : ℕ;  a : l ∈ range L  ⊢ (long)
  simp only [mul_ite, mul_zero, sum_ite_irrel, sum_const_zero, sum_ite_eq, a, if_true, e]
  --> ⊢ (gm ^ 3)⁻¹ • ∑ x ∈ range (K l) ×ˢ range (K l), ∑ x_1 ∈ range (K l) ×ˢ range (K l), V l x.2 x.1 * V l x_1.2 x_1.1 * (↑l.factorial / (2 * ↑l + 1) * M (l + x.2 + x_1.2) * GG gm l (fr b x.1) (fr b x_1.1)) = trr (K l) (fun i j => ∑ m ∈ range (K l), ∑ n ∈ range (K l), V l m i * V l n j * (↑l.factorial / (2 * ↑l + 1) * M (l + m + n) / gm ^ 3)) fun i j => GG gm l (fr b i) (fr b j)
  simp only [sum_product, trr, smul_sum, sum_mul]; bnd; rw [sum_comm]; /-> x✝ : x✝¹ ∈ range (K l)  ⊢ ∑ y ∈ range (K l), ∑ x ∈ range (K l), ∑ x_1 ∈ range (K l), (gm ^ 3)⁻¹ • (V l x x✝¹ * V l x_1 y * (↑l.factorial / (2 * ↑l + 1) * M (l + x + x_1) * GG gm l (fr b x✝¹) (fr b y))) = ∑ x ∈ range (K l), ∑ x_1 ∈ range (K l), ∑ i ∈ range (K l), V l x_1 x✝¹ * V l i x * (↑l.factorial / (2 * ↑l + 1) * M (l + x_1 + i) / gm ^ 3) * GG gm l (fr b x✝¹) (fr b x) -/ bring
lemma tau_le (L) (K : ℕ → ℕ) (V T : ℕ → ℕ → ℕ → ℝ)
    (hV : ∀ l < L, ∀ G, psd (K l) G → (∀ i j, G i j = G j i) → trr (K l) (fun i j => trr (K l) (T l) fun n n' => gz be ^ 2 * lag l n i * lag l n' j) G ≤ trr (K l) (V l) G) :
    ∫ k, tauI b (fun x y => ∑ l ∈ range L, trr (K l) (T l) fun n n' => (‖al • x‖ ^ 2) ^ n * (‖al • y‖ ^ 2) ^ n' * Zf l (al • x) (al • y)) k
    ≤ ∑ l ∈ range L, trr (K l) (V l) (fun m m' => GG gm l (fr b m) (fr b m')) := by
  refine ((HI.sum (range L) fun l => HI.sum (range (K l)) fun i => HI.sum (range (K l)) fun j => (GG_two al l (fk_mom h i) (fk_mom h j)).mul (T l i j)).cg (fun k => ?_) rfl).2.trans_le
    (sum_le_sum fun l a => le_of_eq_of_le ?_ (hV l (mem_range.1 a) _ (GG_psd gm l (fr_mom h) _) fun _ _ => GG_comm _ _ (fr_mom h _) (fr_mom h _)))
  --> k : Space × Space
  --> ⊢ … = ∑ i ∈ range L, ∑ i_1 ∈ range (K i), ∑ i_2 ∈ range (K i), T i i_1 i_2 * ((starRingEnd ℂ) (fk b i_1 k.1) * (↑(Zf i (al • k.1) (al • k.2)) * fk b i_2 k.2)).re
  · simp only [tauI, trr, sum_mul, ← Complex.re_ofReal_mul, fk, map_mul, Complex.conj_ofReal]; push_cast; bring
  --> l : ℕ;  a : l ∈ range L
  --> ⊢ ∑ i ∈ range (K l), ∑ i_1 ∈ range (K l), T l i i_1 * GG al l (fk b i) (fk b i_1) = trr (K l) (fun i j => trr (K l) (T l) fun n n' => gz be ^ 2 * lag l n i * lag l n' j) …
  rw [sum_congr rfl fun i a => sum_congr rfl fun j b => congrArg _ (GG_ft h l i j _ (mem_range.1 a) (mem_range.1 b))]
  --> ⊢ (∑ i ∈ range (K l), ∑ j ∈ range (K l), T l i j * trr (K l) (fun m m' => gz be ^ 2 * lag l i m * lag l j m') …) = trr (K l) (fun i j => trr (K l) (T l) fun n n' => gz be ^ 2 * lag l n i * lag l n' j) fun m m' => GG gm l (fr b m) (fr b m')
  simp only [trr, ← sum_product']; simp only [mul_sum, sum_mul]
  --> ⊢ ∑ x ∈ range (K l) ×ˢ range (K l), ∑ i ∈ range (K l) ×ˢ range (K l), T l x.1 x.2 * (gz be ^ 2 * lag l x.1 i.1 * lag l x.2 i.2 * GG gm l (fr b i.1) (fr b i.2)) = ∑ x ∈ range (K l) ×ˢ range (K l), ∑ i ∈ range (K l) ×ˢ range (K l), T l i.1 i.2 * (gz be ^ 2 * lag l i.1 x.1 * lag l i.2 x.2) * GG gm l (fr b x.1) (fr b x.2)
  rw [sum_comm]; /-> ⊢ ∑ y ∈ range (K l) ×ˢ range (K l), ∑ x ∈ range (K l) ×ˢ range (K l), T l x.1 x.2 * (gz be ^ 2 * lag l x.1 y.1 * lag l x.2 y.2 * GG gm l (fr b y.1) (fr b y.2)) = … -/ bring
end

lemma cell (g : ℕ → ℝ) {x} (h : g 0 ≤ x) (n) : g n ≤ x ∨ ∃ c < n, g c ≤ x ∧ x < g (c + 1) := by
  induction n with
  | zero => exact .inl h
  | succ n ih => grind
def tay (D : ℕ) (p : ℕ → ℝ) (x : ℝ) (i : ℕ) : ℝ := ∑ j ∈ range D, p j * (j.choose i * x ^ (j - i))
lemma tay_eq (D p y x) : ∑ j ∈ range D, p j * x ^ j = ∑ i ∈ range D, tay D p y i * (x - y) ^ i := by
  simp only [tay, sum_mul]; rw [sum_comm]; refine sum_congr rfl fun j h => ?_
  --> j : ℕ;  h : j ∈ range D
  --> ⊢ p j * x ^ j = ∑ x_1 ∈ range D, p j * (↑(j.choose x_1) * y ^ (j - x_1)) * (x - y) ^ x_1
  conv_lhs => rw [← sub_add_cancel x y, add_pow, sum_subset (range_mono (mem_range.1 h)) fun i _ h => by simp [Nat.choose_eq_zero_of_lt (by simpa using h : j < i)], mul_sum]
  --> ⊢ ∑ i ∈ range D, p j * ((x - y) ^ i * y ^ (j - i) * ↑(j.choose i)) = …
  bring
lemma abel (a : ℕ → ℝ) {h d : ℝ} (d0 : 0 ≤ d) (d1 : d < h) (D) (H : ∀ J < D, 0 ≤ ∑ i ∈ range (J + 1), a i * h ^ i) : 0 ≤ ∑ i ∈ range D, a i * d ^ i := by
  have h0 := d0.trans_lt d1
  --> h0 : 0 < h
  suffices (d / h) ^ D * ∑ i ∈ range D, a i * h ^ i ∈ Set.Icc 0 (∑ i ∈ range D, a i * d ^ i) from this.1.trans this.2
  induction D with
  --> H : ∀ J < 0, 0 ≤ ∑ i ∈ range (J + 1), a i * h ^ i
  --> ⊢ (d / h) ^ 0 * ∑ i ∈ range 0, a i * h ^ i ∈ Set.Icc 0 (∑ i ∈ range 0, a i * d ^ i)
  | zero => simp
  | succ D ih =>
    --> ih : (∀ J < D, 0 ≤ ∑ i ∈ range (J + 1), a i * h ^ i) → (d / h) ^ D * ∑ i ∈ range D, a i * h ^ i ∈ Set.Icc 0 (∑ i ∈ range D, a i * d ^ i)
    --> H : ∀ J < D + 1, 0 ≤ ∑ i ∈ range (J + 1), a i * h ^ i
    --> ⊢ (d / h) ^ (D + 1) * ∑ i ∈ range (D + 1), a i * h ^ i ∈ Set.Icc 0 (∑ i ∈ range (D + 1), a i * d ^ i)
    have := H D (by omega)
    --> this : 0 ≤ ∑ i ∈ range (D + 1), a i * h ^ i
    refine ⟨by positivity, ?_⟩
    --> ⊢ (d / h) ^ (D + 1) * ∑ i ∈ range (D + 1), a i * h ^ i ≤ ∑ i ∈ range (D + 1), a i * d ^ i
    grw [pow_le_pow_of_le_one (by positivity) ((div_le_one h0).2 d1.le) (D.le_add_right 1), sum_range_succ, sum_range_succ, ← (ih fun J h => H J (by omega)).2, div_pow]
    --> ⊢ d ^ D / h ^ D * (∑ x ∈ range D, a x * h ^ x + a D * h ^ D) ≤ d ^ D / h ^ D * ∑ i ∈ range D, a i * h ^ i + a D * d ^ D
    field_simp; /-> ⊢ d ^ D * (∑ x ∈ range D, a x * h ^ x + h ^ D * a D) ≤ d ^ D * (∑ x ∈ range D, a x * h ^ x + h ^ D * a D) -/ rfl
lemma exp_cell {D p} {v y x : ℝ} (v0 : 0 ≤ v) (h : y ≤ x) (H : 0 ≤ ∑ i ∈ range D, (v * (rexp y / i.factorial) - tay D p y i) * (x - y) ^ i) : rexp (-x) * ∑ j ∈ range D, p j * x ^ j ≤ v := by
  grw [exp_neg, inv_mul_le_iff₀ (exp_pos _), tay_eq D p y, show rexp x = rexp y * rexp (x - y) by simp [← exp_add], ← sum_le_exp_of_nonneg (sub_nonneg.2 h) D, ← sub_nonneg, H, mul_sum, sum_mul, ← sum_sub_distrib]
  --> ⊢ ∑ i ∈ range D, (v * (rexp y / ↑i.factorial) - tay D p y i) * (x - y) ^ i ≤ ∑ x_1 ∈ range D, (rexp y * ((x - y) ^ x_1 / ↑x_1.factorial) * v - tay D p y x_1 * (x - y) ^ x_1)
  apply le_of_eq; /-> ⊢ ∑ i ∈ range D, (v * (rexp y / ↑i.factorial) - tay D p y i) * (x - y) ^ i = ∑ x_1 ∈ range D, (rexp y * ((x - y) ^ x_1 / ↑x_1.factorial) * v - tay D p y x_1 * (x - y) ^ x_1) -/ bring
lemma exp_tail {D p} {v y x : ℝ} (v0 : 0 ≤ v) (h : y ≤ x) (H : ∀ i < D, tay D p y i ≤ v * (rexp y / i.factorial)) : rexp (-x) * ∑ j ∈ range D, p j * x ^ j ≤ v :=
  exp_cell v0 h (sum_nonneg fun i a => mul_nonneg (sub_nonneg.2 (H i (mem_range.1 a))) (pow_nonneg (sub_nonneg.2 h) _))
lemma trr_mul (n A G c) : trr n (fun i j => A i j * c) G = trr n A G * c := by simp only [trr, sum_mul]; /-> ⊢ ∑ x ∈ range n, ∑ x_1 ∈ range n, A x x_1 * c * G x x_1 = ∑ x ∈ range n, ∑ i ∈ range n, A x i * G x i * c -/ bring
lemma trr_sum (n G) (s : Finset ℕ) (A : ℕ → ℕ → ℕ → ℝ) : trr n (fun i j => ∑ d ∈ s, A d i j) G = ∑ d ∈ s, trr n (A d) G := by
  simp only [trr, sum_mul]; rw [sum_comm (s := s)]; bnd; /-> x✝ : x✝¹ ∈ range n  ⊢ ∑ x ∈ range n, ∑ i ∈ s, A i x✝¹ x * G x✝¹ x = ∑ x ∈ s, ∑ j ∈ range n, A x x✝¹ j * G x✝¹ j -/ rw [sum_comm]
lemma mat_cells {K D n G V} {T : ℕ → ℕ → ℕ → ℝ} (g : ℕ → ℝ) {x} (x0 : g 0 ≤ x) (p : psd K G) (s : ∀ i j, G i j = G j i) (v : psd K V)
    (a : ∀ c < n, ∀ J < D, psd K fun i j => V i j * (∑ k ∈ range (J + 1), rexp (g c) / k.factorial * (g (c + 1) - g c) ^ k) -
      ∑ d ∈ range D, T d i j * ∑ k ∈ range (J + 1), d.choose k * g c ^ (d - k) * (g (c + 1) - g c) ^ k)
    (b : ∀ k < D, psd K fun i j => V i j * (rexp (g n) / k.factorial) - tay D (T · i j) (g n) k) :
    rexp (-x) * ∑ d ∈ range D, trr K (T d) G * x ^ d ≤ trr K V G := by
  have v0 : 0 ≤ trr K V G := by simpa [trr] using p.tr s (A := V) (B := 0) (by simpa)
  obtain h | ⟨c, l, h, k⟩ := cell g x0 n
  --> h : g n ≤ x
  · exact exp_tail v0 h fun i l => by simpa only [tay, trr_sum, trr_mul] using p.tr s (b i l)
  --> c : ℕ;  l : c < n;  h : g c ≤ x;  k : x < g (c + 1)
  refine exp_cell v0 h (abel _ (sub_nonneg.2 h) (sub_lt_sub_right k _) _ fun J m => (sub_nonneg.2 (p.tr s (a c l J m))).trans_eq ?_)
  --> J : ℕ;  m : J < D
  --> ⊢ trr K (fun i j => V i j * ∑ k ∈ range (J + 1), rexp (g c) / ↑k.factorial * (g (c + 1) - g c) ^ k) G - trr K (fun i j => ∑ d ∈ range D, T d i j * ∑ k ∈ range (J + 1), ↑(d.choose k) * g c ^ (d - k) * (g (c + 1) - g c) ^ k) G = ∑ i ∈ range (J + 1), (trr K V G * (rexp (g c) / ↑i.factorial) - tay D (fun d => trr K (T d) G) (g c) i) * (g (c + 1) - g c) ^ i
  simp only [trr_sum, trr_mul]; simp only [tay, sub_mul, sum_sub_distrib, mul_sum, sum_mul]; rw [sum_comm]; /-> ⊢ ∑ i ∈ range (J + 1), trr K V G * (rexp (g c) / ↑i.factorial * (g (c + 1) - g c) ^ i) - ∑ y ∈ range (J + 1), ∑ x ∈ range D, trr K (T x) G * (↑(x.choose y) * g c ^ (x - y) * (g (c + 1) - g c) ^ y) = ∑ x ∈ range (J + 1), trr K V G * (rexp (g c) / ↑x.factorial) * (g (c + 1) - g c) ^ x - ∑ x ∈ range (J + 1), ∑ i ∈ range D, trr K (T i) G * (↑(i.choose x) * g c ^ (i - x)) * (g (c + 1) - g c) ^ x -/ bring
lemma poly_cell {D p} {y x z : ℝ} (a : y ≤ x) (b : x ≤ z) {H} (e : H = ∑ i ∈ range D, (if i = 0 then tay D p y i else |tay D p y i|) * (z - y) ^ i) :
    rexp (-x) * ∑ j ∈ range D, p j * x ^ j ≤ max (rexp (-y) * H) (rexp (-z) * H) := by
  have := sub_nonneg.2 a
  --> this : 0 ≤ x - y
  have : ∑ j ∈ range D, p j * x ^ j ≤ H := by
    rw [tay_eq D p y, e]; refine sum_le_sum fun i _ => ?_; split_ifs with h; simp [h]; gcongr; /-> i : ℕ;  x✝ : i ∈ range D;  h : ¬i = 0  ⊢ tay D p y i ≤ |tay D p y i| -/ exact le_abs_self _
  grw [this]; rcases le_total 0 H with h | h
  --> h : 0 ≤ H  ⊢ rexp (-x) * H ≤ max (rexp (-y) * H) (rexp (-z) * H)
  · exact le_max_of_le_left (by gcongr)
  --> h : H ≤ 0  ⊢ rexp (-x) * H ≤ max (rexp (-y) * H) (rexp (-z) * H)
  · exact le_max_of_le_right (mul_le_mul_of_nonpos_right (by gcongr) h)

def Ig (a y : ℝ) (n : ℕ) : ℝ := rexp (-a * y) * ∑ i ∈ range (n + 1), n.factorial / i.factorial * y ^ i / a ^ (n + 1 - i)
lemma Ig_succ (a y n) : Ig a y (n + 1) = (y ^ (n + 1) * rexp (-a * y) + (n + 1) * Ig a y n) / a := by
  rw [Ig, sum_range_succ_comm, mul_add, add_div, Ig]; congr 1
  --> ⊢ rexp (-a * y) * (↑(n + 1).factorial / ↑(n + 1).factorial * y ^ (n + 1) / a ^ (n + 1 + 1 - (n + 1))) = y ^ (n + 1) * rexp (-a * y) / a
  · simp; /-> ⊢ rexp (-(a * y)) * (… / a) = y ^ (n + 1) * rexp (-(a * y)) / a -/ field_simp
  --> ⊢ rexp (-a * y) * ∑ x ∈ range (n + 1), ↑(n + 1).factorial / ↑x.factorial * y ^ x / a ^ (n + 1 + 1 - x) = (↑n + 1) * (rexp (-a * y) * ∑ i ∈ range (n + 1), ↑n.factorial / ↑i.factorial * y ^ i / a ^ (n + 1 - i)) / a
  simp only [mul_sum, sum_div]; refine sum_congr rfl fun i h => ?_
  --> i : ℕ;  h : i ∈ range (n + 1)
  --> ⊢ rexp (-a * y) * (↑(n + 1).factorial / ↑i.factorial * y ^ i / a ^ (n + 1 + 1 - i)) = (↑n + 1) * (rexp (-a * y) * (↑n.factorial / ↑i.factorial * y ^ i / a ^ (n + 1 - i))) / a
  rw [Nat.succ_sub (mem_range.1 h).le, pow_succ a, Nat.factorial_succ]; push_cast; /-> ⊢ rexp (-a * y) * ((↑n + 1) * ↑n.factorial / ↑i.factorial * y ^ i / (a ^ (n + 1 - i) * a)) = … -/ ring
lemma Ig_int {a y : ℝ} (h : 0 < a) (y0 : 0 ≤ y) (n) : HI (fun x : Space => if y ≤ ‖x‖ then ‖x‖ ^ (2 * n + 1) * ga a x else 0) (2 * π * Ig a (y ^ 2) (n + 1)) := by
  have d (n) : (∀ r, HasDerivAt (fun r => Ig a (r ^ 2) n) (-2 * (r ^ (2 * n + 1) * rexp (-a * r ^ 2))) r) ∧ Tendsto (fun r => Ig a (r ^ 2) n) atTop (𝓝 0) ∧ 0 < Ig a (y ^ 2) n := by
    have e (r : ℝ) := ((hasDerivAt_pow 2 r).const_mul (-a)).exp
    --> e : ∀ (r : ℝ), HasDerivAt (fun x => rexp (-a * x ^ 2)) (rexp (-a * r ^ 2) * (-a * (↑2 * r ^ (2 - 1)))) r
    induction n with
    | zero =>
      --> ⊢ (∀ (r : ℝ), HasDerivAt (fun r => Ig a (r ^ 2) 0) (-2 * (r ^ (2 * 0 + 1) * rexp (-a * r ^ 2))) r) ∧ Tendsto (fun r => Ig a (r ^ 2) 0) atTop (𝓝 0) ∧ 0 < Ig a (y ^ 2) 0
      simp only [show ∀ y, Ig a y 0 = rexp (-a * y) / a by simp [Ig, div_eq_mul_inv]]
      --> ⊢ (∀ (r : ℝ), HasDerivAt (fun r => rexp (-a * r ^ 2) / a) … r) ∧ Tendsto (fun r => rexp (-a * r ^ 2) / a) atTop (𝓝 0) ∧ 0 < rexp (-a * y ^ 2) / a
      exact ⟨fun r => ((e r).div_const a).congr_deriv (by norm_num; field_simp), by simpa using (pg_lim 0 h).div_const a, by positivity⟩
    | succ n ih =>
      --> ih : (∀ (r : ℝ), HasDerivAt (fun r => Ig a (r ^ 2) n) (-2 * (r ^ (2 * n + 1) * rexp (-a * r ^ 2))) r) ∧ Tendsto (fun r => Ig a (r ^ 2) n) atTop (𝓝 0) ∧ 0 < Ig a (y ^ 2) n
      --> ⊢ (∀ (r : ℝ), HasDerivAt (fun r => Ig a (r ^ 2) (n + 1)) (-2 * (r ^ (2 * (n + 1) + 1) * rexp (-a * r ^ 2))) r) ∧ Tendsto (fun r => Ig a (r ^ 2) (n + 1)) atTop (𝓝 0) ∧ 0 < Ig a (y ^ 2) (n + 1)
      obtain ⟨d, l, p⟩ := ih
      --> d : ∀ (r : ℝ), HasDerivAt (fun r => Ig a (r ^ 2) n) (-2 * (r ^ (2 * n + 1) * rexp (-a * r ^ 2))) r
      --> l : Tendsto (fun r => Ig a (r ^ 2) n) atTop (𝓝 0);  p : 0 < Ig a (y ^ 2) n
      simp only [Ig_succ, ← pow_mul]
      --> ⊢ (∀ (r : ℝ), HasDerivAt (fun r => (r ^ (2 * (n + 1)) * rexp (-a * r ^ 2) + (↑n + 1) * Ig a (r ^ 2) n) / a) … r) ∧ Tendsto (fun r => (r ^ (2 * (n + 1)) * rexp (-a * r ^ 2) + (↑n + 1) * Ig a (r ^ 2) n) / a) atTop (𝓝 0) ∧ 0 < (y ^ (2 * (n + 1)) * rexp (-a * y ^ 2) + (↑n + 1) * Ig a (y ^ 2) n) / a
      exact ⟨fun r => ((((hasDerivAt_pow _ r).fun_mul (e r)).fun_add ((d r).const_mul _)).div_const a).congr_deriv (by simp [mul_add 2]; field_simp; /-> r : ℝ  ⊢ (↑n + 1) * r ^ (2 * n + 1) + -(a * r * r ^ (2 * n + 2)) + -((↑n + 1) * r ^ (2 * n + 1)) = -(a * r ^ (2 * n + 2 + 1)) -/ ring),
        by simpa using ((pg_lim _ h).add (l.const_mul (n + 1 : ℝ))).div_const a, by positivity⟩
  obtain ⟨d, l, p⟩ := d (n + 1)
  --> d : ∀ (r : ℝ), HasDerivAt (fun r => Ig a (r ^ 2) (n + 1)) (-2 * (r ^ (2 * (n + 1) + 1) * rexp (-a * r ^ 2))) r
  --> l : Tendsto (fun r => Ig a (r ^ 2) (n + 1)) atTop (𝓝 0);  p : 0 < Ig a (y ^ 2) (n + 1)
  have e := (ftc_Ioi (a := y) (fun r _ => (d r).const_mul (-2 * π)) (fun r h => by have := y0.trans h.le; simp only [neg_mul, mul_neg, neg_neg]; positivity) (l.const_mul _)).2
  --> e : ∫ (x : ℝ) in Set.Ioi y, -2 * π * (-2 * (x ^ (2 * (n + 1) + 1) * rexp (-a * x ^ 2))) = -2 * π * 0 - -2 * π * Ig a (y ^ 2) (n + 1)
  refine (fun e => ⟨.of_integral_ne_zero (by rw [e]; positivity), e⟩) (?_ : _ = _)
  --> ⊢ ∫ (x : Space), (fun x => if y ≤ ‖x‖ then ‖x‖ ^ (2 * n + 1) * ga a x else 0) x = 2 * π * Ig a (y ^ 2) (n + 1)
  refine (radial fun r => if y ≤ r then r ^ (2 * n + 1) * rexp (-a * r ^ 2) else 0).trans (.trans ?_ (e.trans (by ring)))
  --> ⊢ (4 * π * ∫ (r : ℝ) in Set.Ioi 0, r ^ 2 * if y ≤ r then r ^ (2 * n + 1) * rexp (-a * r ^ 2) else 0) = ∫ (x : ℝ) in Set.Ioi y, -2 * π * (-2 * (x ^ (2 * (n + 1) + 1) * rexp (-a * x ^ 2)))
  rw [← integral_const_mul, ← integral_indicator measurableSet_Ioi, ← integral_indicator measurableSet_Ioi]
  --> ⊢ ∫ (x : ℝ), (Set.Ioi 0).indicator (fun a_1 => 4 * π * (a_1 ^ 2 * if y ≤ a_1 then a_1 ^ (2 * n + 1) * rexp (-a * a_1 ^ 2) else 0)) x = ∫ (x : ℝ), (Set.Ioi y).indicator (fun x => …) x
  refine integral_congr_ae ((volume.ae_ne y).mono fun r h => ?_)
  --> r : ℝ;  h : r ≠ y  ⊢ (Set.Ioi 0).indicator … r = (Set.Ioi y).indicator … r
  simp only [Set.indicator, Set.mem_Ioi]; /-> ⊢ (if 0 < r then 4 * π * (r ^ 2 * if y ≤ r then r ^ (2 * n + 1) * rexp (-a * r ^ 2) else 0) else 0) = if y < r then -2 * π * (-2 * (r ^ (2 * (n + 1) + 1) * rexp (-a * r ^ 2))) else 0 -/ split_ifs <;> first | ring1 | order
lemma mkU {φ : ℝ → ℝ} (g u : ℕ → ℝ) (n : ℕ) (w : ℝ) (g0 : g 0 = 0) (m : Monotone g) (w0 : 0 < w) (u0 : ∀ c < n, 0 < u c)
    (a : ∀ c < n, ∀ x, g c ≤ x → x ≤ g (c + 1) → u c ≤ φ x) (b : ∀ x, g n ≤ x → w * rexp (-0.3 * x ^ 2) ≤ φ x) :
    ∃ U : ℝ → ℝ, Measurable U ∧ (∀ x, 0 < x → 0 ≤ φ x / x ∧ 1 ≤ φ x / x * U x) ∧ ∀ j, ∃ c, HI (fun x : Space => ‖x‖ ^ j * (ga 1 x * U ‖x‖)) c ∧ ∀ i, j = 2 * i →
      c = 2 * π * (∑ c ∈ range n, (Ig 1 (g c ^ 2) (i + 1) - Ig 1 (g (c + 1) ^ 2) (i + 1)) / u c + Ig 0.7 (g n ^ 2) (i + 1) / w) := by
  have p (c) : 0 ≤ g c := g0 ▸ m c.zero_le
  let s (c x) : ℝ := if g c ≤ x then 1 else 0
  have ms (c) : Measurable (s c) := .ite measurableSet_Ici measurable_const measurable_const
  let U (x) := x * (∑ c ∈ range n, (s c x - s (c + 1) x) / u c + s n x / (w * rexp (-0.3 * x ^ 2)))
  have mU : Measurable U := by fun_prop
  have H (i) := ((HI.sum (range n) fun c => ((Ig_int one_pos (p c) i).add ((Ig_int one_pos (p (c + 1)) i).mul (-1))).mul (u c)⁻¹).add ((Ig_int (a := 0.7) (by norm_num) (p n) i).mul w⁻¹)).cg
    (g := fun x => ‖x‖ ^ (2 * i) * (ga 1 x * U ‖x‖)) (fun x => by
      --> i : ℕ;  x : Space
      --> ⊢ ‖x‖ ^ (2 * i) * (ga 1 x * U ‖x‖) = ∑ i_1 ∈ range n, (u i_1)⁻¹ * ((if g i_1 ≤ ‖x‖ then ‖x‖ ^ (2 * i + 1) * ga 1 x else 0) + -1 * if g (i_1 + 1) ≤ ‖x‖ then ‖x‖ ^ (2 * i + 1) * ga 1 x else 0) + w⁻¹ * if g n ≤ ‖x‖ then ‖x‖ ^ (2 * i + 1) * ga 0.7 x else 0
      rw [show ga 0.7 x = ga 1 x / rexp (-0.3 * ‖x‖ ^ 2) by simp only [ga, ← exp_sub]; congr 1; /-> ⊢ -0.7 * ‖x‖ ^ 2 = -1 * ‖x‖ ^ 2 - -0.3 * ‖x‖ ^ 2 -/ ring]
      --> ⊢ ‖x‖ ^ (2 * i) * (ga 1 x * U ‖x‖) = … + w⁻¹ * if g n ≤ ‖x‖ then ‖x‖ ^ (2 * i + 1) * (ga 1 x / rexp (-0.3 * ‖x‖ ^ 2)) else 0
      simp only [U, s, mul_add, mul_sum]; refine congrArg₂ _ (sum_congr rfl fun _ _ => ?_) ?_ <;> split_ifs <;> ring) rfl
  --> H : ∀ (i : ℕ), HI (fun x => ‖x‖ ^ (2 * i) * (ga 1 x * U ‖x‖)) (∑ i_1 ∈ range n, (u i_1)⁻¹ * (2 * π * Ig 1 (g i_1 ^ 2) (i + 1) + -1 * (2 * π * Ig 1 (g (i_1 + 1) ^ 2) (i + 1))) + w⁻¹ * (2 * π * Ig 0.7 (g n ^ 2) (i + 1)))
  refine ⟨U, mU, fun x x0 => ?_, fun j => ⟨_, ⟨((H 0).1.norm.add (H j).1.norm).mono' (Measurable.aestronglyMeasurable (by fun_prop)) (.of_forall fun x => ?_), rfl⟩, ?_⟩⟩
  --> x : ℝ;  x0 : 0 < x  ⊢ 0 ≤ φ x / x ∧ 1 ≤ φ x / x * U x
  · have t (c) (h : c ∈ range n) : 0 ≤ (s c x - s (c + 1) x) / u c := div_nonneg (by have := m c.le_succ; grind) (u0 c (mem_range.1 h)).le
    have : 0 ≤ s n x := by positivity
    simp only [U]; rw [← mul_assoc, div_mul_cancel₀ _ x0.ne']
    --> ⊢ 0 ≤ φ x / x ∧ 1 ≤ φ x * (∑ c ∈ range n, (s c x - s (c + 1) x) / u c + s n x / (w * rexp (-0.3 * x ^ 2)))
    obtain h | ⟨c, l, h, k⟩ := cell g (g0.trans_le x0.le) n
    --> h : g n ≤ x
    · have : 0 ≤ φ x := le_trans (by positivity) (b x h)
      refine ⟨by positivity, ?_⟩; grw [← sum_nonneg t, ← b x h]; simp [s, h]; field_simp; /-> ⊢ 1 ≤ 1 -/ rfl
    --> c : ℕ;  l : c < n;  h : g c ≤ x;  k : x < g (c + 1)
    have q := u0 c l
    --> q : 0 < u c
    have := q.trans_le (a c l x h k.le)
    --> this : 0 < φ x
    refine ⟨by positivity, ?_⟩; grw [← le_add_of_nonneg_right (by positivity), ← single_le_sum t (mem_range.2 l)]
    --> ⊢ 1 ≤ φ x * ((s c x - s (c + 1) x) / u c)
    simpa [s, h, k.not_ge, ← div_eq_mul_inv, one_le_div q] using a c l x h k.le
  --> j : ℕ;  x : Space
  --> ⊢ ‖‖x‖ ^ j * (ga 1 x * U ‖x‖)‖ ≤ ((fun a => ‖‖a‖ ^ (2 * 0) * (ga 1 a * U ‖a‖)‖) + fun a => ‖‖a‖ ^ (2 * j) * (ga 1 a * U ‖a‖)‖) x
  · simp only [Pi.add_apply, norm_mul (_ ^ _), ← add_mul]; gcongr; simp [pow_mul']; /-> ⊢ ‖x‖ ^ j ≤ 1 + (‖x‖ ^ j) ^ 2 -/ nlinarith [sq_nonneg (‖x‖ ^ j - 1)]
  --> j : ℕ  ⊢ ∀ (i : ℕ), j = 2 * i → ∫ (x : Space), … x = …
  rintro i rfl; rw [(H i).2, mul_add, mul_sum]; /-> i : ℕ  ⊢ ∑ i_1 ∈ range n, (u i_1)⁻¹ * (2 * π * Ig 1 (g i_1 ^ 2) (i + 1) + -1 * (2 * π * Ig 1 (g (i_1 + 1) ^ 2) (i + 1))) + w⁻¹ * (2 * π * Ig 0.7 (g n ^ 2) (i + 1)) = ∑ i_1 ∈ range n, 2 * π * ((Ig 1 (g i_1 ^ 2) (i + 1) - Ig 1 (g (i_1 + 1) ^ 2) (i + 1)) / u i_1) + 2 * π * (Ig 0.7 (g n ^ 2) (i + 1) / w) -/ bring
lemma erf_tay {y x z t : ℝ} (t0 : 0 ≤ t) (y0 : 0 ≤ y) (a : y ≤ x) (b : x ≤ z) :
    |erf (t * x) - erf (t * y) - 2 / √π * rexp (-(t * y) ^ 2) * t * (x - y)| ≤ 2 / √π * rexp (-(t * y) ^ 2) * t * (t ^ 2 * (z ^ 2 - y ^ 2) * (z - y)) := by
  have := norm_image_sub_le_of_norm_deriv_le_segment' (a := y) (b := z) (C := 2 / √π * rexp (-(t * y) ^ 2) * t * (t ^ 2 * (z ^ 2 - y ^ 2)))
    (fun x _ => (((erf_der _).comp x ((hasDerivAt_id' x).const_mul t)).fun_sub ((hasDerivAt_id' x).const_mul (2 / √π * rexp (-(t * y) ^ 2) * t))).hasDerivWithinAt)
    (fun x ⟨a, b⟩ => by
      --> a✝ : y ≤ x✝¹;  b✝ : x✝¹ ≤ z;  x✝ : x ∈ Set.Ico y z;  b : x < z
      --> ⊢ ‖2 / √π * rexp (-(t * x) ^ 2) * (t * 1) - 2 / √π * rexp (-(t * y) ^ 2) * t * 1‖ ≤ 2 / √π * rexp (-(t * y) ^ 2) * t * (t ^ 2 * (z ^ 2 - y ^ 2))
      have := y0.trans a
      --> this : 0 ≤ x
      rw [mul_one, norm_sub_rev, norm_of_nonneg (sub_nonneg.2 (by rw [mul_one]; gcongr)), show -(t * x) ^ 2 = t ^ 2 * (y ^ 2 - x ^ 2) + -(t * y) ^ 2 by ring, exp_add]
      --> ⊢ … - 2 / √π * (rexp (t ^ 2 * (y ^ 2 - x ^ 2)) * rexp (-(t * y) ^ 2)) * t ≤ …
      grw [← add_one_le_exp (_ * _), b.le]; linarith) x ⟨a, b⟩
  --> this : ‖(erf ∘ fun y => t * y) x - 2 / √π * rexp (-(t * y) ^ 2) * t * x - ((erf ∘ fun y => t * y) y - 2 / √π * rexp (-(t * y) ^ 2) * t * y)‖ ≤ 2 / √π * rexp (-(t * y) ^ 2) * t * (t ^ 2 * (z ^ 2 - y ^ 2)) * (x - y)
  have p : 0 ≤ z ^ 2 - y ^ 2 := by nlinarith
  refine le_of_eq_of_le (by dsimp; congr 1; ring) (this.trans ?_); grw [b]; /-> ⊢ 2 / √π * rexp (-(t * y) ^ 2) * t * (t ^ 2 * (z ^ 2 - y ^ 2)) * (z - y) ≤ … -/ linarith
section
variable (n : ℕ) (C : ℕ → ℕ → ℝ) (a : ℕ → ℝ)
def cw (i j : ℕ) : ℝ := √(rexp (a i) + rexp (a j))
lemma cw_pos (i j) : 0 < cw a i j := by unfold cw; /-> ⊢ 0 < √(rexp (a i) + rexp (a j)) -/ positivity
def tw (i j : ℕ) : ℝ := 1 / (gm * cw a i j)
lemma tw_pos (i j) : 0 < tw a i j := one_div_pos.2 (mul_pos gm_pos (cw_pos ..))
def ml (k : Space) : ℝ := trr n C fun i j => mm (cw a i j) k
def ph (x : ℝ) : ℝ := gm * trr n C fun i j => 1 - erf (tw a i j * x)
lemma ml_int : HI (ml n C a) (trr n C fun i j => 2 / √π / cw a i j) := by unfold ml trr; /-> ⊢ HI (fun k => ∑ i ∈ range n, ∑ j ∈ range n, C i j * (fun i j => mm (cw a i j) k) i j) (∑ i ∈ range n, ∑ j ∈ range n, C i j * (fun i j => 2 / √π / cw a i j) i j) -/ exact .sum _ fun i => .sum _ fun j => .mul ⟨mm_int (cw_pos a i j), int_mm (cw_pos ..)⟩ _
lemma ml_nn (p : psd n C) (k) : 0 ≤ ml n C a k := by
  refine (div_nonneg (p fun i => ga (π ^ 2 * rexp (a i)) k) (by positivity : 0 ≤ π * ‖k‖ ^ 2)).trans_eq ?_
  --> ⊢ (∑ i ∈ range n, ∑ j ∈ range n, ga (π ^ 2 * rexp (a i)) k * C i j * ga (π ^ 2 * rexp (a j)) k) / (π * ‖k‖ ^ 2) = ml n C a k
  simp (disch := positivity) only [ml, trr, sum_div, mm, cw, sq_sqrt, mul_add, ← ga_mul]; /-> ⊢ ∑ x ∈ range n, ∑ i ∈ range n, ga (π ^ 2 * rexp (a x)) k * C x i * ga (π ^ 2 * rexp (a i)) k / (π * ‖k‖ ^ 2) = ∑ x ∈ range n, ∑ x_1 ∈ range n, C x x_1 * (ga (π ^ 2 * rexp (a x)) k * ga (π ^ 2 * rexp (a x_1)) k / (π * ‖k‖ ^ 2)) -/ bring
lemma ph_cell {y x z : ℝ} (y0 : 0 ≤ y) (h : y ≤ x) (k : x ≤ z) : ph n C a y - gm * (|trr n C fun i j => 2 / √π * rexp (-(tw a i j * y) ^ 2) * tw a i j| * (z - y) +
    trr n (|C · ·|) fun i j => 2 / √π * rexp (-(tw a i j * y) ^ 2) * tw a i j * (tw a i j ^ 2 * (z ^ 2 - y ^ 2) * (z - y))) ≤ ph n C a x := by
  have := gm_pos
  --> this : 0 < gm
  grw [← mul_le_mul (le_abs_self (trr ..)) (sub_le_sub_right k y) (sub_nonneg.2 h) (abs_nonneg _)]
  --> ⊢ ph n C a y - gm * ((trr n C …) * (x - y) + …) ≤ ph n C a x
  simp only [ph, trr, ← mul_sub gm, sum_mul, ← sum_add_distrib, ← sum_sub_distrib]; gcongr with i _ j
  --> i : ℕ;  a✝¹ : i ∈ range n;  j : ℕ;  a✝ : j ∈ range n
  --> ⊢ C i j * (1 - erf (tw a i j * y)) - (C i j * (2 / √π * rexp (-(tw a i j * y) ^ 2) * tw a i j) * (x - y) + |C i j| * (… * …)) ≤ C i j * (1 - erf (tw a i j * x))
  have := (le_abs_self _).trans ((abs_mul (C i j) _).trans_le (mul_le_mul_of_nonneg_left (erf_tay (tw_pos a i j).le y0 h k) (abs_nonneg _)))
  --> this : C i j * (erf (tw a i j * x) - erf (tw a i j * y) - 2 / √π * rexp (-(tw a i j * y) ^ 2) * tw a i j * (x - y)) ≤ |C i j| * (2 / √π * rexp (-(tw a i j * y) ^ 2) * tw a i j * (tw a i j ^ 2 * (z ^ 2 - y ^ 2) * (z - y)))
  linear_combination this
lemma ph_tail (n0 : 0 < n) (c0 : 0 ≤ C 0 0) (t0 : tw a 0 0 ≤ 0.45) (h : ∀ i < n, ∀ j < n, 0 ≤ C i j ∨ 0.671 ≤ tw a i j) {x} (hx : 14 ≤ x) :
    gm * (C 0 0 - trr n (|C · ·|) fun _ _ => rexp (-29)) * rexp (-0.3 * x ^ 2) ≤ ph n C a x := by
  rw [mul_assoc]; refine mul_le_mul_of_nonneg_left ?_ gm_pos.le
  --> ⊢ … * rexp (-0.3 * x ^ 2) ≤ trr n C fun i j => 1 - erf (tw a i j * x)
  have e (i) (a' : i ∈ range n) (j) (b : j ∈ range n) : 0 ≤ C i j * (1 - erf (tw a i j * x)) + |C i j| * rexp (-29) * rexp (-0.3 * x ^ 2) := by
    have := sub_nonneg.2 (erf_le (tw a i j * x))
    --> this : 0 ≤ 1 - erf (tw a i j * x)
    obtain h | h := h i (mem_range.1 a') j (mem_range.1 b); /-> h : 0 ≤ C i j -/ positivity
    --> h : 0.671 ≤ tw a i j
    have k : 1 - erf (tw a i j * x) ≤ rexp (-29) * rexp (-0.3 * x ^ 2) := by grw [erfc_le (by nlinarith), ← h, ← exp_add, exp_le_exp]; /-> ⊢ -(0.671 * x) ^ 2 ≤ -29 + -0.3 * x ^ 2 -/ nlinarith
    grw [mul_assoc, ← k]; /-> ⊢ 0 ≤ C i j * (1 - erf (tw a i j * x)) + |C i j| * (1 - erf (tw a i j * x)) -/ nlinarith [neg_abs_le (C i j)]
  have z := mem_range.2 n0
  --> z : 0 ∈ range n
  have k := (single_le_sum (e 0 z) z).trans (single_le_sum (fun i a => sum_nonneg (e i a)) z)
  --> k : C 0 0 * (1 - erf (tw a 0 0 * x)) + |C 0 0| * rexp (-29) * rexp (-0.3 * x ^ 2) ≤ ∑ x_1 ∈ range n, ∑ i ∈ range n, (C x_1 i * (1 - erf (tw a x_1 i * x)) + |C x_1 i| * rexp (-29) * rexp (-0.3 * x ^ 2))
  obtain ⟨c, ⟨c1, c2⟩, e⟩ := exists_hasDerivAt_eq_slope erf _ (lt_add_one (tw a 0 0 * x)) erf_cont.continuousOn fun x _ => erf_der x
  --> c : ℝ
  --> e : 2 / √π * rexp (-c ^ 2) = (erf (tw a 0 0 * x + 1) - erf (tw a 0 0 * x)) / (tw a 0 0 * x + 1 - tw a 0 0 * x)
  --> c1 : tw a 0 0 * x < c;  c2 : c < tw a 0 0 * x + 1
  have p : 1 ≤ 2 / √π := by rw [one_le_div (by positivity), sqrt_le_left two_pos.le]; /-> ⊢ π ≤ 2 ^ 2 -/ linarith [pi_le_four]
  have c1 := (mul_pos (tw_pos ..) (by linarith)).trans c1
  --> c1 : 0 < c
  have c2 : c ≤ 0.54 * x := by nlinarith
  have : 1 * rexp (-0.3 * x ^ 2) ≤ 2 / √π * rexp (-c ^ 2) := by gcongr; /-> ⊢ -0.3 * x ^ 2 ≤ -c ^ 2 -/ nlinarith
  grw [e, add_sub_cancel_left, erf_le (_ + _)] at this
  --> this : 1 * rexp (-0.3 * x ^ 2) ≤ (1 - erf (tw a 0 0 * x)) / 1
  simp only [trr, sub_mul, sum_mul, sum_add_distrib] at k ⊢
  --> k : … ≤ ∑ x_1 ∈ range n, ∑ x_2 ∈ range n, C x_1 x_2 * (1 - erf (tw a x_1 x_2 * x)) + ∑ x_1 ∈ range n, ∑ x_2 ∈ range n, |C x_1 x_2| * rexp (-29) * rexp (-0.3 * x ^ 2)
  --> ⊢ C 0 0 * rexp (-0.3 * x ^ 2) - ∑ x_1 ∈ range n, ∑ i ∈ range n, |C x_1 i| * rexp (-29) * rexp (-0.3 * x ^ 2) ≤ ∑ x_1 ∈ range n, ∑ x_2 ∈ range n, C x_1 x_2 * (1 - erf (tw a x_1 x_2 * x))
  linear_combination k + C 0 0 * this + (by positivity : 0 ≤ |C 0 0| * rexp (-29) * rexp (-0.3 * x ^ 2))
variable {n C} (h : trr n C (fun _ _ => 1) = 1)
include h
lemma ml_lim : Tendsto (ml n C a) (𝓝[≠] 0) atTop := by
  have := ((by unfold trr; fun_prop : Continuous fun k => trr n C fun i j => ga (π ^ 2 * cw a i j ^ 2) k).tendsto' 0 1 (by simpa [ga])).mono_left (nhdsWithin_le_nhds (s := {0}ᶜ))
  --> this : Tendsto (fun k => trr n C fun i j => ga (π ^ 2 * cw a i j ^ 2) k) (𝓝[≠] 0) (𝓝 1)
  have i := (tendsto_norm_nhdsNE_zero (E := Space)).inv_tendsto_nhdsGT_zero
  --> i : Tendsto Norm.norm⁻¹ (𝓝[≠] 0) atTop
  refine (this.pos_mul_atTop one_pos ((i.atTop_mul_atTop₀ i).atTop_div_const pi_pos)).congr fun k => ?_
  --> k : Space
  --> ⊢ (trr n C fun i j => ga (π ^ 2 * cw a i j ^ 2) k) * (Norm.norm⁻¹ k * Norm.norm⁻¹ k / π) = ml n C a k
  simp only [ml, trr, sum_mul, mm, Pi.inv_apply]; /-> ⊢ ∑ x ∈ range n, ∑ i ∈ range n, C x i * ga (π ^ 2 * cw a x i ^ 2) k * (‖k‖⁻¹ * ‖k‖⁻¹ / π) = ∑ i ∈ range n, ∑ j ∈ range n, C i j * (ga (π ^ 2 * cw a i j ^ 2) k / (π * ‖k‖ ^ 2)) -/ bring
lemma vs_ml (x) : vs (ml n C a) x = trr n C fun i j => vs (mm (cw a i j)) x := by
  rw [vs, vl_eq (ml_int ..).1, ((HI.sum (range n) fun i => .sum (range n) fun j => .mul ⟨(mm_int (cw_pos a i j)).bdd_mul (by fun_prop)
    (.of_forall fun _ => (Complex.abs_re_le_norm _).trans (norm_ee _).le), (vl_eq (mm_int (cw_pos a i j)) x).symm⟩ (C i j)).cg (fun _ => by simp only [ml, trr, mul_sum]; bring) rfl).2]
  --> ⊢ 1 / ‖x‖ - ∑ i ∈ range n, ∑ i_1 ∈ range n, C i i_1 * vl (mm (cw a i i_1)) x = …
  conv_lhs => rw [← h]
  --> ⊢ (trr n C fun x x_1 => 1) / ‖x‖ - … = …
  simp only [trr, vs, sum_div, ← sum_sub_distrib]; /-> ⊢ ∑ x_1 ∈ range n, ∑ x_2 ∈ range n, (C x_1 x_2 * 1 / ‖x‖ - C x_1 x_2 * vl (mm (cw a x_1 x_2)) x) = ∑ i ∈ range n, ∑ j ∈ range n, C i j * (1 / ‖x‖ - vl (mm (cw a i j)) x) -/ bring
lemma vs_ml_int : HI (vs (ml n C a)) (trr n C fun i j => π * cw a i j ^ 2) :=
  .cg (.sum (range n) fun i => .sum (range n) fun j => .mul ⟨vs_int (cw_pos a i j), int_vs (cw_pos ..)⟩ (C i j)) (vs_ml a h) rfl
lemma vs_ph {x} (hx : x ≠ 0) : vs (ml n C a) x = ph n C a ‖gm • x‖ / ‖gm • x‖ := by
  have := gm_pos
  --> this : 0 < gm
  simp only [vs_ml a h, ph, trr, vs_mm (cw_pos ..) hx, mul_sum, sum_div, norm_smul, norm_of_nonneg this.le, tw]; bnd; bnd; /-> x✝² : x✝³ ∈ range n;  x✝ : x✝¹ ∈ range n  ⊢ C x✝³ x✝¹ * ((1 - erf (‖x‖ / cw a x✝³ x✝¹)) / ‖x‖) = gm * (C x✝³ x✝¹ * (1 - erf (1 / (gm * cw a x✝³ x✝¹) * (gm * ‖x‖)))) / (gm * ‖x‖) -/ field_simp
end

end J
end
end Bes
section Low2
open MeasureTheory Real Finset Filter Topology ComplexConjugate FourierTransform SchwartzMap RealInnerProductSpace noncomputable section namespace J
def Bessel (F : F4) (v : Space → ℝ) : Prop := ∀ P b, Cc b → Integrable (fun r => v r * ‖b r‖ ^ 2) →
  ∫ k, tauI b (atP F P) k ≤ ∫ r, v r * ‖b r‖ ^ 2
lemma Has.le' {α} [MeasurableSpace α] {μ : Measure α} {R : α → ℝ → Prop} {g u} (H : Has μ R u) (i : Integrable g μ) (h : ∀ᵐ x ∂μ, ∀ u, R x u → u ≤ g x) : u ≤ ∫ x, g x ∂μ :=
  let ⟨_, a, b, c⟩ := H; c ▸ integral_mono_ae b i (h.mono fun x h => h _ (a x))
lemma om2_le {F v b u} (B : Bessel F v) (m : Measurable v) (c : Cc b) (d : ContDiff ℝ (⊤ : ℕ∞) b) (H : om2 b F u)
    (i : Integrable fun x : Space × Space => v (x.1 - x.2) * ‖b x‖ ^ 2) : u ≤ ∫ x : Space × Space, v (x.1 - x.2) * ‖b x‖ ^ 2 := by
  have := c.c
  --> this : Continuous b
  have c := c.comp (fun p : Space × Space => ((2⁻¹ : ℝ) • p.1 + p.2, -((2⁻¹ : ℝ) • p.1 - p.2))) (fun p => (p.1 - p.2, (2⁻¹ : ℝ) • (p.1 + p.2)))
    fun p => by ext1 <;> dsimp <;> module
  --> c : Cc fun x => b (2⁻¹ • x.1 + x.2, -(2⁻¹ • x.1 - x.2))
  have S (r) := Sch.of_cs (c.sl r).s (d.comp (by fun_prop))
  --> S : ∀ (r : Space), Sch fun x => b (2⁻¹ • (r, x).1 + (r, x).2, -(2⁻¹ • (r, x).1 - (r, x).2))
  have e (r R : Space) : (2⁻¹ : ℝ) • r + R - -((2⁻¹ : ℝ) • r - R) = r := by module
  have j := ((mp_ng.comp cm_mp).integrable_comp_of_integrable i).norm.integral_prod_left
  --> j : Integrable (fun x => ∫ (y : Space), ‖((fun x => v (x.1 - x.2) * ‖b x‖ ^ 2) ∘ Prod.map id Neg.neg ∘ ⇑cm) (x, y)‖) volume
  simp only [Function.comp, cm_eq, Prod.map, id, e] at j
  --> j : Integrable (fun x => ∫ (y : Space), ‖v x * ‖b (2⁻¹ • x + y, -(2⁻¹ • x - y))‖ ^ 2‖) volume
  have M : Measurable fun p : Space × Space => Bt b p.2 p.1 := (Continuous.stronglyMeasurable (f := fun x : (Space × Space) × Space =>
    ee (-⟪x.2, x.1.2⟫) * b ((2⁻¹ : ℝ) • x.1.1 + x.2, -((2⁻¹ : ℝ) • x.1.1 - x.2))) (by fun_prop)).integral_prod_right'.measurable
  have I : Integrable (fun p : Space × Space => v p.1 * ‖Bt b p.2 p.1‖ ^ 2) (volume.prod volume) :=
    (integrable_prod_iff ((m.comp measurable_fst).mul (M.norm.pow_const 2)).aestronglyMeasurable).2 ⟨.of_forall fun r => (S r).ft.int_sq.const_mul (v r),
      j.congr (.of_forall fun r => by simp only [Pi.mul_apply, Function.comp, norm_mul, norm_pow, norm_norm, integral_const_mul, Bt, (S r).planch])⟩
  refine (Has.le' H I.integral_prod_right (I.prod_left_ae.mono fun P k u h => (Has.eq (fun _ _ => id) u h).trans_le (B P _ ?_ k))).trans_eq ?_
  --> H : om2 b F u✝;  P : Space
  --> k : Integrable (fun x => v (x, P).1 * ‖Bt b (x, P).2 (x, P).1‖ ^ 2) volume
  --> h : Has volume (fun k u => u = tauI (Bt b P) (atP F P) k) u  ⊢ Cc (Bt b P)
  · exact (c.par volume fun r R => ee (-⟪R, P⟫) * b ((2⁻¹ : ℝ) • r + R, -((2⁻¹ : ℝ) • r - R))).elim .mk
  --> ⊢ ∫ (x : Space) (x_1 : Space), v (x_1, x).1 * ‖Bt b (x_1, x).2 (x_1, x).1‖ ^ 2 = …
  rw [← integral_integral_swap I, int_cm i]; /-> ⊢ ∫ (x : Space) (y : Space), v (x, y).1 * ‖Bt b (x, y).2 (x, y).1‖ ^ 2 = ∫ (r : Space) (R : Space), v ((2⁻¹ • r + R, -(2⁻¹ • r - R)).1 - (2⁻¹ • r + R, -(2⁻¹ • r - R)).2) * ‖b (2⁻¹ • r + R, -(2⁻¹ • r - R))‖ ^ 2 -/ simp only [e, integral_const_mul, Bt, (S _).planch]
lemma om1_le {b h u} (s : Sch b) (H : om1 b h u) {x y : ℝ} (l : ∀ k, h k * ga be k ≤ x * ((2 * π) ^ 2 * ‖k‖ ^ 2) + y) :
    u ≤ x * (∫ r, dd b r) + y * ∫ r, 1 * ‖b r‖ ^ 2 := by
  have i := integrable_finsetSum univ fun k _ => (s.der (EuclideanSpace.single k 1)).ft.int_sq
  --> i : Integrable (fun a => ∑ i, ‖ft (fun x => (fderiv ℝ b x) (EuclideanSpace.single i 1)) a‖ ^ 2) volume
  refine (Has.le H ((i.const_mul x).add (s.ft.int_sq.const_mul y)) ?_).trans_eq ?_
  --> ⊢ ∀ (x_1 : Space) (u : ℝ), u = h x_1 * ga be x_1 * ‖ft b x_1‖ ^ 2 → u ≤ ((fun x_2 => x * ∑ i, ‖ft (fun x => (fderiv ℝ b x) (EuclideanSpace.single i 1)) x_2‖ ^ 2) + fun x => y * ‖ft b x‖ ^ 2) x_1
  · rintro k _ rfl; grw [l]; apply le_of_eq
    --> k : Space
    --> ⊢ (x * ((2 * π) ^ 2 * ‖k‖ ^ 2) + y) * ‖ft b k‖ ^ 2 = ((fun x_1 => x * ∑ i, ‖ft … x_1‖ ^ 2) + fun x => y * ‖ft b x‖ ^ 2) k
    simp [s.ft_der, mul_pow, EuclideanSpace.inner_single_right, norm3, Fin.sum_univ_three]; /-> ⊢ (x * (2 ^ 2 * π ^ 2 * (k.ofLp 0 * k.ofLp 0 + k.ofLp 1 * k.ofLp 1 + k.ofLp 2 * k.ofLp 2)) + y) * ‖ft b k‖ ^ 2 = x * (2 ^ 2 * π ^ 2 * k.ofLp 0 ^ 2 * ‖ft b k‖ ^ 2 + 2 ^ 2 * π ^ 2 * k.ofLp 1 ^ 2 * ‖ft b k‖ ^ 2 + 2 ^ 2 * π ^ 2 * k.ofLp 2 ^ 2 * ‖ft b k‖ ^ 2) + y * ‖ft b k‖ ^ 2 -/ ring
  --> ⊢ ∫ (x_1 : Space), ((fun x_2 => x * ∑ i, ‖ft (fun x => (fderiv ℝ b x) (EuclideanSpace.single i 1)) x_2‖ ^ 2) + fun x => y * ‖ft b x‖ ^ 2) x_1 = …
  rw [integral_add' (i.const_mul x) (s.ft.int_sq.const_mul y)]
  --> ⊢ (∫ (a : Space), x * ∑ i, ‖ft … a‖ ^ 2) + ∫ (a : Space), y * ‖ft b a‖ ^ 2 = …
  simp only [integral_const_mul, dd, integral_finsetSum _ fun _ _ => (s.der _).int_sq, integral_finsetSum _ fun _ _ => (s.der _).ft.int_sq, (s.der _).planch, s.planch, one_mul]
lemma H1_le {s : St} {h u} (H : s.H1 h u) {x y T : ℝ} (l : ∀ k, h k * ga be k ≤ x * ((2 * π) ^ 2 * ‖k‖ ^ 2) + y) (k : s.kin T) : u ≤ x * T + y * s.den fun _ => 1 := by
  have i := s.den_i (f := fun _ => 1) continuous_const
  --> i : Integrable (fun p => 1 * ‖s.s1 p‖ ^ 2) (s.m1.prod volume)
  have a := k.1.integral_prod_left.const_mul x
  --> a : Integrable (fun x_1 => x * ∫ (y : Space), dd (fun x => s.s1 ((x_1, y).1, x)) (x_1, y).2) s.m1
  have b := i.integral_prod_left.const_mul y
  --> b : Integrable (fun x => y * ∫ (y : Space), 1 * ‖s.s1 (x, y)‖ ^ 2) s.m1
  refine (Has.le H (a.add b) fun w u H => om1_le (.of_cs (s.c1.sl w).s (s.sm w.1 w.2)) H l).trans_eq ?_
  --> ⊢ ∫ (x_1 : Bool × Cf (s.n + 2)), ((fun x_2 => x * ∫ (y : Space), dd (fun x => s.s1 ((x_2, y).1, x)) (x_2, y).2) + fun x => y * ∫ (y : Space), 1 * ‖s.s1 (x, y)‖ ^ 2) x_1 ∂s.m1 = x * T + y * s.den fun x => 1
  rw [integral_add' a b, integral_const_mul, integral_const_mul, ← integral_prod _ k.1, ← integral_prod _ i, k.2]; /-> ⊢ x * T + y * ∫ (z : (Bool × Cf (s.n + 2)) × Space), 1 * ‖s.s1 z‖ ^ 2 ∂s.m1.prod volume = x * T + y * s.den fun x => 1 -/ rfl
lemma dt_nn (a) : 0 ≤ dt a a := by rw [dt_self]; have := be_pos; /-> this : 0 < be  ⊢ 0 ≤ be * ‖a‖ ^ 2 -/ positivity
def Sm (F : F4) (C : ℝ) : Prop := ∀ (s : St) T, s.kin T → ∃ u, s.H2 F u ∧ |u| ≤ C * s.den fun _ => 1
lemma den_nn (s : St) : 0 ≤ s.den fun _ => 1 := by unfold St.den; /-> ⊢ 0 ≤ ∫ (p : (Bool × Cf (s.n + 2)) × Space), (fun x => 1) p.2 * ‖s.s1 p‖ ^ 2 ∂s.m1.prod volume -/ positivity
lemma Sm.lin {F G C D} (a : Sm F C) (r : ℝ) (b : Sm G D) : Sm (F + r • G) (C + |r| * D) := fun s T k => by
  --> ⊢ ∃ u, s.H2 (F + r • G) u ∧ |u| ≤ (C + |r| * D) * s.den fun x => 1
  obtain ⟨u, a, c⟩ := a s T k; obtain ⟨v, b, d⟩ := b s T k
  --> u : ℝ;  a : s.H2 F u;  c : |u| ≤ C * s.den fun x => 1;  v : ℝ;  b : s.H2 G v
  --> d : |v| ≤ D * s.den fun x => 1
  exact ⟨_, a.lin r b, by grw [abs_add_le, abs_mul, c, d]; /-> ⊢ (C * s.den fun x => 1) + |r| * (D * s.den fun x => 1) ≤ (C + |r| * D) * s.den fun x => 1 -/ linarith⟩
lemma Sm.zero : Sm 0 0 := fun _ _ _ => ⟨_, .zero, by simp⟩
lemma Sm.cg {F G : F4} {C D} (a : Sm F C) (e : ∀ x y u v, G x y u v = F x y u v) (l : C ≤ D) : Sm G D := by
  obtain rfl : G = F := by ext; /-> x✝³ x✝² x✝¹ x✝ : Space  ⊢ G x✝³ x✝² x✝¹ x✝ = F x✝³ x✝² x✝¹ x✝ -/ apply e
  exact fun s T k => (a s T k).imp fun _ h => ⟨h.1, h.2.trans (mul_le_mul_of_nonneg_right l (den_nn s))⟩
def kf (n : ℕ) : ℝ := n.factorial * 2 ^ n
lemma kf_pos (n) : 0 < kf n := by unfold kf; /-> ⊢ 0 < ↑n.factorial * 2 ^ n -/ positivity
lemma kf_mul (n m) : kf n * kf m ≤ kf (n + m) := by
  unfold kf; rw [mul_mul_mul_comm, pow_add]; gcongr
  --> ⊢ ↑n.factorial * ↑m.factorial ≤ ↑(n + m).factorial
  exact_mod_cast Nat.le_of_dvd (Nat.factorial_pos _) (Nat.factorial_mul_factorial_dvd_factorial_add ..)
def Bd (n : ℕ) (p : Pl) : Prop := ∀ k, p k * p k ≤ dt k k ^ n
lemma Bd.le {n p} (h : Bd n p) (k) : p k * p k * ga be k ≤ kf n * ga (be / 2) k := by
  have := pow_div_factorial_le_exp _ (div_nonneg (dt_nn k) two_pos.le) n
  --> this : (dt k k / 2) ^ n / ↑n.factorial ≤ rexp (dt k k / 2)
  have a := ga_pos be k; have b := kf_pos n
  --> a : 0 < ga be k;  b : 0 < kf n
  grw [h k, show ga (be / 2) k = rexp (dt k k / 2) * ga be k by simp only [ga, ← exp_add, dt_self]; bring, ← this]
  --> ⊢ dt k k ^ n * ga be k ≤ kf n * ((dt k k / 2) ^ n / ↑n.factorial * ga be k)
  rw [kf, div_pow]; field_simp; /-> ⊢ dt k k ^ n ≤ dt k k ^ n -/ rfl
lemma Bd.G2 {n m p q} (a : Bd n p) (b : Bd m q) (t : ℝ) (p' : Pl) (e : ∀ k, p' k = t * p k) {s : St} {T} (k : s.kin T) :
    ∫ z, G2 z s p' q p' q ≤ t ^ 2 * kf (n + m) * s.den fun _ => 1 := by
  have := kf_pos n; have := kf_pos m; have := den_nn s; have B := half_pos be_pos
  --> this✝¹ : 0 < kf n;  this✝ : 0 < kf m;  this : 0 ≤ s.den fun x => 1;  B : 0 < be / 2
  have h1 := H1_le (s.h1 p' p') (x := 0) (y := t ^ 2 * kf n) (fun k => by
    --> k : Space  ⊢ p'.f k * p'.f k * ga be k ≤ 0 * ((2 * π) ^ 2 * ‖k‖ ^ 2) + t ^ 2 * kf n
    have h := a.le k; grw [ga_le B.le] at h; rw [e]; linear_combination t ^ 2 * h) k
  --> h1 : ∫ (z : Space), G1 z s p' p' ≤ 0 * T + t ^ 2 * kf n * s.den fun x => 1
  have h2 : ov q q ≤ _ := integral_mono (int_pg be_pos (by fun_prop)) ((ga_int B).const_mul _) b.le
  --> h2 : ov q q ≤ ∫ (x : Space), kf m * ga (be / 2) x
  have h3 : √(π / (be / 2)) ≤ 1 / 2 := by rw [sqrt_le_left (by norm_num), div_le_iff₀ B, be]; /-> ⊢ π ≤ (1 / 2) ^ 2 * ((2 * π * 2.95) ^ 2 / 2) -/ nlinarith [two_le_pi]
  grw [integral_const_mul, int_ga B, gz, h3] at h2
  --> h2 : ov q q ≤ kf m * (1 / 2) ^ 3
  refine (integral_mono (s.amp2 (p', q) (p', q)).2.1 ((s.amp1 p' p').2.1.const_mul (kf m)) fun z => (G2_le ..).trans
    (mul_le_mul_of_nonneg_right (by dsimp only; linarith) (sum_nonneg fun _ _ => ip_nn _))).trans ?_
  --> ⊢ ∫ (x : Space), kf m * G1 x s p' p' ≤ t ^ 2 * kf (n + m) * s.den fun x => 1
  grw [integral_const_mul, h1, ← kf_mul]; /-> ⊢ kf m * (0 * T + t ^ 2 * kf n * s.den fun x => 1) ≤ t ^ 2 * (kf n * kf m) * s.den fun x => 1 -/ linarith
def Mu (n : ℕ) (F : F4) (C : ℝ) : Prop := ∀ {i j k l a b c d}, Bd i a → Bd j b → Bd k c → Bd l d → ∀ m, m = n + (i + j + (k + l)) →
  Sm (fun x y u v => F x y u v * (a x * b y * c u * d v)) (C * √(kf m))
lemma Mu.one : Mu 0 (fun _ _ _ _ => 1) 2 := by
  rintro i j k l a b c d ha hb hc hd _ rfl s T K
  --> i j k l : ℕ;  a b c d : Pl;  ha : Bd i a;  hb : Bd j b;  hc : Bd k c;  hd : Bd l d;  s : St;  T : ℝ
  --> K : s.kin T
  --> ⊢ ∃ u, s.H2 (fun x y u v => (fun x x_1 x_2 x_3 => 1) x y u v * (a.f x * b.f y * c.f u * d.f v)) u ∧ |u| ≤ 2 * √(kf (0 + (i + j + (k + l)))) * s.den fun x => 1
  have p := kf_pos (i + j); have q := kf_pos (k + l); have := den_nn s
  --> p : 0 < kf (i + j);  q : 0 < kf (k + l);  this : 0 ≤ s.den fun x => 1
  obtain ⟨t, t0, e⟩ : ∃ t : ℝ, 0 < t ∧ t ^ 2 = √(kf (k + l)) / √(kf (i + j)) := ⟨_, by positivity, sq_sqrt (by positivity)⟩
  let a' : Pl := ⟨fun x => t * a x, by fun_prop⟩
  let c' : Pl := ⟨fun x => t⁻¹ * c x, by fun_prop⟩
  refine ⟨∫ z, G2 z s a' b c' d, by convert s.h2 a' b c' d using 1; ext; simp only [a', c']; field_simp, ?_⟩
  --> ⊢ |∫ (z : Space), G2 z s a' b c' d| ≤ 2 * √(kf (0 + (i + j + (k + l)))) * s.den fun x => 1
  have I (p) := (s.amp2 p p).2.1
  --> I : ∀ (p : Pl × Pl), Integrable (fun z => G2 z s p.1 p.2 p.1 p.2) volume
  refine (norm_integral_le_of_norm_le (f := fun z => G2 z s a' b c' d) ((I (a', b)).add (I (c', d))) (.of_forall (s.amp2 (a', b) (c', d)).1)).trans ?_
  --> ⊢ ∫ (x : Space), ((fun z => G2 z s (a', b).1 (a', b).2 (a', b).1 (a', b).2) + fun z => G2 z s (c', d).1 (c', d).2 (c', d).1 (c', d).2) x ≤ …
  rw [integral_add' (I _) (I _)]; dsimp only
  --> ⊢ (∫ (a : Space), G2 a s a' b a' b) + ∫ (a : Space), G2 a s c' d c' d ≤ …
  grw [ha.G2 hb t a' (fun _ => rfl) K, hc.G2 hd t⁻¹ c' (fun _ => rfl) K, zero_add, ← kf_mul (i + j), inv_pow, e, sqrt_mul p.le]
  --> ⊢ ((√(kf (k + l)) / √(kf (i + j)) * kf (i + j) * s.den fun x => 1) + (√(kf (k + l)) / √(kf (i + j)))⁻¹ * kf (k + l) * s.den fun x => 1) ≤ 2 * (√(kf (i + j)) * √(kf (k + l))) * s.den fun x => 1
  apply le_of_eq; field_simp; rw [sq_sqrt p.le, sq_sqrt q.le]; /-> ⊢ (s.den fun x => 1) * (kf (k + l) * kf (i + j) + kf (i + j) * kf (k + l)) = (kf (k + l) * kf (i + j) * s.den fun x => 1) * 2 -/ ring
def Pl.x (p : Pl) (i : Fin 3) : Pl := ⟨fun k => √be * k i * p k, by have : TG fun k : Space => k i := (EuclideanSpace.proj i).hasTemperateGrowth; /-> ⊢ TG fun k => √be * k.ofLp i * p.f k -/ fun_prop⟩
lemma Bd.x {n p} (h : Bd n p) (i) : Bd (n + 1) (p.x i) := fun k => by
  --> ⊢ (p.x i).f k * (p.x i).f k ≤ dt k k ^ (n + 1)
  have a := dt_nn k; have b := be_pos; have := mul_self_nonneg (p k)
  --> a : 0 ≤ dt k k;  b : 0 < be;  this : 0 ≤ p.f k * p.f k
  grw [pow_succ, ← h k, dt_self, norm3, ← single_le_sum (fun i _ => mul_self_nonneg (k i)) (mem_univ i)]
  --> ⊢ (p.x i).f k * (p.x i).f k ≤ p.f k * p.f k * (be * (k.ofLp i * k.ofLp i))
  simp only [Pl.x]; /-> ⊢ √be * k.ofLp i * p.f k * (√be * k.ofLp i * p.f k) ≤ p.f k * p.f k * (be * (k.ofLp i * k.ofLp i)) -/ linear_combination (k i * p k) ^ 2 * sq_sqrt b.le
def lv (s t : ℕ) (x y u v : Space) : Space := (2⁻¹ : ℝ) • (x + (-1 : ℝ) ^ s • y + (-1 : ℝ) ^ t • u + (-1 : ℝ) ^ (s + t) • v)
lemma Mu.x {n F C} (h : Mu n F C) (s t i) : Mu (n + 1) (fun x y u v => F x y u v * (√be * lv s t x y u v i)) (2 * C) := fun a b c d m e => by
  --> ⊢ Sm (fun x y u v => (fun x y u v => F x y u v * (√be * (lv s t x y u v).ofLp i)) x y u v * (a✝.f x * b✝.f y * c✝.f u * d✝.f v)) (2 * C * √(kf m))
  refine Sm.zero.lin 2⁻¹ (h (a.x i) b c d m (by omega) |>.lin ((-1) ^ s) (h a (b.x i) c d m (by omega)) |>.lin ((-1) ^ t) (h a b (c.x i) d m (by omega))
    |>.lin ((-1) ^ (s + t)) (h a b c (d.x i) m (by omega))) |>.cg (by intros; simp [lv, Pl.x]; ring) (by simp; /-> ⊢ 2⁻¹ * (C * √(kf m) + C * √(kf m) + C * √(kf m) + C * √(kf m)) ≤ 2 * C * √(kf m) -/ linarith)
lemma Mu.cg {n F G C D} (h : Mu n F C) (e : F = G) (f : C = D) : Mu n G D := e ▸ f ▸ h
lemma Mu.dt {n F C} (h : Mu n F C) (s t s' t' e) : Mu (n + 2 * e) (fun x y u v => F x y u v * dt (lv s t x y u v) (lv s' t' x y u v) ^ e) (C * 12 ^ e) := by
  induction e with
  --> ⊢ Mu (n + 2 * 0) (fun x y u v => F x y u v * J.dt (lv s t x y u v) (lv s' t' x y u v) ^ 0) (C * 12 ^ 0)
  | zero => exact Mu.cg h (by simp) (by simp)
  | succ e h =>
    --> h : Mu (n + 2 * e) (fun x y u v => F x y u v * J.dt (lv s t x y u v) (lv s' t' x y u v) ^ e) (C * 12 ^ e)
    --> ⊢ Mu (n + 2 * (e + 1)) (fun x y u v => F x y u v * … ^ (e + 1)) (C * 12 ^ (e + 1))
    intro _ _ _ _ _ _ _ _ a b c d m e
    --> h : Mu (n + 2 * e✝) (fun x y u v => F x y u v * J.dt (lv s t x y u v) (lv s' t' x y u v) ^ e✝) (C * 12 ^ e✝)
    --> a✝ b✝ c✝ d✝ : Pl;  a : Bd i✝ a✝;  b : Bd j✝ b✝;  c : Bd k✝ c✝;  d : Bd l✝ d✝;  m : ℕ
    --> e : m = n + 2 * (e✝ + 1) + (i✝ + j✝ + (k✝ + l✝))
    --> ⊢ Sm (fun x y u v => (fun x y u v => F x y u v * … ^ (e✝ + 1)) x y u v * (a✝.f x * b✝.f y * c✝.f u * d✝.f v)) (C * 12 ^ (e✝ + 1) * √(kf m))
    have f (i) := Mu.x (Mu.x h s t i) s' t' i a b c d m e
    --> f : ∀ (i : Fin 3), Sm (fun x y u v => (fun x y u v => F x y u v * J.dt (lv s t x y u v) (lv s' t' x y u v) ^ e✝ * (√be * (lv s t x y u v).ofLp i) * (√be * (lv s' t' x y u v).ofLp i)) x y u v * (a✝.f x * b✝.f y * c✝.f u * d✝.f v)) (2 * (2 * (C * 12 ^ e✝)) * √(kf m))
    refine (((f 0).lin 1 (f 1)).lin 1 (f 2)).cg (fun _ _ _ _ => ?_) (by simp [pow_succ]; /-> ⊢ 2 * (2 * (C * 12 ^ e✝)) * √(kf m) + 2 * (2 * (C * 12 ^ e✝)) * √(kf m) + 2 * (2 * (C * 12 ^ e✝)) * √(kf m) ≤ C * (12 ^ e✝ * 12) * √(kf m) -/ linarith)
    --> x✝³ x✝² x✝¹ x✝ : Space  ⊢ (long)
    simp [pow_succ, J.dt, inner3, Fin.sum_univ_three]; have := sq_sqrt be_pos.le; /-> this : √be ^ 2 = be  ⊢ (long) -/ grind
def stu (x y u v : Space) := iv (lv 0 0 x y u v) (lv 1 1 x y u v) (lv 1 0 x y u v)
lemma sm_mono (e : Fin 6 → ℕ) : Sm (fun x y u v => ∏ i, stu x y u v i ^ e i) (2 * 12 ^ (∑ i, e i) * √(kf (2 * ∑ i, e i))) := by
  have o : Bd 0 ⟨_, .const 1⟩ := by simp [Bd]
  --> o : Bd 0 { f := fun x => 1, t := ⋯ }
  refine (Mu.dt (Mu.dt (Mu.dt (Mu.dt (Mu.dt (Mu.dt Mu.one 0 0 0 0 (e 0)) 1 1 1 1 (e 1)) 1 0 1 0 (e 2)) 0 0 1 1 (e 3)) 0 0 1 0 (e 4)) 1 1 1 0 (e 5)
    o o o o (2 * ∑ i, e i) ?_).cg ?_ (le_of_eq ?_) <;> simp only [Fin.sum_univ_six] <;> try ring1
  --> ⊢ ∀ (x y u v : Space), ∏ i, stu x y u v i ^ e i = 1 * dt (lv 0 0 x y u v) (lv 0 0 x y u v) ^ e 0 * dt (lv 1 1 x y u v) (lv 1 1 x y u v) ^ e 1 * dt (lv 1 0 x y u v) (lv 1 0 x y u v) ^ e 2 * dt (lv 0 0 x y u v) (lv 1 1 x y u v) ^ e 3 * dt (lv 0 0 x y u v) (lv 1 0 x y u v) ^ e 4 * dt (lv 1 1 x y u v) (lv 1 0 x y u v) ^ e 5 * (1 * 1 * 1 * 1)
  simp [Fin.prod_univ_six, stu, iv]
lemma Sm.sum {ι} (s : Finset ι) (w : ι → ℝ) {F : ι → F4} {C : ι → ℝ} (r : ∀ i, Sm (F i) (C i)) : Sm (fun x y u v => ∑ i ∈ s, w i * F i x y u v) (∑ i ∈ s, |w i| * C i) := by
  induction s using Finset.cons_induction with
  --> ⊢ Sm (fun x y u v => ∑ i ∈ ∅, w i * F i x y u v) (∑ i ∈ ∅, |w i| * C i)
  | empty => exact .zero
  --> a : ι;  h✝ : a ∉ s;  ih : Sm (fun x y u v => ∑ i ∈ s, w i * F i x y u v) (∑ i ∈ s, |w i| * C i)
  --> ⊢ Sm (fun x y u v => ∑ i ∈ cons a s h✝, w i * F i x y u v) (∑ i ∈ cons a s h✝, |w i| * C i)
  | cons a s _ ih => simp only [sum_cons, add_comm (_ * _)]; /-> ⊢ Sm (fun x y u v => ∑ i ∈ s, w i * F i x y u v + w a * F a x y u v) (∑ i ∈ s, |w i| * C i + |w a| * C a) -/ exact ih.lin _ (r a)

def Pau (t : Space → ℝ) (c : ℝ) : Prop := ∀ δ > 0, ∃ h c', Pos 0 h c' ∧ c' ≤ c + δ ∧ ∀ k, h k * ga be k ≤ -t k
lemma Pau.ind {K} (hK : IsCompact K) {t : ℝ} (ht : 0 ≤ t) : Pau (K.indicator fun _ => t) (t * (2 * volume.real K)) := fun δ hδ => by
  --> ⊢ ∃ h c', Pos 0 h c' ∧ c' ≤ t * (2 * volume.real K) + δ ∧ ∀ (k : Space), h k * ga be k ≤ -K.indicator (fun x => t) k
  obtain ⟨η, e0, e⟩ := exists_pos_mul_lt hδ (t * 2)
  --> η : ℝ;  e0 : 0 < η;  e : t * 2 * η < δ
  obtain ⟨f, B, ε, e0, s, f0, f1, hB, hv, hf⟩ := urysohn hK e0
  --> f : Space → ℝ;  B : Set Space;  ε : ℝ;  e0 : ε > 0;  s : Sch fun x => ↑(f x)
  --> f0 : ∀ (x : Space), 0 ≤ f x ∧ f x ≤ 1;  f1 : ∀ x ∈ K, f x = 1;  hB : IsCompact B
  --> hv : volume.real B ≤ volume.real K + η;  hf : ∀ (x z : Space), z ∉ B → ‖x - z‖ ≤ ε → f x = 0
  have z (x hx) := hf x x hx (by simp [e0.le])
  --> z : ∀ x ∉ B, f x = 0
  have g (k) : f k * ga (-be / 2) k * (f k * ga (-be / 2) k) * ga be k = f k * f k := by
    rw [mul_mul_mul_comm, mul_assoc, ga_mul, ga_mul]; /-> ⊢ f k * f k * ga (-be / 2 + -be / 2 + be) k = f k * f k -/ simp [ga]
  have p := (Pos.pauli ⟨fun k => f k * ga (-be / 2) k, (HasCompactSupport.intro hB z).mul_right.hasTemperateGrowth
    ((Complex.reCLM.contDiff.comp s.tg.1).mul (contDiff_const.mul (contDiff_norm_sq ℝ)).exp)⟩).smul ht
  --> p : Pos (t • 0) (t • fun k => -({ f := fun k => f k * ga (-be / 2) k, t := ⋯ }.f k * { f := fun k => f k * ga (-be / 2) k, t := ⋯ }.f k)) (t * (2 * ov { f := fun k => f k * ga (-be / 2) k, t := ⋯ } { f := fun k => f k * ga (-be / 2) k, t := ⋯ }))
  rw [smul_zero] at p
  --> p : Pos 0 (t • fun k => -({ f := fun k => f k * ga (-be / 2) k, t := ⋯ }.f k * { f := fun k => f k * ga (-be / 2) k, t := ⋯ }.f k)) (t * (2 * ov { f := fun k => f k * ga (-be / 2) k, t := ⋯ } { f := fun k => f k * ga (-be / 2) k, t := ⋯ }))
  refine ⟨_, _, p, ?_, fun k => ?_⟩
  --> ⊢ t * (2 * ov { f := fun k => f k * ga (-be / 2) k, t := ⋯ } { f := fun k => f k * ga (-be / 2) k, t := ⋯ }) ≤ t * (2 * volume.real K) + δ
  · simp only [ov, Ee, g]
    --> ⊢ t * (2 * ∫ (x : Space), f x * f x) ≤ t * (2 * volume.real K) + δ
    grw [← setIntegral_eq_integral_of_forall_compl_eq_zero (s := B) (by simp +contextual [z]), le_norm_self (integral _ _),
      norm_setIntegral_le_of_norm_le_const (C := 1) hB.measure_lt_top fun x _ => by rw [norm_of_nonneg (mul_self_nonneg _)]; nlinarith [f0 x], hv]
    --> ⊢ t * (2 * (1 * (volume.real K + η))) ≤ t * (2 * volume.real K) + δ
    linarith
  --> k : Space
  --> ⊢ (t • fun k => -({ f := fun k => f k * ga (-be / 2) k, t := ⋯ }.f k * { f := fun k => f k * ga (-be / 2) k, t := ⋯ }.f k)) k * ga be k ≤ -K.indicator (fun x => t) k
  simp only [Pi.smul_apply, smul_eq_mul, mul_assoc t, neg_mul, g, Set.indicator]
  --> ⊢ t * -(f k * f k) ≤ -if k ∈ K then t else 0
  split_ifs with h; simp [f1 k h]; /-> h : k ∉ K  ⊢ t * -(f k * f k) ≤ -0 -/ nlinarith [mul_self_nonneg (f k)]
lemma Pau.sum {ι} (s : Finset ι) {t : ι → Space → ℝ} {c : ι → ℝ} (r : ∀ i, Pau (t i) (c i)) : Pau (fun k => ∑ i ∈ s, t i k) (∑ i ∈ s, c i) := fun δ hδ => by
  --> ⊢ ∃ h c', Pos 0 h c' ∧ c' ≤ ∑ i ∈ s, c i + δ ∧ ∀ (k : Space), h k * ga be k ≤ -(fun k => ∑ i ∈ s, t i k) k
  obtain ⟨η, e0, e⟩ := exists_pos_mul_lt hδ #s
  --> η : ℝ;  e0 : 0 < η;  e : ↑(#s) * η < δ
  choose h c' p a b using fun i => r i η e0
  --> h : ι → Space → ℝ;  c' : ι → ℝ;  p : ∀ (i : ι), Pos 0 (h i) (c' i);  a : ∀ (i : ι), c' i ≤ c i + η
  --> b : ∀ (i : ι) (k : Space), h i k * ga be k ≤ -t i k
  refine ⟨∑ i ∈ s, h i, ∑ i ∈ s, c' i, by simpa using Pos.sum s p, by grw [a]; simp [sum_add_distrib, e.le], fun k => ?_⟩
  --> k : Space  ⊢ (∑ i ∈ s, h i) k * ga be k ≤ -(fun k => ∑ i ∈ s, t i k) k
  grw [Finset.sum_apply, sum_mul, b]; /-> ⊢ ∑ i ∈ s, -t i k ≤ -(fun k => ∑ i ∈ s, t i k) k -/ simp

theorem lower {F R : F4} {h t m : Space → ℝ} {c c' ε μ E : ℝ} (p : Pos F h c) (r : Sm R ε) (q : Pau t c') (B : Bessel (F + (-1 : ℝ) • R) (vs m))
    (i : Integrable m) (h0 : ∀ k, 0 ≤ m k) (hm : Tendsto m (𝓝[≠] 0) atTop) (j : Integrable (vs m)) (v0 : ∀ x, x ≠ 0 → 0 ≤ vs m x)
    (l : ∀ k, h k * ga be k ≤ dt k k / 2.95 ^ 2 - μ + t k)
    (hE : 2 * E < μ - ε - (c + c') * 6.448 ^ 3 - ((∫ k, m k) + (∫ x, vs m x) / 6.448 ^ 3)) (c0 : 0 ≤ c + c') : Claim E := by
  have el := electro i h0 hm j v0
  --> el : ∀ (C : ℝ) {δ : ℝ}, 0 < δ → ∀ᶠ (L : ℝ) in atTop, ∃ B, IsCompact B ∧ volume.real B ≤ L ^ 3 * (1 + δ) ∧ ∀ (N : ℕ), L ^ 3 = 6.448 ^ 3 * ↑N → ∀ (x : Fin N → Space), 2 * ∑ i, ∑ j < i, vs m (x i - x j) + C * ∑ i, ∫ (z : Space) in Bᶜ, ww (x i - z) ≤ 2 * coul (fun x => 1 / ‖x‖) L x + ↑N * ((∫ (k : Space), m k) + (∫ (x : Space), vs m x) / 6.448 ^ 3 + 2 * δ)
  generalize (∫ k, m k) + (∫ x, vs m x) / 6.448 ^ 3 = K at *
  --> K : ℝ;  hE : 2 * E < μ - ε - (c + c') * 6.448 ^ 3 - K
  --> el : ∀ (C : ℝ) {δ : ℝ}, 0 < δ → ∀ᶠ (L : ℝ) in atTop, ∃ B, IsCompact B ∧ volume.real B ≤ L ^ 3 * (1 + δ) ∧ ∀ (N : ℕ), L ^ 3 = 6.448 ^ 3 * ↑N → ∀ (x : Fin N → Space), … ≤ 2 * coul (fun x => 1 / ‖x‖) L x + ↑N * (K + 2 * δ)
  obtain ⟨δ, d0, hd⟩ := ((Continuous.tendsto (f := fun δ => μ - ε - (c + (c' + δ)) * 6.448 ^ 3 * (1 + δ) - (K + 2 * δ)) (by fun_prop) 0).eventually_const_lt (u := 2 * E) (by simpa)).exists_gt
  --> δ : ℝ;  d0 : 0 < δ;  hd : 2 * E < μ - ε - (c + (c' + δ)) * 6.448 ^ 3 * (1 + δ) - (K + 2 * δ)
  obtain ⟨h', c2, p', l1, l2⟩ := q δ d0
  --> h' : Space → ℝ;  c2 : ℝ;  p' : Pos 0 h' c2;  l1 : c2 ≤ c' + δ
  --> l2 : ∀ (k : Space), h' k * ga be k ≤ -t k
  obtain ⟨C, hC⟩ := (p.add p').int
  --> C : ℝ
  --> hC : ∀ (s : St), ∃ u v, s.H2 (F + 0) u ∧ s.H1 (h + h') v ∧ ∀ (B : Set Space), IsCompact B → 0 ≤ u + v + (c + c2) * volume.real B + C * s.out B
  filter_upwards [eventually_gt_atTop 2, (tendsto_natCast_atTop_atTop.const_mul_atTop (r := (6.448 : ℝ)) (by norm_num)).eventually (el C d0)] with n hn ⟨X, cX, vX, el⟩
  --> n : ℕ;  hn : 2 < n;  X : Set Space;  cX : IsCompact X
  --> vX : volume.real X ≤ (6.448 * ↑n) ^ 3 * (1 + δ)
  --> el : ∀ (N : ℕ), (6.448 * ↑n) ^ 3 = 6.448 ^ 3 * ↑N → ∀ (x : Fin N → Space), 2 * ∑ i, ∑ j < i, vs m (x i - x j) + C * ∑ i, ∫ (z : Space) in Xᶜ, ww (x i - z) ≤ 2 * coul (fun x => 1 / ‖x‖) (6.448 * ↑n) x + ↑N * (K + 2 * δ)
  --> ⊢ ∀ (ψ : (Fin (n ^ 3) → Space) → ℝ), IsState (n ^ 3) (n ^ 3 / 2) ψ → ↑n ^ 3 * E ≤ energy (coulomb n) ψ
  obtain ⟨N, hN⟩ := Nat.exists_eq_add_of_le' (show 3 ≤ n ^ 3 from hn.trans_le (Nat.le_self_pow (by simp) _))
  --> N : ℕ;  hN : n ^ 3 = N + 3
  have hN' : (n : ℝ) ^ 3 = (N + 3 : ℕ) := mod_cast hN
  rw [hN]; intro ψ s
  --> ψ : (Fin (N + 3) → Space) → ℝ;  s : IsState (N + 3) ((N + 3) / 2) ψ
  have e3 : (6.448 * n : ℝ) ^ 3 = 6.448 ^ 3 * (N + 3 : ℕ) := by rw [mul_pow, hN']
  obtain ⟨u, v, a, b, f⟩ := hC (mkSt s)
  --> u v : ℝ;  a : (mkSt s).H2 (F + 0) u;  b : (mkSt s).H1 (h + h') v
  --> f : ∀ (B : Set Space), IsCompact B → 0 ≤ u + v + (c + c2) * volume.real B + C * (mkSt s).out B
  obtain ⟨u', a', g⟩ := r _ _ (mk_kin s)
  --> u' : ℝ;  a' : (mkSt s).H2 R u';  g : |u'| ≤ ε * (mkSt s).den fun x => 1
  have a := a.lin (-1) a'
  --> a : (mkSt s).H2 (F + 0 + -1 • R) (u + -1 * u')
  rw [add_zero] at a
  --> a : (mkSt s).H2 (F + -1 • R) (u + -1 * u')
  obtain ⟨I, P⟩ := mk_pair s i
  --> I : Integrable (fun p => vs m (p.2.1 - p.2.2) * ‖(mkSt s).s2 p‖ ^ 2) ((mkSt s).m2.prod volume)
  --> P : ∫ (p : (Bool × Bool × Cf ((mkSt s).n + 1)) × Space × Space), vs m (p.2.1 - p.2.2) * ‖(mkSt s).s2 p‖ ^ 2 ∂(mkSt s).m2.prod volume = ∫ (y : Fin (N + 3) → Space), (2 * ∑ i, ∑ j < i, vs m (y i - y j)) * ψ y ^ 2
  have k2 := Has.le' a I.integral_prod_left (I.prod_right_ae.mono fun w k u H => om2_le B (vs_meas i) ((mkSt s).c2.sl w) (mk_sm s w) H k)
  --> k2 : u + -1 * u' ≤ ∫ (x : Bool × Bool × Cf ((mkSt s).n + 1)), ∫ (y : Space × Space), vs m ((x, y).2.1 - (x, y).2.2) * ‖(mkSt s).s2 (x, y)‖ ^ 2 ∂(mkSt s).m2
  rw [← integral_prod _ I, P] at k2
  --> k2 : u + -1 * u' ≤ ∫ (y : Fin (N + 3) → Space), (2 * ∑ i, ∑ j < i, vs m (y i - y j)) * ψ y ^ 2
  have k1 := H1_le b (x := 1) (y := -μ) (fun k => by have := l k; rw [dt_self] at this; nth_rw 2 [be] at this; dsimp; linear_combination this + l2 k) (mk_kin s)
  --> k1 : v ≤ 1 * (2 * kinetic ψ) + -μ * (mkSt s).den fun x => 1
  have D : (mkSt s).den (fun _ => 1) = (N + 3 : ℕ) := by rw [mk_den s continuous_const, integral_const_mul, s.2.2.2]; /-> ⊢ (∑ i, 1) * 1 = ↑(N + 3) -/ simp
  --> D : ((mkSt s).den fun x => 1) = ↑(N + 3)
  have oc : Continuous fun x => ∫ z in Xᶜ, ww (x - z) := by
    simp only [setIntegral_compl cX.measurableSet (ww_int.comp_sub_left _), integral_sub_left_eq_self ww]
    --> ⊢ Continuous fun x => ∫ (x : Space), ww x ∂volume - ∫ (z : Space) in X, ww (x - z) ∂volume
    exact continuous_const.sub (continuous_parametric_integral_of_continuous (by fun_prop) cX)
  have f := f X cX
  --> f : 0 ≤ u + v + (c + c2) * volume.real X + C * (mkSt s).out X
  grw [St.out, mk_den s oc, l1, vX, e3] at f
  swap; /-> f : 0 ≤ u + v + (c + (c' + δ)) * volume.real X + C * ∫ (y : Fin (N + 3) → Space), (∑ i, ∫ (z : Space) in Xᶜ, ww (y i - z)) * ψ y ^ 2  ⊢ 0 ≤ c + (c' + δ) -/ linarith
  --> f : 0 ≤ u + v + (c + (c' + δ)) * (6.448 ^ 3 * ↑(N + 3) * (1 + δ)) + C * ∫ (y : Fin (N + 3) → Space), (∑ i, ∫ (z : Space) in Xᶜ, ww (y i - z)) * ψ y ^ 2
  have i1 : Integrable fun y => (2 * ∑ i, ∑ j ∈ Iio i, vs m (y i - y j)) * ψ y ^ 2 := by
    simp only [mul_assoc, sum_mul]
    --> ⊢ Integrable (fun y => 2 * ∑ x, ∑ i < x, vs m (y x - y i) * ψ y ^ 2) volume
    exact (integrable_finsetSum _ fun _ _ => integrable_finsetSum _ fun j hj => pair_vs i (sq_c s) (sq_s s) _ _ (mem_Iio.1 hj).ne').const_mul _
  have i2 := (cs_mul (sq_c s) (sq_s s) (continuous_finsetSum univ fun i _ => oc.comp (continuous_apply i))).const_mul C
  --> i2 : Integrable (fun x => C * ((∑ i, ((fun x => ∫ (z : Space) in Xᶜ, ww (x - z)) ∘ fun p => p i) x) * ψ x ^ 2)) volume
  have i3 := (coul_int (L := 6.448 * n) (by positivity) (sq_c s) (sq_s s)).const_mul 2
  --> i3 : Integrable (fun x => 2 * (coul (fun x => 1 / ‖x‖) (6.448 * ↑n) x * ψ x ^ 2)) volume
  have i4 := ((sq_c s).integrable_of_hasCompactSupport (μ := volume) (sq_s s)).const_mul ((N + 3 : ℕ) * (K + 2 * δ))
  --> i4 : Integrable (fun x => ↑(N + 3) * (K + 2 * δ) * ψ x ^ 2) volume
  have k3 := integral_mono (i1.add i2) (i3.add i4) fun x => by dsimp only [Pi.add_apply, Function.comp]; /-> x : Fin (N + 3) → Space  ⊢ (2 * ∑ i, ∑ j < i, vs m (x i - x j)) * ψ x ^ 2 + C * ((∑ i, ∫ (z : Space) in Xᶜ, ww (x i - z)) * ψ x ^ 2) ≤ 2 * (coul (fun x => 1 / ‖x‖) (6.448 * ↑n) x * ψ x ^ 2) + ↑(N + 3) * (K + 2 * δ) * ψ x ^ 2 -/ linear_combination ψ x ^ 2 * el _ e3 x
  --> k3 : ∫ (x : Fin (N + 3) → Space), ((fun y => (2 * ∑ i, ∑ j < i, vs m (y i - y j)) * ψ y ^ 2) + fun x => C * ((∑ i, ((fun x => ∫ (z : Space) in Xᶜ, ww (x - z)) ∘ fun p => p i) x) * ψ x ^ 2)) x ≤ ∫ (x : Fin (N + 3) → Space), ((fun x => 2 * (coul (fun x => 1 / ‖x‖) (6.448 * ↑n) x * ψ x ^ 2)) + fun x => ↑(N + 3) * (K + 2 * δ) * ψ x ^ 2) x
  simp only [integral_add' i1 i2, integral_add' i3 i4] at k3
  --> k3 : (∫ (y : Fin (N + 3) → Space), …) + ∫ (x : Fin (N + 3) → Space), … ≤ (∫ (x : Fin (N + 3) → Space), …) + ∫ (x : Fin (N + 3) → Space), ↑(N + 3) * (K + 2 * δ) * ψ x ^ 2
  simp only [integral_const_mul, s.2.2.2, Function.comp] at k3
  --> k3 : … + C * ∫ (a : Fin (N + 3) → Space), (∑ x, ∫ (z : Space) in Xᶜ, ww (a x - z)) * ψ a ^ 2 ≤ (2 * ∫ (a : Fin (N + 3) → Space), coul (fun x => 1 / ‖x‖) (6.448 * ↑n) a * ψ a ^ 2) + ↑(N + 3) * (K + 2 * δ) * 1
  rw [D] at k1 g; rw [energy, coulomb_eq (by omega) hN, hN']
  --> g : |u'| ≤ ε * ↑(N + 3);  k1 : v ≤ 1 * (2 * kinetic ψ) + -μ * ↑(N + 3)
  --> ⊢ ↑(N + 3) * E ≤ kinetic ψ + ∫ (x : Fin (N + 3) → Space), coul (fun x => 1 / ‖x‖) (6.448 * ↑n) x * ψ x ^ 2
  linear_combination (k1 + k2 + k3 + f + (le_abs_self _).trans g + ((N + 3 : ℕ) : ℝ) * hd.le) / 2

end J
end
end Low2
section Poly
open MeasureTheory Real Finset Filter Topology ComplexConjugate FourierTransform SchwartzMap RealInnerProductSpace noncomputable section namespace J
open Numerics hiding psd erf
variable [Fact Facts]
abbrev N6 := Fin 6 → ℕ
def E (m : ℕ) : N6 := fun k => ex m k
def R (e : N6) : ℕ := rk (e 0) (e 1) (e 2) (e 3) (e 4) (e 5)
lemma deg_eq (m) : deg m = ∑ i, E m i := sum_range _
lemma RE {d m} (hd : d ≤ dN) (h : m ∈ range (sz d)) : ∑ i, E m i ≤ d ∧ R (E m) = m := deg_eq m ▸ fc_ex d (by omega) m (mem_range.1 h)
lemma ER {d} {e : N6} (hd : d ≤ dN) (h : ∑ i, e i ≤ d) : R e < sz d ∧ E (R e) = e := by
  rw [Fin.sum_univ_six] at h
  --> h : e 0 + e 1 + e 2 + e 3 + e 4 + e 5 ≤ d
  obtain ⟨a, b⟩ := fc_rk (e 0) (by omega) (e 1) (by omega) (e 2) (by omega) (e 3) (by omega) (e 4) (by omega) (e 5) (by omega)
  --> a : rk (e 0) (e 1) (e 2) (e 3) (e 4) (e 5) < sz (e 0 + e 1 + e 2 + e 3 + e 4 + e 5)
  --> b : ex (rk (e 0) (e 1) (e 2) (e 3) (e 4) (e 5)) 0 = e 0 ∧ ex (rk (e 0) (e 1) (e 2) (e 3) (e 4) (e 5)) 1 = e 1 ∧ ex (rk (e 0) (e 1) (e 2) (e 3) (e 4) (e 5)) 2 = e 2 ∧ ex (rk (e 0) (e 1) (e 2) (e 3) (e 4) (e 5)) 3 = e 3 ∧ ex (rk (e 0) (e 1) (e 2) (e 3) (e 4) (e 5)) 4 = e 4 ∧ ex (rk (e 0) (e 1) (e 2) (e 3) (e 4) (e 5)) 5 = e 5
  exact ⟨a.trans_le (fc_sz d (by omega) _ (by omega)), by ext i; /-> i : Fin 6  ⊢ E (R e) i = e i -/ fin_cases i <;> simp [E, R, b]⟩
lemma sum_E {d} (hd : d ≤ dN) (f : N6 → ℝ) : ∑ m ∈ range (sz d), f (E m) = ∑ e ∈ Sx d, f e :=
  sum_nbij' E R (fun _ h => mem_Sx.2 (RE hd h).1) (fun _ h => mem_range.2 (ER hd (mem_Sx.1 h)).1) (fun _ h => (RE hd h).2) (fun _ h => (ER hd (mem_Sx.1 h)).2) fun _ _ => rfl
def pv (d : ℕ) (c : ℕ → ℝ) (x : Fin 6 → ℝ) : ℝ := ∑ m ∈ range (sz d), c m * mo x (E m)
section
variable {d : ℕ} (hd : d ≤ dN) (c : ℕ → ℝ) (x : Fin 6 → ℝ)
include hd
lemma pv_eq : pv d c x = ∑ e ∈ Sx d, c (R e) * mo x e := by rw [← sum_E hd]; /-> ⊢ pv d c x = ∑ m ∈ range (sz d), c (R (E m)) * mo x (E m) -/ exact sum_congr rfl fun _ h => by rw [(RE hd h).2]
lemma pv_perm (σ : Fin 6 → Fin 6) (h : ∀ i, σ (σ i) = i) : pv d (fun m => c (R (E m ∘ σ))) x = pv d c (x ∘ σ) := by
  have b := Function.Involutive.bijective h
  --> b : Function.Bijective σ
  rw [pv, sum_E hd fun e => c (R (e ∘ σ)) * mo x e, pv_eq hd]
  --> ⊢ ∑ e ∈ Sx d, c (R (e ∘ σ)) * mo x e = ∑ e ∈ Sx d, c (R e) * mo (x ∘ σ) e
  refine sum_bijective (· ∘ σ) b.comp_right (by simp [mem_Sx, b.sum_comp]) fun e _ => congrArg _ ?_
  --> e : Fin 6 → ℕ;  x✝ : e ∈ Sx d  ⊢ mo x e = mo (x ∘ σ) (e ∘ σ)
  rw [mo, ← b.prod_comp]; /-> ⊢ ∏ i, x (σ i) ^ e (σ i) = mo (x ∘ σ) (e ∘ σ) -/ simp [mo, h]
lemma p12 (A B C) : pv d (fun m => c (s12 m)) (iv A B C) = pv d c (iv A C B) :=
  (pv_perm hd c _ ![0, 2, 1, 4, 3, 5] (by decide)).trans (congrArg _ (by ext i; /-> i : Fin 6  ⊢ (iv A B C ∘ ![0, 2, 1, 4, 3, 5]) i = iv A C B i -/ fin_cases i <;> simp [iv, dt_comm]))
lemma p01 (A B C) : pv d (fun m => c (s01 m)) (iv A B C) = pv d c (iv B A C) :=
  (pv_perm hd c _ ![1, 0, 2, 3, 5, 4] (by decide)).trans (congrArg _ (by ext i; /-> i : Fin 6  ⊢ (iv A B C ∘ ![1, 0, 2, 3, 5, 4]) i = iv B A C i -/ fin_cases i <;> simp [iv, dt_comm]))
lemma p02 (A B C) : pv d (fun m => c (s02 m)) (iv A B C) = pv d c (iv C B A) := …  -- left out, as it's much like another proof
lemma pcy (A B C) : pv d (fun m => c (s12 (s02 m))) (iv A B C) = pv d c (iv C A B) := (p02 hd (fun m => c (s12 m)) ..).trans (p12 hd ..)
def mvE (i j t : ℕ) (e : N6) : N6 := fun k => if k.1 = i then e k + t else if k.1 = j then e k - t else e k
omit hd in
@[to_additive] lemma prod_mv {M} [CommMonoid M] {i j : Fin 6} (h : i ≠ j) (e : N6) (f : Fin 6 → ℕ → M) (t) :
    ∃ r, ∏ k, f k (e k) = f i (e i) * f j (e j) * r ∧ ∏ k, f k (mvE i j t e k) = f i (e i + t) * f j (e j - t) * r := by
  simp only [← prod_mul_prod_compl {i, j}, prod_pair h]
  --> ⊢ ∃ r, f i (e i) * f j (e j) * ∏ k ∈ {i, j}ᶜ, f k (e k) = f i (e i) * f j (e j) * r ∧ f i (mvE (↑i) (↑j) t e i) * f j (mvE (↑i) (↑j) t e j) * ∏ k ∈ {i, j}ᶜ, f k (mvE (↑i) (↑j) t e k) = f i (e i + t) * f j (e j - t) * r
  refine ⟨_, rfl, congrArg₂ _ ?_ (prod_congr rfl ?_)⟩ <;> simp +contextual [mvE, Fin.val_inj, h.symm]
def el (i j : Fin 6) (a b : ℝ) (m : ℕ) : ℝ := ∑ t ∈ range (ex m j + 1), co m i t a b * c (mv m i j t)
lemma pv_el {i j} (h : i ≠ j) (a b) : pv d (el c i j a b) x = pv d c fun k => if k = i then b * x j + a * x i else x k := by
  refine (sum_E hd fun e => (∑ t ∈ range (e j + 1), (e i + t).choose t * a ^ e i * b ^ t * c (R (mvE i j t e))) * mo x e).trans ?_
  --> ⊢ ∑ e ∈ Sx d, (∑ t ∈ range (e j + 1), ↑((e i + t).choose t) * a ^ e i * b ^ t * c (R (mvE (↑i) (↑j) t e))) * mo x e = …
  have m (y e) : mo (fun k => if k = i then y else x k) e = y ^ e i * ∏ k, if k = i then 1 else x k ^ e k := by
    simp only [mo, Fintype.prod_eq_mul_prod_compl i, if_true, one_mul]; /-> ⊢ y ^ e i * ∏ i_1 ∈ {i}ᶜ, (if i_1 = i then y else x i_1) ^ e i_1 = y ^ e i * ∏ k ∈ {i}ᶜ, if k = i then 1 else x k ^ e k -/ exact congrArg _ (prod_congr rfl (by simp +contextual))
  have m' := m (x i)
  --> m' : ∀ (e : Fin 6 → ℕ), mo (fun k => if k = i then x i else x k) e = x i ^ e i * ∏ k, if k = i then 1 else x k ^ e k
  rw [show (fun k => if k = i then x i else x k) = x by grind] at m'
  --> m' : ∀ (e : Fin 6 → ℕ), mo x e = x i ^ e i * ∏ k, if k = i then 1 else x k ^ e k
  have s {i j : Fin 6} (h : i ≠ j) (p : Σ _ : N6, ℕ) (hp : p ∈ (Sx d).sigma fun e => range (e j + 1)) :
      ⟨mvE i j p.2 p.1, p.2⟩ ∈ (Sx d).sigma (fun e => range (e i + 1)) ∧ ⟨mvE j i p.2 (mvE i j p.2 p.1), p.2⟩ = p := by
    obtain ⟨r, a, b⟩ := sum_mv h p.1 (fun _ n => n) p.2
    --> r : ℕ;  a : ∑ k, p.fst k = p.fst i + p.fst j + r
    --> b : ∑ k, mvE (↑i) (↑j) p.snd p.fst k = p.fst i + p.snd + (p.fst j - p.snd) + r
    simp only [mem_sigma, mem_Sx, mem_range] at hp ⊢
    --> hp : ∑ i, p.fst i ≤ d ∧ p.snd < p.fst j + 1
    --> ⊢ (∑ i_1, mvE (↑i) (↑j) p.snd p.fst i_1 ≤ d ∧ p.snd < mvE (↑i) (↑j) p.snd p.fst i + 1) ∧ …
    refine ⟨⟨by omega, by simp [mvE]⟩, Sigma.ext (funext fun k => ?_) .rfl⟩
    --> k : Fin 6  ⊢ ⟨mvE (↑j) (↑i) p.snd (mvE (↑i) (↑j) p.snd p.fst), p.snd⟩.fst k = p.fst k
    simp only [mvE, Fin.val_inj]; /-> ⊢ (if k = j then (if k = i then p.fst k + p.snd else if k = j then p.fst k - p.snd else p.fst k) + p.snd else if k = i then (if k = i then p.fst k + p.snd else if k = j then p.fst k - p.snd else p.fst k) - p.snd else if k = i then p.fst k + p.snd else if k = j then p.fst k - p.snd else p.fst k) = p.fst k -/ grind
  simp only [pv_eq hd, m, m', add_pow, sum_mul, mul_sum, sum_sigma']
  --> ⊢ ∑ x_1 ∈ (Sx d).sigma fun a => range (a j + 1), ↑((x_1.fst i + x_1.snd).choose x_1.snd) * a ^ x_1.fst i * b ^ x_1.snd * c (R (mvE (↑i) (↑j) x_1.snd x_1.fst)) * (x i ^ x_1.fst i * ∏ k, if k = i then 1 else x k ^ x_1.fst k) = ∑ x_1 ∈ (Sx d).sigma fun a => range (a i + 1), c (R x_1.fst) * ((b * x j) ^ x_1.snd * (a * x i) ^ (x_1.fst i - x_1.snd) * ↑((x_1.fst i).choose x_1.snd) * ∏ k, if k = i then 1 else x k ^ x_1.fst k)
  refine sum_nbij' _ _ (fun p a => (s h p a).1) (fun p a => (s h.symm p a).1) (fun p a => (s h p a).2) (fun p a => (s h.symm p a).2) fun ⟨e, t⟩ hp => ?_
  --> x✝ : (_ : Fin 6 → ℕ) × ℕ;  e : Fin 6 → ℕ;  t : ℕ;  hp : ⟨e, t⟩ ∈ (Sx d).sigma fun a => range (a j + 1)
  --> ⊢ (long)
  obtain ⟨r, a, b⟩ := prod_mv h e (fun k n => if k = i then 1 else x k ^ n) t
  --> r : ℝ
  --> a : (∏ k, if k = i then 1 else x k ^ e k) = ((if i = i then 1 else x i ^ e i) * if j = i then 1 else x j ^ e j) * r
  --> b : (∏ k, if k = i then 1 else x k ^ mvE (↑i) (↑j) t e k) = ((if i = i then 1 else x i ^ (e i + t)) * if j = i then 1 else x j ^ (e j - t)) * r
  --> ⊢ (long)
  obtain ⟨u, hu⟩ := Nat.exists_eq_add_of_le (mem_range_succ_iff.1 (mem_sigma.1 hp).2)
  --> u : ℕ;  hu : ⟨e, t⟩.fst j = ⟨e, t⟩.snd + u  ⊢ (long)
  dsimp only at hu ⊢; rw [a, b, show mvE i j t e i = e i + t from if_pos rfl]; simp only [hu, h.symm, if_true, if_false, Nat.add_sub_cancel, Nat.add_sub_cancel_left]; /-> hu : e j = t + u  ⊢ ↑((e i + t).choose t) * a✝ ^ e i * b✝ ^ t * c (R (mvE (↑i) (↑j) t e)) * (x i ^ e i * (1 * x j ^ (t + u) * r)) = c (R (mvE (↑i) (↑j) t e)) * ((b✝ * x j) ^ t * (a✝ * x i) ^ e i * ↑((e i + t).choose t) * (1 * x j ^ u * r)) -/ ring
def Sh (a b : ℝ) := el (el (el (el c 5 2 a b) 1 2 1 (b * b)) 1 5 (a * a) (2 * a * b)) 3 4 a b
lemma pv_Sh (a b A B C) : pv d (Sh c a b) (iv A B C) = pv d c (iv A (a • B + b • C) C) := by
  simp (disch := decide) only [Sh, pv_el hd]; congr 1; ext i
  --> i : Fin 6  ⊢ (long)
  fin_cases i <;> simp [iv] <;> simp only [dt, inner3, Fin.sum_univ_three] <;> simp <;> ring
def Sw (a b : ℝ) := Sh (fun m => c (s12 m)) a b
lemma pv_Sw (a b A B C) : pv d (Sw c a b) (iv A B C) = pv d c (iv A C (a • B + b • C)) := by rw [Sw, pv_Sh hd, p12 hd]
lemma pv_Had (k A B C) : pv d (Sw (Sw c (-2 * k) 1) k k) (iv A B C) = pv d c (iv A (k • (B + C)) (k • (B - C))) := by
  rw [pv_Sw hd, pv_Sw hd]; /-> ⊢ pv d c (iv A (k • B + k • C) ((-2 * k) • C + 1 • (k • B + k • C))) = pv d c (iv A (k • (B + C)) (k • (B - C))) -/ congr 2 <;> module
end
lemma pv_mulx {d} (hd : d + 1 ≤ dN) (c : ℕ → ℝ) (x) (j : Fin 6) : pv (d + 1) (fun m => if ex m j = 0 then 0 else c (mv m 6 j 1)) x = x j * pv d c x := by
  refine (sum_E hd fun e => (if e j = 0 then 0 else c (R (mvE 6 j 1 e))) * mo x e).trans (.symm ?_)
  --> ⊢ x j * pv d c x = ∑ e ∈ Sx (d + 1), (if e j = 0 then 0 else c (R (mvE 6 (↑j) 1 e))) * mo x e
  have m (e) : mvE 6 j 1 e = e - Pi.single j 1 := by ext k; simp [mvE, k.2.ne, Fin.val_inj, Pi.single_apply]; /-> k : Fin 6  ⊢ (if k = j then e k - 1 else e k) = e k - if k = j then 1 else 0 -/ grind
  rw [pv_eq (by omega), mul_sum]
  --> ⊢ ∑ i ∈ Sx d, x j * (c (R i) * mo x i) = …
  refine sum_of_injOn (· + Pi.single j 1) (add_left_injective _).injOn (fun e => by simp [mem_Sx, sum_add_distrib]) (fun e h k => ?_) fun e _ => ?_
  --> e : Fin 6 → ℕ;  h : e ∈ Sx (d + 1);  k : e ∉ (fun x => x + Pi.single j 1) '' ↑(Sx d)
  --> ⊢ (if e j = 0 then 0 else c (R (mvE 6 (↑j) 1 e))) * mo x e = 0
  · split_ifs with z; /-> z : e j = 0  ⊢ 0 * mo x e = 0 -/ simp
    --> z : ¬e j = 0  ⊢ c (R (mvE 6 (↑j) 1 e)) * mo x e = 0
    obtain ⟨f, rfl⟩ := exists_add_of_le (a := Pi.single j 1) (b := e) fun k => by simp [Pi.single_apply]; /-> k : Fin 6  ⊢ (if k = j then 1 else 0) ≤ e k -/ grind
    --> f : Fin 6 → ℕ;  h : Pi.single j 1 + f ∈ Sx (d + 1)
    --> k : Pi.single j 1 + f ∉ (fun x => x + Pi.single j 1) '' ↑(Sx d);  z : ¬(Pi.single j 1 + f) j = 0
    --> ⊢ c (R (mvE 6 (↑j) 1 (Pi.single j 1 + f))) * mo x (Pi.single j 1 + f) = 0
    exact (k ⟨f, by simp [mem_Sx, sum_add_distrib] at h ⊢; omega, add_comm ..⟩).elim
  --> e : Fin 6 → ℕ;  x✝ : e ∈ Sx d
  --> ⊢ x j * (c (R e) * mo x e) = (if (e + Pi.single j 1) j = 0 then 0 else c (R (mvE 6 (↑j) 1 (e + Pi.single j 1)))) * mo x (e + Pi.single j 1)
  simp [m, mo, pow_add, prod_mul_distrib]; simp [Pi.single_apply]; /-> ⊢ x j * (c (R e) * ∏ i, x i ^ e i) = c (R e) * ((∏ i, x i ^ e i) * x j) -/ ring
lemma pv_add (d a b x) : pv d (fun m => a m + b m) x = pv d a x + pv d b x := by simp [pv, add_mul, sum_add_distrib]
lemma pv_sub (d a b x) : pv d (fun m => a m - b m) x = pv d a x - pv d b x := by simp [pv, sub_mul]
lemma pv_mul (d a b x) : pv d (fun m => a * b m) x = a * pv d b x := by simp [pv, mul_sum, mul_assoc]
lemma hN : dN = 2 * dH := rfl
lemma hH : dH ≤ dN := by rw [hN]; /-> ⊢ dH ≤ 2 * dH -/ omega
lemma pv_hn (A B C) : pv dN (hn dH) (iv A B C) = ∑ r ∈ range dR, pv dH (fw 0 r) (iv A B C) * ∑ j ∈ range (dH + 1), (lc 0 r j - lc 1 r j) * dt (A - C) (A - C) ^ j := by
  have := hN
  --> this : dN = 2 * dH
  have x (n j x) (h : n ≤ dH) : pv (dH + n) (xl j) x = ∑ r ∈ range dR, (lc 0 r j - lc 1 r j) * pv dH (fw 0 r) x := by
    rw [pv, ← sum_subset (range_mono (fc_sz _ (by omega) dH (by omega))) fun m _ h => by rw [xl, if_neg (mt mem_range.2 h), zero_mul]]
    --> ⊢ ∑ x_1 ∈ range (sz dH), xl j x_1 * mo x (E x_1) = ∑ r ∈ range dR, (lc 0 r j - lc 1 r j) * pv dH (fw 0 r) x
    simp only [pv, mul_sum]; rw [sum_comm]; refine sum_congr rfl fun m h => ?_; rw [xl, if_pos (mem_range.1 h), sum_mul]; /-> m : ℕ;  h : m ∈ range (sz dH)  ⊢ ∑ i ∈ range dR, (lc 0 i j - lc 1 i j) * fw 0 i m * mo x (E m) = ∑ x_1 ∈ range dR, (lc 0 x_1 j - lc 1 x_1 j) * (fw 0 x_1 m * mo x (E m)) -/ bring
  have e (n) (h : n ≤ dH) : pv (dH + n) (hn n) (iv A B C) = ∑ j ∈ range (n + 1), pv (dH + 0) (xl (dH - n + j)) (iv A B C) * dt (A - C) (A - C) ^ j := by
    induction n with
    --> h : 0 ≤ dH
    --> ⊢ pv (dH + 0) (hn 0) (iv A B C) = ∑ j ∈ range (0 + 1), pv (dH + 0) (xl (dH - 0 + j)) (iv A B C) * dt (A - C) (A - C) ^ j
    | zero => simp; congr 1; ext; rw [hn]; /-> ⊢ (xl (dH - 0) x✝ + if 0 = 0 then 0 else ((if ex x✝ 0 = 0 then 0 else hn (0 - 1) (mv x✝ 6 0 1)) + if ex x✝ 2 = 0 then 0 else hn (0 - 1) (mv x✝ 6 2 1)) - 2 * if ex x✝ 4 = 0 then 0 else hn (0 - 1) (mv x✝ 6 4 1)) = xl dH x✝ -/ simp
    | succ n ih =>
      --> ih : n ≤ dH → pv (dH + n) (hn n) (iv A B C) = ∑ j ∈ range (n + 1), pv (dH + 0) (xl (dH - n + j)) (iv A B C) * dt (A - C) (A - C) ^ j
      --> h : n + 1 ≤ dH
      --> ⊢ pv (dH + (n + 1)) (hn (n + 1)) (iv A B C) = ∑ j ∈ range (n + 1 + 1), pv (dH + 0) (xl (dH - (n + 1) + j)) (iv A B C) * dt (A - C) (A - C) ^ j
      have m := pv_mulx (d := dH + n) (by omega) (hn n) (iv A B C)
      --> m : ∀ (j : Fin 6), pv (dH + n + 1) (fun m => if ex m ↑j = 0 then 0 else hn n (mv m 6 (↑j) 1)) (iv A B C) = iv A B C j * pv (dH + n) (hn n) (iv A B C)
      rw [funext (hn.eq_1 _)]; simp only [n.succ_ne_zero, if_false, pv_add, pv_sub, pv_mul, Nat.add_sub_cancel]
      --> ⊢ pv (dH + (n + 1)) (xl (dH - (n + 1))) (iv A B C) + (pv (dH + (n + 1)) (fun m => if ex m 0 = 0 then 0 else hn n (mv m 6 0 1)) (iv A B C) + pv (dH + (n + 1)) (fun m => if ex m 2 = 0 then 0 else hn n (mv m 6 2 1)) (iv A B C) - 2 * pv (dH + (n + 1)) (fun m => if ex m 4 = 0 then 0 else hn n (mv m 6 4 1)) (iv A B C)) = …
      erw [m 0, m 2, m 4]
      --> ⊢ … + (iv A B C 0 * pv (dH + n) (hn n) (iv A B C) + iv A B C 2 * pv (dH + n) (hn n) (iv A B C) - 2 * (iv A B C 4 * pv (dH + n) (hn n) (iv A B C))) = …
      rw [sum_range_succ', x _ _ _ h, x 0 _ _ (by omega), ih (by omega)]
      simp only [pow_succ, ← mul_assoc, ← sum_mul, show ∀ j, dH - (n + 1) + (j + 1) = dH - n + j by omega, add_zero]
      generalize ∑ j ∈ range (n + 1), (_ : ℝ) = s
      --> s : ℝ
      --> ⊢ ∑ r ∈ range dR, (lc 0 r (dH - (n + 1)) - lc 1 r (dH - (n + 1))) * pv dH (fw 0 r) (iv A B C) + (iv A B C 0 * s + iv A B C 2 * s - 2 * iv A B C 4 * s) = s * dt (A - C) (A - C) + (∑ r ∈ range dR, (lc 0 r (dH - (n + 1)) - lc 1 r (dH - (n + 1))) * pv dH (fw 0 r) (iv A B C)) * dt (A - C) (A - C) ^ 0
      simp only [iv, Matrix.cons_val, dt, real_inner_sub_sub_self]; /-> ⊢ ∑ r ∈ range dR, … * pv dH (fw 0 r) ![be * ⟪A, A⟫, be * ⟪B, B⟫, be * ⟪C, C⟫, be * ⟪A, B⟫, be * ⟪A, C⟫, be * ⟪B, C⟫] + (be * ⟪A, A⟫ * s + be * ⟪C, C⟫ * s - 2 * (be * ⟪A, C⟫) * s) = s * (be * (⟪A, A⟫ - 2 * ⟪A, C⟫ + ⟪C, C⟫)) + (∑ r ∈ range dR, … * pv dH (fw 0 r) ![be * ⟪A, A⟫, be * ⟪B, B⟫, be * ⟪C, C⟫, be * ⟪A, B⟫, be * ⟪A, C⟫, be * ⟪B, C⟫]) * (be * (⟪A, A⟫ - 2 * ⟪A, C⟫ + ⟪C, C⟫)) ^ 0 -/ ring
  rw [hN, two_mul, e _ le_rfl]; simp only [x 0 _ _ dH.zero_le, Nat.sub_self, zero_add, sum_mul, mul_sum]; rw [sum_comm]; /-> ⊢ ∑ y ∈ range dR, ∑ x ∈ range (dH + 1), (lc 0 y x - lc 1 y x) * pv dH (fw 0 y) (iv A B C) * dt (A - C) (A - C) ^ x = ∑ x ∈ range dR, ∑ i ∈ range (dH + 1), pv dH (fw 0 x) (iv A B C) * ((lc 0 x i - lc 1 x i) * dt (A - C) (A - C) ^ i) -/ bring

def m5 (u : ℕ) (A B e : Space) : ℝ := dt A A ^ e5 u 0 * dt B B ^ e5 u 1 * dt A B ^ e5 u 2 * dt A e ^ e5 u 3 * dt B e ^ e5 u 4
@[fun_prop] lemma tg_m5 (u A B) : TG (m5 u A B) := by unfold m5; /-> ⊢ TG fun e => dt A A ^ e5 u 0 * dt B B ^ e5 u 1 * dt A B ^ e5 u 2 * dt A e ^ e5 u 3 * dt B e ^ e5 u 4 -/ fun_prop
lemma r5_ok {x y z a b} (h : 2 * (x + y + z) + a + b ≤ dN) : ∃ u, r5 x y z a b = u ∧ u < d5 ∧ e5 u 0 = x ∧ e5 u 1 = y ∧ e5 u 2 = z ∧ e5 u 3 = a ∧ e5 u 4 = b :=
  ⟨_, rfl, fc_r5 x (by omega) y (by omega) z (by omega) a (by omega) b (by omega)⟩
lemma e5_inj {u v} (a : u < d5) (b : v < d5) (h : e5 u 0 = e5 v 0 ∧ e5 u 1 = e5 v 1 ∧ e5 u 2 = e5 v 2 ∧ e5 u 3 = e5 v 3 ∧ e5 u 4 = e5 v 4) : u = v :=
  (fc_e5 u a).2.symm.trans (by simp only [h, (fc_e5 v b).2])
lemma ext6 {a b : N6} : a = b ↔ a 0 = b 0 ∧ a 1 = b 1 ∧ a 2 = b 2 ∧ a 3 = b 3 ∧ a 4 = b 4 ∧ a 5 = b 5 := by simp [funext_iff, Fin.forall_fin_succ]
lemma pv_five (c A B e) : pv dH c (iv A B e) = ∑ u ∈ range d5, ∑ n ∈ range (cn u), c (r6 u n) * (m5 u A B e * dt e e ^ n) := by
  rw [pv_eq hH, sum_sigma']; symm
  --> ⊢ ∑ x ∈ (range d5).sigma fun u => range (cn u), c (r6 x.fst x.snd) * (m5 x.fst A B e * dt e e ^ x.snd) = ∑ e_1 ∈ Sx dH, c (R e_1) * mo (iv A B e) e_1
  refine sum_of_injOn (fun p => ![e5 p.1 0, e5 p.1 1, p.2, e5 p.1 2, e5 p.1 3, e5 p.1 4]) ?_ (fun p => ?_) (fun e h k => (k ?_).elim) fun p _ => congrArg _ ?_
  --> ⊢ Set.InjOn (fun p => ![e5 p.fst 0, e5 p.fst 1, p.snd, e5 p.fst 2, e5 p.fst 3, e5 p.fst 4]) ↑((range d5).sigma fun u => range (cn u))
  · rintro ⟨u, n⟩ a ⟨v, m⟩ b h; simp at a b h ⊢; /-> u n v m : ℕ;  a : u < d5 ∧ n < cn u;  b : v < d5 ∧ m < cn v;  h : e5 u 0 = e5 v 0 ∧ e5 u 1 = e5 v 1 ∧ n = m ∧ e5 u 2 = e5 v 2 ∧ e5 u 3 = e5 v 3 ∧ e5 u 4 = e5 v 4  ⊢ u = v ∧ n = m -/ exact ⟨e5_inj a.1 b.1 (by omega), by omega⟩
  --> p : (_ : ℕ) × ℕ
  --> ⊢ p ∈ ↑((range d5).sigma fun u => range (cn u)) → (fun p => ![e5 p.fst 0, e5 p.fst 1, p.snd, e5 p.fst 2, e5 p.fst 3, e5 p.fst 4]) p ∈ ↑(Sx dH)
  · simp [mem_Sx, Fin.sum_univ_six, cn]; /-> ⊢ p.fst < d5 → p.snd < dH + 1 - (e5 p.fst 0 + e5 p.fst 1 + e5 p.fst 2 + e5 p.fst 3 + e5 p.fst 4) → e5 p.fst 0 + e5 p.fst 1 + p.snd + e5 p.fst 2 + e5 p.fst 3 + e5 p.fst 4 ≤ dH -/ omega
  --> e : Fin 6 → ℕ;  h : e ∈ Sx dH
  --> k : e ∉ (fun p => ![e5 p.fst 0, e5 p.fst 1, p.snd, e5 p.fst 2, e5 p.fst 3, e5 p.fst 4]) '' ↑((range d5).sigma fun u => range (cn u))
  --> ⊢ e ∈ (fun p => ![e5 p.fst 0, e5 p.fst 1, p.snd, e5 p.fst 2, e5 p.fst 3, e5 p.fst 4]) '' ↑((range d5).sigma fun u => range (cn u))
  · simp only [mem_Sx, Fin.sum_univ_six] at h
    --> h : e 0 + e 1 + e 2 + e 3 + e 4 + e 5 ≤ dH
    obtain ⟨u, -, a⟩ := @r5_ok _ (e 0) (e 1) (e 3) (e 4) (e 5) (by rw [hN]; /-> ⊢ 2 * (e 0 + e 1 + e 3) + e 4 + e 5 ≤ 2 * dH -/ omega)
    --> u : ℕ;  a : u < d5 ∧ e5 u 0 = e 0 ∧ e5 u 1 = e 1 ∧ e5 u 2 = e 3 ∧ e5 u 3 = e 4 ∧ e5 u 4 = e 5
    exact ⟨⟨u, e 2⟩, by simp [cn]; omega, ext6.2 (by simp [a])⟩
  --> p : (_ : ℕ) × ℕ;  x✝ : p ∈ (range d5).sigma fun u => range (cn u)
  --> ⊢ m5 p.fst A B e * dt e e ^ p.snd = mo (iv A B e) ![e5 p.fst 0, e5 p.fst 1, p.snd, e5 p.fst 2, e5 p.fst 3, e5 p.fst 4]
  simp only [mo, m5, iv, Fin.prod_univ_six, Matrix.cons_val]; /-> ⊢ dt A A ^ e5 p.fst 0 * dt B B ^ e5 p.fst 1 * dt A B ^ e5 p.fst 2 * dt A e ^ e5 p.fst 3 * dt B e ^ e5 p.fst 4 * dt e e ^ p.snd = dt A A ^ e5 p.fst 0 * dt B B ^ e5 p.fst 1 * dt e e ^ p.snd * dt A B ^ e5 p.fst 2 * dt A e ^ e5 p.fst 3 * dt B e ^ e5 p.fst 4 -/ ring
lemma m5_rad (u v A B C n p) : Ee (fun e => m5 u A B e * dt e e ^ n * (m5 v A C e * dt e e ^ p)) = rd (de u + de v) (n + p) *
    (mo (iv A B C) ![e5 u 0 + e5 v 0, e5 u 1, e5 v 1, e5 u 2, e5 v 2, 0] * Ee fun e => dt A e ^ (e5 u 3 + e5 v 3) * dt B e ^ e5 u 4 * dt C e ^ e5 v 4) := by
  rw [mul_left_comm, show rd (de u + de v) = rad (e5 u 3 + e5 v 3 + e5 u 4 + e5 v 4) from congrArg rad (by unfold de; ring), ← Ee_rad, ← Ee_mul]
  --> ⊢ … = Ee fun x => … * (dt A x ^ (e5 u 3 + e5 v 3) * dt B x ^ e5 u 4 * dt C x ^ e5 v 4 * dt x x ^ (n + p))
  simp only [mo, m5, iv, Fin.prod_univ_six, Matrix.cons_val]; /-> ⊢ (Ee fun e => dt A A ^ e5 u 0 * dt B B ^ e5 u 1 * dt A B ^ e5 u 2 * dt A e ^ e5 u 3 * dt B e ^ e5 u 4 * dt e e ^ n * (dt A A ^ e5 v 0 * dt C C ^ e5 v 1 * dt A C ^ e5 v 2 * dt A e ^ e5 v 3 * dt C e ^ e5 v 4 * dt e e ^ p)) = Ee fun x => dt A A ^ (e5 u 0 + e5 v 0) * dt B B ^ e5 u 1 * dt C C ^ e5 v 1 * dt A B ^ e5 u 2 * dt A C ^ e5 v 2 * dt B C ^ 0 * … -/ bring
lemma pv_Ct (c A B C) : pv dN (Ct c) (iv A B C) = ∑ u ∈ range d5, ∑ v ∈ range d5, Gr c u v *
    (mo (iv A B C) ![e5 u 0 + e5 v 0, e5 u 1, e5 v 1, e5 u 2, e5 v 2, 0] * Ee fun e => dt A e ^ (e5 u 3 + e5 v 3) * dt B e ^ e5 u 4 * dt C e ^ e5 v 4) := by
  have o (u h) := (fc_e5 u h).1
  --> o : ∀ u < d5, 2 * (e5 u 0 + e5 u 1 + e5 u 2) + e5 u 3 + e5 u 4 ≤ dN
  rw [sum_congr rfl fun u a => sum_congr rfl fun v b => by rw [wick3 A B C _ _ _ dN (by linarith [o u (mem_range.1 a), o v (mem_range.1 b), (e5 u 0 + e5 u 1 + e5 u 2 + e5 v 0 + e5 v 1 + e5 v 2).zero_le])]]
  --> ⊢ pv dN (Ct c) (iv A B C) = ∑ u ∈ range d5, ∑ v ∈ range d5, Gr c u v * (… * (gz be * ∑ e ∈ Sx dN with dg e = ![e5 u 3 + e5 v 3, e5 u 4, e5 v 4], wk e * mo (iv A B C) e))
  refine (sum_E le_rfl fun e => (gz be * ∑ i ∈ range (e 0 + 1), ∑ j ∈ range (e 1 + 1), ∑ k ∈ range (e 2 + 1), ∑ l ∈ range (e 3 + 1), ∑ n ∈ range (e 4 + 1),
    wc (rk i j k l n (e 5)) * Qs c (e 0 - i) (2 * i + l + n) (e 1 - j) (e 3 - l) (2 * j + l + e 5) (e 2 - k) (e 4 - n) (2 * k + n + e 5)) * mo (iv A B C) e).trans (.symm ?_)
  --> ⊢ … = ∑ e ∈ Sx dN, (gz be * ∑ i ∈ range (e 0 + 1), ∑ j ∈ range (e 1 + 1), ∑ k ∈ range (e 2 + 1), ∑ l ∈ range (e 3 + 1), ∑ n ∈ range (e 4 + 1), wc (rk i j k l n (e 5)) * Qs c (e 0 - i) (2 * i + l + n) (e 1 - j) (e 3 - l) (2 * j + l + e 5) (e 2 - k) (e 4 - n) (2 * k + n + e 5)) * mo (iv A B C) e
  simp only [Qs, mul_sum, sum_mul]; simp only [sum_sigma']
  refine sum_of_injOn (fun ⟨u, v, b⟩ => ⟨![e5 u 0 + e5 v 0 + b 0, e5 u 1 + b 1, e5 v 1 + b 2, e5 u 2 + b 3, e5 v 2 + b 4, b 5], b 0, b 1, b 2, b 3, b 4, e5 u 0, e5 u 3⟩) ?_ ?_ ?_ ?_
  --> ⊢ Set.InjOn (fun x => match x with | ⟨u, ⟨v, b⟩⟩ => ⟨![e5 u 0 + e5 v 0 + b 0, e5 u 1 + b 1, e5 v 1 + b 2, e5 u 2 + b 3, e5 v 2 + b 4, b 5], ⟨b 0, ⟨b 1, ⟨b 2, ⟨b 3, ⟨b 4, ⟨e5 u 0, e5 u 3⟩⟩⟩⟩⟩⟩⟩) ↑((range d5).sigma fun a => (range d5).sigma fun a_1 => {e ∈ Sx dN | dg e = ![e5 a 3 + e5 a_1 3, e5 a 4, e5 a_1 4]})
  · rintro ⟨u, v, b⟩ p ⟨u', v', b'⟩ q h; simp [dg] at p q h ⊢
    --> u v : ℕ;  b : Fin 6 → ℕ;  u' v' : ℕ;  b' : Fin 6 → ℕ
    --> p : u < d5 ∧ v < d5 ∧ b ∈ Sx dN ∧ 2 * b 0 + b 3 + b 4 = e5 u 3 + e5 v 3 ∧ 2 * b 1 + b 3 + b 5 = e5 u 4 ∧ 2 * b 2 + b 4 + b 5 = e5 v 4
    --> q : u' < d5 ∧ v' < d5 ∧ b' ∈ Sx dN ∧ 2 * b' 0 + b' 3 + b' 4 = e5 u' 3 + e5 v' 3 ∧ 2 * b' 1 + b' 3 + b' 5 = e5 u' 4 ∧ 2 * b' 2 + b' 4 + b' 5 = e5 v' 4
    --> h : (e5 u 0 + e5 v 0 + b 0 = e5 u' 0 + e5 v' 0 + b' 0 ∧ e5 u 1 + b 1 = e5 u' 1 + b' 1 ∧ e5 v 1 + b 2 = e5 v' 1 + b' 2 ∧ e5 u 2 + b 3 = e5 u' 2 + b' 3 ∧ e5 v 2 + b 4 = e5 v' 2 + b' 4 ∧ b 5 = b' 5) ∧ b 0 = b' 0 ∧ b 1 = b' 1 ∧ b 2 = b' 2 ∧ b 3 = b' 3 ∧ b 4 = b' 4 ∧ e5 u 0 = e5 u' 0 ∧ e5 u 3 = e5 u' 3
    --> ⊢ u = u' ∧ v = v' ∧ b = b'
    exact ⟨e5_inj p.1 q.1 (by omega), e5_inj p.2.1 q.2.1 (by omega), ext6.2 (by omega)⟩
  · rintro ⟨u, v, b⟩ p; simp [dg, mem_Sx, Fin.sum_univ_six] at p ⊢
    --> u v : ℕ;  b : Fin 6 → ℕ
    --> p : u < d5 ∧ v < d5 ∧ b 0 + b 1 + b 2 + b 3 + b 4 + b 5 ≤ dN ∧ 2 * b 0 + b 3 + b 4 = e5 u 3 + e5 v 3 ∧ 2 * b 1 + b 3 + b 5 = e5 u 4 ∧ 2 * b 2 + b 4 + b 5 = e5 v 4
    --> ⊢ e5 u 0 + e5 v 0 + b 0 + (e5 u 1 + b 1) + (e5 v 1 + b 2) + (e5 u 2 + b 3) + (e5 v 2 + b 4) + b 5 ≤ dN ∧ e5 u 3 ≤ 2 * b 0 + b 3 + b 4
    have := o u p.1; have := o v p.2.1; /-> this✝ : 2 * (e5 u 0 + e5 u 1 + e5 u 2) + e5 u 3 + e5 u 4 ≤ dN;  this : 2 * (e5 v 0 + e5 v 1 + e5 v 2) + e5 v 3 + e5 v 4 ≤ dN -/ omega
  · rintro ⟨e, i, j, k, l, n, x, a⟩ p h; dsimp only; split_ifs with z; swap; simp
    --> e : Fin 6 → ℕ;  i j k l n x a : ℕ
    --> p : ⟨e, ⟨i, ⟨j, ⟨k, ⟨l, ⟨n, ⟨x, a⟩⟩⟩⟩⟩⟩⟩ ∈ (Sx dN).sigma fun a => (range (a 0 + 1)).sigma fun a_1 => (range (a 1 + 1)).sigma fun a_2 => (range (a 2 + 1)).sigma fun a_3 => (range (a 3 + 1)).sigma fun a_4 => (range (a 4 + 1)).sigma fun a_5 => (range (a 0 - a_1 + 1)).sigma fun a => range (2 * a_1 + a_4 + a_5 + 1)
    --> h : ⟨e, ⟨i, ⟨j, ⟨k, ⟨l, ⟨n, ⟨x, a⟩⟩⟩⟩⟩⟩⟩ ∉ (fun x => match x with | ⟨u, ⟨v, b⟩⟩ => ⟨![e5 u 0 + e5 v 0 + b 0, e5 u 1 + b 1, e5 v 1 + b 2, e5 u 2 + b 3, e5 v 2 + b 4, b 5], ⟨b 0, ⟨b 1, ⟨b 2, ⟨b 3, ⟨b 4, ⟨e5 u 0, e5 u 3⟩⟩⟩⟩⟩⟩⟩) '' ↑((range d5).sigma fun a => (range d5).sigma fun a_1 => {e ∈ Sx dN | dg e = ![e5 a 3 + e5 a_1 3, e5 a 4, e5 a_1 4]})
    --> z : 2 * (x + (e 1 - j) + (e 3 - l)) + a + (2 * j + l + e 5) ≤ dN ∧ 2 * (e 0 - i - x + (e 2 - k) + (e 4 - n)) + (2 * i + l + n - a) + (2 * k + n + e 5) ≤ dN
    --> ⊢ gz be * (wc (rk i j k l n (e 5)) * Gr c (r5 x (e 1 - j) (e 3 - l) a (2 * j + l + e 5)) (r5 (e 0 - i - x) (e 2 - k) (e 4 - n) (2 * i + l + n - a) (2 * k + n + e 5))) * mo (iv A B C) e = 0
    obtain ⟨u, -, s⟩ := r5_ok z.1; obtain ⟨v, -, t⟩ := r5_ok z.2
    --> u : ℕ
    --> s : u < d5 ∧ e5 u 0 = x ∧ e5 u 1 = e 1 - j ∧ e5 u 2 = e 3 - l ∧ e5 u 3 = a ∧ e5 u 4 = 2 * j + l + e 5
    --> v : ℕ
    --> t : v < d5 ∧ e5 v 0 = e 0 - i - x ∧ e5 v 1 = e 2 - k ∧ e5 v 2 = e 4 - n ∧ e5 v 3 = 2 * i + l + n - a ∧ e5 v 4 = 2 * k + n + e 5
    simp [mem_Sx, Fin.sum_univ_six] at p; clear z
    --> p : e 0 + e 1 + e 2 + e 3 + e 4 + e 5 ≤ dN ∧ i ≤ e 0 ∧ j ≤ e 1 ∧ k ≤ e 2 ∧ l ≤ e 3 ∧ n ≤ e 4 ∧ x ≤ e 0 - i ∧ a ≤ 2 * i + l + n
    refine (h ⟨⟨u, v, ![i, j, k, l, n, e 5]⟩, ?_, Sigma.ext (ext6.2 ?_) ?_⟩).elim <;> simp [dg, mem_Sx, Fin.sum_univ_six, s, t] <;> clear s t <;> omega
  rintro ⟨u, v, b⟩ p; simp [dg, mem_Sx] at p
  --> u v : ℕ;  b : Fin 6 → ℕ
  --> p : u < d5 ∧ v < d5 ∧ ∑ i, b i ≤ dN ∧ 2 * b 0 + b 3 + b 4 = e5 u 3 + e5 v 3 ∧ 2 * b 1 + b 3 + b 5 = e5 u 4 ∧ 2 * b 2 + b 4 + b 5 = e5 v 4
  --> ⊢ (long)
  obtain ⟨p, q, r, s⟩ := p
  --> p : u < d5;  q : v < d5;  r : ∑ i, b i ≤ dN
  --> s : 2 * b 0 + b 3 + b 4 = e5 u 3 + e5 v 3 ∧ 2 * b 1 + b 3 + b 5 = e5 u 4 ∧ 2 * b 2 + b 4 + b 5 = e5 v 4
  --> ⊢ (long)
  have w : wc (rk (b 0) (b 1) (b 2) (b 3) (b 4) (b 5)) = wk (E (R b)) := by rw [wk, Fin.prod_univ_six, Fin.prod_univ_three]; rfl
  simp only [Matrix.cons_val, Nat.add_sub_cancel, Nat.add_sub_cancel_left, s, fc_e5 u p, fc_e5 v q, and_self, if_true, w, (ER le_rfl r).2, mo, Fin.prod_univ_six]; ring
lemma Gr_eq (c) (G : ℕ → ℕ → ℝ) (s : ∀ u v, G u v = G v u) (h : ∀ u < d5, ∀ v < d5, (if c < 3 then Gd c v u else Gt (c - 3) v u) = G u v) {u v} (a : u ∈ range d5) (b : v ∈ range d5) : Gr c u v = G u v := by
  rw [mem_range] at a b
  --> a : u < d5;  b : v < d5
  rw [Gr, Gs, fc_tv _ (by omega) _ (by omega), Nat.add_sub_cancel_left, h _ (by omega) _ (by omega)]; /-> ⊢ G (min u v) (max u v) = G u v -/ grind
lemma ker5 (s : ℕ → Finset ℕ) (c : ℕ → ℕ → ℝ) (A B C) : Ee (fun e => (∑ u ∈ range d5, ∑ n ∈ s u, c u n * (m5 u A B e * dt e e ^ n)) * ∑ u ∈ range d5, ∑ n ∈ s u, c u n * (m5 u A C e * dt e e ^ n))
    = ∑ u ∈ range d5, ∑ v ∈ range d5, ∑ n ∈ s u, ∑ p ∈ s v, c u n * c v p * Ee fun e => m5 u A B e * dt e e ^ n * (m5 v A C e * dt e e ^ p) := by
  simp only [sum_mul_sum]; simp (disch := intros; fun_prop) only [Ee_sum, ← Ee_mul]; /-> ⊢ (∑ x ∈ range d5, ∑ x_1 ∈ range d5, ∑ x_2 ∈ s x, ∑ i ∈ s x_1, Ee fun x_3 => c x x_2 * (m5 x A B x_3 * dt x_3 x_3 ^ x_2) * (c x_1 i * (m5 x_1 A C x_3 * dt x_3 x_3 ^ i))) = ∑ x ∈ range d5, ∑ x_1 ∈ range d5, ∑ x_2 ∈ s x, ∑ x_3 ∈ s x_1, Ee fun x_4 => c x x_2 * c x_1 x_3 * (m5 x A B x_4 * dt x_4 x_4 ^ x_2 * (m5 x_1 A C x_4 * dt x_4 x_4 ^ x_3)) -/ bring
lemma K0_T (k A B C) (h : k < 3) : pv dN (K0 (k + 3)) (iv A B C) = ∑ r ∈ range dR, Ee fun e => pv dH (fw k r) (iv A B e) * pv dH (fw k r) (iv A C e) := by
  rw [show K0 (k + 3) = Ct (k + 3) from funext fun _ => if_pos (by omega), pv_Ct]
  --> ⊢ ∑ u ∈ range d5, ∑ v ∈ range d5, Gr (k + 3) u v * (mo (iv A B C) ![e5 u 0 + e5 v 0, e5 u 1, e5 v 1, e5 u 2, e5 v 2, 0] * Ee fun e => dt A e ^ (e5 u 3 + e5 v 3) * dt B e ^ e5 u 4 * dt C e ^ e5 v 4) = …
  simp only [pv_five, ker5, m5_rad, sum_comm (s := range dR)]
  --> ⊢ … = ∑ x ∈ range d5, ∑ x_1 ∈ range d5, ∑ x_2 ∈ range (cn x), ∑ y ∈ range (cn x_1), ∑ x_3 ∈ range dR, fw k x_3 (r6 x x_2) * fw k x_3 (r6 x_1 y) * (rd (de x + de x_1) (x_2 + y) * (mo (iv A B C) ![e5 x 0 + e5 x_1 0, e5 x 1, e5 x_1 1, e5 x 2, e5 x_1 2, 0] * Ee fun e => dt A e ^ (e5 x 3 + e5 x_1 3) * dt B e ^ e5 x 4 * dt C e ^ e5 x_1 4))
  refine sum_congr rfl fun u a => sum_congr rfl fun v b => ?_
  --> u : ℕ;  a : u ∈ range d5;  v : ℕ;  b : v ∈ range d5
  --> ⊢ … = ∑ x ∈ range (cn u), ∑ y ∈ range (cn v), ∑ x_1 ∈ range dR, fw k x_1 (r6 u x) * fw k x_1 (r6 v y) * (rd (de u + de v) (x + y) * (mo (iv A B C) ![e5 u 0 + e5 v 0, e5 u 1, e5 v 1, e5 u 2, e5 v 2, 0] * Ee fun e => dt A e ^ (e5 u 3 + e5 v 3) * dt B e ^ e5 u 4 * dt C e ^ e5 v 4))
  rw [Gr_eq _ (fun u v => Gt k v u) (fun u v => sum_comm.trans (by simp only [Gt, dotw, fw, mul_comm, add_comm])) (by simp) a b]
  --> ⊢ Gt k v u * … = …
  simp only [Gt, dotw, fw, sum_mul, mul_assoc]
def cf (l : ℕ) (v : ℕ → ℝ) (u : ℕ) : ℝ := ∑ t ∈ range (bc u l), Bv (bo u l + t) * v (bi (bo u l + t))
def gf (l : ℕ) (v : ℕ → ℝ) : F3 := fun A B e => ∑ u ∈ range d5, ∑ n ∈ {n0 u}, cf l v u * (m5 u A B e * dt e e ^ n)
lemma K0_D (c) (h : c < 3) : ∃ v : ∀ l, Fin (nn l) → ℕ → ℝ, (∀ l ∈ range (dN + 1), ∀ i < nn l, (∀ j < nn l, Xm c l i j = ∑ r, v l r i * v l r j) ∧ ∀ u < d5, Yt c u (yo l + i) = ∑ r, v l r i * cf l (v l r) u) ∧
    ∀ A B C, pv dN (K0 c) (iv A B C) = ∑ l ∈ range (dN + 1), ∑ r, Ee fun e => gf l (v l r) A B e * gf l (v l r) A C e := by
  choose! v hv using fun l a => psd.fac (fc_X c h l (mem_range.1 a)) fun i j => by simp only [Xm, max_comm, min_comm]
  --> v : (l : ℕ) → Fin (nn l) → ℕ → ℝ
  --> hv : ∀ l ∈ range (dN + 1), ∀ i < nn l, ∀ j < nn l, Xm c l i j = ∑ r, v l r i * v l r j
  have y (l) (a : l ∈ range (dN + 1)) (i) (b : i < nn l) (u) (d : u < d5) : Yt c u (yo l + i) = ∑ r, v l r i * cf l (v l r) u := by
    have a' := mem_range.1 a
    --> a' : l < dN + 1
    simp only [Yt, fc_yl l a' i b, Nat.add_sub_cancel_left, cf, mul_sum, sum_comm (s := univ)]
    --> ⊢ ∑ x ∈ range (bc u l), Bv (bo u l + x) * Xm c l i (bi (bo u l + x)) = ∑ y ∈ range (bc u l), ∑ x, v l x i * (Bv (bo u l + y) * v l x (bi (bo u l + y)))
    refine sum_congr rfl fun t e => ?_; rw [hv l a i b _ ((fc_bi l a').2 u d t (mem_range.1 e)), mul_sum]; /-> t : ℕ;  e : t ∈ range (bc u l)  ⊢ ∑ i_1, Bv (bo u l + t) * (v l i_1 i * v l i_1 (bi (bo u l + t))) = ∑ x, v l x i * (Bv (bo u l + t) * v l x (bi (bo u l + t))) -/ bring
  refine ⟨v, fun l a i b => ⟨hv l a i b, y l a i b⟩, fun A B C => ?_⟩
  --> A B C : Space
  rw [show K0 c = Ct c from funext fun _ => if_pos (by omega), pv_Ct]
  --> ⊢ ∑ u ∈ range d5, ∑ v ∈ range d5, Gr c u v * (mo (iv A B C) ![e5 u 0 + e5 v 0, e5 u 1, e5 v 1, e5 u 2, e5 v 2, 0] * Ee fun e => dt A e ^ (e5 u 3 + e5 v 3) * dt B e ^ e5 u 4 * dt C e ^ e5 v 4) = …
  simp only [gf, ker5, m5_rad]; simp only [sum_singleton, sum_comm (s := univ) (t := range d5), sum_comm (s := range (dN + 1)) (t := range d5)]
  --> ⊢ … = ∑ x ∈ range d5, ∑ y ∈ range d5, ∑ x_1 ∈ range (dN + 1), ∑ x_2, cf x_1 (v x_1 x_2) x * cf x_1 (v x_1 x_2) y * (rd (de x + de y) (n0 x + n0 y) * (mo (iv A B C) ![e5 x 0 + e5 y 0, e5 x 1, e5 y 1, e5 x 2, e5 y 2, 0] * Ee fun e => dt A e ^ (e5 x 3 + e5 y 3) * dt B e ^ e5 x 4 * dt C e ^ e5 y 4))
  refine sum_congr rfl fun u a => sum_congr rfl fun w b => ?_
  --> u : ℕ;  a : u ∈ range d5;  w : ℕ;  b : w ∈ range d5
  --> ⊢ Gr c u w * (mo (iv A B C) ![e5 u 0 + e5 w 0, e5 u 1, e5 w 1, e5 u 2, e5 w 2, 0] * Ee fun e => dt A e ^ (e5 u 3 + e5 w 3) * dt B e ^ e5 u 4 * dt C e ^ e5 w 4) = ∑ x ∈ range (dN + 1), ∑ x_1, cf x (v x x_1) u * cf x (v x x_1) w * (rd (de u + de w) (n0 u + n0 w) * (mo (iv A B C) ![e5 u 0 + e5 w 0, e5 u 1, e5 w 1, e5 u 2, e5 w 2, 0] * Ee fun e => dt A e ^ (e5 u 3 + e5 w 3) * dt B e ^ e5 u 4 * dt C e ^ e5 w 4))
  rw [Gr_eq _ (fun u w => (∑ l ∈ range (dN + 1), ∑ r, cf l (v l r) u * cf l (v l r) w) * rd (de u + de w) (n0 u + n0 w)) (fun u v => by bring) (fun u a w b => ?_) a b]
  --> ⊢ (∑ l ∈ range (dN + 1), ∑ r, cf l (v l r) u * cf l (v l r) w) * rd (de u + de w) (n0 u + n0 w) * … = …
  · simp only [sum_mul, mul_assoc]
  --> a✝ : u✝ ∈ range d5;  b✝ : w✝ ∈ range d5;  a : u < d5;  b : w < d5
  --> ⊢ (if c < 3 then Gd c w u else Gt (c - 3) w u) = (∑ l ∈ range (dN + 1), ∑ r, cf l (v l r) u * cf l (v l r) w) * rd (de u + de w) (n0 u + n0 w)
  rw [if_pos h, Gd]; congr 1; refine sum_congr rfl fun l d => ?_
  --> l : ℕ;  d : l ∈ range (dN + 1)
  --> ⊢ ∑ t ∈ range (if bc w l = 0 then 0 else bc u l), Bv (bo u l + t) * Yt c w (yo l + bi (bo u l + t)) = …
  split_ifs with z; /-> z : bc w l = 0  ⊢ ∑ x ∈ range 0, Bv (bo u l + x) * Yt c w (yo l + bi (bo u l + x)) = ∑ r, cf l (v l r) u * cf l (v l r) w -/ simp [cf, z]
  --> z : ¬bc w l = 0
  --> ⊢ ∑ x ∈ range (bc u l), Bv (bo u l + x) * Yt c w (yo l + bi (bo u l + x)) = ∑ r, cf l (v l r) u * cf l (v l r) w
  simp only [cf.eq_1 _ _ u, sum_mul, sum_comm (s := univ)]
  --> ⊢ … = ∑ y ∈ range (bc u l), ∑ x, Bv (bo u l + y) * v l x (bi (bo u l + y)) * cf l (v l x) w
  refine sum_congr rfl fun t e => ?_; rw [y l d _ ((fc_bi l (mem_range.1 d)).2 u a t (mem_range.1 e)) w b, mul_sum]; /-> t : ℕ;  e : t ∈ range (bc u l)  ⊢ ∑ i, Bv (bo u l + t) * (v l i (bi (bo u l + t)) * cf l (v l i) w) = ∑ x, Bv (bo u l + t) * v l x (bi (bo u l + t)) * cf l (v l x) w -/ bring

end J
end
end Poly
section LowF
open MeasureTheory Real Finset Filter Topology ComplexConjugate FourierTransform SchwartzMap RealInnerProductSpace noncomputable section namespace J
open Numerics hiding psd erf
variable [Fact Facts]
def Is3 (f : F3) : Prop := ∃ t : Tri, t.f = f
def p1 : Pl := ⟨_, .const 1⟩
def Pl.mul (p q : Pl) : Pl := ⟨fun x => p x * q x, by fun_prop⟩
def L3 (f : Space → Space → Space → Space) : Prop := ∀ i, Is3 fun x y z => f x y z i
namespace Is3
variable {f g : F3}
lemma cg (h : Is3 f) (e : ∀ x y z, g x y z = f x y z) : Is3 g := by convert h; ext; /-> x✝² x✝¹ x✝ : Space  ⊢ g x✝² x✝¹ x✝ = f x✝² x✝¹ x✝ -/ apply e
lemma one (w : ℝ) (a b c : Pl) : Is3 fun x y z => w * a x * b y * c z := ⟨⟨Unit, fun _ => w, fun _ => a, fun _ => b, fun _ => c⟩, by ext; /-> x✝² x✝¹ x✝ : Space  ⊢ { ι := Unit, ft := PUnit.fintype, w := fun x => w, a := fun x => a, b := fun x => b, c := fun x => c }.f x✝² x✝¹ x✝ = w * a.f x✝² * b.f x✝¹ * c.f x✝ -/ simp [Tri.f]⟩
lemma const (w) : Is3 fun _ _ _ => w := (one w p1 p1 p1).cg (by simp [p1])
lemma add : Is3 f → Is3 g → Is3 fun x y z => f x y z + g x y z | ⟨t, a⟩, ⟨u, b⟩ => ⟨t.lin u 1 1, by simp [Tri.f_lin, a, b]⟩
lemma mul : Is3 f → Is3 g → Is3 fun x y z => f x y z * g x y z
  | ⟨t, a⟩, ⟨u, b⟩ => ⟨⟨t.ι × u.ι, fun p => t.w p.1 * u.w p.2, fun p => (t.a p.1).mul (u.a p.2), fun p => (t.b p.1).mul (u.b p.2), fun p => (t.c p.1).mul (u.c p.2)⟩, by
    --> ⊢ { ι := t.ι × u.ι, ft := instFintypeProd t.ι u.ι, w := fun p => t.w p.1 * u.w p.2, a := fun p => (t.a p.1).mul (u.a p.2), b := fun p => (t.b p.1).mul (u.b p.2), c := fun p => (t.c p.1).mul (u.c p.2) }.f = fun x y z => f x y z * g x y z
    ext; simp only [← a, ← b, Tri.f, sum_mul_sum, Fintype.sum_prod_type, Pl.mul]; /-> x✝² x✝¹ x✝ : Space  ⊢ ∑ x, ∑ x_1, t.w x * u.w x_1 * ((t.a x).f x✝² * (u.a x_1).f x✝²) * ((t.b x).f x✝¹ * (u.b x_1).f x✝¹) * ((t.c x).f x✝ * (u.c x_1).f x✝) = ∑ i, ∑ j, t.w i * (t.a i).f x✝² * (t.b i).f x✝¹ * (t.c i).f x✝ * (u.w j * (u.a j).f x✝² * (u.b j).f x✝¹ * (u.c j).f x✝) -/ bring⟩
lemma pow (h : Is3 f) (n : ℕ) : Is3 fun x y z => f x y z ^ n := by
  induction n with | zero => simpa using const 1 | succ n i => simpa only [pow_succ] using i.mul h
lemma sum {ι} {s : Finset ι} {f : ι → F3} (h : ∀ i, Is3 (f i)) : Is3 fun x y z => ∑ i ∈ s, f i x y z := by
  induction s using Finset.cons_induction with | empty => exact const 0 | cons a s _ i => simpa only [sum_cons] using (h a).add i
lemma dt {f g} (a : L3 f) (b : L3 g) (n : ℕ) : Is3 fun x y z => dt (f x y z) (g x y z) ^ n := by
  simp only [J.dt, inner3]; /-> ⊢ Is3 fun x y z => (be * ∑ x_1, (f x y z).ofLp x_1 * (g x y z).ofLp x_1) ^ n -/ exact ((const _).mul (sum fun i => (a i).mul (b i))).pow n
lemma X : L3 fun x _ _ => x := fun i => (one 1 ⟨_, tg_co i⟩ p1 p1).cg (by simp [p1])
lemma Y : L3 fun _ x _ => x := fun i => (one 1 p1 ⟨_, tg_co i⟩ p1).cg (by simp [p1])
lemma Z : L3 fun _ _ x => x := fun i => (one 1 p1 p1 ⟨_, tg_co i⟩).cg (by simp [p1])
lemma P {f g} (a : L3 f) (b : L3 g) : L3 fun x y z => f x y z + g x y z := fun i => (a i).add (b i)
lemma M {f g} (a : L3 f) (b : L3 g) : L3 fun x y z => f x y z - g x y z := fun i => ((a i).add ((const (-1)).mul (b i))).cg (by simp [sub_eq_add_neg])
lemma five {f g} (a : L3 f) (b : L3 g) (s : ℕ → Finset ℕ) (c : ℕ → ℕ → ℝ) : Is3 fun x y e => ∑ u ∈ range d5, ∑ n ∈ s u, c u n * (m5 u (f x y e) (g x y e) e * J.dt e e ^ n) :=
  sum fun _ => sum fun _ => (const _).mul <| (dt a a _).mul (dt b b _) |>.mul (dt a b _) |>.mul (dt a Z _) |>.mul (dt b Z _) |>.mul (dt Z Z _)
lemma gf {f g} (a : L3 f) (b : L3 g) (l v) : Is3 fun x y e => gf l v (f x y e) (g x y e) e := five a b _ _
end Is3
def PS (F : F3) (h : Space → ℝ) (c : ℝ) : Prop := ∃ G, Pos G h c ∧ ∀ x y u v, x + y = u + v → G x y u v = F (x + y) (x - u) (x - v)
lemma PS.add {F h c F' h' c'} : PS F h c → PS F' h' c' → PS (F + F') (h + h') (c + c')
  | ⟨_, a, b⟩, ⟨_, c, d⟩ => ⟨_, a.add c, fun _ _ _ _ e => congrArg₂ _ (b _ _ _ _ e) (d _ _ _ _ e)⟩
lemma Pos.ps {G : F4} {F : F3} {h h' c c'} (p : Pos G h c) (a : ∀ x y u, G x y u (x + y - u) = F (x + y) (x - u) (u - y)) (b : ∀ k, h k = h' k) (d : c = c') : PS F h' c' :=
  ⟨G, funext b ▸ d ▸ p, fun x y u v e => by rw [eq_sub_of_add_eq' e.symm, a]; congr 1; /-> ⊢ u - y = x - (x + y - u) -/ abel⟩
def K (c A B C) := pv dN (K1 c) (iv A B C)
lemma K_eq (c A B C) : K c A B C = pv dN (K0 c) (iv A (B + C) (B - C)) := (pv_Had le_rfl (K0 c) 1 A B C).trans (by simp)
lemma gZ_eq : gZ = gz be := rfl
lemma Ee_mom (k) (x y b n : ℕ) (h : y + b / 2 ≤ dN) : Ee (fun e => 0 ^ x * dt k k ^ y * (dt k e ^ b * dt e e ^ n)) = ∑ j ∈ range (dN + 1), mom x y b n j * dt k k ^ j := by
  have := Ee_rad 0 0 k 0 0 b n
  --> this : (Ee fun e => dt 0 e ^ 0 * dt 0 e ^ 0 * dt k e ^ b * dt e e ^ n) = rad (0 + 0 + b) n * Ee fun e => dt 0 e ^ 0 * dt 0 e ^ 0 * dt k e ^ b
  simp only [pow_zero, one_mul, zero_add] at this
  --> this : (Ee fun e => dt k e ^ b * dt e e ^ n) = rad b n * Ee fun e => dt k e ^ b
  rw [Ee_mul, this, (div_eq_iff (by positivity)).1 (Ee_pow k b)]
  --> ⊢ 0 ^ x * dt k k ^ y * (rad b n * ((if b % 2 = 0 then gz be * ((dt k k / 4) ^ (b / 2) / ↑(b / 2).factorial) else 0) * ↑b.factorial)) = …
  simp only [mom, ite_and, ite_mul, zero_mul, sum_ite_eq, mem_range_succ_iff, h, if_true, zero_pow_eq, gZ_eq, fex, show rd = rad from rfl]
  --> ⊢ (if x = 0 then 1 * dt k k ^ y * (rad b n * if b % 2 = 0 then … * ↑b.factorial else 0) else 0) = if x = 0 then if b % 2 = 0 then rad b n * ↑b.factorial * gz be * ((1 / 4) ^ (b / 2) / ↑(b / 2).factorial) * dt k k ^ (y + b / 2) else 0 else 0
  split_ifs <;> ring
lemma Ee_ovl (c n) : Ee (fun e => c * dt e e ^ n) = ovl c n := by
  have := Ee_rad 0 0 0 0 0 0 n
  --> this : (Ee fun e => dt 0 e ^ 0 * dt 0 e ^ 0 * dt 0 e ^ 0 * dt e e ^ n) = rad (0 + 0 + 0) n * Ee fun e => dt 0 e ^ 0 * dt 0 e ^ 0 * dt 0 e ^ 0
  simp only [pow_zero, one_mul] at this
  --> this : (Ee fun e => dt e e ^ n) = rad (0 + 0 + 0) n * Ee fun e => 1
  rw [Ee_mul, this, ← mul_assoc]; simp only [Ee, one_mul, int_ga be_pos]; /-> ⊢ c * rad (0 + 0 + 0) n * gz be = ovl c n -/ rfl
lemma dt_zero (x) : dt 0 x = 0 := by simp [dt]
lemma Ee_pv {d} (hd : d ≤ dN) (c k n) : Ee (fun e => pv d c (iv 0 k e) * dt e e ^ n) = ∑ j ∈ range (dN + 1), (∑ m ∈ range (sz d), c m * mo6 m n j) * dt k k ^ j := by
  simp only [pv, sum_mul, mo, Fin.prod_univ_six, iv, Matrix.cons_val]; rw [Ee_sum fun _ => by fun_prop, sum_comm]
  --> ⊢ (∑ i ∈ range (sz d), Ee fun e => c i * (dt 0 0 ^ E i 0 * dt k k ^ E i 1 * dt e e ^ E i 2 * dt 0 k ^ E i 3 * dt 0 e ^ E i 4 * dt k e ^ E i 5) * dt e e ^ n) = ∑ y ∈ range (sz d), ∑ x ∈ range (dN + 1), c y * mo6 y n x * dt k k ^ x
  refine sum_congr rfl fun m h => ?_
  --> m : ℕ;  h : m ∈ range (sz d)
  --> ⊢ (Ee fun e => c m * (dt 0 0 ^ E m 0 * dt k k ^ E m 1 * dt e e ^ E m 2 * dt 0 k ^ E m 3 * dt 0 e ^ E m 4 * dt k e ^ E m 5) * dt e e ^ n) = ∑ x ∈ range (dN + 1), c m * mo6 m n x * dt k k ^ x
  have := (RE hd h).1
  --> this : ∑ i, E m i ≤ d
  simp [Fin.sum_univ_six, E] at this
  --> this : ex m 0 + ex m 1 + ex m 2 + ex m 3 + ex m 4 + ex m 5 ≤ d
  simp only [mul_assoc (c m), ← mul_sum, Ee_mul (c m), mo6]; rw [← Ee_mom _ _ _ _ _ (by omega)]; simp only [dt_zero, E, Fin.coe_ofNat_eq_mod, Nat.reduceMod]; /-> ⊢ (c m * Ee fun x => 0 ^ ex m 0 * dt k k ^ ex m 1 * dt x x ^ ex m 2 * 0 ^ ex m 3 * 0 ^ ex m 4 * dt k x ^ ex m 5 * dt x x ^ n) = c m * Ee fun e => 0 ^ (ex m 0 + ex m 3 + ex m 4) * dt k k ^ ex m 1 * (dt k e ^ ex m 5 * dt e e ^ (ex m 2 + n)) -/ bring
lemma dt_two (k) : dt (k + k) (k + k) = 4 * dt k k := by simp only [dt, real_inner_add_add_self]; /-> ⊢ be * (⟪k, k⟫ + 2 * ⟪k, k⟫ + ⟪k, k⟫) = 4 * (be * ⟪k, k⟫) -/ ring
lemma cg3 {α} (f : Space → Space → Space → α) {a b c x y z} (_ : a = x) (_ : b = y) (_ : c = z) : f a b c = f x y z := by simp [*]
def KG (c : ℕ) (G : F4) : Prop := (∀ x y u v, v - u = y - x → G x y u v = pv dN (K0 c) (iv (y - x) (y + x) (v + u)))
lemma KG.B {c G} (h : KG c G) (x y u) : G u x y (x + y - u) = K c (x - u) (x + y) (u - y) := by rw [h _ _ _ _ (by abel), K_eq]; /-> ⊢ pv dN (K0 c) (iv (x - u) (x + u) (x + y - u + y)) = pv dN (K0 c) (iv (x - u) (x + y + (u - y)) (x + y - (u - y))) -/ exact congrArg _ (cg3 _ rfl (by abel) (by abel))
lemma KG.C {c G} (h : KG c G) (x y u) : G (x + y - u) x y u = K c (u - y) (x + y) (x - u) := by rw [h _ _ _ _ (by abel), K_eq]; /-> ⊢ pv dN (K0 c) (iv (x - (x + y - u)) (x + (x + y - u)) (u + y)) = pv dN (K0 c) (iv (u - y) (x + y + (x - u)) (x + y - (x - u))) -/ exact congrArg _ (cg3 _ (by abel) (by abel) (by abel))
lemma KG.E {c G} (h : KG c G) (k e) : G e k e k = K c (k - e) (k + e) 0 := by rw [h _ _ _ _ rfl, K_eq]; /-> ⊢ pv dN (K0 c) (iv (k - e) (k + e) (k + e)) = pv dN (K0 c) (iv (k - e) (k + e + 0) (k + e - 0)) -/ simp
lemma tg_ker {f} (h : Is3 f) {a b : Space → Space} (_ : TG a) (_ : TG b) : TG fun e => ker f f (a e) (b e) (a e) (b e) := by
  obtain ⟨t, rfl⟩ := h; simp only [t.ker_eq, Tri.Q]; /-> t : Tri  ⊢ TG fun e => ∑ x, ∑ x_1, t.w x * t.w x_1 * ov (t.c x) (t.c x_1) * ((t.a x).f (a e) * (t.b x).f (b e) * (t.a x_1).f (a e) * (t.b x_1).f (b e)) -/ fun_prop
lemma ps0 : PS (fun S T U => K 0 S U T) 0 0 := by
  obtain ⟨v, -, e⟩ := K0_D 0 (by omega)
  --> v : (l : ℕ) → Fin (nn l) → ℕ → ℝ
  --> e : ∀ (A B C : Space), pv dN (K0 0) (iv A B C) = ∑ l ∈ range (dN + 1), ∑ r, Ee fun e => gf l (v l r) A B e * gf l (v l r) A C e
  choose t ht using Is3.gf (Is3.P Is3.X Is3.Y) (Is3.M Is3.X Is3.Y)
  --> t : ℕ → (ℕ → ℝ) → Tri;  ht : ∀ (l : ℕ) (v : ℕ → ℝ), (t l v).f = fun x y e => gf l v (x + y) (x - y) e
  refine (Pos.sum (range (dN + 1)) fun l => Pos.sum univ fun r => .D (t l (v l r))).ps (fun x y u => ?_) (by simp) (by simp)
  --> x y u : Space
  --> ⊢ (∑ i ∈ range (dN + 1), ∑ i_1, ker (t i (v i i_1)).f (t i (v i i_1)).f) x y u (x + y - u) = K 0 (x + y) (u - y) (x - u)
  simp only [Finset.sum_apply, ht, K_eq, e, ker]; /-> ⊢ (∑ c ∈ range (dN + 1), ∑ c_1, Ee fun e => gf c (v c c_1) (x + y) (x - y) e * gf c (v c c_1) (u + (x + y - u)) (u - (x + y - u)) e) = ∑ l ∈ range (dN + 1), ∑ r, Ee fun e => gf l (v l r) (x + y) (u - y + (x - u)) e * gf l (v l r) (x + y) (u - y - (x - u)) e -/ abel_nf
def gg (l : ℕ) (v : ℕ → ℝ) : F3 := fun x y e => gf l v (y - x) (y + x) e
lemma gg3 (l v) : Is3 (gg l v) := Is3.gf (Is3.M Is3.Y Is3.X) (Is3.P Is3.Y Is3.X) l v
lemma kg_gg {c} {v : ∀ l, Fin (nn l) → ℕ → ℝ} (e : ∀ A B C, pv dN (K0 c) (iv A B C) = ∑ l ∈ range (dN + 1), ∑ r, Ee fun e => gf l (v l r) A B e * gf l (v l r) A C e) :
    KG c fun x y u w => ∑ l ∈ range (dN + 1), ∑ r, ker (gg l (v l r)) (gg l (v l r)) x y u w := fun _ _ _ _ h => by simp only [e, ker, gg, h]
lemma Ee_gg (v : ∀ l, Fin (nn l) → ℕ → ℝ) (k) : Ee (fun e => ∑ l ∈ range (dN + 1), ∑ r, ker (gg l (v l r)) (gg l (v l r)) e k e k) = ∑ l ∈ range (dN + 1), ∑ r, Ee fun e => ker (gg l (v l r)) (gg l (v l r)) e k e k := by
  have t (l r) := tg_ker (gg3 l (v l r)) .id' (.const k)
  --> t : ∀ (l : ℕ) (r : Fin (nn l)), TG fun e => ker (gg l (v l r)) (gg l (v l r)) e k e k
  simp only [Ee_sum fun l => tg_sum _ (t l), Ee_sum (t _)]
lemma ps2 : PS (fun S T U => -2 * K 2 U S T - K 2 T S U) (fun k => 3 * Ee fun e => K 2 (k - e) (k + e) 0) 0 := by
  obtain ⟨v, -, e⟩ := K0_D 2 (by omega)
  --> v : (l : ℕ) → Fin (nn l) → ℕ → ℝ
  --> e : ∀ (A B C : Space), pv dN (K0 2) (iv A B C) = ∑ l ∈ range (dN + 1), ∑ r, Ee fun e => gf l (v l r) A B e * gf l (v l r) A C e
  choose t ht using gg3
  --> t : ℕ → (ℕ → ℝ) → Tri;  ht : ∀ (l : ℕ) (v : ℕ → ℝ), (t l v).f = gg l v
  refine (Pos.sum (range (dN + 1)) fun l => Pos.sum univ fun r => .G1 (t l (v l r))).ps (fun x y u => ?_) (fun k => ?_) (by simp)
  --> x y u : Space
  --> ⊢ (∑ i ∈ range (dN + 1), ∑ i_1, fun b c a d => -2 * ker (t i (v i i_1)).f (t i (v i i_1)).f d b c a - ker (t i (v i i_1)).f (t i (v i i_1)).f a b c d) x y u (x + y - u) = -2 * K 2 (u - y) (x + y) (x - u) - K 2 (x - u) (x + y) (u - y)
  · simp only [Finset.sum_apply, ht, ← (kg_gg e).B, ← (kg_gg e).C, sum_sub_distrib, mul_sum]
  --> k : Space
  --> ⊢ (∑ i ∈ range (dN + 1), ∑ i_1, fun k => 3 * Ee fun e => ker (t i (v i i_1)).f (t i (v i i_1)).f e k e k) k = …
  simp only [Finset.sum_apply, ht, ← (kg_gg e).E, Ee_gg, mul_sum]
lemma ps1 : PS (fun S T U => K 1 T S U) (fun k => Ee (fun e => K 1 (k - e) (k + e) 0) + 2 * ∑ u ∈ range d5, gc u * ∑ j ∈ range (dN + 1), mom (e5 u 0 + e5 u 2 + e5 u 3) (e5 u 1) (e5 u 4) (n0 u + dH) j * dt (k + k) (k + k) ^ j)
    (∑ l ∈ range (dN + 1), ovl (mc l * mc l * Xm 1 l (nn l - 1) (nn l - 1)) (dH + dH)) := by
  obtain ⟨v, h, e⟩ := K0_D 1 (by omega)
  --> v : (l : ℕ) → Fin (nn l) → ℕ → ℝ
  --> h : ∀ l ∈ range (dN + 1), ∀ i < nn l, (∀ j < nn l, Xm 1 l i j = ∑ r, v l r i * v l r j) ∧ ∀ u < d5, Yt 1 u (yo l + i) = ∑ r, v l r i * cf l (v l r) u
  --> e : ∀ (A B C : Space), pv dN (K0 1) (iv A B C) = ∑ l ∈ range (dN + 1), ∑ r, Ee fun e => gf l (v l r) A B e * gf l (v l r) A C e
  choose t ht using gg3
  --> t : ℕ → (ℕ → ℝ) → Tri;  ht : ∀ (l : ℕ) (v : ℕ → ℝ), (t l v).f = gg l v
  have n (l a) := Nat.sub_one_lt (fc_bi l (mem_range.1 a)).1.ne'
  --> n : ∀ l ∈ range (dN + 1), nn l - 1 < nn l
  refine (Pos.sum (range (dN + 1)) fun l => Pos.sum univ fun r => .G0 (t l (v l r)) ⟨fun e => mc l * v l r (nn l - 1) * dt e e ^ dH, by fun_prop⟩).ps (fun x y u => ?_) (fun k => ?_) (sum_congr rfl fun l a => ?_)
  --> x y u : Space
  --> ⊢ (∑ i ∈ range (dN + 1), ∑ i_1, fun b c a d => ker (t i (v i i_1)).f (t i (v i i_1)).f a b c d) x y u (x + y - u) = K 1 (x - u) (x + y) (u - y)
  · simp only [Finset.sum_apply, ht, ← (kg_gg e).B]
  --> k : Space
  --> ⊢ (∑ i ∈ range (dN + 1), ∑ i_1, fun k => (Ee fun e => ker (t i (v i i_1)).f (t i (v i i_1)).f e k e k) + 2 * Ee fun e => (t i (v i i_1)).f k k e * { f := fun e => mc i * v i i_1 (nn i - 1) * dt e e ^ dH, t := ⋯ }.f e) k = …
  · simp only [Finset.sum_apply, ht, ← (kg_gg e).E, Ee_gg, sum_add_distrib, ← mul_sum]; congr 2
    --> ⊢ (∑ i ∈ range (dN + 1), ∑ i_1, Ee fun e => gg i (v i i_1) k k e * (mc i * v i i_1 (nn i - 1) * dt e e ^ dH)) = …
    simp only [gg, gf, sum_singleton, sum_mul]; simp (disch := intros; fun_prop) only [Ee_sum, sum_comm (t := range d5)]
    --> ⊢ (∑ y ∈ range d5, ∑ x ∈ range (dN + 1), ∑ x_1, Ee fun x_2 => cf x (v x x_1) y * (m5 y (k - k) (k + k) x_2 * dt x_2 x_2 ^ n0 y) * (mc x * v x x_1 (nn x - 1) * dt x_2 x_2 ^ dH)) = …
    refine sum_congr rfl fun u b => ?_
    --> u : ℕ;  b : u ∈ range d5
    --> ⊢ (∑ x ∈ range (dN + 1), ∑ x_1, Ee fun x_2 => cf x (v x x_1) u * (m5 u (k - k) (k + k) x_2 * dt x_2 x_2 ^ n0 u) * …) = …
    have b := mem_range.1 b; have := (fc_e5 u b).1
    --> b : u < d5;  this : 2 * (e5 u 0 + e5 u 1 + e5 u 2) + e5 u 3 + e5 u 4 ≤ dN
    rw [← Ee_mom _ _ _ _ _ (by omega), gc, sum_mul]; refine sum_congr rfl fun l a => ?_
    --> l : ℕ;  a : l ∈ range (dN + 1)
    --> ⊢ (∑ x, Ee fun x_1 => cf l (v l x) u * (m5 u (k - k) (k + k) x_1 * dt x_1 x_1 ^ n0 u) * (mc l * v l x (nn l - 1) * dt x_1 x_1 ^ dH)) = mc l * Yt 1 u (yo l + (nn l - 1)) * Ee fun e => 0 ^ (e5 u 0 + e5 u 2 + e5 u 3) * dt (k + k) (k + k) ^ e5 u 1 * (dt (k + k) e ^ e5 u 4 * dt e e ^ (n0 u + dH))
    simp only [(h l a _ (n l a)).2 u b, mul_sum, sum_mul]; simp only [← Ee_mul, m5, sub_self, dt_zero]; /-> ⊢ (∑ x, Ee fun x_1 => cf l (v l x) u * (0 ^ e5 u 0 * dt (k + k) (k + k) ^ e5 u 1 * 0 ^ e5 u 2 * 0 ^ e5 u 3 * dt (k + k) x_1 ^ e5 u 4 * dt x_1 x_1 ^ n0 u) * …) = ∑ x, Ee fun x_1 => mc l * (v l x (nn l - 1) * cf l (v l x) u) * (… * (dt (k + k) x_1 ^ e5 u 4 * dt x_1 x_1 ^ (n0 u + dH))) -/ bring
  --> l : ℕ;  a : l ∈ range (dN + 1)
  --> ⊢ ∑ i, ov { f := fun e => mc l * v l i (nn l - 1) * dt e e ^ dH, t := ⋯ } { f := fun e => mc l * v l i (nn l - 1) * dt e e ^ dH, t := ⋯ } = …
  rw [(h l a _ (n l a)).1 _ (n l a), ← Ee_ovl]; simp only [mul_sum, sum_mul, ov]; rw [Ee_sum fun _ => by fun_prop]; /-> ⊢ (∑ i, Ee fun x => mc l * v l i (nn l - 1) * dt x x ^ dH * (mc l * v l i (nn l - 1) * dt x x ^ dH)) = ∑ i, Ee fun e => mc l * mc l * (v l i (nn l - 1) * v l i (nn l - 1)) * dt e e ^ (dH + dH) -/ bring
def ff (r : ℕ) : F3 := fun a b c => pv dH (f0 r) (iv a b c)
lemma ff3 (r) : Is3 (ff r) := by unfold ff; simp only [pv_five]; /-> ⊢ Is3 fun a b c => ∑ u ∈ range d5, ∑ n ∈ range (cn u), f0 r (r6 u n) * (m5 u a b c * dt c c ^ n) -/ exact Is3.five Is3.X Is3.Y _ _
lemma pv_fw (r x y e) : v3 (ff r) x y e = pv dH (fw 0 r) (iv (x + y) (x - y) e) ∧ v4 (ff r) x y e = pv dH (fw 1 r) (iv (y - x) (y + x) e) ∧ v5 (ff r) x y e = pv dH (fw 2 r) (iv (y - x) (y + x) e) := by
  have h (c x y) : pv dH (fq c) (iv e (x + y) (x - y)) = pv dH (fp c) (iv e x y) := (pv_Had hH (fp c) (1 / 2) ..).trans (congrArg _ (cg3 _ rfl (by module) (by module)))
  have a : (3 * r + 1) / 3 = r ∧ (3 * r + 2) / 3 = r := by omega
  unfold fw fwt fv; simp [pv_sub, pv_mul, pcy hH, p02 hH, h]; unfold fp; simp [a, pcy hH, p02 hH, p01 hH, v3, v4, v5, ff]; /-> ⊢ 2 * pv dH (f0 r) (iv x y e) + -pv dH (f0 r) (iv x e y) = 2 * pv dH (f0 r) (iv x y e) - pv dH (f0 r) (iv x e y) -/ ring
def ll (s r : ℕ) : Pl := ⟨fun k => ∑ j ∈ range (dH + 1), lc s r j * dt k k ^ j, by fun_prop⟩
lemma ps3 : PS (fun S T U => K 3 S U T + K 4 T S U / 2 - K 5 U S T - K 5 T S U / 2 + 2 * K 6 S U T)
    (fun k => Ee (fun e => K 4 (e - k) (e + k) 0) / 4 + 3 * Ee (fun e => K 5 (e - k) (e + k) 0) / 4
    + 2 * ∑ r ∈ range dR, ∑ n ∈ range (dH + 1), lc 1 r n * Ee (fun e => pv dH (fw 1 r) (iv 0 (k + k) e) * dt e e ^ n) + ∑ r ∈ range dR, (ll 0 r k * ll 0 r k - ll 1 r k * ll 1 r k))
    (2 * ∑ r ∈ range dR, ∑ i ∈ range (dH + 1), ∑ j ∈ range (dH + 1), ovl (lc 1 r i * lc 1 r j) (i + j)) := by
  choose t ht using ff3
  --> t : ℕ → Tri;  ht : ∀ (r : ℕ), (t r).f = ff r
  have k4 : KG 4 fun x y u v => ∑ r ∈ range dR, ker (v4 (ff r)) (v4 (ff r)) x y u v := fun _ _ _ _ h => by simp only [K0_T 1 _ _ _ (by omega), ker, pv_fw, h]
  have k5 : KG 5 fun x y u v => ∑ r ∈ range dR, ker (v5 (ff r)) (v5 (ff r)) x y u v := fun _ _ _ _ h => by simp only [K0_T 2 _ _ _ (by omega), ker, pv_fw, h]
  refine (Pos.sum (range dR) fun r => .T (t r) (ll 0 r) (ll 1 r)).ps (fun x y u => ?_) (fun k => ?_) ?_
  --> x y u : Space  ⊢ (long)
  · simp only [Finset.sum_apply, ht, ← k4.B, ← k5.B, ← k5.C, sum_sub_distrib, sum_add_distrib, sum_div, ← mul_sum]
    refine congrArg₂ (· + _ - _ - _ + 2 * ·) ?_ ?_
    --> ⊢ ∑ x_1 ∈ range dR, ker (v3 (ff x_1)) (v3 (ff x_1)) x y u (x + y - u) = K 3 (x + y) (u - y) (x - u)
    · simp only [K_eq, K0_T 0 _ _ _ (by omega), ker, pv_fw]; /-> ⊢ (∑ x_1 ∈ range dR, Ee fun e => pv dH (fw 0 x_1) (iv (x + y) (x - y) e) * pv dH (fw 0 x_1) (iv (u + (x + y - u)) (u - (x + y - u)) e)) = ∑ r ∈ range dR, Ee fun e => pv dH (fw 0 r) (iv (x + y) (u - y + (x - u)) e) * pv dH (fw 0 r) (iv (x + y) (u - y - (x - u)) e) -/ abel_nf
    --> ⊢ ∑ i ∈ range dR, ff i y (x + y - u) u * ((ll 0 i).f x - (ll 1 i).f x) = K 6 (x + y) (u - y) (x - u)
    rw [K_eq, show K0 6 = fun m => Sw (fun m => Sw (fun m => hn dH (s12 m)) (-1) 0 (s01 m)) (-1 / 2) (1 / 2) (s02 m) from rfl,
      p02 le_rfl, pv_Sw le_rfl, p01 le_rfl, pv_Sw le_rfl, p12 le_rfl, cg3 iv (y := x + y - u - u) (z := y) rfl (by module) (by module), pv_hn]
    --> ⊢ … = ∑ r ∈ range dR, pv dH (fw 0 r) (iv (x + y) (x + y - u - u) y) * ∑ j ∈ range (dH + 1), (lc 0 r j - lc 1 r j) * dt (x + y - y) (x + y - y) ^ j
    refine sum_congr rfl fun r _ => congrArg₂ _ ((pv_fw ..).1.trans (by rw [sub_add_cancel])) (by simp [ll, sub_mul])
  --> k : Space
  --> ⊢ (∑ i ∈ range dR, fun k => ((Ee fun e => ker (v4 (t i).f) (v4 (t i).f) k e k e) / 4 + (3 * Ee fun e => ker (v5 (t i).f) (v5 (t i).f) k e k e) / 4 + 2 * Ee fun e => v4 (t i).f k k e * (ll 1 i).f e) + ((ll 0 i).f k * (ll 0 i).f k - (ll 1 i).f k * (ll 1 i).f k)) k = …
  · have t5 (r) := tg_ker (f := v5 (ff r)) ⟨(t r).sw, by rw [Tri.f_sw, ht]; rfl⟩ (.const k) .id'
    --> t5 : ∀ (r : ℕ), TG fun e => ker (v5 (ff r)) (v5 (ff r)) k e k e
    have t4 (r) := tg_ker (f := v4 (ff r)) ⟨(t r).lin (t r).sw 2 (-1), by rw [Tri.f_lin, Tri.f_sw, ht]; rfl⟩ (.const k) .id'
    --> t4 : ∀ (r : ℕ), TG fun e => ker (v4 (ff r)) (v4 (ff r)) k e k e
    simp only [Finset.sum_apply, ht, ← k4.E, ← k5.E, Ee_sum t4, Ee_sum t5, sum_add_distrib, ← sum_div, ← mul_sum]
    refine congrArg (_ + 2 * · + _) (sum_congr rfl fun r _ => ?_)
    --> r : ℕ;  x✝ : r ∈ range dR  ⊢ (Ee fun e => v4 (ff r) k k e * (ll 1 r).f e) = …
    simp only [pv_fw, sub_self, ll, mul_sum, ← Ee_mul]
    --> ⊢ (Ee fun e => ∑ i ∈ range (dH + 1), pv dH (fw 1 r) (iv 0 (k + k) e) * (lc 1 r i * dt e e ^ i)) = ∑ x ∈ range (dH + 1), Ee fun x_1 => lc 1 r x * (pv dH (fw 1 r) (iv 0 (k + k) x_1) * dt x_1 x_1 ^ x)
    rw [Ee_sum fun _ => by simp only [pv, mo, Fin.prod_univ_six, iv, Matrix.cons_val]; fun_prop]; /-> ⊢ (∑ i ∈ range (dH + 1), Ee fun e => …) = … -/ bring
  --> ⊢ ∑ i ∈ range dR, 2 * ov (ll 1 i) (ll 1 i) = 2 * …
  simp only [← mul_sum _ _ (2 : ℝ), ov, ll, sum_mul_sum, ← Ee_ovl]; simp (disch := intros; fun_prop) only [Ee_sum]; /-> ⊢ (2 * ∑ x ∈ range dR, ∑ x_1 ∈ range (dH + 1), ∑ i ∈ range (dH + 1), Ee fun x_2 => lc 1 x x_1 * dt x_2 x_2 ^ x_1 * (lc 1 x i * dt x_2 x_2 ^ i)) = 2 * ∑ x ∈ range dR, ∑ x_1 ∈ range (dH + 1), ∑ x_2 ∈ range (dH + 1), Ee fun e => lc 1 x x_1 * lc 1 x x_2 * dt e e ^ (x_1 + x_2) -/ bring
lemma ps_tot : PS (fun S T U => pv dN tot (iv S T U)) (fun k => ∑ j ∈ range (dN + 1), hb j * dt k k ^ j) cst := by
  refine (fun {a b c x y z} (h : PS a b c) (_ : x = a) (_ : y = b) (_ : z = c) => (by subst_vars; exact h : PS x y z)) (ps0.add ps1 |>.add ps2 |>.add ps3) ?_ ?_ (by rw [cst]; /-> ⊢ ∑ l ∈ range (dN + 1), ovl (mc l * mc l * Xm 1 l (nn l - 1) (nn l - 1)) (dH + dH) + 2 * ∑ r ∈ range dR, ∑ i ∈ range (dH + 1), ∑ j ∈ range (dH + 1), ovl (lc 1 r i * lc 1 r j) (i + j) = 0 + ∑ l ∈ range (dN + 1), ovl (mc l * mc l * Xm 1 l (nn l - 1) (nn l - 1)) (dH + dH) + 0 + 2 * ∑ r ∈ range dR, ∑ i ∈ range (dH + 1), ∑ j ∈ range (dH + 1), ovl (lc 1 r i * lc 1 r j) (i + j) -/ ring)
  --> ⊢ (fun S T U => pv dN tot (iv S T U)) = (((fun S T U => K 0 S U T) + fun S T U => K 1 T S U) + fun S T U => -2 * K 2 U S T - K 2 T S U) + fun S T U => K 3 S U T + K 4 T S U / 2 - K 5 U S T - K 5 T S U / 2 + 2 * K 6 S U T
  · ext S T U; unfold tot; simp only [pv_add, pv_sub, pv_mul, pcy le_rfl, p12 le_rfl, p01 le_rfl, Pi.add_apply, K]; /-> S T U : Space  ⊢ (long) -/ ring
  ext k
  --> k : Space  ⊢ (long)
  have o (c A B) : pv dN (o1 c) (iv 0 A B) = pv dN (o0 c) (iv 0 (A + B) (A - B)) := (pv_Had le_rfl (o0 c) 1 ..).trans (by simp)
  have a := Ee_pv le_rfl (fun m => o1 0 m + o1 1 (s12 m)) k 0
  --> a : (Ee fun e => pv dN (fun m => o1 0 m + o1 1 (s12 m)) (iv 0 k e) * dt e e ^ 0) = ∑ j ∈ range (dN + 1), (∑ m ∈ range (sz dN), (o1 0 m + o1 1 (s12 m)) * mo6 m 0 j) * dt k k ^ j
  --> ⊢ (long)
  unfold o0 at o
  --> o : ∀ (c : ℕ) (A B : Space), pv dN (o1 c) (iv 0 A B) = pv dN (fun m => if c = 0 then K1 1 (s02 m) + 3 * K1 2 (s02 m) else 1 / 4 * (K1 4 (s02 m) + 3 * K1 5 (s02 m))) (iv 0 (A + B) (A - B))
  --> ⊢ (long)
  simp only [pv_add, p12 le_rfl, o, if_true, one_ne_zero, if_false, pv_mul, p02 le_rfl, pow_zero, mul_one] at a
  --> a : (Ee fun e => pv dN (K1 1) (iv (k - e) (k + e) 0) + 3 * pv dN (K1 2) (iv (k - e) (k + e) 0) + 1 / 4 * (pv dN (K1 4) (iv (e - k) (e + k) 0) + 3 * pv dN (K1 5) (iv (e - k) (e + k) 0))) = …
  --> ⊢ (long)
  simp (disch := simp only [pv, mo, Fin.prod_univ_six, iv, Matrix.cons_val]; fun_prop) only [Ee_add, Ee_mul] at a
  --> a : ((Ee fun x => pv dN (K1 1) (iv (k - x) (k + x) 0)) + 3 * Ee fun x => pv dN (K1 2) (iv (k - x) (k + x) 0)) + 1 / 4 * ((Ee fun x => pv dN (K1 4) (iv (x - k) (x + k) 0)) + 3 * Ee fun x => pv dN (K1 5) (iv (x - k) (x + k) 0)) = …
  --> ⊢ (long)
  have b : ∑ j ∈ range (dN + 1), hl j * dt k k ^ j = ∑ r ∈ range dR, (ll 0 r k * ll 0 r k - ll 1 r k * ll 1 r k) := by
    simp only [ll, sum_mul_sum, ← sum_sub_distrib]; simp only [hl, sum_mul, sum_comm (s := range (dN + 1))]
    --> ⊢ ∑ x ∈ range dR, ∑ x_1 ∈ range (dH + 1), ∑ y ∈ range (dH + 1), ∑ x_2 ∈ range (dN + 1), (if x_1 + y = x_2 then lc 0 x x_1 * lc 0 x y - lc 1 x x_1 * lc 1 x y else 0) * dt k k ^ x_2 = ∑ x ∈ range dR, ∑ x_1 ∈ range (dH + 1), ∑ x_2 ∈ range (dH + 1), (lc 0 x x_1 * dt k k ^ x_1 * (lc 0 x x_2 * dt k k ^ x_2) - lc 1 x x_1 * dt k k ^ x_1 * (lc 1 x x_2 * dt k k ^ x_2))
    refine sum_congr rfl fun r _ => sum_congr rfl fun i a => sum_congr rfl fun j b => ?_
    --> r : ℕ;  x✝ : r ∈ range dR;  i : ℕ;  a : i ∈ range (dH + 1);  j : ℕ;  b : j ∈ range (dH + 1)
    --> ⊢ ∑ x ∈ range (dN + 1), (if i + j = x then lc 0 r i * lc 0 r j - lc 1 r i * lc 1 r j else 0) * dt k k ^ x = lc 0 r i * dt k k ^ i * (lc 0 r j * dt k k ^ j) - lc 1 r i * dt k k ^ i * (lc 1 r j * dt k k ^ j)
    simp only [ite_mul, zero_mul, sum_ite_eq, mem_range, hN] at a b ⊢; rw [if_pos (by omega)]; /-> a : i < dH + 1;  b : j < dH + 1  ⊢ (lc 0 r i * lc 0 r j - lc 1 r i * lc 1 r j) * dt k k ^ (i + j) = … -/ ring
  simp only [hb, show mo6f = mo6 from rfl, add_mul, sum_add_distrib (s := range (dN + 1)), mul_add] at a ⊢
  --> a : … + ((1 / 4 * Ee …) + 1 / 4 * (3 * …)) = ∑ x ∈ range (dN + 1), (∑ x_1 ∈ range (sz dN), (o1 0 x_1 * mo6 x_1 0 x + o1 1 (s12 x_1) * mo6 x_1 0 x)) * dt k k ^ x
  --> ⊢ (long)
  simp only [← a, b, Pi.add_apply, Pi.zero_apply, K, Ee_pv hH, dt_two, mul_pow]
  refine (fun {a b c d l x y x' y' : ℝ} (_ : x = x') (_ : y = y') => (by subst_vars; ring : a + 3 * b + (1 / 4 * c + 1 / 4 * (3 * d)) + (x + y) + l = 0 + (a + x') + 3 * b + (c / 4 + 3 * d / 4 + y' + l))) ?_ ?_ <;>
  simp only [mul_sum, sum_mul, sum_comm (s := range (dN + 1))] <;> bring
lemma Zf_zc (l) (x y) : Zf l x y = ∑ c ∈ range (l / 2 + 1), zc l c * (⟪x, y⟫ ^ (l - 2 * c) * (‖x‖ ^ 2 * ‖y‖ ^ 2) ^ c) := by
  have z (l) : ∀ c, l < 2 * c → zc l c = 0 := by
    induction l using ind2 with
    --> ⊢ ∀ (c : ℕ), 0 < 2 * c → zc 0 c = 0
    | zero => intro c h; rw [zc]; simp; /-> c : ℕ;  h : 0 < 2 * c  ⊢ ¬c = 0 -/ omega
    --> a : ∀ (c : ℕ), l < 2 * c → zc l c = 0;  b : ∀ (c : ℕ), l - 1 < 2 * c → zc (l - 1) c = 0
    --> ⊢ ∀ (c : ℕ), l + 1 < 2 * c → zc (l + 1) c = 0
    | succ l a b => intro c h; rw [zc]; cases l; simp [a c (by omega)]; simp [a c (by omega)]; intro; right; /-> c : ℕ;  a : ∀ (c : ℕ), n✝ + 1 < 2 * c → zc (n✝ + 1) c = 0;  b : ∀ (c : ℕ), n✝ + 1 - 1 < 2 * c → zc (n✝ + 1 - 1) c = 0;  h : n✝ + 1 + 1 < 2 * c;  a✝ : ¬c = 0  ⊢ zc n✝ (c - 1) = 0 -/ exact b _ (by omega)
  suffices ∀ D, l / 2 < D → Zf l x y = ∑ c ∈ range D, zc l c * (⟪x, y⟫ ^ (l - 2 * c) * (‖x‖ ^ 2 * ‖y‖ ^ 2) ^ c) from this _ (by omega)
  --> ⊢ ∀ (D : ℕ), l / 2 < D → Zf l x y = ∑ c ∈ range D, zc l c * (⟪x, y⟫ ^ (l - 2 * c) * (‖x‖ ^ 2 * ‖y‖ ^ 2) ^ c)
  induction l using ind2 with
  --> ⊢ ∀ (D : ℕ), 0 / 2 < D → Zf 0 x y = ∑ c ∈ range D, zc 0 c * (⟪x, y⟫ ^ (0 - 2 * c) * (‖x‖ ^ 2 * ‖y‖ ^ 2) ^ c)
  | zero => intro D h; simp [zc.eq_1 0, Zf_zero]; /-> D : ℕ;  h : 0 / 2 < D  ⊢ ¬D = 0 -/ omega
  | succ l a b =>
    --> a : ∀ (D : ℕ), l / 2 < D → Zf l x y = ∑ c ∈ range D, zc l c * (⟪x, y⟫ ^ (l - 2 * c) * (‖x‖ ^ 2 * ‖y‖ ^ 2) ^ c)
    --> b : ∀ (D : ℕ), (l - 1) / 2 < D → Zf (l - 1) x y = ∑ c ∈ range D, zc (l - 1) c * (⟪x, y⟫ ^ (l - 1 - 2 * c) * (‖x‖ ^ 2 * ‖y‖ ^ 2) ^ c)
    --> ⊢ ∀ (D : ℕ), (l + 1) / 2 < D → Zf (l + 1) x y = ∑ c ∈ range D, zc (l + 1) c * (⟪x, y⟫ ^ (l + 1 - 2 * c) * (‖x‖ ^ 2 * ‖y‖ ^ 2) ^ c)
    rintro (_ | D) h; /-> h : (l + 1) / 2 < 0  ⊢ Zf (l + 1) x y = ∑ c ∈ range 0, zc (l + 1) c * (⟪x, y⟫ ^ (l + 1 - 2 * c) * (‖x‖ ^ 2 * ‖y‖ ^ 2) ^ c) -/ omega
    --> D : ℕ;  h : (l + 1) / 2 < D + 1
    --> ⊢ Zf (l + 1) x y = ∑ c ∈ range (D + 1), zc (l + 1) c * (⟪x, y⟫ ^ (l + 1 - 2 * c) * (‖x‖ ^ 2 * ‖y‖ ^ 2) ^ c)
    simp only [zc.eq_1 (l + 1), l.succ_ne_zero, if_false, sub_mul (_ * zc _ _), sum_sub_distrib]
    --> ⊢ Zf (l + 1) x y = ∑ x_1 ∈ range (D + 1), (2 * ↑(l + 1) - 1) * zc (l + 1 - 1) x_1 * (⟪x, y⟫ ^ (l + 1 - 2 * x_1) * (‖x‖ ^ 2 * ‖y‖ ^ 2) ^ x_1) - ∑ x_1 ∈ range (D + 1), (if x_1 = 0 then 0 else (↑(l + 1) - 1) ^ 2 * zc (l + 1 - 2) (x_1 - 1)) * (⟪x, y⟫ ^ (l + 1 - 2 * x_1) * (‖x‖ ^ 2 * ‖y‖ ^ 2) ^ x_1)
    rw [Zf_succ, a (D + 1) (by omega), mul_sum]; refine congrArg₂ _ (sum_congr rfl fun c _ => ?_) ?_
    --> c : ℕ;  x✝ : c ∈ range (D + 1)
    --> ⊢ (2 * ↑l + 1) * ⟪x, y⟫ * (zc l c * (⟪x, y⟫ ^ (l - 2 * c) * (‖x‖ ^ 2 * ‖y‖ ^ 2) ^ c)) = (2 * ↑(l + 1) - 1) * zc (l + 1 - 1) c * (⟪x, y⟫ ^ (l + 1 - 2 * c) * (‖x‖ ^ 2 * ‖y‖ ^ 2) ^ c)
    · by_cases h : l < 2 * c; /-> h : l < 2 * c -/ simp [z l c h]
      --> h : ¬l < 2 * c
      rw [show l + 1 - 2 * c = l - 2 * c + 1 by omega, Nat.add_sub_cancel]; push_cast; /-> ⊢ … = (2 * (↑l + 1) - 1) * zc l c * (⟪x, y⟫ ^ (l - 2 * c + 1) * (‖x‖ ^ 2 * ‖y‖ ^ 2) ^ c) -/ ring
    --> ⊢ ↑l ^ 2 * ‖x‖ ^ 2 * ‖y‖ ^ 2 * Zf (l - 1) x y = …
    obtain _ | l := l; simp
    --> a : ∀ (D : ℕ), (l + 1) / 2 < D → Zf (l + 1) x y = ∑ c ∈ range D, zc (l + 1) c * (⟪x, y⟫ ^ (l + 1 - 2 * c) * (‖x‖ ^ 2 * ‖y‖ ^ 2) ^ c)
    --> b : ∀ (D : ℕ), (l + 1 - 1) / 2 < D → Zf (l + 1 - 1) x y = ∑ c ∈ range D, zc (l + 1 - 1) c * (⟪x, y⟫ ^ (l + 1 - 1 - 2 * c) * (‖x‖ ^ 2 * ‖y‖ ^ 2) ^ c)
    --> h : (l + 1 + 1) / 2 < D + 1
    --> ⊢ ↑(l + 1) ^ 2 * ‖x‖ ^ 2 * ‖y‖ ^ 2 * Zf (l + 1 - 1) x y = ∑ x_1 ∈ range (D + 1), (if x_1 = 0 then 0 else (↑(l + 1 + 1) - 1) ^ 2 * zc (l + 1 + 1 - 2) (x_1 - 1)) * (⟪x, y⟫ ^ (l + 1 + 1 - 2 * x_1) * (‖x‖ ^ 2 * ‖y‖ ^ 2) ^ x_1)
    rw [b D (by omega), sum_range_succ']; simp [mul_sum, mul_add 2]; /-> ⊢ ∑ i ∈ range D, (↑l + 1) ^ 2 * ‖x‖ ^ 2 * ‖y‖ ^ 2 * (zc l i * (⟪x, y⟫ ^ (l - 2 * i) * (‖x‖ ^ 2 * ‖y‖ ^ 2) ^ i)) = ∑ x_1 ∈ range D, (↑l + 1) ^ 2 * zc l x_1 * (⟪x, y⟫ ^ (l - 2 * x_1) * (‖x‖ ^ 2 * ‖y‖ ^ 2) ^ (x_1 + 1)) -/ bring
lemma pv_Wk (P x y) : pv dN Wk (iv P (x + x) (y + y)) = ∑ l ∈ range (dN + 1), trr (kk l) (fun n p => ∑ j ∈ range (dN + 1), Th l j n p * (dt P P / 2) ^ j)
    fun n p => (‖al • x‖ ^ 2) ^ n * (‖al • y‖ ^ 2) ^ p * Zf l (al • x) (al • y) := by
  have d (x y) : dt (x + x) (y + y) = 2 * ⟪al • x, al • y⟫ := by
    simp only [dt, inner_add_left, inner_add_right, real_inner_smul_left, real_inner_smul_right]; /-> ⊢ be * (⟪x, y⟫ + ⟪x, y⟫ + (⟪x, y⟫ + ⟪x, y⟫)) = 2 * (al * (al * ⟪x, y⟫)) -/ linear_combination -2 * ⟪x, y⟫ * al_sq
  simp only [pv, Wk, trr, sum_mul, sum_comm (s := range (sz dN))]
  refine sum_congr rfl fun l _ => sum_congr rfl fun n _ => sum_congr rfl fun p _ => sum_subset_zero_on_sdiff (by simp) (fun j h => by simp at h; rw [Th, if_neg (by omega)]; simp) fun j a => ?_
  --> l : ℕ;  x✝² : l ∈ range (dN + 1);  n : ℕ;  x✝¹ : n ∈ range (kk l);  p : ℕ;  x✝ : p ∈ range (kk l)
  --> j : ℕ;  a : j ∈ range (dN + 1 - (n + p + l))
  --> ⊢ ∑ y_1 ∈ range (l / 2 + 1), ∑ x_1 ∈ range (sz dN), (if rk j (n + y_1) (p + y_1) 0 0 (l - 2 * y_1) = x_1 then Th l j n p * zc l y_1 / 2 ^ (j + n + p + l) else 0) * mo (iv P (x + x) (y + y)) (E x_1) = Th l j n p * (dt P P / 2) ^ j * (… * Zf l (al • x) (al • y))
  simp only [Zf_zc, mul_sum]; refine sum_congr rfl fun c b => ?_
  --> c : ℕ;  b : c ∈ range (l / 2 + 1)
  --> ⊢ ∑ x_1 ∈ range (sz dN), (if rk j (n + c) (p + c) 0 0 (l - 2 * c) = x_1 then Th l j n p * zc l c / 2 ^ (j + n + p + l) else 0) * mo (iv P (x + x) (y + y)) (E x_1) = Th l j n p * (dt P P / 2) ^ j * (… * (zc l c * (⟪al • x, al • y⟫ ^ (l - 2 * c) * (‖al • x‖ ^ 2 * ‖al • y‖ ^ 2) ^ c)))
  rw [mem_range] at a b
  --> a : j < dN + 1 - (n + p + l);  b : c < l / 2 + 1
  obtain ⟨r, e⟩ := ER (e := ![j, n + c, p + c, 0, 0, l - 2 * c]) le_rfl (by simp [Fin.sum_univ_six]; /-> ⊢ j + (n + c) + (p + c) + (l - 2 * c) ≤ dN -/ omega)
  --> r : R ![j, n + c, p + c, 0, 0, l - 2 * c] < sz dN
  --> e : E (R ![j, n + c, p + c, 0, 0, l - 2 * c]) = ![j, n + c, p + c, 0, 0, l - 2 * c]
  simp only [R, Matrix.cons_val] at r e
  --> r : rk j (n + c) (p + c) 0 0 (l - 2 * c) < sz dN
  --> e : E (rk j (n + c) (p + c) 0 0 (l - 2 * c)) = ![j, n + c, p + c, 0, 0, l - 2 * c]
  simp only [ite_mul, zero_mul, sum_ite_eq, mem_range, r, if_true, e, mo, Fin.prod_univ_six, iv, Matrix.cons_val, d, real_inner_self_eq_norm_sq]
  --> ⊢ … * (dt P P ^ j * (2 * ‖al • x‖ ^ 2) ^ (n + c) * (2 * ‖al • y‖ ^ 2) ^ (p + c) * dt P (x + x) ^ 0 * dt P (y + y) ^ 0 * (2 * ⟪al • x, al • y⟫) ^ (l - 2 * c)) = …
  obtain ⟨l, rfl⟩ := Nat.exists_eq_add_of_le (by omega : 2 * c ≤ l)
  --> x✝² : 2 * c + l ∈ range (dN + 1);  x✝¹ : n ∈ range (kk (2 * c + l));  x✝ : p ∈ range (kk (2 * c + l))
  --> a : j < dN + 1 - (n + p + (2 * c + l));  b : c < (2 * c + l) / 2 + 1
  --> r : rk j (n + c) (p + c) 0 0 (2 * c + l - 2 * c) < sz dN
  --> e : E (rk j (n + c) (p + c) 0 0 (2 * c + l - 2 * c)) = ![j, n + c, p + c, 0, 0, 2 * c + l - 2 * c]
  --> ⊢ Th (2 * c + l) j n p * zc (2 * c + l) c / 2 ^ (j + n + p + (2 * c + l)) * (… * (2 * ⟪al • x, al • y⟫) ^ (2 * c + l - 2 * c)) = Th (2 * c + l) j n p * (dt P P / 2) ^ j * (… * (zc (2 * c + l) c * (⟪al • x, al • y⟫ ^ (2 * c + l - 2 * c) * (‖al • x‖ ^ 2 * ‖al • y‖ ^ 2) ^ c)))
  rw [Nat.add_sub_cancel_left, div_pow]; field_simp; /-> ⊢ … * dt P P ^ j * (2 * ‖al • x‖ ^ 2) ^ (n + c) * (2 * ‖al • y‖ ^ 2) ^ (p + c) * (2 * ⟪al • x, al • y⟫) ^ l * 2 ^ j = Th (2 * c + l) j n p * zc (2 * c + l) c * 2 ^ (j + n + p + (2 * c + l)) * dt P P ^ j * (‖al • x‖ ^ 2) ^ n * (‖al • y‖ ^ 2) ^ p * ⟪al • x, al • y⟫ ^ l * (‖al • x‖ ^ 2 * ‖al • y‖ ^ 2) ^ c -/ ring
lemma dt_le (k) {y} (h : 0 ≤ y) : (dt k k ≤ y ↔ ‖k‖ ≤ √y / (2 * π * 2.95)) ∧ (y ≤ dt k k ↔ √y / (2 * π * 2.95) ≤ ‖k‖) := by
  rw [le_div_iff₀' (by positivity), div_le_iff₀' (by positivity), sqrt_le_left (by positivity), le_sqrt (by positivity) h, mul_pow, dt_self]; /-> ⊢ (be * ‖k‖ ^ 2 ≤ y ↔ (2 * π * 2.95) ^ 2 * ‖k‖ ^ 2 ≤ y) ∧ (y ≤ be * ‖k‖ ^ 2 ↔ y ≤ (2 * π * 2.95) ^ 2 * ‖k‖ ^ 2) -/ exact ⟨.rfl, .rfl⟩
lemma one_body : ∃ t, Pau t pau ∧ ∀ k, (∑ j ∈ range (dN + 1), hb j * dt k k ^ j) * ga be k ≤ dt k k / 2.95 ^ 2 - chem + t k := by
  have t0 (c) : 0 ≤ tc c := le_max_left ..
  have g0 (c) : 0 ≤ g1 c := by unfold g1; /-> ⊢ 0 ≤ 12 * (↑c / ↑g1n) ^ 2 + 138 * (↑c / ↑g1n) ^ 16 -/ positivity
  let r (c) := √(g1 c) / (2 * π * 2.95)
  have p := Pau.sum (range g1n) fun c => .ind ((isCompact_closedBall 0 (r (c + 1))).diff (Metric.isOpen_ball (x := 0) (ε := r c))) (t0 c)
  --> p : Pau (fun k => ∑ i ∈ range g1n, (Metric.closedBall 0 (r (i + 1)) \ Metric.ball 0 (r i)).indicator (fun x => tc i) k) (∑ i ∈ range g1n, tc i * (2 * volume.real (Metric.closedBall 0 (r (i + 1)) \ Metric.ball 0 (r i))))
  refine ⟨_, (congrArg _ (sum_congr rfl fun c _ => ?_)).mp p, fun k => ?_⟩
  --> c : ℕ;  x✝ : c ∈ range g1n
  --> ⊢ tc c * (2 * volume.real (Metric.closedBall 0 (r (c + 1)) \ Metric.ball 0 (r c))) = tc c * (2 * (vb (c + 1) - vb c))
  · rw [measureReal_diff (Metric.ball_subset_closedBall.trans (Metric.closedBall_subset_closedBall (by simp only [r, g1]; gcongr <;> simp))) measurableSet_ball measure_closedBall_lt_top.ne,
      ← Measure.addHaar_real_closedBall_eq_addHaar_real_ball, vol_ball (by positivity), vol_ball (by positivity)]; /-> ⊢ tc c * (2 * (4 * π / 3 * r (c + 1) ^ 3 - 4 * π / 3 * r c ^ 3)) = tc c * (2 * (vb (c + 1) - vb c)) -/ rfl
  --> k : Space
  --> ⊢ … ≤ dt k k / 2.95 ^ 2 - chem + ∑ i ∈ range g1n, (Metric.closedBall 0 (r (i + 1)) \ Metric.ball 0 (r i)).indicator (fun x => tc i) k
  have n (c) (_ : c ∈ range g1n) := Set.indicator_nonneg (s := Metric.closedBall 0 (r (c + 1)) \ Metric.ball 0 (r c)) (fun _ _ => t0 c) k
  --> n : ∀ c ∈ range g1n, 0 ≤ (Metric.closedBall 0 (r (c + 1)) \ Metric.ball 0 (r c)).indicator (fun x => tc c) k
  rw [mul_comm, ga, neg_mul, ← dt_self]
  --> ⊢ rexp (-dt k k) * ∑ j ∈ range (dN + 1), hb j * dt k k ^ j ≤ …
  obtain h | ⟨c, l, a, b⟩ := cell g1 (le_trans (by simp [g1]) (dt_nn k)) g1n
  --> h : g1 g1n ≤ dt k k
  · grw [exp_tail (sub_nonneg.2 fc_ty.1) h fc_ty.2, ← sum_nonneg n, h, add_zero]
  --> c : ℕ;  l : c < g1n;  a : g1 c ≤ dt k k;  b : dt k k < g1 (c + 1)
  grw [← single_le_sum n (mem_range.2 l), Set.indicator_of_mem (by simpa using ⟨(dt_le k (g0 _)).1.1 b.le, (dt_le k (g0 _)).2.1 a⟩)]
  --> ⊢ rexp (-dt k k) * ∑ j ∈ range (dN + 1), hb j * dt k k ^ j ≤ dt k k / 2.95 ^ 2 - chem + tc c
  exact (poly_cell a b.le rfl).trans ((sub_le_iff_le_add'.1 (le_max_right .. : _ ≤ tc c)).trans (by change _ + tc c ≤ _; /-> ⊢ g1 c / 2.95 ^ 2 - chem + tc c ≤ dt k k / 2.95 ^ 2 - chem + tc c -/ grw [a]))
theorem low_main {e : ℝ} (h : e < lowE) : Claim e := by
  obtain ⟨c1, c2, c3, c4, c5, c6⟩ := fc_C
  --> c1 : 0 < ∑ a ∈ range dC, ∑ b ∈ range dC, Cd a b;  c2 : Numerics.psd dC fun i j => Cm i j;  c3 : 0 < dC
  --> c4 : 0 ≤ Cm 0 0;  c5 : twd 0 0 ≤ 0.45;  c6 : ∀ i < dC, ∀ j < dC, 0 ≤ Cm i j ∨ 0.671 ≤ twd i j
  have c1 : trr dC Cm (fun _ _ => 1) = 1 := by simp only [trr, Cm, mul_one, ← sum_div, div_self c1.ne']
  --> c1 : (trr dC Cm fun x x_1 => 1) = 1
  obtain ⟨U, mU, hU, hM⟩ := mkU (φ := ph dC Cm aw) g2d uc g2n wt (by simp [g2d]) (fun _ _ _ => by unfold g2d; gcongr) fc_uc.1 fc_uc.2.2
    (fun c _ x a b => ph_cell dC Cm aw (by unfold g2d; positivity) a b) fun x a => ph_tail dC Cm aw c3 c4 c5 c6 (fc_uc.2.1.trans a)
  --> U : ℝ → ℝ;  mU : Measurable U
  --> hU : ∀ (x : ℝ), 0 < x → 0 ≤ ph dC Cm aw x / x ∧ 1 ≤ ph dC Cm aw x / x * U x
  --> hM : ∀ (j : ℕ), ∃ c, HI (fun x => ‖x‖ ^ j * (ga 1 x * U ‖x‖)) c ∧ ∀ (i : ℕ), j = 2 * i → c = 2 * π * (∑ c ∈ range g2n, (Ig 1 (g2d c ^ 2) (i + 1) - Ig 1 (g2d (c + 1) ^ 2) (i + 1)) / uc c + Ig 0.7 (g2d g2n ^ 2) (i + 1) / wt)
  have hv (r) (h : r ≠ 0) : 0 ≤ vs (ml dC Cm aw) r ∧ 1 ≤ vs (ml dC Cm aw) r * U ‖gm • r‖ := vs_ph aw c1 h ▸ hU _ (by simp [h, gm_pos.ne'])
  obtain ⟨G, p, hG⟩ := ps_tot
  --> G : F4;  p : Pos G (fun k => ∑ j ∈ range (dN + 1), hb j * dt k k ^ j) cst
  --> hG : ∀ (x y u v : Space), x + y = u + v → G x y u v = (fun S T U => pv dN tot (iv S T U)) (x + y) (x - u) (x - v)
  obtain ⟨t, q, ht⟩ := one_body
  --> t : Space → ℝ;  q : Pau t pau
  --> ht : ∀ (k : Space), (∑ j ∈ range (dN + 1), hb j * dt k k ^ j) * ga be k ≤ dt k k / 2.95 ^ 2 - chem + t k
  refine lower p.sym (Sm.sum (range (sz dN)) res fun m => sm_mono (E m)) q (fun P b c i => ?_) (ml_int dC Cm aw).1 (ml_nn _ _ _ c2) (ml_lim _ c1) (vs_ml_int _ c1).1
    (fun r h => (hv r h).1) ht ?_ fc_low.2
  swap
  --> ⊢ 2 * e < chem - ∑ i ∈ range (sz dN), |res i| * ((2 * 12 ^ ∑ i_1, E i i_1) * √(kf (2 * ∑ i_1, E i i_1))) - (cst + pau) * 6.448 ^ 3 - ((∫ (k : Space), ml dC Cm aw k) + (∫ (x : Space), vs (ml dC Cm aw) x) / 6.448 ^ 3)
  · simp only [(ml_int ..).2, (vs_ml_int _ c1).2, ← deg_eq]; /-> ⊢ 2 * e < chem - ∑ x ∈ range (sz dN), |res x| * (2 * 12 ^ deg x * √(kf (2 * deg x))) - (cst + pau) * 6.448 ^ 3 - ((trr dC Cm fun i j => 2 / √π / cw aw i j) + (trr dC Cm fun i j => π * cw aw i j ^ 2) / 6.448 ^ 3) -/ exact (lt_div_iff₀' two_pos).1 h
  --> P : Space;  b : Space → ℂ;  c : Cc b;  i : Integrable (fun r => vs (ml dC Cm aw) r * ‖b r‖ ^ 2) volume
  --> ⊢ ∫ (k : Space × Space), tauI b (atP (sym G + -1 • fun x y u v => ∑ i ∈ range (sz dN), res i * ∏ i_1, stu x y u v i_1 ^ E i i_1) P) k ≤ ∫ (r : Space), vs (ml dC Cm aw) r * ‖b r‖ ^ 2
  refine le_of_eq_of_le ?_ ((tau_le c (dN + 1) kk Vm (fun l n p => (∑ j ∈ range (dN + 1), Th l j n p * (dt P P / 2) ^ j) * rexp (-(dt P P / 2))) fun l a G p s => ?_).trans
    (bessel c (M := Mo) mU hM hv i _ _ _ fun l a => (fc_V l a).2))
  --> ⊢ … = ∫ (k : Space × Space), tauI b (fun x y => ∑ l ∈ range (dN + 1), trr (kk l) (fun n p => (∑ j ∈ range (dN + 1), Th l j n p * (dt P P / 2) ^ j) * rexp (-(dt P P / 2))) fun n n' => (‖al • x‖ ^ 2) ^ n * (‖al • y‖ ^ 2) ^ n' * Zf l (al • x) (al • y)) k
  · ic k; refine congrArg (· * _) ?_
    --> k : Space × Space  ⊢ atP … P k.1 k.2 = … k.1 k.2
    obtain ⟨x, y⟩ := k
    --> x y : Space  ⊢ atP … P (x, y).1 (x, y).2 = … (x, y).1 (x, y).2
    simp only [trr_mul, ← sum_mul, ← pv_Wk, atP, cm_eq, Pi.add_apply, Pi.smul_apply, sym, stu]
    rw [mul_comm]; refine congrArg₂ _ ?_ (by rw [ga, dt_self]; /-> ⊢ rexp (-(be / 2) * ‖P‖ ^ 2) = rexp (-(be * ‖P‖ ^ 2 / 2)) -/ bring)
    have w : pv dN Wk (iv P (x + x) (y + y)) = pv dN (fun m => K1 7 (s12 m)) (iv P (x - y) (x + y)) := by
      rw [p12 le_rfl, ← K, K_eq]; /-> ⊢ pv dN Wk (iv P (x + x) (y + y)) = pv dN (K0 7) (iv P (x + y + (x - y)) (x + y - (x - y))) -/ exact congrArg _ (cg3 _ rfl (by abel) (by abel))
    have g (s t : ℝ) {a b c d} (h : a + b = c + d) (_ : a + b = P) (_ : a - c = s • (x - y)) (_ : a - d = t • (x + y)) : G a b c d = pv dN tot (iv P (s • (x - y)) (t • (x + y))) := by
      rw [hG _ _ _ _ h]; /-> ⊢ (fun S T U => pv dN tot (iv S T U)) (a + b) (a - c) (a - d) = pv dN tot (iv P (s • (x - y)) (t • (x + y))) -/ exact congrArg _ (cg3 _ ‹_› ‹_› ‹_›)
    rw [w, cg3 iv (a := lv ..) (x := P) (y := x - y) (z := x + y), g 1 1, g (-1) (-1), g (-1) 1, g 1 (-1)]
    --> ⊢ (pv dN tot (iv P (1 • (x - y)) (1 • (x + y))) + pv dN tot (iv P (-1 • (x - y)) (-1 • (x + y))) + pv dN tot (iv P (-1 • (x - y)) (1 • (x + y))) + pv dN tot (iv P (1 • (x - y)) (-1 • (x + y)))) / 4 + -1 • ∑ i ∈ range (sz dN), res i * ∏ i_1, iv P (x - y) (x + y) i_1 ^ E i i_1 = pv dN (fun m => K1 7 (s12 m)) (iv P (x - y) (x + y))
    · simp only [pv, smul_eq_mul, mul_sum, ← sum_add_distrib, sum_div]; refine sum_congr rfl fun m _ => ?_
      --> m : ℕ;  x✝ : m ∈ range (sz dN)
      --> ⊢ (tot m * mo (iv P (1 • (x - y)) (1 • (x + y))) (E m) + tot m * mo … (E m) + tot m * mo (iv P (-1 • (x - y)) (1 • (x + y))) (E m) + tot m * mo (iv P (1 • (x - y)) (-1 • (x + y))) (E m)) / 4 + -1 * (res m * ∏ i, iv P (x - y) (x + y) i ^ E m i) = K1 7 (s12 m) * mo (iv P (x - y) (x + y)) (E m)
      simp only [res, mo, iv, Fin.prod_univ_six, Matrix.cons_val, dt, real_inner_smul_left, real_inner_smul_right, E, Fin.coe_ofNat_eq_mod, Nat.reduceMod, neg_one_mul, neg_neg]
      obtain h | h := neg_one_pow_eq_or ℝ (ex m 5) <;> simp only [mul_neg, neg_pow (_ * _), pow_add, h] <;> ring
    --> ⊢ 2⁻¹ • P - y + (2⁻¹ • P + y) = 2⁻¹ • P - x + (2⁻¹ • P + x)
    all_goals (try unfold lv); module
  --> p✝ : Pos G✝ (fun k => ∑ j ∈ range (dN + 1), hb j * dt k k ^ j) cst
  --> hG : ∀ (x y u v : Space), x + y = u + v → G✝ x y u v = (fun S T U => pv dN tot (iv S T U)) (x + y) (x - u) (x - v)
  --> l : ℕ;  a : l < dN + 1;  G : ℕ → ℕ → ℝ;  p : psd (kk l) G;  s : ∀ (i j : ℕ), G i j = G j i
  --> ⊢ trr (kk l) (fun i j => trr (kk l) (fun n p => (∑ j ∈ range (dN + 1), Th l j n p * (dt P P / 2) ^ j) * rexp (-(dt P P / 2))) fun n n' => gz be ^ 2 * lag l n i * lag l n' j) G ≤ trr (kk l) (Vm l) G
  refine le_of_eq_of_le ?_ (mat_cells (T := Tx l) g3d (le_trans (by simp [g3d]) (div_nonneg (dt_nn P) two_pos.le)) p s (fc_V l a).1 (fc_T2 l a) (fc_T1 l a))
  --> ⊢ … = rexp (-(dt P P / 2)) * ∑ d ∈ range (dN + 1), trr (kk l) (Tx l d) G * (dt P P / 2) ^ d
  have e (n) : ∀ m, lg l n m = lag l n m := by
    induction n with | zero => intro m; rw [lg, lag]; rfl | succ n i => intro m; rw [lg, lag]; /-> i : ∀ (m : ℕ), lg l n m = lag l n m;  m : ℕ  ⊢ (if n + 1 = 0 then if m = 0 then 1 else 0 else ((4 * ↑m + 2 * ↑l + 3) * lg l (n + 1 - 1) m - if m = 0 then 0 else lg l (n + 1 - 1) (m - 1)) - 2 * (↑m + 1) * (2 * ↑m + 2 * ↑l + 3) * lg l (n + 1 - 1) (m + 1)) = ((4 * ↑m + 2 * ↑l + 3) * lag l n m - if m = 0 then 0 else lag l n (m - 1)) - 2 * (↑m + 1) * (2 * ↑m + 2 * ↑l + 3) * lag l n (m + 1) -/ simp [i]
  simp only [← trr_mul, ← trr_sum, mul_comm (rexp _)]; congr 1; ext i j
  --> i j : ℕ
  --> ⊢ (trr (kk l) … …) = (∑ d ∈ range (dN + 1), Tx l d i j * (dt P P / 2) ^ d) * rexp (-(dt P P / 2))
  simp only [trr_mul, trr_sum, Tx, lgt, e]; /-> ⊢ (∑ x ∈ range (dN + 1), (trr (kk l) (Th l x) …) * (dt P P / 2) ^ x) * rexp (-(dt P P / 2)) = (∑ x ∈ range (dN + 1), (∑ x_1 ∈ range (kk l), ∑ x_2 ∈ range (kk l), Th l x x_1 x_2 * (gZ ^ 2 * lag l x_1 i * lag l x_2 j)) * (dt P P / 2) ^ x) * rexp (-(dt P P / 2)) -/ rfl

end J
end
end LowF
section Tor
open MeasureTheory Real Finset Filter Topology ComplexConjugate FourierTransform SchwartzMap RealInnerProductSpace noncomputable section namespace J
instance (priority := high) msc : MeasureSpace UnitAddCircle := ⟨AddCircle.haarAddCircle⟩
instance msc1 : Measure.IsAddHaarMeasure (volume : Measure UnitAddCircle) := inferInstanceAs (Measure.IsAddHaarMeasure AddCircle.haarAddCircle)
instance msc2 : IsProbabilityMeasure (volume : Measure UnitAddCircle) := inferInstanceAs (IsProbabilityMeasure AddCircle.haarAddCircle)
abbrev TT := UnitAddTorus (Fin 3)
abbrev ZZ := Fin 3 → ℤ
instance msc3 : Measure.IsAddHaarMeasure (volume : Measure TT) := Measure.pi.isAddHaarMeasure _
instance msc4 {M} : Measure.IsAddHaarMeasure (volume : Measure (Fin M → TT)) := Measure.pi.isAddHaarMeasure _
instance msc5 : Measure.IsAddHaarMeasure (volume : Measure (TT × TT)) := Measure.prod.instIsAddHaarMeasure _ _
instance msc8 : MeasurableAdd (TT × TT) := ⟨fun _ => Continuous.measurable (by fun_prop), fun _ => Continuous.measurable (by fun_prop)⟩
instance msc6 : Measure.IsNegInvariant (volume : Measure TT) := Measure.IsAddHaarMeasure.isNegInvariant_of_regular _
instance msc7 {M} : Measure.IsNegInvariant (volume : Measure (Fin M → TT)) := Measure.pi.isNegInvariant _
section
variable {α β G : Type} [TopologicalSpace α] [CompactSpace α] [MeasurableSpace α] [OpensMeasurableSpace α] {μ : Measure α} [IsFiniteMeasure μ] [NormedAddCommGroup G] [NormedSpace ℝ G] {f g : α → G}
lemma ci (h : Continuous f := by fun_prop) : Integrable f μ := h.integrable_of_hasCompactSupport (.of_compactSpace _)
lemma I_add (a : Continuous f) (b : Continuous g) : ∫ x, f x + g x ∂μ = ∫ x, f x ∂μ + ∫ x, g x ∂μ := integral_add (ci a) (ci b)
lemma I_sub (a : Continuous f) (b : Continuous g) : ∫ x, f x - g x ∂μ = ∫ x, f x ∂μ - ∫ x, g x ∂μ := integral_sub (ci a) (ci b)
lemma I_sum {ι} {s : Finset ι} {f : ι → α → G} (a : ∀ i, Continuous (f i)) : ∫ x, ∑ i ∈ s, f i x ∂μ = ∑ i ∈ s, ∫ x, f i x ∂μ := integral_finsetSum _ fun i _ => ci (a i)
lemma I_le {f g : α → ℝ} (h : ∀ x, f x ≤ g x) (a : Continuous f := by fun_prop) (b : Continuous g := by fun_prop) : ∫ x, f x ∂μ ≤ ∫ x, g x ∂μ := integral_mono (ci a) (ci b) h
variable [TopologicalSpace β] [SecondCountableTopology β] [SecondCountableTopology α]
@[fun_prop] lemma I_cont [LocallyCompactSpace β] {f : β → α → G} (h : Continuous fun p : β × α => f p.1 p.2) : Continuous fun y => ∫ x, f y x ∂μ := by
  simpa using continuous_parametric_integral_of_continuous (μ := μ) h isCompact_univ
lemma I_swap [CompactSpace β] [MeasurableSpace β] [OpensMeasurableSpace β] {ν : Measure β} [IsFiniteMeasure ν] {f : β → α → G} (h : Continuous fun p : β × α => f p.1 p.2) :
    ∫ y, ∫ x, f y x ∂μ ∂ν = ∫ x, ∫ y, f y x ∂ν ∂μ := integral_integral_swap (ci h)
end
macro "lin" "[" t:Lean.Parser.Tactic.simpLemma,* "]" l:(Lean.Parser.Tactic.location)? : tactic =>
  `(tactic| simp (disch := intros; fun_prop) only [I_add, I_sub, I_sum, integral_const_mul, integral_mul_const, integral_div, $t,*] $[$l]?)
def et (q : ZZ) (x : TT) : ℂ := UnitAddTorus.mFourier q x
def zv (q : ZZ) : Space := sp fun i => q i
def pj (x : Space) : TT := fun i => (x i : ℝ)
@[fun_prop] lemma pj_cont : Continuous pj := by unfold pj; /-> ⊢ Continuous fun x i => ↑(x.ofLp i) -/ fun_prop
lemma pj_q : IsOpenQuotientMap pj := (IsOpenQuotientMap.piMap fun _ => QuotientAddGroup.isOpenQuotientMap_mk).comp (EuclideanSpace.equiv (Fin 3) ℝ).toHomeomorph.isOpenQuotientMap
lemma zv_add (p q) : zv (p + q) = zv p + zv q := by ext; /-> i✝ : Fin 3  ⊢ (zv (p + q)).ofLp i✝ = (zv p + zv q).ofLp i✝ -/ simp [zv, sp]
lemma zv_neg (p) : zv (-p) = -zv p := by ext; /-> i✝ : Fin 3  ⊢ (zv (-p)).ofLp i✝ = (-zv p).ofLp i✝ -/ simp [zv, sp]
lemma zv_sub (p q) : zv (p - q) = zv p - zv q := by ext; /-> i✝ : Fin 3  ⊢ (zv (p - q)).ofLp i✝ = (zv p - zv q).ofLp i✝ -/ simp [zv, sp]
@[simp] lemma zv_zero : zv 0 = 0 := by ext; /-> i✝ : Fin 3  ⊢ (zv 0).ofLp i✝ = WithLp.ofLp 0 i✝ -/ simp [zv, sp]
lemma et_pj (q x) : et q (pj x) = ee ⟪zv q, x⟫ := by
  simp only [et, UnitAddTorus.mFourier, pj, ContinuousMap.coe_mk, fourier_coe_apply, ← Complex.exp_sum, ee, inner3, Fin.sum_univ_three]
  --> ⊢ Complex.exp (2 * ↑π * Complex.I * ↑(q 0) * ↑(x.ofLp 0) / ↑1 + 2 * ↑π * Complex.I * ↑(q 1) * ↑(x.ofLp 1) / ↑1 + 2 * ↑π * Complex.I * ↑(q 2) * ↑(x.ofLp 2) / ↑1) = Complex.exp (↑(2 * π * ((zv q).ofLp 0 * x.ofLp 0 + (zv q).ofLp 1 * x.ofLp 1 + (zv q).ofLp 2 * x.ofLp 2)) * Complex.I)
  congr 1; simp [zv, sp]; /-> ⊢ … + … + … = 2 * ↑π * (↑(q 0) * ↑(x.ofLp 0) + ↑(q 1) * ↑(x.ofLp 1) + ↑(q 2) * ↑(x.ofLp 2)) * Complex.I -/ ring
@[fun_prop] lemma et_cont (q) : Continuous (et q) := map_continuous _
lemma et_add (p q x) : et (p + q) x = et p x * et q x := UnitAddTorus.mFourier_add
lemma et_neg (q x) : et (-q) x = conj (et q x) := UnitAddTorus.mFourier_neg
lemma et_sub (p q x) : et (p - q) x = et p x * conj (et q x) := by rw [sub_eq_add_neg, et_add, et_neg]
@[simp] lemma et_zero (x) : et 0 x = 1 := by simp [et, UnitAddTorus.mFourier_zero]
@[simp] lemma et_norm (q x) : ‖et q x‖ = 1 := by obtain ⟨x, rfl⟩ := pj_q.1 x; /-> x : Space  ⊢ ‖et q (pj x)‖ = 1 -/ simp [et_pj]
@[simp] lemma et_cm (q x) : conj (et q x) * et q x = 1 := by simp [Complex.conj_mul']
lemma et_add' (q x y) : et q (x + y) = et q x * et q y := by
  obtain ⟨x, rfl⟩ := pj_q.1 x; obtain ⟨y, rfl⟩ := pj_q.1 y; /-> x y : Space  ⊢ et q (pj x + pj y) = et q (pj x) * et q (pj y) -/ exact (et_pj q (x + y)).trans (by simp [et_pj, inner_add_right, ee_add])
lemma et_sub' (q x y) : et q (x - y) = et q x * conj (et q y) := by
  rw [← sub_add_cancel x y, et_add', mul_right_comm, mul_assoc]; /-> ⊢ et q (x - y + y - y) = et q (x - y) * ((starRingEnd ℂ) (et q y) * et q y) -/ simp
lemma et_orth (p q) : ∫ x, conj (et p x) * et q x = if p = q then 1 else 0 := by
  rw [← orthonormal_iff_ite.1 UnitAddTorus.orthonormal_mFourier, ContinuousMap.inner_toLp]; /-> ⊢ … = ∫ (x : UnitAddTorus (Fin 3)), (UnitAddTorus.mFourier q) x * (starRingEnd ℂ) ((UnitAddTorus.mFourier p) x) -/ exact icg fun _ => mul_comm _ _
lemma et_int (q) : ∫ x, et q x = if q = 0 then 1 else 0 := by simpa [eq_comm (b := q)] using et_orth 0 q
lemma pars0 {α d : Type} [Fintype d] [MeasureSpace α] [TopologicalSpace α] (m : UnitAddTorus d ≃ᵐ α) (p : MeasurePreserving m) (c : Continuous m) {f g : α → ℂ} (a : Continuous f) (b : Continuous g)
    {ι} (j : ι ≃ (d → ℤ)) (e : ι → α → ℂ) (h : ∀ i x, e i (m x) = UnitAddTorus.mFourier (j i) x) :
    HasSum (fun i => conj (∫ x, conj (e i x) * f x) * ∫ x, conj (e i x) * g x) (∫ x, conj (f x) * g x) := by
  have := j.hasSum_iff.2 (UnitAddTorus.mFourierBasis.hasSum_inner_mul_inner (ContinuousMap.toLp 2 _ ℂ ⟨_, a.comp c⟩) (ContinuousMap.toLp 2 _ ℂ ⟨_, b.comp c⟩))
  simp only [← inner_conj_symm _ (UnitAddTorus.mFourierBasis _)] at this
  simp only [UnitAddTorus.coe_mFourierBasis, ContinuousMap.inner_toLp, mul_comm _ (conj _)] at this
  --> this : HasSum ((fun i => (starRingEnd ℂ) (∫ (x : UnitAddTorus d), (starRingEnd ℂ) ((UnitAddTorus.mFourier i) x) * { toFun := f ∘ ⇑m, continuous_toFun := ⋯ } x) * ∫ (x : UnitAddTorus d), (starRingEnd ℂ) ((UnitAddTorus.mFourier i) x) * { toFun := g ∘ ⇑m, continuous_toFun := ⋯ } x) ∘ ⇑j) (∫ (x : UnitAddTorus d), (starRingEnd ℂ) ({ toFun := f ∘ ⇑m, continuous_toFun := ⋯ } x) * { toFun := g ∘ ⇑m, continuous_toFun := ⋯ } x)
  simp only [← p.integral_comp', h]; /-> ⊢ HasSum (fun i => (starRingEnd ℂ) (∫ (x : UnitAddTorus d), (starRingEnd ℂ) ((UnitAddTorus.mFourier (j i)) x) * f (m x) ∂volume) * ∫ (x : UnitAddTorus d), (starRingEnd ℂ) ((UnitAddTorus.mFourier (j i)) x) * g (m x) ∂volume) (∫ (x : UnitAddTorus d), (starRingEnd ℂ) (f (m x)) * g (m x) ∂volume) -/ exact this
def fc (f : TT → ℂ) (k : ZZ) : ℂ := ∫ x, conj (et k x) * f x
lemma pars1 {f g} (a : Continuous f) (b : Continuous g) : HasSum (fun k => conj (fc f k) * fc g k) (∫ x, conj (f x) * g x) :=
  pars0 (.refl _) (.id _) continuous_id a b (.refl _) et fun _ _ => rfl
variable {M : ℕ}
def ch (k : Fin M → ZZ) (X : Fin M → TT) : ℂ := ∏ i, et (k i) (X i)
@[fun_prop] lemma ch_cont (k : Fin M → ZZ) : Continuous (ch k) := by unfold ch; /-> ⊢ Continuous fun X => ∏ i, et (k i) (X i) -/ fun_prop
def FC (f : (Fin M → TT) → ℂ) (k : Fin M → ZZ) : ℂ := ∫ x, conj (ch k x) * f x
lemma parsM {f g : (Fin M → TT) → ℂ} (a : Continuous f) (b : Continuous g) : HasSum (fun k => conj (FC f k) * FC g k) (∫ x, conj (f x) * g x) :=
  pars0 (.curry _ _ _) ⟨MeasurableEquiv.measurable _, by
    --> ⊢ Measure.map (⇑(MeasurableEquiv.curry (Fin M) (Fin 3) UnitAddCircle)) volume = volume
    simpa only [Measure.infinitePi_eq_pi, volume_pi] using Measure.infinitePi_map_curry fun (_ : Fin M) (_ : Fin 3) => (volume : Measure UnitAddCircle)⟩
    (continuous_pi fun _ => continuous_pi fun _ => continuous_apply _) a b (Equiv.curry ..).symm ch fun k x => by exact (Fintype.prod_prod_type' fun i j => fourier (k i j) (x (i, j))).symm
lemma hs_sq {ι α} [MeasureSpace α] {c : ι → ℂ} {f : α → ℂ} (h : HasSum (fun k => conj (c k) * c k) (∫ x, conj (f x) * f x)) : HasSum (fun k => ‖c k‖ ^ 2) (∫ x, ‖f x‖ ^ 2) := by
  simp only [Complex.conj_mul', ← Complex.ofReal_pow, integral_complex_ofReal] at h; /-> h : HasSum (fun k => ↑(‖c k‖ ^ 2)) ↑(∫ (x : α), ‖f x‖ ^ 2) -/ exact Complex.hasSum_ofReal.1 h
lemma pars2 {f : TT × TT → ℂ} (a : Continuous f) : HasSum (fun k : ZZ × ZZ => ‖∫ p : TT × TT, conj (et k.1 p.1) * et k.2 p.2 * f p‖ ^ 2) (∫ x, ‖f x‖ ^ 2) := by
  have c : Continuous fun x : Fin 2 → TT => f (x 0, x 1) := by fun_prop
  simp only [← (volume_preserving_finTwoArrow TT).integral_comp']
  --> ⊢ HasSum (fun k => ‖∫ (x : Fin 2 → TT), (starRingEnd ℂ) (et k.1 (MeasurableEquiv.finTwoArrow x).1) * et k.2 (MeasurableEquiv.finTwoArrow x).2 * f (MeasurableEquiv.finTwoArrow x)‖ ^ 2) (∫ (x : Fin 2 → TT), ‖f (MeasurableEquiv.finTwoArrow x)‖ ^ 2)
  simpa [FC, ch, et_neg, Function.comp_def] using (((Equiv.refl _).prodCongr (.neg ZZ)).trans (finTwoArrowEquiv _).symm).hasSum_iff.2 (hs_sq (parsM c c))
lemma sel {α} [AddCommGroup α] [MeasureSpace α] [MeasurableAdd α] [(volume : Measure α).IsAddLeftInvariant] {G : α → ℂ} (τ : TT → α) {q} (q0 : q ≠ 0)
    (h : ∀ t X, G (X + τ t) = et q t * G X) : ∫ X, G X = 0 := by
  have e (t) : ∫ X, G X = et q t * ∫ X, G X := by simp only [← integral_const_mul, ← h, integral_add_right_eq_self]
  simpa [integral_mul_const, et_int, q0] using icg (μ := volume) e
open Matrix Equiv
def Dt {α} (φ : Fin M → α → ℂ) (X : Fin M → α) : ℂ := (of fun a i => φ a (X i)).det
lemma Dt_eq {α} (φ : Fin M → α → ℂ) (X) : Dt φ X = ∑ σ : Perm _, sg σ * ∏ i, φ (σ i) (X i) := by simp [Dt, det_apply', sg]
lemma Dt_eq' {α} (φ : Fin M → α → ℂ) (X) : Dt φ X = ∑ σ : Perm _, sg σ * ∏ i, φ i (X (σ i)) := by rw [Dt, ← det_transpose, det_apply']; /-> ⊢ ∑ σ, ↑↑(Perm.sign σ) * ∏ i, (of fun a i => φ a (X i))ᵀ (σ i) i = ∑ σ, ↑(sg σ) * ∏ i, φ i (X (σ i)) -/ simp [sg]
lemma Dt_perm {α} (φ : Fin M → α → ℂ) (X) (σ : Perm _) : Dt φ (X ∘ σ) = sg σ * Dt φ X := by simp only [Dt_eq']; /-> ⊢ ∑ σ_1, ↑(sg σ_1) * ∏ i, φ i ((X ∘ ⇑σ) (σ_1 i)) = ↑(sg σ) * ∑ σ, ↑(sg σ) * ∏ i, φ i (X (σ i)) -/ exact alt_perm σ (fun X => ∏ i, φ i (X i)) X
lemma Dt_mul {α} (φ : Fin M → α → ℂ) (g : α → ℂ) (X) : Dt (fun a x => g x * φ a x) X = (∏ i, g (X i)) * Dt φ X := by simp only [Dt_eq, prod_mul_distrib, Finset.mul_sum]; /-> ⊢ ∑ x, ↑(sg x) * ((∏ x, g (X x)) * ∏ x_1, φ (x x_1) (X x_1)) = ∑ i, (∏ x, g (X x)) * (↑(sg i) * ∏ i_1, φ (i i_1) (X i_1)) -/ bring
@[fun_prop] lemma Dt_cont {β : Type} [TopologicalSpace β] {φ : β → Fin M → TT → ℂ} {X : β → Fin M → TT} (h : ∀ a i, Continuous fun y => φ y a (X y i)) : Continuous fun y => Dt (φ y) (X y) := by
  simp only [Dt_eq]; /-> ⊢ Continuous[inst✝, _] fun y => ∑ σ, ↑(sg σ) * ∏ i, φ y (σ i) (X y i) -/ exact continuous_finsetSum _ fun _ _ => .const_mul (continuous_finsetProd _ fun _ _ => h _ _) _
def Ex (φ : Fin M → TT → ℂ) (f : (Fin M → TT) → ℂ) : ℂ := (∫ X, conj (Dt φ X) * Dt φ X * f X) / M.factorial
def mel (φ : Fin M → TT → ℂ) (w : TT → ℂ) : Matrix (Fin M) (Fin M) ℂ := of fun a b => ∫ x, conj (φ a x) * (w x * φ b x)
def rho (w : TT → ℂ) (X : Fin M → TT) : ℂ := ∑ i, w (X i)
@[fun_prop] lemma rho_cont {β : Type} [TopologicalSpace β] {φ : β → TT → ℂ} {X : β → Fin M → TT} (h : ∀ i, Continuous fun y => φ y (X y i)) : Continuous fun y => rho (φ y) (X y) :=
  continuous_finsetSum _ fun _ _ => h _
def dpp (φ : Fin M → TT → ℂ) : Measure (Fin M → TT) := volume.withDensity fun X => (‖Dt φ X‖₊ ^ 2 / M.factorial : NNReal)
section
variable {φ : Fin M → TT → ℂ} (c : ∀ a, Continuous (φ a)) {g w v : TT → ℂ}
include c
lemma dpp_eq {G} [NormedAddCommGroup G] [NormedSpace ℝ G] (f : _ → G) : ∫ X, f X ∂dpp φ = ∫ X, (‖Dt φ X‖ ^ 2 / M.factorial) • f X :=
  integral_withDensity_eq_integral_smul (Continuous.measurable (by fun_prop)) _
lemma dpp_Ex (f : _ → ℂ) : ∫ X, f X ∂dpp φ = Ex φ f := by rw [dpp_eq c, Ex, ← integral_div]; ic X; simp [Complex.conj_mul']; /-> X : Fin M → TT  ⊢ ↑‖Dt φ X‖ ^ 2 / ↑M.factorial * f X = ↑‖Dt φ X‖ ^ 2 * f X / ↑M.factorial -/ ring
lemma core {u : Fin M → TT → ℂ} (d : ∀ a, Continuous (u a)) : ∫ X, (∏ i, u i (X i)) * Dt φ X = Dt (fun a i => ∫ x, u i x * φ a x) id := by
  simp only [Dt_eq, Finset.mul_sum, mul_left_comm _ (sg _ : ℂ), ← prod_mul_distrib]; lin [id]
  --> ⊢ ∑ x, ↑(sg x) * ∫ (a : Fin M → TT), ∏ x_1, u x_1 (a x_1) * φ (x x_1) (a x_1) = ∑ x, ↑(sg x) * ∏ x_1, ∫ (x_2 : TT), u x_1 x_2 * φ (x x_1) x_2
  simp only [← integral_fintype_prod_volume_eq_prod]
lemma FC_Dt (k) : FC (Dt φ) k = Dt (fun a => fc (φ a)) k := by simp only [FC, ch, map_prod]; /-> ⊢ ∫ (x : Fin M → TT), (∏ x_1, (starRingEnd ℂ) (et (k x_1) (x x_1))) * Dt φ x = Dt (fun a => fc (φ a)) k -/ exact core c (u := fun i x => conj (et (k i) x)) (by fun_prop)
lemma master (W : Fin M → TT → ℂ) (d : ∀ a, Continuous (W a)) : ∫ X, ∏ i, W i (X i) ∂dpp φ = (∑ σ : Perm _, (of fun a => mel φ (W (σ.symm a)) a).det) / M.factorial := by
  rw [dpp_Ex c, Ex]; congr 1
  --> ⊢ ∫ (X : Fin M → TT), (starRingEnd ℂ) (Dt φ X) * Dt φ X * ∏ i, W i (X i) = ∑ σ, …
  trans ∫ X, ∑ σ : Perm _, sg σ * ((∏ i, conj (φ (σ i) (X i)) * W i (X i)) * Dt φ X)
  --> ⊢ … = ∫ (X : Fin M → TT), ∑ σ, ↑(sg σ) * ((∏ i, (starRingEnd ℂ) (φ (σ i) (X i)) * W i (X i)) * Dt φ X)
  · ic X; nth_rw 1 [Dt_eq]; simp [Finset.sum_mul, prod_mul_distrib]; /-> X : Fin M → TT  ⊢ ∑ i, (↑(sg i) * ∏ x, (starRingEnd ℂ) (φ (i x) (X x))) * Dt φ X * ∏ i, W i (X i) = ∑ x, ↑(sg x) * (((∏ x_1, (starRingEnd ℂ) (φ (x x_1) (X x_1))) * ∏ i, W i (X i)) * Dt φ X) -/ bring
  --> ⊢ ∫ (X : Fin M → TT), ∑ σ, ↑(sg σ) * ((∏ i, (starRingEnd ℂ) (φ (σ i) (X i)) * W i (X i)) * Dt φ X) = …
  lin [id]; refine sum_congr rfl fun σ _ => ?_
  --> σ : Perm (Fin M);  x✝ : σ ∈ univ
  --> ⊢ ↑(sg σ) * ∫ (a : Fin M → TT), (∏ i, (starRingEnd ℂ) (φ (σ i) (a i)) * W i (a i)) * Dt φ a = …
  rw [core c (u := fun i x => conj (φ (σ i) x) * W i x) (by fun_prop), show sg σ = sg σ.symm by simp [sg], ← Dt_perm, Dt, ← det_transpose]; congr 1; ext; /-> i✝ j✝ : Fin M  ⊢ (of fun a i => ∫ (x : TT), (starRingEnd ℂ) (φ (σ ((id ∘ ⇑(Equiv.symm σ)) i)) x) * W ((id ∘ ⇑(Equiv.symm σ)) i) x * φ a x)ᵀ i✝ j✝ = of (fun a => mel φ (W ((Equiv.symm σ) a)) a) i✝ j✝ -/ simp [mel, mul_assoc]
lemma dpp_fin : IsFiniteMeasure (dpp φ) := isFiniteMeasure_withDensity (by rw [lintegral_coe_eq_integral _ (ci (by fun_prop))]; /-> ⊢ ENNReal.ofReal (∫ (a : Fin M → TT), ↑(‖Dt φ a‖₊ ^ 2 / ↑M.factorial) ∂volume) ≠ ⊤ -/ simp)
lemma mom0 (d : Continuous g) : ∫ X, ∏ i, g (X i) ∂dpp φ = (mel φ g).det := by
  rw [master c (fun _ => g) fun _ => d]; simp [Fintype.card_perm, Nat.factorial_ne_zero]; /-> ⊢ (of fun a => mel φ g a).det = (mel φ g).det -/ rfl
lemma mom1 (d : Continuous g) (e : Continuous w) : ∫ X, rho w X * ∏ i, g (X i) ∂dpp φ = (mel φ (fun x => w x * g x) * (mel φ g).adjugate).trace := by
  have k (i) (X : Fin M → TT) : w (X i) * ∏ i, g (X i) = ∏ j, (if j = i then w (X j) else 1) * g (X j) := by rw [prod_mul_distrib]; /-> ⊢ w (X i) * ∏ i, g (X i) = (∏ x, if x = i then w (X x) else 1) * ∏ x, g (X x) -/ simp
  have := dpp_fin c
  --> this : IsFiniteMeasure (dpp φ)
  lin [rho, Finset.sum_mul]; simp only [k, fun i => master c (fun j x => (if j = i then w x else 1) * g x) fun _ => (e.if_const _ continuous_const).mul d]
  --> ⊢ ∑ x, (∑ σ, (of fun a => mel φ (fun x_1 => (if (Equiv.symm σ) a = x then w x_1 else 1) * g x_1) a).det) / ↑M.factorial = …
  rw [← sum_div, sum_comm, sum_eq_card_nsmul (b := (mel φ (fun x => w x * g x) * (mel φ g).adjugate).trace) fun σ _ => Fintype.sum_equiv σ _ _ fun i => ?_]
  --> ⊢ #univ • … / ↑M.factorial = ((mel φ fun x => w x * g x) * (mel φ g).adjugate).trace
  · simp [Fintype.card_perm, Nat.factorial_ne_zero]
  --> σ : Fin M ≃ Fin M;  x✝ : σ ∈ univ;  i : Fin M
  --> ⊢ (of fun a => mel φ (fun x => (if σ.symm a = i then w x else 1) * g x) a).det = ….diag (σ i)
  trans cramer (mel φ g)ᵀ (mel φ (fun x => w x * g x) (σ i)) (σ i)
  --> ⊢ … = (mel φ g)ᵀ.cramer (mel φ (fun x => w x * g x) (σ i)) (σ i)
  · rw [cramer_transpose_apply]; congr 1; ext a b; /-> a b : Fin M  ⊢ of (fun a => …) a b = (mel φ g).updateRow (σ i) (mel φ (fun x => w x * g x) (σ i)) a b -/ by_cases h : a = σ i <;> simp [h, symm_apply_eq]
  --> ⊢ (mel φ g)ᵀ.cramer (mel φ (fun x => w x * g x) (σ i)) (σ i) = …
  simp [cramer_eq_adjugate_mulVec, ← adjugate_transpose, mulVec, dotProduct, Matrix.mul_apply, mul_comm]
lemma mom2 (o : mel φ (fun _ => 1) = 1) (d : Continuous v) (e : Continuous w) : ∫ X, rho v X * rho w X ∂dpp φ =
    (mel φ fun x => v x * w x).trace + ((mel φ v).trace * (mel φ w).trace - (mel φ v * mel φ w).trace) := by
  have k (i j) (X : Fin M → TT) : v (X i) * w (X j) = ∏ l, (if l = i then v (X l) else 1) * if l = j then w (X l) else 1 := by rw [prod_mul_distrib]; /-> ⊢ v (X i) * w (X j) = (∏ x, if x = i then v (X x) else 1) * ∏ x, if x = j then w (X x) else 1 -/ simp
  have := dpp_fin c
  --> this : IsFiniteMeasure (dpp φ)
  lin [rho, sum_mul_sum]; simp only [k, fun i j => master c (fun l x => (if l = i then v x else 1) * if l = j then w x else 1) fun _ => (d.if_const _ continuous_const).mul (e.if_const _ continuous_const)]
  --> ⊢ ∑ x, ∑ x_1, (∑ σ, (of fun a => mel φ (fun x_2 => (if (Equiv.symm σ) a = x then v x_2 else 1) * if (Equiv.symm σ) a = x_1 then w x_2 else 1) a).det) / ↑M.factorial = …
  simp only [← sum_div, sum_comm (t := (univ : Finset (Perm (Fin M))))]
  --> ⊢ (∑ y, ∑ x, ∑ x_1, (of fun a => mel φ (fun x_2 => (if (Equiv.symm y) a = x then v x_2 else 1) * if (Equiv.symm y) a = x_1 then w x_2 else 1) a).det) / ↑M.factorial = …
  refine div_eq_of_eq_mul (by simp [Nat.factorial_ne_zero]) (.trans (sum_eq_card_nsmul (b := ∑ a, ∑ b, ((if a = b then mel φ (fun x => v x * w x) a a else 0) + (mel φ v a a * mel φ w b b - mel φ v a b * mel φ w b a)))
    fun σ _ => Fintype.sum_equiv σ _ _ fun i => Fintype.sum_equiv σ _ _ fun j => ?_) (by rw [mul_comm]; /-> ⊢ #univ • ∑ a, ∑ b, ((if a = b then mel φ (fun x => v x * w x) a a else 0) + (mel φ v a a * mel φ w b b - mel φ v a b * mel φ w b a)) = ↑M.factorial * ((mel φ fun x => v x * w x).trace + …) -/ simp [Fintype.card_perm, trace, sum_mul_sum, sum_add_distrib, Matrix.mul_apply, mul_add]))
  --> σ : Perm (Fin M);  x✝ : σ ∈ univ;  i j : Fin M
  --> ⊢ (of fun a => mel φ (fun x => (if (Equiv.symm σ) a = i then v x else 1) * if (Equiv.symm σ) a = j then w x else 1) a).det = (if σ i = σ j then mel φ (fun x => v x * w x) (σ i) (σ i) else 0) + (mel φ v (σ i) (σ i) * mel φ w (σ j) (σ j) - mel φ v (σ i) (σ j) * mel φ w (σ j) (σ i))
  simp only [symm_apply_eq]; generalize σ i = a; generalize σ j = b
  --> a b : Fin M
  --> ⊢ (of fun a_1 => mel φ (fun x => (if a_1 = a then v x else 1) * if a_1 = b then w x else 1) a_1).det = (if a = b then mel φ (fun x => v x * w x) a a else 0) + (mel φ v a a * mel φ w b b - mel φ v a b * mel φ w b a)
  have z (τ : Perm (Fin M)) (l) (p : l ≠ a) (q : l ≠ b) : mel φ (fun x => (if l = a then v x else 1) * if l = b then w x else 1) l (τ l) = if l = τ l then 1 else 0 := by simp [p, q, o, one_apply]
  rw [← det_transpose, det_apply', ← sum_subset (subset_univ {1, swap a b}) fun τ _ h => ?_]
  --> ⊢ ∑ x ∈ {1, Equiv.swap a b}, ↑↑(Perm.sign x) * ∏ i, …ᵀ (x i) i = …
  · simp only [transpose_apply, of_apply]
    --> ⊢ ∑ x ∈ {1, Equiv.swap a b}, ↑↑(Perm.sign x) * ∏ i, mel φ (fun x => (if i = a then v x else 1) * if i = b then w x else 1) i (x i) = …
    rw [sum_congr rfl fun τ h => by rw [← prod_subset (subset_univ {a, b}) fun l _ k => by simp at h k; rw [z _ _ k.1 k.2, if_pos]; rcases h with rfl | rfl; rfl; /-> l : Fin M;  x✝ : l ∈ univ;  k : ¬l = a ∧ ¬l = b  ⊢ l = (Equiv.swap a b) l -/ grind]]
    --> ⊢ ∑ τ ∈ {1, Equiv.swap a b}, ↑↑(Perm.sign τ) * ∏ x ∈ {a, b}, mel φ (fun x_1 => (if x = a then v x_1 else 1) * if x = b then w x_1 else 1) x (τ x) = …
    by_cases h : a = b
    --> h : a = b
    · simp [h, ← Perm.one_def]
    --> h : ¬a = b
    rw [sum_pair (by simpa [eq_comm (a := (1 : Perm (Fin M)))] using h)]; /-> ⊢ ↑↑(Perm.sign 1) * ∏ x ∈ {a, b}, mel φ … x (1 x) + ↑↑(Perm.sign (Equiv.swap a b)) * ∏ x ∈ {a, b}, mel φ (fun x_1 => (if x = a then v x_1 else 1) * if x = b then w x_1 else 1) x ((Equiv.swap a b) x) = … -/ simp [h, Ne.symm h, sub_eq_add_neg]
  --> τ : Perm (Fin M);  x✝ : τ ∈ univ;  h : τ ∉ {1, Equiv.swap a b}
  --> ⊢ ↑↑(Perm.sign τ) * ∏ i, …ᵀ (τ i) i = 0
  obtain ⟨l, p, q, r⟩ : ∃ l, l ≠ a ∧ l ≠ b ∧ l ≠ τ l := by
    contrapose! h; clear z k; have := h (τ a); have := h (τ b); have := τ.injective; simp [Equiv.ext_iff]; /-> h : ∀ (l : Fin M), l ≠ a → l ≠ b → l = τ l;  this✝¹ : τ a ≠ a → τ a ≠ b → τ a = τ (τ a);  this✝ : τ b ≠ a → τ b ≠ b → τ b = τ (τ b);  this : Function.Injective ⇑τ  ⊢ (∀ (x : Fin M), τ x = x) ∨ ∀ (x : Fin M), τ x = (Equiv.swap a b) x -/ grind
  rw [prod_eq_zero (mem_univ l) (by exact (z τ l p q).trans (if_neg r)), mul_zero]
end
lemma spec (A : Matrix (Fin M) (Fin M) ℂ) {z t : ℝ} (z0 : 0 < z) (d : A.det = z) (p : ∀ N : Matrix (Fin M) (Fin M) ℂ, 0 ≤ ((1 - Aᴴ * A) * (N * Nᴴ)).trace.re) (ht : (1 - Aᴴ * A).trace.re ≤ t) :
    z ≤ 1 ∧ ((1 - Aᴴ * A) * ((A.adjugate - Aᴴ) * (A.adjugate - Aᴴ)ᴴ)).trace.re ≤ (1 - z) ^ 2 * t ∧ 1 - z ^ 2 - ((1 - Aᴴ * A) * (A.adjugate * A.adjugateᴴ)).trace.re ≤ t ^ 2 / 2 := by
  have e1 : A.adjugate * A.adjugateᴴ = (Aᴴ * A).adjugate := by rw [adjugate_mul_distrib, adjugate_conjTranspose]
  have e2 : (A.adjugate - Aᴴ) * (A.adjugate - Aᴴ)ᴴ = (Aᴴ * A).adjugate - (z : ℂ) • 1 - ((z : ℂ) • 1 - Aᴴ * A) := by
    rw [conjTranspose_sub, mul_sub, sub_mul, sub_mul, e1, adjugate_conjTranspose, mul_adjugate]; /-> ⊢ (Aᴴ * A).adjugate - Aᴴ.det • 1 - (A.adjugate * Aᴴᴴ - Aᴴ * Aᴴᴴ) = … -/ simp [adjugate_mul, d]
  have e3 : (Aᴴ * A).det = z ^ 2 := by simp [d, sq]
  rw [e1, e2]; have H := isHermitian_conjTranspose_mul_self A
  --> H : (Aᴴ * A).IsHermitian
  --> ⊢ z ≤ 1 ∧ ((1 - Aᴴ * A) * ((Aᴴ * A).adjugate - ↑z • 1 - (↑z • 1 - Aᴴ * A))).trace.re ≤ (1 - z) ^ 2 * t ∧ 1 - z ^ 2 - ((1 - Aᴴ * A) * (Aᴴ * A).adjugate).trace.re ≤ t ^ 2 / 2
  have e := H.spectral_theorem; rw [H.det_eq_prod_eigenvalues] at e3
  --> e3 : ∏ i, ↑(H.eigenvalues i) = ↑z ^ 2
  --> e : Aᴴ * A = ((Unitary.conjStarAlgAut ℂ (Matrix (Fin M) (Fin M) ℂ)) H.eigenvectorUnitary) (diagonal (RCLike.ofReal ∘ H.eigenvalues))
  generalize H.eigenvalues = l at e e3; generalize H.eigenvectorUnitary = U at e
  --> l : Fin M → ℝ;  e3 : ∏ i, ↑(l i) = ↑z ^ 2;  U : ↥(unitaryGroup (Fin M) ℂ)
  --> e : Aᴴ * A = ((Unitary.conjStarAlgAut ℂ (Matrix (Fin M) (Fin M) ℂ)) U) (diagonal (RCLike.ofReal ∘ l))
  have e3 : ∏ i, l i = z ^ 2 := Complex.ofReal_injective (by push_cast; /-> ⊢ ∏ i, ↑(l i) = ↑z ^ 2 -/ exact e3)
  set C := Unitary.conjStarAlgAut ℂ _ U
  have tr (N) : (C N).trace = N.trace := by simp [C, trace_mul_cycle _ N]
  have ad (N) : (C N).adjugate = C N.adjugate := by
    have a (U : unitaryGroup (Fin M) ℂ) : U.1.adjugate = U.1.det • star U.1 := by rw [← smul_one_mul, ← adjugate_mul, mul_assoc]; /-> ⊢ (↑U).adjugate = (↑U).adjugate * (↑U * star ↑U) -/ simp
    have b := a (star U); simp at b
    --> b : (star ↑U).adjugate = (star ↑U).det • ↑U
    simp [C, adjugate_mul_distrib, a, b, smul_smul, ← det_mul, mul_assoc]
  have l0 (i) : 0 < l i := by
    have := congrArg (fun N => (C.symm N i i).re) e
    --> this : (C.symm (Aᴴ * A) i i).re = (C.symm (C (diagonal (RCLike.ofReal ∘ l))) i i).re
    simp only [map_mul, ← star_eq_conjTranspose, map_star, C.symm_apply_apply] at this
    --> this : ((star (C.symm A) * C.symm A) i i).re = (diagonal (RCLike.ofReal ∘ l) i i).re
    refine lt_of_le_of_ne ?_ fun h => by rw [prod_eq_zero (mem_univ i) h.symm] at e3; /-> e3 : 0 = z ^ 2;  h : 0 = l i  ⊢ False -/ nlinarith
    --> ⊢ 0 ≤ l i
    simp [Matrix.mul_apply] at this; rw [← this]; /-> this : ∑ x, ((C.symm A x i).re * (C.symm A x i).re + (C.symm A x i).im * (C.symm A x i).im) = l i  ⊢ 0 ≤ ∑ x, ((C.symm A x i).re * (C.symm A x i).re + (C.symm A x i).im * (C.symm A x i).im) -/ exact sum_nonneg fun _ _ => add_nonneg (mul_self_nonneg _) (mul_self_nonneg _)
  rw [e, ← map_one C] at p ht ⊢
  --> ht : (C 1 - C (diagonal (RCLike.ofReal ∘ l))).trace.re ≤ t
  --> p : ∀ (N : Matrix (Fin M) (Fin M) ℂ), 0 ≤ ((C 1 - C (diagonal (RCLike.ofReal ∘ l))) * (N * Nᴴ)).trace.re
  --> ⊢ z ≤ 1 ∧ ((C 1 - C (diagonal (RCLike.ofReal ∘ l))) * ((C (diagonal (RCLike.ofReal ∘ l))).adjugate - ↑z • C 1 - (↑z • C 1 - C (diagonal (RCLike.ofReal ∘ l))))).trace.re ≤ (1 - z) ^ 2 * t ∧ 1 - z ^ 2 - ((C 1 - C (diagonal (RCLike.ofReal ∘ l))) * (C (diagonal (RCLike.ofReal ∘ l))).adjugate).trace.re ≤ t ^ 2 / 2
  have l1 (i) : l i ≤ 1 := by
    have := p (C (diagonal (Pi.single i 1)))
    --> this : 0 ≤ ((C 1 - C (diagonal (RCLike.ofReal ∘ l))) * (C (diagonal (Pi.single i 1)) * (C (diagonal (Pi.single i 1)))ᴴ)).trace.re
    simp only [← star_eq_conjTranspose, ← map_star, ← map_sub, ← map_mul, tr] at this
    --> this : 0 ≤ ((1 - diagonal (RCLike.ofReal ∘ l)) * (diagonal (Pi.single i 1) * star (diagonal (Pi.single i 1)))).trace.re
    simpa [star_eq_conjTranspose, ← diagonal_one, Pi.single_apply, -diagonal_single] using this
  simp only [ad, ← map_smul, ← map_sub, ← map_mul, tr] at ht ⊢
  --> ht : (1 - diagonal (RCLike.ofReal ∘ l)).trace.re ≤ t
  --> ⊢ z ≤ 1 ∧ ((1 - diagonal (RCLike.ofReal ∘ l)) * ((diagonal (RCLike.ofReal ∘ l)).adjugate - ↑z • 1 - (↑z • 1 - diagonal (RCLike.ofReal ∘ l)))).trace.re ≤ (1 - z) ^ 2 * t ∧ 1 - z ^ 2 - ((1 - diagonal (RCLike.ofReal ∘ l)) * (diagonal (RCLike.ofReal ∘ l)).adjugate).trace.re ≤ t ^ 2 / 2
  have q (i) : ∏ j ∈ univ.erase i, (l j : ℂ) = (z ^ 2 / l i : ℝ) := by norm_cast; /-> ⊢ ∏ i ∈ univ.erase i, l i = z ^ 2 / l i -/ rw [← e3, eq_div_iff (l0 i).ne', prod_erase_mul _ _ (mem_univ _)]
  simp [-Complex.ofReal_div, -sum_sub_distrib, ← diagonal_one, ← diagonal_smul, q] at ht ⊢
  --> ht : ∑ x, (1 - l x) ≤ t
  --> ⊢ z ≤ 1 ∧ ∑ x, (1 - l x) * (z ^ 2 / l x - z - (z - l x)) ≤ (1 - z) ^ 2 * t ∧ 1 ≤ t ^ 2 / 2 + ∑ x, (1 - l x) * (z ^ 2 / l x) + z ^ 2
  have z1 (i) : z ^ 2 ≤ l i := by rw [← e3, ← mul_prod_erase _ _ (mem_univ i)]; /-> ⊢ l i * ∏ x ∈ univ.erase i, l x ≤ l i -/ exact mul_le_of_le_one_right (l0 i).le (prod_le_one (fun _ _ => (l0 _).le) fun _ _ => l1 _)
  refine ⟨by nlinarith [prod_le_one (s := univ) (fun i _ => (l0 i).le) fun i _ => l1 i], ?_, ?_⟩
  --> ⊢ ∑ x, (1 - l x) * (z ^ 2 / l x - z - (z - l x)) ≤ (1 - z) ^ 2 * t
  · grw [← ht, mul_comm, Finset.sum_mul]; refine sum_le_sum fun i _ => mul_le_mul_of_nonneg_left ?_ (sub_nonneg.2 (l1 i))
    --> i : Fin M;  x✝ : i ∈ univ  ⊢ z ^ 2 / l i - z - (z - l i) ≤ (1 - z) ^ 2
    have : z ^ 2 / l i ≤ 1 + z ^ 2 - l i := by rw [div_le_iff₀ (l0 i)]; /-> ⊢ z ^ 2 ≤ (1 + z ^ 2 - l i) * l i -/ nlinarith [z1 i, l1 i]
    linarith
  --> ⊢ 1 ≤ t ^ 2 / 2 + ∑ x, (1 - l x) * (z ^ 2 / l x) + z ^ 2
  have t0 (s) : 0 ≤ ∑ i ∈ s, (1 - l i) := sum_nonneg fun i _ => sub_nonneg.2 (l1 i)
  have k (s : Finset (Fin M)) : (∏ i ∈ s, l i) * ∑ i ∈ s, (1 - l i) / l i ∈ Set.Icc (1 - ∏ i ∈ s, l i - (∑ i ∈ s, (1 - l i)) ^ 2 / 2) (∑ i ∈ s, (1 - l i)) := by
    induction s using Finset.cons_induction with
    --> ⊢ (∏ i ∈ ∅, l i) * ∑ i ∈ ∅, (1 - l i) / l i ∈ Set.Icc (1 - ∏ i ∈ ∅, l i - (∑ i ∈ ∅, (1 - l i)) ^ 2 / 2) (∑ i ∈ ∅, (1 - l i))
    | empty => simp
    | cons a s _ i =>
      --> a : Fin M;  h✝ : a ∉ s
      --> i : (∏ i ∈ s, l i) * ∑ i ∈ s, (1 - l i) / l i ∈ Set.Icc (1 - ∏ i ∈ s, l i - (∑ i ∈ s, (1 - l i)) ^ 2 / 2) (∑ i ∈ s, (1 - l i))
      --> ⊢ (∏ i ∈ cons a s h✝, l i) * ∑ i ∈ cons a s h✝, (1 - l i) / l i ∈ Set.Icc (1 - ∏ i ∈ cons a s h✝, l i - (∑ i ∈ cons a s h✝, (1 - l i)) ^ 2 / 2) (∑ i ∈ cons a s h✝, (1 - l i))
      have b := prod_le_one (s := s) (fun i _ => (l0 i).le) fun i _ => l1 i
      --> b : ∏ i ∈ s, l i ≤ 1
      have := l0 a; have c := sub_nonneg.2 (l1 a)
      --> this : 0 < l a;  c : 0 ≤ 1 - l a
      rw [prod_cons, sum_cons, sum_cons, show ∀ P S, l a * P * ((1 - l a) / l a + S) = P * (1 - l a) + l a * (P * S) by intros; /-> ⊢ l a * P✝ * ((1 - l a) / l a + S✝) = P✝ * (1 - l a) + l a * (P✝ * S✝) -/ field_simp]
      --> ⊢ (∏ x ∈ s, l x) * (1 - l a) + l a * ((∏ x ∈ s, l x) * ∑ x ∈ s, (1 - l x) / l x) ∈ Set.Icc (1 - l a * ∏ x ∈ s, l x - (1 - l a + ∑ x ∈ s, (1 - l x)) ^ 2 / 2) (1 - l a + ∑ x ∈ s, (1 - l x))
      exact ⟨by linear_combination i.1 + mul_le_mul_of_nonneg_left i.2 c + sq_nonneg (1 - l a) / 2, by linear_combination mul_le_mul_of_nonneg_left b c + l a * i.2 + mul_nonneg c (t0 s)⟩
  have k := (k univ).1
  --> k : 1 - ∏ i, l i - (∑ i, (1 - l i)) ^ 2 / 2 ≤ (∏ i, l i) * ∑ i, (1 - l i) / l i
  rw [e3, Finset.mul_sum, sum_congr rfl fun _ _ => mul_div_left_comm ..] at k
  --> k : 1 - z ^ 2 - (∑ i, (1 - l i)) ^ 2 / 2 ≤ ∑ x, (1 - l x) * (z ^ 2 / l x)
  nlinarith [t0 univ]

variable (h : Fin M ↪ ZZ)
def pw (a : Fin M) := et (h a)
@[fun_prop] lemma pw_cont (a) : Continuous (pw h a) := et_cont _
lemma pw_on : mel (pw h) (fun _ => 1) = 1 := by ext; /-> i✝ j✝ : Fin M  ⊢ mel (pw h) (fun x => 1) i✝ j✝ = 1 i✝ j✝ -/ simp [mel, pw, et_orth, one_apply]
def fm := dpp (pw h)
lemma dpp_prob {φ : Fin M → TT → ℂ} (c : ∀ a, Continuous (φ a)) (o : mel φ (fun _ => 1) = 1) : IsProbabilityMeasure (dpp φ) :=
  isProbabilityMeasure_iff_real.2 (by simpa [o] using mom0 c (g := fun _ => 1) continuous_const)
instance fm_prob : IsProbabilityMeasure (fm h) := dpp_prob (pw_cont h) (pw_on h)
lemma Dt_shift (X : Fin M → TT) (t) : Dt (pw h) (fun i => X i + t) = (∏ a, et (h a) t) * Dt (pw h) X := by rw [Dt, Dt, ← det_mul_column]; /-> ⊢ (of fun a i => pw h a (X i + t)).det = (of fun i j => et (h i) t * of (fun a i => pw h a (X i)) i j).det -/ simp [pw, et_add', mul_comm]
lemma fm_shift (f : (Fin M → TT) → ℂ) (t) : ∫ X, f (fun i => X i + t) ∂fm h = ∫ X, f X ∂fm h := by
  simp only [fm, dpp_eq (pw_cont h)]; refine .trans ?_ (integral_add_right_eq_self _ fun _ => t); /-> ⊢ (∫ (X : Fin M → TT), (‖Dt (pw h) X‖ ^ 2 / ↑M.factorial) • f fun i => X i + t) = ∫ (x : Fin M → TT), (‖Dt (pw h) (x + fun x => t)‖ ^ 2 / ↑M.factorial) • f (x + fun x => t) ∂volume -/ simp [Pi.add_def (ι := Fin M), Dt_shift]
lemma fm_refl (f : (Fin M → TT) → ℂ) (t) : ∫ X, f (fun i => t - X i) ∂fm h = ∫ X, f X ∂fm h := by
  have e (X : Fin M → TT) : Dt (pw h) (fun i => t - X i) = (∏ a, et (h a) t) * conj (Dt (pw h) X) := by rw [Dt, Dt, RingHom.map_det, ← det_mul_column]; /-> ⊢ (of fun a i => pw h a (t - X i)).det = (of fun i j => et (h i) t * (starRingEnd ℂ).mapMatrix (of fun a i => pw h a (X i)) i j).det -/ simp [pw, et_sub']
  simp only [fm, dpp_eq (pw_cont h)]; refine .trans ?_ (integral_sub_left_eq_self _ _ fun _ => t); /-> ⊢ (∫ (X : Fin M → TT), (‖Dt (pw h) X‖ ^ 2 / ↑M.factorial) • f fun i => t - X i) = ∫ (x : Fin M → TT), (‖Dt (pw h) ((fun x => t) - x)‖ ^ 2 / ↑M.factorial) • f ((fun x => t) - x) ∂volume -/ simp [Pi.sub_def (ι := Fin M), e]
lemma FC_out {g : (Fin M → TT) → ℂ} (c : Continuous g) {i k} (e : ∀ X t, g (X + Pi.single i t) = g X) (o : ∀ a, h a ≠ k i) : FC (fun X => Dt (pw h) X * g X) k = 0 := by
  lin [FC, Dt_eq, Finset.sum_mul, Finset.mul_sum]
  --> ⊢ ∑ i, ∫ (x : Fin M → TT), (starRingEnd ℂ) (ch k x) * ((↑(sg i) * ∏ i_1, pw h (i i_1) (x i_1)) * g x) = 0
  refine sum_eq_zero fun σ _ => sel (Pi.single i ·) (sub_ne_zero.2 (o (σ i))) fun t X => ?_
  --> σ : Perm (Fin M);  x✝ : σ ∈ univ;  t : TT;  X : Fin M → TT
  --> ⊢ (starRingEnd ℂ) (ch k (X + Pi.single i t)) * ((↑(sg σ) * ∏ i_1, pw h (σ i_1) ((X + Pi.single i t) i_1)) * g (X + Pi.single i t)) = et (h (σ i) - k i) t * ((starRingEnd ℂ) (ch k X) * ((↑(sg σ) * ∏ i, pw h (σ i) (X i)) * g X))
  have a (k : Fin M → ZZ) : ∏ j, et (k j) ((X + Pi.single i t : Fin M → TT) j) = (∏ j, et (k j) (X j)) * et (k i) t := by
    simp only [Pi.add_apply, et_add', prod_mul_distrib]; /-> ⊢ (∏ x, et (k x) (X x)) * ∏ x, et (k x) (Pi.single i t x) = (∏ x, et (k x) (X x)) * et (k i) t -/ exact congrArg _ ((Fintype.prod_eq_single i fun j h => by simp [h, et, UnitAddTorus.mFourier]).trans (by simp))
  simp only [ch, pw, a, e, et_sub, map_mul]; /-> ⊢ (starRingEnd ℂ) (∏ j, et (k j) (X j)) * (starRingEnd ℂ) (et (k i) t) * (↑(sg σ) * ((∏ j, et (h (σ j)) (X j)) * et (h (σ i)) t) * g X) = et (h (σ i)) t * (starRingEnd ℂ) (et (k i) t) * ((starRingEnd ℂ) (∏ j, et (k j) (X j)) * ((↑(sg σ) * ∏ j, et (h (σ j)) (X j)) * g X)) -/ ring
lemma poincare {F : (Fin M → TT) → ℂ} {g : Fin M → (Fin M → TT) → ℂ} {b} (c : Continuous F) (d : ∀ i, Continuous (g i)) (s : ∀ X (σ : Perm _), F (X ∘ σ) = F X)
    (e : ∀ i X t, g i (X + Pi.single i t) = g i X) (z : ∫ X, F X ∂fm h = 0) (l : ∀ i X, ‖F X - g i X‖ ^ 2 ≤ b) : ∫ X, ‖F X‖ ^ 2 ∂fm h ≤ M * b := by
  have p {F : (Fin M → TT) → ℂ} (c : Continuous F) : HasSum (fun k => ‖FC (fun X => Dt (pw h) X * F X) k‖ ^ 2 / M.factorial) (∫ X, ‖F X‖ ^ 2 ∂fm h) := by
    simp only [fm, dpp_eq (pw_cont h), smul_eq_mul, div_mul_eq_mul_div, integral_div, ← mul_pow, ← norm_mul]
    --> ⊢ HasSum … ((∫ (a : Fin M → TT), ‖Dt (pw h) a * F a‖ ^ 2) / ↑M.factorial)
    exact (hs_sq (parsM (by fun_prop) (by fun_prop))).div_const _
  refine (hasSum_le (fun k => ?_) (p c) (hasSum_sum (s := univ) fun i _ => p (c.fun_sub (d i)))).trans ((sum_le_sum fun i _ => I_le (l i)).trans (by simp))
  --> k : Fin M → ZZ
  --> ⊢ ‖FC (fun X => Dt (pw h) X * F X) k‖ ^ 2 / ↑M.factorial ≤ ∑ i, ‖FC (fun X => Dt (pw h) X * (F X - g i X)) k‖ ^ 2 / ↑M.factorial
  by_cases! o : ∃ i, ∀ a, h a ≠ k i
  --> o : ∃ i, ∀ (a : Fin M), h a ≠ k i
  · obtain ⟨i, o⟩ := o
    --> i : Fin M;  o : ∀ (a : Fin M), h a ≠ k i
    refine le_of_eq_of_le ?_ (single_le_sum (fun _ _ => by positivity) (mem_univ i))
    --> ⊢ ‖FC (fun X => Dt (pw h) X * F X) k‖ ^ 2 / ↑M.factorial = ‖FC (fun X => Dt (pw h) X * (F X - g i X)) k‖ ^ 2 / ↑M.factorial
    rw [← sub_zero (FC _ _), ← FC_out h (d i) (e i) o]; /-> ⊢ ‖FC (fun X => Dt (pw h) X * F X) k - FC (fun X => Dt (pw h) X * g i X) k‖ ^ 2 / ↑M.factorial = … -/ lin [FC, mul_sub]
  --> o : ∀ (i : Fin M), ∃ a, h a = k i
  choose τ hτ using o
  --> τ : Fin M → Fin M;  hτ : ∀ (i : Fin M), h (τ i) = k i
  suffices FC (fun X => Dt (pw h) X * F X) k = 0 by simp [this]; /-> this : FC (fun X => Dt (pw h) X * F X) k = 0  ⊢ 0 ≤ ∑ i, ‖FC (fun X => Dt (pw h) X * (F X - g i X)) k‖ ^ 2 / ↑M.factorial -/ positivity
  obtain ⟨r, a⟩ : ∃ r, ∀ X, Dt (fun a => et (k a)) X = r * Dt (pw h) X := ⟨(of fun a b => if τ a = b then (1 : ℂ) else 0).det, fun X => by
    --> X : Fin M → TT
    --> ⊢ Dt (fun a => et (k a)) X = (of fun a b => if τ a = b then 1 else 0).det * Dt (pw h) X
    rw [Dt, Dt, ← det_mul]; congr 1; ext; /-> i✝ j✝ : Fin M  ⊢ of (fun a i => et (k a) (X i)) i✝ j✝ = (… * of fun a i => pw h a (X i)) i✝ j✝ -/ simp [Matrix.mul_apply, pw, hτ]⟩
  rw [fm, dpp_Ex (pw_cont h)] at z; simp [Ex, Nat.factorial_ne_zero, mul_assoc] at z
  --> z : ∫ (X : Fin M → TT), (starRingEnd ℂ) (Dt (pw h) X) * (Dt (pw h) X * F X) = 0
  have y : ∫ X, conj (Dt (fun a => et (k a)) X) * (Dt (pw h) X * F X) = 0 := by simp [a, mul_assoc, integral_const_mul, z]
  lin [Dt_eq' fun a => et (k a), map_sum, Finset.sum_mul] at y
  --> y : ∑ i, ∫ (x : Fin M → TT), (starRingEnd ℂ) (↑(sg i) * ∏ i_1, et (k i_1) (x (i i_1))) * (Dt (pw h) x * F x) = 0
  rw [sum_eq_card_nsmul (b := FC (fun X => Dt (pw h) X * F X) k) fun σ _ => .trans (icg fun X => ?_) (int_perm σ _)] at y
  --> y : #univ • FC (fun X => Dt (pw h) X * F X) k = 0
  · simpa using y
  --> σ : Perm (Fin M);  x✝ : σ ∈ univ;  X : Fin M → TT
  --> ⊢ (starRingEnd ℂ) (↑(sg σ) * ∏ i, et (k i) (X (σ i))) * (Dt (pw h) X * F X) = (starRingEnd ℂ) (ch k (X ∘ ⇑σ)) * (fun X => Dt (pw h) X * F X) (X ∘ ⇑σ)
  simp only [Dt_perm, s, map_mul, Complex.conj_ofReal]; simp only [ch, Function.comp]; /-> ⊢ ↑(sg σ) * (starRingEnd ℂ) (∏ i, et (k i) (X (σ i))) * (Dt (pw h) X * F X) = (starRingEnd ℂ) (∏ i, et (k i) (X (σ i))) * (↑(sg σ) * Dt (pw h) X * F X) -/ ring

def PF (p : TT × TT) : ℂ := ∑ a, et (h a) p.1 * conj (et (h a) p.2)
@[fun_prop] lemma PF_cont : Continuous (PF h) := by unfold PF; /-> ⊢ Continuous fun p => ∑ a, et (h a) p.1 * (starRingEnd ℂ) (et (h a) p.2) -/ fun_prop
def pm : Measure (TT × TT) := volume.withDensity fun p => (‖PF h p‖₊ ^ 2 : NNReal)
instance pm_fin : IsFiniteMeasure (pm h) := isFiniteMeasure_withDensity (by rw [lintegral_coe_eq_integral _ (ci (by fun_prop))]; /-> ⊢ ENNReal.ofReal (∫ (a : TT × TT), ↑(‖PF h a‖₊ ^ 2) ∂volume) ≠ ⊤ -/ simp)
lemma pm_eq {G} [NormedAddCommGroup G] [NormedSpace ℝ G] (f : _ → G) : ∫ p, f p ∂pm h = ∫ p, ‖PF h p‖ ^ 2 • f p :=
  integral_withDensity_eq_integral_smul (Continuous.measurable (by fun_prop)) _
lemma I_prod (f g : TT → ℂ) : (∫ x, f x) * ∫ x, g x = ∫ p : TT × TT, f p.1 * g p.2 := (integral_prod_mul f g).symm
lemma mel_mel {φ : Fin M → TT → ℂ} (c : ∀ a, Continuous (φ a)) {v w} (d : Continuous v) (e : Continuous w) :
    (mel φ v * mel φ w).trace = ∫ p : TT × TT, ‖∑ a, φ a p.1 * conj (φ a p.2)‖ ^ 2 • (v p.1 * w p.2) := by
  simp only [Complex.real_smul, Complex.ofReal_pow, ← Complex.conj_mul', map_sum, sum_mul_sum]
  --> ⊢ (mel φ v * mel φ w).trace = ∫ (p : TT × TT), (∑ i, ∑ j, (starRingEnd ℂ) (φ i p.1 * (starRingEnd ℂ) (φ i p.2)) * (φ j p.1 * (starRingEnd ℂ) (φ j p.2))) * (v p.1 * w p.2)
  lin [Finset.sum_mul, trace, Matrix.diag, Matrix.mul_apply, mel, of_apply, I_prod, map_mul, Complex.conj_conj]; /-> ⊢ ∑ i, ∑ j, ∫ (p : TT × TT), (starRingEnd ℂ) (φ i p.1) * (v p.1 * φ j p.1) * ((starRingEnd ℂ) (φ j p.2) * (w p.2 * φ i p.2)) = ∑ x, ∑ i, ∫ (x_1 : TT × TT), (starRingEnd ℂ) (φ x x_1.1) * φ x x_1.2 * (φ i x_1.1 * (starRingEnd ℂ) (φ i x_1.2)) * (v x_1.1 * w x_1.2) -/ bring
lemma mel_conj (φ : Fin M → TT → ℂ) (w : TT → ℂ) : mel φ (fun x => conj (w x)) = (mel φ w)ᴴ := by ext; simp [mel, ← integral_conj]; /-> i✝ j✝ : Fin M  ⊢ ∫ (x : TT), (starRingEnd ℂ) (φ i✝ x) * ((starRingEnd ℂ) (w x) * φ j✝ x) = ∫ (x : TT), φ j✝ x * ((starRingEnd ℂ) (w x) * (starRingEnd ℂ) (φ i✝ x)) -/ bring
lemma tr_pw (w) : (mel (pw h) w).trace = M * ∫ x, w x := by simp [trace, mel, pw, mul_left_comm _ (w _)]
lemma pm_var {w : TT → ℂ} (c : Continuous w) : (∫ p, ‖w p.1 - w p.2‖ ^ 2 ∂pm h : ℝ) = 2 * ((mel (pw h) fun x => conj (w x) * w x).trace - ((mel (pw h) w)ᴴ * mel (pw h) w).trace) := by
  have m (v w) (d : Continuous v) (e : Continuous w) := (mel_mel (pw_cont h) d e).trans (pm_eq h _).symm
  --> m : ∀ (v w : TT → ℂ), Continuous v → Continuous w → (mel (pw h) v * mel (pw h) w).trace = ∫ (p : TT × TT), v p.1 * w p.2 ∂pm h
  have a := m (fun x => conj (w x) * w x) (fun _ => 1) (by fun_prop) (by fun_prop)
  --> a : ((mel (pw h) fun x => (starRingEnd ℂ) (w x) * w x) * mel (pw h) fun x => 1).trace = ∫ (p : TT × TT), (starRingEnd ℂ) (w p.1) * w p.1 * 1 ∂pm h
  have b := m (fun _ => 1) (fun x => conj (w x) * w x) (by fun_prop) (by fun_prop)
  --> b : ((mel (pw h) fun x => 1) * mel (pw h) fun x => (starRingEnd ℂ) (w x) * w x).trace = ∫ (p : TT × TT), 1 * ((starRingEnd ℂ) (w p.2) * w p.2) ∂pm h
  have d := m (fun x => conj (w x)) w (by fun_prop) c
  --> d : ((mel (pw h) fun x => (starRingEnd ℂ) (w x)) * mel (pw h) w).trace = ∫ (p : TT × TT), (starRingEnd ℂ) (w p.1) * w p.2 ∂pm h
  have e := m w (fun x => conj (w x)) c (by fun_prop)
  --> e : (mel (pw h) w * mel (pw h) fun x => (starRingEnd ℂ) (w x)).trace = ∫ (p : TT × TT), w p.1 * (starRingEnd ℂ) (w p.2) ∂pm h
  rw [trace_mul_comm] at e; simp only [pw_on, mul_one, one_mul, mel_conj, mul_comm (w _)] at a b d e
  --> a : ….trace = ∫ (p : TT × TT), (starRingEnd ℂ) (w p.1) * w p.1 ∂pm h
  --> b : (mel (pw h) …).trace = ∫ (p : TT × TT), (starRingEnd ℂ) (w p.2) * w p.2 ∂pm h
  --> d : ((mel (pw h) w)ᴴ * mel (pw h) w).trace = ∫ (p : TT × TT), (starRingEnd ℂ) (w p.1) * w p.2 ∂pm h
  --> e : ((mel (pw h) w)ᴴ * mel (pw h) w).trace = ∫ (p : TT × TT), (starRingEnd ℂ) (w p.2) * w p.1 ∂pm h
  rw [← integral_complex_ofReal]; simp only [Complex.ofReal_pow, ← Complex.conj_mul', map_sub, sub_mul, mul_sub]; lin [id]
  --> ⊢ ∫ (x : TT × TT), (starRingEnd ℂ) (w x.1) * w x.1 ∂pm h - ∫ (x : TT × TT), (starRingEnd ℂ) (w x.2) * w x.1 ∂pm h - (∫ (x : TT × TT), (starRingEnd ℂ) (w x.1) * w x.2 ∂pm h - ∫ (x : TT × TT), (starRingEnd ℂ) (w x.2) * w x.2 ∂pm h) = 2 * … - 2 * …
  linear_combination d + e - a - b
lemma fm_var {w : TT → ℂ} (c : Continuous w) (z : ∫ x, w x = 0) : ∫ X, ‖rho w X‖ ^ 2 ∂fm h = (∫ p, ‖w p.1 - w p.2‖ ^ 2 ∂pm h) / 2 := by
  have := mom2 (pw_cont h) (pw_on h) (v := fun x => conj (w x)) (by fun_prop) c
  --> this : ∫ (X : Fin M → TT), rho (fun x => (starRingEnd ℂ) (w x)) X * rho w X ∂dpp (pw h) = (mel (pw h) fun x => (starRingEnd ℂ) (w x) * w x).trace + ((mel (pw h) fun x => (starRingEnd ℂ) (w x)).trace * (mel (pw h) w).trace - ((mel (pw h) fun x => (starRingEnd ℂ) (w x)) * mel (pw h) w).trace)
  rw [tr_pw h w, z, mel_conj] at this
  --> this : … = … + ((mel (pw h) w)ᴴ.trace * (↑M * 0) - ((mel (pw h) w)ᴴ * mel (pw h) w).trace)
  rw [← Complex.ofReal_inj, Complex.ofReal_div, pm_var h c, ← integral_complex_ofReal]
  --> ⊢ ∫ (x : Fin M → TT), ↑(‖rho w x‖ ^ 2) ∂fm h = 2 * ((mel (pw h) fun x => (starRingEnd ℂ) (w x) * w x).trace - ((mel (pw h) w)ᴴ * mel (pw h) w).trace) / ↑2
  simp only [Complex.ofReal_pow, ← Complex.conj_mul', rho, map_sum]; /-> ⊢ ∫ (x : Fin M → TT), (∑ x_1, (starRingEnd ℂ) (w (x x_1))) * ∑ i, w (x i) ∂fm h = … -/ exact this.trans (by push_cast; /-> ⊢ … + ((mel (pw h) w)ᴴ.trace * (↑M * 0) - …) = 2 * ((mel (pw h) fun x => (starRingEnd ℂ) (w x) * w x).trace - ((mel (pw h) w)ᴴ * mel (pw h) w).trace) / 2 -/ ring)
lemma dpp_mean {φ : Fin M → TT → ℂ} (c : ∀ a, Continuous (φ a)) (o : mel φ (fun _ => 1) = 1) {w} (d : Continuous w) : ∫ X, rho w X ∂dpp φ = (mel φ w).trace := by
  simpa [o] using mom1 c (g := fun _ => 1) continuous_const d
def me (w : TT → ℂ) (k : ZZ) (a : Fin M) : ℂ := fc (fun x => w x * et (h a) x) k
def mq (w : TT → ℂ) (k : ZZ) (a : Fin M) : ℂ := if k ∈ univ.map h then 0 else me h w k a
lemma mq_sum {v w} (c : Continuous v) (d : Continuous w) (N : Matrix (Fin M) (Fin M) ℂ) : HasSum (fun k => ∑ a, ∑ b, conj (mq h v k a) * mq h w k b * N b a)
    ((mel (pw h) (fun x => conj (v x) * w x) - (mel (pw h) v)ᴴ * mel (pw h) w) * N).trace := by
  refine hasSum_sum fun a _ => hasSum_sum fun b _ => .mul_right _ ?_
  --> a : Fin M;  x✝¹ : a ∈ univ;  b : Fin M;  x✝ : b ∈ univ  ⊢ HasSum (fun k => …) ((fun j => … a j) b)
  convert! (pars1 (c.fun_mul (et_cont (h a))) (d.fun_mul (et_cont (h b)))).sub (hasSum_sum (s := univ.map h) fun k _ => hasSum_ite_eq k (conj (me h v k a) * me h w k b)) using 1
  --> ⊢ … = fun b_1 => (starRingEnd ℂ) (fc (fun i => v i * et (h a) i) b_1) * fc (fun i => w i * et (h b) i) b_1 - ∑ i ∈ Finset.map h univ, if b_1 = i then (starRingEnd ℂ) (me h v i a) * me h w i b else 0
  · ext k; rw [sum_ite_eq]; unfold mq me; /-> k : ZZ  ⊢ ((starRingEnd ℂ) (if k ∈ Finset.map h univ then 0 else fc (fun x => v x * et (h a) x) k) * if k ∈ Finset.map h univ then 0 else fc (fun x => w x * et (h b) x) k) = (starRingEnd ℂ) (fc (fun i => v i * et (h a) i) k) * fc (fun i => w i * et (h b) i) k - if k ∈ Finset.map h univ then (starRingEnd ℂ) (fc (fun x => v x * et (h a) x) k) * fc (fun x => w x * et (h b) x) k else 0 -/ split_ifs <;> simp
  --> ⊢ … b = (∫ (x : TT), (starRingEnd ℂ) (v x * et (h a) x) * (w x * et (h b) x)) - ∑ i ∈ Finset.map h univ, (starRingEnd ℂ) (me h v i a) * me h w i b
  simp only [Matrix.sub_apply, sum_map]; refine congrArg (· - _) ?_; simp [mel, pw]; /-> ⊢ ∫ (x : TT), (starRingEnd ℂ) (et (h a) x) * ((starRingEnd ℂ) (v x) * w x * et (h b) x) = ∫ (x : TT), (starRingEnd ℂ) (v x) * (starRingEnd ℂ) (et (h a) x) * (w x * et (h b) x) -/ bring
def kc (K : TT × TT → ℂ) (k l : ZZ) : ℂ := ∫ p : TT × TT, conj (et k p.1) * et l p.2 * (PF h p * K p)
lemma kc_bes {K} (c : Continuous K) {ι} (s : Finset ι) (j : ι → ZZ × ZZ) (i : Set.InjOn j s) : ∑ k ∈ s, ‖kc h K (j k).1 (j k).2‖ ^ 2 ≤ ∫ p, ‖K p‖ ^ 2 ∂pm h := by
  have := sum_le_hasSum (s.image j) (fun _ _ => sq_nonneg _) (pars2 ((PF_cont h).fun_mul c))
  --> this : ∑ i ∈ Finset.image j s, ‖∫ (p : TT × TT), (starRingEnd ℂ) (et i.1 p.1) * et i.2 p.2 * (PF h p * K p)‖ ^ 2 ≤ ∫ (x : TT × TT), ‖PF h x * K x‖ ^ 2
  simpa only [pm_eq, norm_mul, mul_pow, sum_image i, kc, smul_eq_mul]
lemma kc_prod {v w} (c : Continuous v) (d : Continuous w) (k l) : kc h (fun p => v p.1 * conj (w p.2)) k l = ∑ a, me h v k a * conj (me h w l a) := by
  simp only [me, fc, ← integral_conj, I_prod]; lin [kc, PF, Finset.sum_mul, Finset.mul_sum, map_mul, Complex.conj_conj]; /-> ⊢ ∑ i, ∫ (x : TT × TT), (starRingEnd ℂ) (et k x.1) * et l x.2 * (et (h i) x.1 * (starRingEnd ℂ) (et (h i) x.2) * (v x.1 * (starRingEnd ℂ) (w x.2))) = ∑ x, ∫ (p : TT × TT), (starRingEnd ℂ) (et k p.1) * (v p.1 * et (h x) p.1) * (et l p.2 * ((starRingEnd ℂ) (w p.2) * (starRingEnd ℂ) (et (h x) p.2))) -/ bring
lemma me_one (k a) : me h (fun _ => 1) k a = if k = h a then 1 else 0 := by simp [me, fc, et_orth]
lemma kc_sub {K L} (c : Continuous K) (d : Continuous L) (k l) : kc h (fun p => K p - L p) k l = kc h K k l - kc h L k l := by lin [kc, mul_sub]
lemma kc_mul (c) (K : _ → ℂ) (k l) : kc h (fun p => c * K p) k l = c * kc h K k l := by simp only [kc, ← integral_const_mul]; /-> ⊢ ∫ (p : TT × TT), (starRingEnd ℂ) (et k p.1) * et l p.2 * (PF h p * (c * K p)) = ∫ (a : TT × TT), c * ((starRingEnd ℂ) (et k a.1) * et l a.2 * (PF h a * K a)) -/ bring
def ei (t : ℝ) : ℂ := Complex.exp (Complex.I * t)
@[fun_prop] lemma ei_cont : Continuous ei := by unfold ei; fun_prop
@[simp] lemma ei_norm (t) : ‖ei t‖ = 1 := Complex.norm_exp_I_mul_ofReal _
@[simp] lemma ei_cm (t) : conj (ei t) * ei t = 1 := by simp [Complex.conj_mul']
lemma ei_neg (t) : ei (-t) = conj (ei t) := by simp [ei, ← Complex.exp_conj]
lemma ei_sub (s t) : ei (s - t) = ei s * conj (ei t) := by rw [← ei_neg]; /-> ⊢ ei (s - t) = ei s * ei (-t) -/ simp [ei, ← Complex.exp_add, sub_eq_add_neg, mul_add]
lemma ei_sum (f : Fin M → ℝ) : ei (∑ i, f i) = ∏ i, ei (f i) := by simp [ei, Finset.mul_sum, Complex.exp_sum]
lemma ei_rem (t) : ‖ei t - 1 - Complex.I * t‖ ≤ t ^ 2 / 2 := by
  wlog a : 0 ≤ t
  --> this : ∀ (t : ℝ), 0 ≤ t → ‖ei t - 1 - Complex.I * ↑t‖ ≤ t ^ 2 / 2;  a : ¬0 ≤ t
  · rw [← RCLike.norm_conj]; /-> ⊢ ‖(starRingEnd ℂ) (ei t - 1 - Complex.I * ↑t)‖ ≤ t ^ 2 / 2 -/ simpa [ei_neg] using this (-t) (by linarith)
  --> a : 0 ≤ t
  have d (x : ℝ) := (hasDerivAt_id' x).ofReal_comp.const_mul Complex.I
  --> d : ∀ (x : ℝ), HasDerivAt (fun y => Complex.I * ↑y) (Complex.I * ↑1) x
  refine image_norm_le_of_norm_deriv_right_le_deriv_boundary (by fun_prop) (fun x _ => (((d x).cexp.sub_const 1).fun_sub (d x)).hasDerivWithinAt) (by simp)
    (fun x => (hasDerivAt_pow 2 x).div_const 2) (fun x b => ?_) ⟨a, le_rfl⟩
  --> x : ℝ;  b : x ∈ Set.Ico 0 t
  --> ⊢ ‖Complex.exp (Complex.I * ↑x) * (Complex.I * ↑1) - Complex.I * ↑1‖ ≤ ↑2 * x ^ (2 - 1) / 2
  rw [← sub_one_mul]; /-> ⊢ ‖(Complex.exp (Complex.I * ↑x) - 1) * (Complex.I * ↑1)‖ ≤ ↑2 * x ^ (2 - 1) / 2 -/ simpa [abs_of_nonneg b.1] using Real.norm_exp_I_mul_ofReal_sub_one_le (x := x)

end J
end
end Tor
section Key
open MeasureTheory Real Finset Filter Topology ComplexConjugate FourierTransform SchwartzMap RealInnerProductSpace noncomputable section namespace J
variable {M : ℕ}
open Matrix Equiv
variable (h : Fin M ↪ ZZ)
def Rm (f : TT → ℝ) (X : Fin M → TT) : ℂ := ei (∑ i, f (X i)) - (∫ X, ei (∑ i, f (X i)) ∂fm h) - Complex.I * rho (f ·) X
def mn (n : ℕ) (f : TT → ℝ) : ℝ := ∫ p, (f p.1 - f p.2) ^ n ∂pm h
def Sq (q : ZZ) : ℝ := #{a | q + h a ∉ univ.map h}
def sb (t : ℝ) (f : TT → ℝ) : ℝ := (1 + t) / 8 * mn h 4 f + (1 + t⁻¹) / 32 * mn h 2 f ^ 3
set_option maxHeartbeats 1000000 in
theorem key {f : TT → ℝ} (c : Continuous f) {x0} (r : ∀ x, f (x0 - x) = -f x) (sm : mn h 2 f < 4) {t} (t0 : 0 < t) :
    (∀ Q : Finset ZZ, ∑ q ∈ Q, ‖∫ X, conj (rho (et q) X) * Rm h f X ∂fm h‖ ^ 2 / Sq h q ≤ sb h t f) ∧ ∫ X, ‖Rm h f X‖ ^ 2 ∂fm h ≤ mn h 2 f ^ 2 / 8 + sb h t f := by
  have f0 : ∫ x, (f x : ℂ) = 0 := by simpa [r, integral_neg, CharZero.neg_eq_self_iff] using integral_sub_left_eq_self (fun x => (f x : ℂ)) volume x0
  have cf : Continuous fun x => (f x : ℂ) := by fun_prop
  have cg : Continuous fun x => ei (f x) := by fun_prop
  have v : ∫ X, (∑ i, f (X i)) ^ 2 ∂fm h = mn h 2 f / 2 := by simpa only [rho, ← Complex.ofReal_sum, ← Complex.ofReal_sub, Complex.norm_real, norm_eq_abs, sq_abs, mn] using fm_var h cf f0
  obtain ⟨z, hz⟩ := Complex.conj_eq_iff_real.1 (Eq.trans (by simp [r, ei_neg, integral_conj]) (fm_refl h (fun X => ei (∑ i, f (X i))) x0))
  --> z : ℝ;  hz : ∫ (X : Fin M → TT), ei (∑ i, f (X i)) ∂fm h = ↑z
  have z1 : 1 - mn h 2 f / 2 / 2 ≤ z := by
    have := I_le (μ := fm h) fun X => one_sub_sq_div_two_le_cos (x := ∑ i, f (X i))
    --> this : ∫ (x : Fin M → TT), 1 - (∑ i, f (x i)) ^ 2 / 2 ∂fm h ≤ ∫ (x : Fin M → TT), cos (∑ i, f (x i)) ∂fm h
    lin [v] at this; rw [← Complex.ofReal_re z, ← hz, int_re (ci (by fun_prop))]; /-> this : ∫ (x : Fin M → TT), 1 ∂fm h - mn h 2 f / 2 / 2 ≤ ∫ (x : Fin M → TT), cos (∑ i, f (x i)) ∂fm h  ⊢ 1 - mn h 2 f / 2 / 2 ≤ ∫ (x : Fin M → TT), (ei (∑ i, f (x i))).re ∂fm h -/ simpa [ei, Complex.exp_re] using this
  set A := mel (pw h) fun x => ei (f x) with hA
  have dA : A.det = z := by rw [← hz, ← mom0 (pw_cont h) cg]; /-> ⊢ ∫ (X : Fin M → TT), ∏ i, ei (f (X i)) ∂dpp (pw h) = ∫ (X : Fin M → TT), ei (∑ i, f (X i)) ∂fm h -/ simp only [ei_sum, fm]
  let B (N : Matrix (Fin M) (Fin M) ℂ) (k a) := ∑ b, mq h (fun x => ei (f x)) k b * N b a
  have hB (N) : HasSum (fun k => ∑ a, ‖B N k a‖ ^ 2) ((1 - Aᴴ * A) * (N * Nᴴ)).trace.re := by
    have := Complex.hasSum_re (mq_sum h cg cg (N * Nᴴ))
    --> this : HasSum (fun x => (∑ a, ∑ b, (starRingEnd ℂ) (mq h (fun x => ei (f x)) x a) * mq h (fun x => ei (f x)) x b * (N * Nᴴ) b a).re) (((mel (pw h) fun x => (starRingEnd ℂ) (ei (f x)) * ei (f x)) - (mel (pw h) fun x => ei (f x))ᴴ * mel (pw h) fun x => ei (f x)) * (N * Nᴴ)).trace.re
    simp only [ei_cm, pw_on] at this; refine this.congr_fun fun k => ?_
    --> this : HasSum … ((1 - …) * (N * Nᴴ)).trace.re;  k : ZZ
    --> ⊢ ∑ a, ‖B N k a‖ ^ 2 = (∑ a, ∑ b, (starRingEnd ℂ) (mq h (fun x => ei (f x)) k a) * mq h (fun x => ei (f x)) k b * (N * Nᴴ) b a).re
    simp only [← re_cm, ← Complex.re_sum, B, map_sum, sum_mul_sum]; congr 1
    --> ⊢ ∑ i, ∑ i_1, ∑ j, (starRingEnd ℂ) (mq h (fun x => ei (f x)) k i_1 * N i_1 i) * (mq h (fun x => ei (f x)) k j * N j i) = ∑ a, …
    rw [sum_comm]; bnd; rw [sum_comm]; simp [Matrix.mul_apply, Finset.mul_sum]; /-> x✝¹ : Fin M;  x✝ : x✝¹ ∈ univ  ⊢ ∑ x, ∑ x_1, (starRingEnd ℂ) (mq h (fun x => ei (f x)) k x✝¹) * (starRingEnd ℂ) (N x✝¹ x_1) * (mq h (fun x => ei (f x)) k x * N x x_1) = ∑ b, ∑ i, (starRingEnd ℂ) (mq h (fun x => ei (f x)) k x✝¹) * mq h (fun x => ei (f x)) k b * (N b i * (starRingEnd ℂ) (N x✝¹ i)) -/ bring
  obtain ⟨z2, s1, s2⟩ := spec A (t := mn h 2 f / 2) (by linarith) dA (fun N => (hB N).nonneg fun _ => by positivity) (by
    --> ⊢ (1 - Aᴴ * A).trace.re ≤ mn h 2 f / 2
    have a := congrArg Complex.re (pm_var h cg)
    --> a : (↑(∫ (p : TT × TT), ‖ei (f p.1) - ei (f p.2)‖ ^ 2 ∂pm h)).re = (2 * ((mel (pw h) fun x => (starRingEnd ℂ) (ei (f x)) * ei (f x)).trace - ((mel (pw h) fun x => ei (f x))ᴴ * mel (pw h) fun x => ei (f x)).trace)).re
    have b : ∫ p, ‖ei (f p.1) - ei (f p.2)‖ ^ 2 ∂pm h ≤ mn h 2 f := I_le fun p => by
      --> p : TT × TT  ⊢ ‖ei (f p.1) - ei (f p.2)‖ ^ 2 ≤ (f p.1 - f p.2) ^ 2
      grw [← sq_abs (_ - _), ← norm_eq_abs, ← Real.norm_exp_I_mul_ofReal_sub_one_le, ← ei, ei_sub, ← ei_cm (f p.2), mul_comm, ← mul_sub]; /-> ⊢ ‖ei (f p.1) - ei (f p.2)‖ ^ 2 ≤ ‖(starRingEnd ℂ) (ei (f p.2)) * (ei (f p.1) - ei (f p.2))‖ ^ 2 -/ simp
    simp [pw_on, ← hA] at a ⊢; /-> a : ∫ (p : TT × TT), ‖ei (f p.1) - ei (f p.2)‖ ^ 2 ∂pm h = 2 * (↑M - (Aᴴ * A).trace.re)  ⊢ ↑M ≤ mn h 2 f / 2 + (Aᴴ * A).trace.re -/ linarith)
  --> z2 : z ≤ 1
  --> s1 : ((1 - Aᴴ * A) * ((A.adjugate - Aᴴ) * (A.adjugate - Aᴴ)ᴴ)).trace.re ≤ (1 - z) ^ 2 * (mn h 2 f / 2)
  --> s2 : 1 - z ^ 2 - ((1 - Aᴴ * A) * (A.adjugate * A.adjugateᴴ)).trace.re ≤ (mn h 2 f / 2) ^ 2 / 2
  have mean {w : TT → ℂ} (c : Continuous w) (z : ∫ x, w x = 0) : ∫ X, conj (rho w X) ∂fm h = 0 := by simp [integral_conj, fm, dpp_mean (pw_cont h) (pw_on h) c, tr_pw, z]
  have hY {w : TT → ℂ} (c : Continuous w) (z : ∫ x, w x = 0) : HasSum (fun k => ∑ a, conj (mq h w k a) * B A.adjugate k a) (∫ X, conj (rho w X) * ei (∑ i, f (X i)) ∂fm h) := by
    convert mq_sum h c cg A.adjugate using 1
    --> ⊢ … = fun k => ∑ a, ∑ b, (starRingEnd ℂ) (mq h w k a) * mq h (fun x => ei (f x)) k b * A.adjugate b a
    · simp only [B, Finset.mul_sum, mul_assoc]
    --> ⊢ ∫ (X : Fin M → TT), … ∂fm h = (((mel (pw h) fun x => (starRingEnd ℂ) (w x) * ei (f x)) - (mel (pw h) w)ᴴ * mel (pw h) fun x => ei (f x)) * A.adjugate).trace
    simp only [ei_sum, rho, map_sum]; refine (mom1 (w := fun x => conj (w x)) (pw_cont h) cg (by fun_prop)).trans ?_
    --> ⊢ (… * (mel (pw h) fun x => ei (f x)).adjugate).trace = (((mel (pw h) fun x => (starRingEnd ℂ) (w x) * ei (f x)) - …) * A.adjugate).trace
    simp [sub_mul, mul_assoc, ← hA, mul_adjugate, tr_pw, z]
  have hK {w : TT → ℂ} (c : Continuous w) : HasSum (fun k => ∑ a, conj (mq h w k a) * mq h (f ·) k a) (∫ X, conj (rho w X) * rho (f ·) X ∂fm h) := by
    convert mq_sum h c cf 1 using 1
    --> ⊢ … = fun k => ∑ a, ∑ b, (starRingEnd ℂ) (mq h w k a) * mq h (fun x => ↑(f x)) k b * 1 b a
    · simp [one_apply]
    --> ⊢ ∫ (X : Fin M → TT), … ∂fm h = (((mel (pw h) fun x => (starRingEnd ℂ) (w x) * ↑(f x)) - (mel (pw h) w)ᴴ * mel (pw h) fun x => ↑(f x)) * 1).trace
    simp only [rho, map_sum]; refine (mom2 (v := fun x => conj (w x)) (pw_cont h) (pw_on h) (by fun_prop) cf).trans ?_
    --> ⊢ ….trace + ((mel (pw h) fun x => (starRingEnd ℂ) (w x)).trace * (mel (pw h) fun x => ↑(f x)).trace - ((mel (pw h) fun x => (starRingEnd ℂ) (w x)) * mel (pw h) fun x => ↑(f x)).trace) = (((mel (pw h) fun x => (starRingEnd ℂ) (w x) * ↑(f x)) - …) * 1).trace
    simp [tr_pw, f0, mel_conj, sub_eq_add_neg]
  let D (k a) := B A.adjugate k a - Complex.I * mq h (f ·) k a
  have hD (s) : ∑ k ∈ s, ∑ a, ‖D k a‖ ^ 2 ≤ sb h t f := by
    let R (p : TT × TT) := ei (f p.1 - f p.2) - 1 - Complex.I * (f p.1 - f p.2 : ℝ)
    have e (k) (o : k ∉ univ.map h) (a) : D k a = kc h R k (h a) + B (A.adjugate - Aᴴ) k a := by
      rw [show R = fun p => ei (f p.1) * conj (ei (f p.2)) - 1 * conj (1 + Complex.I * f p.2) - Complex.I * (f p.1 * conj 1) by ext; simp [R, ei_sub]; /-> x✝ : TT × TT  ⊢ ei (f x✝.1) * (starRingEnd ℂ) (ei (f x✝.2)) - 1 - Complex.I * (↑(f x✝.1) - ↑(f x✝.2)) = ei (f x✝.1) * (starRingEnd ℂ) (ei (f x✝.2)) - (1 + -(Complex.I * ↑(f x✝.2))) - Complex.I * ↑(f x✝.1) -/ ring,
        kc_sub h (by fun_prop) (by fun_prop), kc_sub h (by fun_prop) (by fun_prop), kc_mul h Complex.I, kc_prod h cg cg,
        kc_prod h (v := fun _ => 1) (w := fun x => 1 + Complex.I * f x) (by fun_prop) (by fun_prop), kc_prod h (w := fun _ => 1) cf (by fun_prop)]
      --> ⊢ D k a = ∑ a_1, me h (fun x => ei (f x)) k a_1 * (starRingEnd ℂ) (me h (fun x => ei (f x)) (h a) a_1) - ∑ a_1, me h (fun x => 1) k a_1 * (starRingEnd ℂ) (me h (fun x => 1 + Complex.I * ↑(f x)) (h a) a_1) - Complex.I * ∑ a_1, me h (fun x => ↑(f x)) k a_1 * (starRingEnd ℂ) (me h (fun x => 1) (h a) a_1) + B (A.adjugate - Aᴴ) k a
      simp only [D, B, mq, o, if_false]; simp [eq_comm (b := k)] at o
      --> o : ∀ (x : Fin M), ¬k = h x
      --> ⊢ ∑ x, me h (fun x => ei (f x)) k x * A.adjugate x a - Complex.I * me h (fun x => ↑(f x)) k a = … + ∑ x, me h (fun x => ei (f x)) k x * (A.adjugate - Aᴴ) x a
      simp [me_one, o, apply_ite conj, mul_sub, show ∀ b, A a b = me h (fun x => ei (f x)) (h a) b from fun _ => rfl]
    have b := kc_bes h (K := R) (by fun_prop) ((s \ univ.map h) ×ˢ univ) (fun p : _ × Fin M × Bool => if p.2.2 then (p.1, h p.2.1) else (h p.2.1, p.1)) (by
      --> ⊢ Set.InjOn (fun p => if p.2.2 = true then (p.1, h p.2.1) else (h p.2.1, p.1)) ↑((s \ Finset.map h univ) ×ˢ univ)
      rintro ⟨k, a, _ | _⟩ p ⟨l, b, _ | _⟩ q <;> simp at p q ⊢ <;> simp +contextual [p.2, (q.2 _), Ne.symm (p.2 _)])
    --> b : ∑ k ∈ (s \ Finset.map h univ) ×ˢ univ, ‖kc h R (if k.2.2 = true then (k.1, h k.2.1) else (h k.2.1, k.1)).1 (if k.2.2 = true then (k.1, h k.2.1) else (h k.2.1, k.1)).2‖ ^ 2 ≤ ∫ (p : TT × TT), ‖R p‖ ^ 2 ∂pm h
    have y (k l) : kc h R k l = conj (kc h R l k) := by
      rw [kc, kc, ← integral_conj]; refine .trans (icg fun p => ?_) (integral_prod_swap _)
      --> p : TT × TT
      --> ⊢ (starRingEnd ℂ) (et k p.1) * et l p.2 * (PF h p * R p) = (starRingEnd ℂ) ((starRingEnd ℂ) (et l p.swap.1) * et k p.swap.2 * (PF h p.swap * R p.swap))
      simp [R, ei_sub, PF, mul_comm (conj _)]; left; left; /-> ⊢ ei (f p.1) * (starRingEnd ℂ) (ei (f p.2)) - 1 - Complex.I * (↑(f p.1) - ↑(f p.2)) = ei (f p.1) * (starRingEnd ℂ) (ei (f p.2)) - 1 + Complex.I * (↑(f p.2) - ↑(f p.1)) -/ ring
    simp only [sum_product, Fintype.sum_prod_type, Fintype.sum_bool, if_true, Bool.false_eq_true, if_false, y (h _), RCLike.norm_conj, sum_add_distrib] at b
    --> b : ∑ x ∈ s \ Finset.map h univ, ∑ x_1, ‖kc h R x (h x_1)‖ ^ 2 + ∑ x ∈ s \ Finset.map h univ, ∑ x_1, ‖kc h R x (h x_1)‖ ^ 2 ≤ ∫ (p : TT × TT), ‖R p‖ ^ 2 ∂pm h
    have m : ∫ p, ‖R p‖ ^ 2 ∂pm h ≤ mn h 4 f / 4 := by rw [mn, ← integral_div]; /-> ⊢ ∫ (p : TT × TT), ‖R p‖ ^ 2 ∂pm h ≤ ∫ (a : TT × TT), (f a.1 - f a.2) ^ 4 / 4 ∂pm h -/ exact I_le fun p => by simp only [R]; grw [ei_rem]; /-> p : TT × TT  ⊢ ((f p.1 - f p.2) ^ 2 / 2) ^ 2 ≤ (f p.1 - f p.2) ^ 4 / 4 -/ linarith
    have n := (sum_le_hasSum (s \ univ.map h) (fun _ _ => by positivity) (hB _)).trans s1
    --> n : ∑ i ∈ s \ Finset.map h univ, ∑ a, ‖B (A.adjugate - Aᴴ) i a‖ ^ 2 ≤ (1 - z) ^ 2 * (mn h 2 f / 2)
    have : 0 ≤ mn h 2 f := by unfold mn; /-> ⊢ 0 ≤ ∫ (p : TT × TT), (f p.1 - f p.2) ^ 2 ∂pm h -/ positivity
    grw [pow_le_pow_left₀ (sub_nonneg.2 z2) (sub_le_comm.1 z1) 2] at n
    --> n : ∑ i ∈ s \ Finset.map h univ, ∑ a, ‖B (A.adjugate - Aᴴ) i a‖ ^ 2 ≤ (mn h 2 f / 2 / 2) ^ 2 * (mn h 2 f / 2)
    rw [← sum_subset (sdiff_subset (t := univ.map h)) fun k a b => by simp only [Finset.mem_sdiff, a, true_and, not_not] at b; simp only [D, B, mq, b]; /-> k : ZZ;  a : k ∈ s;  b : k ∈ Finset.map h univ  ⊢ ∑ x, ‖∑ x_1, (if True then 0 else me h (fun x => ei (f x)) k x_1) * A.adjugate x_1 x - Complex.I * if True then 0 else me h (fun x => ↑(f x)) k x‖ ^ 2 = 0 -/ simp]
    --> ⊢ ∑ x ∈ s \ Finset.map h univ, ∑ a, ‖D x a‖ ^ 2 ≤ sb h t f
    refine (sum_le_sum fun k o => sum_le_sum fun a _ => (?_ : _ ≤ (1 + t) * ‖kc h R k (h a)‖ ^ 2 + (1 + t⁻¹) * ‖B (A.adjugate - Aᴴ) k a‖ ^ 2)).trans ?_
    --> k : ZZ;  o : k ∈ s \ Finset.map h univ;  a : Fin M;  x✝ : a ∈ univ
    --> ⊢ ‖D k a‖ ^ 2 ≤ (1 + t) * ‖kc h R k (h a)‖ ^ 2 + (1 + t⁻¹) * ‖B (A.adjugate - Aᴴ) k a‖ ^ 2
    · grw [e k (Finset.mem_sdiff.1 o).2, norm_add_le]; field_simp; /-> ⊢ (‖kc h R k (h a)‖ + ‖B (A.adjugate - Aᴴ) k a‖) ^ 2 * t ≤ ‖kc h R k (h a)‖ ^ 2 * t * (1 + t) + ‖B (A.adjugate - Aᴴ) k a‖ ^ 2 * (t + 1) -/ linarith only [sq_nonneg (t * ‖kc h R k (h a)‖ - ‖B (A.adjugate - Aᴴ) k a‖)]
    --> ⊢ ∑ i ∈ s \ Finset.map h univ, ∑ i_1, ((1 + t) * ‖kc h R i (h i_1)‖ ^ 2 + (1 + t⁻¹) * ‖B (A.adjugate - Aᴴ) i i_1‖ ^ 2) ≤ sb h t f
    simp only [sum_add_distrib, ← Finset.mul_sum, sb]
    --> ⊢ (1 + t) * ∑ i ∈ s \ Finset.map h univ, ∑ i_1, ‖kc h R i (h i_1)‖ ^ 2 + (1 + t⁻¹) * ∑ i ∈ s \ Finset.map h univ, ∑ i_1, ‖B (A.adjugate - Aᴴ) i i_1‖ ^ 2 ≤ (1 + t) / 8 * mn h 4 f + (1 + t⁻¹) / 32 * mn h 2 f ^ 3
    linear_combination (1 + t) / 2 * (b + m) + (1 + t⁻¹) * n
  refine ⟨fun Q => ?_, ?_⟩
  --> Q : Finset ZZ
  --> ⊢ ∑ q ∈ Q, ‖∫ (X : Fin M → TT), (starRingEnd ℂ) (rho (et q) X) * Rm h f X ∂fm h‖ ^ 2 / Sq h q ≤ sb h t f
  · refine le_trans ?_ (hD (image₂ (· + h ·) Q univ))
    --> ⊢ … ≤ ∑ k ∈ image₂ (fun x1 x2 => x1 + h x2) Q univ, ∑ a, ‖D k a‖ ^ 2
    refine (sum_le_sum (g := fun q => ∑ a, ‖D (q + h a) a‖ ^ 2) fun q _ => ?_).trans ?_
    swap
    --> ⊢ ∑ i ∈ Q, ∑ a, ‖D (i + h a) a‖ ^ 2 ≤ ∑ k ∈ image₂ (fun x1 x2 => x1 + h x2) Q univ, ∑ a, ‖D k a‖ ^ 2
    · simp only [sum_comm (t := univ)]
      --> ⊢ ∑ y, ∑ x ∈ Q, ‖D (x + h y) y‖ ^ 2 ≤ ∑ y, ∑ x ∈ image₂ (fun x1 x2 => x1 + h x2) Q univ, ‖D x y‖ ^ 2
      exact sum_le_sum fun a _ => (sum_image (f := fun k => ‖D k a‖ ^ 2) (add_left_injective (h a)).injOn).symm.trans_le (sum_le_sum_of_subset_of_nonneg (image_subset_image₂_left (f := (· + h ·)) (mem_univ a)) fun _ _ _ => sq_nonneg _)
    --> q : ZZ;  x✝ : q ∈ Q
    --> ⊢ ‖∫ (X : Fin M → TT), (starRingEnd ℂ) (rho (et q) X) * Rm h f X ∂fm h‖ ^ 2 / Sq h q ≤ ∑ a, ‖D (q + h a) a‖ ^ 2
    by_cases q0 : q = 0
    --> q0 : q = 0
    · simp [q0, Sq]; /-> ⊢ 0 ≤ ∑ x, ‖D (h x) x‖ ^ 2 -/ positivity
    --> q0 : ¬q = 0
    have z := (et_int q).trans (if_neg q0)
    --> hz : ∫ (X : Fin M → TT), ei (∑ i, f (X i)) ∂fm h = ↑z✝;  z1 : 1 - mn h 2 f / 2 / 2 ≤ z✝
    --> dA : A.det = ↑z✝;  z2 : z✝ ≤ 1
    --> s1 : ((1 - Aᴴ * A) * ((A.adjugate - Aᴴ) * (A.adjugate - Aᴴ)ᴴ)).trace.re ≤ (1 - z✝) ^ 2 * (mn h 2 f / 2)
    --> s2 : 1 - z✝ ^ 2 - ((1 - Aᴴ * A) * (A.adjugate * A.adjugateᴴ)).trace.re ≤ (mn h 2 f / 2) ^ 2 / 2
    --> z : ∫ (x : TT), et q x = 0
    have e : ∫ X, conj (rho (et q) X) * Rm h f X ∂fm h = ∑ a with q + h a ∉ univ.map h, D (q + h a) a := by
      lin [Rm, hz, mul_sub, mul_left_comm _ Complex.I, mean (et_cont q) z, zero_mul, sub_zero]
      --> ⊢ ∫ (x : Fin M → TT), (starRingEnd ℂ) (rho (et q) x) * ei (∑ i, f (x i)) ∂fm h - Complex.I * ∫ (a : Fin M → TT), (starRingEnd ℂ) (rho (et q) a) * rho (fun x => ↑(f x)) a ∂fm h = …
      refine ((hY (et_cont q) z).sub ((hK (et_cont q)).mul_left _)).unique ((hasSum_sum fun a _ => hasSum_ite_eq (q + h a) _).congr_fun fun k => ?_)
      --> k : ZZ
      --> ⊢ ∑ a, (starRingEnd ℂ) (mq h (et q) k a) * B A.adjugate k a - Complex.I * ∑ a, (starRingEnd ℂ) (mq h (et q) k a) * mq h (fun x => ↑(f x)) k a = ∑ i with q + h i ∉ Finset.map h univ, if k = q + h i then D (q + h i) i else 0
      rw [Finset.mul_sum, ← sum_sub_distrib, sum_filter]; refine sum_congr rfl fun a _ => ?_
      --> a : Fin M;  x✝ : a ∈ univ
      --> ⊢ … - Complex.I * ((starRingEnd ℂ) (mq h (et q) k a) * mq h (fun x => ↑(f x)) k a) = if q + h a ∉ Finset.map h univ then if k = q + h a then D (q + h a) a else 0 else 0
      rw [mq]; simp only [me, fc, ← et_add, et_orth]; by_cases e : k = q + h a
      --> e : k = q + h a
      --> ⊢ (starRingEnd ℂ) (if k ∈ Finset.map h univ then 0 else if k = q + h a then 1 else 0) * B A.adjugate k a - Complex.I * ((starRingEnd ℂ) (if k ∈ Finset.map h univ then 0 else if k = q + h a then 1 else 0) * mq h (fun x => ↑(f x)) k a) = …
      · simp only [← e]; /-> ⊢ (starRingEnd ℂ) (if k ∈ Finset.map h univ then 0 else if True then 1 else 0) * B A.adjugate k a - Complex.I * ((starRingEnd ℂ) (if k ∈ Finset.map h univ then 0 else if True then 1 else 0) * mq h (fun x => ↑(f x)) k a) = if k ∉ Finset.map h univ then if True then D k a else 0 else 0 -/ split_ifs <;> simp [D]
      --> e : ¬k = q + h a
      --> ⊢ (starRingEnd ℂ) (if k ∈ Finset.map h univ then 0 else if k = q + h a then 1 else 0) * B A.adjugate k a - Complex.I * ((starRingEnd ℂ) (if k ∈ Finset.map h univ then 0 else if k = q + h a then 1 else 0) * mq h (fun x => ↑(f x)) k a) = …
      simp [e]
    refine div_le_of_le_mul₀ (Nat.cast_nonneg _) (by positivity) ?_
    --> ⊢ … ≤ (∑ a, ‖D (q + h a) a‖ ^ 2) * Sq h q
    grw [e, norm_sum_le, sq_sum_le_card_mul_sum_sq, mul_comm, Sq]; gcongr; /-> ⊢ {a | q + h a ∉ Finset.map h univ} ⊆ univ -/ simp
  --> ⊢ ∫ (X : Fin M → TT), ‖Rm h f X‖ ^ 2 ∂fm h ≤ mn h 2 f ^ 2 / 8 + sb h t f
  have a := (((hB A.adjugate).add (Complex.hasSum_re (hK cf))).sub ((Complex.hasSum_im (hY cf f0)).mul_left 2)).congr_fun (g := fun k => ∑ a, ‖D k a‖ ^ 2) fun k => by
    --> k : ZZ
    --> ⊢ ∑ a, ‖D k a‖ ^ 2 = ∑ a, ‖B A.adjugate k a‖ ^ 2 + (∑ a, (starRingEnd ℂ) (mq h (fun x => ↑(f x)) k a) * mq h (fun x => ↑(f x)) k a).re - 2 * (∑ a, (starRingEnd ℂ) (mq h (fun x => ↑(f x)) k a) * B A.adjugate k a).im
    simp only [Complex.re_sum, Complex.im_sum, Finset.mul_sum, ← sum_add_distrib, ← sum_sub_distrib, ← re_cm, D]; bnd; simp; /-> x✝¹ : Fin M;  x✝ : x✝¹ ∈ univ  ⊢ (long) -/ ring
  --> a : HasSum (fun k => ∑ a, ‖D k a‖ ^ 2) (((1 - Aᴴ * A) * (A.adjugate * A.adjugateᴴ)).trace.re + (∫ (X : Fin M → TT), (starRingEnd ℂ) (rho (fun x => ↑(f x)) X) * rho (fun x => ↑(f x)) X ∂fm h).re - 2 * (∫ (X : Fin M → TT), (starRingEnd ℂ) (rho (fun x => ↑(f x)) X) * ei (∑ i, f (X i)) ∂fm h).im)
  have a := hasSum_le_of_sum_le a hD
  --> a : … - … ≤ sb h t f
  have e (X) : ‖Rm h f X‖ ^ 2 = (conj (ei (∑ i, f (X i))) * ei (∑ i, f (X i)) + z * z - 2 * z * ei (∑ i, f (X i)) + conj (rho (f ·) X) * rho (f ·) X
      + 2 * Complex.I * (conj (rho (f ·) X) * ei (∑ i, f (X i)))).re := by rw [← re_cm, Rm, hz]; simp [rho, -ei_cm]; /-> ⊢ ((ei (∑ i, f (X i))).re - z) * ((ei (∑ i, f (X i))).re - z) - (-(ei (∑ i, f (X i))).im + ∑ i, f (X i)) * ((ei (∑ i, f (X i))).im - ∑ i, f (X i)) = (ei (∑ i, f (X i))).re * (ei (∑ i, f (X i))).re + (ei (∑ i, f (X i))).im * (ei (∑ i, f (X i))).im + z * z - 2 * z * (ei (∑ i, f (X i))).re + (∑ i, f (X i)) * ∑ i, f (X i) + -(2 * ((∑ i, f (X i)) * (ei (∑ i, f (X i))).im)) -/ ring
  simp only [e, ei_cm]; rw [← int_re (ci (by fun_prop))]; lin [hz]; simp; /-> ⊢ 1 + z * z - 2 * z * z + (∫ (x : Fin M → TT), (starRingEnd ℂ) (rho (fun x => ↑(f x)) x) * rho (fun x => ↑(f x)) x ∂fm h).re ≤ mn h 2 f ^ 2 / 8 + sb h t f + 2 * (∫ (a : Fin M → TT), (starRingEnd ℂ) (rho (fun x => ↑(f x)) a) * ei (∑ i, f (a i)) ∂fm h).im -/ linarith

end J
end
end Key
section Der
open MeasureTheory Real Finset Filter Topology ComplexConjugate FourierTransform SchwartzMap RealInnerProductSpace noncomputable section namespace J
variable {M : ℕ}
def SmT (F : (Fin M → TT) → ℂ) : Prop := ContDiff ℝ (⊤ : ℕ∞) fun x : Fin M → Space => F fun i => pj (x i)
lemma lift_cont {F : (Fin M → TT) → ℂ} (h : Continuous fun x : Fin M → Space => F fun i => pj (x i)) : Continuous F :=
  (IsOpenQuotientMap.piMap fun _ => pj_q).continuous_comp_iff.1 h
def e3 (c : Fin 3) : Space := EuclideanSpace.single c 1
def mvT (Z : Fin M → TT) (i : Fin M) (c : Fin 3) (t : ℝ) (j : Fin M) : TT := Z j + pj (t • (Pi.single i (e3 c) : Fin M → Space) j)
def DT (F : (Fin M → TT) → ℂ) (i : Fin M) (c : Fin 3) (Z : Fin M → TT) : ℂ := deriv (fun t => F (mvT Z i c t)) 0
@[simp] lemma pj_zero : pj 0 = 0 := rfl
@[simp] lemma mvT_zero (Z : Fin M → TT) (i c) : mvT Z i c 0 = Z := by ext1; /-> ⊢ mvT Z i c 0 x✝ = Z x✝ -/ simp [mvT]
lemma et_der (q) (Z : Fin M → TT) (i c j) : HasDerivAt (fun t => et q (mvT Z i c t j)) (if j = i then 2 * π * Complex.I * q c * et q (Z j) else 0) 0 := by
  simp only [mvT, et_add', et_pj, real_inner_smul_right]
  --> ⊢ HasDerivAt (fun t => et q (Z j) * ee (t * ⟪zv q, Pi.single i (e3 c) j⟫)) … 0
  refine ((((((hasDerivAt_id' 0).mul_const _).const_mul _).ofReal_comp.mul_const _).cexp).const_mul _).congr_deriv ?_
  --> ⊢ et q (Z j) * (Complex.exp (↑(2 * π * (0 * ⟪zv q, Pi.single i (e3 c) j⟫)) * Complex.I) * (↑(2 * π * (1 * ⟪zv q, Pi.single i (e3 c) j⟫)) * Complex.I)) = if j = i then … else 0
  split_ifs with h <;> simp [h, e3, EuclideanSpace.inner_single_right, zv, sp]; /-> h : j = i  ⊢ et q (Z i) * (2 * ↑π * ↑(q c) * Complex.I) = 2 * ↑π * Complex.I * ↑(q c) * et q (Z i) -/ ring
namespace SmT
variable {F : (Fin M → TT) → ℂ} (s : SmT F) (i : Fin M) (c : Fin 3)
include s
lemma cont : Continuous F := lift_cont (ContDiff.continuous s)
lemma der0 (x : Fin M → Space) (t : ℝ) : HasDerivAt (fun t => F (mvT (fun i => pj (x i)) i c t)) (fderiv ℝ (fun x : Fin M → Space => F fun i => pj (x i)) (x + t • (Pi.single i (e3 c) : Fin M → Space)) (Pi.single i (e3 c))) t :=
  (ContDiff.differentiable s (by simp) _).hasFDerivAt.comp_hasDerivAt (f := fun t : ℝ => x + t • (Pi.single i (e3 c) : Fin M → Space)) t ((((hasDerivAt_id' t).smul_const _).const_add x).congr_deriv (one_smul _ _))
lemma lift (x : Fin M → Space) : DT F i c (fun i => pj (x i)) = fderiv ℝ (fun x : Fin M → Space => F fun i => pj (x i)) x (Pi.single i (e3 c)) := (s.der0 i c x 0).deriv.trans (by simp)
lemma der (Z t) : HasDerivAt (fun t => F (mvT Z i c t)) (DT F i c (mvT Z i c t)) t := by
  obtain ⟨x, rfl⟩ := pj_q.1.comp_left Z; /-> x : Fin M → Space  ⊢ HasDerivAt (fun t => F (mvT ((fun x => pj ∘ x) x) i c t)) (DT F i c (mvT ((fun x => pj ∘ x) x) i c t)) t -/ exact (s.der0 i c x t).congr_deriv (s.lift i c (x + t • (Pi.single i (e3 c) : Fin M → Space))).symm
lemma dc : Continuous (DT F i c) := lift_cont (by simp only [s.lift]; /-> ⊢ Continuous fun x => (fderiv ℝ (fun x => F fun i => pj (x i)) x) (Pi.single i (e3 c)) -/ exact (ContDiff.continuous_fderiv s (by simp)).clm_apply continuous_const)
lemma mean : ∫ Z, DT F i c Z = 0 := by
  have d := s.dc i c
  --> d : Continuous (DT F i c)
  have k : Continuous fun p : ℝ × _ => DT F i c (mvT p.2 i c p.1) := by unfold mvT; /-> ⊢ Continuous fun p => DT F i c fun j => p.2 j + pj (p.1 • Pi.single i (e3 c) j) -/ fun_prop
  --> k : Continuous fun p => DT F i c (mvT p.2 i c p.1)
  have := integral_integral_swap (f := fun t Z => DT F i c (mvT Z i c t)) (μ := volume.restrict (Set.Icc 0 1)) (ν := volume.restrict .univ)
    (by rw [Measure.prod_restrict]; /-> ⊢ Integrable (Function.uncurry fun t Z => DT F i c (mvT Z i c t)) ((volume.prod volume).restrict (Set.Icc 0 1 ×ˢ Set.univ)) -/ exact k.continuousOn.integrableOn_compact (isCompact_Icc.prod isCompact_univ))
  --> this : ∫ (x : ℝ) in Set.Icc 0 1, ∫ (y : Fin M → TT) in Set.univ, DT F i c (mvT y i c x) = ∫ (y : Fin M → TT) in Set.univ, ∫ (x : ℝ) in Set.Icc 0 1, DT F i c (mvT y i c x)
  have a (G : _ → ℂ) (t) : ∫ Z, G (mvT Z i c t) = ∫ Z, G Z := integral_add_right_eq_self G _
  have b (Z) := intervalIntegral.integral_eq_sub_of_hasDerivAt (fun t _ => s.der i c Z t) (Continuous.intervalIntegrable (by unfold mvT; fun_prop) 0 1)
  --> b : ∀ (Z : Fin M → TT), ∫ (y : ℝ) in 0..1, DT F i c (mvT Z i c y) = F (mvT Z i c 1) - F (mvT Z i c 0)
  simp only [Measure.restrict_univ, a, integral_Icc_eq_integral_Ioc, ← intervalIntegral.integral_of_le zero_le_one, b] at this
  --> this : ∫ (x : ℝ) in 0..1, ∫ (Z : Fin M → TT), DT F i c Z = ∫ (y : Fin M → TT), F (mvT y i c 1) - F (mvT y i c 0)
  have e := s.cont
  --> e : Continuous F
  rw [I_sub (by unfold mvT; fun_prop) (by unfold mvT; fun_prop)] at this; /-> this : … = (∫ (x : Fin M → TT), F (mvT x i c 1)) - ∫ (x : Fin M → TT), F (mvT x i c 0) -/ simpa [a] using this
lemma pars : HasSum (fun k => (2 * π * k i c) ^ 2 * ‖FC F k‖ ^ 2) (∫ Z, ‖DT F i c Z‖ ^ 2) := by
  have d := s.dc i c; have e := s.cont
  --> d : Continuous (DT F i c);  e : Continuous F
  refine (hs_sq (parsM d d)).congr_fun fun k => ?_
  --> k : Fin M → ZZ  ⊢ (2 * π * ↑(k i c)) ^ 2 * ‖FC F k‖ ^ 2 = ‖FC (DT F i c) k‖ ^ 2
  have m := mean (F := fun Z => ch (-k) Z * F Z) (ContDiff.mul (by simp only [ch, et_pj]; exact contDiff_prod fun _ _ => cd_ee.comp (contDiff_const.inner ℝ (by fun_prop))) s) i c
  --> m : ∫ (Z : Fin M → TT), DT (fun Z => ch (-k) Z * F Z) i c Z = 0
  have a (Z) : DT (fun Z => ch (-k) Z * F Z) i c Z = conj (ch k Z) * DT F i c Z - 2 * π * Complex.I * k i c * (conj (ch k Z) * F Z) := by
    refine ((HasDerivAt.fun_finsetProd (u := univ) fun j _ => et_der (-k j) Z i c j).fun_mul (s.der i c Z 0)).deriv.trans ?_
    --> ⊢ (∑ i_1, (∏ j ∈ univ.erase i_1, et (-k j) (mvT Z i c 0 j)) • if i_1 = i then 2 * ↑π * Complex.I * ↑((-k i_1) c) * et (-k i_1) (Z i_1) else 0) * F (mvT Z i c 0) + (∏ i_1, et (-k i_1) (mvT Z i c 0 i_1)) * DT F i c (mvT Z i c 0) = …
    simp only [ch, ← mul_prod_erase _ _ (mem_univ i)]; simp [et_neg]; ring
  lin [a, sub_eq_zero] at m; rw [FC, FC, m]; /-> m : ∫ (x : Fin M → TT), (starRingEnd ℂ) (ch k x) * DT F i c x = 2 * ↑π * Complex.I * ↑(k i c) * ∫ (a : Fin M → TT), (starRingEnd ℂ) (ch k a) * F a  ⊢ (2 * π * ↑(k i c)) ^ 2 * ‖∫ (x : Fin M → TT), (starRingEnd ℂ) (ch k x) * F x‖ ^ 2 = ‖2 * ↑π * Complex.I * ↑(k i c) * ∫ (a : Fin M → TT), (starRingEnd ℂ) (ch k a) * F a‖ ^ 2 -/ simp [mul_pow]
end SmT
def cq (q : ZZ) (p : TT × TT) : ℂ := conj (et q p.1) * et q p.2
@[fun_prop] lemma cq_cont (q) : Continuous (cq q) := by unfold cq; /-> ⊢ Continuous fun p => (starRingEnd ℂ) (et q p.1) * et q p.2 -/ fun_prop
lemma cq_neg (q p) : cq (-q) p = conj (cq q p) := by simp [cq, et_neg]
def Nn (x : ZZ → ℝ) : Prop := ∃ G : TT × TT → ℝ, Continuous G ∧ (∀ p, 0 ≤ G p) ∧ ∀ q, x q = ∫ p, G p * (cq q p).re
structure TS (up : ℕ) (F : (Fin M → TT) → ℂ) : Prop where
  s : SmT F
  a : ∀ i j : Fin M, i ≠ j → (i.val < up ↔ j.val < up) → ∀ x, F (x ∘ Equiv.swap i j) = -F x
  n : ∫ Z, ‖F Z‖ ^ 2 = 1
  t' : ∀ t, ∃ r : ℂ, ‖r‖ = 1 ∧ ∀ Z : Fin M → TT, F (fun i => Z i + t) = r * F Z
lemma TS.t {up} {F : (Fin M → TT) → ℂ} (s : TS up F) (Z : Fin M → TT) (t) : ‖F fun i => Z i + t‖ = ‖F Z‖ := by obtain ⟨r, a, b⟩ := s.t' t; /-> r : ℂ;  a : ‖r‖ = 1;  b : ∀ (Z : Fin M → TT), (F fun i => Z i + t) = r * F Z -/ simp [a, b]
def prq (F : (Fin M → TT) → ℂ) (q : ZZ) : ℝ := (∫ Z, ‖F Z‖ ^ 2 * ‖rho (et q) Z‖ ^ 2) - M - if q = 0 then (M : ℝ) ^ 2 else 0
def kinT (F : (Fin M → TT) → ℂ) : ℝ := ∑ i, ∑ c, ∫ Z, ‖DT F i c Z‖ ^ 2

end J
end
end Der
section Lat
open MeasureTheory Real Finset Filter Topology ComplexConjugate FourierTransform SchwartzMap RealInnerProductSpace noncomputable section namespace J
def cap (a t : ℝ) : ℝ := 2 * a ^ 3 - 3 * a ^ 2 * max (-a) (min a t) + max (-a) (min a t) ^ 3
def lens (a b x : ℝ) : ℝ := (cap a ((x ^ 2 + a ^ 2 - b ^ 2) / (2 * x)) + cap b (x - (x ^ 2 + a ^ 2 - b ^ 2) / (2 * x))) / 4
lemma cap_vol {e : Space} (e1 : ‖e‖ = 1) {a} (a0 : 0 ≤ a) (t) : volume.real {x : Space | ‖x‖ ≤ a ∧ t ≤ ⟪e, x⟫} = π / 3 * cap a t := by
  wlog h : e = EuclideanSpace.single 0 1
  --> this : ∀ {e : Space}, ‖e‖ = 1 → ∀ {a : ℝ}, 0 ≤ a → ∀ (t : ℝ), e = EuclideanSpace.single 0 1 → volume.real {x | ‖x‖ ≤ a ∧ t ≤ ⟪e, x⟫} = π / 3 * cap a t
  --> h : ¬e = EuclideanSpace.single 0 1
  · rw [← this (by simp) a0 t rfl, ← Submodule.reflection_sub (v := e) (w := EuclideanSpace.single 0 1) (by simpa)]
    --> ⊢ … = volume.real {x | ‖x‖ ≤ a ∧ t ≤ ⟪(ℝ ∙ (e - EuclideanSpace.single 0 1))ᗮ.reflection e, x⟫}
    refine .trans ?_ ((ℝ ∙ (e - EuclideanSpace.single 0 1))ᗮ.reflection.measurePreserving.measureReal_preimage (MeasurableSet.nullMeasurableSet (by measurability)))
    --> ⊢ … = volume.real (⇑… ⁻¹' {x | ‖x‖ ≤ a ∧ t ≤ ⟪(ℝ ∙ (e - EuclideanSpace.single 0 1))ᗮ.reflection e, x⟫})
    simp only [Set.preimage_setOf_eq, LinearIsometryEquiv.inner_map_map, LinearIsometryEquiv.norm_map]
  --> h : e = EuclideanSpace.single 0 1
  have m := (PiLp.volume_preserving_toLp _).comp ((volume_preserving_piFinSuccAbove (fun _ : Fin 3 => ℝ) 0).symm.comp ((MeasurePreserving.id _).prod (PiLp.volume_preserving_ofLp _)))
  --> m : MeasurePreserving (WithLp.toLp 2 ∘ ⇑(MeasurableEquiv.piFinSuccAbove (fun x => ℝ) 0).symm ∘ Prod.map id WithLp.ofLp) (volume.prod volume) volume
  have s : MeasurableSet {x : Space | ‖x‖ ≤ a ∧ t ≤ ⟪e, x⟫} := by measurability
  rw [← m.measureReal_preimage s.nullMeasurableSet, Measure.real, Measure.prod_apply (m.1 s)]
  --> ⊢ (∫⁻ (x : ℝ), volume (Prod.mk x ⁻¹' WithLp.toLp 2 ∘ ⇑(MeasurableEquiv.piFinSuccAbove (fun x => ℝ) 0).symm ∘ Prod.map id WithLp.ofLp ⁻¹' {x | ‖x‖ ≤ a ∧ t ≤ ⟪e, x⟫})).toReal = π / 3 * cap a t
  have n (y) (h : y ∈ Set.Ioo (max (-a) (min a t)) a) : 0 ≤ (a ^ 2 - y ^ 2) * π := mul_nonneg (by simp at h; nlinarith [h.1.1, h.2]) pi_pos.le
  trans ∫ y in Set.Ioo (max (-a) (min a t)) a, (a ^ 2 - y ^ 2) * π
  swap
  --> ⊢ ∫ (y : ℝ) in Set.Ioo (max (-a) (min a t)) a, (a ^ 2 - y ^ 2) * π = π / 3 * cap a t
  · rw [← integral_Ioc_eq_integral_Ioo, ← intervalIntegral.integral_of_le (by simpa), cap]; simp; /-> ⊢ ((a - max (-a) (min a t)) * a ^ 2 - (a ^ 3 - max (-a) (min a t) ^ 3) / (2 + 1)) * π = π / 3 * (2 * a ^ 3 - 3 * a ^ 2 * max (-a) (min a t) + max (-a) (min a t) ^ 3) -/ ring
  --> ⊢ … = ∫ (y : ℝ) in Set.Ioo (max (-a) (min a t)) a, (a ^ 2 - y ^ 2) * π
  rw [integral_eq_lintegral_of_nonneg_ae (ae_restrict_of_forall_mem measurableSet_Ioo n) (by fun_prop), ← lintegral_indicator measurableSet_Ioo]
  --> ⊢ … = (∫⁻ (a_1 : ℝ), (Set.Ioo (max (-a) (min a t)) a).indicator (fun a_2 => ENNReal.ofReal ((a ^ 2 - a_2 ^ 2) * π)) a_1 ∂volume).toReal
  refine congrArg _ (lintegral_congr_ae ?_)
  --> ⊢ (fun x => …) =ᵐ[volume] … fun a_1 => ENNReal.ofReal ((a ^ 2 - a_1 ^ 2) * π)
  filter_upwards [volume.ae_ne t, volume.ae_ne a, volume.ae_ne (-a)] with y y1 y2 y3
  --> y : ℝ;  y1 : y ≠ t;  y2 : y ≠ a;  y3 : y ≠ -a  ⊢ volume (Prod.mk y ⁻¹' …) = … (fun a_1 => …) y
  trans volume {z : EuclideanSpace ℝ (Fin 2) | ‖z‖ ^ 2 ≤ a ^ 2 - y ^ 2 ∧ t ≤ y}
  --> ⊢ … = volume {z | ‖z‖ ^ 2 ≤ a ^ 2 - y ^ 2 ∧ t ≤ y}
  · congr 1; ext z; simp [h, ← sq_le_sq₀ (norm_nonneg _) a0, EuclideanSpace.norm_sq_eq, Fin.sum_univ_succ, EuclideanSpace.inner_single_left, le_sub_iff_add_le', Fin.consEquiv]; /-> z : WithLp 2 (Fin 2 → ℝ)  ⊢ t ≤ y → (y ^ 2 + (z.ofLp 0 ^ 2 + Fin.cons y z.ofLp 2 ^ 2) ≤ a ^ 2 ↔ y ^ 2 + (z.ofLp 0 ^ 2 + z.ofLp 1 ^ 2) ≤ a ^ 2) -/ exact fun _ => .rfl
  --> ⊢ volume {z | ‖z‖ ^ 2 ≤ a ^ 2 - y ^ 2 ∧ t ≤ y} = …
  rw [Set.indicator]; split_ifs with k
  --> k : y ∈ Set.Ioo (max (-a) (min a t)) a
  --> ⊢ volume {z | ‖z‖ ^ 2 ≤ a ^ 2 - y ^ 2 ∧ t ≤ y} = ENNReal.ofReal ((a ^ 2 - y ^ 2) * π)
  · have n := nonneg_of_mul_nonneg_left (n y k) pi_pos
    --> n : 0 ≤ a ^ 2 - y ^ 2
    convert EuclideanSpace.volume_closedBall_fin_two 0 √(a ^ 2 - y ^ 2) using 2
    --> ⊢ {z | ‖z‖ ^ 2 ≤ a ^ 2 - y ^ 2 ∧ t ≤ y} = Metric.closedBall 0 √(a ^ 2 - y ^ 2)
    · ext; /-> x✝ : EuclideanSpace ℝ (Fin 2)  ⊢ x✝ ∈ {z | ‖z‖ ^ 2 ≤ a ^ 2 - y ^ 2 ∧ t ≤ y} ↔ x✝ ∈ Metric.closedBall 0 √(a ^ 2 - y ^ 2) -/ simp [le_sqrt, n, show t ≤ y by grind]
    --> ⊢ ENNReal.ofReal ((a ^ 2 - y ^ 2) * π) = ENNReal.ofReal √(a ^ 2 - y ^ 2) ^ 2 * ENNReal.ofReal π
    rw [← ENNReal.ofReal_pow (sqrt_nonneg _), sq_sqrt n, ENNReal.ofReal_mul n]
  --> k : y ∉ Set.Ioo (max (-a) (min a t)) a  ⊢ volume {z | ‖z‖ ^ 2 ≤ a ^ 2 - y ^ 2 ∧ t ≤ y} = 0
  convert measure_empty (μ := (volume : Measure (EuclideanSpace ℝ (Fin 2))))
  --> ⊢ {z | ‖z‖ ^ 2 ≤ a ^ 2 - y ^ 2 ∧ t ≤ y} = ∅
  refine Set.eq_empty_of_forall_notMem fun z ⟨p, q⟩ => k ?_
  --> z : EuclideanSpace ℝ (Fin 2);  x✝ : z ∈ {z | ‖z‖ ^ 2 ≤ a ^ 2 - y ^ 2 ∧ t ≤ y}
  --> p : ‖z‖ ^ 2 ≤ a ^ 2 - y ^ 2;  q : t ≤ y  ⊢ y ∈ Set.Ioo (max (-a) (min a t)) a
  have := abs_le_of_sq_le_sq' (a := y) (by nlinarith) a0
  --> this : -a ≤ y ∧ y ≤ a
  clear p n; grind
lemma lens_vol {e : Space} (e1 : ‖e‖ = 1) {a b x : ℝ} (a0 : 0 ≤ a) (b0 : 0 ≤ b) (x0 : 0 < x) : volume.real {y : Space | ‖y‖ ≤ a ∧ ‖x • e - y‖ ≤ b} = 4 * π / 3 * lens a b x := by
  rw [lens]; generalize ht : (x ^ 2 + a ^ 2 - b ^ 2) / (2 * x) = t; field_simp at ht
  --> t : ℝ;  ht : x ^ 2 + a ^ 2 - b ^ 2 = x * 2 * t
  --> ⊢ volume.real {y | ‖y‖ ≤ a ∧ ‖x • e - y‖ ≤ b} = 4 * π / 3 * ((cap a t + cap b (x - t)) / 4)
  have s (a t) : MeasurableSet {x : Space | ‖x‖ ≤ a ∧ t ≤ ⟪e, x⟫} := by measurability
  have m := Measure.measurePreserving_sub_left volume (x • e)
  --> m : MeasurePreserving (fun t => x • e - t) volume volume
  have f (a t) : volume {x : Space | ‖x‖ ≤ a ∧ t ≤ ⟪e, x⟫} ≠ ⊤ := measure_ne_top_of_subset (fun _ h => mem_closedBall_zero_iff.2 h.1) measure_closedBall_lt_top.ne
  have i (y) : ⟪e, x • e - y⟫ = x - ⟪e, y⟫ := by simp [inner_sub_right, real_inner_smul_right, e1]
  rw [show ∀ p q, 4 * π / 3 * ((p + q) / 4) = π / 3 * p + π / 3 * q by intros; ring, ← cap_vol e1 a0, ← cap_vol e1 b0, ← m.measureReal_preimage (s b _).nullMeasurableSet,
    ← measureReal_union₀ (m.1 (s ..)).nullMeasurableSet ?_ (f _ _) (by rw [m.measure_preimage (s ..).nullMeasurableSet]; /-> ⊢ volume {x_1 | ‖x_1‖ ≤ b ∧ x - t ≤ ⟪e, x_1⟫} ≠ ⊤ -/ apply f)]
  --> ⊢ … = volume.real ({x | ‖x‖ ≤ a ∧ t ≤ ⟪e, x⟫} ∪ (fun t => x • e - t) ⁻¹' {x_1 | ‖x_1‖ ≤ b ∧ x - t ≤ ⟪e, x_1⟫})
  · congr 1; ext y
    --> y : Space  ⊢ y ∈ {y | ‖y‖ ≤ a ∧ ‖x • e - y‖ ≤ b} ↔ y ∈ {x | ‖x‖ ≤ a ∧ t ≤ ⟪e, x⟫} ∪ …
    simp only [Set.mem_union, Set.mem_preimage, Set.mem_setOf_eq, i, ← sq_le_sq₀ (norm_nonneg _) a0, ← sq_le_sq₀ (norm_nonneg _) b0, norm_sub_sq_real, norm_smul, e1, norm_of_nonneg x0.le, real_inner_smul_left]
    --> ⊢ ‖y‖ ^ 2 ≤ a ^ 2 ∧ (x * 1) ^ 2 - 2 * (x * ⟪e, y⟫) + ‖y‖ ^ 2 ≤ b ^ 2 ↔ ‖y‖ ^ 2 ≤ a ^ 2 ∧ t ≤ ⟪e, y⟫ ∨ (x * 1) ^ 2 - 2 * (x * ⟪e, y⟫) + ‖y‖ ^ 2 ≤ b ^ 2 ∧ x - t ≤ x - ⟪e, y⟫
    refine ⟨fun h => (le_total t ⟪e, y⟫).imp (⟨h.1, ·⟩) fun _ => ⟨h.2, by linarith⟩, ?_⟩
    --> ⊢ … → ‖y‖ ^ 2 ≤ a ^ 2 ∧ (x * 1) ^ 2 - 2 * (x * ⟪e, y⟫) + ‖y‖ ^ 2 ≤ b ^ 2
    rintro (⟨p, q⟩ | ⟨p, q⟩) <;> constructor <;> nlinarith
  --> ⊢ AEDisjoint volume {x | ‖x‖ ≤ a ∧ t ≤ ⟪e, x⟫} ((fun t => x • e - t) ⁻¹' {x_1 | ‖x_1‖ ≤ b ∧ x - t ≤ ⟪e, x_1⟫})
  refine measure_mono_null (fun y ⟨p, q⟩ => ?_) ((Measure.measurePreserving_sub_left volume (t • e)).preimage_null (Measure.addHaar_submodule _ (ℝ ∙ e)ᗮ (by simp; rintro rfl; /-> e1 : ‖0‖ = 1;  s : ∀ (a t : ℝ), MeasurableSet {x | ‖x‖ ≤ a ∧ t ≤ ⟪0, x⟫};  m : MeasurePreserving (fun t => x • 0 - t) volume volume;  f : ∀ (a t : ℝ), volume {x | ‖x‖ ≤ a ∧ t ≤ ⟪0, x⟫} ≠ ⊤;  i : ∀ (y : Space), ⟪0, x • 0 - y⟫ = x - ⟪0, y⟫  ⊢ False -/ simp at e1)))
  --> y : Space
  --> x✝ : y ∈ {x | ‖x‖ ≤ a ∧ t ≤ ⟪e, x⟫} ∩ (fun t => x • e - t) ⁻¹' {x_1 | ‖x_1‖ ≤ b ∧ x - t ≤ ⟪e, x_1⟫}
  --> p : y ∈ {x | ‖x‖ ≤ a ∧ t ≤ ⟪e, x⟫}
  --> q : y ∈ (fun t => x • e - t) ⁻¹' {x_1 | ‖x_1‖ ≤ b ∧ x - t ≤ ⟪e, x_1⟫}
  --> ⊢ y ∈ (fun t_1 => t • e - t_1) ⁻¹' ↑(ℝ ∙ e)ᗮ
  have p := p.2; have q := q.2; rw [i] at q
  --> p : t ≤ ⟪e, y⟫;  q : x - t ≤ x - ⟪e, y⟫
  simp [Submodule.mem_orthogonal_singleton_iff_inner_right, inner_sub_right, real_inner_smul_right, e1]; /-> ⊢ t - ⟪e, y⟫ = 0 -/ linarith
def pix (κ : ℝ) (x : Space) : ZZ := fun i => ⌊κ * x i⌋
def pos (κ : ℝ) (q : ZZ) : Space := κ⁻¹ • zv q
lemma pos_add (κ p q) : pos κ (p + q) = pos κ p + pos κ q := by simp [pos, zv_add]
lemma pos_neg (κ p) : pos κ (-p) = -pos κ p := by simp [pos, zv_neg]
@[simp] lemma pos_zero (κ) : pos κ 0 = 0 := by simp [pos]
lemma pix_meas (κ) : Measurable (pix κ) := measurable_pi_lambda _ fun _ => Measurable.floor (by fun_prop)
lemma pix_vol {κ} (h : 0 < κ) (q) : volume (pix κ ⁻¹' {q}) = .ofReal (κ ^ 3)⁻¹ := by
  rw [← (PiLp.volume_preserving_toLp _).measure_preimage (pix_meas κ (.singleton _)).nullMeasurableSet]
  --> ⊢ volume (WithLp.toLp 2 ⁻¹' pix κ ⁻¹' {q}) = ENNReal.ofReal (κ ^ 3)⁻¹
  convert Real.volume_pi_Ico (a := fun i => q i / κ) (b := fun i => (q i + 1) / κ) using 2
  --> ⊢ WithLp.toLp 2 ⁻¹' pix κ ⁻¹' {q} = Set.univ.pi fun i => Set.Ico (↑(q i) / κ) ((↑(q i) + 1) / κ)
  · ext; /-> x✝ : Fin 3 → ℝ  ⊢ x✝ ∈ WithLp.toLp 2 ⁻¹' pix κ ⁻¹' {q} ↔ x✝ ∈ Set.univ.pi fun i => Set.Ico (↑(q i) / κ) ((↑(q i) + 1) / κ) -/ simp [pix, funext_iff, Int.floor_eq_iff, div_le_iff₀' h, lt_div_iff₀' h]
  --> ⊢ ENNReal.ofReal (κ ^ 3)⁻¹ = ∏ i, ENNReal.ofReal ((↑(q i) + 1) / κ - ↑(q i) / κ)
  simp [add_div, ← ENNReal.ofReal_pow, h.le]
lemma pix_near {κ} (h : 0 < κ) (x) : ‖pos κ (pix κ x) - x‖ ≤ 2 / κ := by
  rw [le_div_iff₀' h, ← norm_smul_of_nonneg h.le, smul_sub, pos, smul_inv_smul₀ h.ne', ← sq_le_sq₀ (norm_nonneg _) two_pos.le, norm3]
  --> ⊢ ∑ i, (zv (pix κ x) - κ • x).ofLp i * (zv (pix κ x) - κ • x).ofLp i ≤ 2 ^ 2
  refine (sum_le_sum (g := fun _ => 1) fun i _ => ?_).trans (by norm_num)
  --> i : Fin 3;  x✝ : i ∈ univ  ⊢ (zv (pix κ x) - κ • x).ofLp i * (zv (pix κ x) - κ • x).ofLp i ≤ 1
  simp [zv, sp, pix]; /-> ⊢ (↑⌊κ * x.ofLp i⌋ - κ * x.ofLp i) * (↑⌊κ * x.ofLp i⌋ - κ * x.ofLp i) ≤ 1 -/ nlinarith [Int.floor_le (κ * x i), Int.lt_floor_add_one (κ * x i)]
lemma pix_card {κ} (h : 0 < κ) (s : Finset ZZ) : volume (pix κ ⁻¹' s) = .ofReal (#s / κ ^ 3) := by
  rw [← sum_measure_preimage_singleton _ fun _ _ => pix_meas κ (.singleton _)]; /-> ⊢ ∑ b ∈ s, volume (pix κ ⁻¹' {b}) = ENNReal.ofReal (↑(#s) / κ ^ 3) -/ simp [pix_vol h, div_eq_mul_inv]
def Bx (n : ℕ) : Finset ZZ := Fintype.piFinset fun _ => Icc (-n : ℤ) n
lemma mem_Bx {n : ℕ} {q} (h : ‖zv q‖ ≤ n) : q ∈ Bx n := Fintype.mem_piFinset.2 fun i => mem_Icc.2 <| abs_le.1 <| by
  --> ⊢ |q i| ≤ ↑n
  have : |(q i : ℝ)| ≤ n := (PiLp.norm_apply_le (zv q) i).trans h
  exact_mod_cast this
def Bl (κ r : ℝ) : Finset ZZ := {q ∈ Bx ⌈κ * r⌉₊ | ‖pos κ q‖ ≤ r}
lemma norm_pos {κ} (h : 0 < κ) (q) : ‖zv q‖ = κ * ‖pos κ q‖ := by simp [pos, norm_smul, abs_of_pos h, h.ne']
lemma mem_Bl {κ r q} (h : 0 < κ) : q ∈ Bl κ r ↔ ‖pos κ q‖ ≤ r := mem_filter.trans (and_iff_right_of_imp fun k => mem_Bx (by grw [norm_pos h, k]; /-> ⊢ κ * r ≤ ↑⌈κ * r⌉₊ -/ exact Nat.le_ceil _))
attribute [irreducible] Bl
def ep : ℝ := 0.000000001
lemma ep_pos : 0 < ep := by norm_num [ep]
def MM (κ : ℝ) : ℝ := 4 * π / 3 * κ ^ 3
def Ball (κ : ℝ) (s : Finset ZZ) (r : ℝ) : Prop := ∀ q, (‖pos κ q‖ ≤ r - ep → q ∈ s) ∧ (q ∈ s → ‖pos κ q‖ ≤ r + ep)
def ovc (s t : Finset ZZ) (q : ZZ) : ℝ := #{k ∈ s | q + k ∈ t}
section
variable {κ : ℝ} (h : 2 / ep ≤ κ)
include h
lemma k_pos : 0 < κ := (div_pos two_pos ep_pos).trans_le h
lemma pix_ep (x y) : |‖y + pos κ (pix κ x)‖ - ‖y + x‖| ≤ ep := by
  grw [abs_norm_sub_norm_le, add_sub_add_left_eq_sub, pix_near (k_pos h)]; /-> ⊢ 2 / κ ≤ ep -/ exact (div_le_comm₀ ep_pos (k_pos h)).1 h
lemma card_sand {s : Finset ZZ} {A B : Set Space} {a b r} (p : ∀ x ∈ A, pix κ x ∈ s) (q : ∀ x, pix κ x ∈ s → x ∈ B) (f : ∀ x ∈ B, ‖x‖ ≤ r)
    (va : volume.real A = 4 * π / 3 * a) (vb : volume.real B = 4 * π / 3 * b) : #s / MM κ ∈ Set.Icc a b := by
  have k := k_pos h
  --> k : 0 < κ
  have p := measureReal_mono (μ := volume) (s₂ := pix κ ⁻¹' s) p (by simp [pix_card k])
  --> p : volume.real A ≤ volume.real (pix κ ⁻¹' ↑s)
  have q := measureReal_mono (μ := volume) (s₁ := pix κ ⁻¹' s) q (measure_ne_top_of_subset (fun x h => mem_closedBall_zero_iff.2 (f x h)) measure_closedBall_lt_top.ne)
  --> q : volume.real (pix κ ⁻¹' ↑s) ≤ volume.real B
  rw [va] at p; rw [vb] at q; rw [Measure.real, pix_card k, ENNReal.toReal_ofReal (by positivity)] at p q
  --> p : 4 * π / 3 * a ≤ ↑(#s) / κ ^ 3;  q : ↑(#s) / κ ^ 3 ≤ 4 * π / 3 * b
  rw [MM, mul_comm, ← div_div]; /-> ⊢ ↑(#s) / κ ^ 3 / (4 * π / 3) ∈ Set.Icc a b -/ exact ⟨(le_div_iff₀' (by positivity)).2 p, (div_le_iff₀' (by positivity)).2 q⟩
lemma ball_card {s : Finset ZZ} {a b} (a0 : 0 ≤ a) (b0 : 0 ≤ b) (p : ∀ q, ‖pos κ q‖ ≤ a + ep → q ∈ s) (q : ∀ q ∈ s, ‖pos κ q‖ ≤ b - ep) : #s / MM κ ∈ Set.Icc (a ^ 3) (b ^ 3) := by
  have e (x) := abs_le.1 (pix_ep h x 0); simp only [zero_add] at e
  --> e : ∀ (x : Space), -ep ≤ ‖pos κ (pix κ x)‖ - ‖x‖ ∧ ‖pos κ (pix κ x)‖ - ‖x‖ ≤ ep
  exact card_sand h (fun x h => p _ (by linarith [e x, mem_closedBall_zero_iff.1 h])) (fun x h => mem_closedBall_zero_iff.2 (by linarith [e x, q _ h]))
    (fun _ => mem_closedBall_zero_iff.1) (vol_ball a0) (vol_ball b0)
lemma Bl_card {r} (r0 : ep ≤ r) : #(Bl κ r) / MM κ ∈ Set.Icc ((r - ep) ^ 3) ((r + ep) ^ 3) :=
  ball_card h (by linarith) (by linarith [ep_pos]) (by simp [mem_Bl (k_pos h)]) (by simp [mem_Bl (k_pos h)])
lemma Ball.card {s r} (b : Ball κ s r) (r0 : 2 * ep ≤ r) : #s / MM κ ∈ Set.Icc ((r - 2 * ep) ^ 3) ((r + 2 * ep) ^ 3) :=
  ball_card h (by linarith) (by linarith [ep_pos]) (fun q _ => (b q).1 (by linarith)) fun q h => by linarith [(b q).2 h]
lemma Ball.bl (r) : Ball κ (Bl κ r) r := fun q => by rw [mem_Bl (k_pos h)]; have := ep_pos; /-> this : 0 < ep  ⊢ (‖pos κ q‖ ≤ r - ep → ‖pos κ q‖ ≤ r) ∧ (‖pos κ q‖ ≤ r → ‖pos κ q‖ ≤ r + ep) -/ grind
omit h in
lemma Ball.inter {s t a b} (p : Ball κ s a) (q : Ball κ t b) : Ball κ (s ∩ t) (min a b) := fun k => by have := p k; have := q k; /-> this✝ : (‖pos κ k‖ ≤ a - ep → k ∈ s) ∧ (k ∈ s → ‖pos κ k‖ ≤ a + ep);  this : (‖pos κ k‖ ≤ b - ep → k ∈ t) ∧ (k ∈ t → ‖pos κ k‖ ≤ b + ep)  ⊢ (‖pos κ k‖ ≤ min a b - ep → k ∈ s ∩ t) ∧ (k ∈ s ∩ t → ‖pos κ k‖ ≤ min a b + ep) -/ grind
lemma Ball.ov {s t a b x d q} (p : Ball κ s a) (r : Ball κ t b) (x0 : 0 < x) (l : x - d ≤ ‖pos κ q‖) (u : ‖pos κ q‖ ≤ x + d) (a0 : 2 * ep ≤ a) (b0 : 0 ≤ b) :
    ovc s t q / MM κ ∈ Set.Icc (if 2 * ep + d ≤ b then lens (a - 2 * ep) (b - (2 * ep + d)) x else 0) (lens (a + 2 * ep) (b + (2 * ep + d)) x) := by
  have := ep_pos
  --> this : 0 < ep
  obtain ⟨e, e1, he⟩ : ∃ e : Space, ‖e‖ = 1 ∧ pos κ q = -‖pos κ q‖ • e := (eq_or_ne (pos κ q) 0).elim (fun n => ⟨EuclideanSpace.single 0 1, by simp [n]⟩) fun n => ⟨-‖pos κ q‖⁻¹ • pos κ q, by simp [norm_smul, n], by simp [n]⟩
  have e0 (x) := abs_le.1 (pix_ep h x 0); simp only [zero_add] at e0
  --> e0 : ∀ (x : Space), -ep ≤ ‖pos κ (pix κ x)‖ - ‖x‖ ∧ ‖pos κ (pix κ x)‖ - ‖x‖ ≤ ep
  have e2 (x) := abs_le.1 (pix_ep h x (pos κ q)); simp only [← pos_add] at e2
  --> e2 : ∀ (x : Space), -ep ≤ ‖pos κ (q + pix κ x)‖ - ‖pos κ q + x‖ ∧ ‖pos κ (q + pix κ x)‖ - ‖pos κ q + x‖ ≤ ep
  have e3 (y) : |‖pos κ q + y‖ - ‖x • e - y‖| ≤ d := by
    grw [norm_sub_rev, abs_norm_sub_norm_le, show pos κ q + y - (y - x • e) = (x - ‖pos κ q‖) • e by linear_combination (norm := module) he, norm_smul, e1, mul_one]; /-> ⊢ ‖x - ‖pos κ q‖‖ ≤ d -/ exact abs_le.2 ⟨by linarith, by linarith⟩
  simp only [abs_le] at e3
  --> e3 : ∀ (y : Space), -d ≤ ‖pos κ q + y‖ - ‖x • e - y‖ ∧ ‖pos κ q + y‖ - ‖x • e - y‖ ≤ d
  refine card_sand h (r := a + 2 * ep) (A := {y | 2 * ep + d ≤ b ∧ ‖y‖ ≤ a - 2 * ep ∧ ‖x • e - y‖ ≤ b - (2 * ep + d)}) (fun y ⟨_, k⟩ => mem_filter.2 ⟨(p _).1 ?_, (r _).1 ?_⟩) (fun y k => ?_) ?_
    (by split_ifs with z <;> simp only [z, true_and]; exact lens_vol e1 (by linarith) (by linarith) x0; simp) (lens_vol e1 (by linarith) (by linarith) x0)
  --> y : Space;  x✝ : y ∈ {y | 2 * ep + d ≤ b ∧ ‖y‖ ≤ a - 2 * ep ∧ ‖x • e - y‖ ≤ b - (2 * ep + d)}
  --> left✝ : 2 * ep + d ≤ b;  k : ‖y‖ ≤ a - 2 * ep ∧ ‖x • e - y‖ ≤ b - (2 * ep + d)
  --> ⊢ ‖pos κ (pix κ y)‖ ≤ a - ep
  · linarith [e0 y, k.1]
  --> y : Space;  x✝ : y ∈ {y | 2 * ep + d ≤ b ∧ ‖y‖ ≤ a - 2 * ep ∧ ‖x • e - y‖ ≤ b - (2 * ep + d)}
  --> left✝ : 2 * ep + d ≤ b;  k : ‖y‖ ≤ a - 2 * ep ∧ ‖x • e - y‖ ≤ b - (2 * ep + d)
  --> ⊢ ‖pos κ (q + pix κ y)‖ ≤ b - ep
  · linarith [e2 y, e3 y, k.2]
  --> y : Space;  k : pix κ y ∈ {k ∈ s | q + k ∈ t}
  --> ⊢ y ∈ {y | ‖y‖ ≤ a + 2 * ep ∧ ‖x • e - y‖ ≤ b + (2 * ep + d)}
  · exact ⟨by linarith [e0 y, (p _).2 (mem_filter.1 k).1], by linarith [e2 y, e3 y, (r _).2 (mem_filter.1 k).2]⟩
  --> ⊢ ∀ x_1 ∈ {y | ‖y‖ ≤ a + 2 * ep ∧ ‖x • e - y‖ ≤ b + (2 * ep + d)}, ‖x_1‖ ≤ a + 2 * ep
  exact fun _ => And.left
lemma ex_F {M : ℕ} (e : MM κ = M) : ∃ h : Fin M ↪ ZZ, Ball κ (univ.map h) 1 := by
  have k := k_pos h; have m : 0 < MM κ := by unfold MM; /-> k : 0 < κ  ⊢ 0 < 4 * π / 3 * κ ^ 3 -/ positivity
  --> k : 0 < κ
  have a := (Bl_card h (r := 1 - ep) (by norm_num [ep])).2
  --> a : ↑(#(Bl κ (1 - ep))) / MM κ ≤ (1 - ep + ep) ^ 3
  have b := (Bl_card h (r := 1 + ep) (by simp)).1
  --> b : (1 + ep - ep) ^ 3 ≤ ↑(#(Bl κ (1 + ep))) / MM κ
  simp [div_le_one m, one_le_div m] at a b; rw [e, Nat.cast_le] at a b
  --> a : #(Bl κ (1 - ep)) ≤ M;  b : M ≤ #(Bl κ (1 + ep))
  obtain ⟨s, p, q, c⟩ := exists_subsuperset_card_eq (fun q => by simp only [mem_Bl k]; have := ep_pos; grind) a b
  --> s : Finset ZZ;  p : Bl κ (1 - ep) ⊆ s;  q : s ⊆ Bl κ (1 + ep);  c : #s = M
  obtain ⟨f, rfl⟩ := Function.Embedding.exists_of_card_eq_finset ((Fintype.card_fin M).trans c.symm)
  --> f : Fin M ↪ ZZ;  p : Bl κ (1 - ep) ⊆ Finset.map f univ;  q : Finset.map f univ ⊆ Bl κ (1 + ep)
  --> c : #(Finset.map f univ) = M
  exact ⟨f, fun _ => ⟨fun h => p ((mem_Bl k).2 h), fun h => (mem_Bl k).1 (q h)⟩⟩
lemma tail_sum {R} (r : 1 ≤ R) (s : Finset ZZ) : (∑ q ∈ s \ Bl κ R, 1 / ‖pos κ q‖ ^ 4) / MM κ ≤ 18 / R := by
  have k := k_pos h; have m : 0 < MM κ := by unfold MM; positivity
  --> k : 0 < κ
  obtain ⟨n, hn⟩ := pow_unbounded_of_one_lt (∑ q ∈ s, ‖pos κ q‖) one_lt_two
  --> n : ℕ;  hn : ∑ q ∈ s, ‖pos κ q‖ < 2 ^ n
  replace hn (q) (h : q ∈ s) : ‖pos κ q‖ ≤ 2 ^ n * R := by grw [← r, mul_one, ← hn]; /-> ⊢ ‖pos κ q‖ ≤ ∑ q ∈ s, ‖pos κ q‖ -/ exact single_le_sum (fun _ _ => norm_nonneg _) h
  induction n generalizing R with
  --> hn : ∀ q ∈ s, ‖pos κ q‖ ≤ 2 ^ 0 * R
  | zero => rw [sdiff_eq_empty_iff_subset.2 fun q h => by simpa [mem_Bl k] using hn q h]; simp; /-> ⊢ 0 ≤ 18 / R -/ positivity
  | succ n i =>
    --> i : ∀ {R : ℝ}, 1 ≤ R → (∀ q ∈ s, ‖pos κ q‖ ≤ 2 ^ n * R) → (∑ q ∈ s \ Bl κ R, 1 / ‖pos κ q‖ ^ 4) / MM κ ≤ 18 / R
    --> hn : ∀ q ∈ s, ‖pos κ q‖ ≤ 2 ^ (n + 1) * R
    have i := i (R := 2 * R) (by linarith) (by simpa [pow_succ, mul_assoc] using hn)
    --> i : (∑ q ∈ s \ Bl κ (2 * R), 1 / ‖pos κ q‖ ^ 4) / MM κ ≤ 18 / (2 * R)
    have b := (Bl_card h (r := 2 * R) (by norm_num [ep]; linarith)).2
    --> b : ↑(#(Bl κ (2 * R))) / MM κ ≤ (2 * R + ep) ^ 3
    have := ep_pos
    --> this : 0 < ep
    grw [show ep ≤ R / 100 by norm_num [ep]; linarith] at b
    --> b : ↑(#(Bl κ (2 * R))) / MM κ ≤ (2 * R + R / 100) ^ 3
    grw [← sum_inter_add_sum_sdiff _ (Bl κ (2 * R)), add_div, sum_le_card_nsmul _ _ (1 / R ^ 4) fun q h => by simp [mem_Bl k] at h; gcongr; /-> q : ZZ;  h : (q ∈ s ∧ R < ‖pos κ q‖) ∧ ‖pos κ q‖ ≤ 2 * R  ⊢ R ≤ ‖pos κ q‖ -/ exact h.1.2.le,
      nsmul_eq_mul, inter_subset_right, mul_div_right_comm, b, sdiff_subset (t := Bl κ R), i]
    --> ⊢ (2 * R + R / 100) ^ 3 * (1 / R ^ 4) + 18 / (2 * R) ≤ 18 / R
    field_simp; /-> ⊢ 2 * (2 * 100 + 1) ^ 3 + 100 ^ 3 * 18 ≤ 2 * 100 ^ 3 * 18 -/ norm_num
lemma cells_sum {f : ZZ → ℝ} (g v : ℕ → ℝ) (n) {a c} (m : Monotone g) (g0 : ep ≤ g 0) (g1 : 1 ≤ g n) (a0 : 0 ≤ a) (c0 : 0 ≤ c) (p : ∀ q, ‖pos κ q‖ ≤ g 0 → f q ≤ a)
    (r : ∀ i < n, ∀ q, g i ≤ ‖pos κ q‖ → ‖pos κ q‖ ≤ g (i + 1) → f q ≤ v i) (t : ∀ q, g n ≤ ‖pos κ q‖ → f q ≤ c * (1 / ‖pos κ q‖ ^ 4)) {s} (hs : Bl κ (g n) ⊆ s) :
    (∑ q ∈ s, f q) / MM κ ≤ c * (18 / g n) + ((g 0 + ep) ^ 3 * a + ∑ i ∈ range n, max (((g (i + 1) + ep) ^ 3 - (g i - ep) ^ 3) * v i) (((g (i + 1) - ep) ^ 3 - (g i + ep) ^ 3) * v i)) := by
  have k := k_pos h; have M : 0 < MM κ := by unfold MM; positivity
  --> k : 0 < κ
  rw [← sum_sdiff hs, add_div]; refine add_le_add ?_ ?_
  --> ⊢ (∑ x ∈ s \ Bl κ (g n), f x) / MM κ ≤ c * (18 / g n)
  · grw [← tail_sum h g1 s, mul_div, mul_sum]; gcongr with q h; simp [mem_Bl k] at h; /-> q : ZZ;  h : q ∈ s ∧ g n < ‖pos κ q‖  ⊢ f q ≤ c * (1 / ‖pos κ q‖ ^ 4) -/ exact t q h.2.le
  --> ⊢ (∑ x ∈ Bl κ (g n), f x) / MM κ ≤ (g 0 + ep) ^ 3 * a + …
  clear g1 t hs
  induction n with
  --> r : ∀ i < 0, ∀ (q : ZZ), g i ≤ ‖pos κ q‖ → ‖pos κ q‖ ≤ g (i + 1) → f q ≤ v i
  --> ⊢ (∑ x ∈ Bl κ (g 0), f x) / MM κ ≤ (g 0 + ep) ^ 3 * a + ∑ i ∈ range 0, …
  | zero => grw [sum_le_card_nsmul _ _ a fun q h => p q ((mem_Bl k).1 h), nsmul_eq_mul, mul_div_right_comm, (Bl_card h g0).2]; /-> ⊢ (g 0 + ep) ^ 3 * a ≤ … -/ simp
  | succ n i =>
    --> i : (∀ i < n, ∀ (q : ZZ), g i ≤ ‖pos κ q‖ → ‖pos κ q‖ ≤ g (i + 1) → f q ≤ v i) → (∑ x ∈ Bl κ (g n), f x) / MM κ ≤ (g 0 + ep) ^ 3 * a + ∑ i ∈ range n, max (((g (i + 1) + ep) ^ 3 - (g i - ep) ^ 3) * v i) (((g (i + 1) - ep) ^ 3 - (g i + ep) ^ 3) * v i)
    --> r : ∀ i < n + 1, ∀ (q : ZZ), g i ≤ ‖pos κ q‖ → ‖pos κ q‖ ≤ g (i + 1) → f q ≤ v i
    --> ⊢ (∑ x ∈ Bl κ (g (n + 1)), f x) / MM κ ≤ (g 0 + ep) ^ 3 * a + ∑ i ∈ range (n + 1), …
    have s : Bl κ (g n) ⊆ Bl κ (g (n + 1)) := fun q => by simp only [mem_Bl k]; /-> q : ZZ  ⊢ ‖pos κ q‖ ≤ g n → ‖pos κ q‖ ≤ g (n + 1) -/ exact (·.trans (m n.le_succ))
    have b (n) := Bl_card h (g0.trans (m (Nat.zero_le n)))
    --> b : ∀ (n : ℕ), ↑(#(Bl κ (g n))) / MM κ ∈ Set.Icc ((g n - ep) ^ 3) ((g n + ep) ^ 3)
    grw [← sum_sdiff s, add_div, i fun i h => r i (by omega), sum_range_succ, add_comm, ← add_assoc, add_le_add_iff_left,
      sum_le_card_nsmul _ _ (v n) fun q h => by simp [mem_Bl k] at h; exact r n (by omega) q h.2.le h.1, nsmul_eq_mul, mul_div_right_comm, cast_card_sdiff s, sub_div]
    --> ⊢ (↑(#(Bl κ (g (n + 1)))) / MM κ - ↑(#(Bl κ (g n))) / MM κ) * v n ≤ max (((g (n + 1) + ep) ^ 3 - (g n - ep) ^ 3) * v n) (((g (n + 1) - ep) ^ 3 - (g n + ep) ^ 3) * v n)
    obtain ⟨_, _⟩ := b n; obtain ⟨_, _⟩ := b (n + 1)
    --> left✝¹ : (g n - ep) ^ 3 ≤ ↑(#(Bl κ (g n))) / MM κ;  right✝¹ : ↑(#(Bl κ (g n))) / MM κ ≤ (g n + ep) ^ 3
    --> left✝ : (g (n + 1) - ep) ^ 3 ≤ ↑(#(Bl κ (g (n + 1)))) / MM κ
    --> right✝ : ↑(#(Bl κ (g (n + 1)))) / MM κ ≤ (g (n + 1) + ep) ^ 3
    exact le_max_iff.2 ((le_total 0 (v n)).imp (mul_le_mul_of_nonneg_right (by linarith)) (mul_le_mul_of_nonpos_right (by linarith)))
end
structure Grid where
  κ : ℕ → ℝ
  Q : ℕ → Finset ZZ
  k2 : ∀ n, 2 ≤ κ n
  kl : Tendsto κ atTop atTop
  big : ∀ n, Bl (κ n) n ⊆ Q n
structure Px {E L : Type} [NormedAddCommGroup E] [MeasureSpace E] (p : ℕ → E → L) (x : ℕ → L → E) (Q : ℕ → Finset L) (w : ℕ → ℝ) : Prop where
  m : ∀ n l, MeasurableSet (p n ⁻¹' {l})
  w0 : ∀ n, 0 < w n
  v : ∀ n l, volume (p n ⁻¹' {l}) = .ofReal (w n)
  d : ∀ n y, ‖x n (p n y) - y‖ ≤ 1
  l : ∀ y, Tendsto (fun n => x n (p n y)) atTop (𝓝 y)
  q : ∀ y, ∀ᶠ n in atTop, p n y ∈ Q n
lemma Px.lim {E L : Type} [NormedAddCommGroup E] [MeasureSpace E] {p : ℕ → E → L} {x Q w} (P : Px p x Q w) {F G : E → ℝ} (c : Continuous F) (i : Integrable G)
    (b : ∀ x y, ‖x - y‖ ≤ 1 → ‖F x‖ ≤ G y) : Tendsto (fun n => w n * ∑ l ∈ Q n, F (x n l)) atTop (𝓝 (∫ x, F x)) := by
  classical
  have e (n) : HI (fun y => if p n y ∈ Q n then F (x n (p n y)) else 0) (w n * ∑ l ∈ Q n, F (x n l)) :=
    .cg (.sum (Q n) fun l => ⟨(integrableOn_const (by simp [P.v])).integrable_indicator (P.m n l), integral_indicator_const (F (x n l)) (P.m n l)⟩)
      (by simp [Set.indicator]) (by simp [Measure.real, P.v, (P.w0 n).le, mul_sum])
  refine (tendsto_integral_of_dominated_convergence G (fun n => (e n).1.1) i (fun n => .of_forall fun y => le_trans (by split_ifs <;> simp) (b _ _ (P.d n y)))
    (.of_forall fun y => ((c.tendsto y).comp (P.l y)).congr' ((P.q y).mono fun _ h => (if_pos h).symm))).congr fun n => (e n).2
lemma Px.prod {E L E' L' : Type} [NormedAddCommGroup E] [MeasureSpace E] [NormedAddCommGroup E'] [MeasureSpace E'] [SFinite (volume : Measure E')] {p : ℕ → E → L} {p' : ℕ → E' → L'} {x Q w x' Q' w'}
    (P : Px p x Q w) (R : Px p' x' Q' w') : Px (fun n => Prod.map (p n) (p' n)) (fun n => Prod.map (x n) (x' n)) (fun n => Q n ×ˢ Q' n) fun n => w n * w' n := by
  have e (n l) : Prod.map (p n) (p' n) ⁻¹' {l} = (p n ⁻¹' {l.1}) ×ˢ (p' n ⁻¹' {l.2}) := by ext; /-> x✝ : E × E'  ⊢ x✝ ∈ Prod.map (p n) (p' n) ⁻¹' {l} ↔ x✝ ∈ (p n ⁻¹' {l.1}) ×ˢ (p' n ⁻¹' {l.2}) -/ simp [Prod.ext_iff]
  exact ⟨fun n l => e n l ▸ (P.m ..).prod (R.m ..), fun n => mul_pos (P.w0 n) (R.w0 n), fun n l => by simp [e, Measure.volume_eq_prod, P.v, R.v, (P.w0 n).le],
    fun n y => max_le (P.d ..) (R.d ..), fun y => (P.l _).prodMk_nhds (R.l _), fun y => ((P.q y.1).and (R.q y.2)).mono fun _ h => mem_product.2 h⟩
namespace Grid
variable (G : Grid)
lemma k0 (n) : 0 < G.κ n := two_pos.trans_le (G.k2 n)
lemma px : Px (fun n => pix (G.κ n)) (fun n => pos (G.κ n)) G.Q fun n => (G.κ n ^ 3)⁻¹ := by
  have d (n y) := (pix_near (G.k0 n) y).trans ((div_le_one (G.k0 n)).2 (G.k2 n))
  --> d : ∀ (n : ℕ) (y : Space), ‖pos (G.κ n) (pix (G.κ n) y) - y‖ ≤ 1
  exact ⟨fun _ _ => pix_meas _ (.singleton _), fun n => by have := G.k0 n; positivity, fun n => pix_vol (G.k0 n), d,
    fun y => tendsto_iff_norm_sub_tendsto_zero.2 (squeeze_zero (fun _ => norm_nonneg _) (fun n => pix_near (G.k0 n) y) (G.kl.const_div_atTop 2)),
    fun y => (tendsto_natCast_atTop_atTop.eventually_ge_atTop (‖y‖ + 1)).mono fun n h => G.big n ((mem_Bl (G.k0 n)).2 (by linarith [(norm_sub_norm_le ..).trans (d n y)]))⟩
def L3 (F : F3) (v : ℝ) := Tendsto (fun n => (∑ p ∈ G.Q n, ∑ q ∈ G.Q n, ∑ r ∈ G.Q n, F (pos (G.κ n) p) (pos (G.κ n) q) (pos (G.κ n) r)) / MM (G.κ n) ^ 3) atTop (𝓝 v)
def L2 (F : Space → Space → ℝ) (v : ℝ) := Tendsto (fun n => (∑ p ∈ G.Q n, ∑ q ∈ G.Q n, F (pos (G.κ n) p) (pos (G.κ n) q)) / MM (G.κ n) ^ 2) atTop (𝓝 v)
lemma ga_near {a} (h : 0 < a) {x y} (d : ‖x - y‖ ≤ 1) : ga a x ≤ rexp a * ga (a / 2) y := by
  simp only [ga, ← exp_add, exp_le_exp]
  --> ⊢ -a * ‖x‖ ^ 2 ≤ a + -(a / 2) * ‖y‖ ^ 2
  have : ‖y‖ ^ 2 ≤ (‖x‖ + 1) ^ 2 := by grw [norm_le_insert x y, d]
  linear_combination a / 2 * (this + sq_nonneg (‖x‖ - 1))
lemma ga_step {a} (h : 0 < a) (v : Space) (c : ℝ) {f : Space → ℝ} (e : ∀ x, f x = -a * ‖x + a⁻¹ • v‖ ^ 2 + c) : ∫ x, rexp (f x) = gz a * rexp c := by
  simp only [e, exp_add, integral_mul_const, ← int_ga h]; /-> ⊢ (∫ (a_1 : Space), rexp (-a * ‖a_1 + a⁻¹ • v‖ ^ 2)) * rexp c = (∫ (x : Space), ga a x) * rexp c -/ exact congrArg (· * _) (integral_add_right_eq_self (ga a) _)
lemma gz_mul {a} (h : 0 ≤ a) (b) : √a ^ 3 * √b ^ 3 = √(a * b) ^ 3 := by rw [sqrt_mul h, mul_pow]
def I2 (a b c : ℝ) : ℝ := √(π ^ 2 / (a * b + (a + b) * c)) ^ 3 / (4 * π / 3) ^ 2
def D3 (a b c x y z : ℝ) : ℝ := a * b * c + 2 * x * y * z - a * z * z - b * y * y - c * x * x
def I3 (a b c x y z t : ℝ) : ℝ := √(π ^ 3 / D3 (a + x + y + t) (b + x + z + t) (c + y + z + t) (x + t) (y + t) (z + t)) ^ 3 / (4 * π / 3) ^ 3
macro "quad" : tactic => `(tactic| (simp only [← real_inner_self_eq_norm_sq, inner_add_left, inner_add_right, real_inner_smul_left, real_inner_smul_right]; simp only [real_inner_comm]; field_simp; ring))
lemma int2 (a) {b} (x) (h : 0 < b) (k : 0 < a - x ^ 2 / b) : ∫ p : Space, ∫ q : Space, rexp (-a * ‖p‖ ^ 2 - b * ‖q‖ ^ 2 - 2 * x * ⟪p, q⟫) = gz b * gz (a - x ^ 2 / b) := by
  rw [← int_ga k, ← integral_const_mul]; ic p; /-> p : Space  ⊢ ∫ (q : Space), rexp (-a * ‖p‖ ^ 2 - b * ‖q‖ ^ 2 - 2 * x * ⟪p, q⟫) = gz b * ga (a - x ^ 2 / b) p -/ exact ga_step h (x • p) _ fun q => by quad
lemma ga_nn (a x) : 0 ≤ ga a x := (ga_pos ..).le
lemma l2 {a b c} (a0 : 0 < a) (b0 : 0 < b) (c0 : 0 ≤ c) : G.L2 (fun p q => ga a p * ga b q * ga c (p + q)) (I2 a b c) := by
  have i {a} (h : 0 < a) := (ga_int (half_pos h)).const_mul (rexp a)
  --> i : ∀ {a : ℝ}, 0 < a → Integrable (fun x => rexp a * ga (a / 2) x) volume
  have d (x y : Space × Space) (h : ‖x - y‖ ≤ 1) : ‖ga a x.1 * ga b x.2 * ga c (x.1 + x.2)‖ ≤ rexp a * ga (a / 2) y.1 * (rexp b * ga (b / 2) y.2) := by
    obtain ⟨p, q⟩ := norm_prod_le_iff.1 h
    --> p : ‖(x - y).1‖ ≤ 1;  q : ‖(x - y).2‖ ≤ 1
    have p := ga_near a0 p; have q := ga_near b0 q; have r := ga_le c0 (x.1 + x.2)
    --> p : ga a x.1 ≤ rexp a * ga (a / 2) y.1;  q : ga b x.2 ≤ rexp b * ga (b / 2) y.2
    --> r : ga c (x.1 + x.2) ≤ 1
    unfold ga at *; /-> i : ∀ {a : ℝ}, 0 < a → Integrable (fun x => rexp a * rexp (-(a / 2) * ‖x‖ ^ 2)) volume;  p : rexp (-a * ‖x.1‖ ^ 2) ≤ rexp a * rexp (-(a / 2) * ‖y.1‖ ^ 2);  q : rexp (-b * ‖x.2‖ ^ 2) ≤ rexp b * rexp (-(b / 2) * ‖y.2‖ ^ 2);  r : rexp (-c * ‖x.1 + x.2‖ ^ 2) ≤ 1  ⊢ ‖rexp (-a * ‖x.1‖ ^ 2) * rexp (-b * ‖x.2‖ ^ 2) * rexp (-c * ‖x.1 + x.2‖ ^ 2)‖ ≤ rexp a * rexp (-(a / 2) * ‖y.1‖ ^ 2) * (rexp b * rexp (-(b / 2) * ‖y.2‖ ^ 2)) -/ grw [norm_of_nonneg (by positivity), p, q, r, mul_one]
  have I := (i a0).mul_prod (i b0)
  --> I : Integrable (fun z => rexp a * ga (a / 2) z.1 * (rexp b * ga (b / 2) z.2)) (volume.prod volume)
  convert! ((G.px.prod G.px).lim (by fun_prop) I d).div_const ((4 * π / 3) ^ 2) using 0
  --> ⊢ … ↔ Tendsto (fun a_1 => ((G.κ a_1 ^ 3)⁻¹ * (G.κ a_1 ^ 3)⁻¹ * ∑ l ∈ G.Q a_1 ×ˢ G.Q a_1, ga a (Prod.map (pos (G.κ a_1)) (pos (G.κ a_1)) l).1 * ga b (Prod.map (pos (G.κ a_1)) (pos (G.κ a_1)) l).2 * ga c ((Prod.map (pos (G.κ a_1)) (pos (G.κ a_1)) l).1 + (Prod.map (pos (G.κ a_1)) (pos (G.κ a_1)) l).2)) / (4 * π / 3) ^ 2) atTop (𝓝 ((∫ (x : Space × Space), ga a x.1 * ga b x.2 * ga c (x.1 + x.2)) / (4 * π / 3) ^ 2))
  unfold L2; congr! 2
  --> x✝ : ℕ
  --> ⊢ (∑ p ∈ G.Q x✝, ∑ q ∈ G.Q x✝, … (pos (G.κ x✝) p) (pos (G.κ x✝) q)) / MM (G.κ x✝) ^ 2 = ((G.κ x✝ ^ 3)⁻¹ * (G.κ x✝ ^ 3)⁻¹ * ∑ l ∈ G.Q x✝ ×ˢ G.Q x✝, ga a (Prod.map (pos (G.κ x✝)) (pos (G.κ x✝)) l).1 * ga b (Prod.map (pos (G.κ x✝)) (pos (G.κ x✝)) l).2 * ga c ((Prod.map (pos (G.κ x✝)) (pos (G.κ x✝)) l).1 + (Prod.map (pos (G.κ x✝)) (pos (G.κ x✝)) l).2)) / (4 * π / 3) ^ 2
  · simp only [sum_product, Prod.map, MM]; /-> ⊢ (∑ x ∈ G.Q x✝, ∑ x_1 ∈ G.Q x✝, ga a (pos (G.κ x✝) x) * ga b (pos (G.κ x✝) x_1) * ga c (pos (G.κ x✝) x + pos (G.κ x✝) x_1)) / (4 * π / 3 * G.κ x✝ ^ 3) ^ 2 = ((G.κ x✝ ^ 3)⁻¹ * (G.κ x✝ ^ 3)⁻¹ * ∑ x ∈ G.Q x✝, ∑ x_1 ∈ G.Q x✝, ga a (pos (G.κ x✝) x) * ga b (pos (G.κ x✝) x_1) * ga c (pos (G.κ x✝) x + pos (G.κ x✝) x_1)) / (4 * π / 3) ^ 2 -/ ring
  --> ⊢ I2 a b c = (∫ (x : Space × Space), ga a x.1 * ga b x.2 * ga c (x.1 + x.2)) / (4 * π / 3) ^ 2
  rw [Measure.volume_eq_prod, integral_prod _ (I.mono' (by fun_prop) (.of_forall fun x => d x x (by simp)))]
  --> ⊢ I2 a b c = (∫ (x : Space) (y : Space), ga a (x, y).1 * ga b (x, y).2 * ga c ((x, y).1 + (x, y).2)) / (4 * π / 3) ^ 2
  have e : a + c - c ^ 2 / (b + c) = (a * b + (a + b) * c) / (b + c) := by field_simp; /-> ⊢ (a + c) * (b + c) - c ^ 2 = a * b + c * (a + b) -/ ring
  refine congrArg (· / _) (.trans ?_ ((int2 (a + c) (b := b + c) c (by positivity) (by rw [e]; positivity)).symm.trans ?_))
  --> ⊢ √(π ^ 2 / (a * b + (a + b) * c)) ^ 3 = gz (b + c) * gz (a + c - c ^ 2 / (b + c))
  · rw [e, gz, gz, gz_mul (by positivity)]; congr 2; /-> ⊢ π ^ 2 / (a * b + (a + b) * c) = π / (b + c) * (π / ((a * b + (a + b) * c) / (b + c))) -/ field_simp
  --> ⊢ ∫ (p : Space) (q : Space), rexp (-(a + c) * ‖p‖ ^ 2 - (b + c) * ‖q‖ ^ 2 - 2 * c * ⟪p, q⟫) = ∫ (x : Space) (y : Space), …
  ic p q; simp only [ga, ← exp_add]; congr 1; /-> p q : Space  ⊢ -(a + c) * ‖p‖ ^ 2 - (b + c) * ‖q‖ ^ 2 - 2 * c * ⟪p, q⟫ = -a * ‖p‖ ^ 2 + -b * ‖q‖ ^ 2 + -c * ‖p + q‖ ^ 2 -/ quad
lemma l3 {a b c x y z t} (a0 : 0 < a) (b0 : 0 < b) (c0 : 0 < c) (x0 : 0 ≤ x) (y0 : 0 ≤ y) (z0 : 0 ≤ z) (t0 : 0 ≤ t) :
    G.L3 (fun p q r => ga a p * (ga b q * ga c r) * ga x (p + q) * ga y (p + r) * ga z (q + r) * ga t (p + q + r)) (I3 a b c x y z t) := by
  have i {a} (h : 0 < a) := (ga_int (half_pos h)).const_mul (rexp a)
  --> i : ∀ {a : ℝ}, 0 < a → Integrable (fun x => rexp a * ga (a / 2) x) volume
  have d (p w : Space × Space × Space) (h : ‖p - w‖ ≤ 1) : ‖ga a p.1 * (ga b p.2.1 * ga c p.2.2) * ga x (p.1 + p.2.1) * ga y (p.1 + p.2.2) * ga z (p.2.1 + p.2.2) * ga t (p.1 + p.2.1 + p.2.2)‖
      ≤ rexp a * ga (a / 2) w.1 * (rexp b * ga (b / 2) w.2.1 * (rexp c * ga (c / 2) w.2.2)) := by
    obtain ⟨e, q⟩ := norm_prod_le_iff.1 h; obtain ⟨q, r⟩ := norm_prod_le_iff.1 q
    --> e : ‖(p - w).1‖ ≤ 1;  q✝ : ‖(p - w).2‖ ≤ 1;  q : ‖(p - w).2.1‖ ≤ 1;  r : ‖(p - w).2.2‖ ≤ 1
    have e := ga_near a0 e; have q := ga_near b0 q; have r := ga_near c0 r
    --> e : ga a p.1 ≤ rexp a * ga (a / 2) w.1;  q : ga b p.2.1 ≤ rexp b * ga (b / 2) w.2.1
    --> r : ga c p.2.2 ≤ rexp c * ga (c / 2) w.2.2
    have h1 := ga_le x0 (p.1 + p.2.1); have h2 := ga_le y0 (p.1 + p.2.2); have h3 := ga_le z0 (p.2.1 + p.2.2); have h4 := ga_le t0 (p.1 + p.2.1 + p.2.2)
    --> h1 : ga x (p.1 + p.2.1) ≤ 1;  h2 : ga y (p.1 + p.2.2) ≤ 1;  h3 : ga z (p.2.1 + p.2.2) ≤ 1
    --> h4 : ga t (p.1 + p.2.1 + p.2.2) ≤ 1
    unfold ga at *; grw [norm_of_nonneg (by positivity), e, q, r, h1, h2, h3, h4]; simp only [mul_one, le_rfl]
  have I := (i a0).mul_prod ((i b0).mul_prod (i c0))
  --> I : Integrable (fun z => rexp a * ga (a / 2) z.1 * (rexp b * ga (b / 2) z.2.1 * (rexp c * ga (c / 2) z.2.2))) (volume.prod (volume.prod volume))
  convert! ((G.px.prod (G.px.prod G.px)).lim (by fun_prop) I d).div_const ((4 * π / 3) ^ 3) using 0
  unfold L3; congr! 2
  --> x✝ : ℕ  ⊢ (long)
  · simp only [sum_product, Prod.map, MM]; ring
  --> ⊢ I3 a b c x y z t = (∫ (x_1 : Space × Space × Space), ga a x_1.1 * (ga b x_1.2.1 * ga c x_1.2.2) * ga x (x_1.1 + x_1.2.1) * ga y (x_1.1 + x_1.2.2) * ga z (x_1.2.1 + x_1.2.2) * ga t (x_1.1 + x_1.2.1 + x_1.2.2)) / (4 * π / 3) ^ 3
  have I := I.mono' (Continuous.aestronglyMeasurable (by fun_prop)) (.of_forall fun x => d x x (by simp))
  --> I : Integrable (fun x_1 => ga a x_1.1 * (ga b x_1.2.1 * ga c x_1.2.2) * ga x (x_1.1 + x_1.2.1) * ga y (x_1.1 + x_1.2.2) * ga z (x_1.2.1 + x_1.2.2) * ga t (x_1.1 + x_1.2.1 + x_1.2.2)) (volume.prod (volume.prod volume))
  refine congrArg (· / _) (.trans ?_ ((integral_prod _ I).trans (integral_congr_ae (I.prod_right_ae.mono fun _ => integral_prod _))).symm)
  have p3 : 0 < D3 (a + x + y + t) (b + x + z + t) (c + y + z + t) (x + t) (y + t) (z + t) := by unfold D3; ring_nf; /-> ⊢ 0 < a * x * y + a * x * t + a * x * z + a * x * c + a * y * t + a * y * b + a * y * z + a * t * b + a * t * c + a * b * z + a * b * c + a * z * c + x * y * t + x * y * b + x * y * z * 4 + x * y * c + x * t * b + x * t * z + x * b * z + x * b * c + x * z * c + y * t * z + y * t * c + y * b * z + y * b * c + y * z * c + t * b * z + t * b * c + t * z * c -/ positivity
  have p1 : 0 < c + y + z + t := by positivity
  have p2 : 0 < (b + x + z + t) - (z + t) ^ 2 / (c + y + z + t) := by rw [sub_div' p1.ne']; refine div_pos ?_ p1; ring_nf; /-> ⊢ 0 < b * z + b * t + b * c + b * y + x * z + x * t + x * c + x * y + z * c + z * y + t * c + t * y -/ positivity
  have e : (a + x + y + t - (y + t) ^ 2 / (c + y + z + t)) - (x + t - (y + t) * (z + t) / (c + y + z + t)) ^ 2 / ((b + x + z + t) - (z + t) ^ 2 / (c + y + z + t)) =
      D3 (a + x + y + t) (b + x + z + t) (c + y + z + t) (x + t) (y + t) (z + t) / (c + y + z + t) / ((b + x + z + t) - (z + t) ^ 2 / (c + y + z + t)) := by
    rw [sub_div' p2.ne', D3]; congr 1; field_simp; /-> ⊢ ((a + x + y + t) * (c + y + z + t) - (y + t) ^ 2) * ((c + y + z + t) * (b + x + z + t) - (z + t) ^ 2) - ((c + y + z + t) * (x + t) - (y + t) * (z + t)) ^ 2 = (c + y + z + t) * ((a + x + y + t) * (c + y + z + t) * (b + x + z + t) + (y + t) * (z + t) * (x + t) * 2 - (a + x + y + t) * (z + t) ^ 2 - (y + t) ^ 2 * (b + x + z + t) - (c + y + z + t) * (x + t) ^ 2) -/ ring
  refine .trans ?_ ((congrArg (gz (c + y + z + t) * ·) (int2 _ _ p2 ((div_pos (div_pos p3 p1) p2).trans_eq e.symm))).symm.trans ?_)
  --> ⊢ √(π ^ 3 / D3 (a + x + y + t) (b + x + z + t) (c + y + z + t) (x + t) (y + t) (z + t)) ^ 3 = gz (c + y + z + t) * (gz (b + x + z + t - (z + t) ^ 2 / (c + y + z + t)) * gz (a + x + y + t - (y + t) ^ 2 / (c + y + z + t) - (x + t - (y + t) * (z + t) / (c + y + z + t)) ^ 2 / (b + x + z + t - (z + t) ^ 2 / (c + y + z + t))))
  · rw [e]; generalize (b + x + z + t) - _ = w at p2 ⊢; rw [gz, gz, gz, gz_mul (by positivity), gz_mul (by positivity)]; congr 2; /-> w : ℝ;  p2 : 0 < w  ⊢ π ^ 3 / … = π / (c + y + z + t) * (π / w * (π / (D3 (a + x + y + t) (b + x + z + t) (c + y + z + t) (x + t) (y + t) (z + t) / (c + y + z + t) / w))) -/ field_simp
  simp only [← integral_const_mul, ga, ← exp_add]; ic p q
  --> p q : Space
  --> ⊢ gz (c + y + z + t) * rexp (-(a + x + y + t - (y + t) ^ 2 / (c + y + z + t)) * ‖p‖ ^ 2 - (b + x + z + t - (z + t) ^ 2 / (c + y + z + t)) * ‖q‖ ^ 2 - 2 * (x + t - (y + t) * (z + t) / (c + y + z + t)) * ⟪p, q⟫) = ∫ (y_1 : Space), rexp (-a * ‖p‖ ^ 2 + (-b * ‖q‖ ^ 2 + -c * ‖y_1‖ ^ 2) + -x * ‖p + q‖ ^ 2 + -y * ‖p + y_1‖ ^ 2 + -z * ‖q + y_1‖ ^ 2 + -t * ‖p + q + y_1‖ ^ 2)
  exact (ga_step p1 ((y + t) • p + (z + t) • q) _ fun r => by quad).symm
variable {G}
lemma L3.sum {F : ℕ → F3} {v : ℕ → ℝ} (n : ℕ) (c : ℕ → ℝ) (h : ∀ i, G.L3 (F i) (v i)) : G.L3 (fun p q r => ∑ i ∈ range n, c i * F i p q r) (∑ i ∈ range n, c i * v i) :=
  (tendsto_finsetSum _ fun i _ => (h i).const_mul (c i)).congr fun _ => by simp only [sum_comm (t := range n), mul_div, ← mul_sum, ← sum_div]
lemma L2.sum {F : ℕ → Space → Space → ℝ} {v : ℕ → ℝ} (n : ℕ) (c : ℕ → ℝ) (h : ∀ i, G.L2 (F i) (v i)) : G.L2 (fun p q => ∑ i ∈ range n, c i * F i p q) (∑ i ∈ range n, c i * v i) :=
  (tendsto_finsetSum _ fun i _ => (h i).const_mul (c i)).congr fun _ => by simp only [sum_comm (t := range n), mul_div, ← mul_sum, ← sum_div]
end Grid

end J
end
end Lat
section Wave
open MeasureTheory Real Finset Filter Topology ComplexConjugate FourierTransform SchwartzMap RealInnerProductSpace noncomputable section namespace J
variable {M : ℕ} (h : Fin M ↪ ZZ)
def Ov (q : ZZ) : ℝ := ovc (univ.map h) (univ.map h) q
lemma sum_F {G} [AddCommMonoid G] (k) (f : ZZ → G) : (∑ a, if k = h a then f (h a) else 0) = if k ∈ univ.map h then f k else 0 := by rw [← sum_ite_eq, sum_map]
lemma Sq_eq (q) : Sq h q = M - Ov h q := by
  rw [eq_sub_iff_add_eq', Sq, Ov, ovc, filter_map, card_map]; /-> ⊢ ↑(#(filter ((fun k => q + k ∈ Finset.map h univ) ∘ ⇑h) univ)) + ↑(#{a | q + h a ∉ Finset.map h univ}) = ↑M -/ exact_mod_cast (card_filter_add_card_filter_not _).trans (card_fin M)
lemma pm_ee (q l) : ∫ p, conj (et q p.1) * et l p.2 ∂pm h = if q = l then (Ov h q : ℂ) else 0 := by
  refine ((mel_mel (v := fun x => conj (et q x)) (pw_cont h) (by fun_prop) (et_cont l)).trans (pm_eq h _).symm).symm.trans ?_
  --> ⊢ ((mel (pw h) fun x => (starRingEnd ℂ) (et q x)) * mel (pw h) (et l)).trace = if q = l then ↑(Ov h q) else 0
  have e (q a b) : mel (pw h) (et q) a b = if q + h b = h a then 1 else 0 := by simp [mel, pw, ← et_add, et_orth, eq_comm]
  rw [Ov, ovc, card_filter, sum_map]; simp only [← sum_F h _ fun _ => 1]
  --> ⊢ … = if q = l then ↑↑(∑ x, ∑ a, if q + h x = h a then 1 else 0) else 0
  simp only [mel_conj, Matrix.trace, Matrix.diag, Matrix.mul_apply, Matrix.conjTranspose_apply, e]; push_cast
  --> ⊢ (∑ i, ∑ x, star (if q + h i = h x then 1 else 0) * if l + h i = h x then 1 else 0) = if q = l then ∑ x, ∑ i, ↑(if q + h x = h i then 1 else 0) else 0
  split_ifs with k
  --> k : q = l
  --> ⊢ (∑ i, ∑ x, star (if q + h i = h x then 1 else 0) * if l + h i = h x then 1 else 0) = ∑ x, ∑ i, ↑(if q + h x = h i then 1 else 0)
  · subst k; refine sum_congr rfl fun _ _ => sum_congr rfl fun _ _ => ?_; /-> x✝³ : Fin M;  x✝² : x✝³ ∈ univ;  x✝¹ : Fin M;  x✝ : x✝¹ ∈ univ  ⊢ (star (if q + h x✝³ = h x✝¹ then 1 else 0) * if q + h x✝³ = h x✝¹ then 1 else 0) = ↑(if q + h x✝³ = h x✝¹ then 1 else 0) -/ split_ifs <;> simp
  --> k : ¬q = l  ⊢ (∑ i, ∑ x, star (if q + h i = h x then 1 else 0) * if l + h i = h x then 1 else 0) = 0
  refine sum_eq_zero fun _ _ => sum_eq_zero fun _ _ => ?_; split_ifs with a b <;> simp; /-> x✝³ : Fin M;  x✝² : x✝³ ∈ univ;  x✝¹ : Fin M;  x✝ : x✝¹ ∈ univ;  a : q + h x✝³ = h x✝¹;  b : l + h x✝³ = h x✝¹  ⊢ False -/ exact k (add_right_cancel (a.trans b.symm))
lemma pm_cq (q) : ∫ p, cq q p ∂pm h = Ov h q := (pm_ee h q q).trans (if_pos rfl)
lemma Ov_neg (q) : Ov h (-q) = Ov h q := by simpa [cq_neg, integral_conj, pm_cq] using (pm_cq h (-q)).symm
lemma Ov_zero : Ov h 0 = M := by simp only [Ov, ovc, zero_add, filter_mem_eq_inter]; /-> ⊢ ↑(#(Finset.map h univ ∩ Finset.map h univ)) = ↑M -/ simp
lemma cq_add (q l p) : cq (q + l) p = cq q p * cq l p := by simp [cq, et_add]; /-> ⊢ (starRingEnd ℂ) (et q p.1) * (starRingEnd ℂ) (et l p.1) * (et q p.2 * et l p.2) = (starRingEnd ℂ) (et q p.1) * et q p.2 * ((starRingEnd ℂ) (et l p.1) * et l p.2) -/ ring
lemma pm_ec (q l) : ∫ p, et q p.1 * cq l p ∂pm h = (if q = 0 then 1 else 0) * Ov h l := by simpa +contextual [cq, et_sub, mul_assoc, mul_left_comm] using pm_ee h (l - q) l
def T2 (O : ZZ → ℝ) (a b : ZZ) := O 0 - O a - O b + O (a + b)
def T3 (O : ZZ → ℝ) (a b c : ZZ) := T2 O a b - O c + O (a + c) + O (b + c) - O (a + b + c)
def AltI (f : TT × TT → ℂ) (O : ZZ → ℝ) := Continuous f ∧ ∀ q l, ∫ p, et q p.1 * cq l p * f p ∂pm h = (if q = 0 then 1 else 0) * O l
lemma alt0 : AltI h (fun _ => 1) (Ov h) := ⟨continuous_const, by simp [pm_ec]⟩
variable {h} in
lemma AltI.s {f O} (a : AltI h f O) (k) : AltI h (fun p => f p * (1 - cq k p)) fun l => O l - O (l + k) := by
  have := a.1
  --> this : Continuous f
  refine ⟨by fun_prop, fun q l => ?_⟩
  --> q l : ZZ
  --> ⊢ ∫ (p : TT × TT), et q p.1 * cq l p * (fun p => f p * (1 - cq k p)) p ∂pm h = (if q = 0 then 1 else 0) * ↑((fun l => O l - O (l + k)) l)
  rw [Complex.ofReal_sub, mul_sub, ← a.2, ← a.2, ← I_sub (by fun_prop) (by fun_prop)]; simp only [cq_add]; /-> ⊢ ∫ (p : TT × TT), et q p.1 * cq l p * (f p * (1 - cq k p)) ∂pm h = ∫ (x : TT × TT), et q x.1 * cq l x * f x - et q x.1 * (cq l x * cq k x) * f x ∂pm h -/ bring
@[simp] lemma cq_zero (p) : cq 0 p = 1 := by simp [cq]
lemma et_dif (q p) : et q p.1 - et q p.2 = et q p.1 * (1 - cq q p) := by rw [cq]; /-> ⊢ et q p.1 - et q p.2 = et q p.1 * (1 - (starRingEnd ℂ) (et q p.1) * et q p.2) -/ linear_combination et q p.2 * et_cm q p.1
lemma pm_two (Q : Finset ZZ) (c : ZZ → ℂ) : ∫ p, ‖∑ q ∈ Q, c q * et q p.1 - ∑ q ∈ Q, c q * et q p.2‖ ^ 2 ∂pm h = 2 * ∑ q ∈ Q, ‖c q‖ ^ 2 * Sq h q := by
  have e (q l) : ∫ p, conj (et q p.1 - et q p.2) * (et l p.1 - et l p.2) ∂pm h = if q = l then 2 * (Sq h q : ℂ) else 0 := by
    simp only [map_sub, ← et_neg]; refine .trans (by simp only [et_dif, et_add, cq_zero]; bring) (((((alt0 h).s (-q)).s l).2 (-q + l) 0).trans ?_)
    --> ⊢ (if -q + l = 0 then 1 else 0) * ↑((fun l_1 => Ov h l_1 - Ov h (l_1 + -q) - (Ov h (l_1 + l) - Ov h (l_1 + l + -q))) 0) = if q = l then 2 * ↑(Sq h q) else 0
    simp only [neg_add_eq_zero]; split_ifs with k <;> simp [k, Ov_neg, Ov_zero, Sq_eq]; /-> k : q = l  ⊢ ↑M - ↑(Ov h l) - (↑(Ov h l) - ↑M) = 2 * (↑M - ↑(Ov h l)) -/ ring
  rw [← Complex.ofReal_inj, ← integral_complex_ofReal]; push_cast
  --> ⊢ ∫ (x : TT × TT), ↑‖∑ q ∈ Q, c q * et q x.1 - ∑ q ∈ Q, c q * et q x.2‖ ^ 2 ∂pm h = 2 * ∑ x ∈ Q, ↑‖c x‖ ^ 2 * ↑(Sq h x)
  simp only [← Complex.conj_mul', ← sum_sub_distrib, ← mul_sub]; lin [map_sum, sum_mul_sum, map_mul, mul_mul_mul_comm _ _ (c _), e]; simp +contextual [mul_sum]; /-> ⊢ ∑ x ∈ Q, (starRingEnd ℂ) (c x) * c x * (2 * ↑(Sq h x)) = ∑ i ∈ Q, 2 * ((starRingEnd ℂ) (c i) * c i * ↑(Sq h i)) -/ bring
lemma pm_four (a b c d) : ∫ p, (et a p.1 - et a p.2) * ((et b p.1 - et b p.2) * ((et c p.1 - et c p.2) * (et d p.1 - et d p.2))) ∂pm h = if d = -(a + b + c) then 2 * (T3 (Ov h) a b c : ℂ) else 0 := by
  refine .trans (by simp only [et_dif, et_add, cq_zero]; bring) (((((((alt0 h).s a).s b).s c).s d).2 (a + b + c + d) 0).trans ?_)
  --> ⊢ (if a + b + c + d = 0 then 1 else 0) * ↑((fun l => Ov h l - Ov h (l + a) - (Ov h (l + b) - Ov h (l + b + a)) - (Ov h (l + c) - Ov h (l + c + a) - (Ov h (l + c + b) - Ov h (l + c + b + a))) - (Ov h (l + d) - Ov h (l + d + a) - (Ov h (l + d + b) - Ov h (l + d + b + a)) - (Ov h (l + d + c) - Ov h (l + d + c + a) - (Ov h (l + d + c + b) - Ov h (l + d + c + b + a))))) 0) = …
  simp only [add_eq_zero_iff_eq_neg']; split_ifs with k; swap; /-> k : ¬d = -(a + b + c)  ⊢ 0 * ↑(Ov h 0 - Ov h (0 + a) - (Ov h (0 + b) - Ov h (0 + b + a)) - (Ov h (0 + c) - Ov h (0 + c + a) - (Ov h (0 + c + b) - Ov h (0 + c + b + a))) - (Ov h (0 + d) - Ov h (0 + d + a) - (Ov h (0 + d + b) - Ov h (0 + d + b + a)) - (Ov h (0 + d + c) - Ov h (0 + d + c + a) - (Ov h (0 + d + c + b) - Ov h (0 + d + c + b + a))))) = 0 -/ simp
  --> k : d = -(a + b + c)
  --> ⊢ 1 * ↑(Ov h 0 - Ov h (0 + a) - (Ov h (0 + b) - Ov h (0 + b + a)) - (Ov h (0 + c) - Ov h (0 + c + a) - (Ov h (0 + c + b) - Ov h (0 + c + b + a))) - (Ov h (0 + d) - Ov h (0 + d + a) - (Ov h (0 + d + b) - Ov h (0 + d + b + a)) - (Ov h (0 + d + c) - Ov h (0 + d + c + a) - (Ov h (0 + d + c + b) - Ov h (0 + d + c + b + a))))) = 2 * ↑(T3 (Ov h) a b c)
  have e (x) : Ov h (-(a + b + c) + x) = Ov h (a + b + c - x) := by rw [← Ov_neg]; /-> ⊢ Ov h (-(-(a + b + c) + x)) = Ov h (a + b + c - x) -/ abel_nf
  norm_cast; simp only [k, zero_add, add_assoc (-_ : ZZ), e, Ov_neg, T3, T2]; ring_nf
lemma pow4 (Q : Finset ZZ) (f : ZZ → ℂ) : (∑ q ∈ Q, f q) ^ 4 = ∑ a ∈ Q, ∑ b ∈ Q, ∑ c ∈ Q, ∑ d ∈ Q, f a * (f b * (f c * f d)) := by simp only [← mul_sum, ← sum_mul]; /-> ⊢ (∑ q ∈ Q, f q) ^ 4 = (∑ q ∈ Q, f q) * ((∑ q ∈ Q, f q) * ((∑ q ∈ Q, f q) * ∑ q ∈ Q, f q)) -/ ring
lemma pow3 {R} [CommRing R] (Q : Finset ZZ) (f : ZZ → R) : (∑ q ∈ Q, f q) ^ 3 = ∑ a ∈ Q, ∑ b ∈ Q, ∑ c ∈ Q, f a * (f b * f c) := by simp only [← mul_sum, ← sum_mul]; /-> ⊢ (∑ q ∈ Q, f q) ^ 3 = (∑ q ∈ Q, f q) * ((∑ q ∈ Q, f q) * ∑ q ∈ Q, f q) -/ ring
structure WD where
  Q : Finset ZZ
  Qs : ∀ q, q ∈ Q ↔ -q ∈ Q
  J : ZZ → ℝ
  Jz : ∀ q ∉ Q, J q = 0
  Je : ∀ q, J (-q) = J q
  f0 : ∀ x, 0 ≤ (∑ q ∈ Q, J q * et q x).re
  u : ZZ → ℂ
  K : Finset ZZ
  u1 : ∀ k, ‖u k‖ = 1
  uK : ∀ k ∉ K, u k = 1
namespace WD
variable (d : WD)
lemma flip {G} [AddCommMonoid G] (f : ZZ → G) : ∑ q ∈ d.Q, f (-q) = ∑ q ∈ d.Q, f q := sum_equiv (.neg _) d.Qs fun _ _ => rfl
def f (x : TT) : ℝ := (∑ q ∈ d.Q, d.J q * et q x).re
@[fun_prop] lemma f_cont : Continuous d.f := by unfold f; /-> ⊢ Continuous fun x => (∑ q ∈ d.Q, ↑(d.J q) * et q x).re -/ fun_prop
lemma f_eq (x) : (d.f x : ℂ) = ∑ q ∈ d.Q, d.J q * et q x := Complex.conj_eq_iff_re.1 (.trans (by simp [d.Je, et_neg]) (d.flip _))
lemma f_sub (x y) : (d.f (x - y) : ℂ) = ∑ q ∈ d.Q, d.J q * conj (et q y) * et q x := by simp only [f_eq, et_sub']; /-> ⊢ ∑ x_1 ∈ d.Q, ↑(d.J x_1) * (et x_1 x * (starRingEnd ℂ) (et x_1 y)) = … -/ bring
lemma f_comm (x y) : d.f (x - y) = d.f (y - x) := by rw [← Complex.ofReal_inj, ← Complex.conj_ofReal, f_sub, f_sub]; simp; /-> ⊢ ∑ x_1 ∈ d.Q, ↑(d.J x_1) * et x_1 y * (starRingEnd ℂ) (et x_1 x) = ∑ q ∈ d.Q, ↑(d.J q) * (starRingEnd ℂ) (et q x) * et q y -/ bring
def fp (p : TT × TT) (x : TT) : ℝ := d.f (x - p.1) - d.f (x - p.2)
@[fun_prop] lemma fp_cont : Continuous fun p : _ × _ => d.fp p.1 p.2 := by unfold fp; /-> ⊢ Continuous fun p => d.f (p.2 - p.1.1) - d.f (p.2 - p.1.2) -/ fun_prop
lemma fp_eq (p x) : (d.fp p x : ℂ) = ∑ q ∈ d.Q, d.J q * conj (et q p.1 - et q p.2) * et q x := by simp [fp, f_sub, mul_sub, sub_mul]
lemma m4 : ∫ p, mn h 4 (d.fp p) ∂pm h = ∑ a ∈ d.Q, ∑ b ∈ d.Q, ∑ c ∈ d.Q, d.J a * d.J b * d.J c * d.J (a + b + c) * (2 * T3 (Ov h) a b c) ^ 2 := by
  rw [← Complex.ofReal_inj]; simp only [mn, ← integral_complex_ofReal]; push_cast
  --> ⊢ ∫ (x : TT × TT), ∫ (x_1 : TT × TT), (↑(d.fp x x_1.1) - ↑(d.fp x x_1.2)) ^ 4 ∂pm h ∂pm h = ∑ x ∈ d.Q, ∑ x_1 ∈ d.Q, ∑ x_2 ∈ d.Q, ↑(d.J x) * ↑(d.J x_1) * ↑(d.J x_2) * ↑(d.J (x + x_1 + x_2)) * (2 * ↑(T3 (Ov h) x x_1 x_2)) ^ 2
  simp only [fp_eq, ← sum_sub_distrib, ← mul_sub, pow4]; lin [id]
  refine sum_congr rfl fun a _ => sum_congr rfl fun b _ => sum_congr rfl fun c _ => ?_
  --> a : ZZ;  x✝² : a ∈ d.Q;  b : ZZ;  x✝¹ : b ∈ d.Q;  c : ZZ;  x✝ : c ∈ d.Q  ⊢ (long)
  have e (j k l m a b c d x y z w : ℂ) : j * conj a * x * (k * conj b * y * (l * conj c * z * (m * conj d * w))) = j * k * l * m * conj (a * (b * (c * d))) * (x * (y * (z * w))) := by simp only [map_mul]; /-> ⊢ … = j * k * l * m * ((starRingEnd ℂ) a * ((starRingEnd ℂ) b * ((starRingEnd ℂ) c * (starRingEnd ℂ) d))) * (x * (y * (z * w))) -/ ring
  simp only [e, integral_const_mul, integral_mul_const, integral_conj, pm_four]
  --> ⊢ (∑ x ∈ d.Q, ↑(d.J a) * ↑(d.J b) * ↑(d.J c) * ↑(d.J x) * (starRingEnd ℂ) (if x = -(a + b + c) then 2 * ↑(T3 (Ov h) a b c) else 0) * if x = -(a + b + c) then 2 * ↑(T3 (Ov h) a b c) else 0) = ↑(d.J a) * ↑(d.J b) * ↑(d.J c) * ↑(d.J (a + b + c)) * (2 * ↑(T3 (Ov h) a b c)) ^ 2
  rw [sum_eq_single (-(a + b + c)) (fun _ _ h => by rw [if_neg h, mul_zero]) fun h => by rw [d.Jz _ h]; simp, d.Je]; simp [map_ofNat]; /-> ⊢ … * (2 * ↑(T3 (Ov h) a b c)) * (2 * ↑(T3 (Ov h) a b c)) = ↑(d.J a) * ↑(d.J b) * ↑(d.J c) * ↑(d.J (a + b + c)) * (2 * ↑(T3 (Ov h) a b c)) ^ 2 -/ ring
structure Wt (w : ZZ → ℝ) : Prop where
  e : ∀ q, w (-q) = w q
  l : ∀ q, d.J q ^ 2 * Sq h q ≤ w q
  s : ∑ q ∈ d.Q, w q < 1 / 2
def s2 (w : ZZ → ℝ) (p : TT × TT) : ℝ := (∑ q ∈ d.Q, w q * (1 - cq q p)).re
@[fun_prop] lemma s2_cont (w) : Continuous (d.s2 w) := by unfold s2; /-> ⊢ Continuous fun p => (∑ q ∈ d.Q, ↑(w q) * (1 - cq q p)).re -/ fun_prop
section
variable {h d} {w : ZZ → ℝ} (W : d.Wt h w)
include W
lemma Wt.eq (p) : (d.s2 w p : ℂ) = ∑ q ∈ d.Q, w q * (1 - cq q p) := Complex.conj_eq_iff_re.1 (.trans (by simp [W.e, cq_neg]) (d.flip _))
lemma Wt.m2 (p) : mn h 2 (d.fp p) ≤ 4 * d.s2 w p ∧ d.s2 w p < 1 := by
  have e := pm_two h d.Q fun q => d.J q * conj (et q p.1 - et q p.2)
  --> e : ∫ (p_1 : TT × TT), ‖∑ q ∈ d.Q, ↑(d.J q) * (starRingEnd ℂ) (et q p.1 - et q p.2) * et q p_1.1 - ∑ q ∈ d.Q, ↑(d.J q) * (starRingEnd ℂ) (et q p.1 - et q p.2) * et q p_1.2‖ ^ 2 ∂pm h = 2 * ∑ q ∈ d.Q, ‖↑(d.J q) * (starRingEnd ℂ) (et q p.1 - et q p.2)‖ ^ 2 * Sq h q
  simp only [← fp_eq, ← Complex.ofReal_sub, norm_mul, mul_pow, Complex.norm_real, norm_eq_abs, sq_abs, RCLike.norm_conj] at e
  --> e : ∫ (p_1 : TT × TT), (d.fp p p_1.1 - d.fp p p_1.2) ^ 2 ∂pm h = 2 * ∑ x ∈ d.Q, d.J x ^ 2 * ‖et x p.1 - et x p.2‖ ^ 2 * Sq h x
  have a (q) : ‖et q p.1 - et q p.2‖ ^ 2 = 2 * (1 - cq q p).re := by rw [← re_cm]; simp [mul_sub, sub_mul, cq]; /-> ⊢ 1 - ((et q p.2).re * (et q p.1).re + (et q p.2).im * (et q p.1).im) - ((et q p.1).re * (et q p.2).re + (et q p.1).im * (et q p.2).im - 1) = 2 - 2 * ((et q p.1).re * (et q p.2).re + (et q p.1).im * (et q p.2).im) -/ ring
  simp only [mn, e, s2, Complex.re_sum, Complex.re_ofReal_mul, mul_sum]
  --> ⊢ ∑ i ∈ d.Q, 2 * (d.J i ^ 2 * ‖et i p.1 - et i p.2‖ ^ 2 * Sq h i) ≤ ∑ i ∈ d.Q, 4 * (w i * (1 - cq i p).re) ∧ ∑ x ∈ d.Q, w x * (1 - cq x p).re < 1
  refine ⟨sum_le_sum fun q _ => by grw [mul_right_comm, W.l, a]; linarith, (sum_le_sum (g := (w · * 2)) fun q _ => ?_).trans_lt (by rw [← sum_mul]; /-> ⊢ (∑ i ∈ d.Q, w i) * 2 < 1 -/ linarith [W.s])⟩
  --> q : ZZ;  x✝ : q ∈ d.Q  ⊢ w q * (1 - cq q p).re ≤ w q * 2
  exact mul_le_mul_of_nonneg_left (by grw [Complex.re_le_norm, norm_sub_le]; norm_num [cq]) (le_trans (by unfold Sq; positivity) (W.l q))
lemma Wt.p2 : ∫ p, d.s2 w p ^ 2 ∂pm h = ∑ a ∈ d.Q, ∑ b ∈ d.Q, w a * w b * T2 (Ov h) a b := by
  rw [← Complex.ofReal_inj, ← integral_complex_ofReal]; push_cast; lin [W.eq, sq, sum_mul_sum]
  --> ⊢ ∑ x ∈ d.Q, ∑ i ∈ d.Q, ∫ (x_1 : TT × TT), ↑(w x) * (1 - cq x x_1) * (↑(w i) * (1 - cq i x_1)) ∂pm h = ∑ x ∈ d.Q, ∑ x_1 ∈ d.Q, ↑(w x) * ↑(w x_1) * ↑(T2 (Ov h) x x_1)
  refine sum_congr rfl fun a _ => sum_congr rfl fun b _ => .trans ?_ ((congrArg ((w a * w b : ℂ) * ·) ((((alt0 h).s a).s b).2 0 0)).trans ?_)
  --> a : ZZ;  x✝¹ : a ∈ d.Q;  b : ZZ;  x✝ : b ∈ d.Q
  --> ⊢ ∫ (x : TT × TT), ↑(w a) * (1 - cq a x) * (↑(w b) * (1 - cq b x)) ∂pm h = ↑(w a) * ↑(w b) * ∫ (p : TT × TT), et 0 p.1 * cq 0 p * (fun p => 1 * (1 - cq a p) * (1 - cq b p)) p ∂pm h
  · simp [← integral_const_mul]; /-> ⊢ … = ∫ (a_1 : TT × TT), ↑(w a) * ↑(w b) * ((1 - cq a a_1) * (1 - cq b a_1)) ∂pm h -/ bring
  --> a : ZZ;  x✝¹ : a ∈ d.Q;  b : ZZ;  x✝ : b ∈ d.Q
  --> ⊢ ↑(w a) * ↑(w b) * ((if 0 = 0 then 1 else 0) * ↑((fun l => Ov h l - Ov h (l + a) - (Ov h (l + b) - Ov h (l + b + a))) 0)) = ↑(w a) * ↑(w b) * ↑(T2 (Ov h) a b)
  simp only [T2, if_true]; push_cast; /-> ⊢ ↑(w a) * ↑(w b) * (1 * (↑(Ov h 0) - ↑(Ov h (0 + a)) - (↑(Ov h (0 + b)) - ↑(Ov h (0 + b + a))))) = ↑(w a) * ↑(w b) * (↑(Ov h 0) - ↑(Ov h a) - ↑(Ov h b) + ↑(Ov h (a + b))) -/ ring_nf
lemma Wt.p3 : ∫ p, d.s2 w p ^ 3 ∂pm h = ∑ a ∈ d.Q, ∑ b ∈ d.Q, ∑ c ∈ d.Q, w a * w b * w c * T3 (Ov h) a b c := by
  rw [← Complex.ofReal_inj, ← integral_complex_ofReal]; push_cast; lin [W.eq, pow3]
  --> ⊢ ∑ x ∈ d.Q, ∑ x_1 ∈ d.Q, ∑ i ∈ d.Q, ∫ (x_2 : TT × TT), ↑(w x) * (1 - cq x x_2) * (↑(w x_1) * (1 - cq x_1 x_2) * (↑(w i) * (1 - cq i x_2))) ∂pm h = ∑ x ∈ d.Q, ∑ x_1 ∈ d.Q, ∑ x_2 ∈ d.Q, ↑(w x) * ↑(w x_1) * ↑(w x_2) * ↑(T3 (Ov h) x x_1 x_2)
  refine sum_congr rfl fun a _ => sum_congr rfl fun b _ => sum_congr rfl fun c _ => .trans ?_ ((congrArg ((w a * w b * w c : ℂ) * ·) (((((alt0 h).s a).s b).s c).2 0 0)).trans ?_)
  --> a : ZZ;  x✝² : a ∈ d.Q;  b : ZZ;  x✝¹ : b ∈ d.Q;  c : ZZ;  x✝ : c ∈ d.Q
  --> ⊢ ∫ (x : TT × TT), ↑(w a) * (1 - cq a x) * (↑(w b) * (1 - cq b x) * (↑(w c) * (1 - cq c x))) ∂pm h = ↑(w a) * ↑(w b) * ↑(w c) * ∫ (p : TT × TT), et 0 p.1 * cq 0 p * (fun p => 1 * (1 - cq a p) * (1 - cq b p) * (1 - cq c p)) p ∂pm h
  · simp [← integral_const_mul]; /-> ⊢ … = ∫ (a_1 : TT × TT), ↑(w a) * ↑(w b) * ↑(w c) * ((1 - cq a a_1) * (1 - cq b a_1) * (1 - cq c a_1)) ∂pm h -/ bring
  --> a : ZZ;  x✝² : a ∈ d.Q;  b : ZZ;  x✝¹ : b ∈ d.Q;  c : ZZ;  x✝ : c ∈ d.Q
  --> ⊢ ↑(w a) * ↑(w b) * ↑(w c) * ((if 0 = 0 then 1 else 0) * ↑((fun l => Ov h l - Ov h (l + a) - (Ov h (l + b) - Ov h (l + b + a)) - (Ov h (l + c) - Ov h (l + c + a) - (Ov h (l + c + b) - Ov h (l + c + b + a)))) 0)) = ↑(w a) * ↑(w b) * ↑(w c) * ↑(T3 (Ov h) a b c)
  simp only [T3, T2, if_true]; push_cast; /-> ⊢ ↑(w a) * ↑(w b) * ↑(w c) * (1 * (↑(Ov h 0) - ↑(Ov h (0 + a)) - (↑(Ov h (0 + b)) - ↑(Ov h (0 + b + a))) - (↑(Ov h (0 + c)) - ↑(Ov h (0 + c + a)) - (↑(Ov h (0 + c + b)) - ↑(Ov h (0 + c + b + a)))))) = ↑(w a) * ↑(w b) * ↑(w c) * (↑(Ov h 0) - ↑(Ov h a) - ↑(Ov h b) + ↑(Ov h (a + b)) - ↑(Ov h c) + ↑(Ov h (a + c)) + ↑(Ov h (b + c)) - ↑(Ov h (a + b + c))) -/ ring_nf
lemma Wt.p1 (q) : ∫ p, (1 - 2 * d.s2 w p) * (cq q p).re ∂pm h = Ov h q - 2 * ∑ l ∈ d.Q, w l * (Ov h q - Ov h (l + q)) := by
  simp only [← Complex.re_ofReal_mul]; rw [← int_re (ci (by fun_prop))]; push_cast
  --> ⊢ (∫ (x : TT × TT), (1 - 2 * ↑(d.s2 w x)) * cq q x ∂pm h).re = …
  lin [W.eq, sub_mul, one_mul, mul_assoc, sum_mul, ← cq_add, pm_cq]; /-> ⊢ (↑(Ov h q) - 2 * ∑ x ∈ d.Q, ↑(w x) * (↑(Ov h q) - ↑(Ov h (x + q)))).re = … -/ simp
end
def Ph (X : Fin M → TT) (y : TT) : ℝ := ∑ i, d.f (X i - y)
@[fun_prop] lemma Ph_cont : Continuous fun p : (Fin M → TT) × TT => d.Ph p.1 p.2 := by unfold Ph; /-> ⊢ Continuous fun p => ∑ i, d.f (p.1 i - p.2) -/ fun_prop
def p0 (X : Fin M → TT) (a : Fin M) (y : TT) : ℂ := ei (d.Ph X y) * et (h a) y
def p1 (X : Fin M → TT) (a : Fin M) (y : TT) : ℂ := d.p0 h X a y + ∑ k ∈ d.K, (d.u k - 1) * fc (d.p0 h X a) k * et k y
@[fun_prop] lemma p0_cont {β : Type} [TopologicalSpace β] {X : β → Fin M → TT} {y : β → TT} (_ : Continuous X) (_ : Continuous y) (a) : Continuous fun b => d.p0 h (X b) a (y b) := by unfold p0; /-> ⊢ Continuous[inst✝, _] fun b => ei (d.Ph (X b) (y b)) * et (h a) (y b) -/ fun_prop
@[fun_prop] lemma p1_cont {β : Type} [TopologicalSpace β] {X : β → Fin M → TT} {y : β → TT} (c : Continuous X) (e : Continuous y) (a) : Continuous fun b => d.p1 h (X b) a (y b) :=
  (by unfold p1 fc; fun_prop : Continuous fun p : _ × _ => d.p1 h p.1 a p.2).comp₂ c e
lemma c0 (X a) : Continuous (d.p0 h X a) := d.p0_cont h continuous_const continuous_id a
lemma c1 (X a) : Continuous (d.p1 h X a) := d.p1_cont h continuous_const continuous_id a
lemma fc_p1 (X a k) : fc (d.p1 h X a) k = d.u k * fc (d.p0 h X a) k := by
  rw [fc]; lin [p1, mul_add, mul_sum, mul_left_comm (conj _), et_orth]; rw [← fc]
  --> ⊢ (fc (p0 h d X a) k + ∑ x ∈ d.K, (d.u x - 1) * fc (p0 h d X a) x * if k = x then 1 else 0) = d.u k * fc (p0 h d X a) k
  by_cases e : k ∈ d.K <;> simp [e, d.uK]; /-> e : k ∈ d.K  ⊢ fc (p0 h d X a) k + (d.u k - 1) * fc (p0 h d X a) k = d.u k * fc (p0 h d X a) k -/ ring
lemma pars_q {f g} (a : Continuous f) (b : Continuous g) (q) : HasSum (fun k => conj (fc f (q + k)) * fc g k) (∫ x, conj (f x) * (et q x * g x)) :=
  ((Equiv.addLeft q).hasSum_iff.2 (pars1 a ((et_cont q).fun_mul b))).congr_fun fun k => by simp [fc, et_add, mul_mul_mul_comm _ _ (et q _)]
lemma ucm (k) : conj (d.u k) * d.u k = 1 := by simp [Complex.conj_mul', d.u1]
def Kq (q : ZZ) := d.K ∪ d.K.image (· - q)
def Bq (q k : ZZ) := conj (d.u (q + k)) * d.u k - 1
lemma Bq_z {q k} (h : k ∉ d.Kq q) : d.Bq q k = 0 := by simp [Kq, sub_eq_iff_eq_add'] at h; /-> h : k ∉ d.K ∧ q + k ∉ d.K -/ simp [Bq, d.uK, h]
lemma mel_p1 (X q a b) : mel (d.p1 h X) (et q) a b = mel (pw h) (et q) a b + ∑ k ∈ d.Kq q, d.Bq q k * (fc (d.p0 h X b) k * conj (fc (d.p0 h X a) (q + k))) := by
  rw [show mel (pw h) (et q) a b = mel (d.p0 h X) (et q) a b by simp [mel, p0, pw, mul_left_comm (et q _), mul_mul_mul_comm _ _ (ei _)]]
  --> ⊢ mel (p1 h d X) (et q) a b = mel (p0 h d X) (et q) a b + …
  refine (pars_q (d.c1 h X a) (d.c1 h X b) q).unique (((pars_q (d.c0 h X a) (d.c0 h X b) q).add (hasSum_sum_of_ne_finset_zero fun k h => by simp [d.Bq_z h])).congr_fun fun k => ?_)
  --> k : ZZ
  --> ⊢ (starRingEnd ℂ) (fc (p1 h d X a) (q + k)) * fc (p1 h d X b) k = … * fc (p0 h d X b) k + d.Bq q k * (fc (p0 h d X b) k * (starRingEnd ℂ) (fc (p0 h d X a) (q + k)))
  simp [fc_p1, Bq]; /-> ⊢ (starRingEnd ℂ) (d.u (q + k)) * … * (d.u k * fc (p0 h d X b) k) = … * fc (p0 h d X b) k + ((starRingEnd ℂ) (d.u (q + k)) * d.u k - 1) * (fc (p0 h d X b) k * (starRingEnd ℂ) (fc (p0 h d X a) (q + k))) -/ ring
lemma p1_on (X) : mel (d.p1 h X) (fun _ => 1) = 1 := by rw [← pw_on h, ← funext et_zero]; ext; /-> i✝ j✝ : Fin M  ⊢ mel (p1 h d X) (et 0) i✝ j✝ = mel (pw h) (et 0) i✝ j✝ -/ simp [mel_p1, Bq, ucm]
def tq (q : ZZ) (K : TT × TT → ℂ) : ℂ := ∑ k ∈ d.Kq q, d.Bq q k * kc h K k (q + k)
def bq (q : ZZ) (p : TT × TT) : ℂ := ∑ k ∈ d.Kq q, d.Bq q k * (conj (et k p.1) * et (q + k) p.2)
@[fun_prop] lemma bq_cont (q) : Continuous (d.bq q) := by unfold bq; /-> ⊢ Continuous fun p => ∑ k ∈ d.Kq q, d.Bq q k * ((starRingEnd ℂ) (et k p.1) * et (q + k) p.2) -/ fun_prop
lemma tq_eq (q) {K} (c : Continuous K) : d.tq h q K = ∫ p, d.bq q p * PF h p * K p := by lin [tq, bq, kc, sum_mul, mul_assoc]
def GX (X : Fin M → TT) (p : TT × TT) := ei (∑ i, d.fp p (X i))
@[fun_prop] lemma GX_cont : Continuous fun p : (Fin M → TT) × _ => d.GX p.1 p.2 := by unfold GX; /-> ⊢ Continuous fun p => ei (∑ i, d.fp p.2 (p.1 i)) -/ fun_prop
lemma GX_eq (X : Fin M → TT) : d.GX X = fun p => ei (d.Ph X p.1) * conj (ei (d.Ph X p.2)) := by ext; /-> x✝ : TT × TT  ⊢ d.GX X x✝ = ei (d.Ph X x✝.1) * (starRingEnd ℂ) (ei (d.Ph X x✝.2)) -/ simp [GX, fp, Ph, ei_sub]
def tt (q : ZZ) (X : Fin M → TT) := ∫ p, d.bq q p * PF h p * d.GX X p
@[fun_prop] lemma tt_cont (q) : Continuous (d.tt h q) := by unfold tt; /-> ⊢ Continuous fun X => ∫ (p : TT × TT), d.bq q p * PF h p * d.GX X p -/ fun_prop
lemma tr_p1 (X q) : (mel (d.p1 h X) (et q)).trace = (if q = 0 then M else 0) + d.tt h q X := by
  simp only [Matrix.trace, Matrix.diag, mel_p1, sum_add_distrib]; refine congrArg₂ _ ((tr_pw h _).trans (by simp [et_int])) ?_
  --> ⊢ ∑ x, ∑ k ∈ d.Kq q, d.Bq q k * (fc (p0 h d X x) k * (starRingEnd ℂ) (fc (p0 h d X x) (q + k))) = tt h d q X
  have c : Continuous fun y => ei (d.Ph X y) := by fun_prop
  rw [tt, ← tq_eq _ _ _ (by fun_prop), GX_eq, sum_comm]; simp only [tq, kc_prod h c c, mul_sum]; /-> ⊢ ∑ y ∈ d.Kq q, ∑ x, d.Bq q y * (fc (p0 h d X x) y * (starRingEnd ℂ) (fc (p0 h d X x) (q + y))) = ∑ x ∈ d.Kq q, ∑ i, d.Bq q x * (me h (fun y => ei (d.Ph X y)) x i * (starRingEnd ℂ) (me h (fun y => ei (d.Ph X y)) (q + x) i)) -/ rfl
def Nq (q : ZZ) := ∑ k ∈ d.Kq q, ‖d.Bq q k‖ ^ 2
lemma Nq_nn (q) : 0 ≤ d.Nq q := by unfold Nq; /-> ⊢ 0 ≤ ∑ k ∈ d.Kq q, ‖d.Bq q k‖ ^ 2 -/ positivity
lemma tq_cs (q K) : ‖d.tq h q K‖ ^ 2 ≤ d.Nq q * ∑ k ∈ d.Kq q, ‖kc h K k (q + k)‖ ^ 2 := by grw [tq, norm_sum_le]; simp only [norm_mul]; /-> ⊢ (∑ x ∈ d.Kq q, ‖d.Bq q x‖ * ‖kc h K x (q + x)‖) ^ 2 ≤ d.Nq q * ∑ k ∈ d.Kq q, ‖kc h K k (q + k)‖ ^ 2 -/ apply sum_mul_sq_le_sq_mul_sq
lemma tq_z (q) : ∫ p, d.bq q p * PF h p * ∫ X, d.GX X p ∂fm h = 0 := by
  by_cases e : q = 0; /-> e : q = 0 -/ simp [e, bq, Bq, ucm]
  --> e : ¬q = 0
  refine sel (fun t => (t, t)) e fun t p => ?_
  --> t : TT;  p : TT × TT
  --> ⊢ d.bq q (p + (t, t)) * PF h (p + (t, t)) * ∫ (X : Fin M → TT), d.GX X (p + (t, t)) ∂fm h = et q t * (d.bq q p * PF h p * ∫ (X : Fin M → TT), d.GX X p ∂fm h)
  rw [← fm_shift h _ t, ← mul_assoc, ← mul_assoc]; refine congrArg₂ _ (congrArg₂ _ ?_ ?_) (by simp [GX, fp]) <;> simp only [bq, PF, mul_sum] <;>
    refine sum_congr rfl fun k _ => ?_ <;> simp only [Prod.fst_add, Prod.snd_add, et_add', et_add, map_mul] <;> grind [et_cm]
def Gq (q : ZZ) := ∑ k ∈ univ.map h, conj (d.u (q + k)) * d.u k
def cc (q : ZZ) : ℂ := Complex.I * d.J q * (d.Gq h q - conj (d.Gq h (-q)))
lemma tq_lin (q) (X : Fin M → TT) : Complex.I * d.tq h q (fun p => rho (d.fp p ·) X) = -(d.cc h q * rho (et q) X) := by
  have c : Continuous fun y => (d.Ph X y : ℂ) := by fun_prop
  have m (k a) : me h (d.Ph X ·) k a = d.J (h a - k) * rho (et (h a - k)) X := by
    have e (j x : ℂ) (q y) : conj (et k y) * (j * conj (et q y) * x * et (h a) y) = j * x * (conj (et q y) * et (h a - k) y) := by rw [et_sub]; /-> ⊢ … = j * x * ((starRingEnd ℂ) (et q y) * (et (h a) y * (starRingEnd ℂ) (et k y))) -/ ring
    lin [me, fc, Ph, rho, Complex.ofReal_sum, f_sub, sum_mul, mul_sum, e, et_orth]; /-> ⊢ (∑ x, ∑ x_1 ∈ d.Q, ↑(d.J x_1) * et x_1 (X x) * if x_1 = h a - k then 1 else 0) = ∑ i, ↑(d.J (h a - k)) * et (h a - k) (X i) -/ by_cases e : h a - k ∈ d.Q <;> simp [e, d.Jz]
  have e (k) : kc h (fun p => rho (d.fp p ·) X) k (q + k) = (∑ a, ((if k = -q + h a then 1 else 0) - if k = h a then 1 else 0)) * (d.J q * rho (et q) X) := by
    rw [show (fun p => rho (d.fp p ·) X) = fun p => d.Ph X p.1 * conj 1 - 1 * conj (d.Ph X p.2 : ℂ) by ext; /-> x✝ : TT × TT  ⊢ rho (fun x => ↑(d.fp x✝ x)) X = ↑(d.Ph X x✝.1) * (starRingEnd ℂ) 1 - 1 * (starRingEnd ℂ) ↑(d.Ph X x✝.2) -/ simp [rho, fp, Ph],
      kc_sub h (by fun_prop) (by fun_prop), kc_prod h c continuous_const, kc_prod h continuous_const c, ← sum_sub_distrib, sum_mul]
    --> ⊢ ∑ x, (me h (fun y => ↑(d.Ph X y)) k x * (starRingEnd ℂ) (me h (fun x => 1) (q + k) x) - me h (fun x => 1) k x * (starRingEnd ℂ) (me h (fun y => ↑(d.Ph X y)) (q + k) x)) = ∑ i, ((if k = -q + h i then 1 else 0) - if k = h i then 1 else 0) * (↑(d.J q) * rho (et q) X)
    refine sum_congr rfl fun a _ => ?_
    --> a : Fin M;  x✝ : a ∈ univ
    --> ⊢ me h (fun y => ↑(d.Ph X y)) k a * (starRingEnd ℂ) (me h (fun x => 1) (q + k) a) - me h (fun x => 1) k a * (starRingEnd ℂ) (me h (fun y => ↑(d.Ph X y)) (q + k) a) = ((if k = -q + h a then 1 else 0) - if k = h a then 1 else 0) * (↑(d.J q) * rho (et q) X)
    simp only [me_one, m, sub_mul, eq_neg_add_iff_add_eq]; /-> ⊢ ↑(d.J (h a - k)) * rho (et (h a - k)) X * (starRingEnd ℂ) (if q + k = h a then 1 else 0) - (if k = h a then 1 else 0) * (starRingEnd ℂ) (↑(d.J (h a - (q + k))) * rho (et (h a - (q + k))) X) = (if q + k = h a then 1 else 0) * (↑(d.J q) * rho (et q) X) - (if k = h a then 1 else 0) * (↑(d.J q) * rho (et q) X) -/ congr 1 <;> split_ifs with e <;> simp <;> simp [← e, d.Je, rho, et_neg]
  have s (k) : (if k ∈ d.Kq q then d.Bq q k else 0) = d.Bq q k := by simp +contextual [d.Bq_z]
  simp only [tq, e, ← mul_assoc (d.Bq _ _), ← sum_mul]; simp only [mul_sum]; rw [sum_comm]
  --> ⊢ Complex.I * ((∑ y, ∑ x ∈ d.Kq q, d.Bq q x * ((if x = -q + h y then 1 else 0) - if x = h y then 1 else 0)) * (↑(d.J q) * rho (et q) X)) = -(cc h d q * rho (et q) X)
  simp only [mul_sub, sum_sub_distrib, mul_boole, sum_ite_eq', s]; simp [cc, Gq, Bq, mul_comm (conj _)]; /-> ⊢ Complex.I * ((∑ x, d.u (-q + h x) * (starRingEnd ℂ) (d.u (h x)) - ∑ x, d.u (h x) * (starRingEnd ℂ) (d.u (q + h x))) * (↑(d.J q) * rho (et q) X)) = -(Complex.I * ↑(d.J q) * (∑ x, d.u (h x) * (starRingEnd ℂ) (d.u (q + h x)) - ∑ x, d.u (-q + h x) * (starRingEnd ℂ) (d.u (h x))) * rho (et q) X) -/ ring
lemma cs2 {α : Type} [MeasurableSpace α] {μ : Measure α} [TopologicalSpace α] [CompactSpace α] [OpensMeasurableSpace α] [IsFiniteMeasure μ] {w f g : α → ℝ} (h : ∀ x, 0 ≤ w x) (_ : Continuous w) (_ : Continuous f) (_ : Continuous g) :
    (∫ x, f x * g x * w x ∂μ) ^ 2 ≤ (∫ x, f x ^ 2 * w x ∂μ) * ∫ x, g x ^ 2 * w x ∂μ := by
  have := discrim_le_zero (a := ∫ x, f x ^ 2 * w x ∂μ) (b := (∫ x, f x * g x * w x ∂μ) * 2) (c := ∫ x, g x ^ 2 * w x ∂μ) fun t => by
    --> t : ℝ
    --> ⊢ 0 ≤ (∫ (x : α), f x ^ 2 * w x ∂μ) * (t * t) + (∫ (x : α), f x * g x * w x ∂μ) * 2 * t + ∫ (x : α), g x ^ 2 * w x ∂μ
    simp (disch := fun_prop) only [← integral_mul_const, ← I_add]
    --> ⊢ 0 ≤ ∫ (x : α), f x ^ 2 * w x * (t * t) + f x * g x * w x * 2 * t + g x ^ 2 * w x ∂μ
    exact integral_nonneg fun x => (mul_nonneg (h x) (sq_nonneg (t * f x + g x))).trans_eq (by ring)
  --> this : discrim (∫ (x : α), f x ^ 2 * w x ∂μ) ((∫ (x : α), f x * g x * w x ∂μ) * 2) (∫ (x : α), g x ^ 2 * w x ∂μ) ≤ 0
  rw [discrim] at this; /-> this : … ^ 2 - (4 * ∫ (x : α), f x ^ 2 * w x ∂μ) * ∫ (x : α), g x ^ 2 * w x ∂μ ≤ 0 -/ linarith
lemma conv_f {g : TT → ℝ} (c : Continuous g) (x) : ∫ p : TT × TT, g (p.2 - p.1) * (d.f (x - p.1) + d.f (x - p.2)) = 2 * d.J 0 * ∫ y, g y := by
  have : ∫ y, d.f y = d.J 0 := by rw [← Complex.ofReal_inj, ← integral_complex_ofReal]; lin [f_eq, et_int]; /-> ⊢ (∑ x ∈ d.Q, ↑(d.J x) * if x = 0 then 1 else 0) = ↑(d.J 0) -/ simp +contextual [d.Jz]
  lin [mul_add]; rw [Measure.volume_eq_prod, integral_prod _ (ci (by fun_prop)), integral_prod_symm _ (ci (by fun_prop))]
  --> ⊢ (∫ (x_1 : TT) (y : TT), g ((x_1, y).2 - (x_1, y).1) * d.f (x - (x_1, y).1)) + ∫ (y : TT) (x_1 : TT), g ((x_1, y).2 - (x_1, y).1) * d.f (x - (x_1, y).2) = 2 * d.J 0 * ∫ (y : TT), g y
  simp only [integral_mul_const, integral_sub_right_eq_self, integral_sub_left_eq_self, integral_const_mul, this]; /-> ⊢ (∫ (x : TT), g x) * d.J 0 + (∫ (x : TT), g x) * d.J 0 = 2 * d.J 0 * ∫ (x : TT), g x -/ ring
lemma trig_sq {ι} (s : Finset ι) (k : ι ↪ ZZ) (c : ι → ℂ) : ∫ y, ‖∑ i ∈ s, c i * et (k i) y‖ ^ 2 = ∑ i ∈ s, ‖c i‖ ^ 2 := by
  classical
  rw [← Complex.ofReal_inj, ← integral_complex_ofReal]; push_cast
  --> ⊢ ∫ (x : TT), ↑‖∑ i ∈ s, c i * et (k i) x‖ ^ 2 = ∑ x ∈ s, ↑‖c x‖ ^ 2
  lin [← Complex.conj_mul', map_sum, sum_mul_sum, map_mul, mul_mul_mul_comm _ _ (c _), et_orth]; /-> ⊢ (∑ x ∈ s, ∑ x_1 ∈ s, (starRingEnd ℂ) (c x) * c x_1 * if k x = k x_1 then 1 else 0) = ∑ x ∈ s, (starRingEnd ℂ) (c x) * c x -/ simp +contextual
lemma tt_le (q) : ∫ X, ‖d.tt h q X‖ ^ 2 ∂fm h ≤ M * (2 * d.J 0 * d.Nq q * (2 * d.J 0 * M)) := by
  refine poincare h (g := fun i X => ∫ p, d.bq q p * PF h p * ei (∑ j ∈ {i}ᶜ, d.fp p (X j))) (by fun_prop) (fun _ => by fun_prop) (fun X σ => ?_) (fun i X t => ?_) ?_ fun i X => ?_
  --> X : Fin M → TT;  σ : Equiv.Perm (Fin M)  ⊢ tt h d q (X ∘ ⇑σ) = tt h d q X
  · ic p; /-> p : TT × TT  ⊢ d.bq q p * PF h p * d.GX (X ∘ ⇑σ) p = d.bq q p * PF h p * d.GX X p -/ exact congrArg (_ * ei ·) (Equiv.sum_comp σ fun i => d.fp p (X i))
  --> i : Fin M;  X : Fin M → TT;  t : TT
  --> ⊢ ∫ (p : TT × TT), d.bq q p * PF h p * ei (∑ j ∈ {i}ᶜ, d.fp p ((X + Pi.single i t) j)) = ∫ (p : TT × TT), d.bq q p * PF h p * ei (∑ j ∈ {i}ᶜ, d.fp p (X j))
  · ic p; congr 2; /-> p : TT × TT  ⊢ ∑ j ∈ {i}ᶜ, d.fp p ((X + Pi.single i t) j) = ∑ j ∈ {i}ᶜ, d.fp p (X j) -/ exact sum_congr rfl (by simp +contextual)
  --> ⊢ ∫ (X : Fin M → TT), tt h d q X ∂fm h = 0
  · unfold tt; rw [I_swap (by fun_prop)]; /-> ⊢ ∫ (x : TT × TT), ∫ (y : Fin M → TT), d.bq q x * PF h x * d.GX y x ∂fm h = 0 -/ simp only [integral_const_mul, tq_z]
  --> i : Fin M;  X : Fin M → TT
  --> ⊢ ‖tt h d q X - ∫ (p : TT × TT), d.bq q p * PF h p * ei (∑ j ∈ {i}ᶜ, d.fp p (X j))‖ ^ 2 ≤ 2 * d.J 0 * d.Nq q * (2 * d.J 0 * ↑M)
  have a := d.conv_f (g := fun y => ‖∑ k ∈ d.Kq q, d.Bq q k * et (Function.Embedding.refl _ k) y‖ ^ 2) (by fun_prop) (X i)
  --> a : ∫ (p : TT × TT), ‖∑ k ∈ d.Kq q, d.Bq q k * et ((Function.Embedding.refl ZZ) k) (p.2 - p.1)‖ ^ 2 * (d.f (X i - p.1) + d.f (X i - p.2)) = 2 * d.J 0 * ∫ (y : TT), ‖∑ k ∈ d.Kq q, d.Bq q k * et ((Function.Embedding.refl ZZ) k) y‖ ^ 2
  have b := d.conv_f (g := fun y => ‖∑ a, 1 * et (h a) y‖ ^ 2) (by fun_prop) (X i)
  --> b : ∫ (p : TT × TT), ‖∑ a, 1 * et (h a) (p.2 - p.1)‖ ^ 2 * (d.f (X i - p.1) + d.f (X i - p.2)) = 2 * d.J 0 * ∫ (y : TT), ‖∑ a, 1 * et (h a) y‖ ^ 2
  have f0 (x) : 0 ≤ d.f x := d.f0 x
  rw [trig_sq] at a b; simp only [norm_one, one_pow, Fin.sum_const, nsmul_one] at b
  --> a : … = 2 * d.J 0 * ∑ i ∈ d.Kq q, ‖d.Bq q i‖ ^ 2
  --> b : ∫ (p : TT × TT), ‖∑ a, 1 * et (h a) (p.2 - p.1)‖ ^ 2 * (d.f (X i - p.1) + d.f (X i - p.2)) = 2 * d.J 0 * ↑M
  grw [Nq, ← a, ← b, ← cs2 (fun _ => add_nonneg (f0 _) (f0 _)) (by fun_prop) (by fun_prop) (by fun_prop), tt, ← I_sub (by fun_prop) (by fun_prop), norm_integral_le_integral_norm]
  --> ⊢ (∫ (a : TT × TT), ‖d.bq q a * PF h a * d.GX X a - d.bq q a * PF h a * ei (∑ j ∈ {i}ᶜ, d.fp a (X j))‖) ^ 2 ≤ (∫ (x : TT × TT), ‖∑ k ∈ d.Kq q, d.Bq q k * et ((Function.Embedding.refl ZZ) k) (x.2 - x.1)‖ * ‖∑ a, 1 * et (h a) (x.2 - x.1)‖ * (d.f (X i - x.1) + d.f (X i - x.2))) ^ 2
  refine pow_le_pow_left₀ (by positivity) (I_le fun p => ?_) 2
  --> p : TT × TT
  --> ⊢ ‖d.bq q p * PF h p * d.GX X p - d.bq q p * PF h p * ei (∑ j ∈ {i}ᶜ, d.fp p (X j))‖ ≤ ‖∑ k ∈ d.Kq q, d.Bq q k * et ((Function.Embedding.refl ZZ) k) (p.2 - p.1)‖ * ‖∑ a, 1 * et (h a) (p.2 - p.1)‖ * (d.f (X i - p.1) + d.f (X i - p.2))
  rw [← mul_sub, norm_mul, norm_mul]; gcongr ?_ * ?_ * ?_
  --> ⊢ ‖d.bq q p‖ ≤ ‖∑ k ∈ d.Kq q, d.Bq q k * et ((Function.Embedding.refl ZZ) k) (p.2 - p.1)‖
  · rw [(by simp : ∀ z : ℂ, ‖z‖ = ‖z * et q p.2‖) (∑ _ ∈ _, _), sum_mul]; apply le_of_eq; simp [bq, et_sub', et_add]; /-> ⊢ ‖∑ x ∈ d.Kq q, d.Bq q x * ((starRingEnd ℂ) (et x p.1) * (et q p.2 * et x p.2))‖ = ‖∑ x ∈ d.Kq q, d.Bq q x * (et x p.2 * (starRingEnd ℂ) (et x p.1)) * et q p.2‖ -/ bring
  --> ⊢ ‖PF h p‖ ≤ ‖∑ a, 1 * et (h a) (p.2 - p.1)‖
  · rw [← RCLike.norm_conj]; /-> ⊢ ‖(starRingEnd ℂ) (PF h p)‖ ≤ ‖∑ a, 1 * et (h a) (p.2 - p.1)‖ -/ simp [PF, et_sub', mul_comm]
  --> ⊢ ‖d.GX X p - ei (∑ j ∈ {i}ᶜ, d.fp p (X j))‖ ≤ d.f (X i - p.1) + d.f (X i - p.2)
  rw [GX, eq_sub_of_add_eq' (Fintype.sum_eq_add_sum_compl i fun j => d.fp p (X j)).symm, ei_sub, ← mul_one_sub, norm_mul, ei_norm, norm_sub_rev, ← ei_neg]
  --> ⊢ 1 * ‖ei (-d.fp p (X i)) - 1‖ ≤ d.f (X i - p.1) + d.f (X i - p.2)
  grw [ei, Real.norm_exp_I_mul_ofReal_sub_one_le, norm_neg, fp, norm_sub_le]; /-> ⊢ 1 * (‖d.f (X i - p.1)‖ + ‖d.f (X i - p.2)‖) ≤ d.f (X i - p.1) + d.f (X i - p.2) -/ simp [abs_of_nonneg, f0]
def ss (q : ZZ) : ℝ := if q = 0 then 0 else ∫ X, ‖rho (et q) X + d.tt h q X‖ ^ 2 ∂fm h
lemma var_q {q} (e : q ≠ 0) : ∫ X, ‖rho (et q) X‖ ^ 2 ∂fm h = Sq h q := by
  have := pm_two h {q} fun _ => 1
  --> this : ∫ (p : TT × TT), ‖∑ q ∈ {q}, 1 * et q p.1 - ∑ q ∈ {q}, 1 * et q p.2‖ ^ 2 ∂pm h = 2 * ∑ q ∈ {q}, ‖1‖ ^ 2 * Sq h q
  simp at this; /-> this : ∫ (p : TT × TT), ‖et q p.1 - et q p.2‖ ^ 2 ∂pm h = 2 * Sq h q -/ simp [fm_var h (et_cont q) (by simp [et_int, e]), this]
lemma ss_crude (q) : d.ss h q ≤ 2 * Sq h q + 8 * (M * d.J 0) ^ 2 * d.Nq q := by
  have := d.Nq_nn q
  --> this : 0 ≤ d.Nq q
  unfold ss; split_ifs with e; unfold Sq; /-> e : q = 0  ⊢ 0 ≤ 2 * ↑(#{a | q + h a ∉ Finset.map h univ}) + 8 * (↑M * d.J 0) ^ 2 * d.Nq q -/ positivity
  --> e : ¬q = 0
  --> ⊢ ∫ (X : Fin M → TT), ‖rho (et q) X + tt h d q X‖ ^ 2 ∂fm h ≤ 2 * Sq h q + 8 * (↑M * d.J 0) ^ 2 * d.Nq q
  refine (I_le fun X => (pow_le_pow_left₀ (norm_nonneg _) (norm_add_le (rho (et q) X) (d.tt h q X)) 2).trans add_sq_le).trans ?_
  --> ⊢ ∫ (x : Fin M → TT), 2 * (‖rho (et q) x‖ ^ 2 + ‖tt h d q x‖ ^ 2) ∂fm h ≤ …
  lin [var_q h e]; /-> ⊢ 2 * (Sq h q + ∫ (x : Fin M → TT), ‖tt h d q x‖ ^ 2 ∂fm h) ≤ 2 * Sq h q + 8 * (↑M * d.J 0) ^ 2 * d.Nq q -/ linarith [d.tt_le h q]
def S1 (t : ℝ) (w : ZZ → ℝ) := (1 + t) / 8 * (∫ p, mn h 4 (d.fp p) ∂pm h) + (1 + t⁻¹) * 2 * ∫ p, d.s2 w p ^ 3 ∂pm h
lemma nsq (a b : ℂ) : ‖a + b‖ ^ 2 = ‖a‖ ^ 2 + 2 * (conj a * b).re + ‖b‖ ^ 2 := by simp [← re_cm]; ring
set_option maxHeartbeats 1000000 in
lemma ss_fine {w t} (W : d.Wt h w) (t0 : 0 < t) : ∃ r s : ZZ → ℝ, (∀ Q, ∑ q ∈ Q, r q ≤ d.S1 h t w ∧ ∑ q ∈ Q, s q ≤ 2 * (∫ p, d.s2 w p ^ 2 ∂pm h) + d.S1 h t w) ∧
    ∀ q, 0 ≤ r q ∧ 0 ≤ s q ∧ ∃ y, y ^ 2 ≤ d.Nq q * (Sq h q * r q) ∧ d.ss h q ≤ ‖1 - d.cc h q‖ ^ 2 * Sq h q + 2 * ‖1 - d.cc h q‖ * y + d.Nq q * s q := by
  have k (p) := key h (f := d.fp p) (by fun_prop) (x0 := p.1 + p.2) (fun x => by simp only [fp, d.f_comm x]; abel_nf) (by linarith [W.m2 p]) t0
  --> k : ∀ (p : TT × TT), (∀ (Q : Finset ZZ), ∑ q ∈ Q, ‖∫ (X : Fin M → TT), (starRingEnd ℂ) (rho (et q) X) * Rm h (d.fp p) X ∂fm h‖ ^ 2 / Sq h q ≤ sb h t (d.fp p)) ∧ ∫ (X : Fin M → TT), ‖Rm h (d.fp p) X‖ ^ 2 ∂fm h ≤ mn h 2 (d.fp p) ^ 2 / 8 + sb h t (d.fp p)
  obtain ⟨R, e, c⟩ : ∃ R : _ → _ → ℂ, (∀ p X, Rm h (d.fp p) X = R p X) ∧ Continuous fun x : _ × _ => R x.1 x.2 := ⟨_, fun _ _ => rfl, by unfold Rm; /-> ⊢ Continuous fun x => ei (∑ i, d.fp x.1 (x.2 i)) - ∫ (X : Fin M → TT), ei (∑ i, d.fp x.1 (X i)) ∂fm h - Complex.I * rho (fun x_1 => ↑(d.fp x.1 x_1)) x.2 -/ fun_prop⟩
  --> R : TT × TT → (Fin M → TT) → ℂ;  e : ∀ (p : TT × TT) (X : Fin M → TT), Rm h (d.fp p) X = R p X
  --> c : Continuous fun x => R x.1 x.2
  have m0 (f) : 0 ≤ mn h 2 f := by unfold mn; positivity
  have l (p) : sb h t (d.fp p) ≤ (1 + t) / 8 * mn h 4 (d.fp p) + (1 + t⁻¹) * 2 * d.s2 w p ^ 3 := by have := m0 (d.fp p); grw [sb, (W.m2 p).1]; /-> this : 0 ≤ mn h 2 (d.fp p)  ⊢ (1 + t) / 8 * mn h 4 (d.fp p) + (1 + t⁻¹) / 32 * (4 * d.s2 w p) ^ 3 ≤ … -/ linarith
  have S0 (q) : 0 ≤ Sq h q := Nat.cast_nonneg _
  simp only [e] at k
  --> k : ∀ (p : TT × TT), (∀ (Q : Finset ZZ), ∑ x ∈ Q, ‖∫ (X : Fin M → TT), (starRingEnd ℂ) (rho (et x) X) * R p X ∂fm h‖ ^ 2 / Sq h x ≤ sb h t (d.fp p)) ∧ ∫ (X : Fin M → TT), ‖R p X‖ ^ 2 ∂fm h ≤ …
  refine ⟨fun q => ∫ p, ‖∫ X, conj (rho (et q) X) * R p X ∂fm h‖ ^ 2 / Sq h q ∂pm h, fun q => ∫ X, ∑ k ∈ d.Kq q, ‖kc h (R · X) k (q + k)‖ ^ 2 ∂fm h, fun Q => ⟨?_, ?_⟩,
    fun q => ⟨by have := S0 q; positivity, by positivity, ?_⟩⟩
  --> Q : Finset ZZ
  --> ⊢ ∑ q ∈ Q, (fun q => ∫ (p : TT × TT), ‖∫ (X : Fin M → TT), (starRingEnd ℂ) (rho (et q) X) * R p X ∂fm h‖ ^ 2 / Sq h q ∂pm h) q ≤ S1 h d t w
  · rw [← I_sum fun _ => by fun_prop]; refine (I_le (fun p => ((k p).1 Q).trans (l p)) (by fun_prop) (by unfold mn; fun_prop)).trans_eq ?_; /-> ⊢ ∫ (x : TT × TT), (1 + t) / 8 * mn h 4 (d.fp x) + (1 + t⁻¹) * 2 * d.s2 w x ^ 3 ∂pm h = S1 h d t w -/ lin [S1, mn]
  --> Q : Finset ZZ
  --> ⊢ ∑ q ∈ Q, (fun q => ∫ (X : Fin M → TT), ∑ k ∈ d.Kq q, ‖kc h (fun x => R x X) k (q + k)‖ ^ 2 ∂fm h) q ≤ …
  · rw [← I_sum fun _ => by unfold kc; /-> x✝ : ZZ  ⊢ Continuous fun X => ∑ k ∈ d.Kq x✝, ‖∫ (p : TT × TT), (starRingEnd ℂ) (et k p.1) * et (x✝ + k) p.2 * (PF h p * (fun x => R x X) p)‖ ^ 2 -/ fun_prop]
    --> ⊢ ∫ (x : Fin M → TT), ∑ i ∈ Q, ∑ k ∈ d.Kq i, ‖kc h (fun x_1 => R x_1 x) k (i + k)‖ ^ 2 ∂fm h ≤ …
    refine (I_le (g := fun X => ∫ p, ‖R p X‖ ^ 2 ∂pm h) (fun X => ?_) (by unfold kc; fun_prop)).trans ?_
    --> X : Fin M → TT
    --> ⊢ ∑ i ∈ Q, ∑ k ∈ d.Kq i, ‖kc h (fun x => R x X) k (i + k)‖ ^ 2 ≤ ∫ (p : TT × TT), ‖R p X‖ ^ 2 ∂pm h
    · rw [sum_sigma']; /-> ⊢ ∑ x ∈ Q.sigma d.Kq, ‖kc h (fun x => R x X) x.snd (x.fst + x.snd)‖ ^ 2 ≤ ∫ (p : TT × TT), ‖R p X‖ ^ 2 ∂pm h -/ exact kc_bes h (by fun_prop) _ (fun x : Σ _ : ZZ, ZZ => (x.2, x.1 + x.2)) (by rintro ⟨_, _⟩ - ⟨_, _⟩ -; /-> fst✝¹ snd✝¹ fst✝ snd✝ : ZZ  ⊢ (fun x => (x.snd, x.fst + x.snd)) ⟨fst✝¹, snd✝¹⟩ = (fun x => (x.snd, x.fst + x.snd)) ⟨fst✝, snd✝⟩ → ⟨fst✝¹, snd✝¹⟩ = ⟨fst✝, snd✝⟩ -/ simp +contextual)
    --> ⊢ ∫ (x : Fin M → TT), ∫ (p : TT × TT), ‖R p x‖ ^ 2 ∂pm h ∂fm h ≤ …
    rw [I_swap (by fun_prop)]
    --> ⊢ ∫ (x : TT × TT), ∫ (y : Fin M → TT), ‖R x y‖ ^ 2 ∂fm h ∂pm h ≤ …
    refine (I_le (fun p => (k p).2.trans (add_le_add (by have := m0 (d.fp p); grw [(W.m2 p).1]; linarith : _ ≤ 2 * d.s2 w p ^ 2) (l p))) (by fun_prop) (by unfold mn; fun_prop)).trans_eq ?_; /-> ⊢ ∫ (x : TT × TT), 2 * d.s2 w x ^ 2 + ((1 + t) / 8 * mn h 4 (d.fp x) + (1 + t⁻¹) * 2 * d.s2 w x ^ 3) ∂pm h = … -/ lin [S1, mn]
  --> q : ZZ
  --> ⊢ ∃ y, y ^ 2 ≤ d.Nq q * (Sq h q * (fun q => ∫ (p : TT × TT), ‖∫ (X : Fin M → TT), (starRingEnd ℂ) (rho (et q) X) * R p X ∂fm h‖ ^ 2 / Sq h q ∂pm h) q) ∧ ss h d q ≤ … + d.Nq q * (fun q => ∫ (X : Fin M → TT), ∑ k ∈ d.Kq q, ‖kc h (fun x => R x X) k (q + k)‖ ^ 2 ∂fm h) q
  have n := d.Nq_nn q; have s := S0 q
  --> n : 0 ≤ d.Nq q;  s : 0 ≤ Sq h q
  unfold ss; split_ifs with q0
  --> q0 : q = 0  ⊢ ∃ y, … ∧ 0 ≤ …
  · exact ⟨0, by rw [zero_pow two_ne_zero]; positivity, by positivity⟩
  --> q0 : ¬q = 0  ⊢ ∃ y, … ∧ ∫ (X : Fin M → TT), ‖rho (et q) X + tt h d q X‖ ^ 2 ∂fm h ≤ …
  refine ⟨‖d.tq h q fun p => ∫ X, conj (rho (et q) X) * R p X ∂fm h‖, ?_, ?_⟩
  --> ⊢ ‖tq h d q fun p => …‖ ^ 2 ≤ d.Nq q * (Sq h q * (fun q => ∫ (p : TT × TT), ‖∫ (X : Fin M → TT), (starRingEnd ℂ) (rho (et q) X) * R p X ∂fm h‖ ^ 2 / Sq h q ∂pm h) q)
  · grw [tq_cs, kc_bes h (by fun_prop) _ (fun k => (k, q + k)) fun _ _ _ _ => congrArg Prod.fst, ← integral_const_mul (Sq h q)]
    --> ⊢ d.Nq q * ∫ (p : TT × TT), … ∂pm h ≤ d.Nq q * ∫ (a : TT × TT), Sq h q * (‖∫ (X : Fin M → TT), (starRingEnd ℂ) (rho (et q) X) * R a X ∂fm h‖ ^ 2 / Sq h q) ∂pm h
    refine mul_le_mul_of_nonneg_left (I_le fun p => (mul_div_cancel_of_imp' fun z => le_antisymm ?_ (sq_nonneg _)).ge) n
    --> p : TT × TT;  z : Sq h q = 0
    --> ⊢ ‖∫ (X : Fin M → TT), (starRingEnd ℂ) (rho (et q) X) * R p X ∂fm h‖ ^ 2 ≤ 0
    have := cs2 (μ := fm h) (f := (‖rho (et q) ·‖)) (g := (‖R p ·‖)) (fun _ => zero_le_one) (by fun_prop) (by fun_prop) (by fun_prop)
    --> this : (∫ (x : Fin M → TT), ‖rho (et q) x‖ * ‖R p x‖ * 1 ∂fm h) ^ 2 ≤ (∫ (x : Fin M → TT), ‖rho (et q) x‖ ^ 2 * 1 ∂fm h) * ∫ (x : Fin M → TT), ‖R p x‖ ^ 2 * 1 ∂fm h
    grw [norm_integral_le_integral_norm]; /-> ⊢ (∫ (a : Fin M → TT), ‖(starRingEnd ℂ) (rho (et q) a) * R p a‖ ∂fm h) ^ 2 ≤ 0 -/ simpa [var_q h q0, z] using this
  --> ⊢ … ≤ ‖1 - cc h d q‖ ^ 2 * Sq h q + 2 * ‖1 - cc h d q‖ * ‖tq h d q fun p => ∫ (X : Fin M → TT), (starRingEnd ℂ) (rho (et q) X) * R p X ∂fm h‖ + …
  have a (X) : rho (et q) X + d.tt h q X = (1 - d.cc h q) * rho (et q) X + ∫ p, d.bq q p * PF h p * R p X := by
    have a := d.tq_lin h q X; have b := d.tq_z h q
    --> a : (Complex.I * tq h d q fun p => rho (fun x => ↑(d.fp p x)) X) = -(cc h d q * rho (et q) X)
    --> b : ∫ (p : TT × TT), d.bq q p * PF h p * ∫ (X : Fin M → TT), d.GX X p ∂fm h = 0
    rw [tq_eq _ _ _ (by fun_prop)] at a; unfold tt GX at *; lin [← e, Rm, mul_sub, mul_left_comm _ Complex.I]; linear_combination a + b
  lin [a, nsq, norm_mul, mul_pow, var_q h q0, mul_assoc (2 : ℝ)]; gcongr _ + 2 * ?_ + ?_
  --> ⊢ ∫ (a : Fin M → TT), ((starRingEnd ℂ) ((1 - cc h d q) * rho (et q) a) * ∫ (p : TT × TT), d.bq q p * PF h p * R p a).re ∂fm h ≤ ‖1 - cc h d q‖ * …
  · grw [← int_re (ci (by fun_prop)), Complex.re_le_norm]; simp only [map_mul, mul_assoc (conj _), integral_const_mul, norm_mul, RCLike.norm_conj]
    --> ⊢ ‖1 - cc h d q‖ * ‖∫ (a : Fin M → TT), (starRingEnd ℂ) (rho (et q) a) * … ∂fm h‖ ≤ …
    rw [tq_eq _ _ _ (by fun_prop)]; simp only [← integral_const_mul]; rw [I_swap (by fun_prop)]; apply le_of_eq; /-> ⊢ ‖1 - cc h d q‖ * ‖∫ (x : TT × TT), ∫ (y : Fin M → TT), (starRingEnd ℂ) (rho (et q) y) * (d.bq q x * PF h x * R x y) ∂fm h‖ = ‖1 - cc h d q‖ * ‖∫ (p : TT × TT), ∫ (a : Fin M → TT), d.bq q p * PF h p * ((starRingEnd ℂ) (rho (et q) a) * R p a) ∂fm h‖ -/ bring
  --> ⊢ ∫ (x : Fin M → TT), ‖∫ (p : TT × TT), d.bq q p * PF h p * R p x‖ ^ 2 ∂fm h ≤ d.Nq q * …
  rw [← integral_const_mul]; /-> ⊢ … ≤ ∫ (a : Fin M → TT), d.Nq q * ∑ k ∈ d.Kq q, ‖kc h (fun x => R x a) k (q + k)‖ ^ 2 ∂fm h -/ exact I_le (fun X => by rw [← tq_eq _ _ _ (by fun_prop)]; apply tq_cs) (by fun_prop) (by unfold kc; /-> ⊢ Continuous fun a => d.Nq q * ∑ k ∈ d.Kq q, ‖∫ (p : TT × TT), (starRingEnd ℂ) (et k p.1) * et (q + k) p.2 * (PF h p * (fun x => R x a) p)‖ ^ 2 -/ fun_prop)
end WD

end J
end
end Wave
section Wave2
open MeasureTheory Real Finset Filter Topology ComplexConjugate FourierTransform SchwartzMap RealInnerProductSpace noncomputable section namespace J
variable {M : ℕ} (h : Fin M ↪ ZZ)
instance bsT : BorelSpace TT := Pi.borelSpace
instance bsM : BorelSpace (Fin M → TT) := Pi.borelSpace
instance scM : SecondCountableTopology (Fin M → TT) := inferInstance
lemma int_app {G : Type} [NormedAddCommGroup G] [NormedSpace ℝ G] {f : (Fin (M + M) → TT) → G} (c : Continuous f) : ∫ Z, f Z = ∫ X, ∫ Y, f (Fin.append X Y) := by
  have m := volume_measurePreserving_piCongrLeft (fun _ : Fin (M + M) => TT) finSumFinEquiv
  --> m : MeasurePreserving (⇑(MeasurableEquiv.piCongrLeft (fun x => TT) finSumFinEquiv)) volume volume
  rw [← m.integral_comp', ← (volume_measurePreserving_sumPiEquivProdPi_symm _).integral_comp', integral_integral (f := fun X Y => f (Fin.append X Y)) (ci (c.comp (Fin.continuous_append ..)))]
  --> ⊢ ∫ (x : (Fin M → TT) × (Fin M → TT)), f ((MeasurableEquiv.piCongrLeft (fun x => TT) finSumFinEquiv) ((MeasurableEquiv.sumPiEquivProdPi fun b => TT).symm x)) = ∫ (z : (Fin M → TT) × (Fin M → TT)), f (Fin.append z.1 z.2) ∂volume.prod volume
  ic p; congr 1; ext1 i; obtain ⟨i, rfl⟩ := finSumFinEquiv.surjective i; rw [MeasurableEquiv.piCongrLeft_apply_apply]
  --> p : (Fin M → TT) × (Fin M → TT);  i : Fin M ⊕ Fin M
  --> ⊢ (MeasurableEquiv.sumPiEquivProdPi fun b => TT).symm p i = Fin.append p.1 p.2 (finSumFinEquiv i)
  cases i; exact (Fin.append_left ..).symm; /-> val✝ : Fin M  ⊢ … p (Sum.inr val✝) = Fin.append p.1 p.2 (finSumFinEquiv (Sum.inr val✝)) -/ exact (Fin.append_right ..).symm
@[fun_prop] lemma cd_ei : ContDiff ℝ (⊤ : ℕ∞) ei := by unfold ei; /-> ⊢ ContDiff ℝ ↑⊤ fun t => Complex.exp (Complex.I * ↑t) -/ fun_prop
@[fun_prop] lemma cd_conj : ContDiff ℝ (⊤ : ℕ∞) (conj : ℂ → ℂ) := Complex.conjCLE.contDiff
@[fun_prop] lemma cd_in (v : Space) : ContDiff ℝ (⊤ : ℕ∞) fun x => ⟪v, x⟫ := (innerSL ℝ v).contDiff
lemma pw_sm : SmT (Dt (pw h)) := by simp only [SmT, Dt_eq, pw, et_pj]; /-> ⊢ ContDiff ℝ ↑⊤ fun x => ∑ x_1, ↑(sg x_1) * ∏ i, ee ⟪zv (h (x_1 i)), x i⟫ -/ fun_prop
lemma fm_eq (f : _ → ℝ) : ∫ X, f X ∂fm h = ∫ X, ‖Dt (pw h) X‖ ^ 2 / M.factorial * f X := dpp_eq (pw_cont h) f
lemma pw_nm : ∫ X, ‖Dt (pw h) X‖ ^ 2 = M.factorial := eq_of_div_eq_one (by simpa [integral_div] using (fm_eq h fun _ => 1).symm)
lemma pw_kin : kinT (Dt (pw h)) = (2 * π) ^ 2 * (∑ a, ‖zv (h a)‖ ^ 2) * M.factorial := by
  rw [← pw_nm h]
  --> ⊢ kinT (Dt (pw h)) = ((2 * π) ^ 2 * ∑ a, ‖zv (h a)‖ ^ 2) * ∫ (X : Fin M → TT), ‖Dt (pw h) X‖ ^ 2
  refine (hasSum_sum fun i _ => hasSum_sum fun c _ => (pw_sm h).pars i c).unique (((hs_sq (parsM (pw_sm h).cont (pw_sm h).cont)).mul_left _).congr_fun fun k => ?_)
  --> k : Fin M → ZZ
  --> ⊢ ∑ i, ∑ i_1, (2 * π * ↑(k i i_1)) ^ 2 * ‖FC (Dt (pw h)) k‖ ^ 2 = ((2 * π) ^ 2 * ∑ a, ‖zv (h a)‖ ^ 2) * ‖FC (Dt (pw h)) k‖ ^ 2
  simp only [← sum_mul]; rw [mul_eq_mul_right_iff, or_iff_not_imp_right]; intro e
  --> e : ¬‖FC (Dt (pw h)) k‖ ^ 2 = 0
  --> ⊢ ∑ i, ∑ i_1, (2 * π * ↑(k i i_1)) ^ 2 = (2 * π) ^ 2 * ∑ a, ‖zv (h a)‖ ^ 2
  rw [sq_eq_zero_iff, norm_eq_zero, FC_Dt (pw_cont h), Dt_eq] at e
  --> e : ¬∑ σ, ↑(sg σ) * ∏ i, fc (pw h (σ i)) (k i) = 0
  obtain ⟨σ, -, e⟩ := exists_ne_zero_of_sum_ne_zero e
  --> σ : Equiv.Perm (Fin M);  e : ↑(sg σ) * ∏ i, fc (pw h (σ i)) (k i) ≠ 0
  simp [prod_eq_zero_iff, fc, pw, et_orth] at e
  --> e : ¬sg σ = 0 ∧ ∀ (x : Fin M), k x = h (σ x)
  rw [mul_sum]; refine Fintype.sum_equiv σ _ _ fun i => ?_; simp only [norm3, mul_sum, zv, sp, e.2]; /-> i : Fin M  ⊢ ∑ x, (2 * π * ↑(h (σ i) x)) ^ 2 = ∑ i_1, (2 * π) ^ 2 * (↑(h (σ i) i_1) * ↑(h (σ i) i_1)) -/ bring
namespace WD
variable (d : WD)
lemma fc_sm (a k) : SmT fun X => fc (d.p0 h X a) k := by
  let L : C(TT, ℂ) →L[ℂ] ℂ := (innerSL ℂ (ContinuousMap.toLp 2 volume ℂ ⟨_, et_cont (k - h a)⟩)).comp (ContinuousMap.toLp 2 volume ℂ)
  have c : ContDiff ℂ (⊤ : ℕ∞) (NormedSpace.exp : C(TT, ℂ) → _) := AnalyticOnNhd.contDiff fun x _ => NormedSpace.exp_analytic x
  --> c : ContDiff ℂ (↑⊤) NormedSpace.exp
  have := ((L.contDiff.comp c).restrict_scalars ℝ).comp (f := fun x : Fin M → Space => ∑ i, ∑ q ∈ d.Q, (Complex.I * d.J q * ee ⟪zv q, x i⟫) • (⟨_, et_cont (-q)⟩ : C(TT, ℂ)))
    (.sum fun _ _ => .sum fun _ _ => .smul_const (by fun_prop) _)
  --> this : ContDiff ℝ (↑⊤) ((⇑L ∘ NormedSpace.exp) ∘ fun x => ∑ i, ∑ q ∈ d.Q, (Complex.I * ↑(d.J q) * ee ⟪zv q, x i⟫) • { toFun := et (-q), continuous_toFun := ⋯ })
  unfold SmT; convert! this using 1; ext x
  --> x : Fin M → Space
  --> ⊢ ((fun X => fc (p0 h d X a) k) fun i => pj (x i)) = ((⇑L ∘ NormedSpace.exp) ∘ fun x => ∑ i, ∑ q ∈ d.Q, (Complex.I * ↑(d.J q) * ee ⟪zv q, x i⟫) • { toFun := et (-q), continuous_toFun := ⋯ }) x
  refine .trans (icg fun y => ?_) (ContinuousMap.inner_toLp ..).symm
  --> y : TT
  --> ⊢ (starRingEnd ℂ) (et k y) * p0 h d (fun i => pj (x i)) a y = (NormedSpace.exp ((fun x => …) x)) y * (starRingEnd ℂ) ({ toFun := et (k - h a), continuous_toFun := ⋯ } y)
  rw [show ∀ f : C(TT, ℂ), NormedSpace.exp f y = Complex.exp (f y) from fun f => Complex.exp_eq_exp_ℂ ▸ NormedSpace.map_exp (ContinuousMap.evalAlgHom ℂ ℂ y) (continuous_eval_const y) f]
  --> ⊢ … = Complex.exp (… y) * …
  rw [p0, mul_left_comm, ei]; refine congrArg₂ _ (congrArg _ ?_) (by simp [et_sub]); simp [Ph, f_sub, mul_sum, et_neg, et_pj]; /-> ⊢ ∑ x_1, ∑ i ∈ d.Q, Complex.I * (↑(d.J i) * (starRingEnd ℂ) (et i y) * ee ⟪zv i, x x_1⟫) = ∑ x_1, ∑ x_2 ∈ d.Q, Complex.I * ↑(d.J x_2) * ee ⟪zv x_2, x x_1⟫ * (starRingEnd ℂ) (et x_2 y) -/ bring
def Ps (φ : (Fin M → TT) → Fin M → TT → ℂ) (Z : Fin (M + M) → TT) : ℂ := Dt (pw h) (fun i => Z (.castAdd M i)) * Dt (φ fun i => Z (.castAdd M i)) (fun i => Z (.natAdd M i)) / M.factorial
lemma Ps_app (φ X Y) : Ps h φ (Fin.append X Y) = Dt (pw h) X * Dt (φ X) Y / M.factorial := by simp only [Ps, Fin.append_left, Fin.append_right]
lemma p0_sm (a j) : SmT fun Z : Fin (M + M) → TT => d.p0 h (fun i => Z (.castAdd M i)) a (Z j) := by
  simp only [SmT, p0, ei, Ph, Complex.ofReal_sum, f_sub, et_pj]; /-> ⊢ ContDiff ℝ ↑⊤ fun x => Complex.exp (Complex.I * ∑ x_1, ∑ x_2 ∈ d.Q, ↑(d.J x_2) * (starRingEnd ℂ) (ee ⟪zv x_2, x j⟫) * ee ⟪zv x_2, x (Fin.castAdd M x_1)⟫) * ee ⟪zv (h a), x j⟫ -/ fun_prop
lemma Ps_sm {φ : (Fin M → TT) → Fin M → TT → ℂ} (s : ∀ a j, SmT fun Z : Fin (M + M) → TT => φ (fun i => Z (.castAdd M i)) a (Z j)) : SmT (Ps h φ) := by
  simp only [SmT, Ps, Dt_eq, pw, et_pj]; /-> ⊢ ContDiff ℝ ↑⊤ fun x => ((∑ x_1, ↑(sg x_1) * ∏ i, ee ⟪zv (h (x_1 i)), x (Fin.castAdd M i)⟫) * ∑ σ, ↑(sg σ) * ∏ i, φ (fun i => pj (x (Fin.castAdd M i))) (σ i) (pj (x (Fin.natAdd M i)))) / ↑M.factorial -/ exact .div_const (.mul (by fun_prop) (.sum fun _ _ => contDiff_const.mul (contDiff_prod fun _ _ => s _ _))) _
lemma sm1 : SmT (Ps h (d.p1 h)) := Ps_sm h fun a j => ContDiff.add (d.p0_sm h a j) <| .sum fun k _ =>
  .mul (contDiff_const.mul (ContDiff.comp (d.fc_sm h a k) (f := fun (x : Fin (M + M) → Space) i => x (.castAdd M i)) (by fun_prop))) (by simp only [et_pj]; /-> ⊢ ContDiff ℝ ↑⊤ fun x => ee ⟪zv k, x j⟫ -/ fun_prop)
lemma FC_Ps {φ : (Fin M → TT) → Fin M → TT → ℂ} (c : Continuous (Ps h φ)) (e : ∀ X a, Continuous (φ X a)) (k) :
    FC (Ps h φ) k = ∫ X, Dt (fun a => fc (φ X a)) (fun i => k (.natAdd M i)) * (conj (ch (fun i => k (.castAdd M i)) X) * Dt (pw h) X / M.factorial) := by
  rw [FC, int_app (by fun_prop)]; ic X; rw [← FC_Dt (e X), FC, ← integral_mul_const]; ic Y
  --> X Y : Fin M → TT
  --> ⊢ (starRingEnd ℂ) (ch k (Fin.append X Y)) * Ps h φ (Fin.append X Y) = (starRingEnd ℂ) (ch (fun i => k (Fin.natAdd M i)) Y) * Dt (φ X) Y * …
  simp only [Ps_app, ch, Fin.prod_univ_add, Fin.append_left, Fin.append_right, map_mul]; /-> ⊢ (starRingEnd ℂ) (∏ x, et (k (Fin.castAdd M x)) (X x)) * (starRingEnd ℂ) (∏ x, et (k (Fin.natAdd M x)) (Y x)) * (Dt (pw h) X * Dt (φ X) Y / ↑M.factorial) = (starRingEnd ℂ) (∏ x, et (k (Fin.natAdd M x)) (Y x)) * Dt (φ X) Y * ((starRingEnd ℂ) (∏ x, et (k (Fin.castAdd M x)) (X x)) * Dt (pw h) X / ↑M.factorial) -/ ring
def P0 (Y X : Fin M → TT) : ℂ := Dt (pw h) X * Complex.exp (Complex.I * ∑ j, ∑ q ∈ d.Q, ∑ i, d.J q * et (-q) (X i) * et q (Y j)) * Dt (pw h) Y / M.factorial
lemma P0_eq (X Y) : Ps h (d.p0 h) (Fin.append X Y) = d.P0 h Y X ∧ Ps h (d.p0 h) (Fin.append X Y) = d.P0 h X Y := by
  rw [Ps_app, show d.p0 h X = fun a y => ei (d.Ph X y) * pw h a y from rfl, Dt_mul, ← ei_sum]
  --> ⊢ Dt (pw h) X * (ei (∑ i, d.Ph X (Y i)) * Dt (pw h) Y) / ↑M.factorial = P0 h d Y X ∧ Dt (pw h) X * (ei (∑ i, d.Ph X (Y i)) * Dt (pw h) Y) / ↑M.factorial = P0 h d X Y
  simp only [P0, sum_comm (s := d.Q), et_neg, ← f_sub, ei, Ph, Complex.ofReal_sum, d.f_comm (Y _)]
  --> ⊢ Dt (pw h) X * (Complex.exp (Complex.I * ∑ x, ∑ i, ↑(d.f (X i - Y x))) * Dt (pw h) Y) / ↑M.factorial = Dt (pw h) X * Complex.exp (Complex.I * ∑ x, ∑ x_1, ↑(d.f (X x_1 - Y x))) * Dt (pw h) Y / ↑M.factorial ∧ Dt (pw h) X * (Complex.exp (Complex.I * ∑ x, ∑ i, ↑(d.f (X i - Y x))) * Dt (pw h) Y) / ↑M.factorial = Dt (pw h) Y * Complex.exp (Complex.I * ∑ x, ∑ x_1, ↑(d.f (X x - Y x_1))) * Dt (pw h) X / ↑M.factorial
  exact ⟨by ring, by rw [sum_comm]; /-> ⊢ Dt (pw h) X * (Complex.exp (Complex.I * ∑ y, ∑ x, ↑(d.f (X y - Y x))) * Dt (pw h) Y) / ↑M.factorial = … -/ ring⟩
lemma P0_kin (i c) : ∫ X, ∫ Y, ‖DT (d.P0 h Y) i c X‖ ^ 2 = (∫ X, ‖DT (Dt (pw h)) i c X‖ ^ 2) / M.factorial + ∑ q ∈ d.Q, (2 * π * q c * d.J q) ^ 2 * Sq h q := by
  have s := (pw_sm h).dc i c
  --> s : Continuous (DT (Dt (pw h)) i c)
  trans ∫ X, (‖DT (Dt (pw h)) i c X‖ ^ 2 + ‖Dt (pw h) X‖ ^ 2 * ∑ q ∈ d.Q, (2 * π * q c * d.J q) ^ 2 * Sq h q) / M.factorial
  swap; lin [pw_nm]; /-> ⊢ ((∫ (x : Fin M → TT), ‖DT (Dt (pw h)) i c x‖ ^ 2) + ↑M.factorial * …) / ↑M.factorial = (∫ (x : Fin M → TT), ‖DT (Dt (pw h)) i c x‖ ^ 2) / ↑M.factorial + ∑ q ∈ d.Q, (2 * π * ↑(q c) * d.J q) ^ 2 * Sq h q -/ field_simp
  --> ⊢ … = ∫ (X : Fin M → TT), (‖DT (Dt (pw h)) i c X‖ ^ 2 + ‖Dt (pw h) X‖ ^ 2 * …) / ↑M.factorial
  ic X
  --> X : Fin M → TT  ⊢ ∫ (Y : Fin M → TT), ‖DT (P0 h d Y) i c X‖ ^ 2 = …
  let w (y) := ∑ q ∈ d.Q, Dt (pw h) X * (2 * π * q c * d.J q : ℝ) * et (-q) (X i) * et q y
  have cw : Continuous w := by fun_prop
  have w0 : ∫ y, w y = 0 := by lin [w, et_int]; /-> ⊢ (∑ x ∈ d.Q, Dt (pw h) X * ↑(2 * π * ↑(x c) * d.J x) * et (-x) (X i) * if x = 0 then 1 else 0) = 0 -/ simp
  have e (Y) : DT (d.P0 h Y) i c X = (DT (Dt (pw h)) i c X + rho w Y) * ei (∑ j, ∑ i, d.f (Y j - X i)) * Dt (pw h) Y / M.factorial := by
    refine (((((pw_sm h).der i c X 0).fun_mul ((HasDerivAt.fun_sum (u := univ) fun j _ => .fun_sum (u := d.Q) fun q _ => .fun_sum (u := univ) fun k _ =>
      ((et_der (-q) X i c k).const_mul (d.J q : ℂ)).mul_const (et q (Y j))).const_mul Complex.I).cexp).mul_const _).div_const _).deriv.trans (congrArg (· * _ / _) ?_)
    simp only [ei, Complex.ofReal_sum, f_sub, ← et_neg, mvT_zero, sum_comm (t := d.Q), add_mul]; congr 1
    --> ⊢ Dt (pw h) X * (Complex.exp (Complex.I * ∑ y ∈ d.Q, ∑ x, ∑ x_1, ↑(d.J y) * et (-y) (X x_1) * et y (Y x)) * (Complex.I * ∑ y ∈ d.Q, ∑ x, ∑ i_1, (↑(d.J y) * if i_1 = i then 2 * ↑π * Complex.I * ↑((-y) c) * et (-y) (X i_1) else 0) * et y (Y x))) = rho w Y * Complex.exp (Complex.I * ∑ y ∈ d.Q, ∑ x, ∑ x_1, ↑(d.J y) * et (-y) (X x_1) * et y (Y x))
    rw [mul_left_comm, mul_comm]; congr 1; rw [sum_comm]; simp [rho, w, mul_sum]
    --> ⊢ -∑ x, ∑ i_1 ∈ d.Q, Dt (pw h) X * (Complex.I * (↑(d.J i_1) * (2 * ↑π * Complex.I * ↑(i_1 c) * et (-i_1) (X i)) * et i_1 (Y x))) = ∑ x, ∑ x_1 ∈ d.Q, Dt (pw h) X * (2 * ↑π * ↑(x_1 c) * ↑(d.J x_1)) * et (-x_1) (X i) * et x_1 (Y x)
    simp only [← sum_neg_distrib]; refine sum_congr rfl fun _ _ => sum_congr rfl fun _ _ => ?_; ring_nf; rw [Complex.I_sq]; /-> x✝² : x✝³ ∈ univ;  x✝¹ : ZZ;  x✝ : x✝¹ ∈ d.Q  ⊢ -(Dt (pw h) X * -1 * ↑(d.J x✝¹) * ↑π * ↑(x✝¹ c) * et (-x✝¹) (X i) * et x✝¹ (Y x✝³) * 2) = Dt (pw h) X * ↑(d.J x✝¹) * ↑π * ↑(x✝¹ c) * et (-x✝¹) (X i) * et x✝¹ (Y x✝³) * 2 -/ ring
  trans (∫ Y, ‖DT (Dt (pw h)) i c X + rho w Y‖ ^ 2 ∂fm h) / M.factorial
  --> ⊢ … = (∫ (Y : Fin M → TT), ‖DT (Dt (pw h)) i c X + rho w Y‖ ^ 2 ∂fm h) / ↑M.factorial
  · rw [fm_eq, ← integral_div]; ic Y; simp [e]; /-> Y : Fin M → TT  ⊢ (‖DT (Dt (pw h)) i c X + rho w Y‖ * ‖Dt (pw h) Y‖ / ↑M.factorial) ^ 2 = ‖Dt (pw h) Y‖ ^ 2 / ↑M.factorial * … / ↑M.factorial -/ ring
  --> ⊢ (∫ (Y : Fin M → TT), ‖DT (Dt (pw h)) i c X + rho w Y‖ ^ 2 ∂fm h) / ↑M.factorial = …
  lin [nsq]; rw [← int_re (ci (by fun_prop)), integral_const_mul, fm_var h cw w0, pm_two, fm, dpp_mean (pw_cont h) (pw_on h) cw, tr_pw, w0, ← fm]
  --> ⊢ (∫ (x : Fin M → TT), ‖DT (Dt (pw h)) i c X‖ ^ 2 ∂fm h + 2 * ((starRingEnd ℂ) (DT (Dt (pw h)) i c X) * (↑M * 0)).re + (2 * ∑ q ∈ d.Q, ‖Dt (pw h) X * ↑(2 * π * ↑(q c) * d.J q) * et (-q) (X i)‖ ^ 2 * Sq h q) / 2) / ↑M.factorial = …
  simp [mul_pow]; /-> ⊢ (‖DT (Dt (pw h)) i c X‖ ^ 2 + ∑ x ∈ d.Q, ‖Dt (pw h) X‖ ^ 2 * (2 ^ 2 * π ^ 2 * ↑(x c) ^ 2 * d.J x ^ 2) * Sq h x) / ↑M.factorial = (‖DT (Dt (pw h)) i c X‖ ^ 2 + ‖Dt (pw h) X‖ ^ 2 * ∑ x ∈ d.Q, 2 ^ 2 * π ^ 2 * ↑(x c) ^ 2 * d.J x ^ 2 * Sq h x) / ↑M.factorial -/ simp only [mul_sum, mul_assoc]
lemma kin_eq : kinT (Ps h (d.p1 h)) = 2 * (2 * π) ^ 2 * (∑ a, ‖zv (h a)‖ ^ 2 + M * ∑ q ∈ d.Q, ‖zv q‖ ^ 2 * d.J q ^ 2 * Sq h q) := by
  have s := Ps_sm h (d.p0_sm h); have := s.dc
  --> s : SmT (Ps h (p0 h d));  this : ∀ (i : Fin (M + M)) (c : Fin 3), Continuous (DT (Ps h (p0 h d)) i c)
  have e (i c) : ∫ Z, ‖DT (Ps h (d.p1 h)) i c Z‖ ^ 2 = ∫ X, ∫ Y, ‖DT (Ps h (d.p0 h)) i c (Fin.append X Y)‖ ^ 2 := by
    refine (((d.sm1 h).pars i c).unique ((s.pars i c).congr_fun fun k => ?_)).trans (int_app (by fun_prop))
    --> k : Fin (M + M) → ZZ
    --> ⊢ (2 * π * ↑(k i c)) ^ 2 * ‖FC (Ps h (p1 h d)) k‖ ^ 2 = (2 * π * ↑(k i c)) ^ 2 * ‖FC (Ps h (p0 h d)) k‖ ^ 2
    simp [FC_Ps h s.cont (d.c0 h), FC_Ps h (d.sm1 h).cont (d.c1 h), funext (d.fc_p1 h _ _), Dt_mul, mul_assoc, integral_const_mul, d.u1]
  have n (i j : Fin M) : Fin.castAdd M i ≠ .natAdd M j := by simp [Fin.ext_iff]; /-> ⊢ ¬↑i = ↑j + M -/ omega
  have m (X Y : Fin M → TT) (i c t) : mvT (Fin.append X Y) (.castAdd M i) c t = Fin.append (mvT X i c t) Y ∧ mvT (Fin.append X Y) (.natAdd M i) c t = Fin.append X (mvT Y i c t) := by
    simp [funext_iff (α := Fin (M + M)), Fin.forall_fin_add, mvT, Pi.single_apply, -Fin.natAdd_eq_addNat, n, (n _ _).symm]
  have a (X Y i c) : DT (Ps h (d.p0 h)) (.castAdd M i) c (Fin.append X Y) = DT (d.P0 h Y) i c X := by simp only [DT, m, (P0_eq ..).1]
  have b (X Y i c) : DT (Ps h (d.p0 h)) (.natAdd M i) c (Fin.append X Y) = DT (d.P0 h X) i c Y := by simp only [DT, m, (P0_eq ..).2]
  have w (i c) := I_swap (μ := volume) (ν := volume) (f := fun X Y => ‖DT (Ps h (d.p0 h)) (.natAdd M i) c (Fin.append X Y)‖ ^ 2) (((this _ c).comp (Fin.continuous_append M M)).norm.fun_pow 2)
  --> w : ∀ (i : Fin M) (c : Fin 3), ∫ (y : Fin M → TT) (x : Fin M → TT), ‖DT (Ps h (p0 h d)) (Fin.natAdd M i) c (Fin.append y x)‖ ^ 2 = ∫ (x : Fin M → TT) (y : Fin M → TT), ‖DT (Ps h (p0 h d)) (Fin.natAdd M i) c (Fin.append y x)‖ ^ 2
  simp only [kinT, e, Fin.sum_univ_add, w]; simp only [a, b, P0_kin, sum_add_distrib, ← sum_div, Fin.sum_const, nsmul_eq_mul]
  --> ⊢ (∑ i, ∑ i_1, ∫ (X : Fin M → TT), ‖DT (Dt (pw h)) i i_1 X‖ ^ 2) / ↑M.factorial + ↑M * ∑ x, ∑ q ∈ d.Q, (2 * π * ↑(q x) * d.J q) ^ 2 * Sq h q + ((∑ i, ∑ i_1, ∫ (X : Fin M → TT), ‖DT (Dt (pw h)) i i_1 X‖ ^ 2) / ↑M.factorial + ↑M * ∑ x, ∑ q ∈ d.Q, (2 * π * ↑(q x) * d.J q) ^ 2 * Sq h q) = …
  rw [← kinT, pw_kin, show ∑ c, ∑ q ∈ d.Q, (2 * π * q c * d.J q) ^ 2 * Sq h q = (2 * π) ^ 2 * ∑ q ∈ d.Q, ‖zv q‖ ^ 2 * d.J q ^ 2 * Sq h q by
    rw [sum_comm]; simp only [norm3, sum_mul, mul_sum, zv, sp]; bring, mul_div_cancel_right₀ _ (by positivity)]; /-> ⊢ (2 * π) ^ 2 * ∑ a, ‖zv (h a)‖ ^ 2 + ↑M * ((2 * π) ^ 2 * …) + ((2 * π) ^ 2 * ∑ a, ‖zv (h a)‖ ^ 2 + ↑M * ((2 * π) ^ 2 * ∑ q ∈ d.Q, ‖zv q‖ ^ 2 * d.J q ^ 2 * Sq h q)) = 2 * (2 * π) ^ 2 * (∑ a, ‖zv (h a)‖ ^ 2 + ↑M * ∑ q ∈ d.Q, ‖zv q‖ ^ 2 * d.J q ^ 2 * Sq h q) -/ ring
lemma ex_Ps {f : _ → ℝ} (c : Continuous f) : ∫ Z, ‖Ps h (d.p1 h) Z‖ ^ 2 * f Z = ∫ X, ∫ Y, f (Fin.append X Y) ∂dpp (d.p1 h X) ∂fm h := by
  have := (d.sm1 h).cont
  --> this : Continuous (Ps h (p1 h d))
  rw [int_app (by fun_prop), fm_eq]; ic X; rw [dpp_eq (d.c1 h X), ← integral_const_mul]; ic Y; simp [Ps_app]; /-> X Y : Fin M → TT  ⊢ (‖Dt (pw h) X‖ * ‖Dt (p1 h d X) Y‖ / ↑M.factorial) ^ 2 * f (Fin.append X Y) = ‖Dt (pw h) X‖ ^ 2 / ↑M.factorial * (‖Dt (p1 h d X) Y‖ ^ 2 / ↑M.factorial * f (Fin.append X Y)) -/ ring
instance p1_prob (X) : IsProbabilityMeasure (dpp (d.p1 h X)) := dpp_prob (d.c1 h X) (d.p1_on h X)
lemma ts : TS M (Ps h (d.p1 h)) := by
  refine ⟨d.sm1 h, fun i j ne e Z => ?_, by simpa using d.ex_Ps h (f := fun _ => 1) continuous_const, fun t => ⟨(∏ a, et (h a) t) ^ 2, by simp, fun Z => ?_⟩⟩
  --> i j : Fin (M + M);  ne : i ≠ j;  e : ↑i < M ↔ ↑j < M;  Z : Fin (M + M) → TT
  --> ⊢ Ps h (p1 h d) (Z ∘ ⇑(Equiv.swap i j)) = -Ps h (p1 h d) Z
  · have n (i j : Fin M) : Fin.castAdd M i ≠ .natAdd M j := by simp [Fin.ext_iff]; omega
    have k (σ τ : Equiv.Perm (Fin M)) (s : sg σ * sg τ = -1) (a : ∀ k, Equiv.swap i j (.castAdd M k) = .castAdd M (σ k)) (b : ∀ k, Equiv.swap i j (.natAdd M k) = .natAdd M (τ k)) :
        Ps h (d.p1 h) (Z ∘ Equiv.swap i j) = -Ps h (d.p1 h) Z := by
      have p (X : Fin M → TT) : d.p0 h (X ∘ σ) = d.p0 h X := by ext a y; /-> a : Fin M;  y : TT  ⊢ p0 h d (X ∘ ⇑σ) a y = p0 h d X a y -/ exact congrArg (ei · * _) (Equiv.sum_comp σ fun i => d.f (X i - y))
      replace p (X : Fin M → TT) : d.p1 h (X ∘ σ) = d.p1 h X := by unfold p1; /-> ⊢ (fun a y => p0 h d (X ∘ ⇑σ) a y + ∑ k ∈ d.K, (d.u k - 1) * fc (p0 h d (X ∘ ⇑σ) a) k * et k y) = fun a y => p0 h d X a y + ∑ k ∈ d.K, (d.u k - 1) * fc (p0 h d X a) k * et k y -/ rw [p]
      simp only [Ps, Function.comp, a, b]
      --> ⊢ ((Dt (pw h) fun i => Z (Fin.castAdd M (σ i))) * Dt (p1 h d fun i => Z (Fin.castAdd M (σ i))) fun i => Z (Fin.natAdd M (τ i))) / ↑M.factorial = -(((Dt (pw h) fun i => Z (Fin.castAdd M i)) * Dt (p1 h d fun i => Z (Fin.castAdd M i)) fun i => Z (Fin.natAdd M i)) / ↑M.factorial)
      change Dt _ ((fun i => Z (.castAdd M i)) ∘ σ) * Dt (d.p1 h ((fun i => Z (.castAdd M i)) ∘ σ)) ((fun i => Z (.natAdd M i)) ∘ τ) / _ = _
      --> ⊢ Dt (pw h) ((fun i => Z (Fin.castAdd M i)) ∘ ⇑σ) * Dt (p1 h d ((fun i => Z (Fin.castAdd M i)) ∘ ⇑σ)) ((fun i => Z (Fin.natAdd M i)) ∘ ⇑τ) / ↑M.factorial = …
      rw [p, Dt_perm, Dt_perm, mul_mul_mul_comm, ← Complex.ofReal_mul, s]; push_cast; /-> ⊢ -1 * … / ↑M.factorial = -(((Dt (pw h) fun i => Z (Fin.castAdd M i)) * Dt (p1 h d fun i => Z (Fin.castAdd M i)) fun i => Z (Fin.natAdd M i)) / ↑M.factorial) -/ ring
    induction i using Fin.addCases <;> induction j using Fin.addCases <;> simp at e
    --> i✝¹ i✝ : Fin M;  ne : Fin.castAdd M i✝¹ ≠ Fin.castAdd M i✝
    --> k : ∀ (σ τ : Equiv.Perm (Fin M)), sg σ * sg τ = -1 → (∀ (k : Fin M), (Equiv.swap (Fin.castAdd M i✝¹) (Fin.castAdd M i✝)) (Fin.castAdd M k) = Fin.castAdd M (σ k)) → (∀ (k : Fin M), (Equiv.swap (Fin.castAdd M i✝¹) (Fin.castAdd M i✝)) (Fin.natAdd M k) = Fin.natAdd M (τ k)) → Ps h (p1 h d) (Z ∘ ⇑(Equiv.swap (Fin.castAdd M i✝¹) (Fin.castAdd M i✝))) = -Ps h (p1 h d) Z
    --> e : True
    --> ⊢ Ps h (p1 h d) (Z ∘ ⇑(Equiv.swap (Fin.castAdd M i✝¹) (Fin.castAdd M i✝))) = -Ps h (p1 h d) Z
    · rename_i i j; exact k (.swap i j) 1 (by simp at ne; simp [sg, ne]) (fun _ => (Fin.castAdd_injective _ _).swap_apply ..) fun _ => Equiv.swap_apply_of_ne_of_ne (n _ _).symm (n _ _).symm
    --> i✝¹ i✝ : Fin M;  ne : Fin.natAdd M i✝¹ ≠ Fin.natAdd M i✝
    --> k : ∀ (σ τ : Equiv.Perm (Fin M)), sg σ * sg τ = -1 → (∀ (k : Fin M), (Equiv.swap (Fin.natAdd M i✝¹) (Fin.natAdd M i✝)) (Fin.castAdd M k) = Fin.castAdd M (σ k)) → (∀ (k : Fin M), (Equiv.swap (Fin.natAdd M i✝¹) (Fin.natAdd M i✝)) (Fin.natAdd M k) = Fin.natAdd M (τ k)) → Ps h (p1 h d) (Z ∘ ⇑(Equiv.swap (Fin.natAdd M i✝¹) (Fin.natAdd M i✝))) = -Ps h (p1 h d) Z
    --> e : True  ⊢ Ps h (p1 h d) (Z ∘ ⇑(Equiv.swap (Fin.natAdd M i✝¹) (Fin.natAdd M i✝))) = -Ps h (p1 h d) Z
    · rename_i i j; exact k 1 (.swap i j) (by simp at ne; simp [sg, ne]) (fun _ => Equiv.swap_apply_of_ne_of_ne (n _ _) (n _ _)) fun _ => (Fin.natAdd_injective _ _).swap_apply ..
  --> t : TT;  Z : Fin (M + M) → TT
  --> ⊢ (Ps h (p1 h d) fun i => Z i + t) = (∏ a, et (h a) t) ^ 2 * Ps h (p1 h d) Z
  have a (X : Fin M → TT) (a y) : d.p0 h (fun i => X i + t) a (y + t) = et (h a) t * d.p0 h X a y := by simp [p0, Ph, et_add']; /-> ⊢ ei (∑ x, d.f (X x - y)) * (et (h a) y * et (h a) t) = et (h a) t * (ei (∑ i, d.f (X i - y)) * et (h a) y) -/ ring
  have b (X : Fin M → TT) (b y) : d.p1 h (fun i => X i + t) b (y + t) = et (h b) t * d.p1 h X b y := by
    rw [p1, p1, a, mul_add, mul_sum]; refine congrArg _ (sum_congr rfl fun k _ => ?_)
    --> k : ZZ;  x✝ : k ∈ d.K
    --> ⊢ (d.u k - 1) * fc (p0 h d (fun i => X i + t) b) k * et k (y + t) = et (h b) t * ((d.u k - 1) * fc (p0 h d X b) k * et k y)
    rw [fc, ← integral_add_right_eq_self _ t]; simp only [fc, a, et_add', map_mul, ← integral_const_mul, ← integral_mul_const]; ic x; have := et_cm k t; /-> x : TT;  this : (starRingEnd ℂ) (et k t) * et k t = 1  ⊢ (d.u k - 1) * ((starRingEnd ℂ) (et k x) * (starRingEnd ℂ) (et k t) * (et (h b) t * p0 h d X b x)) * (et k y * et k t) = et (h b) t * ((d.u k - 1) * ((starRingEnd ℂ) (et k x) * p0 h d X b x) * et k y) -/ grind
  have c (X Y : Fin M → TT) : Dt (d.p1 h fun i => X i + t) (fun i => Y i + t) = (∏ a, et (h a) t) * Dt (d.p1 h X) Y := by rw [Dt, Dt, ← Matrix.det_mul_column]; /-> ⊢ (Matrix.of fun a i => p1 h d (fun i => X i + t) a (Y i + t)).det = (Matrix.of fun i j => et (h i) t * Matrix.of (fun a i => p1 h d X a (Y i)) i j).det -/ simp [b]
  simp [Ps, c, Dt_shift]; /-> ⊢ ((∏ a, et (h a) t) * Dt (pw h) fun i => Z (Fin.castAdd M i)) * ((∏ a, et (h a) t) * Dt (p1 h d fun i => Z (Fin.castAdd M i)) fun i => Z (i.addNat M)) / ↑M.factorial = (∏ a, et (h a) t) ^ 2 * (((Dt (pw h) fun i => Z (Fin.castAdd M i)) * Dt (p1 h d fun i => Z (Fin.castAdd M i)) fun i => Z (i.addNat M)) / ↑M.factorial) -/ ring
def gam (φ : Fin M → TT → ℂ) (p : TT × TT) := ∑ a, φ a p.1 * conj (φ a p.2)
lemma gam_fc {φ : Fin M → TT → ℂ} (c : ∀ a, Continuous (φ a)) (q) : ∫ p, conj (PF h p) * gam φ p * cq q p = ∑ b, ∑ a, fc (φ a) (q + h b) * conj (fc (φ a) (q + h b)) := by
  simp only [fc, ← integral_conj, I_prod, PF, gam, map_sum, sum_mul_sum]; lin [sum_mul, cq, et_add, map_mul, Complex.conj_conj]; /-> ⊢ ∑ x, ∑ i, ∫ (x_1 : TT × TT), (starRingEnd ℂ) (et (h x) x_1.1) * et (h x) x_1.2 * (φ i x_1.1 * (starRingEnd ℂ) (φ i x_1.2)) * ((starRingEnd ℂ) (et q x_1.1) * et q x_1.2) = ∑ x, ∑ x_1, ∫ (p : TT × TT), (starRingEnd ℂ) (et q p.1) * (starRingEnd ℂ) (et (h x) p.1) * φ x_1 p.1 * (et q p.2 * et (h x) p.2 * (starRingEnd ℂ) (φ x_1 p.2)) -/ bring
lemma prq_eq (q) : prq (Ps h (d.p1 h)) q = d.ss h q - M - ∫ X, (∫ p, ‖gam (d.p1 h X) p‖ ^ 2 * (cq q p).re) ∂fm h := by
  have e (X) : ∫ Y, ‖rho (et q) (Fin.append X Y)‖ ^ 2 ∂dpp (d.p1 h X) = ‖rho (et q) X + (mel (d.p1 h X) (et q)).trace‖ ^ 2 + M - ∫ p, ‖gam (d.p1 h X) p‖ ^ 2 * (cq q p).re := by
    have c : Continuous fun x => conj (et q x) := by fun_prop
    have m := congrArg Complex.re (mom2 (d.c1 h X) (d.p1_on h X) c (et_cont q))
    --> m : (∫ (X : Fin M → TT), rho (fun x => (starRingEnd ℂ) (et q x)) X * rho (et q) X ∂dpp (p1 h d X)).re = ((mel (p1 h d X) fun x => (starRingEnd ℂ) (et q x) * et q x).trace + ((mel (p1 h d X) fun x => (starRingEnd ℂ) (et q x)).trace * (mel (p1 h d X) (et q)).trace - ((mel (p1 h d X) fun x => (starRingEnd ℂ) (et q x)) * mel (p1 h d X) (et q)).trace)).re
    rw [mel_mel (d.c1 h X) c (et_cont q), Complex.add_re, Complex.sub_re, int_re (ci (by fun_prop)), int_re (ci (by fun_prop))] at m
    --> m : ∫ (x : Fin M → TT), (rho (fun x => (starRingEnd ℂ) (et q x)) x * rho (et q) x).re ∂dpp (p1 h d X) = ….re + ((… * (mel (p1 h d X) (et q)).trace).re - ∫ (x : TT × TT), (‖∑ a, p1 h d X a x.1 * (starRingEnd ℂ) (p1 h d X a x.2)‖ ^ 2 • ((starRingEnd ℂ) (et q x.1) * et q x.2)).re)
    simp only [et_cm, p1_on, mel_conj, Matrix.trace_conjTranspose, Complex.star_def, show ∀ Y : Fin M → TT, rho (fun x => conj (et q x)) Y = conj (rho (et q) Y) by simp [rho], re_cm, Complex.smul_re] at m
    --> m : ∫ (x : Fin M → TT), ‖rho (et q) x‖ ^ 2 ∂dpp (p1 h d X) = (Matrix.trace 1).re + (‖(mel (p1 h d X) (et q)).trace‖ ^ 2 - ∫ (x : TT × TT), … • ….re)
    lin [show ∀ Y : Fin M → TT, rho (et q) (Fin.append X Y) = rho (et q) X + rho (et q) Y by simp [rho, Fin.sum_univ_add, -Fin.natAdd_eq_addNat], nsq]
    --> ⊢ ∫ (x : Fin M → TT), ‖rho (et q) X‖ ^ 2 ∂dpp (p1 h d X) + 2 * ∫ (a : Fin M → TT), ((starRingEnd ℂ) (rho (et q) X) * rho (et q) a).re ∂dpp (p1 h d X) + ∫ (x : Fin M → TT), ‖rho (et q) x‖ ^ 2 ∂dpp (p1 h d X) = ‖rho (et q) X‖ ^ 2 + 2 * ((starRingEnd ℂ) (rho (et q) X) * (mel (p1 h d X) (et q)).trace).re + ‖(mel (p1 h d X) (et q)).trace‖ ^ 2 + ↑M - …
    rw [← int_re (ci (by fun_prop)), m, integral_const_mul, dpp_mean (d.c1 h X) (d.p1_on h X) (et_cont q)]; simp [gam, cq, -Complex.mul_re]; ring
  rw [prq, ex_Ps _ _ (by fun_prop)]; simp only [e, tr_p1]; lin [gam]; unfold ss; split_ifs with z
  --> z : q = 0
  --> ⊢ ∫ (x : Fin M → TT), ‖rho (et q) x + (↑M + tt h d q x)‖ ^ 2 ∂fm h + ∫ (x : Fin M → TT), ↑M ∂fm h - ∫ (x : Fin M → TT), ∫ (p : TT × TT), ‖∑ a, p1 h d x a p.1 * (starRingEnd ℂ) (p1 h d x a p.2)‖ ^ 2 * (cq q p).re ∂fm h - ↑(M + M) - ↑(M + M) ^ 2 = 0 - ↑M - ∫ (x : Fin M → TT), ∫ (p : TT × TT), ‖∑ a, p1 h d x a p.1 * (starRingEnd ℂ) (p1 h d x a p.2)‖ ^ 2 * (cq q p).re ∂fm h
  · simp [z, rho, tt, bq, Bq, ucm, -Complex.mul_re]; norm_cast; push_cast; /-> ⊢ (↑M + ↑M) ^ 2 + ↑M - ∫ (x : Fin M → TT), ∫ (p : TT × TT), … ∂fm h - (↑M + ↑M) - (↑M + ↑M) ^ 2 = -↑M - ∫ (x : Fin M → TT), ∫ (p : TT × TT), … ∂fm h -/ ring
  --> z : ¬q = 0
  --> ⊢ ∫ (x : Fin M → TT), ‖rho (et q) x + (↑0 + tt h d q x)‖ ^ 2 ∂fm h + ∫ (x : Fin M → TT), ↑M ∂fm h - ∫ (x : Fin M → TT), ∫ (p : TT × TT), ‖∑ a, p1 h d x a p.1 * (starRingEnd ℂ) (p1 h d x a p.2)‖ ^ 2 * (cq q p).re ∂fm h - ↑(M + M) - 0 = ∫ (X : Fin M → TT), ‖rho (et q) X + tt h d q X‖ ^ 2 ∂fm h - ↑M - ∫ (x : Fin M → TT), ∫ (p : TT × TT), ‖∑ a, p1 h d x a p.1 * (starRingEnd ℂ) (p1 h d x a p.2)‖ ^ 2 * (cq q p).re ∂fm h
  simp; /-> ⊢ ∫ (x : Fin M → TT), ‖rho (et q) x + tt h d q x‖ ^ 2 ∂fm h + ↑M - … - (↑M + ↑M) = ∫ (x : Fin M → TT), ‖rho (et q) x + tt h d q x‖ ^ 2 ∂fm h - ↑M - … -/ ring
set_option maxHeartbeats 1000000 in
lemma exch {w} (W : d.Wt h w) : Nn fun q => d.ss h q - M - (Ov h q - 2 * ∑ l ∈ d.Q, w l * (Ov h q - Ov h (l + q))) - prq (Ps h (d.p1 h)) q := by
  refine ⟨fun p => ∫ X, ‖gam (d.p1 h X) p - PF h p‖ ^ 2 + ‖PF h p‖ ^ 2 * (2 * ((d.GX X p).re - 1 + d.s2 w p)) ∂fm h, by unfold gam; fun_prop, fun p => ?_, fun q => ?_⟩
  --> p : TT × TT
  --> ⊢ 0 ≤ (fun p => ∫ (X : Fin M → TT), ‖gam (p1 h d X) p - PF h p‖ ^ 2 + ‖PF h p‖ ^ 2 * (2 * ((d.GX X p).re - 1 + d.s2 w p)) ∂fm h) p
  · have v := fm_var h (w := (d.fp p ·)) (by fun_prop) (by lin [fp_eq, et_int]; /-> ⊢ (∑ x ∈ d.Q, ↑(d.J x) * (starRingEnd ℂ) (et x p.1 - et x p.2) * if x = 0 then 1 else 0) = 0 -/ simp)
    --> v : ∫ (X : Fin M → TT), ‖rho (fun x => ↑(d.fp p x)) X‖ ^ 2 ∂fm h = (∫ (p_1 : TT × TT), ‖↑(d.fp p p_1.1) - ↑(d.fp p p_1.2)‖ ^ 2 ∂pm h) / 2
    simp only [rho, ← Complex.ofReal_sum, ← Complex.ofReal_sub, Complex.norm_real, norm_eq_abs, sq_abs] at v
    --> v : ∫ (X : Fin M → TT), (∑ i, d.fp p (X i)) ^ 2 ∂fm h = (∫ (p_1 : TT × TT), (d.fp p p_1.1 - d.fp p p_1.2) ^ 2 ∂pm h) / 2
    have := I_le (μ := fm h) fun X => one_sub_sq_div_two_le_cos (x := ∑ i, d.fp p (X i))
    --> this : ∫ (x : Fin M → TT), 1 - (∑ i, d.fp p (x i)) ^ 2 / 2 ∂fm h ≤ ∫ (x : Fin M → TT), cos (∑ i, d.fp p (x i)) ∂fm h
    lin [v, ← mn.eq_1] at this; lin [gam]
    --> this : ∫ (x : Fin M → TT), 1 ∂fm h - mn h 2 (d.fp p) / 2 / 2 ≤ ∫ (x : Fin M → TT), cos (∑ i, d.fp p (x i)) ∂fm h
    --> ⊢ 0 ≤ ∫ (x : Fin M → TT), ‖∑ a, p1 h d x a p.1 * (starRingEnd ℂ) (p1 h d x a p.2) - PF h p‖ ^ 2 ∂fm h + ‖PF h p‖ ^ 2 * (2 * (∫ (x : Fin M → TT), (d.GX x p).re ∂fm h - ∫ (x : Fin M → TT), 1 ∂fm h + ∫ (x : Fin M → TT), d.s2 w p ∂fm h))
    exact add_nonneg (by positivity) (mul_nonneg (sq_nonneg _) (by simp [GX, ei, Complex.exp_re] at this ⊢; /-> this : 1 ≤ ∫ (x : Fin M → TT), cos (∑ i, d.fp p (x i)) ∂fm h + mn h 2 (d.fp p) / 2 / 2  ⊢ 0 ≤ ∫ (x : Fin M → TT), cos (∑ i, d.fp p (x i)) ∂fm h - 1 + d.s2 w p -/ linarith [W.m2 p]))
  --> q : ZZ
  --> ⊢ (fun q => …) q = ∫ (p : TT × TT), (fun p => ∫ (X : Fin M → TT), ‖gam (p1 h d X) p - PF h p‖ ^ 2 + ‖PF h p‖ ^ 2 * (2 * ((d.GX X p).re - 1 + d.s2 w p)) ∂fm h) p * (cq q p).re
  simp only [prq_eq, ← W.p1, ← integral_mul_const]
  --> ⊢ ss h d q - ↑M - ∫ (p : TT × TT), (1 - 2 * d.s2 w p) * (cq q p).re ∂pm h - (ss h d q - ↑M - ∫ (X : Fin M → TT), ∫ (p : TT × TT), ‖gam (p1 h d X) p‖ ^ 2 * (cq q p).re ∂fm h) = ∫ (p : TT × TT), ∫ (a : Fin M → TT), (‖gam (p1 h d a) p - PF h p‖ ^ 2 + ‖PF h p‖ ^ 2 * (2 * ((d.GX a p).re - 1 + d.s2 w p))) * (cq q p).re ∂fm h
  rw [I_swap (μ := fm h) (by unfold gam; fun_prop), sub_sub_sub_cancel_left]
  --> ⊢ … - ∫ (p : TT × TT), (1 - 2 * d.s2 w p) * (cq q p).re ∂pm h = ∫ (x : Fin M → TT), ∫ (y : TT × TT), (‖gam (p1 h d x) y - PF h y‖ ^ 2 + ‖PF h y‖ ^ 2 * (2 * ((d.GX x y).re - 1 + d.s2 w y))) * (cq q y).re ∂fm h
  trans ∫ X, ((∫ p, ‖gam (d.p1 h X) p‖ ^ 2 * (cq q p).re) - ∫ p, (1 - 2 * d.s2 w p) * (cq q p).re ∂pm h) ∂fm h
  --> ⊢ … = ∫ (X : Fin M → TT), (∫ (p : TT × TT), ‖gam (p1 h d X) p‖ ^ 2 * (cq q p).re) - ∫ (p : TT × TT), (1 - 2 * d.s2 w p) * (cq q p).re ∂pm h ∂fm h
  · rw [I_sub (by unfold gam; fun_prop) continuous_const]; /-> ⊢ … = ∫ (x : Fin M → TT), ∫ (p : TT × TT), ‖gam (p1 h d x) p‖ ^ 2 * (cq q p).re ∂fm h - ∫ (x : Fin M → TT), … ∂fm h -/ simp
  --> ⊢ ∫ (X : Fin M → TT), (∫ (p : TT × TT), …) - … ∂fm h = …
  ic X
  --> X : Fin M → TT
  --> ⊢ … = ∫ (y : TT × TT), (‖gam (p1 h d X) y - PF h y‖ ^ 2 + ‖PF h y‖ ^ 2 * (2 * ((d.GX X y).re - 1 + d.s2 w y))) * (cq q y).re
  have c : Continuous (gam (d.p1 h X)) := by unfold gam; /-> ⊢ Continuous fun p => ∑ a, p1 h d X a p.1 * (starRingEnd ℂ) (p1 h d X a p.2) -/ fun_prop
  have g (p) : gam (d.p0 h X) p = PF h p * d.GX X p := by simp only [gam, GX_eq, PF, p0, sum_mul, map_mul]; /-> ⊢ ∑ a, ei (d.Ph X p.1) * et (h a) p.1 * ((starRingEnd ℂ) (ei (d.Ph X p.2)) * (starRingEnd ℂ) (et (h a) p.2)) = ∑ i, et (h i) p.1 * (starRingEnd ℂ) (et (h i) p.2) * (ei (d.Ph X p.1) * (starRingEnd ℂ) (ei (d.Ph X p.2))) -/ bring
  have e (q) : ∫ p, (conj (PF h p) * gam (d.p1 h X) p * cq q p - conj (PF h p) * (PF h p * d.GX X p) * cq q p).re = 0 := by
    rw [← int_re (ci (by fun_prop)), I_sub (by fun_prop) (by fun_prop)]
    --> ⊢ ((∫ (x : TT × TT), (starRingEnd ℂ) (PF h x) * gam (p1 h d X) x * cq q x) - ∫ (x : TT × TT), (starRingEnd ℂ) (PF h x) * (PF h x * d.GX X x) * cq q x).re = 0
    simp only [← g, gam_fc h (d.c0 h X), gam_fc h (d.c1 h X), Complex.mul_conj']; /-> ⊢ (∑ x, ∑ x_1, ↑‖fc (p1 h d X x_1) (q + h x)‖ ^ 2 - ∑ x, ∑ x_1, ↑‖fc (p0 h d X x_1) (q + h x)‖ ^ 2).re = 0 -/ simp [fc_p1, d.u1]
  have := congrArg₂ (· + ·) (e q) (e (-q))
  --> this : (∫ (p : TT × TT), ((starRingEnd ℂ) (PF h p) * gam (p1 h d X) p * cq q p - (starRingEnd ℂ) (PF h p) * (PF h p * d.GX X p) * cq q p).re) + ∫ (p : TT × TT), ((starRingEnd ℂ) (PF h p) * gam (p1 h d X) p * cq (-q) p - (starRingEnd ℂ) (PF h p) * (PF h p * d.GX X p) * cq (-q) p).re = 0 + 0
  rw [← sub_eq_zero, ← this.trans (add_zero 0), pm_eq]; simp (disch := fun_prop) only [← I_add, ← I_sub]; ic p; simp [← re_cm, cq_neg]; /-> p : TT × TT  ⊢ (long) -/ ring
end WD

end J
end
end Wave2
section Cut
open MeasureTheory Real Finset Filter Topology ComplexConjugate FourierTransform SchwartzMap RealInnerProductSpace noncomputable section namespace J
def an1 (t : ℝ) : ℝ := π / 2 * smoothTransition (t + 2⁻¹)
@[fun_prop] lemma an1_cd : ContDiff ℝ (⊤ : ℕ∞) an1 := contDiff_const.mul (smoothTransition.contDiff.comp (by fun_prop))
lemma an1_l {t} (h : t ≤ -2⁻¹) : an1 t = 0 := by rw [an1, smoothTransition.zero_of_nonpos (by linarith), mul_zero]
lemma an1_r {t} (h : 2⁻¹ ≤ t) : an1 t = π / 2 := by rw [an1, smoothTransition.one_of_one_le (by linarith), mul_one]
lemma an1_neg (t) : an1 (-t) = π / 2 - an1 t := by
  have := smoothTransition.pos_denom (t + 2⁻¹)
  --> this : 0 < expNegInvGlue (t + 2⁻¹) + expNegInvGlue (1 - (t + 2⁻¹))
  rw [an1, an1, show -t + 2⁻¹ = 1 - (t + 2⁻¹) by ring]; generalize t + 2⁻¹ = s at *
  --> s : ℝ;  this : 0 < expNegInvGlue s + expNegInvGlue (1 - s)
  --> ⊢ π / 2 * (1 - s).smoothTransition = π / 2 - π / 2 * s.smoothTransition
  rw [smoothTransition, smoothTransition, sub_sub_cancel, add_comm]; field_simp; /-> ⊢ expNegInvGlue (1 - s) = expNegInvGlue s + expNegInvGlue (1 - s) - expNegInvGlue s -/ ring
lemma an1_cs (f : ℝ → ℝ) : HasCompactSupport (deriv fun t => f (an1 t)) := .intro (isCompact_Icc (a := -2⁻¹) (b := 2⁻¹)) fun t h => by
  --> ⊢ deriv (fun t => f (an1 t)) t = 0
  obtain h | h : t < -2⁻¹ ∨ 2⁻¹ < t := by grind
  · exact (EventuallyEq.deriv_eq ((eventually_le_nhds h).mono fun _ h => congrArg f (an1_l h))).trans (deriv_const ..)
  · exact (EventuallyEq.deriv_eq ((eventually_ge_nhds h).mono fun _ h => congrArg f (an1_r h))).trans (deriv_const ..)
def HH (t : ℝ) := sin (an1 t) ^ 2
lemma HH_cd : ContDiff ℝ (⊤ : ℕ∞) HH := by unfold HH; /-> ⊢ ContDiff ℝ ↑⊤ fun t => sin (an1 t) ^ 2 -/ fun_prop
lemma HH_d (t) : HasDerivAt HH (deriv HH t) t := (HH_cd.differentiable (by simp) t).hasDerivAt
lemma dH_cd : ContDiff ℝ (⊤ : ℕ∞) (deriv HH) := HH_cd.deriv'
def p3 (f : ℝ → ℝ) (x : Space) := ∏ i, f (x i)
lemma p3_cd {f} (h : ContDiff ℝ (⊤ : ℕ∞) f) : ContDiff ℝ (⊤ : ℕ∞) (p3 f) := contDiff_prod fun _ _ => h.comp (by fun_prop)
lemma pi_cs {α} [TopologicalSpace α] [T2Space α] {f : α → ℝ} (h : HasCompactSupport f) (n) : HasCompactSupport fun x : Fin n → α => ∏ i, f (x i) :=
  .intro (isCompact_univ_pi fun _ => h) fun _ k => by_contra fun e => k fun i _ => subset_tsupport _ (prod_ne_zero_iff.1 e i (mem_univ _))
lemma p3_cs {f} (h : HasCompactSupport f) : HasCompactSupport (p3 f) := (pi_cs h 3).comp_homeomorph (EuclideanSpace.equiv (Fin 3) ℝ).toHomeomorph
lemma cube_prod {K} [RCLike K] (f : Fin 3 → ℝ → K) : ∫ y in cube, ∏ i, f i (y i) = ∏ i, ∫ t in 0..1, f i t := by
  rw [cube, sp, (PiLp.volume_preserving_toLp _).setIntegral_image_emb (MeasurableEquiv.toLp 2 _).measurableEmbedding, ← Set.pi_univ_Icc, volume_pi, Measure.restrict_pi_pi]
  --> ⊢ (∫ (x : Fin 3 → ℝ), ∏ i, f i ((WithLp.toLp 2 x).ofLp i) ∂Measure.pi fun i => volume.restrict (Set.Icc (0 i) (1 i))) = ∏ i, ∫ (t : ℝ) in 0..1, f i t
  simp [integral_fintype_prod_eq_prod, integral_Icc_eq_integral_Ioc, intervalIntegral.integral_of_le]
lemma eta_s : Sch fun x => p3 (deriv HH) x := .of_cs ((p3_cs (an1_cs (sin · ^ 2))).comp_left Complex.ofReal_zero) (cd_ofReal.comp (p3_cd dH_cd))
def eh := ft fun x => p3 (deriv HH) x
def bh (k : Space) : ℂ := ∫ y in cube, ee (-⟪y, k⟫)
lemma eh0 : eh 0 = 1 := by
  have := integral_of_hasDerivAt_of_tendsto HH_d (dH_cd.continuous.integrable_of_hasCompactSupport (an1_cs (sin · ^ 2))) (m := 0) (n := 1)
    (tendsto_const_nhds.congr' ((eventually_le_atBot (-2⁻¹)).mono fun _ h => by simp [HH, an1_l h])) (tendsto_const_nhds.congr' ((eventually_ge_atTop 2⁻¹).mono fun _ h => by simp [HH, an1_r h]))
  --> this : ∫ (x : ℝ), deriv HH x = 1 - 0
  simp [eh, ft, integral_complex_ofReal]; rw [int_sp]; /-> ⊢ ∫ (t : Fin 3 → ℝ), p3 (deriv HH) (sp t) = 1 -/ simp [p3, sp, integral_fintype_prod_volume_eq_pow, this]
lemma eh_le : ∃ C, 0 ≤ C ∧ ∀ k, ‖eh k - 1‖ ^ 2 ≤ C * (‖k‖ ^ 2 * √‖k‖) := by
  have ev (t) : deriv HH (-t) = deriv HH t := by
    have := deriv_comp_neg HH t
    --> this : deriv (fun x => HH (-x)) t = -deriv HH (-t)
    rw [show (fun x => HH (-x)) = fun x => 1 - HH x by simp [HH, an1_neg, sin_pi_div_two_sub, cos_sq'], deriv_const_sub] at this; /-> this : -deriv HH t = -deriv HH (-t) -/ linarith
  have e (k) : eh (-k) = eh k := (integral_neg_eq_self _ _).symm.trans (icg fun _ => by simp [p3, ev])
  have i (k : Space) := int_ee eta_s.int (t := fun x => -⟪x, k⟫)
  --> i : ∀ (k : Space), Integrable (fun x => ee (-⟪x, k⟫) * ↑(p3 (deriv HH) x)) volume
  have b (n : ℕ) (c) (h : ∀ t : ℝ, ‖ee t - 1‖ ^ 2 ≤ c ^ 2 * ‖t‖ ^ n) : ∃ C, 0 ≤ C ∧ ∀ k, ‖eh k - 1‖ ≤ C * ‖k‖ ^ n := by
    refine ⟨∫ x, c ^ 2 * (‖x‖ ^ n * ‖(p3 (deriv HH) x : ℂ)‖), by positivity, fun k => le_trans (b := ‖eh k - eh 0 + (eh (-k) - eh 0)‖) (by simp [e, eh0, ← two_mul]; linarith [norm_nonneg (eh k - 1)]) ?_⟩
    --> k : Space
    --> ⊢ ‖eh k - eh 0 + (eh (-k) - eh 0)‖ ≤ (∫ (x : Space), c ^ 2 * (‖x‖ ^ n * ‖↑(p3 (deriv HH) x)‖)) * ‖k‖ ^ n
    simp only [eh, ft, ← integral_sub (i _) (i _)]; rw [← integral_add (by exact (i _).sub (i _)) (by exact (i _).sub (i _)), ← integral_mul_const]
    --> ⊢ ‖∫ (a : Space), ee (-⟪a, k⟫) * ↑(p3 (deriv HH) a) - ee (-⟪a, 0⟫) * ↑(p3 (deriv HH) a) + (ee (-⟪a, -k⟫) * ↑(p3 (deriv HH) a) - ee (-⟪a, 0⟫) * ↑(p3 (deriv HH) a))‖ ≤ ∫ (a : Space), c ^ 2 * (‖a‖ ^ n * ‖↑(p3 (deriv HH) a)‖) * ‖k‖ ^ n
    refine norm_integral_le_of_norm_le (((eta_s.int_pow n).const_mul _).mul_const _) (.of_forall fun x => ?_)
    --> x : Space
    --> ⊢ ‖ee (-⟪x, k⟫) * ↑(p3 (deriv HH) x) - ee (-⟪x, 0⟫) * ↑(p3 (deriv HH) x) + (ee (-⟪x, -k⟫) * ↑(p3 (deriv HH) x) - ee (-⟪x, 0⟫) * ↑(p3 (deriv HH) x))‖ ≤ c ^ 2 * (‖x‖ ^ n * ‖↑(p3 (deriv HH) x)‖) * ‖k‖ ^ n
    trans ‖ee ⟪x, k⟫ - 1‖ ^ 2 * ‖ee (-⟪x, k⟫) * p3 (deriv HH) x‖
    --> ⊢ … ≤ ‖ee ⟪x, k⟫ - 1‖ ^ 2 * ‖ee (-⟪x, k⟫) * ↑(p3 (deriv HH) x)‖
    · rw [← norm_pow, ← norm_mul]; have := ee_add ⟪x, k⟫ (-⟪x, k⟫); apply le_of_eq; congr 1; simp at this ⊢; /-> this : 1 = ee ⟪x, k⟫ * ee (-⟪x, k⟫)  ⊢ ee (-⟪x, k⟫) * ↑(p3 (deriv HH) x) - ↑(p3 (deriv HH) x) + (ee ⟪x, k⟫ * ↑(p3 (deriv HH) x) - ↑(p3 (deriv HH) x)) = (ee ⟪x, k⟫ - 1) ^ 2 * (ee (-⟪x, k⟫) * ↑(p3 (deriv HH) x)) -/ linear_combination (ee ⟪x, k⟫ - 2) * p3 (deriv HH) x * this
    --> ⊢ ‖ee ⟪x, k⟫ - 1‖ ^ 2 * ‖ee (-⟪x, k⟫) * ↑(p3 (deriv HH) x)‖ ≤ c ^ 2 * (‖x‖ ^ n * ‖↑(p3 (deriv HH) x)‖) * ‖k‖ ^ n
    grw [h, norm_inner_le_norm, norm_mul, norm_ee, mul_pow]; /-> ⊢ c ^ 2 * (‖x‖ ^ n * ‖k‖ ^ n) * (1 * ‖↑(p3 (deriv HH) x)‖) ≤ c ^ 2 * (‖x‖ ^ n * ‖↑(p3 (deriv HH) x)‖) * ‖k‖ ^ n -/ linarith
  have l (t) : ‖ee t - 1‖ ≤ 2 * π * ‖t‖ := by grw [ee, mul_comm, Real.norm_exp_I_mul_ofReal_sub_one_le]; /-> ⊢ ‖2 * π * t‖ ≤ 2 * π * ‖t‖ -/ simp [abs_of_pos pi_pos]
  obtain ⟨A, a0, a⟩ := b 2 (2 * π) fun t => by grw [l, mul_pow]
  --> A : ℝ;  a0 : 0 ≤ A;  a : ∀ (k : Space), ‖eh k - 1‖ ≤ A * ‖k‖ ^ 2
  obtain ⟨B, b0, b⟩ := b 1 4 fun t => by rw [sq]; nth_grw 1 [l]; grw [norm_sub_le, pi_le_four]; simp; /-> t : ℝ  ⊢ 2 * 4 * |t| * (1 + 1) ≤ 4 ^ 2 * |t| -/ linarith
  --> B : ℝ;  b0 : 0 ≤ B;  b : ∀ (k : Space), ‖eh k - 1‖ ≤ B * ‖k‖ ^ 1
  refine ⟨A ^ 2 + B ^ 2, by positivity, fun k => ?_⟩
  --> k : Space  ⊢ ‖eh k - 1‖ ^ 2 ≤ (A ^ 2 + B ^ 2) * (‖k‖ ^ 2 * √‖k‖)
  rcases le_total ‖k‖ 1 with h | h
  --> h : ‖k‖ ≤ 1
  · grw [a, ← sq_nonneg B, ← le_sqrt_of_sq_le (x := ‖k‖ ^ 2) (by rw [← pow_mul]; exact pow_le_of_le_one (norm_nonneg _) h (by simp))]; /-> ⊢ (A * ‖k‖ ^ 2) ^ 2 ≤ (A ^ 2 + 0) * (‖k‖ ^ 2 * ‖k‖ ^ 2) -/ linarith
  --> h : 1 ≤ ‖k‖
  · grw [b, ← sq_nonneg A, ← one_le_sqrt.2 h]; /-> ⊢ (B * ‖k‖ ^ 1) ^ 2 ≤ (0 + B ^ 2) * (‖k‖ ^ 2 * 1) -/ linarith
def b1 (k : ℝ) : ℂ := ∫ t in 0..1, ee (-(t * k))
lemma bh_eq (k) : bh k = ∏ i, b1 (k i) := by simp only [b1, ← cube_prod]; ic y; /-> y : Space  ⊢ ee (-⟪y, k⟫) = ∏ x, ee (-(y.ofLp x * k.ofLp x)) -/ simp only [inner3, Fin.sum_univ_three, Fin.prod_univ_three, neg_add, ee_add]
lemma b1_eq (k : ℝ) : -2 * π * Complex.I * k * b1 k = ee (-k) - 1 := by
  rw [b1, ← intervalIntegral.integral_const_mul, intervalIntegral.integral_eq_sub_of_hasDerivAt (f := fun t => ee (-(t * k))) (fun t _ =>
    ((((hasDerivAt_id' t).mul_const _).fun_neg.const_mul _).ofReal_comp.mul_const _).cexp.congr_deriv (by simp [ee]; ring)) (Continuous.intervalIntegrable (by fun_prop) ..)]; /-> ⊢ ee (-(1 * k)) - ee (-(0 * k)) = ee (-k) - 1 -/ simp
lemma bh_z (q) : bh (zv q) = if q = 0 then 1 else 0 := by
  split_ifs with h; /-> h : q = 0  ⊢ bh (zv q) = 1 -/ simp [h, bh]
  --> h : ¬q = 0  ⊢ bh (zv q) = 0
  obtain ⟨i, h⟩ := Function.ne_iff.1 h
  --> i : Fin 3;  h : q i ≠ 0 i
  have := b1_eq (q i)
  --> this : -2 * ↑π * Complex.I * ↑↑(q i) * b1 ↑(q i) = ee (-↑(q i)) - 1
  rw [show ee (-q i) = 1 from .trans (by rw [ee]; push_cast; bring) (Complex.exp_int_mul_two_pi_mul_I (-q i))] at this
  --> this : -2 * ↑π * Complex.I * ↑↑(q i) * b1 ↑(q i) = 1 - 1
  rw [bh_eq]; simp at this; /-> this : q i = 0 ∨ b1 ↑(q i) = 0  ⊢ ∏ i, b1 ((zv q).ofLp i) = 0 -/ exact prod_eq_zero (mem_univ i) (this.resolve_left h)
@[fun_prop] lemma bh_cont : Continuous bh := continuous_parametric_integral_of_continuous (by fun_prop) cube_cpt
lemma bh_int : Integrable fun k => ‖bh k‖ ^ 2 * √‖k‖ := by
  have b (k) : ‖b1 k‖ ^ 2 ≤ 2 / (1 + ‖k‖ ^ 2) := by
    have a : ‖b1 k‖ ≤ 1 := (intervalIntegral.norm_integral_le_integral_norm zero_le_one).trans (by simp)
    have b := (congrArg norm (b1_eq k)).trans_le (norm_sub_le ..)
    --> b : ‖-2 * ↑π * Complex.I * ↑k * b1 k‖ ≤ ‖ee (-k)‖ + ‖1‖
    simp [abs_of_pos pi_pos] at b; grw [← two_le_pi] at b
    --> b : 2 * 2 * |k| * ‖b1 k‖ ≤ 1 + 1
    grw [le_div_iff₀ (by positivity), mul_add, ← mul_pow, show ‖b1 k‖ * ‖k‖ ≤ 1 by rw [norm_eq_abs]; linarith, a]; /-> ⊢ 1 ^ 2 * 1 + 1 ^ 2 ≤ 2 -/ norm_num
  refine ((PiLp.volume_preserving_ofLp _).integrable_comp_of_integrable (Integrable.fintype_prod fun _ : Fin 3 =>
    (integrable_rpow_neg_one_add_norm_sq (E := ℝ) (μ := volume) (r := 3 / 2) (by norm_num)).const_mul 2)).mono' (by fun_prop) (.of_forall fun k => ?_)
  --> k : WithLp 2 (Fin 3 → ℝ)
  --> ⊢ ‖‖bh k‖ ^ 2 * √‖k‖‖ ≤ ((fun x => ∏ i, 2 * (1 + ‖x i‖ ^ 2) ^ (-(3 / 2) / 2)) ∘ WithLp.ofLp) k
  have : √‖k‖ ≤ ∏ i, (1 + ‖k i‖ ^ 2) ^ (4⁻¹ : ℝ) := by
    grw [finsetProd_rpow _ _ fun _ _ => by positivity, ← show ‖k‖ ^ 2 ≤ ∏ i, (1 + ‖k i‖ ^ 2) by rw [EuclideanSpace.norm_sq_eq, Fin.sum_univ_three, Fin.prod_univ_three, ← sub_nonneg]; ring_nf; /-> ⊢ 0 ≤ 1 + ‖k.ofLp 0‖ ^ 2 * ‖k.ofLp 1‖ ^ 2 + ‖k.ofLp 0‖ ^ 2 * ‖k.ofLp 1‖ ^ 2 * ‖k.ofLp 2‖ ^ 2 + ‖k.ofLp 0‖ ^ 2 * ‖k.ofLp 2‖ ^ 2 + ‖k.ofLp 1‖ ^ 2 * ‖k.ofLp 2‖ ^ 2 -/ positivity,
      ← rpow_natCast_mul (norm_nonneg _), sqrt_eq_rpow]; /-> ⊢ ‖k‖ ^ (1 / 2) ≤ ‖k‖ ^ (↑2 * 4⁻¹) -/ norm_num
  grw [norm_of_nonneg (by positivity), this, bh_eq, norm_prod, ← prod_pow, ← prod_mul_distrib]
  --> ⊢ ∏ x, ‖b1 (k.ofLp x)‖ ^ 2 * (1 + ‖k.ofLp x‖ ^ 2) ^ 4⁻¹ ≤ …
  refine prod_le_prod (fun _ _ => by positivity) fun i _ => ?_
  --> i : Fin 3;  x✝ : i ∈ univ
  --> ⊢ ‖b1 (k.ofLp i)‖ ^ 2 * (1 + ‖k.ofLp i‖ ^ 2) ^ 4⁻¹ ≤ 2 * (1 + ‖k.ofLp i‖ ^ 2) ^ (-(3 / 2) / 2)
  grw [b, show -(3 / 2) / 2 = (4⁻¹ - 1 : ℝ) by norm_num, rpow_sub_one (by positivity)]; apply le_of_eq; /-> ⊢ 2 / (1 + ‖k.ofLp i‖ ^ 2) * (1 + ‖k.ofLp i‖ ^ 2) ^ 4⁻¹ = 2 * ((1 + ‖k.ofLp i‖ ^ 2) ^ 4⁻¹ / (1 + ‖k.ofLp i‖ ^ 2)) -/ ring
def k1 (δ t : ℝ) := sin (an1 (t / δ)) * cos (an1 ((t - 1) / δ))
def chi (δ : ℝ) := p3 (k1 δ)
def cf2 (δ : ℝ) := ft fun x => (chi δ x ^ 2 : ℝ)
@[fun_prop] lemma chi_cd (δ) : ContDiff ℝ (⊤ : ℕ∞) (chi δ) := p3_cd (by unfold k1; /-> ⊢ ContDiff ℝ ↑⊤ fun t => sin (an1 (t / δ)) * cos (an1 ((t - 1) / δ)) -/ fun_prop)
@[fun_prop] lemma chi_cont (δ) : Continuous (chi δ) := (chi_cd δ).continuous
lemma chi_lip : ∃ C, 0 ≤ C ∧ ∀ δ > 0, ∀ x y, |chi δ x| ≤ 1 ∧ |chi δ x - chi δ y| ≤ C / δ * ‖x - y‖ := by
  let P (f : ℝ → Space → ℝ) := ∃ C, 0 ≤ C ∧ ∀ δ > 0, ∀ x y, |f δ x| ≤ 1 ∧ |f δ x - f δ y| ≤ C / δ * ‖x - y‖
  have m {f g} : P f → P g → P fun δ x => f δ x * g δ x := fun ⟨A, _, a⟩ ⟨B, _, b⟩ => ⟨A + B, by positivity, fun δ h x y => ⟨by grw [abs_mul, (a δ h x y).1, (b δ h x y).1, one_mul], by
    --> f g : ℝ → Space → ℝ;  x✝¹ : P f;  x✝ : P g;  A : ℝ;  left✝¹ : 0 ≤ A
    --> a : ∀ δ > 0, ∀ (x y : Space), |f δ x| ≤ 1 ∧ |f δ x - f δ y| ≤ A / δ * ‖x - y‖;  B : ℝ;  left✝ : 0 ≤ B
    --> b : ∀ δ > 0, ∀ (x y : Space), |g δ x| ≤ 1 ∧ |g δ x - g δ y| ≤ B / δ * ‖x - y‖;  δ : ℝ;  h : δ > 0
    --> x y : Space
    --> ⊢ |(fun δ x => f δ x * g δ x) δ x - (fun δ x => f δ x * g δ x) δ y| ≤ (A + B) / δ * ‖x - y‖
    grw [abs_sub_le _ (f δ y * g δ x), ← sub_mul, ← mul_sub, abs_mul, abs_mul, (a δ h x y).2, (b δ h x y).2, (a δ h y y).1, (b δ h x y).1, add_div]; /-> ⊢ A / δ * ‖x - y‖ * 1 + 1 * (B / δ * ‖x - y‖) ≤ (A / δ + B / δ) * ‖x - y‖ -/ linarith⟩⟩
  have b (f : ℝ → ℝ) (c : ContDiff ℝ (⊤ : ℕ∞) f) (l : ∀ x, |f x| ≤ 1) (s i) : P fun δ x => f (an1 ((x i - s) / δ)) := by
    have c := c.comp an1_cd
    --> c : ContDiff ℝ (↑⊤) (f ∘ an1)
    obtain ⟨C, h⟩ := (c.continuous_deriv (by simp)).bounded_above_of_compact_support (an1_cs f)
    --> C : ℝ;  h : ∀ (x : ℝ), ‖deriv (f ∘ an1) x‖ ≤ C
    have c0 := (norm_nonneg _).trans (h 0)
    --> c0 : 0 ≤ C
    refine ⟨C, c0, fun δ d x y => ⟨l _, (convex_univ.norm_image_sub_le_of_norm_deriv_le (fun _ _ => c.differentiable (by simp) _) (fun _ _ => h _) trivial trivial).trans ?_⟩⟩
    --> δ : ℝ;  d : δ > 0;  x y : Space  ⊢ C * ‖(x.ofLp i - s) / δ - (y.ofLp i - s) / δ‖ ≤ C / δ * ‖x - y‖
    grw [← PiLp.norm_apply_le (x - y) i, ← sub_div]; /-> ⊢ C * ‖(x.ofLp i - s - (y.ofLp i - s)) / δ‖ ≤ C / δ * ‖(x - y).ofLp i‖ -/ simp [abs_of_pos d, mul_div, div_mul_eq_mul_div]
  have k (i) := m (b sin contDiff_sin abs_sin_le_one 0 i) (b cos contDiff_cos abs_cos_le_one 1 i)
  --> k : ∀ (i : Fin 3), P fun δ x => sin (an1 ((x.ofLp i - 0) / δ)) * cos (an1 ((x.ofLp i - 1) / δ))
  simpa only [P, chi, p3, k1, Fin.prod_univ_three, sub_zero] using m (m (k 0) (k 1)) (k 2)
structure Dl (δ : ℝ) : Prop where
  p : 0 < δ
  l : δ ≤ 1
namespace Dl
variable {δ : ℝ} (h : Dl δ)
include h
lemma k1z (t) (e : t ∉ Set.Icc (-δ) (1 + δ)) : k1 δ t = 0 := by
  have p := h.p
  --> p : 0 < δ
  obtain e | e : t < -δ ∨ 1 + δ < t := by grind
  · rw [k1, an1_l (by rw [div_le_iff₀ p]; linarith)]; /-> ⊢ sin 0 * cos (an1 ((t - 1) / δ)) = 0 -/ simp
  · rw [k1, mul_comm, an1_r (by rw [le_div_iff₀ p]; linarith)]; /-> ⊢ cos (π / 2) * sin (an1 (t / δ)) = 0 -/ simp
lemma cs : HasCompactSupport (chi δ) := p3_cs (.intro isCompact_Icc h.k1z)
lemma s : Sch fun x => (chi δ x ^ 2 : ℝ) := .of_cs (h.cs.mono fun _ => by simp) (by fun_prop)
lemma ft_eq (k) : cf2 δ k = bh k * eh (δ • k) := by
  have p := h.p; have c := dH_cd.continuous
  --> p : 0 < δ;  c : Continuous (deriv HH)
  have a (t) : k1 δ t ^ 2 = ∫ s in 0..1, δ⁻¹ * deriv HH ((t - s) / δ) := by
    rw [intervalIntegral.integral_eq_sub_of_hasDerivAt (fun s _ => ((HH_d _).comp s (((hasDerivAt_id' s).const_sub t).div_const δ)).fun_neg.congr_deriv (by ring)) (Continuous.intervalIntegrable (by fun_prop) ..)]
    --> ⊢ k1 δ t ^ 2 = -(HH ∘ fun x => (t - x) / δ) 1 - -(HH ∘ fun x => (t - x) / δ) 0
    obtain e | e : (t - 1) / δ ≤ -2⁻¹ ∨ 2⁻¹ ≤ t / δ := by rw [div_le_iff₀ p, le_div_iff₀ p]; have := h.l; /-> this : δ ≤ 1  ⊢ t - 1 ≤ -2⁻¹ * δ ∨ 2⁻¹ * δ ≤ t -/ grind
    · simp [k1, HH, an1_l e]
    · simp [k1, HH, an1_r e, cos_sq']; /-> ⊢ 1 - sin (an1 ((t - 1) / δ)) ^ 2 = -sin (an1 ((t - 1) / δ)) ^ 2 + 1 -/ ring
  have b (x) : chi δ x ^ 2 = ∫ y in cube, δ⁻¹ ^ 3 * p3 (deriv HH) (δ⁻¹ • (x - y)) := by
    simp only [chi, p3, ← prod_pow, a, ← cube_prod]; /-> ⊢ ∫ (y : Space) in cube, ∏ x_1, δ⁻¹ * deriv HH ((x.ofLp x_1 - y.ofLp x_1) / δ) = ∫ (y : Space) in cube, δ⁻¹ ^ 3 * ∏ x_1, deriv HH ((δ⁻¹ • (x - y)).ofLp x_1) -/ simp [prod_mul_distrib, div_eq_inv_mul]
  have i := (((eta_s.int.comp_smul (inv_pos.2 p).ne').const_mul (δ⁻¹ ^ 3 : ℝ)).comp_fst (volume.restrict cube))
  --> i : Integrable (fun x => ↑(δ⁻¹ ^ 3) * ↑(p3 (deriv HH) (δ⁻¹ • x.1))) (volume.prod (volume.restrict cube))
  simp only [cf2, ft, b, ← integral_complex_ofReal, ← integral_const_mul, Complex.ofReal_mul]
  --> ⊢ ∫ (k_1 : Space), ∫ (a : Space) in cube, ee (-⟪k_1, k⟫) * (↑(δ⁻¹ ^ 3) * ↑(p3 (deriv HH) (δ⁻¹ • (k_1 - a)))) = bh k * eh (δ • k)
  rw [integral_integral_swap (by exact int_ee ((measurePreserving_sub_prod _ _).integrable_comp_of_integrable i)), bh, ← integral_mul_const]; ic y
  --> y : Space
  --> ⊢ ∫ (x : Space), ee (-⟪x, k⟫) * (↑(δ⁻¹ ^ 3) * ↑(p3 (deriv HH) (δ⁻¹ • (x - y)))) = ee (-⟪y, k⟫) * eh (δ • k)
  rw [← integral_add_right_eq_self _ y, int_sc _ p, eh, ft, ← integral_const_mul, ← integral_smul]; ic x
  --> x : Space
  --> ⊢ δ ^ 3 • (ee (-⟪δ • x + y, k⟫) * (↑(δ⁻¹ ^ 3) * ↑(p3 (deriv HH) (δ⁻¹ • (δ • x + y - y))))) = ee (-⟪y, k⟫) * (ee (-⟪x, δ • k⟫) * ↑(p3 (deriv HH) x))
  have : (δ : ℂ) ≠ 0 := mod_cast p.ne'
  simp [p.ne', inner_add_left, ee_add, real_inner_smul_left, real_inner_smul_right]; /-> ⊢ ↑δ ^ 3 * (ee (-⟪y, k⟫) * ee (-(δ * ⟪x, k⟫)) * ((↑δ ^ 3)⁻¹ * ↑(p3 (deriv HH) x))) = ee (-⟪y, k⟫) * (ee (-(δ * ⟪x, k⟫)) * ↑(p3 (deriv HH) x)) -/ field_simp
lemma z (q) : cf2 δ (zv q) = if q = 0 then 1 else 0 := by rw [h.ft_eq, bh_z]; /-> ⊢ (if q = 0 then 1 else 0) * eh (δ • zv q) = if q = 0 then 1 else 0 -/ split_ifs with e <;> simp [e, eh0]
lemma one : ∫ x, chi δ x ^ 2 = 1 := by simpa [cf2, ft, integral_complex_ofReal, -Complex.ofReal_pow] using h.z 0
lemma mass : ∫ k, ‖cf2 δ k‖ ^ 2 ∈ Set.Icc (2 - (1 + 2 * δ) ^ 3) 1 := by
  have i : Integrable fun x => chi δ x ^ 2 := h.s.int.re
  rw [cf2, h.s.planch]
  --> ⊢ ∫ (x : Space), ‖↑(chi δ x ^ 2)‖ ^ 2 ∈ Set.Icc (2 - (1 + 2 * δ) ^ 3) 1
  refine ⟨?_, (integral_mono h.s.int_sq i fun x => by have := (sq_le_one_iff_abs_le_one _).2 (chi_lip.choose_spec.2 δ h.p x x).1; simp; nlinarith [sq_nonneg (chi δ x)]).trans h.one.le⟩
  --> ⊢ 2 - (1 + 2 * δ) ^ 3 ≤ ∫ (x : Space), ‖↑(chi δ x ^ 2)‖ ^ 2
  have : ∫ x, 2 * chi δ x ^ 2 - ‖((chi δ x ^ 2 : ℝ) : ℂ)‖ ^ 2 ≤ (1 + 2 * δ) ^ 3 := by
    rw [int_sp, ← setIntegral_eq_integral_of_forall_compl_eq_zero (s := Set.Icc (fun _ => -δ) fun _ => 1 + δ) fun x e => ?_]
    --> ⊢ ∫ (x : Fin 3 → ℝ) in Set.Icc (fun x => -δ) fun x => 1 + δ, 2 * chi δ (sp x) ^ 2 - ‖↑(chi δ (sp x) ^ 2)‖ ^ 2 ≤ (1 + 2 * δ) ^ 3
    · refine (setIntegral_mono (g := fun _ => 1) (Continuous.integrableOn_Icc (by unfold sp; fun_prop)) continuous_const.integrableOn_Icc fun x => by simp; nlinarith [sq_nonneg (chi δ (sp x) ^ 2 - 1)]).trans ?_
      --> ⊢ ∫ (x : Fin 3 → ℝ) in Set.Icc (fun x => -δ) fun x => 1 + δ, 1 ≤ (1 + 2 * δ) ^ 3
      rw [setIntegral_const, Measure.real, volume_Icc_pi_toReal fun _ => by dsimp; linarith [h.p]]; simp; /-> ⊢ (1 + δ + δ) ^ 3 ≤ (1 + 2 * δ) ^ 3 -/ linarith
    --> x : Fin 3 → ℝ;  e : x ∉ Set.Icc (fun x => -δ) fun x => 1 + δ
    --> ⊢ 2 * chi δ (sp x) ^ 2 - ‖↑(chi δ (sp x) ^ 2)‖ ^ 2 = 0
    rw [← Set.pi_univ_Icc, Set.mem_univ_pi, not_forall] at e
    --> e : ∃ x_1, x x_1 ∉ Set.Icc (-δ) (1 + δ)
    simp [show chi δ (sp x) = 0 from e.elim fun i e => prod_eq_zero (f := fun i => k1 δ (x i)) (mem_univ i) (h.k1z _ e)]
  rw [integral_sub (i.const_mul 2) h.s.int_sq, integral_const_mul, h.one] at this; /-> this : 2 * 1 - ∫ (a : Space), ‖↑(chi δ a ^ 2)‖ ^ 2 ≤ (1 + 2 * δ) ^ 3 -/ linarith
lemma bes (k) (Q : Finset ZZ) : ∑ q ∈ Q, ‖cf2 δ (zv q - k)‖ ^ 2 ≤ 1 := by
  have e (a b) : Integrable (fun x => conj (ee ⟪x, a⟫) * ee ⟪x, b⟫ * (chi δ x ^ 2 : ℝ)) ∧ ∫ x, conj (ee ⟪x, a⟫) * ee ⟪x, b⟫ * (chi δ x ^ 2 : ℝ) = cf2 δ (a - b) := by
    simp only [conj_ee, ← ee_add]; /-> ⊢ Integrable (fun x => ee (-⟪x, a⟫ + ⟪x, b⟫) * ↑(chi δ x ^ 2)) volume ∧ ∫ (x : Space), ee (-⟪x, a⟫ + ⟪x, b⟫) * ↑(chi δ x ^ 2) = cf2 δ (a - b) -/ exact ⟨int_ee h.s.int, by ic x; rw [inner_sub_right]; /-> x : Space  ⊢ ee (-⟪x, a⟫ + ⟪x, b⟫) * ↑(chi δ x ^ 2) = ee (-(⟪x, a⟫ - ⟪x, b⟫)) * ↑(chi δ x ^ 2) -/ bring⟩
  have p (v : Option ZZ → Space) (c : Option ZZ → ℂ) (s) : 0 ≤ (∑ i ∈ s, ∑ j ∈ s, conj (c i) * c j * cf2 δ (v i - v j)).re := by
    simp only [← (e _ _).2, ← integral_const_mul, ← sum_product']; rw [← integral_finsetSum _ fun _ _ => (e _ _).1.const_mul _]
    --> ⊢ 0 ≤ (∫ (a : Space), ∑ i ∈ s ×ˢ s, (starRingEnd ℂ) (c i.1) * c i.2 * ((starRingEnd ℂ) (ee ⟪a, v i.1⟫) * ee ⟪a, v i.2⟫ * ↑(chi δ a ^ 2))).re
    rw [icg (g := fun x => ((‖∑ i ∈ s, c i * ee ⟪x, v i⟫‖ ^ 2 * chi δ x ^ 2 : ℝ) : ℂ)) fun x => by push_cast; rw [← Complex.conj_mul', map_sum, sum_mul_sum]; simp [sum_product, sum_mul]; bring, integral_complex_ofReal, Complex.ofReal_re]
    --> ⊢ 0 ≤ ∫ (x : Space), ‖∑ i ∈ s, c i * ee ⟪x, v i⟫‖ ^ 2 * chi δ x ^ 2 ∂volume
    positivity
  have c (q) : cf2 δ (k - zv q) = conj (cf2 δ (zv q - k)) := by simp only [cf2, conj_ft, Complex.conj_ofReal, neg_sub]
  have := p (·.elim k zv) (·.elim (-1) fun q => cf2 δ (zv q - k)) Q.insertNone
  --> this : 0 ≤ (∑ i ∈ insertNone Q, ∑ j ∈ insertNone Q, ((starRingEnd ℂ) (i.elim (-1) fun q => cf2 δ (zv q - k)) * j.elim (-1) fun q => cf2 δ (zv q - k)) * cf2 δ (i.elim k zv - j.elim k zv)).re
  have z := h.z 0; rw [zv_zero] at z
  --> z : cf2 δ 0 = if 0 = 0 then 1 else 0
  simp only [sum_insertNone, Option.elim, ← zv_sub, h.z, sub_eq_zero, c, sub_self, z, mul_boole, sum_ite_eq] at this
  --> this : 0 ≤ ((if True then (starRingEnd ℂ) (-1) * -1 else 0) + ∑ x ∈ Q, (starRingEnd ℂ) (-1) * cf2 δ (zv x - k) * (starRingEnd ℂ) (cf2 δ (zv x - k)) + ∑ x ∈ Q, ((starRingEnd ℂ) (cf2 δ (zv x - k)) * -1 * cf2 δ (zv x - k) + if x ∈ Q then (starRingEnd ℂ) (cf2 δ (zv x - k)) * cf2 δ (zv x - k) else 0)).re
  simpa +contextual [Complex.mul_conj', ← Complex.ofReal_pow] using this
end Dl
lemma mm_le (c k) : mm c k ≤ 1 / (π * ‖k‖ ^ 2) := by grw [mm, ga_le (by positivity)]
lemma dipole : ∃ C, ∀ δ, Dl δ → ∀ a, ∫ k, mm a k * ‖cf2 δ k - bh k‖ ^ 2 ≤ C * (δ ^ 2 * √δ) := by
  obtain ⟨C, c, e⟩ := eh_le
  --> C : ℝ;  c : 0 ≤ C;  e : ∀ (k : Space), ‖eh k - 1‖ ^ 2 ≤ C * (‖k‖ ^ 2 * √‖k‖)
  refine ⟨_, fun δ h a => (integral_mono_of_nonneg (.of_forall fun _ => mul_nonneg (mm_nn ..) (sq_nonneg _)) ((bh_int.const_mul (C / π)).mul_const _) ((volume.ae_ne 0).mono fun k z => ?_)).trans_eq (integral_mul_const ..)⟩
  --> δ : ℝ;  h : Dl δ;  a : ℝ;  k : Space;  z : k ≠ 0
  --> ⊢ (fun x => mm a x * ‖cf2 δ x - bh x‖ ^ 2) k ≤ (fun x => C / π * (‖bh x‖ ^ 2 * √‖x‖) * (δ ^ 2 * √δ)) k
  have p := h.p; have := norm_pos_iff.2 z
  --> p : 0 < δ;  this : 0 < ‖k‖
  dsimp only; grw [mm_le, h.ft_eq, ← mul_sub_one, norm_mul, mul_pow, e, norm_smul_of_nonneg p.le, sqrt_mul p.le]; field_simp; /-> ⊢ ‖bh k‖ ^ 2 * C ≤ ‖bh k‖ ^ 2 * C -/ rfl
def vq (δ a : ℝ) (q : Space) := ∫ k, mm a k * ‖cf2 δ (q - k)‖ ^ 2
lemma vq_nn (δ a q) : 0 ≤ vq δ a q := integral_nonneg fun _ => mul_nonneg (mm_nn ..) (sq_nonneg _)
lemma Dl.vi {δ} {m : Space → ℝ} (h : Dl δ) (i : Integrable m) (q) : Integrable fun k => m k * ‖cf2 δ (q - k)‖ ^ 2 :=
  i.mul_bdd (by have : Continuous (cf2 δ) := h.s.ft.cont; fun_prop) (.of_forall fun _ => by rw [norm_pow, norm_norm]; /-> ⊢ ‖cf2 δ (q - x✝)‖ ^ 2 ≤ ?m.58 -/ exact pow_le_pow_left₀ (norm_nonneg _) (norm_ft _ _) 2)
lemma Dl.vsum {δ} {m : Space → ℝ} (h : Dl δ) (i : Integrable m) (m0 : ∀ k, 0 ≤ m k) (Q : Finset ZZ) : ∑ q ∈ Q, ∫ k, m k * ‖cf2 δ (zv q - k)‖ ^ 2 ≤ ∫ k, m k := by
  rw [← integral_finsetSum _ fun _ _ => h.vi i _]
  --> ⊢ ∫ (a : Space), ∑ i ∈ Q, m a * ‖cf2 δ (zv i - a)‖ ^ 2 ≤ ∫ (k : Space), m k
  exact integral_mono (integrable_finsetSum _ fun _ _ => h.vi i _) i fun k => by have := m0 k; dsimp only; /-> k : Space;  this : 0 ≤ m k  ⊢ ∑ i ∈ Q, m k * ‖cf2 δ (zv i - k)‖ ^ 2 ≤ m k -/ grw [← mul_sum, h.bes, mul_one]
lemma mm_split {R : ℝ} (r : 0 < R) : ∃ m : Space → ℝ, Integrable m ∧ ∫ k, m k = 4 * R ∧ (∀ k, 0 ≤ m k) ∧ (∀ k, R < ‖k‖ → m k = 0) ∧ ∀ δ, Dl δ → ∀ a q, vq δ a q ≤ (∫ k, m k * ‖cf2 δ (q - k)‖ ^ 2) + 1 / (π * R ^ 2) := by
  have e : ∫ k : Space, (Set.Iic R).indicator (fun r => 1 / (π * r ^ 2)) ‖k‖ = 4 * R := by
    rw [radial, setIntegral_congr_fun (g := (Set.Iic R).indicator fun _ => π⁻¹) measurableSet_Ioi fun r (h : 0 < r) => by simp [Set.indicator, h.ne'], setIntegral_indicator measurableSet_Iic]
    --> ⊢ 4 * π * ∫ (x : ℝ) in Set.Ioi 0 ∩ Set.Iic R, π⁻¹ ∂volume = 4 * R
    simp [Set.Ioi_inter_Iic, r.le]; /-> ⊢ 4 * π * (R * π⁻¹) = 4 * R -/ field_simp
  have i := Integrable.of_integral_ne_zero (e.trans_ne (by positivity))
  --> i : Integrable (fun a => (Set.Iic R).indicator (fun r => 1 / (π * r ^ 2)) ‖a‖) volume
  refine ⟨_, i, e, fun _ => Set.indicator_nonneg (fun _ _ => by positivity) _, fun _ h => Set.indicator_of_notMem (s := Set.Iic R) h.not_ge _, fun δ h a q => ?_⟩
  --> δ : ℝ;  h : Dl δ;  a : ℝ;  q : Space
  --> ⊢ vq δ a q ≤ (∫ (k : Space), (Set.Iic R).indicator (fun r => 1 / (π * r ^ 2)) ‖k‖ * ‖cf2 δ (q - k)‖ ^ 2) + 1 / (π * R ^ 2)
  have j := (h.s.ft.int_sq.comp_sub_left q).const_mul (1 / (π * R ^ 2))
  --> j : Integrable (fun x => 1 / (π * R ^ 2) * ‖ft (fun x => ↑(chi δ x ^ 2)) (q - x)‖ ^ 2) volume
  refine (integral_mono_of_nonneg (.of_forall fun _ => mul_nonneg (mm_nn ..) (sq_nonneg _)) ((h.vi i q).add j) (.of_forall fun k => ?_)).trans ?_
  --> k : Space
  --> ⊢ (fun x => mm a x * ‖cf2 δ (q - x)‖ ^ 2) k ≤ ((fun k => …) + fun x => 1 / (π * R ^ 2) * ‖ft (fun x => ↑(chi δ x ^ 2)) (q - x)‖ ^ 2) k
  · refine (mul_le_mul_of_nonneg_right ?_ (sq_nonneg _)).trans_eq (add_mul ..)
    --> ⊢ mm a k ≤ (Set.Iic R).indicator (fun r => 1 / (π * r ^ 2)) ‖k‖ + 1 / (π * R ^ 2)
    grw [mm_le, Set.indicator]; split_ifs with z; exact le_add_of_nonneg_right (by positivity); /-> z : ‖k‖ ∉ Set.Iic R  ⊢ 1 / (π * ‖k‖ ^ 2) ≤ 0 + 1 / (π * R ^ 2) -/ grw [zero_add, ← (Set.notMem_Iic.1 z).le]
  --> ⊢ ∫ (a : Space), ((fun k => …) + fun x => 1 / (π * R ^ 2) * ‖ft (fun x => ↑(chi δ x ^ 2)) (q - x)‖ ^ 2) a ≤ (∫ (k : Space), (Set.Iic R).indicator (fun r => 1 / (π * r ^ 2)) ‖k‖ * ‖cf2 δ (q - k)‖ ^ 2) + 1 / (π * R ^ 2)
  grw [integral_add' (h.vi i q) j, integral_const_mul, ← cf2, integral_sub_left_eq_self (‖cf2 δ ·‖ ^ 2), h.mass.2, mul_one]
lemma Dl.small {δ R} (h : Dl δ) (r : 0 < R) (a) (Q : Finset ZZ) : ∑ q ∈ Q, vq δ a (zv q) ≤ 4 * R + #Q * (1 / (π * R ^ 2)) := by
  obtain ⟨m, i, e, m0, -, l⟩ := mm_split r
  --> m : Space → ℝ;  i : Integrable m volume;  e : ∫ (k : Space), m k = 4 * R;  m0 : ∀ (k : Space), 0 ≤ m k
  --> l : ∀ (δ : ℝ), Dl δ → ∀ (a : ℝ) (q : Space), vq δ a q ≤ (∫ (k : Space), m k * ‖cf2 δ (q - k)‖ ^ 2) + 1 / (π * R ^ 2)
  grw [l δ h, sum_add_distrib, h.vsum i m0, e, sum_const, nsmul_eq_mul]
lemma Dl.up {δ R c} (h : Dl δ) (r : 0 < R) (a q) (d : ∀ l, ‖q‖ - R ≤ ‖l‖ → ‖cf2 δ l‖ ^ 2 ≤ c) : vq δ a q ≤ 4 * R * c + 1 / (π * R ^ 2) := by
  obtain ⟨m, i, e, m0, z, l⟩ := mm_split r
  --> m : Space → ℝ;  i : Integrable m volume;  e : ∫ (k : Space), m k = 4 * R;  m0 : ∀ (k : Space), 0 ≤ m k
  --> z : ∀ (k : Space), R < ‖k‖ → m k = 0
  --> l : ∀ (δ : ℝ), Dl δ → ∀ (a : ℝ) (q : Space), vq δ a q ≤ (∫ (k : Space), m k * ‖cf2 δ (q - k)‖ ^ 2) + 1 / (π * R ^ 2)
  grw [l δ h, add_le_add_iff_right, ← e, ← integral_mul_const]
  --> ⊢ ∫ (k : Space), m k * ‖cf2 δ (q - k)‖ ^ 2 ≤ ∫ (a : Space), m a * c
  exact integral_mono (h.vi i q) (i.mul_const _) fun k => (lt_or_ge R ‖k‖).elim (fun h => by simp [z k h]) fun h => mul_le_mul_of_nonneg_left (d _ (by linarith [norm_sub_norm_le q k])) (m0 k)
lemma Dl.lo {δ R c a} (h : Dl δ) (a0 : 0 < a) (c0 : 0 ≤ c) (q) (d : ∀ l, R - ‖q‖ ≤ ‖l‖ → ‖cf2 δ l‖ ^ 2 ≤ c * ww l) :
    rexp (-(π ^ 2 * a ^ 2) * R ^ 2) / (π * R ^ 2) * (2 - (1 + 2 * δ) ^ 3 - c * ∫ x, ww x) ≤ vq δ a q := by
  grw [h.mass.1, ← integral_const_mul, ← integral_sub (by exact h.s.ft.int_sq) (ww_int.const_mul _), ← integral_const_mul, ← integral_sub_left_eq_self _ _ q]
  --> ⊢ ∫ (x : Space), … * (‖cf2 δ (q - x)‖ ^ 2 - c * ww (q - x)) ∂volume ≤ vq δ a q
  refine integral_mono_ae (((h.s.ft.int_sq.sub (ww_int.const_mul _)).const_mul _).comp_sub_left q) (h.vi (mm_int a0) q) ((volume.ae_ne 0).mono fun k z => ?_)
  --> k : Space;  z : k ≠ 0  ⊢ (fun x => …) k ≤ (fun k => mm a k * ‖cf2 δ (q - k)‖ ^ 2) k
  have := norm_pos_iff.2 z
  --> this : 0 < ‖k‖
  rcases le_total R ‖k‖ with e | e
  --> e : R ≤ ‖k‖
  · exact (mul_nonpos_of_nonneg_of_nonpos (by positivity) (sub_nonpos.2 (d _ (by linarith [norm_le_insert q k])))).trans (mul_nonneg (mm_nn ..) (sq_nonneg _))
  --> e : ‖k‖ ≤ R
  dsimp only; grw [← (ww_pos _).le, mul_zero, sub_zero, mm, ga, neg_mul, neg_mul]; /-> ⊢ rexp (-(π ^ 2 * a ^ 2 * R ^ 2)) / (π * R ^ 2) * ‖cf2 δ (q - k)‖ ^ 2 ≤ rexp (-(π ^ 2 * a ^ 2 * ‖k‖ ^ 2)) / (π * ‖k‖ ^ 2) * ‖cf2 δ (q - k)‖ ^ 2 -/ gcongr
lemma cf2_dec {c : ℝ} (c0 : 0 < c) : ∃ C, 0 ≤ C ∧ ∀ t : ℝ, 1 ≤ t → ∀ l, c * t ^ 7 ≤ ‖l‖ → ‖cf2 (t ^ 6)⁻¹ l‖ ^ 2 ≤ C / t ^ 22 * ww l := by
  obtain ⟨s, e⟩ := eta_s.ft
  --> s : 𝓢(Space, ℂ);  e : ⇑s = ft fun x => ↑(p3 (deriv HH) x)
  obtain ⟨C, C0, d⟩ := s.decay 25 0
  --> C : ℝ;  C0 : 0 < C;  d : ∀ (x : Space), ‖x‖ ^ 25 * ‖iteratedFDeriv ℝ 0 (⇑s) x‖ ≤ C
  refine ⟨C ^ 2 * (c⁻¹ + 1) ^ 4 / c ^ 46, by positivity, fun t t1 l h => ?_⟩
  --> t : ℝ;  t1 : 1 ≤ t;  l : Space;  h : c * t ^ 7 ≤ ‖l‖
  --> ⊢ ‖cf2 (t ^ 6)⁻¹ l‖ ^ 2 ≤ C ^ 2 * (c⁻¹ + 1) ^ 4 / c ^ 46 / t ^ 22 * ww l
  have l1 : c ≤ ‖l‖ := by grw [← h, ← t1]; /-> ⊢ c ≤ c * 1 ^ 7 -/ simp
  have l0 := c0.trans_le l1
  --> l0 : 0 < ‖l‖
  have d := d ((t ^ 6)⁻¹ • l)
  --> d : ‖(t ^ 6)⁻¹ • l‖ ^ 25 * ‖iteratedFDeriv ℝ 0 (⇑s) ((t ^ 6)⁻¹ • l)‖ ≤ C
  rw [norm_iteratedFDeriv_zero, e, norm_smul_of_nonneg (by positivity), ← le_div_iff₀' (by positivity)] at d
  --> d : ‖ft (fun x => ↑(p3 (deriv HH) x)) ((t ^ 6)⁻¹ • l)‖ ≤ C / ((t ^ 6)⁻¹ * ‖l‖) ^ 25
  grw [Dl.ft_eq ⟨by positivity, inv_le_one_of_one_le₀ (one_le_pow₀ t1)⟩, norm_mul, eh, d, show ‖bh l‖ ≤ 1 from (norm_integral_le_integral_norm _).trans (by simp), ww,
    show 1 + ‖l‖ ≤ (c⁻¹ + 1) * ‖l‖ by field_simp; /-> ⊢ (1 + ‖l‖) * c ≤ ‖l‖ * (1 + c) -/ linarith]
  --> ⊢ (1 * (C / ((t ^ 6)⁻¹ * ‖l‖) ^ 25)) ^ 2 ≤ C ^ 2 * (c⁻¹ + 1) ^ 4 / c ^ 46 / t ^ 22 * (((c⁻¹ + 1) * ‖l‖) ^ 4)⁻¹
  have := pow_le_pow_left₀ (by positivity) h 46
  --> this : (c * t ^ 7) ^ 46 ≤ ‖l‖ ^ 46
  field_simp; /-> ⊢ t ^ 322 * c ^ 46 ≤ ‖l‖ ^ 46 -/ linarith
structure VV2 (κ x0 R : ℝ) (v : ZZ → ℝ) : Prop where
  nn : ∀ q, 0 ≤ v q
  up : ∀ q, κ * x0 ≤ ‖zv q‖ → v q * (π * ‖zv q‖ ^ 2) ≤ 1.000001
  lo : ∀ q, κ * x0 ≤ ‖zv q‖ → ‖zv q‖ ≤ κ * R → 0.999999 ≤ v q * (π * ‖zv q‖ ^ 2)
  sm : ∀ Q : Finset ZZ, ∑ q ∈ Q, v q ≤ 4 * (κ * x0) + #Q * (1 / (π * (κ * x0) ^ 2))
lemma ev_small (C : ℝ) {ε : ℝ} (h : 0 < ε) : ∀ᶠ t : ℝ in atTop, C / t ≤ ε := (tendsto_id.const_div_atTop C).eventually_le_const h
lemma vv2 {x0} (h : 0 < x0) (R) : ∀ᶠ t : ℝ in atTop, ∀ᶠ a in 𝓝[>] 0, VV2 (t ^ 7) x0 R fun q => vq (t ^ 6)⁻¹ a (zv q) := by
  have e : (0 : ℝ) < 0.00000001 := by norm_num
  obtain ⟨C, c0, d⟩ := cf2_dec (mul_pos e h)
  --> C : ℝ;  c0 : 0 ≤ C
  --> d : ∀ (t : ℝ), 1 ≤ t → ∀ (l : Space), 1e-8 * x0 * t ^ 7 ≤ ‖l‖ → ‖cf2 (t ^ 6)⁻¹ l‖ ^ 2 ≤ C / t ^ 22 * ww l
  filter_upwards [eventually_ge_atTop 1, ev_small 1 e, ev_small (C * ∫ x, ww x) e, ev_small (4 * π * C / 0.00000001 ^ 4 / x0) e] with t t1 t2 t3 t4
  --> t : ℝ;  t1 : 1 ≤ t;  t2 : 1 / t ≤ 1e-8;  t3 : (C * ∫ (x : Space), ww x) / t ≤ 1e-8
  --> t4 : 4 * π * C / 1e-8 ^ 4 / x0 / t ≤ 1e-8
  have D : Dl (t ^ 6)⁻¹ := ⟨by positivity, inv_le_one_of_one_le₀ (one_le_pow₀ t1)⟩
  have p (n) : t ≤ t ^ (n + 1) := le_self_pow₀ t1 (by simp)
  filter_upwards [self_mem_nhdsWithin, nhdsWithin_le_nhds ((Continuous.tendsto (f := fun a => rexp (-(π ^ 2 * a ^ 2 * ((1 + 0.00000001) * (t ^ 7 * R)) ^ 2))) (by fun_prop) 0).eventually_const_le (u := 1 - 0.00000001) (by norm_num))] with a a0 (a1 : _ ≤ _)
  --> a : ℝ;  a0 : a ∈ Set.Ioi 0;  a1 : 1 - 1e-8 ≤ rexp (-(π ^ 2 * a ^ 2 * ((1 + 1e-8) * (t ^ 7 * R)) ^ 2))
  refine ⟨fun _ => vq_nn .., fun q l => ?_, fun q l u => ?_, D.small (by positivity) a⟩ <;> have q0 : 0 < ‖zv q‖ := lt_of_lt_of_le (by positivity) l
  --> q : ZZ;  l : t ^ 7 * x0 ≤ ‖zv q‖;  q0 : 0 < ‖zv q‖
  --> ⊢ vq (t ^ 6)⁻¹ a (zv q) * (π * ‖zv q‖ ^ 2) ≤ 1.000001
  · have : 0 < 1 - (0.00000001 : ℝ) := by norm_num
    have x1 : x0 ≤ ‖zv q‖ := by grw [← l, ← t1]; /-> ⊢ x0 ≤ 1 ^ 7 * x0 -/ simp
    grw [D.up (R := (1 - 0.00000001) * ‖zv q‖) (c := C / t * ((0.00000001 * ‖zv q‖) ^ 4)⁻¹) (by positivity) a _ fun k h => by grw [d t t1 k (by linarith), ww]; gcongr; apply p; /-> k : Space;  h : ‖zv q‖ - (1 - 1e-8) * ‖zv q‖ ≤ ‖k‖  ⊢ 1e-8 * ‖zv q‖ ≤ 1 + ‖k‖ -/ linarith]
    --> ⊢ (4 * ((1 - 1e-8) * ‖zv q‖) * (C / t * ((1e-8 * ‖zv q‖) ^ 4)⁻¹) + 1 / (π * ((1 - 1e-8) * ‖zv q‖) ^ 2)) * (π * ‖zv q‖ ^ 2) ≤ 1.000001
    replace t4 : 4 * π * C / 0.00000001 ^ 4 / ‖zv q‖ / t ≤ 0.00000001 := le_trans (by gcongr) t4
    exact le_of_eq_of_le (by field_simp) (by grw [t4]; norm_num : (1 - 0.00000001) * (4 * π * C / 0.00000001 ^ 4 / ‖zv q‖ / t) + 1 / (1 - 0.00000001) ^ 2 ≤ _)
  --> q : ZZ;  l : t ^ 7 * x0 ≤ ‖zv q‖;  u : ‖zv q‖ ≤ t ^ 7 * R;  q0 : 0 < ‖zv q‖
  --> ⊢ 0.999999 ≤ vq (t ^ 6)⁻¹ a (zv q) * (π * ‖zv q‖ ^ 2)
  have : 0 ≤ ∫ x, ww x := integral_nonneg fun _ => (ww_pos _).le
  have b : 1 - 0.0000001 ≤ 2 - (1 + 2 * (t ^ 6)⁻¹) ^ 3 - C / t ^ 22 * ∫ x, ww x := by grw [← p 5, ← p 21, ← one_div, t2, div_mul_eq_mul_div, t3]; /-> ⊢ 1 - 1e-7 ≤ 2 - (1 + 2 * 1e-8) ^ 3 - 1e-8 -/ norm_num
  have : 0 < 1 - (0.0000001 : ℝ) := by norm_num
  grw [← D.lo (R := (1 + 0.00000001) * ‖zv q‖) (c := C / t ^ 22) a0 (by positivity) _ fun k h => d t t1 k (by linarith), ← b, ← show 1 - 0.00000001 ≤ rexp (-(π ^ 2 * a ^ 2) * ((1 + 0.00000001) * ‖zv q‖) ^ 2) by grw [a1, neg_mul, u]]
  --> ⊢ 0.999999 ≤ (1 - 1e-8) / (π * ((1 + 1e-8) * ‖zv q‖) ^ 2) * (1 - 1e-7) * (π * ‖zv q‖ ^ 2)
  field_simp; /-> ⊢ 0.999999 * (1 + 1e-8) ^ 2 ≤ (1 - 1e-8) * (1 - 1e-7) -/ norm_num

end J
end
end Cut
section Emb
open MeasureTheory Real Finset Filter Topology ComplexConjugate FourierTransform SchwartzMap RealInnerProductSpace noncomputable section namespace J
variable {N : ℕ} {δ : ℝ}
def pN (x : Fin N → Space) : Fin N → TT := fun i => pj (x i)
@[fun_prop] lemma pN_cont : Continuous (pN (N := N)) := by unfold pN; /-> ⊢ Continuous fun x i => pj (x i) -/ fun_prop
lemma avg {α : Type} [TopologicalSpace α] [MeasureSpace α] [OpensMeasurableSpace α] {u : α → ℂ} (i : Integrable u) {p : α → Fin N → TT} (c : Continuous p) :
    ∃ L : C(UnitAddTorus (Fin N × Fin 3), ℂ) →L[ℂ] ℂ, ∀ G, L G = ∫ x, u x * ∫ t : TT, G fun j => (p x j.1 + t) j.2 := by
  have b (G : C(UnitAddTorus (Fin N × Fin 3), ℂ)) (x) : ‖∫ t : TT, G fun j => (p x j.1 + t) j.2‖ ≤ ‖G‖ := (norm_integral_le_of_norm_le_const (.of_forall fun _ => G.norm_coe_le_norm _)).trans (by simp)
  have j (G : C(UnitAddTorus (Fin N × Fin 3), ℂ)) : Integrable fun x => u x * ∫ t : TT, G fun j => (p x j.1 + t) j.2 :=
    i.mul_bdd ((by dsimp; fun_prop : Continuous fun Z : Fin N → TT => ∫ t : TT, G fun j => (Z j.1 + t) j.2).comp c).aestronglyMeasurable (.of_forall (b G))
  refine ⟨LinearMap.mkContinuous ⟨⟨fun G => ∫ x, u x * ∫ t : TT, G fun j => (p x j.1 + t) j.2, fun F G => ?_⟩, fun r G => ?_⟩ (∫ x, ‖u x‖) fun G => ?_, fun _ => rfl⟩
  --> F G : C(UnitAddTorus (Fin N × Fin 3), ℂ)
  --> ⊢ (∫ (x : α), u x * ∫ (t : TT), (F + G) fun j => (p x j.1 + t) j.2) = (∫ (x : α), u x * ∫ (t : TT), F fun j => (p x j.1 + t) j.2) + …
  · rw [← integral_add (j F) (j G)]; ic x; rw [← mul_add, ← I_add (by dsimp; fun_prop) (by dsimp; fun_prop)]; /-> x : α  ⊢ (u x * …) = u x * ∫ (x_1 : TT), (F fun j => (p x j.1 + x_1) j.2) + G fun j => (p x j.1 + x_1) j.2 -/ rfl
  --> r : ℂ;  G : C(UnitAddTorus (Fin N × Fin 3), ℂ)
  --> ⊢ { toFun := fun G => …, map_add' := ⋯ }.toFun (r • G) = (RingHom.id ℂ) r • { toFun := fun G => ∫ (x : α), u x * ∫ (t : TT), G fun j => (p x j.1 + t) j.2, map_add' := ⋯ }.toFun G
  · simp [integral_const_mul, mul_left_comm _ r]
  --> G : C(UnitAddTorus (Fin N × Fin 3), ℂ)
  --> ⊢ ‖{ toFun := fun G => …, map_add' := ⋯, map_smul' := ⋯ } G‖ ≤ (∫ (x : α), ‖u x‖) * ‖G‖
  rw [← integral_mul_const]; /-> ⊢ … ≤ ∫ (a : α), ‖u a‖ * ‖G‖ -/ exact norm_integral_le_of_norm_le (i.norm.mul_const _) (.of_forall fun x => by grw [norm_mul, b])
lemma unf {u : (Fin N → Space) → ℂ} (i : Integrable u) {w G : (Fin N → TT) → ℂ} (cw : Continuous w) (c : Continuous G) (t : ∀ (Z : Fin N → TT) t, G (fun i => Z i + t) = G Z)
    (h : ∀ k, ∑ i, k i = 0 → ∫ x, u x * ch k (pN x) = ∫ Z, w Z * ch k Z) : ∫ x, u x * G (pN x) = ∫ Z, w Z * G Z := by
  obtain ⟨A, a⟩ := avg i pN_cont; obtain ⟨B, b⟩ := avg (ci cw) continuous_id'
  --> A : C(UnitAddTorus (Fin N × Fin 3), ℂ) →L[ℂ] ℂ
  --> a : ∀ (G : C(UnitAddTorus (Fin N × Fin 3), ℂ)), A G = ∫ (x : Fin N → Space), u x * ∫ (t : TT), G fun j => (pN x j.1 + t) j.2
  --> B : C(UnitAddTorus (Fin N × Fin 3), ℂ) →L[ℂ] ℂ
  --> b : ∀ (G : C(UnitAddTorus (Fin N × Fin 3), ℂ)), B G = ∫ (x : Fin N → TT), w x * ∫ (t : TT), G fun j => (x j.1 + t) j.2
  have : A = B := ContinuousLinearMap.ext_on (Submodule.dense_iff_topologicalClosure_eq_top.2 UnitAddTorus.span_mFourier_closure_eq_top) <| by
    --> ⊢ Set.EqOn (⇑A) (⇑B) (Set.range UnitAddTorus.mFourier)
    rintro _ ⟨k, rfl⟩
    --> k : Fin N × Fin 3 → ℤ  ⊢ A (UnitAddTorus.mFourier k) = B (UnitAddTorus.mFourier k)
    have e (Z : Fin N → TT) (t : TT) : UnitAddTorus.mFourier k (fun j => (Z j.1 + t) j.2) = ch k.curry Z * et (∑ i, k.curry i) t := by
      rw [show ∀ s : Finset _, et (∑ i ∈ s, k.curry i) t = ∏ i ∈ s, et (k.curry i) t by intro s; induction s using Finset.induction <;> simp [et_add, *], ch, ← prod_mul_distrib]
      --> ⊢ … = ∏ x, et (Function.curry k x) (Z x) * et (Function.curry k x) t
      simp only [← et_add']; /-> ⊢ ((UnitAddTorus.mFourier k) fun j => (Z j.1 + t) j.2) = ∏ x, et (Function.curry k x) (Z x + t) -/ exact Fintype.prod_prod_type _
    simp only [a, b, e, integral_const_mul, et_int]; split_ifs with z <;> simp only [mul_one, mul_zero, integral_zero]; /-> z : ∑ i, Function.curry k i = 0  ⊢ ∫ (x : Fin N → Space), u x * ch (Function.curry k) (pN x) = ∫ (x : Fin N → TT), w x * ch (Function.curry k) x -/ exact h _ z
  have := DFunLike.congr_fun this ⟨fun Z => G fun i j => Z (i, j), by fun_prop⟩
  --> this : A { toFun := fun Z => G fun i j => Z (i, j), continuous_toFun := ⋯ } = B { toFun := fun Z => G fun i j => Z (i, j), continuous_toFun := ⋯ }
  simp only [a, b, ContinuousMap.coe_mk, t] at this; /-> this : ∫ (x : Fin N → Space), u x * ∫ (t : TT), G (pN x) = ∫ (x : Fin N → TT), w x * ∫ (t : TT), G x -/ simpa using this
lemma ch_int (k : Fin N → ZZ) : ∫ Z, ch k Z = if k = 0 then 1 else 0 := by
  simp only [ch, integral_fintype_prod_volume_eq_prod, et_int]; rw [Fintype.prod_boole]; /-> ⊢ (if ∀ (i : Fin N), k i = 0 then 1 else 0) = if k = 0 then 1 else 0 -/ simp [funext_iff (f := k)]
lemma ch_pN (u : Fin N → Space → ℂ) (k) : ∫ x : Fin N → Space, (∏ l, u l (x l)) * ch k (pN x) = ∏ l, ft (u l) (zv (-k l)) := by
  simp only [ft, ← integral_fintype_prod_volume_eq_prod]; /-> ⊢ … = ∫ (x : Fin N → Space), ∏ i, ee (-⟪x i, zv (-k i)⟫) * u i (x i) -/ simp [ch, pN, et_pj, prod_mul_distrib, zv_neg, real_inner_comm, mul_comm]
structure TI (G : (Fin N → TT) → ℝ) : Prop where
  c : Continuous G
  t : ∀ (Z : Fin N → TT) t, G (fun i => Z i + t) = G Z
lemma TI.i {G : (Fin N → TT) → ℝ} (g : TI G) {u : _ → ℂ} (i : Integrable u) : Integrable fun x => u x * G (pN x) :=
  let ⟨C, h⟩ := g.c.bounded_above_of_compact_support (.of_compactSpace _)
  i.mul_bdd (c := C) (by have := g.c; fun_prop) (.of_forall fun _ => by simpa using h _)
lemma Dl.unf1 (h : Dl δ) {G : (Fin N → TT) → ℝ} (g : TI G) {f : Space → ℝ} (I : Integrable f) (i) :
    HI (fun x => f (x i) * (∏ l ∈ {i}ᶜ, chi δ (x l) ^ 2) * G (pN x)) ((∫ x, f x) * ∫ Z, G Z) := by
  have j := Integrable.fintype_prod (μ := fun _ => volume) (f := fun l x => ((if l = i then f x else chi δ x ^ 2 : ℝ) : ℂ)) fun l => by split_ifs; exact I.ofReal; /-> l : Fin N;  h✝ : ¬l = i  ⊢ Integrable (fun x => ↑(chi δ x ^ 2)) volume -/ exact h.s.int
  --> j : Integrable (fun x => ∏ i_1, ↑(if i_1 = i then f (x i_1) else chi δ (x i_1) ^ 2)) (Measure.pi fun x => volume)
  refine HI.cg ⟨(g.i j).re, (int_re (g.i j)).symm⟩ (fun x => ?_) ?_
  --> x : Fin N → Space
  --> ⊢ … = RCLike.re ((∏ i_1, ↑(if i_1 = i then f (x i_1) else chi δ (x i_1) ^ 2)) * ↑(G (pN x)))
  · norm_cast; simp +contextual [Fintype.prod_eq_mul_prod_compl i, -Complex.ofReal_mul]; left; left; /-> ⊢ ∏ l ∈ {i}ᶜ, chi δ (x l) ^ 2 = ∏ i_1 ∈ {i}ᶜ, if i_1 = i then f (x i) else chi δ (x i_1) ^ 2 -/ exact prod_congr rfl (by simp +contextual)
  --> ⊢ (∫ (x : Space), f x) * ∫ (Z : Fin N → TT), G Z = (∫ (x : Fin N → Space), (∏ i_1, ↑(if i_1 = i then f (x i_1) else chi δ (x i_1) ^ 2)) * ↑(G (pN x))).re
  rw [unf (G := (G ·)) (w := fun _ => (∫ x, f x : ℝ)) j continuous_const (by have := g.c; fun_prop) (by simp [g.t]) fun k z => ?_, integral_const_mul, integral_complex_ofReal]; /-> ⊢ (∫ (x : Space), f x) * ∫ (Z : Fin N → TT), G Z = (↑(∫ (x : Space), f x) * ↑(∫ (x : Fin N → TT), G x)).re -/ simp
  --> k : Fin N → ZZ;  z : ∑ i, k i = 0
  --> ⊢ ∫ (x : Fin N → Space), … * ch k (pN x) = ∫ (Z : Fin N → TT), ↑(∫ (x : Space), f x) * ch k Z
  refine (ch_pN (fun l x => ((if l = i then f x else chi δ x ^ 2 : ℝ) : ℂ)) k).trans ?_
  --> ⊢ ∏ l, ft (fun x => ↑(if l = i then f x else chi δ x ^ 2)) (zv (-k l)) = …
  rw [integral_const_mul, ch_int, Fintype.prod_eq_mul_prod_compl i, prod_congr rfl fun l e => Eq.trans (by simp at e; simp only [e]; rfl) (h.z (-k l))]
  --> ⊢ (ft (fun x => ↑(if i = i then f x else chi δ x ^ 2)) (zv (-k i)) * ∏ l ∈ {i}ᶜ, if -k l = 0 then 1 else 0) = ↑(∫ (x : Space), f x) * if k = 0 then 1 else 0
  by_cases e : k = 0; /-> e : k = 0 -/ simp [e, ft, integral_complex_ofReal]
  --> e : ¬k = 0
  rw [prod_boole, if_neg e, mul_boole, if_neg, mul_zero]; intro a; simp at a; rw [Fintype.sum_eq_single i a] at z; /-> z : k i = 0;  a : ∀ (i_1 : Fin N), ¬i_1 = i → k i_1 = 0  ⊢ False -/ exact e (funext fun l => (eq_or_ne l i).elim (fun e => e ▸ z) (a l))
lemma Dl.unf2 (h : Dl δ) {G : (Fin N → TT) → ℝ} (g : TI G) {a} (a0 : 0 < a) {i j} (n : i ≠ j) :
    HasSum (fun q => vq δ a (zv q) * ∫ Z, G Z * (cq q (Z i, Z j)).re) (∫ x : Fin N → Space, vl (mm a) (x i - x j) * ((∏ l, chi δ (x l) ^ 2) * G (pN x))) := by
  have s : Summable fun q => vq δ a (zv q) := summable_of_sum_le (fun _ => vq_nn ..) (h.vsum (mm_int a0) (mm_nn a))
  obtain ⟨w, hw⟩ : Summable fun q => (⟨fun Z => vq δ a (zv q) * cq q (Z i, Z j), by fun_prop⟩ : C(Fin N → TT, ℂ)) :=
    s.of_norm_bounded fun q => (ContinuousMap.norm_le _ (vq_nn ..)).2 fun _ => by simp [cq, abs_of_nonneg (vq_nn ..)]
  have H {F : _ → ℂ} (c : Continuous F) : HasSum (fun q => vq δ a (zv q) * ∫ Z, cq q (Z i, Z j) * F Z) (∫ Z, w Z * F Z) := by
    have := (hw.mapL (ContinuousMap.toLp 2 volume ℂ)).mapL (innerSL ℂ (ContinuousMap.toLp 2 volume ℂ ⟨_, c.star⟩))
    --> this : HasSum (fun b => ((innerSL ℂ) ((ContinuousMap.toLp 2 volume ℂ) { toFun := fun x => star (F x), continuous_toFun := ⋯ })) ((ContinuousMap.toLp 2 volume ℂ) { toFun := fun Z => ↑(vq δ a (zv b)) * cq b (Z i, Z j), continuous_toFun := ⋯ })) (((innerSL ℂ) ((ContinuousMap.toLp 2 volume ℂ) { toFun := fun x => star (F x), continuous_toFun := ⋯ })) ((ContinuousMap.toLp 2 volume ℂ) w))
    simpa [ContinuousMap.inner_toLp, mul_assoc, integral_const_mul] using this
  have P := Integrable.fintype_prod fun _ : Fin N => h.s.int
  --> P : Integrable (fun x => ∏ i, ↑(chi δ (x i) ^ 2)) (Measure.pi fun x => volume)
  have m : Integrable fun k => (mm a k : ℂ) := (mm_int a0).ofReal
  have I : Integrable fun x : Fin N → Space => ft (mm a ·) (x i - x j) * ∏ l, ((chi δ (x l) ^ 2 : ℝ) : ℂ) := P.bdd_mul (by have := cont_ft m; fun_prop) (.of_forall fun _ => norm_ft ..)
  have c := g.c
  --> c : Continuous G
  convert Complex.hasSum_re (H (F := (G ·)) (by fun_prop)) using 1
  --> ⊢ … = fun x => (↑(vq δ a (zv x)) * ∫ (Z : Fin N → TT), cq x (Z i, Z j) * ↑(G Z)).re
  · ext q; rw [Complex.re_ofReal_mul, int_re (ci (by fun_prop))]; /-> q : ZZ  ⊢ … = vq δ a (zv q) * ∫ (x : Fin N → TT), (cq q (x i, x j) * ↑(G x)).re -/ simp [mul_comm]
  --> ⊢ ∫ (x : Fin N → Space), … = (∫ (Z : Fin N → TT), w Z * ↑(G Z)).re
  rw [← unf (G := (G ·)) I w.continuous (by fun_prop) (by simp [g.t]) fun k z => ?_, int_re (g.i I)]
  --> ⊢ … = ∫ (x : Fin N → Space), ((ft (fun x => ↑(mm a x)) (x i - x j) * ∏ l, ↑(chi δ (x l) ^ 2)) * ↑(G (pN x))).re
  · ic x; norm_cast; simp only [Complex.re_mul_ofReal, vl]; /-> x : Fin N → Space  ⊢ (ft (fun k => ↑(mm a k)) (x i - x j)).re * ((∏ l, chi δ (x l) ^ 2) * G (pN x)) = ((ft (fun k => ↑(mm a k)) (x i - x j)).re * ∏ l, chi δ (x l) ^ 2) * G (pN x) -/ ring
  --> k : Fin N → ZZ;  z : ∑ i, k i = 0
  --> ⊢ ∫ (x : Fin N → Space), (ft (fun x => ↑(mm a x)) (x i - x j) * ∏ l, ↑(chi δ (x l) ^ 2)) * ch k (pN x) = ∫ (Z : Fin N → TT), w Z * ch k Z
  have e (q) : ∫ Z, cq q (Z i, Z j) * ch k Z = if k + (Pi.single i (-q) + Pi.single j q) = 0 then 1 else 0 := by
    rw [← ch_int]; ic Z; simp [ch, et_add, prod_mul_distrib, cq]; have p (i q) : ∏ l, et ((Pi.single i q : Fin N → ZZ) l) (Z l) = et q (Z i) := (Fintype.prod_eq_single i (by simp +contextual)).trans (by simp)
    --> Z : Fin N → TT
    --> ⊢ (starRingEnd ℂ) (et q (Z i)) * et q (Z j) * ∏ i, et (k i) (Z i) = (∏ i, et (k i) (Z i)) * ((∏ x, et (Pi.single i (-q) x) (Z x)) * ∏ x, et (Pi.single j q x) (Z x))
    rw [p, p, et_neg]; /-> ⊢ … = (∏ i, et (k i) (Z i)) * ((starRingEnd ℂ) (et q (Z i)) * et q (Z j)) -/ ring
  rw [(H (ch_cont k)).unique (hasSum_single (k i) fun q ne => by rw [e, if_neg fun h => ne (by simpa [n, add_neg_eq_zero, eq_comm (a := q)] using congrFun h i), mul_zero]), e]
  --> ⊢ … = ↑(vq δ a (zv (k i))) * if k + (Pi.single i (-k i) + Pi.single j (k i)) = 0 then 1 else 0
  simp only [ft, ← integral_mul_const, mul_assoc]
  --> ⊢ ∫ (x : Fin N → Space) (a_1 : Space), ee (-⟪a_1, x i - x j⟫) * (↑(mm a a_1) * ((∏ l, ↑(chi δ (x l) ^ 2)) * ch k (pN x))) = …
  rw [← integral_integral_swap (by exact int_ee (m.mul_prod (P.mul_bdd (c := 1) ((ch_cont k).comp pN_cont).aestronglyMeasurable (by simp [ch])))), vq, ← integral_complex_ofReal, ← integral_mul_const]; ic y
  --> y : Space
  --> ⊢ ∫ (y_1 : Fin N → Space), ee (-⟪y, y_1 i - y_1 j⟫) * (↑(mm a y) * ((∏ l, ↑(chi δ (y_1 l) ^ 2)) * ch k (pN y_1))) = ↑(mm a y * ‖cf2 δ (zv (k i) - y)‖ ^ 2) * …
  simp only [mul_left_comm _ (mm a y : ℂ), integral_const_mul, Complex.ofReal_mul, mul_assoc]; congr 1
  --> ⊢ ∫ (a : Fin N → Space), ee (-⟪y, a i - a j⟫) * ((∏ l, ↑(chi δ (a l) ^ 2)) * ch k (pN a)) = ↑(‖cf2 δ (zv (k i) - y)‖ ^ 2) * …
  trans ∏ l, cf2 δ ((Pi.single i y - Pi.single j y : Fin N → Space) l - zv (k l))
  --> ⊢ … = ∏ l, cf2 δ ((Pi.single i y - Pi.single j y) l - zv (k l))
  · simp only [cf2, ft, ← integral_fintype_prod_volume_eq_prod, Pi.sub_apply, sub_eq_add_neg, Pi.add_apply, inner_add_right, neg_add, ee_add, prod_mul_distrib]; ic x
    --> x : Fin N → Space
    --> ⊢ ee (-⟪y, x i⟫) * ee (-⟪y, -x j⟫) * ((∏ l, ↑(chi δ (x l) ^ 2)) * ch k (pN x)) = (((∏ x_1, ee (-⟪x x_1, Pi.single i y x_1⟫)) * ∏ x_1, ee (-⟪x x_1, -Pi.single j y x_1⟫)) * ∏ x_1, ee (-⟪x x_1, -zv (k x_1)⟫)) * ∏ x_1, ↑(chi δ (x x_1) ^ 2)
    rw [Fintype.prod_eq_single (f := fun _ => ee _) i (by simp +contextual), Fintype.prod_eq_single (f := fun _ => ee _) j (by simp +contextual)]; simp [ch, pN, et_pj, real_inner_comm]; /-> ⊢ ee (-⟪y, x i⟫) * ee ⟪y, x j⟫ * ((∏ x_1, ↑(chi δ (x x_1)) ^ 2) * ∏ i, ee ⟪x i, zv (k i)⟫) = (ee (-⟪y, x i⟫) * ee ⟪y, x j⟫ * ∏ x_1, ee ⟪x x_1, zv (k x_1)⟫) * ∏ x_1, ↑(chi δ (x x_1)) ^ 2 -/ ring
  --> ⊢ ∏ l, cf2 δ ((Pi.single i y - Pi.single j y) l - zv (k l)) = …
  rw [← prod_mul_prod_compl {i, j}, prod_pair n, prod_congr rfl fun l e => Eq.trans (by simp at e; simp [e, zv_neg]) (h.z (-k l)), prod_boole]
  --> ⊢ (cf2 δ ((Pi.single i y - Pi.single j y) i - zv (k i)) * cf2 δ ((Pi.single i y - Pi.single j y) j - zv (k j)) * if ∀ i_1 ∈ {i, j}ᶜ, -k i_1 = 0 then 1 else 0) = …
  by_cases b : ∀ l ∈ ({i, j} : Finset _)ᶜ, -k l = 0
  --> b : ∀ l ∈ {i, j}ᶜ, -k l = 0
  · rw [if_pos b]; simp at b; rw [Fintype.sum_eq_add i j n fun l h => b l h.1 h.2, add_eq_zero_iff_eq_neg'] at z
    --> z : k j = -k i;  b : ∀ (l : Fin N), ¬l = i → ¬l = j → k l = 0
    --> ⊢ cf2 δ ((Pi.single i y - Pi.single j y) i - zv (k i)) * cf2 δ ((Pi.single i y - Pi.single j y) j - zv (k j)) * 1 = ↑(‖cf2 δ (zv (k i) - y)‖ ^ 2) * if k + (Pi.single i (-k i) + Pi.single j (k i)) = 0 then 1 else 0
    rw [if_pos (funext fun l => by by_cases p : l = i; simp [p, n]; by_cases q : l = j <;> simp [p, q, b, z, n.symm]), Complex.ofReal_pow, ← Complex.conj_mul']
    --> ⊢ … = (starRingEnd ℂ) (cf2 δ (zv (k i) - y)) * cf2 δ (zv (k i) - y) * 1
    simp [n, n.symm, z, cf2, conj_ft, zv_neg, neg_add_eq_sub]
  --> b : ¬∀ l ∈ {i, j}ᶜ, -k l = 0
  rw [if_neg b, if_neg fun h => b fun l e => by simp at e; simpa [e] using congrFun h l, mul_zero, mul_zero]
lemma Dl.nn (h : Dl δ) {a} (a0 : 0 < a) {x} (n : Nn x) : ∃ S, 0 ≤ S ∧ HasSum (fun q => vq δ a (zv q) * x q) S := by
  obtain ⟨G, c, p, e⟩ := n
  --> G : TT × TT → ℝ;  c : Continuous G;  p : ∀ (p : TT × TT), 0 ≤ G p
  --> e : ∀ (q : ZZ), x q = ∫ (p : TT × TT), G p * (cq q p).re
  refine ⟨_, ?_, (h.unf2 (G := fun Z : Fin 2 → TT => ∫ t, G (Z 0 + t, Z 1 + t)) ⟨by fun_prop, fun Z t => .trans (by simp only [add_assoc]) (integral_add_left_eq_self _ t)⟩ a0 Fin.zero_ne_one).congr_fun fun q => congrArg _ ?_⟩
  --> ⊢ 0 ≤ ∫ (x : Fin 2 → Space), vl (mm a) (x 0 - x 1) * ((∏ l, chi δ (x l) ^ 2) * ∫ (t : TT), G (pN x 0 + t, pN x 1 + t))
  · refine integral_nonneg_of_ae (pair_ne.mono fun x h => mul_nonneg ?_ (mul_nonneg (by positivity) (integral_nonneg fun _ => p _)))
    --> e : ∀ (q : ZZ), x✝ q = ∫ (p : TT × TT), G p * (cq q p).re;  x : Fin 2 → Space
    --> h : ∀ (i j : Fin 2), i ≠ j → x i - x j ≠ 0  ⊢ 0 ≤ vl (mm a) (x 0 - x 1)
    rw [vl, ft_mm a0 (h _ _ Fin.zero_ne_one)]; /-> ⊢ 0 ≤ (↑(erf (‖x 0 - x 1‖ / a) / ‖x 0 - x 1‖)).re -/ exact div_nonneg (erf_nn (by positivity)) (norm_nonneg _)
  --> q : ZZ  ⊢ x q = ∫ (Z : Fin 2 → TT), (∫ (t : TT), G (Z 0 + t, Z 1 + t)) * (cq q (Z 0, Z 1)).re
  simp only [← integral_mul_const]; rw [I_swap (by fun_prop), icg (g := fun _ => x q) fun t => ?_]; /-> ⊢ x q = ∫ (x_1 : TT), x q -/ simp
  --> t : TT  ⊢ ∫ (y : Fin 2 → TT), G (y 0 + t, y 1 + t) * (cq q (y 0, y 1)).re = x q
  rw [e, ← integral_add_right_eq_self _ (t, t), ← (volume_preserving_finTwoArrow TT).integral_comp']; ic Z; congr 2; /-> Z : Fin 2 → TT  ⊢ cq q (Z 0, Z 1) = cq q (MeasurableEquiv.finTwoArrow Z + (t, t)) -/ simp [cq, et_add', mul_mul_mul_comm _ (conj _)]
variable {up : ℕ} {F : (Fin N → TT) → ℂ}
def emb (δ : ℝ) (F : (Fin N → TT) → ℂ) (x : Fin N → Space) : ℂ := (∏ l, chi δ (x l) : ℝ) * F (pN x)
lemma emb_sq (x) : ‖emb δ F x‖ ^ 2 = (∏ l, chi δ (x l) ^ 2) * ‖F (pN x)‖ ^ 2 := by simp [emb, mul_pow, ← prod_pow]
lemma TS.ti (s : TS up F) : TI fun Z => ‖F Z‖ ^ 2 := ⟨by have := s.s.cont; fun_prop, by simp [s.t]⟩
lemma emb_cd (s : TS up F) : ContDiff ℝ (⊤ : ℕ∞) (emb δ F) := .mul (by fun_prop) s.s
lemma emb_cs (h : Dl δ) : HasCompactSupport (emb δ F) := ((pi_cs h.cs N).comp_left Complex.ofReal_zero).mul_right
lemma emb_one (h : Dl δ) (s : TS up F) {f : Space → ℝ} (I : Integrable fun x => chi δ x ^ 2 * f x) (i) : HI (fun x => f (x i) * ‖emb δ F x‖ ^ 2) (∫ x, chi δ x ^ 2 * f x) :=
  (h.unf1 s.ti I i).cg (fun x => by rw [emb_sq, Fintype.prod_eq_mul_prod_compl i]; ring) (by rw [s.n, mul_one])
lemma emb_nm (h : Dl δ) (s : TS up F) (n : 0 < N) : HI (fun x => ‖emb δ F x‖ ^ 2) 1 := by
  simpa [h.one] using emb_one h s (f := fun _ => 1) (h.s.int.re.mul_const 1) ⟨0, n⟩
lemma emb_vl (h : Dl δ) (s : TS up F) (n : 0 < N) {a} (a0 : 0 < a) : ∃ S, HasSum (fun q => vq δ a (zv q) * prq F q) S ∧
    HI (fun x => coul (vl (mm a)) 1 x * ‖emb δ F x‖ ^ 2) ((S + N ^ 2 * ∫ k, mm a k * ‖cf2 δ k - bh k‖ ^ 2) / 2) := by
  have m := mm_int a0; have K := kn_vl (L := 1) m; have o := emb_nm h s n; have c := s.s.cont
  --> m : Integrable (mm a) volume;  K : Kn 1 (vl (mm a));  o : HI (fun x => ‖emb δ F x‖ ^ 2) 1
  --> c : Continuous F
  refine ⟨_, (((hasSum_sum (s := univ) fun i _ => hasSum_sum (s := Iio i) fun j e => h.unf2 s.ti a0 (mem_Iio.1 e).ne').mul_left 2).sub (hasSum_ite_eq 0 (vq δ a 0 * N ^ 2))).congr_fun fun q => ?_, ?_⟩
  --> q : ZZ
  --> ⊢ vq δ a (zv q) * prq F q = (2 * ∑ i, ∑ i_1 < i, vq δ a (zv q) * ∫ (Z : Fin N → TT), ‖F Z‖ ^ 2 * (cq q (Z i, Z i_1)).re) - if q = 0 then vq δ a 0 * ↑N ^ 2 else 0
  · have e (Z : Fin N → TT) : ‖rho (et q) Z‖ ^ 2 = 2 * ∑ i, ∑ j ∈ Iio i, (cq q (Z i, Z j)).re + N := by
      simp only [← re_cm, rho, map_sum, sum_mul_sum, Complex.re_sum]; rw [sum_sym _ (by simp [mul_comm])]; /-> ⊢ 2 * ∑ i, ∑ j < i, ((starRingEnd ℂ) (et q (Z i)) * et q (Z j)).re + ∑ i, ((starRingEnd ℂ) (et q (Z i)) * et q (Z i)).re = … -/ simp [cq]
    simp only [prq, e, mul_add, mul_sum]; simp (disch := intros; fun_prop) only [I_add, I_sum, integral_mul_const, s.n, one_mul, add_sub_cancel_right, mul_sub, mul_sum, ← integral_const_mul]
    --> ⊢ ((∑ x, ∑ x_1 < x, ∫ (a_1 : Fin N → TT), vq δ a (zv q) * (‖F a_1‖ ^ 2 * (2 * (cq q (a_1 x, a_1 x_1)).re))) - vq δ a (zv q) * if q = 0 then ↑N ^ 2 else 0) = (∑ x, ∑ x_1 < x, ∫ (a_1 : Fin N → TT), 2 * (vq δ a (zv q) * (‖F a_1‖ ^ 2 * (cq q (a_1 x, a_1 x_1)).re))) - …
    refine congrArg₂ _ (by bring) (by split_ifs with z <;> simp [z])
  --> ⊢ HI … (((2 * ∑ i, ∑ i_1 < i, ∫ (x : Fin N → Space), vl (mm a) (x i - x i_1) * ((∏ l, chi δ (x l) ^ 2) * ‖F (pN x)‖ ^ 2)) - vq δ a 0 * ↑N ^ 2 + …) / 2)
  have I (i j) : Integrable fun x => vl (mm a) (x i - x j) * ‖emb δ F x‖ ^ 2 := o.1.bdd_mul (by have := vl_cont m; fun_prop) (.of_forall fun _ => vl_le ..)
  have ic : Integrable fun x => chi δ x ^ 2 := h.s.int.re
  refine (((HI.sum univ fun i => .sum (Iio i) fun j => ⟨I i j, rfl⟩).add ((HI.sum univ (emb_one h s (ic.mul_bdd K.ms.aestronglyMeasurable (.of_forall fun _ => (K.2.choose_spec _).2)))).mul (-N))).add
    (o.mul (N ^ 2 / 2 * ∫ z in cube, ∫ y in cube, vl (mm a) (z - y)))).cg (fun x => by simp only [coul, one_smul, ← sum_mul]; ring) ?_
  --> ⊢ … / 2 = ((∑ i, ∑ i_1 < i, ∫ (x : Fin N → Space), vl (mm a) (x i - x i_1) * ‖emb δ F x‖ ^ 2) + -↑N * ∑ i, ∫ (x : Space), chi δ x ^ 2 * ∫ (y : Space) in cube, vl (mm a) (x - 1 • y)) + (↑N ^ 2 / 2 * ∫ (z : Space) (y : Space) in cube, vl (mm a) (z - y)) * 1
  let μ := volume.withDensity fun x => (‖chi δ x‖₊ ^ 2 : NNReal)
  have : IsFiniteMeasure μ := isFiniteMeasure_withDensity (by rw [lintegral_coe_eq_integral _ (by simpa)]; /-> ⊢ ENNReal.ofReal (∫ (a : Space), ↑(‖chi δ a‖₊ ^ 2)) ≠ ⊤ -/ simp)
  have e {G : Type} [NormedAddCommGroup G] [NormedSpace ℝ G] (f : _ → G) : ∫ x, f x ∂μ = ∫ x, chi δ x ^ 2 • f x :=
    (integral_withDensity_eq_integral_smul (Continuous.measurable (by fun_prop)) _).trans (by simp [NNReal.smul_def])
  have e1 (k) : chf μ id k = conj (cf2 δ k) := by rw [cf2, conj_ft]; /-> ⊢ chf μ id k = ft (fun k => (starRingEnd ℂ) ↑(chi δ k ^ 2)) (-k) -/ simp [chf, e, ft, real_inner_comm, mul_comm]
  have e2 (k) : chf (volume.restrict cube) id k = conj (bh k) := by simp [chf, bh, ← integral_conj, conj_ee, real_inner_comm]
  have H (μ ν : Measure Space) [IsFiniteMeasure μ] [IsFiniteMeasure ν] : HI _ _ := chf_vl μ ν measurable_id measurable_id m
  --> H : ∀ (μ ν : Measure Space) [IsFiniteMeasure μ] [IsFiniteMeasure ν], HI (fun k => ((starRingEnd ℂ) (chf μ id k) * chf ν id k * ↑(mm a k)).re) (∫ (a_1 : Space), ∫ (b : Space), vl (mm a) (id a_1 - id b) ∂ν ∂μ)
  rw [((((H μ μ).add ((H μ (volume.restrict cube)).mul (-2))).add (H (volume.restrict cube) (volume.restrict cube))).cg (g := fun k => mm a k * ‖cf2 δ k - bh k‖ ^ 2) (fun k => by simp [e1, e2, ← re_cm]; ring) rfl).2,
    ← (H μ μ).2, show vq δ a 0 = ∫ k, (conj (chf μ id k) * chf μ id k * mm a k).re from icg fun k => by simp only [Complex.re_mul_ofReal, re_cm]; /-> k : Space  ⊢ mm a k * ‖cf2 δ (0 - k)‖ ^ 2 = ‖chf μ id k‖ ^ 2 * mm a k -/ simp [e1, cf2, conj_ft, mul_comm]]
  --> ⊢ (… - (∫ (k : Space), ((starRingEnd ℂ) (chf μ id k) * chf μ id k * ↑(mm a k)).re) * ↑N ^ 2 + ↑N ^ 2 * ((∫ (x : Space), (fun k => ((starRingEnd ℂ) (chf μ id k) * chf μ id k * ↑(mm a k)).re) x) + -2 * ∫ (a_1 : Space), ∫ (b : Space) in cube, vl (mm a) (id a_1 - id b) ∂volume ∂μ + ∫ (a_1 : Space) in cube, ∫ (b : Space) in cube, vl (mm a) (id a_1 - id b) ∂volume ∂volume)) / 2 = …
  simp [e, emb_sq]; ring
lemma reg {f : (Fin N → Space) → ℝ} (c : Continuous f) (s : HasCompactSupport f) (p : ∀ x, 0 ≤ f x) :
    ∀ᶠ a in 𝓝[>] 0, ∫ x, coul (1 / ‖·‖) 1 x * f x ≤ (∫ x, coul (vl (mm a)) 1 x * f x) + 1 := by
  have a0 : ∀ᶠ a : ℝ in 𝓝[>] 0, 0 < a := self_mem_nhdsWithin
  have v0 {a x} (h : 0 < a) (k : x ≠ 0) : 0 ≤ vs (mm a) x := vs_mm h k ▸ div_nonneg (sub_nonneg.2 (erf_le _)) (norm_nonneg _)
  have l (i j) (n : i ≠ j) := tendsto_integral_filter_of_dominated_convergence (f := fun _ => 0) _ (a0.mono fun a h => (pair_vs (mm_int h) c s i j n).1)
    (a0.mono fun a h => pair_ne.mono fun x k => by
      --> i j : Fin N;  n : i ≠ j;  a : ℝ;  h : 0 < a;  x : Fin N → Space
      --> k : ∀ (i j : Fin N), i ≠ j → x i - x j ≠ 0  ⊢ ‖vs (mm a) (x i - x j) * f x‖ ≤ 1 / ‖x i - x j‖ * f x
      have := p x; grw [norm_of_nonneg (mul_nonneg (v0 h (k i j n)) this), vs_mm h (k i j n), ← erf_nn (by positivity), sub_zero]) (pair_int n c s)
    (pair_ne.mono fun x k => .congr' (a0.mono fun a h => congrArg (· * f x) (vs_mm h (k i j n)).symm) (by
      --> i j : Fin N;  n : i ≠ j;  x : Fin N → Space;  k : ∀ (i j : Fin N), i ≠ j → x i - x j ≠ 0
      --> ⊢ Tendsto (fun a => (1 - erf (‖x i - x j‖ / a)) / ‖x i - x j‖ * f x) (𝓝[>] 0) (𝓝 0)
      simpa [div_eq_mul_inv] using (((erf_lim.comp (tendsto_inv_nhdsGT_zero.const_mul_atTop (norm_pos_iff.2 (k i j n)))).const_sub 1).div_const ‖x i - x j‖).mul_const (f x)))
  --> l : ∀ (i j : Fin N), i ≠ j → Tendsto (fun n => ∫ (a : Fin N → Space), vs (mm n) (a i - a j) * f a) (𝓝[>] 0) (𝓝 (∫ (a : Fin N → Space), 0))
  filter_upwards [a0, ((tendsto_finsetSum univ fun i _ => tendsto_finsetSum (Iio i) fun j e => l i j (mem_Iio.1 e).ne').add
    (Continuous.continuousWithinAt (f := fun a => N ^ 2 / 2 * (π * a ^ 2) * ∫ x, f x) (by fun_prop))).eventually_le_const (u := 1) (by simp)] with a h e
  --> a : ℝ;  h : 0 < a
  --> e : (∑ c, ∑ c_1 < c, ∫ (a_1 : Fin N → Space), vs (mm a) (a_1 c - a_1 c_1) * f a_1) + ↑N ^ 2 / 2 * (π * a ^ 2) * ∫ (x : Fin N → Space), f x ≤ 1
  have m := mm_int h; have i := c.integrable_of_hasCompactSupport (μ := volume) s
  --> m : Integrable (mm a) volume;  i : Integrable f volume
  have P (i j) (e : j ∈ Iio i) := pair_vs m c s i j (mem_Iio.1 e).ne'
  --> P : ∀ (i j : Fin N), j ∈ Iio i → Integrable (fun x => vs (mm a) (x i - x j) * f x) volume
  have H := HI.add ⟨coul_int' (kn_vl (L := 1) m) i fun _ _ _ => cs_mul c s ((vl_cont m).comp (by fun_prop)), rfl⟩
    ((HI.sum univ fun i => ⟨integrable_finsetSum _ (P i), integral_finsetSum _ (P i)⟩).add (.mul ⟨i, rfl⟩ (N ^ 2 / 2 * (π * a ^ 2))))
  --> H : HI (fun x => coul (vl (mm a)) 1 x * f x + (∑ i, ∑ i_1 < i, vs (mm a) (x i - x i_1) * f x + ↑N ^ 2 / 2 * (π * a ^ 2) * f x)) ((∫ (x : Fin N → Space), coul (vl (mm a)) 1 x * f x) + ((∑ i, ∑ i_1 < i, ∫ (a_1 : Fin N → Space), vs (mm a) (a_1 i - a_1 i_1) * f a_1) + ↑N ^ 2 / 2 * (π * a ^ 2) * ∫ (x : Fin N → Space), f x))
  refine (integral_mono (coul_int one_pos c s) H.1 fun x => ?_).trans (H.2.trans_le (by linarith))
  --> x : Fin N → Space
  --> ⊢ coul (fun x => 1 / ‖x‖) 1 x * f x ≤ coul (vl (mm a)) 1 x * f x + (∑ i, ∑ i_1 < i, vs (mm a) (x i - x i_1) * f x + ↑N ^ 2 / 2 * (π * a ^ 2) * f x)
  have b := (le_norm_self _).trans (norm_integral_le_of_norm_le_const (μ := volume.restrict cube) (.of_forall fun z => cube_le one_pos (vs_int h) ((1 : ℝ) • z)))
  --> b : ∫ (x : Space) (y : Space) in cube, vs (mm a) (1 • x - 1 • y) ≤ (∫ (y : Space), ‖vs (mm a) y‖) / 1 ^ 3 * (volume.restrict cube).real Set.univ
  rw [integral_congr_ae ((volume.ae_ne 0).mono fun x k => norm_of_nonneg (v0 h k)), int_vs h, probReal_univ] at b
  --> b : ∫ (x : Space) (y : Space) in cube, vs (mm a) (1 • x - 1 • y) ≤ π * a ^ 2 / 1 ^ 3 * 1
  have d : 0 ≤ ∑ i, ∫ y in cube, vs (mm a) (x i - (1 : ℝ) • y) := sum_nonneg fun i _ => setIntegral_nonneg_of_ae ((volume.ae_ne (x i)).mono fun y k => v0 h (by simp [sub_eq_zero, k.symm]))
  simp only [← sum_mul, ← add_mul]; refine mul_le_mul_of_nonneg_right ?_ (p x)
  --> ⊢ coul (fun x => 1 / ‖x‖) 1 x ≤ coul (vl (mm a)) 1 x + (∑ i, ∑ i_1 < i, vs (mm a) (x i - x i_1) + ↑N ^ 2 / 2 * (π * a ^ 2))
  grw [coul_split one_pos m (vs_int h), add_le_add_iff_left, coul, b, ← d]; /-> ⊢ ∑ i, ∑ j < i, vs (mm a) (x i - x j) - ↑N * 0 + ↑N ^ 2 / 2 * (π * a ^ 2 / 1 ^ 3 * 1) ≤ … + ↑N ^ 2 / 2 * (π * a ^ 2) -/ simp
def kd (ψ : (Fin N → Space) → ℂ) (x : Fin N → Space) := ∑ i, ∑ c, ‖fderiv ℝ ψ x (Pi.single i (e3 c))‖ ^ 2
lemma kd_int {ψ : (Fin N → Space) → ℂ} (c : ContDiff ℝ (⊤ : ℕ∞) ψ) (s : HasCompactSupport ψ) : Integrable (kd ψ) := by
  have := c.continuous_fderiv (by simp)
  --> this : Continuous (fderiv ℝ ψ)
  exact Continuous.integrable_of_hasCompactSupport (by unfold kd; fun_prop) ((s.fderiv ℝ).mono fun _ => mt (by simp +contextual [kd]))
lemma chi_kin : ∃ C, ∀ δ, Dl δ → ∃ f : Space → ℝ, HI f (C / δ ^ 2) ∧ ∀ x c, fderiv ℝ (chi δ) x (e3 c) ^ 2 ≤ f x := by
  obtain ⟨C, c, l⟩ := chi_lip
  --> C : ℝ;  c : 0 ≤ C
  --> l : ∀ δ > 0, ∀ (x y : Space), |chi δ x| ≤ 1 ∧ |chi δ x - chi δ y| ≤ C / δ * ‖x - y‖
  have K : IsCompact (sp '' Set.Icc (-1) 2) := isCompact_Icc.image (by unfold sp; fun_prop)
  refine ⟨_, fun δ h => ⟨_, ⟨(integrableOn_const K.measure_ne_top).integrable_indicator K.measurableSet, (integral_indicator_const (C ^ 2 / δ ^ 2) K.measurableSet).trans (mul_div ..)⟩, fun x i => ?_⟩⟩
  --> δ : ℝ;  h : Dl δ;  x : Space;  i : Fin 3
  --> ⊢ (fderiv ℝ (chi δ) x) (e3 i) ^ 2 ≤ (sp '' Set.Icc (-1) 2).indicator (fun x => C ^ 2 / δ ^ 2) x
  rw [Set.indicator]; split_ifs with e
  --> e : x ∈ sp '' Set.Icc (-1) 2  ⊢ (fderiv ℝ (chi δ) x) (e3 i) ^ 2 ≤ C ^ 2 / δ ^ 2
  · grw [← sq_abs, ← norm_eq_abs, ContinuousLinearMap.le_opNorm, norm_fderiv_le_of_lip' ℝ (div_nonneg c h.p.le) (.of_forall fun y => (l δ h.p y x).2)]; /-> ⊢ (C / δ * ‖e3 i‖) ^ 2 ≤ C ^ 2 / δ ^ 2 -/ simp [e3, div_pow]
  --> e : x ∉ sp '' Set.Icc (-1) 2  ⊢ (fderiv ℝ (chi δ) x) (e3 i) ^ 2 ≤ 0
  rw [fderiv_of_notMem_tsupport _ fun k => e (K.isClosed.closure_subset_iff.2 ?_ k)]; /-> ⊢ 0 (e3 i) ^ 2 ≤ 0 -/ simp
  --> k : x ∈ tsupport (chi δ)  ⊢ Function.support (chi δ) ⊆ sp '' Set.Icc (-1) 2
  refine fun y z => ⟨y, ?_, rfl⟩
  --> y : Space;  z : y ∈ Function.support (chi δ)  ⊢ y.ofLp ∈ Set.Icc (-1) 2
  have a (i) := not_imp_comm.1 (h.k1z (y i)) ((prod_ne_zero_iff (s := univ) (f := fun i => k1 δ (y i))).1 z i (mem_univ _))
  --> a : ∀ (i : Fin 3), y.ofLp i ∈ Set.Icc (-δ) (1 + δ)
  constructor <;> intro i <;> simp <;> linarith [(a i).1, (a i).2, h.l]
lemma emb_kin : ∃ C, ∀ {δ N up} {F : (Fin N → TT) → ℂ}, Dl δ → TS up F → ∫ x, kd (emb δ F) x ≤ 1.000001 * kinT F + N * (C / δ ^ 2) := by
  obtain ⟨C, H⟩ := chi_kin
  --> C : ℝ
  --> H : ∀ (δ : ℝ), Dl δ → ∃ f, HI f (C / δ ^ 2) ∧ ∀ (x : Space) (c : Fin 3), (fderiv ℝ (chi δ) x) (e3 c) ^ 2 ≤ f x
  refine ⟨3000003 * C, fun {δ N up F} h s => ?_⟩
  --> δ : ℝ;  N up : ℕ;  F : (Fin N → TT) → ℂ;  h : Dl δ;  s : TS up F
  --> ⊢ ∫ (x : Fin N → Space), kd (emb δ F) x ≤ 1.000001 * kinT F + ↑N * (3000003 * C / δ ^ 2)
  obtain ⟨f, I, l⟩ := H δ h
  --> f : Space → ℝ;  I : HI f (C / δ ^ 2)
  --> l : ∀ (x : Space) (c : Fin 3), (fderiv ℝ (chi δ) x) (e3 c) ^ 2 ≤ f x
  have d := s.s.dc
  --> d : ∀ (i : Fin N) (c : Fin 3), Continuous (DT F i c)
  have H := HI.sum univ fun i => HI.sum univ fun c => ((h.unf1 (G := (‖DT F i c ·‖ ^ 2)) ⟨by fun_prop, fun Z t => by
    --> i : Fin N;  c : Fin 3;  Z : Fin N → TT;  t : TT  ⊢ ‖DT F i c fun i => Z i + t‖ ^ 2 = ‖DT F i c Z‖ ^ 2
    obtain ⟨r, a, b⟩ := s.t' t
    --> r : ℂ;  a : ‖r‖ = 1;  b : ∀ (Z : Fin N → TT), (F fun i => Z i + t) = r * F Z
    simp [DT, show ∀ u, mvT (fun i => Z i + t) i c u = fun j => mvT Z i c u j + t from fun _ => funext fun _ => add_right_comm .., b, a]⟩ (f := (chi δ · ^ 2)) h.s.int.re i).mul 1.000001).add ((h.unf1 s.ti I.1 i).mul 1000001)
  --> H : HI (fun x => ∑ i, ∑ i_1, (1.000001 * ((chi δ (x i) ^ 2 * ∏ l ∈ {i}ᶜ, chi δ (x l) ^ 2) * ‖DT F i i_1 (pN x)‖ ^ 2) + 1000001 * ((f (x i) * ∏ l ∈ {i}ᶜ, chi δ (x l) ^ 2) * ‖F (pN x)‖ ^ 2))) (∑ i, ∑ i_1, (1.000001 * ((∫ (x : Space), chi δ x ^ 2) * ∫ (Z : Fin N → TT), ‖DT F i i_1 Z‖ ^ 2) + 1000001 * ((∫ (x : Space), f x) * ∫ (Z : Fin N → TT), ‖F Z‖ ^ 2)))
  refine (integral_mono (kd_int (emb_cd s) (emb_cs h)) H.1 fun x => sum_le_sum fun i _ => sum_le_sum fun c _ => ?_).trans_eq (H.2.trans (by simp only [h.one, I.2, s.n, sum_add_distrib, kinT, mul_sum, Fin.sum_const, one_mul]; /-> ⊢ (∑ x, ∑ x_1, 1.000001 * ∫ (Z : Fin N → TT), ‖DT F x x_1 Z‖ ^ 2) + N • 3 • (1000001 * (C / δ ^ 2 * 1)) = (∑ x, ∑ i, 1.000001 * ∫ (Z : Fin N → TT), ‖DT F x i Z‖ ^ 2) + ↑N * (3000003 * C / δ ^ 2) -/ ring))
  --> x : Fin N → Space;  i : Fin N;  x✝¹ : i ∈ univ;  c : Fin 3;  x✝ : c ∈ univ
  --> ⊢ ‖(fderiv ℝ (emb δ F) x) (Pi.single i (e3 c))‖ ^ 2 ≤ 1.000001 * ((chi δ (x i) ^ 2 * ∏ l ∈ {i}ᶜ, chi δ (x l) ^ 2) * ‖DT F i c (pN x)‖ ^ 2) + 1000001 * ((f (x i) * ∏ l ∈ {i}ᶜ, chi δ (x l) ^ 2) * ‖F (pN x)‖ ^ 2)
  have e := (((((chi_cd δ).differentiable (by simp) (x i)).hasFDerivAt.hasLineDerivAt (e3 c)).mul_const (∏ l ∈ {i}ᶜ, chi δ (x l))).ofReal_comp.fun_mul (s.s.der i c (pN x) 0)).deriv
  --> e : deriv (fun i_1 => ↑(chi δ (x i + i_1 • e3 c) * ∏ l ∈ {i}ᶜ, chi δ (x l)) * F (mvT (pN x) i c i_1)) 0 = ↑((fderiv ℝ (chi δ) (x i)) (e3 c) * ∏ l ∈ {i}ᶜ, chi δ (x l)) * F (mvT (pN x) i c 0) + ↑(chi δ (x i + 0 • e3 c) * ∏ l ∈ {i}ᶜ, chi δ (x l)) * DT F i c (mvT (pN x) i c 0)
  rw [← ((emb_cd s).differentiable (by simp) x).lineDeriv_eq_fderiv, show lineDeriv ℝ (emb δ F) x (Pi.single i (e3 c)) = _ from .trans (congrArg (deriv · 0) (funext fun t => congrArg (Complex.ofReal · * _)
    ((Fintype.prod_eq_mul_prod_compl i _).trans (congrArg₂ _ (by simp) (prod_congr rfl (by simp +contextual)))))) e]
  --> ⊢ ‖↑((fderiv ℝ (chi δ) (x i)) (e3 c) * ∏ l ∈ {i}ᶜ, chi δ (x l)) * F (mvT (pN x) i c 0) + ↑(chi δ (x i + 0 • e3 c) * ∏ l ∈ {i}ᶜ, chi δ (x l)) * DT F i c (mvT (pN x) i c 0)‖ ^ 2 ≤ …
  grw [norm_add_le, show ∀ a b : ℝ, (a + b) ^ 2 ≤ 1.000001 * b ^ 2 + 1000001 * a ^ 2 from fun a b => by linarith [sq_nonneg (1000000 * a - b)]]
  --> ⊢ 1.000001 * ‖…‖ ^ 2 + 1000001 * ‖↑((fderiv ℝ (chi δ) (x i)) (e3 c) * ∏ l ∈ {i}ᶜ, chi δ (x l)) * F (mvT (pN x) i c 0)‖ ^ 2 ≤ …
  simp [mul_pow, ← prod_pow]; gcongr; /-> ⊢ (fderiv ℝ (chi δ) (x i)) (e3 c) ^ 2 ≤ f (x i) -/ apply l
lemma claim_real {L E : ℝ} (l : 0 < L) (H : ∀ ψ, IsState N up ψ → E ≤ energy (coul (1 / ‖·‖) L) ψ) {ψ : (Fin N → Space) → ℝ} (c : ContDiff ℝ (⊤ : ℕ∞) ψ) (s : HasCompactSupport ψ)
    (a : ∀ i j : Fin N, i ≠ j → (i.val < up ↔ j.val < up) → ∀ x, ψ (x ∘ Equiv.swap i j) = -ψ x) : E * ∫ x, ψ x ^ 2 ≤ kinetic ψ / L ^ 2 + (∫ x, coul (1 / ‖·‖) 1 x * ψ x ^ 2) / L := by
  by_cases! z : ∀ x, ψ x = 0
  --> z : ∀ (x : Fin N → Space), ψ x = 0
  · simp [funext z, kinetic]
  --> z : ∃ x, ψ x ≠ 0
  have p : 0 < ∫ x, ψ x ^ 2 := z.elim fun x h => Continuous.integral_pos_of_hasCompactSupport_nonneg_nonzero (x := x) (c.continuous.fun_pow 2) (s.mono fun _ => by simp) (fun _ => sq_nonneg _) (by simpa)
  obtain ⟨D, D0, e⟩ : ∃ D, 0 < D ∧ ∀ f : (Fin N → Space) → ℝ, ∫ x, f x = D * ∫ x, f (L • x) := ⟨_, pow_pos l (Module.finrank ℝ (Fin N → Space)), fun f => by simp [Measure.integral_comp_smul_of_nonneg volume f L (hR := l.le), l.ne']⟩
  obtain ⟨r, hr⟩ : ∃ r, r ^ 2 = (D * ∫ x, ψ x ^ 2)⁻¹ := ⟨_, sq_sqrt (by positivity)⟩
  have d (x v) : fderiv ℝ (fun x => r * ψ (L⁻¹ • x)) x v = r / L * fderiv ℝ ψ (L⁻¹ • x) v := by
    rw [fderiv_const_mul (by have := c.differentiable (by simp); fun_prop), fderiv_comp_smul]; simp; /-> ⊢ r * (L⁻¹ * (fderiv ℝ ψ (L⁻¹ • x)) v) = r / L * (fderiv ℝ ψ (L⁻¹ • x)) v -/ ring
  have k (x : Fin N → Space) : coul (1 / ‖·‖) L (L • x) = coul (1 / ‖·‖) 1 x / L := by
    simp only [coul, Pi.smul_apply, ← smul_sub, norm_smul_of_nonneg l.le, one_smul, mul_comm L, ← div_div, integral_div, ← sum_div]; /-> ⊢ (∑ i, ∑ i_1 < i, 1 / ‖x i - x i_1‖) / L - ↑N * ((∑ i, ∫ (a : Space) in cube, 1 / ‖x i - a‖) / L) + ↑N ^ 2 / 2 * ((∫ (a : Space) (a_1 : Space) in cube, 1 / ‖a - a_1‖) / L) = ((∑ x_1, ∑ x_2 < x_1, 1 / ‖x x_1 - x x_2‖ - ↑N * ∑ x_1, ∫ (y : Space) in cube, 1 / ‖x x_1 - y‖) + ↑N ^ 2 / 2 * ∫ (z : Space) (y : Space) in cube, 1 / ‖z - y‖) / L -/ ring
  grw [H (fun x => r * ψ (L⁻¹ • x)) ⟨by fun_prop, (s.comp_smul (inv_pos.2 l).ne').mul_left, fun i j n e x => (congrArg _ (a i j n e (L⁻¹ • x))).trans (mul_neg ..), by
    --> ⊢ ∫ (x : Fin N → Space), (fun x => r * ψ (L⁻¹ • x)) x ^ 2 = 1
    rw [e]; simp [l.ne', mul_pow, hr, integral_const_mul]; field_simp⟩, energy, kinetic, e, e fun x => coul _ L x * _]
  --> ⊢ (1 / 2 * (D * ∫ (x : Fin N → Space), ∑ i, ∑ k, (fderiv ℝ (fun x => r * ψ (L⁻¹ • x)) (L • x)) (Pi.single i (EuclideanSpace.single k 1)) ^ 2) + D * ∫ (x : Fin N → Space), coul (fun x => 1 / ‖x‖) L (L • x) * (r * ψ (L⁻¹ • L • x)) ^ 2) * ∫ (x : Fin N → Space), ψ x ^ 2 ≤ …
  simp only [d, k, inv_smul_smul₀ l.ne', mul_pow, div_pow, ← mul_sum, mul_left_comm _ (r ^ 2), integral_const_mul, kinetic, div_mul_eq_mul_div (coul ..), integral_div]
  --> ⊢ (1 / 2 * (D * (r ^ 2 / L ^ 2 * ∫ (a : Fin N → Space), ∑ i, ∑ i_1, (fderiv ℝ ψ a) (Pi.single i (EuclideanSpace.single i_1 1)) ^ 2)) + r ^ 2 * (D * ((∫ (a : Fin N → Space), coul (fun x => 1 / ‖x‖) 1 a * ψ a ^ 2) / L))) * ∫ (x : Fin N → Space), ψ x ^ 2 ≤ (1 / 2 * ∫ (x : Fin N → Space), ∑ i, ∑ k, (fderiv ℝ ψ x) … ^ 2) / L ^ 2 + …
  rw [hr]; generalize ∫ x, ψ x ^ 2 = A at p; generalize ∫ x, coul (1 / ‖·‖) 1 x * ψ x ^ 2 = B; field_simp; /-> A : ℝ;  p : 0 < A;  B : ℝ  ⊢ (∫ (a : Fin N → Space), ∑ x, ∑ x_1, (fderiv ℝ ψ a) (Pi.single x (EuclideanSpace.single x_1 1)) ^ 2) + 2 * L * B ≤ (∫ (a : Fin N → Space), ∑ x, ∑ x_1, (fderiv ℝ ψ a) (Pi.single x (EuclideanSpace.single x_1 1)) ^ 2) + 2 * L * B -/ rfl
lemma claim_cx {L E : ℝ} (l : 0 < L) (H : ∀ ψ, IsState N up ψ → E ≤ energy (coul (1 / ‖·‖) L) ψ) {ψ : (Fin N → Space) → ℂ} (c : ContDiff ℝ (⊤ : ℕ∞) ψ) (s : HasCompactSupport ψ)
    (a : ∀ i j : Fin N, i ≠ j → (i.val < up ↔ j.val < up) → ∀ x, ψ (x ∘ Equiv.swap i j) = -ψ x) : E * ∫ x, ‖ψ x‖ ^ 2 ≤ (∫ x, kd ψ x) / 2 / L ^ 2 + (∫ x, coul (1 / ‖·‖) 1 x * ‖ψ x‖ ^ 2) / L := by
  have C (P : ℂ →L[ℝ] ℝ) := P.contDiff.comp c
  --> C : ∀ (P : ℂ →L[ℝ] ℝ), ContDiff ℝ (↑⊤) (⇑P ∘ ψ)
  have S (P : ℂ →L[ℝ] ℝ) := s.comp_left P.map_zero
  --> S : ∀ (P : ℂ →L[ℝ] ℝ), HasCompactSupport (⇑P ∘ ψ)
  have k (P) := claim_real l H (C P) (S P) fun i j n e x => by simp [a i j n e]
  --> k : ∀ (P : ℂ →L[ℝ] ℝ), E * ∫ (x : Fin N → Space), (⇑P ∘ ψ) x ^ 2 ≤ kinetic (⇑P ∘ ψ) / L ^ 2 + (∫ (x : Fin N → Space), coul (fun x => 1 / ‖x‖) 1 x * (⇑P ∘ ψ) x ^ 2) / L
  have C2 (P) := (C P).continuous.fun_pow 2
  --> C2 : ∀ (P : ℂ →L[ℝ] ℝ), Continuous fun i => (⇑P ∘ ψ) i ^ 2
  have S2 (P : ℂ →L[ℝ] ℝ) : HasCompactSupport fun x => (P ∘ ψ) x ^ 2 := (S P).mono fun _ => by simp
  have e (f : (Fin N → Space) → ℝ) {g : (ℂ →L[ℝ] ℝ) → _ → ℝ} (i : ∀ P, Integrable (g P)) (h : ∀ x, f x = g Complex.reCLM x + g Complex.imCLM x) := (icg h).trans (integral_add (i _) (i _))
  --> e : ∀ (f : (Fin N → Space) → ℝ) {g : (ℂ →L[ℝ] ℝ) → (Fin N → Space) → ℝ}, (∀ (P : ℂ →L[ℝ] ℝ), Integrable (g P) volume) → (∀ (x : Fin N → Space), f x = g Complex.reCLM x + g Complex.imCLM x) → ∫ (x : Fin N → Space), f x ∂volume = ∫ (a : Fin N → Space), g Complex.reCLM a ∂volume + ∫ (a : Fin N → Space), g Complex.imCLM a ∂volume
  rw [e (‖ψ ·‖ ^ 2) (fun P => (C2 P).integrable_of_hasCompactSupport (S2 P)), e (fun x => coul _ 1 x * ‖ψ x‖ ^ 2) (fun P => coul_int one_pos (C2 P) (S2 P)),
    e (kd ψ) (fun P => integrable_finsetSum univ fun i _ => integrable_finsetSum univ fun c _ => der_int (C P) (S P) (Pi.single i (EuclideanSpace.single c 1)))]
  · unfold kinetic at k; /-> k : ∀ (P : ℂ →L[ℝ] ℝ), … ≤ (1 / 2 * ∫ (x : Fin N → Space), ∑ i, ∑ k, (fderiv ℝ (⇑P ∘ ψ) x) (Pi.single i (EuclideanSpace.single k 1)) ^ 2) / L ^ 2 + …  ⊢ (long) -/ linear_combination k Complex.reCLM + k Complex.imCLM
  --> ⊢ ∀ (x : Fin N → Space), kd ψ x = ∑ i, ∑ i_1, (fderiv ℝ (⇑Complex.reCLM ∘ ψ) x) (Pi.single i (EuclideanSpace.single i_1 1)) ^ 2 + ∑ i, ∑ i_1, (fderiv ℝ (⇑Complex.imCLM ∘ ψ) x) (Pi.single i (EuclideanSpace.single i_1 1)) ^ 2
  all_goals intro x; simp only [kd, e3, fderiv_comp x (ContinuousLinearMap.differentiableAt _) (c.differentiable (by simp) x), ContinuousLinearMap.fderiv, ← re_cm]; simp [sq, mul_add, sum_add_distrib]
theorem embed : ∃ C D, ∀ {δ N up L E} {F : (Fin N → TT) → ℂ}, Dl δ → TS up F → 0 < N → 0 < L → (∀ ψ, IsState N up ψ → E ≤ energy (coul (1 / ‖·‖) L) ψ) →
    ∀ᶠ a in 𝓝[>] 0, ∀ y : ZZ → ℝ, Nn (fun q => y q - prq F q) → ∃ S, HasSum (fun q => vq δ a (zv q) * y q) S ∧
    E ≤ (1.000001 * kinT F + N * (C / δ ^ 2)) / 2 / L ^ 2 + ((S + N ^ 2 * (D * (δ ^ 2 * √δ))) / 2 + 1) / L := by
  obtain ⟨C, c⟩ := emb_kin; obtain ⟨D, d⟩ := dipole
  --> C : ℝ
  --> c : ∀ {δ : ℝ} {N up : ℕ} {F : (Fin N → TT) → ℂ}, Dl δ → TS up F → ∫ (x : Fin N → Space), kd (emb δ F) x ≤ 1.000001 * kinT F + ↑N * (C / δ ^ 2)
  --> D : ℝ
  --> d : ∀ (δ : ℝ), Dl δ → ∀ (a : ℝ), ∫ (k : Space), mm a k * ‖cf2 δ k - bh k‖ ^ 2 ≤ D * (δ ^ 2 * √δ)
  refine ⟨C, D, fun {δ N up L E F} h s n l H => ?_⟩
  --> δ : ℝ;  N up : ℕ;  L E : ℝ;  F : (Fin N → TT) → ℂ;  h : Dl δ;  s : TS up F;  n : 0 < N;  l : 0 < L
  --> H : ∀ (ψ : (Fin N → Space) → ℝ), IsState N up ψ → E ≤ energy (coul (fun x => 1 / ‖x‖) L) ψ
  have k := claim_cx l H (emb_cd s) (emb_cs h) fun i j n e x => (congrArg₂ (Complex.ofReal · * ·) (Equiv.prod_comp (.swap i j) fun l => chi δ (x l)) (s.a i j n e (pN x))).trans (mul_neg ..)
  --> k : E * ∫ (x : Fin N → Space), ‖emb δ F x‖ ^ 2 ≤ (∫ (x : Fin N → Space), kd (emb δ F) x) / 2 / L ^ 2 + (∫ (x : Fin N → Space), coul (fun x => 1 / ‖x‖) 1 x * ‖emb δ F x‖ ^ 2) / L
  filter_upwards [self_mem_nhdsWithin, reg ((emb_cd (δ := δ) s).continuous.norm.fun_pow 2) ((emb_cs (F := F) h).mono fun _ => by simp) fun _ => sq_nonneg _] with a a0 r y hy
  --> a : ℝ;  a0 : a ∈ Set.Ioi 0
  --> r : ∫ (x : Fin N → Space), coul (fun x => 1 / ‖x‖) 1 x * ‖emb δ F x‖ ^ 2 ≤ (∫ (x : Fin N → Space), coul (vl (mm a)) 1 x * ‖emb δ F x‖ ^ 2) + 1
  --> y : ZZ → ℝ;  hy : Nn fun q => y q - prq F q
  obtain ⟨S, p, q⟩ := emb_vl h s n a0; obtain ⟨T, t, u⟩ := h.nn a0 hy
  --> S : ℝ;  p : HasSum (fun q => vq δ a (zv q) * prq F q) S
  --> q : HI (fun x => coul (vl (mm a)) 1 x * ‖emb δ F x‖ ^ 2) ((S + ↑N ^ 2 * ∫ (k : Space), mm a k * ‖cf2 δ k - bh k‖ ^ 2) / 2)
  --> T : ℝ;  t : 0 ≤ T;  u : HasSum (fun q => vq δ a (zv q) * (y q - prq F q)) T
  refine ⟨_, (p.add u).congr_fun fun _ => by ring, ?_⟩
  --> ⊢ E ≤ (1.000001 * kinT F + ↑N * (C / δ ^ 2)) / 2 / L ^ 2 + ((S + T + ↑N ^ 2 * (D * (δ ^ 2 * √δ))) / 2 + 1) / L
  grw [(emb_nm h s n).2, mul_one, c h s, r, q.2, d δ h] at k; /-> k : E ≤ (1.000001 * kinT F + ↑N * (C / δ ^ 2)) / 2 / L ^ 2 + ((S + ↑N ^ 2 * (D * (δ ^ 2 * √δ))) / 2 + 1) / L -/ grw [k, ← t, add_zero]

end J
end
end Emb
section UpA
open MeasureTheory Real Finset Filter Topology ComplexConjugate FourierTransform SchwartzMap RealInnerProductSpace noncomputable section namespace J
open Numerics
variable [Fact Facts] {M : ℕ} {κ : ℝ}
structure Sea (κ : ℝ) (h : Fin M ↪ ZZ) : Prop where
  k : 2 / ep ≤ κ
  m : MM κ = M
  b : Ball κ (univ.map h) 1
lemma MM_pos (k : 2 / ep ≤ κ) : 0 < MM κ := by have := k_pos k; unfold MM; /-> this : 0 < κ  ⊢ 0 < 4 * π / 3 * κ ^ 3 -/ positivity
lemma Ball.ov2 (k : 2 / ep ≤ κ) {s t a b y z q} (p : Ball κ s a) (r : Ball κ t b) (y0 : 0 < y + z) (l : y ≤ ‖pos κ q‖) (u : ‖pos κ q‖ ≤ z) (a0 : 0.5 ≤ a) (b0 : 0.5 ≤ b) :
    ovc s t q / MM κ ∈ Set.Icc (lL a b y z) (lH a b y z) :=
  p.ov k r (d := (z - y) / 2) (half_pos y0) (by linarith) (by linarith) (le_trans (by norm_num [ep]) a0) (by linarith)
def gS (s : ℕ) (x : Space) : ℝ := ∑ i ∈ range (gn s), gco s i * ga (gx s i) x
lemma gx0 (s i) : 0 ≤ gx s i := abs_nonneg _
lemma gv_cell (s) {y x z} (a : y ≤ x) (b : x ≤ z) : |gv s x - gv s y| ≤ gr s y (z - y) := by
  have d := sub_nonneg.2 a
  --> d : 0 ≤ x - y
  rw [show gv s x - gv s y = ∑ i ∈ range (gn s), gco s i * rexp (-gx s i * y) * (rexp (-(gx s i * (x - y))) - 1 + gx s i * (x - y)) - (∑ i ∈ range (gn s), gco s i * rexp (-gx s i * y) * gx s i) * (x - y) by
    simp only [gv, sum_mul, ← sum_sub_distrib]; refine sum_congr rfl fun i _ => ?_; rw [show -gx s i * x = -gx s i * y + -(gx s i * (x - y)) by ring, exp_add]; /-> i : ℕ;  x✝ : i ∈ range (gn s)  ⊢ gco s i * (rexp (-gx s i * y) * rexp (-(gx s i * (x - y)))) - gco s i * rexp (-gx s i * y) = … - … * (x - y) -/ ring]
  --> ⊢ |∑ i ∈ range (gn s), gco s i * rexp (-gx s i * y) * (rexp (-(gx s i * (x - y))) - 1 + gx s i * (x - y)) - (∑ i ∈ range (gn s), gco s i * rexp (-gx s i * y) * gx s i) * (x - y)| ≤ gr s y (z - y)
  grw [abs_sub, add_comm, abs_mul, abs_of_nonneg d]; refine add_le_add (by gcongr) ((abs_sum_le_sum_abs ..).trans (sum_le_sum fun i _ => ?_))
  --> i : ℕ;  x✝ : i ∈ range (gn s)  ⊢ |…| ≤ |gco s i * rexp (-gx s i * y)| * (gx s i * (z - y)) ^ 2
  have g := gx0 s i
  --> g : 0 ≤ gx s i
  have e (t) (h : 0 ≤ t) : |rexp (-t) - 1 + t| ≤ t ^ 2 := by
    grw [abs_of_nonneg (by linarith [add_one_le_exp (-t)]), exp_neg, ← add_one_le_exp t]; field_simp; /-> ⊢ 1 - (t + 1) + t * (t + 1) ≤ t ^ 2 * (t + 1) -/ nlinarith [pow_nonneg h 3]
  grw [abs_mul, e _ (by positivity), b]
lemma gv_tail (s) {y x} (a : y ≤ x) : |gv s x - gv0 s| ≤ gr0 s y := by
  grw [gv, gv0, ← sum_sub_distrib, abs_sum_le_sum_abs]; refine sum_le_sum fun i _ => ?_
  --> i : ℕ;  x✝ : i ∈ range (gn s)
  --> ⊢ |gco s i * rexp (-gx s i * x) - if gx s i = 0 then gco s i else 0| ≤ if gx s i = 0 then 0 else |gco s i| * rexp (-gx s i * y)
  have g := gx0 s i
  --> g : 0 ≤ gx s i
  split_ifs with h <;> simp [h]; /-> h : ¬gx s i = 0  ⊢ |gco s i| * rexp (-(gx s i * x)) ≤ |gco s i| * rexp (-(gx s i * y)) -/ gcongr
def Tt (a b c : Space) : ℝ := ∑ i ∈ range tn, tco i * (ga (tx i 1) a * (ga (tx i 2) b * ga (tx i 3) c) * ga (tx i 4) (a + b) * ga (tx i 5) (a + c) * ga (tx i 6) (b + c) * ga (tx i 7) (a + b + c))
lemma sum_dm (n m : ℕ) (f : ℕ → ℕ → ℝ) : ∑ i ∈ range (n * m), f (i / m) (i % m) = ∑ i ∈ range n, ∑ j ∈ range m, f i j := …  -- left out, as it's much like another proof
lemma Tt_eq (a b c) : Tt a b c = gS 1 0 - gS 1 a - gS 1 b - gS 1 c + gS 1 (a + b) + gS 1 (a + c) + gS 1 (b + c) - gS 1 (a + b + c) := by
  refine (sum_dm 8 (gn 1) fun A i => let t := fun k => ga (if A = k then gx 1 i else 0); (if A = 0 ∨ 3 < A ∧ A < 7 then 1 else -1) * gco 1 i * (t 1 a * (t 2 b * t 3 c) * t 4 (a + b) * t 5 (a + c) * t 6 (b + c) * t 7 (a + b + c))).trans ?_
  --> ⊢ (∑ i ∈ range 8, ∑ j ∈ range (gn 1), let t := fun k => ga (if i = k then gx 1 j else 0); (if i = 0 ∨ 3 < i ∧ i < 7 then 1 else -1) * gco 1 j * (t 1 a * (t 2 b * t 3 c) * t 4 (a + b) * t 5 (a + c) * t 6 (b + c) * t 7 (a + b + c))) = …
  simp [sum_range_succ, gS, ga, sub_eq_add_neg]
def jG (x : Space) : ℝ := ∑ i ∈ range (gn 0), jc i * ga (je i) x
def wG (x : Space) : ℝ := ∑ i ∈ range wn, wco i * ga (wx i) x
def vG (x : Space) : ℝ := ∑ i ∈ range (un 1), (vt (i + 1) - vt i) * ga (vt (i + 1)) x
lemma wG_eq (x) : wG x = jG x * (jG x * gS 2 x) := by rw [jG, gS, sum_mul_sum _ (range (gn 2)), ← sum_dm, sum_mul_sum, ← sum_dm]; simp only [wG, wn, wco, wx, ← ga_mul]; bring
lemma jv0 (x) : 0 ≤ jv x := by unfold jv jc; /-> ⊢ 0 ≤ ∑ i ∈ range (gn 0), |gco 0 i| * rexp (-je i * x ^ 2) -/ positivity
lemma jG0 (x) : 0 ≤ jG x := jv0 _
lemma jv_le {x y} (a : 0 ≤ x) (b : x ≤ y) : jv y ≤ jv x := by simp only [jv, jc, je, neg_mul]; /-> ⊢ ∑ i ∈ range (gn 0), |gco 0 i| * rexp (-(rexp (gxd 0 i) * y ^ 2)) ≤ ∑ i ∈ range (gn 0), |gco 0 i| * rexp (-(rexp (gxd 0 i) * x ^ 2)) -/ gcongr
def uu (κ : ℝ) (k : ZZ) : ℂ := ∑ a ∈ range (un 2), (⟨wr (a + 1), wi (a + 1)⟩ : ℂ) * (if k ∈ Bl κ (rr (a + 1)) then 1 else 0) + 1
lemma rr_sub (k : 0 < κ) {a} (h : a ∈ range (un 2)) : Bl κ (rr (a + 1)) ⊆ Bl κ 1.5 := fun q => by
  --> ⊢ q ∈ Bl κ (rr (a + 1)) → q ∈ Bl κ 1.5
  simp only [mem_Bl k, mem_range] at *; refine le_trans' ?_
  --> h : a < un 2  ⊢ rr (a + 1) ≤ 1.5
  obtain ⟨-, -, -, -, -, p, q, -⟩ := fc_par
  --> p : rr 1 ≤ 1.5;  q : ∀ a < un 2, rr (a + 1) ≤ rr a
  induction a with | zero => exact p | succ a i => exact (q _ h).trans (i (by omega))
lemma uu_norm (h : 0 < κ) (k) : ‖uu κ k‖ = 1 := by
  suffices ∀ m ≤ un 2, ∃ j : ℕ, ∑ a ∈ range m, (⟨wr (a + 1), wi (a + 1)⟩ : ℂ) * (if k ∈ Bl κ (rr (a + 1)) then 1 else 0) + 1 = ei (j * par 4) ∧ (‖pos κ k‖ ≤ rr m → j = m) by
    --> this : ∀ m ≤ un 2, ∃ j, (∑ a ∈ range m, { re := wr (a + 1), im := wi (a + 1) } * if k ∈ Bl κ (rr (a + 1)) then 1 else 0) + 1 = ei (↑j * par 4) ∧ (‖pos κ k‖ ≤ rr m → j = m)
    obtain ⟨j, e, -⟩ := this _ le_rfl; /-> j : ℕ;  e : (∑ a ∈ range (un 2), { re := wr (a + 1), im := wi (a + 1) } * if k ∈ Bl κ (rr (a + 1)) then 1 else 0) + 1 = ei (↑j * par 4) -/ rw [uu, e, ei_norm]
  intro m l; induction m with
  --> l : 0 ≤ un 2  ⊢ ∃ j, (∑ a ∈ range 0, …) + 1 = ei (↑j * par 4) ∧ (‖pos κ k‖ ≤ rr 0 → j = 0)
  | zero => exact ⟨0, by simp [ei]⟩
  | succ m i =>
    --> m : ℕ
    --> i : m ≤ un 2 → ∃ j, (∑ a ∈ range m, { re := wr (a + 1), im := wi (a + 1) } * if k ∈ Bl κ (rr (a + 1)) then 1 else 0) + 1 = ei (↑j * par 4) ∧ (‖pos κ k‖ ≤ rr m → j = m)
    --> l : m + 1 ≤ un 2
    --> ⊢ ∃ j, (∑ a ∈ range (m + 1), …) + 1 = ei (↑j * par 4) ∧ (‖pos κ k‖ ≤ rr (m + 1) → j = m + 1)
    obtain ⟨j, e, p⟩ := i (by omega)
    --> j : ℕ
    --> e : (∑ a ∈ range m, { re := wr (a + 1), im := wi (a + 1) } * if k ∈ Bl κ (rr (a + 1)) then 1 else 0) + 1 = ei (↑j * par 4)
    --> p : ‖pos κ k‖ ≤ rr m → j = m
    rw [sum_range_succ, add_right_comm, e]; simp only [mem_Bl h]; split_ifs with z
    --> z : ‖pos κ k‖ ≤ rr (m + 1)
    --> ⊢ ∃ j_1, ei (↑j * par 4) + { re := wr (m + 1), im := wi (m + 1) } * 1 = ei (↑j_1 * par 4) ∧ (‖pos κ k‖ ≤ rr (m + 1) → j_1 = m + 1)
    · exact ⟨m + 1, by simp [p (z.trans (fc_par.2.2.2.2.2.2.1 m l)), Complex.ext_iff, ei, Complex.exp_re, Complex.exp_im, wr, wi]⟩
    --> z : ¬‖pos κ k‖ ≤ rr (m + 1)
    --> ⊢ ∃ j_1, ei (↑j * par 4) + { re := wr (m + 1), im := wi (m + 1) } * 0 = ei (↑j_1 * par 4) ∧ (‖pos κ k‖ ≤ rr (m + 1) → j_1 = m + 1)
    exact ⟨j, by simp [z]⟩
structure Good (κ : ℝ) (d : WD) : Prop where
  u : d.u = uu κ
  K : d.K = Bl κ 1.5
  Q : Bl κ 200000 ⊆ d.Q
  J0 : ∀ q, 0 ≤ d.J q
  J1 : ∀ q, d.J q ≤ jG (pos κ q) / MM κ
  J2 : ∀ q ∈ Bl κ 200000, 0.999999 * (jG (pos κ q) / MM κ) ≤ d.J q
lemma folner (q : ZZ) : Tendsto (fun n => ovc (Bx n) (Bx n) q / #(Bx n)) atTop (𝓝 1) := by
  have e (n : ℕ) : {k ∈ Bx n | q + k ∈ Bx n} = Fintype.piFinset fun i => Icc (-n + max 0 (-q i)) (n - max 0 (q i)) := by
    ext; simp only [Bx, mem_filter, Fintype.mem_piFinset, ← forall_and, mem_Icc]; /-> ⊢ (∀ (x : Fin 3), (-↑n ≤ a✝ x ∧ a✝ x ≤ ↑n) ∧ -↑n ≤ (q + a✝) x ∧ (q + a✝) x ≤ ↑n) ↔ ∀ (a : Fin 3), -↑n + max 0 (-q a) ≤ a✝ a ∧ a✝ a ≤ ↑n - max 0 (q a) -/ exact forall_congr' fun _ => by dsimp; /-> x✝ : Fin 3  ⊢ (-↑n ≤ a✝ x✝ ∧ a✝ x✝ ≤ ↑n) ∧ -↑n ≤ q x✝ + a✝ x✝ ∧ q x✝ + a✝ x✝ ≤ ↑n ↔ -↑n + max 0 (-q x✝) ≤ a✝ x✝ ∧ a✝ x✝ ≤ ↑n - max 0 (q x✝) -/ omega
  simp only [ovc, e]; simp only [Bx, Fintype.card_piFinset, Nat.cast_prod, ← prod_div_distrib]
  --> ⊢ Tendsto (fun n => ∏ x, ↑(#(Icc (-↑n + max 0 (-q x)) (↑n - max 0 (q x)))) / ↑(#(Icc (-↑n) ↑n))) atTop (𝓝 1)
  refine (tendsto_finsetProd univ fun i _ => ((((tendsto_natCast_atTop_atTop.const_mul_atTop two_pos).atTop_add (tendsto_const_nhds (x := 1))).const_div_atTop ((q i).natAbs : ℝ)).const_sub 1).congr' ?_).trans (by simp)
  --> i : Fin 3;  x✝ : i ∈ univ
  --> ⊢ (fun x => 1 - ↑(q i).natAbs / (2 * ↑x + 1)) =ᶠ[atTop] fun n => ↑(#(Icc (-↑n + max 0 (-q i)) (↑n - max 0 (q i)))) / ↑(#(Icc (-↑n) ↑n))
  filter_upwards [eventually_ge_atTop (q i).natAbs] with n h
  --> n : ℕ;  h : (q i).natAbs ≤ n
  --> ⊢ 1 - ↑(q i).natAbs / (2 * ↑n + 1) = ↑(#(Icc (-↑n + max 0 (-q i)) (↑n - max 0 (q i)))) / ↑(#(Icc (-↑n) ↑n))
  rw [one_sub_div (by positivity)]; /-> ⊢ (2 * ↑n + 1 - ↑(q i).natAbs) / (2 * ↑n + 1) = … -/ congr 1 <;> (try rw [sub_eq_iff_eq_add]) <;> norm_cast <;> rw [Int.card_Icc] <;> omega
open Pointwise in
lemma ex_wd (k : 2 / ep ≤ κ) (S : Finset ZZ) : ∃ d, Good κ d ∧ S ⊆ d.Q := by
  obtain ⟨n, h⟩ := ((S ∪ Bl κ 200000).eventually_all.2 fun q _ => (folner q).eventually_const_le (u := 0.999999) (by norm_num)).exists
  --> n : ℕ;  h : ∀ i ∈ S ∪ Bl κ 200000, 0.999999 ≤ ovc (Bx n) (Bx n) i / ↑(#(Bx n))
  generalize Bx n = B at h
  --> B : Finset ZZ;  h : ∀ i ∈ S ∪ Bl κ 200000, 0.999999 ≤ ovc B B i / ↑(#B)
  have m := MM_pos k
  --> m : 0 < MM κ
  have j (q) := div_nonneg (jG0 (pos κ q)) m.le
  --> j : ∀ (q : ZZ), 0 ≤ jG (pos κ q) / MM κ
  have z (q) (h : q ∉ B - B) : ovc B B q = 0 := by simpa [ovc] using fun x a b => h (mem_sub.2 ⟨_, b, x, a, add_sub_cancel_right ..⟩)
  have s : S ∪ Bl κ 200000 ⊆ B - B := fun q a => by_contra fun b => by have := h q a; /-> q : ZZ;  a : q ∈ S ∪ Bl κ 200000;  b : q ∉ B - B;  this : 0.999999 ≤ ovc B B q / ↑(#B)  ⊢ False -/ norm_num [z q b] at this
  refine ⟨⟨B - B, fun q => by rw [← mem_neg', neg_sub], fun q => ovc B B q / #B * (jG (pos κ q) / MM κ), by simp +contextual [z], fun q => ?_, fun x => ?_, uu κ, Bl κ 1.5, uu_norm (k_pos k),
    fun q h => by rw [uu, sum_eq_zero fun a l => by rw [if_neg fun e => h (rr_sub (k_pos k) l e), mul_zero], zero_add]⟩,
    ⟨rfl, rfl, subset_union_right.trans s, fun q => mul_nonneg (by unfold ovc; positivity) (j q), fun q => mul_le_of_le_one_left (j q) (div_le_one_of_le₀ (Nat.cast_le.2 (card_filter_le ..)) (by simp)),
    fun q a => mul_le_mul_of_nonneg_right (h q (mem_union_right _ a)) (j q)⟩, subset_union_left.trans s⟩
  --> q : ZZ  ⊢ ovc B B (-q) / ↑(#B) * (jG (pos κ (-q)) / MM κ) = ovc B B q / ↑(#B) * (jG (pos κ q) / MM κ)
  · rw [show ovc B B q = ovc B B (-q) by unfold ovc; exact Nat.cast_inj.2 (card_equiv (.addLeft q) (by simp [and_comm]))]; /-> ⊢ ovc B B (-q) / ↑(#B) * (jG (pos κ (-q)) / MM κ) = ovc B B (-q) / ↑(#B) * (jG (pos κ q) / MM κ) -/ simp [pos_neg, jG, ga]
  --> x : TT  ⊢ 0 ≤ (∑ q ∈ B - B, ↑(ovc B B q / ↑(#B) * (jG (pos κ q) / MM κ)) * et q x).re
  have e (f : ZZ → ℝ) : ∑ q ∈ B - B, ovc B B q * f q = ∑ a ∈ B, ∑ b ∈ B, f (b - a) := by
    simp only [ovc, natCast_card_filter, sum_mul]; rw [sum_comm]
    --> ⊢ ∑ y ∈ B, ∑ x ∈ B - B, (if x + y ∈ B then 1 else 0) * f x = ∑ a ∈ B, ∑ b ∈ B, f (b - a)
    exact sum_congr rfl fun a h => (sum_of_injOn (· - a) sub_left_injective.injOn (fun b e => sub_mem_sub e h) (by simp +contextual [sub_eq_iff_eq_add]) (by simp +contextual)).symm
  have p {a} (h : 0 < a) : 0 ≤ ∑ q ∈ B - B, ovc B B q * (ga a (pos κ q) * et q x).re := by
    have b : 0 < π ^ 2 / a := by positivity
    have g (y) := ft_ga b y; rw [div_div_cancel₀ (by positivity)] at g
    --> g : ∀ (y : Space), ft (fun k => ↑(ga (π ^ 2 / a) k)) y = ↑(gz (π ^ 2 / a) * ga a y)
    have H (q) : HI (fun y => (ee (-⟪y, pos κ q⟫) * ga (π ^ 2 / a) y * et q x).re) (gz (π ^ 2 / a) * (ga a (pos κ q) * et q x).re) :=
      have i := (int_ee (sch_ga b).int (t := fun y => -⟪y, pos κ q⟫)).mul_const (et q x)
      ⟨i.re, by rw [← int_re i, integral_mul_const, ← ft, g]; /-> q : ZZ;  i : Integrable (fun x_1 => ee (-⟪x_1, pos κ q⟫) * ↑(ga (π ^ 2 / a) x_1) * et q x) volume  ⊢ (↑(gz (π ^ 2 / a) * ga a (pos κ q)) * et q x).re = gz (π ^ 2 / a) * (↑(ga a (pos κ q)) * et q x).re -/ simp [mul_assoc]⟩
    refine nonneg_of_mul_nonneg_right ?_ (gz_pos b)
    --> ⊢ 0 ≤ gz (π ^ 2 / a) * ∑ q ∈ B - B, ovc B B q * (↑(ga a (pos κ q)) * et q x).re
    rw [e]; simp only [mul_sum]; rw [← (HI.sum B fun a => .sum B fun b => H (b - a)).2]
    --> ⊢ 0 ≤ ∫ (x_1 : Space), (fun x_2 => ∑ i ∈ B, ∑ i_1 ∈ B, (ee (-⟪x_2, pos κ (i_1 - i)⟫) * ↑(ga (π ^ 2 / a) x_2) * et (i_1 - i) x).re) x_1
    refine integral_nonneg fun y => (mul_nonneg (sq_nonneg ‖∑ q ∈ B, ee (-⟪y, pos κ q⟫) * et q x‖) (ga_pos (π ^ 2 / a) y).le).trans_eq ?_
    --> y : Space
    --> ⊢ ‖∑ q ∈ B, ee (-⟪y, pos κ q⟫) * et q x‖ ^ 2 * ga (π ^ 2 / a) y = ∑ i ∈ B, ∑ i_1 ∈ B, (ee (-⟪y, pos κ (i_1 - i)⟫) * ↑(ga (π ^ 2 / a) y) * et (i_1 - i) x).re
    rw [← re_cm, ← Complex.re_mul_ofReal, map_sum, sum_mul_sum]
    --> ⊢ ((∑ i ∈ B, ∑ j ∈ B, (starRingEnd ℂ) (ee (-⟪y, pos κ i⟫) * et i x) * (ee (-⟪y, pos κ j⟫) * et j x)) * ↑(ga (π ^ 2 / a) y)).re = …
    simp only [sum_mul, Complex.re_sum, sub_eq_add_neg, pos_add, pos_neg, et_add, et_neg, inner_add_right, inner_neg_right, neg_add, ee_add, map_mul, conj_ee]; /-> ⊢ ∑ x_1 ∈ B, ∑ i ∈ B, (ee (- -⟪y, pos κ x_1⟫) * (starRingEnd ℂ) (et x_1 x) * (ee (-⟪y, pos κ i⟫) * et i x) * ↑(ga (π ^ 2 / a) y)).re = ∑ x_1 ∈ B, ∑ x_2 ∈ B, (ee (-⟪y, pos κ x_2⟫) * ee (- -⟪y, pos κ x_1⟫) * ↑(ga (π ^ 2 / a) y) * (et x_2 x * (starRingEnd ℂ) (et x_1 x))).re -/ bring
  refine (sum_nonneg (s := range (gn 0)) fun i _ => mul_nonneg (a := jc i / MM κ / #B) (by unfold jc; positivity) (p (a := je i) (exp_pos _))).trans_eq ?_
  --> ⊢ ∑ i ∈ range (gn 0), jc i / MM κ / ↑(#B) * ∑ q ∈ B - B, ovc B B q * (↑(ga (je i) (pos κ q)) * et q x).re = …
  simp only [Complex.re_sum, Complex.re_ofReal_mul]; simp only [jG, sum_div, mul_sum, sum_mul]; rw [sum_comm]; /-> ⊢ ∑ y ∈ B - B, ∑ x_1 ∈ range (gn 0), jc x_1 / MM κ / ↑(#B) * (ovc B B y * (ga (je x_1) (pos κ y) * (et y x).re)) = ∑ x_1 ∈ B - B, ∑ i ∈ range (gn 0), ovc B B x_1 / ↑(#B) * (jc i * ga (je i) (pos κ x_1) / MM κ) * (et x_1 x).re -/ bring
namespace Sea
variable {h : Fin M ↪ ZZ} (s : Sea κ h) {d : WD} (g : Good κ d) {y z : ℝ} {q : ZZ}
include s
lemma m0 : (0 : ℝ) < M := s.m ▸ MM_pos s.k
lemma ov (y0 : 0 < y + z) (l : y ≤ ‖pos κ q‖) (u : ‖pos κ q‖ ≤ z) : Ov h q / M ∈ Set.Icc (lL 1 1 y z) (lH 1 1 y z) := s.m ▸ s.b.ov2 s.k s.b y0 l u (by norm_num) (by norm_num)
lemma fit (q) : |Ov h q / M - gS 1 (pos κ q)| ≤ par 0 ∧ 1 - Ov h q / M ≤ gS 2 (pos κ q) := by
  have k {l u a b c d o x y} (f : 0 ≤ Numerics.fit l u a b c d) (p : o ∈ Set.Icc l u) (q : |x - a| ≤ b) (r : |y - c| ≤ d) : |o - x| ≤ par 0 ∧ 1 - o ≤ y := by
    simp only [Numerics.fit, le_min_iff, abs_le] at *; /-> f : (0 ≤ par 0 - (u - a + b) ∧ 0 ≤ par 0 - (a + b - l)) ∧ 0 ≤ c - d - (1 - l);  q : -b ≤ x - a ∧ x - a ≤ b;  r : -d ≤ y - c ∧ y - c ≤ d  ⊢ (-par 0 ≤ o - x ∧ o - x ≤ par 0) ∧ 1 - o ≤ y -/ refine ⟨⟨?_, ?_⟩, ?_⟩ <;> linarith [p.1, p.2]
  obtain ⟨a, b, c⟩ := fc_fit
  --> a : ∀ c < un 0, 0 ≤ fitc (u1 c) (u1 (c + 1)) ∧ 0 < u1 (c + 1);  b : 3 ≤ u1 (un 0)
  --> c : 0 ≤ Numerics.fit 0 0 (gv0 1) (gr0 1 (u1 (un 0) ^ 2)) (gv0 2) (gr0 2 (u1 (un 0) ^ 2))
  have p (c) : 0 ≤ u1 c := by unfold u1; /-> ⊢ 0 ≤ 12 * (↑c / ↑(un 0)) ^ 2 -/ positivity
  obtain e | ⟨i, n, l, u⟩ := cell u1 (le_trans (by simp [u1]) (norm_nonneg (pos κ q))) (un 0)
  --> e : u1 (un 0) ≤ ‖pos κ q‖
  · have f := pow_le_pow_left₀ (p _) e 2
    --> f : u1 (un 0) ^ 2 ≤ ‖pos κ q‖ ^ 2
    refine k c ?_ (gv_tail _ f) (gv_tail _ f)
    --> ⊢ Ov h q / ↑M ∈ Set.Icc 0 0
    rw [Ov, ovc, filter_false_of_mem fun k a c => by have a := (s.b _).2 a; have c := (s.b _).2 c; rw [pos_add, ep] at c; rw [ep] at a; linarith [norm_le_add_norm_add (pos κ q) (pos κ k)]]; /-> ⊢ ↑(#∅) / ↑M ∈ Set.Icc 0 0 -/ simp
  --> i : ℕ;  n : i < un 0;  l : u1 i ≤ ‖pos κ q‖;  u : ‖pos κ q‖ < u1 (i + 1)
  have f (s) := gv_cell s (pow_le_pow_left₀ (p _) l 2) (pow_le_pow_left₀ (norm_nonneg _) u.le 2)
  --> f : ∀ (s : ℕ), |gv s (‖pos κ q‖ ^ 2) - gv s (u1 i ^ 2)| ≤ gr s (u1 i ^ 2) (u1 (i + 1) ^ 2 - u1 i ^ 2)
  exact k (a i n).1 (s.ov (by linarith [p i]) l u.le) (f 1) (f 2)
lemma w1 (q) : jG (pos κ q) ^ 2 * (Sq h q / M) ≤ wG (pos κ q) := by grw [Sq_eq, ← one_sub_div s.m0.ne', (s.fit q).2, wG_eq]; /-> ⊢ jG (pos κ q) ^ 2 * gS 2 (pos κ q) ≤ jG (pos κ q) * (jG (pos κ q) * gS 2 (pos κ q)) -/ linarith
lemma w0 (q) : 0 ≤ wG (pos κ q) := le_trans (by unfold Sq; positivity) (s.w1 q)
lemma t3 (a b c) : |T3 (Ov h) a b c / M - Tt (pos κ a) (pos κ b) (pos κ c)| ≤ 8 * par 0 := by
  have f (q) := abs_le.1 (s.fit q).1
  --> f : ∀ (q : ZZ), -par 0 ≤ Ov h q / ↑M - gS 1 (pos κ q) ∧ Ov h q / ↑M - gS 1 (pos κ q) ≤ par 0
  simp only [Tt_eq, ← pos_add, ← pos_zero κ, T3, T2, add_div, sub_div, abs_le]
  constructor <;> linarith [f 0, f a, f b, f c, f (a + b), f (a + c), f (b + c), f (a + b + c)]
include g
lemma gq (y0 : 0 < y + z) (l : y ≤ ‖pos κ q‖) (u : ‖pos κ q‖ ≤ z) (t : ‖pos κ q‖ ≤ 200000) : ‖d.Gq h q / M - ∑ b ∈ range (un 2 + 1), ∑ a ∈ range (un 2 + 1),
    conj (⟨wr b, wi b⟩ : ℂ) * ⟨wr a, wi a⟩ * ((lH (min 1 (rr a)) (rr b) y z + lL (min 1 (rr a)) (rr b) y z) / 2 : ℝ)‖ ≤
    ∑ b ∈ range (un 2 + 1), ∑ a ∈ range (un 2 + 1), wa b * wa a * ((lH (min 1 (rr a)) (rr b) y z - lL (min 1 (rr a)) (rr b) y z) / 2) := by
  obtain ⟨-, -, -, -, r0, -, -, r, -⟩ := fc_par
  --> r0 : rr 0 = 1000000;  r : ∀ a < un 2 + 1, 0.5 ≤ rr a
  have e (k) (h : ‖pos κ k‖ ≤ 1000000) : d.u k = ∑ a ∈ range (un 2 + 1), (⟨wr a, wi a⟩ : ℂ) * if k ∈ Bl κ (rr a) then 1 else 0 := by
    rw [g.u, sum_range_succ', uu, add_right_inj]; simp [mem_Bl (k_pos s.k), r0, h, wr, wi]; /-> ⊢ 1 = { re := 1, im := 0 } -/ rfl
  have : d.Gq h q = ∑ b ∈ range (un 2 + 1), ∑ a ∈ range (un 2 + 1), conj (⟨wr b, wi b⟩ : ℂ) * ⟨wr a, wi a⟩ * ovc (univ.map h ∩ Bl κ (rr a)) (Bl κ (rr b)) q := by
    simp only [ovc, Complex.ofReal_natCast, ← filter_mem_eq_inter, filter_filter]; simp only [natCast_card_filter, mul_sum, sum_comm (t := univ.map h)]
    --> ⊢ WD.Gq h d q = ∑ y ∈ Finset.map h univ, ∑ x ∈ range (un 2 + 1), ∑ x_1 ∈ range (un 2 + 1), (starRingEnd ℂ) { re := wr x, im := wi x } * { re := wr x_1, im := wi x_1 } * if y ∈ Bl κ (rr x_1) ∧ q + y ∈ Bl κ (rr x) then 1 else 0
    refine sum_congr rfl fun k m => ?_
    --> k : ZZ;  m : k ∈ Finset.map h univ
    --> ⊢ (starRingEnd ℂ) (d.u (q + k)) * d.u k = ∑ x ∈ range (un 2 + 1), ∑ x_1 ∈ range (un 2 + 1), … * if k ∈ Bl κ (rr x_1) ∧ q + k ∈ Bl κ (rr x) then 1 else 0
    have m := (s.b k).2 m; rw [ep] at m
    --> m : ‖pos κ k‖ ≤ 1 + 1e-9
    rw [e k (by linarith), e _ (by grw [pos_add, norm_add_le]; linarith), map_sum, sum_mul_sum]; refine sum_congr rfl fun b _ => sum_congr rfl fun a _ => ?_
    --> b : ℕ;  x✝¹ : b ∈ range (un 2 + 1);  a : ℕ;  x✝ : a ∈ range (un 2 + 1)
    --> ⊢ (starRingEnd ℂ) ({ re := wr b, im := wi b } * if q + k ∈ Bl κ (rr b) then 1 else 0) * ({ re := wr a, im := wi a } * if k ∈ Bl κ (rr a) then 1 else 0) = (starRingEnd ℂ) { re := wr b, im := wi b } * { re := wr a, im := wi a } * if k ∈ Bl κ (rr a) ∧ q + k ∈ Bl κ (rr b) then 1 else 0
    rw [ite_and]; /-> ⊢ … = … * if k ∈ Bl κ (rr a) then if q + k ∈ Bl κ (rr b) then 1 else 0 else 0 -/ split_ifs <;> simp
  simp only [this, sum_div, ← sum_sub_distrib]; refine norm_sum_le_of_le _ fun b p => norm_sum_le_of_le _ fun a q => ?_
  --> l : y ≤ ‖pos κ q✝‖;  u : ‖pos κ q✝‖ ≤ z;  t : ‖pos κ q✝‖ ≤ 200000
  --> this : WD.Gq h d q✝ = ∑ b ∈ range (un 2 + 1), ∑ a ∈ range (un 2 + 1), … * ↑(ovc (Finset.map h univ ∩ Bl κ (rr a)) (Bl κ (rr b)) q✝)
  --> b : ℕ;  p : b ∈ range (un 2 + 1);  a : ℕ;  q : a ∈ range (un 2 + 1)
  --> ⊢ ‖… * ↑(ovc (Finset.map h univ ∩ Bl κ (rr a)) (Bl κ (rr b)) q✝) / ↑M - (starRingEnd ℂ) { re := wr b, im := wi b } * { re := wr a, im := wi a } * …‖ ≤ …
  obtain ⟨i, j⟩ := (s.b.inter (.bl s.k _)).ov2 s.k (.bl s.k _) y0 l u (le_min (by norm_num) (r a (mem_range.1 q))) (r b (mem_range.1 p))
  --> i : lL (min 1 (rr a)) (rr b) y z ≤ ovc (Finset.map h univ ∩ Bl κ (rr a)) (Bl κ (rr b)) q✝ / MM κ
  --> j : ovc (Finset.map h univ ∩ Bl κ (rr a)) (Bl κ (rr b)) q✝ / MM κ ≤ lH (min 1 (rr a)) (rr b) y z
  rw [s.m] at i j
  --> i : lL (min 1 (rr a)) (rr b) y z ≤ ovc (Finset.map h univ ∩ Bl κ (rr a)) (Bl κ (rr b)) q✝ / ↑M
  --> j : ovc (Finset.map h univ ∩ Bl κ (rr a)) (Bl κ (rr b)) q✝ / ↑M ≤ lH (min 1 (rr a)) (rr b) y z
  rw [mul_div_assoc, ← mul_sub, norm_mul, norm_mul, RCLike.norm_conj]; refine mul_le_mul_of_nonneg_left ?_ (by positivity)
  --> ⊢ ‖… / ↑M - …‖ ≤ … / 2
  norm_cast; /-> ⊢ ‖ovc (Finset.map h univ ∩ Bl κ (rr a)) (Bl κ (rr b)) q✝ / ↑M - … / 2‖ ≤ … -/ exact abs_le.2 ⟨by linarith, by linarith⟩
lemma jj (q) : 0 ≤ M * d.J q ∧ M * d.J q ≤ jv ‖pos κ q‖ := ⟨mul_nonneg s.m0.le (g.J0 q), (le_div_iff₀' s.m0).1 (s.m ▸ g.J1 q)⟩
lemma cc {c} (y0 : 0 ≤ y) (l : y ≤ ‖pos κ q‖) (u : ‖pos κ q‖ ≤ z) (l' : u2 (10 * c) ≤ ‖pos κ q‖) (u' : ‖pos κ q‖ ≤ u2 (10 * c + 10)) (t : ‖pos κ q‖ ≤ 200000) : ‖1 - d.cc h q‖ ≤ ah y z c := by
  obtain ⟨G, a, e⟩ : ∃ G : ℂ, (∀ p, ‖pos κ p‖ = ‖pos κ q‖ → ‖d.Gq h p / M - G‖ ≤ Ge c) ∧ G.im = Gm c :=
    ⟨_, fun p e => s.gq g (by unfold u2; positivity) (l'.trans_eq e.symm) (e.trans_le u') (e.trans_le t), by simp only [Gm, Complex.im_sum, Complex.im_mul_ofReal]; simp [← sub_eq_add_neg]⟩
  have m : (M : ℂ) ≠ 0 := mod_cast s.m0.ne'
  obtain ⟨j0, j1⟩ := s.jj g q
  --> j0 : 0 ≤ ↑M * d.J q;  j1 : ↑M * d.J q ≤ jv ‖pos κ q‖
  have j1 := j1.trans (jv_le y0 l)
  --> j1 : ↑M * d.J q ≤ jv y
  have j2 := g.J2 q ((mem_Bl (k_pos s.k)).2 t)
  --> j2 : 0.999999 * (jG (pos κ q) / MM κ) ≤ d.J q
  grw [s.m, mul_div, div_le_iff₀' s.m0, ← show jv z ≤ jG (pos κ q) from jv_le (norm_nonneg _) u] at j2
  --> j2 : 0.999999 * jv z ≤ ↑M * d.J q
  have : 1 - d.cc h q = (1 + 2 * (M * d.J q) * G.im : ℝ) - Complex.I * (M * d.J q : ℝ) * (d.Gq h q / M - G - conj (d.Gq h (-q) / M - G)) := by
    simp [WD.cc, Complex.im_eq_sub_conj, div_mul_eq_div_div]; field_simp; /-> ⊢ 1 - Complex.I * ↑(d.J q) * (WD.Gq h d q - (starRingEnd ℂ) (WD.Gq h d (-q))) = 1 + -(Complex.I * ↑(d.J q) * ↑M * (G - (starRingEnd ℂ) G)) - Complex.I * ↑(d.J q) * (WD.Gq h d q - ↑M * G - ((starRingEnd ℂ) (WD.Gq h d (-q)) - ↑M * (starRingEnd ℂ) G)) -/ ring
  generalize M * d.J q = j at *
  --> j : ℝ;  j0 : 0 ≤ j;  j1✝ : j ≤ jv ‖pos κ q‖;  j1 : j ≤ jv y;  j2 : 0.999999 * jv z ≤ j
  --> this : 1 - WD.cc h d q = ↑(1 + 2 * j * G.im) - Complex.I * ↑j * …
  have p := (norm_nonneg _).trans (a q rfl)
  --> p : 0 ≤ Ge c
  grw [this, norm_sub_le, norm_mul, norm_sub_le (_ - G), RCLike.norm_conj, a q rfl, a _ (by simp [pos_neg]), e, Complex.norm_real]
  --> ⊢ ‖1 + 2 * j * Gm c‖ + ‖Complex.I * ↑j‖ * (Ge c + Ge c) ≤ ah y z c
  refine add_le_add ?_ (by simp [abs_of_nonneg j0]; /-> ⊢ j * (Ge c + Ge c) ≤ 2 * jv y * Ge c -/ nlinarith)
  --> ⊢ ‖1 + 2 * j * Gm c‖ ≤ max |1 + 2 * (0.999999 * jv z) * Gm c| |1 + 2 * jv y * Gm c|
  rcases le_total 0 (Gm c) with h | h
  --> s : Sea κ h✝;  a : ∀ (p : ZZ), ‖pos κ p‖ = ‖pos κ q‖ → ‖WD.Gq h✝ d p / ↑M - G‖ ≤ Ge c
  --> this : 1 - WD.cc h✝ d q = ↑(1 + 2 * j * G.im) - Complex.I * ↑j * (WD.Gq h✝ d q / ↑M - G - (starRingEnd ℂ) (WD.Gq h✝ d (-q) / ↑M - G))
  --> h : 0 ≤ Gm c
  · exact abs_le_max_abs_abs (by gcongr) (by gcongr)
  --> s : Sea κ h✝;  a : ∀ (p : ZZ), ‖pos κ p‖ = ‖pos κ q‖ → ‖WD.Gq h✝ d p / ↑M - G‖ ≤ Ge c
  --> this : 1 - WD.cc h✝ d q = ↑(1 + 2 * j * G.im) - Complex.I * ↑j * (WD.Gq h✝ d q / ↑M - G - (starRingEnd ℂ) (WD.Gq h✝ d (-q) / ↑M - G))
  --> h : Gm c ≤ 0
  rw [max_comm]; /-> ⊢ ‖1 + 2 * j * Gm c‖ ≤ max |1 + 2 * jv y * Gm c| |1 + 2 * (0.999999 * jv z) * Gm c| -/ exact abs_le_max_abs_abs (by nlinarith) (by nlinarith)
lemma nq (y0 : 0 < y + z) (l : y ≤ ‖pos κ q‖) (u : ‖pos κ q‖ ≤ z) : d.Nq q / M ≤ 2 * ∑ b ∈ range (un 2), ∑ a ∈ range (un 2),
    (wr (b + 1) * wr (a + 1) + wi (b + 1) * wi (a + 1)) * ((min (rr (a + 1)) (rr (b + 1)) + 2 * ep) ^ 3 - lL (rr (a + 1)) (rr (b + 1)) y z) := by
  let I (a k) : ℝ := if k ∈ Bl κ (rr (a + 1)) then 1 else 0
  have H (a b p q r) (e : r = q + p) : HasSum (fun k => I a (p + k) * I b (r + k)) (ovc (Bl κ (rr (a + 1))) (Bl κ (rr (b + 1))) q) := by
    rw [ovc, natCast_card_filter]
    --> ⊢ HasSum … (∑ a ∈ Bl κ (rr (a + 1)), if q + a ∈ Bl κ (rr (b + 1)) then 1 else 0)
    exact ((Equiv.addLeft p).hasSum_iff.2 (hasSum_sum fun k _ => hasSum_ite_eq k _)).congr_fun fun k => by simp only [Function.comp, sum_ite_eq, I, boole_mul, e, add_assoc]; /-> k : ZZ  ⊢ (if p + k ∈ Bl κ (rr (a + 1)) then if q + (p + k) ∈ Bl κ (rr (b + 1)) then 1 else 0 else 0) = if (Equiv.addLeft p) k ∈ Bl κ (rr (a + 1)) then if q + (Equiv.addLeft p) k ∈ Bl κ (rr (b + 1)) then 1 else 0 else 0 -/ rfl
  have e (k) : ‖d.Bq q k‖ = ‖∑ a ∈ range (un 2), (⟨wr (a + 1), wi (a + 1)⟩ : ℂ) * (I a k - I a (q + k) : ℝ)‖ := by
    rw [WD.Bq, ← d.ucm (q + k), ← mul_sub, norm_mul, RCLike.norm_conj, d.u1]; /-> ⊢ 1 * ‖d.u k - d.u (q + k)‖ = … -/ simp [g.u, uu, I, mul_sub, apply_ite Complex.ofReal]
  rw [WD.Nq, (hasSum_sum_of_ne_finset_zero fun k h => by simp [d.Bq_z h]).unique ((hasSum_sum (s := range (un 2)) fun b _ => hasSum_sum (s := range (un 2)) fun a _ =>
    (((H a b 0 0 0 rfl).add (H a b q 0 q (by simp))).sub ((H a b 0 q q (by simp)).add (H a b q (-q) 0 (by simp)))).mul_left (wr (b + 1) * wr (a + 1) + wi (b + 1) * wi (a + 1))).congr_fun (g := (‖d.Bq q ·‖ ^ 2))
    fun k => by rw [e, ← re_cm, map_sum, sum_mul_sum]; simp only [Complex.re_sum]; refine sum_congr rfl fun _ _ => sum_congr rfl fun _ _ => ?_; simp; ring), ← s.m]
  --> ⊢ (∑ i ∈ range (un 2), ∑ i_1 ∈ range (un 2), (wr (i + 1) * wr (i_1 + 1) + wi (i + 1) * wi (i_1 + 1)) * (ovc (Bl κ (rr (i_1 + 1))) (Bl κ (rr (i + 1))) 0 + ovc (Bl κ (rr (i_1 + 1))) (Bl κ (rr (i + 1))) 0 - (ovc (Bl κ (rr (i_1 + 1))) (Bl κ (rr (i + 1))) q + ovc (Bl κ (rr (i_1 + 1))) (Bl κ (rr (i + 1))) (-q)))) / MM κ ≤ …
  simp only [sum_div, mul_sum]; refine sum_le_sum fun b i => sum_le_sum fun a j => ?_
  --> b : ℕ;  i : b ∈ range (un 2);  a : ℕ;  j : a ∈ range (un 2)
  --> ⊢ … * (ovc (Bl κ (rr (a + 1))) (Bl κ (rr (b + 1))) 0 + ovc (Bl κ (rr (a + 1))) (Bl κ (rr (b + 1))) 0 - (ovc (Bl κ (rr (a + 1))) (Bl κ (rr (b + 1))) q + ovc (Bl κ (rr (a + 1))) (Bl κ (rr (b + 1))) (-q))) / MM κ ≤ 2 * ((wr (b + 1) * wr (a + 1) + wi (b + 1) * wi (a + 1)) * …)
  rw [mem_range] at i j
  --> i : b < un 2;  j : a < un 2
  have r {a} (h : a < un 2) := fc_par.2.2.2.2.2.2.2.1 (a + 1) (by omega)
  --> r : ∀ {a : ℕ}, a < un 2 → 0.5 ≤ rr (a + 1)
  have o (q l u) := (Ball.ov2 (q := q) s.k (.bl s.k _) (.bl s.k _) y0 l u (r j) (r i)).1
  --> o : ∀ (q : ZZ), y ≤ ‖pos κ q‖ → ‖pos κ q‖ ≤ z → lL (rr (a + 1)) (rr (b + 1)) y z ≤ ovc (Bl κ (rr (a + 1))) (Bl κ (rr (b + 1))) q / MM κ
  have c := (((Ball.bl s.k _).inter (.bl s.k _)).card s.k (le_trans (by norm_num [ep]) (le_min (r j) (r i)))).2
  --> c : ↑(#(Bl κ (rr (a + 1)) ∩ Bl κ (rr (b + 1)))) / MM κ ≤ (min (rr (a + 1)) (rr (b + 1)) + 2 * ep) ^ 3
  simp only [ovc.eq_1 _ _ 0, zero_add, filter_mem_eq_inter]
  --> ⊢ … * (↑(#(Bl κ (rr (a + 1)) ∩ Bl κ (rr (b + 1)))) + ↑(#(Bl κ (rr (a + 1)) ∩ Bl κ (rr (b + 1)))) - …) / MM κ ≤ …
  rw [mul_left_comm, mul_div_assoc]; refine mul_le_mul_of_nonneg_left ?_ (fc_ww b i a j)
  --> ⊢ … / MM κ ≤ 2 * …
  linear_combination 2 * c + o q l u + o (-q) (by simpa [pos_neg]) (by simpa [pos_neg])
lemma far (q) : d.Nq q / M ≤ 28 ∧ ‖1 - d.cc h q‖ ≤ 1 + 2 * jv ‖pos κ q‖ := by
  have m := s.m0
  --> m : 0 < ↑M
  constructor
  --> ⊢ d.Nq q / ↑M ≤ 28
  · have c := (Bl_card s.k (r := 1.5) (by norm_num [ep])).2
    --> c : ↑(#(Bl κ 1.5)) / MM κ ≤ (1.5 + ep) ^ 3
    grw [WD.Nq, sum_le_card_nsmul _ _ 4 fun k _ => by grw [WD.Bq, norm_sub_le]; norm_num [d.u1], nsmul_eq_mul, WD.Kq, card_union_le, card_image_le, g.K, ← s.m]
    --> ⊢ ↑(#(Bl κ 1.5) + #(Bl κ 1.5)) * 4 / MM κ ≤ 28
    push_cast; rw [ep] at c; /-> c : ↑(#(Bl κ 1.5)) / MM κ ≤ (1.5 + 1e-9) ^ 3  ⊢ (↑(#(Bl κ 1.5)) + ↑(#(Bl κ 1.5))) * 4 / MM κ ≤ 28 -/ linear_combination 8 * c
  --> ⊢ ‖1 - WD.cc h d q‖ ≤ 1 + 2 * jv ‖pos κ q‖
  have a (q) : ‖d.Gq h q‖ ≤ M := (norm_sum_le ..).trans (by simp [d.u1])
  grw [norm_sub_le, WD.cc, norm_mul, norm_sub_le, RCLike.norm_conj, a, a, ← (s.jj g q).2]; simp [abs_of_nonneg (g.J0 q)]; /-> ⊢ d.J q * (↑M + ↑M) ≤ 2 * (↑M * d.J q) -/ linarith
end Sea
def jx (a : ℝ) (x : Space) := jG x * ga a x
lemma je0 (i) : 0 < je i := exp_pos _
lemma wx0 (i) : 0 < wx i := by unfold wx je gx; /-> ⊢ 0 < rexp (gxd 0 (i / (gn 0 * gn 2))) + (rexp (gxd 0 (i % (gn 0 * gn 2) / gn 2)) + |gxd 2 (i % (gn 0 * gn 2) % gn 2)|) -/ positivity
lemma vt0 (i) : 0 < vt i := by unfold vt; /-> ⊢ 0 < 15e-3 * 1.01 ^ i -/ positivity
lemma tx0 (i k) : 0 ≤ tx i k := by unfold tx gx; /-> ⊢ 0 ≤ if i / gn 1 = k then |gxd 1 (i % gn 1)| else 0 -/ positivity
lemma ga0 (x) : ga 0 x = 1 := by simp [ga]
namespace Grid
variable {G : Grid}
lemma L3.lin {F F' H : F3} {u v} (a : G.L3 F u) (b : G.L3 F' v) (r s : ℝ) (e : ∀ p q t, H p q t = r * F p q t + s * F' p q t) : G.L3 H (r * u + s * v) :=
  ((Tendsto.const_mul r a).add (.const_mul s b)).congr fun _ => by simp only [e, sum_add_distrib, ← mul_sum]; ring
lemma L3.cg {F H : F3} {u} (a : G.L3 F u) (e : ∀ p q t, H p q t = F p q t) : G.L3 H u := by simpa only [L3, e] using a
lemma L2.cg {F H : Space → Space → ℝ} {u} (a : G.L2 F u) (e : ∀ p q, H p q = F p q) : G.L2 H u := by simpa only [L2, e] using a
lemma L2.lin {F F' u v} (a : G.L2 F u) (s : ℝ) (b : G.L2 F' v) : G.L2 (fun p q => F p q + s * F' p q) (u + s * v) :=
  (Tendsto.add a (.const_mul s b)).congr fun _ => by simp only [sum_add_distrib, ← mul_sum]; /-> ⊢ (∑ p ∈ G.Q x✝, ∑ q ∈ G.Q x✝, F (pos (G.κ x✝) p) (pos (G.κ x✝) q)) / MM (G.κ x✝) ^ 2 + s * ((∑ p ∈ G.Q x✝, ∑ q ∈ G.Q x✝, F' (pos (G.κ x✝) p) (pos (G.κ x✝) q)) / MM (G.κ x✝) ^ 2) = (∑ p ∈ G.Q x✝, ∑ q ∈ G.Q x✝, F (pos (G.κ x✝) p) (pos (G.κ x✝) q) + s * ∑ i ∈ G.Q x✝, ∑ i_1 ∈ G.Q x✝, F' (pos (G.κ x✝) i) (pos (G.κ x✝) i_1)) / MM (G.κ x✝) ^ 2 -/ ring
variable (G) {a b c x y z t : ℝ} (a0 : 0 ≤ a) (b0 : 0 ≤ b) (c0 : 0 ≤ c) (x0 : 0 ≤ x) (y0 : 0 ≤ y) (z0 : 0 ≤ z) (t0 : 0 ≤ t)
include a0 b0 c0 x0 y0 z0 t0 in
lemma lj4 : G.L3 (fun p q r => jG p * (jG q * (jG r * (jG (p + q + r) * (ga a p * (ga b q * ga c r) * ga x (p + q) * ga y (p + r) * ga z (q + r) * ga t (p + q + r)))))) (j4 a b c x y z t) :=
  (L3.sum (gn 0) jc fun i => .sum (gn 0) jc fun j => .sum (gn 0) jc fun k => .sum (gn 0) jc fun l => G.l3 (add_pos_of_pos_of_nonneg (je0 i) a0) (add_pos_of_pos_of_nonneg (je0 j) b0)
    (add_pos_of_pos_of_nonneg (je0 k) c0) x0 y0 z0 (add_nonneg (je0 l).le t0)).cg fun _ _ _ => by simp only [jG, sum_mul]; simp only [mul_sum, ← ga_mul]; bring
include a0 b0 c0 x0 y0 z0 t0 in
lemma lw3 : G.L3 (fun p q r => wG p * (wG q * (wG r * (ga a p * (ga b q * ga c r) * ga x (p + q) * ga y (p + r) * ga z (q + r) * ga t (p + q + r))))) (w3 a b c x y z t) :=
  (L3.sum wn wco fun i => .sum wn wco fun j => .sum wn wco fun k => G.l3 (add_pos_of_pos_of_nonneg (wx0 i) a0) (add_pos_of_pos_of_nonneg (wx0 j) b0)
    (add_pos_of_pos_of_nonneg (wx0 k) c0) x0 y0 z0 t0).cg fun _ _ _ => by simp only [wG, sum_mul]; simp only [mul_sum, ← ga_mul]; bring
include a0 b0 c0 in
lemma lw2 : G.L2 (fun p q => wG p * (wG q * (ga a p * ga b q * ga c (p + q)))) (w2 a b c) :=
  (L2.sum wn wco fun i => .sum wn wco fun j => G.l2 (add_pos_of_pos_of_nonneg (wx0 i) a0) (add_pos_of_pos_of_nonneg (wx0 j) b0) c0).cg fun _ _ => by simp only [wG, sum_mul]; simp only [mul_sum, ← ga_mul]; /-> ⊢ ∑ x ∈ range wn, ∑ i ∈ range wn, wco x * ga (wx x) x✝¹ * (wco i * ga (wx i) x✝ * (ga a x✝¹ * ga b x✝ * ga c (x✝¹ + x✝))) = ∑ x ∈ range wn, ∑ i ∈ range wn, wco x * (wco i * (ga (wx x) x✝¹ * ga a x✝¹ * (ga (wx i) x✝ * ga b x✝) * ga c (x✝¹ + x✝))) -/ bring
include c0 in
lemma lvw : G.L2 (fun p q => vG p * (wG q * ga c (p + q))) (vw c) :=
  (L2.sum (un 1) (fun i => vt (i + 1) - vt i) fun i => .sum wn wco fun j => G.l2 (add_pos_of_pos_of_nonneg (vt0 (i + 1)) le_rfl) (add_pos_of_pos_of_nonneg (wx0 j) le_rfl) c0).cg
    fun _ _ => by simp only [wG, vG, sum_mul]; simp only [mul_sum, add_zero]; /-> ⊢ ∑ x ∈ range (un 1), ∑ i ∈ range wn, (vt (x + 1) - vt x) * ga (vt (x + 1)) x✝¹ * (wco i * ga (wx i) x✝ * ga c (x✝¹ + x✝)) = ∑ x ∈ range (un 1), ∑ i ∈ range wn, (vt (x + 1) - vt x) * (wco i * (ga (vt (x + 1)) x✝¹ * ga (wx i) x✝ * ga c (x✝¹ + x✝))) -/ bring
lemma lm4 : G.L3 (fun p q r => jG p * jG q * jG r * jG (p + q + r) * (4.08 * Tt p q r ^ 2 + 13056 * par 0 ^ 2)) (mm4 - eP) := by
  have t {i j k} := add_nonneg (tx0 i k) (tx0 j k)
  --> t : ∀ {i j k : ℕ}, 0 ≤ tx i k + tx j k
  have o := le_refl (0 : ℝ)
  --> o : 0 ≤ 0
  rw [mm4, add_sub_cancel_right]
  --> ⊢ G.L3 … (4.08 * ∑ i ∈ range tn, tco i * ∑ j ∈ range tn, tco j * j4 (tx i 1 + tx j 1) (tx i 2 + tx j 2) (tx i 3 + tx j 3) (tx i 4 + tx j 4) (tx i 5 + tx j 5) (tx i 6 + tx j 6) (tx i 7 + tx j 7) + 13056 * par 0 ^ 2 * j4 0 0 0 0 0 0 0)
  refine (L3.sum tn tco fun i => .sum tn tco fun j => G.lj4 t t t t t t t).lin (G.lj4 o o o o o o o) _ _ fun p q r => ?_
  --> p q r : Space  ⊢ (long)
  rw [mul_add, sq, Tt, sum_mul_sum]; simp only [mul_sum, ga0, ← ga_mul]; bring
lemma lm3 : G.L3 (fun p q r => wG p * wG q * wG r * (Tt p q r + 8 * par 0)) (ms3 - eP) := by
  have t {i k} := tx0 i k
  --> t : ∀ {i k : ℕ}, 0 ≤ tx i k
  have o := le_refl (0 : ℝ)
  --> o : 0 ≤ 0
  rw [ms3, add_sub_cancel_right]
  --> ⊢ G.L3 … (1 * ∑ i ∈ range tn, tco i * w3 (tx i 1) (tx i 2) (tx i 3) (tx i 4) (tx i 5) (tx i 6) (tx i 7) + 8 * par 0 * w3 0 0 0 0 0 0 0)
  refine (L3.sum tn tco fun i => G.lw3 t t t t t t t).lin (G.lw3 o o o o o o o) _ _ fun p q r => ?_
  --> p q r : Space
  --> ⊢ … = 1 * ∑ i ∈ range tn, tco i * (wG p * (wG q * (wG r * (ga (tx i 1) p * (ga (tx i 2) q * ga (tx i 3) r) * ga (tx i 4) (p + q) * ga (tx i 5) (p + r) * ga (tx i 6) (q + r) * ga (tx i 7) (p + q + r))))) + 8 * par 0 * (wG p * (wG q * (wG r * (ga 0 p * (ga 0 q * ga 0 r) * ga 0 (p + q) * ga 0 (p + r) * ga 0 (q + r) * ga 0 (p + q + r)))))
  simp only [mul_add, Tt, mul_sum, ga0]; /-> ⊢ ∑ i ∈ range tn, wG p * wG q * wG r * (tco i * …) + wG p * wG q * wG r * (8 * par 0) = ∑ i ∈ range tn, 1 * (tco i * (wG p * (wG q * (wG r * (ga (tx i 1) p * (ga (tx i 2) q * ga (tx i 3) r) * ga (tx i 4) (p + q) * ga (tx i 5) (p + r) * ga (tx i 6) (q + r) * ga (tx i 7) (p + q + r)))))) + 8 * par 0 * (wG p * (wG q * (wG r * (1 * (1 * 1) * 1 * 1 * 1 * 1)))) -/ bring
lemma lm2 : G.L2 (fun p q => wG p * wG q * (gS 1 (p + q) - gS 1 p - gS 1 q + (1 + 3 * par 0))) (ms2 - eP) := by
  have o := le_refl (0 : ℝ)
  --> o : 0 ≤ 0
  rw [ms2, add_sub_cancel_right]
  --> ⊢ G.L2 … (∑ i ∈ range (gn 1), gco 1 i * (w2 0 0 (gx 1 i) + -1 * w2 (gx 1 i) 0 0 + -1 * w2 0 (gx 1 i) 0) + (1 + 3 * par 0) * w2 0 0 0)
  refine ((L2.sum _ _ fun i => ((G.lw2 o o (gx0 1 i)).lin _ (G.lw2 (gx0 1 i) o o)).lin _ (G.lw2 o (gx0 1 i) o)).lin _ (G.lw2 o o o)).cg fun p q => ?_
  --> p q : Space
  --> ⊢ … = ∑ i ∈ range (gn 1), gco 1 i * (wG p * (wG q * (ga 0 p * ga 0 q * ga (gx 1 i) (p + q))) + -1 * (wG p * (wG q * (ga (gx 1 i) p * ga 0 q * ga 0 (p + q)))) + -1 * (wG p * (wG q * (ga 0 p * ga (gx 1 i) q * ga 0 (p + q))))) + (1 + 3 * par 0) * (wG p * (wG q * (ga 0 p * ga 0 q * ga 0 (p + q))))
  rw [mul_add]; simp only [gS, ← sum_sub_distrib, mul_sum, ga0]; /-> ⊢ ∑ i ∈ range (gn 1), wG p * wG q * (gco 1 i * ga (gx 1 i) (p + q) - gco 1 i * ga (gx 1 i) p - gco 1 i * ga (gx 1 i) q) + wG p * wG q * (1 + 3 * par 0) = ∑ x ∈ range (gn 1), gco 1 x * (wG p * (wG q * (1 * 1 * ga (gx 1 x) (p + q))) + -1 * (wG p * (wG q * (ga (gx 1 x) p * 1 * 1))) + -1 * (wG p * (wG q * (1 * ga (gx 1 x) q * 1)))) + (1 + 3 * par 0) * (wG p * (wG q * (1 * 1 * 1))) -/ bring
lemma lmx : G.L2 (fun p q => vG p * (wG q * (gS 1 (p + q) - par 0))) (mx + eP) := by
  rw [mx, sub_add_cancel]
  --> ⊢ G.L2 … (∑ i ∈ range (gn 1), gco 1 i * vw (gx 1 i) + -par 0 * vw 0)
  refine ((L2.sum _ _ fun i => G.lvw (gx0 1 i)).lin _ (G.lvw le_rfl)).cg fun p q => ?_
  --> p q : Space
  --> ⊢ … = ∑ i ∈ range (gn 1), gco 1 i * (vG p * (wG q * ga (gx 1 i) (p + q))) + -par 0 * (vG p * (wG q * ga 0 (p + q)))
  simp only [gS, sub_eq_add_neg, mul_add, mul_sum, ga0]; /-> ⊢ ∑ i ∈ range (gn 1), vG p * (wG q * (gco 1 i * ga (gx 1 i) (p + q))) + vG p * (wG q * -par 0) = … + -par 0 * (vG p * (wG q * 1)) -/ bring
end Grid
structure Mo5 (κ : ℝ) (Q : Finset ZZ) : Prop where
  a : (∑ p ∈ Q, ∑ q ∈ Q, ∑ r ∈ Q, jG (pos κ p) * jG (pos κ q) * jG (pos κ r) * jG (pos κ p + pos κ q + pos κ r) * (4.08 * Tt (pos κ p) (pos κ q) (pos κ r) ^ 2 + 13056 * par 0 ^ 2)) / MM κ ^ 3 ≤ mm4
  b : (∑ p ∈ Q, ∑ q ∈ Q, ∑ r ∈ Q, wG (pos κ p) * wG (pos κ q) * wG (pos κ r) * (Tt (pos κ p) (pos κ q) (pos κ r) + 8 * par 0)) / MM κ ^ 3 ≤ ms3
  c : (∑ p ∈ Q, ∑ q ∈ Q, wG (pos κ p) * wG (pos κ q) * (gS 1 (pos κ p + pos κ q) - gS 1 (pos κ p) - gS 1 (pos κ q) + (1 + 3 * par 0))) / MM κ ^ 2 ≤ ms2
  d : mx ≤ (∑ p ∈ Q, ∑ q ∈ Q, vG (pos κ p) * (wG (pos κ q) * (gS 1 (pos κ p + pos κ q) - par 0))) / MM κ ^ 2
  e : ∑ p ∈ Q, wG (pos κ p) / MM κ ≤ om
lemma Grid.mo5 (G : Grid) : ∀ᶠ n in atTop, Mo5 (G.κ n) (G.Q n) := by
  have l {f : ℕ → ℝ} {x} (h : Tendsto f atTop (𝓝 (x - eP))) := h.eventually_le_const (sub_lt_self _ ep_pos)
  --> l : ∀ {f : ℕ → ℝ} {x : ℝ}, Tendsto f atTop (𝓝 (x - eP)) → ∀ᶠ (a : ℕ) in atTop, f a ≤ x
  filter_upwards [l G.lm4, l G.lm3, l G.lm2, Tendsto.eventually_const_le (lt_add_of_pos_right mx ep_pos) G.lmx, Tendsto.eventually_le_const (lt_add_of_pos_right _ ep_pos) (G.lw2 le_rfl le_rfl le_rfl)] with n a b c d e
  --> n : ℕ
  --> a : (∑ p ∈ G.Q n, ∑ q ∈ G.Q n, ∑ r ∈ G.Q n, jG (pos (G.κ n) p) * jG (pos (G.κ n) q) * jG (pos (G.κ n) r) * jG (pos (G.κ n) p + pos (G.κ n) q + pos (G.κ n) r) * (4.08 * Tt (pos (G.κ n) p) (pos (G.κ n) q) (pos (G.κ n) r) ^ 2 + 13056 * par 0 ^ 2)) / MM (G.κ n) ^ 3 ≤ mm4
  --> b : (∑ p ∈ G.Q n, ∑ q ∈ G.Q n, ∑ r ∈ G.Q n, wG (pos (G.κ n) p) * wG (pos (G.κ n) q) * wG (pos (G.κ n) r) * (Tt (pos (G.κ n) p) (pos (G.κ n) q) (pos (G.κ n) r) + 8 * par 0)) / MM (G.κ n) ^ 3 ≤ ms3
  --> c : (∑ p ∈ G.Q n, ∑ q ∈ G.Q n, wG (pos (G.κ n) p) * wG (pos (G.κ n) q) * (gS 1 (pos (G.κ n) p + pos (G.κ n) q) - gS 1 (pos (G.κ n) p) - gS 1 (pos (G.κ n) q) + (1 + 3 * par 0))) / MM (G.κ n) ^ 2 ≤ ms2
  --> d : mx ≤ (∑ p ∈ G.Q n, ∑ q ∈ G.Q n, vG (pos (G.κ n) p) * (wG (pos (G.κ n) q) * (gS 1 (pos (G.κ n) p + pos (G.κ n) q) - par 0))) / MM (G.κ n) ^ 2
  --> e : (∑ p ∈ G.Q n, ∑ q ∈ G.Q n, wG (pos (G.κ n) p) * (wG (pos (G.κ n) q) * (ga 0 (pos (G.κ n) p) * ga 0 (pos (G.κ n) q) * ga 0 (pos (G.κ n) p + pos (G.κ n) q)))) / MM (G.κ n) ^ 2 ≤ w2 0 0 0 + ep
  refine ⟨a, b, c, d, le_sqrt_of_sq_le (le_of_eq_of_le ?_ e)⟩
  --> ⊢ (∑ p ∈ G.Q n, wG (pos (G.κ n) p) / MM (G.κ n)) ^ 2 = (∑ p ∈ G.Q n, ∑ q ∈ G.Q n, wG (pos (G.κ n) p) * (wG (pos (G.κ n) q) * (ga 0 (pos (G.κ n) p) * ga 0 (pos (G.κ n) q) * ga 0 (pos (G.κ n) p + pos (G.κ n) q)))) / MM (G.κ n) ^ 2
  simp only [ga0, mul_one, ← sum_mul_sum, ← sum_div]; /-> ⊢ ((∑ i ∈ G.Q n, wG (pos (G.κ n) i)) / MM (G.κ n)) ^ 2 = ((∑ i ∈ G.Q n, wG (pos (G.κ n) i)) * ∑ i ∈ G.Q n, wG (pos (G.κ n) i)) / MM (G.κ n) ^ 2 -/ ring

end J
end
end UpA
section UpF
open MeasureTheory Real Finset Filter Topology ComplexConjugate FourierTransform SchwartzMap RealInnerProductSpace noncomputable section namespace J
open Numerics
variable [Fact Facts] {M : ℕ} {κ : ℝ}
lemma exp_tl {a x : ℝ} (h : 0 < a) (k : 0 < x) : rexp (-a * x ^ 2) ≤ 2 / a ^ 2 * (1 / x ^ 4) := by
  grw [neg_mul, exp_neg, ← pow_div_factorial_le_exp _ (by positivity) 2]; norm_num; field_simp; rfl
lemma vd (i) : 0 ≤ vt (i + 1) - vt i := by have := vt0 i; unfold vt at *; rw [pow_succ]; /-> this : 0 < 15e-3 * 1.01 ^ i  ⊢ 0 ≤ 15e-3 * (1.01 ^ i * 1.01) - 15e-3 * 1.01 ^ i -/ linarith
lemma vG0 (x) : 0 ≤ vG x := sum_nonneg fun i _ => mul_nonneg (vd i) (ga_pos ..).le
lemma vG1 (x) : vG x ≤ vt (un 1) := (sum_le_sum fun i _ => mul_le_of_le_one_right (vd i) (ga_le (vt0 _).le x)).trans (by rw [sum_range_sub]; /-> ⊢ vt (un 1) - vt 0 ≤ vt (un 1) -/ linarith [vt0 0])
lemma vG2 (x) : vG x * ‖x‖ ^ 2 ≤ 1 := by
  grw [← ga_le (vt0 0).le x, ← sub_le_self (ga _ x) (ga_pos (vt (un 1)) x).le, ← sum_range_sub' fun i => ga (vt i) x, vG, sum_mul]
  --> ⊢ ∑ i ∈ range (un 1), (vt (i + 1) - vt i) * ga (vt (i + 1)) x * ‖x‖ ^ 2 ≤ ∑ i ∈ range (un 1), (ga (vt i) x - ga (vt (i + 1)) x)
  refine sum_le_sum fun i _ => ?_
  --> i : ℕ;  x✝ : i ∈ range (un 1)
  --> ⊢ (vt (i + 1) - vt i) * ga (vt (i + 1)) x * ‖x‖ ^ 2 ≤ ga (vt i) x - ga (vt (i + 1)) x
  have := ga_pos (vt (i + 1)) x
  --> this : 0 < ga (vt (i + 1)) x
  grw [show ga (vt i) x = rexp ((vt (i + 1) - vt i) * ‖x‖ ^ 2) * ga (vt (i + 1)) x by simp only [ga, ← exp_add]; bring, ← add_one_le_exp]; /-> ⊢ … ≤ ((vt (i + 1) - vt i) * ‖x‖ ^ 2 + 1) * ga (vt (i + 1)) x - ga (vt (i + 1)) x -/ linarith
lemma vG3 {x} (h : 0 < ‖x‖) : vG x ≤ vtl * (1 / ‖x‖ ^ 4) := by rw [vtl, sum_mul]; /-> ⊢ vG x ≤ ∑ i ∈ range (un 1), (vt (i + 1) - vt i) * (2 / vt (i + 1) ^ 2) * (1 / ‖x‖ ^ 4) -/ exact sum_le_sum fun i _ => by have := vd i; /-> i : ℕ;  x✝ : i ∈ range (un 1);  this : 0 ≤ vt (i + 1) - vt i  ⊢ (vt (i + 1) - vt i) * ga (vt (i + 1)) x ≤ (vt (i + 1) - vt i) * (2 / vt (i + 1) ^ 2) * (1 / ‖x‖ ^ 4) -/ grw [ga, exp_tl (vt0 _) h, mul_assoc]
lemma jv3 {x} (h : 0 < x) : jv x ≤ 100 * (1 / x ^ 4) := by grw [← fc_l2.2.2.2.1, jt, sum_mul]; /-> ⊢ jv x ≤ ∑ i ∈ range (gn 0), jc i * (2 / je i ^ 2) * (1 / x ^ 4) -/ exact sum_le_sum fun i _ => by grw [jc, exp_tl (je0 _) h, mul_assoc]
lemma om0 : 0 ≤ om := sqrt_nonneg _
lemma kF0 : 0 < kF := by unfold kF; /-> ⊢ 0 < rexp (log (3 * π ^ 2) / 3) / 6.448 -/ positivity
lemma u2_pos (c) : 0 < u2 c := by unfold u2; /-> ⊢ 0 < 1e-4 * rexp (5 * (1 - rexp (-20 * (↑c / ↑(un 3)))) + 5.6 * (↑c / ↑(un 3)) + 10.7 * (↑c / ↑(un 3)) ^ 32) -/ positivity
lemma u2_mono : Monotone u2 := fun _ _ _ => by simp only [u2, neg_mul]; /-> ⊢ 1e-4 * rexp (5 * (1 - rexp (-(20 * (↑x✝² / ↑(un 3))))) + 5.6 * (↑x✝² / ↑(un 3)) + 10.7 * (↑x✝² / ↑(un 3)) ^ 32) ≤ 1e-4 * rexp (5 * (1 - rexp (-(20 * (↑x✝¹ / ↑(un 3))))) + 5.6 * (↑x✝¹ / ↑(un 3)) + 10.7 * (↑x✝¹ / ↑(un 3)) ^ 32) -/ gcongr
lemma u2_0 : u2 0 = 0.0001 := by simp [u2]
structure VV3 (κ : ℝ) (V : ZZ → ℝ) : Prop where
  nn : ∀ q, 0 ≤ V q
  up : ∀ q, 0.0001 ≤ ‖pos κ q‖ → V q ≤ 1.000001 / ‖pos κ q‖ ^ 2
  lo : ∀ q, 0.0001 ≤ ‖pos κ q‖ → ‖pos κ q‖ ≤ 200000 → 0.999999 / ‖pos κ q‖ ^ 2 ≤ V q
def y1 (h : Fin M ↪ ZZ) (d : WD) (q : ZZ) := d.ss h q / M + (1 - 2 * om) * (Sq h q / M) + (2 * om - 2)
def y2 (κ : ℝ) (h : Fin M ↪ ZZ) (d : WD) (q : ZZ) := d.ss h q - M - (Ov h q - 2 * ∑ l ∈ d.Q, wG (pos κ l) / M * (Ov h q - Ov h (l + q)))
namespace Sea
variable {h : Fin M ↪ ZZ} (s : Sea κ h) {d : WD} (g : Good κ d) (o : Mo5 κ d.Q) {V : ZZ → ℝ} (v : VV3 κ V)
include s g o
lemma wt : d.Wt h fun l => wG (pos κ l) / M :=
  ⟨by simp [pos_neg, wG, ga], fun q => by have := g.J0 q; have := s.m0; grw [← s.w1, Sq, g.J1, s.m]; apply le_of_eq; ring, s.m ▸ o.e.trans_lt fc_par.1⟩
lemma mom : d.S1 h (par 1) (fun l => wG (pos κ l) / M) / M ≤ ms1 ∧ (∫ p, d.s2 (fun l => wG (pos κ l) / M) p ^ 2 ∂pm h) / M ≤ ms2 := by
  have m := s.m0; have W := s.wt g o; have t := fc_par.2.1
  --> m : 0 < ↑M;  W : WD.Wt h d fun l => wG (pos κ l) / ↑M;  t : 0 < par 1
  rw [WD.S1, add_div, mul_div_assoc, mul_div_assoc, ms1, one_div, d.m4, W.p3, W.p2]
  --> ⊢ (1 + par 1) / 8 * ((∑ a ∈ d.Q, ∑ b ∈ d.Q, ∑ c ∈ d.Q, d.J a * d.J b * d.J c * d.J (a + b + c) * (2 * T3 (Ov h) a b c) ^ 2) / ↑M) + (1 + (par 1)⁻¹) * 2 * ((∑ a ∈ d.Q, ∑ b ∈ d.Q, ∑ c ∈ d.Q, wG (pos κ a) / ↑M * (wG (pos κ b) / ↑M) * (wG (pos κ c) / ↑M) * T3 (Ov h) a b c) / ↑M) ≤ (1 + par 1) / 8 * mm4 + (1 + (par 1)⁻¹) * 2 * ms3 ∧ (∑ a ∈ d.Q, ∑ b ∈ d.Q, wG (pos κ a) / ↑M * (wG (pos κ b) / ↑M) * T2 (Ov h) a b) / ↑M ≤ ms2
  refine ⟨add_le_add (mul_le_mul_of_nonneg_left (le_trans ?_ o.a) (by positivity)) (mul_le_mul_of_nonneg_left (le_trans ?_ o.b) (by positivity)), le_trans ?_ o.c⟩ <;>
    simp only [s.m, sum_div, ← pos_add] <;> refine sum_le_sum fun a _ => sum_le_sum fun b _ => ?_ <;> have := s.w0 a <;> have := s.w0 b
  --> a : ZZ;  x✝¹ : a ∈ d.Q;  b : ZZ;  x✝ : b ∈ d.Q;  this✝ : 0 ≤ wG (pos κ a);  this : 0 ≤ wG (pos κ b)
  --> ⊢ ∑ i ∈ d.Q, d.J a * d.J b * d.J i * d.J (a + b + i) * (2 * T3 (Ov h) a b i) ^ 2 / ↑M ≤ ∑ i ∈ d.Q, jG (pos κ a) * jG (pos κ b) * jG (pos κ i) * jG (pos κ (a + b + i)) * (4.08 * Tt (pos κ a) (pos κ b) (pos κ i) ^ 2 + 13056 * par 0 ^ 2) / ↑M ^ 3
  · refine sum_le_sum fun c _ => ?_
    --> c : ZZ;  x✝ : c ∈ d.Q
    --> ⊢ d.J a * d.J b * d.J c * d.J (a + b + c) * (2 * T3 (Ov h) a b c) ^ 2 / ↑M ≤ jG (pos κ a) * jG (pos κ b) * jG (pos κ c) * jG (pos κ (a + b + c)) * (4.08 * Tt (pos κ a) (pos κ b) (pos κ c) ^ 2 + 13056 * par 0 ^ 2) / ↑M ^ 3
    have e := abs_le.1 (s.t3 a b c); have e := sq_le_sq' e.1 e.2
    --> e✝ : -(8 * par 0) ≤ T3 (Ov h) a b c / ↑M - Tt (pos κ a) (pos κ b) (pos κ c) ∧ T3 (Ov h) a b c / ↑M - Tt (pos κ a) (pos κ b) (pos κ c) ≤ 8 * par 0
    --> e : (T3 (Ov h) a b c / ↑M - Tt (pos κ a) (pos κ b) (pos κ c)) ^ 2 ≤ (8 * par 0) ^ 2
    generalize Tt .. = T at e ⊢
    --> T : ℝ;  e : (T3 (Ov h) a b c / ↑M - T) ^ 2 ≤ (8 * par 0) ^ 2
    --> ⊢ … ≤ … * (4.08 * T ^ 2 + 13056 * par 0 ^ 2) / ↑M ^ 3
    have := g.J0 a; have := g.J0 b; have := g.J0 c; have := g.J0 (a + b + c); have := jG0 (pos κ a); have := jG0 (pos κ b); have := jG0 (pos κ c); have := jG0 (pos κ (a + b + c))
    --> this✝⁶ : 0 ≤ d.J a;  this✝⁵ : 0 ≤ d.J b;  this✝⁴ : 0 ≤ d.J c;  this✝³ : 0 ≤ d.J (a + b + c)
    --> this✝² : 0 ≤ jG (pos κ a);  this✝¹ : 0 ≤ jG (pos κ b);  this✝ : 0 ≤ jG (pos κ c)
    --> this : 0 ≤ jG (pos κ (a + b + c))
    have := MM_pos s.k
    --> this : 0 < MM κ
    grw [g.J1 a, g.J1 b, g.J1 c, g.J1, s.m, ← show 4 * (T3 (Ov h) a b c / M) ^ 2 ≤ 4.08 * T ^ 2 + 13056 * par 0 ^ 2 by linarith [sq_nonneg (51 * T - 50 * (T3 (Ov h) a b c / M))]]
    --> ⊢ jG (pos κ a) / ↑M * (jG (pos κ b) / ↑M) * (jG (pos κ c) / ↑M) * (jG (pos κ (a + b + c)) / ↑M) * (2 * T3 (Ov h) a b c) ^ 2 / ↑M ≤ … * (4 * (T3 (Ov h) a b c / ↑M) ^ 2) / ↑M ^ 3
    apply le_of_eq; /-> ⊢ jG (pos κ a) / ↑M * (jG (pos κ b) / ↑M) * (jG (pos κ c) / ↑M) * (jG (pos κ (a + b + c)) / ↑M) * (2 * T3 (Ov h) a b c) ^ 2 / ↑M = jG (pos κ a) * jG (pos κ b) * jG (pos κ c) * jG (pos κ (a + b + c)) * (4 * (T3 (Ov h) a b c / ↑M) ^ 2) / ↑M ^ 3 -/ ring
  --> a : ZZ;  x✝¹ : a ∈ d.Q;  b : ZZ;  x✝ : b ∈ d.Q;  this✝ : 0 ≤ wG (pos κ a);  this : 0 ≤ wG (pos κ b)
  --> ⊢ ∑ i ∈ d.Q, … * (wG (pos κ i) / ↑M) * T3 (Ov h) a b i / ↑M ≤ ∑ i ∈ d.Q, wG (pos κ a) * wG (pos κ b) * wG (pos κ i) * (Tt (pos κ a) (pos κ b) (pos κ i) + 8 * par 0) / ↑M ^ 3
  · refine sum_le_sum fun c _ => ?_
    --> c : ZZ;  x✝ : c ∈ d.Q
    --> ⊢ … * (wG (pos κ c) / ↑M) * T3 (Ov h) a b c / ↑M ≤ wG (pos κ a) * wG (pos κ b) * wG (pos κ c) * (Tt (pos κ a) (pos κ b) (pos κ c) + 8 * par 0) / ↑M ^ 3
    have := s.w0 c; grw [← (abs_le.1 (s.t3 a b c)).2]; apply le_of_eq; /-> this : 0 ≤ wG (pos κ c)  ⊢ … = … * (Tt (pos κ a) (pos κ b) (pos κ c) + (T3 (Ov h) a b c / ↑M - Tt (pos κ a) (pos κ b) (pos κ c))) / ↑M ^ 3 -/ ring
  --> a : ZZ;  x✝¹ : a ∈ d.Q;  b : ZZ;  x✝ : b ∈ d.Q;  this✝ : 0 ≤ wG (pos κ a);  this : 0 ≤ wG (pos κ b)
  --> ⊢ … / ↑M ≤ wG (pos κ a) * wG (pos κ b) * (gS 1 (pos κ (a + b)) - gS 1 (pos κ a) - gS 1 (pos κ b) + (1 + 3 * par 0)) / ↑M ^ 2
  have f (q) := abs_le.1 (s.fit q).1
  --> f : ∀ (q : ZZ), -par 0 ≤ Ov h q / ↑M - gS 1 (pos κ q) ∧ Ov h q / ↑M - gS 1 (pos κ q) ≤ par 0
  grw [← show T2 (Ov h) a b / M ≤ gS 1 (pos κ (a + b)) - gS 1 (pos κ a) - gS 1 (pos κ b) + (1 + 3 * par 0) by simp only [T2, Ov_zero, add_div, sub_div, div_self m.ne']; /-> ⊢ 1 - Ov h a / ↑M - Ov h b / ↑M + Ov h (a + b) / ↑M ≤ … -/ linarith [f a, f b, f (a + b)]]
  --> ⊢ … ≤ wG (pos κ a) * wG (pos κ b) * (T2 (Ov h) a b / ↑M) / ↑M ^ 2
  apply le_of_eq; /-> ⊢ wG (pos κ a) / ↑M * (wG (pos κ b) / ↑M) * T2 (Ov h) a b / ↑M = wG (pos κ a) * wG (pos κ b) * (T2 (Ov h) a b / ↑M) / ↑M ^ 2 -/ ring
include v
set_option maxHeartbeats 2000000 in
lemma cells {Q} (hQ : d.Q ⊆ Q) : kF / (6 * π) * ((∑ q ∈ Q, (V q * y1 h d q + 2 * om * max 0 (0.999999 * vG (pos κ q) - V q))) / M) +
    1.000001 * kF ^ 2 / 2 * ((∑ q ∈ Q, (‖pos κ q‖ ^ 2 * (M * d.J q) ^ 2 * (Sq h q / M) + if q ∈ univ.map h then ‖pos κ q‖ ^ 2 - 1 else 0)) / M)
    ≤ tsm + kF / (6 * π) * (par 2 * ms1 + par 3 * (2 * ms2 + ms1)) := by
  obtain ⟨o1, p1, p2, p3, -⟩ := fc_par
  --> o1 : om < 1 / 2;  p1 : 0 < par 1;  p2 : 0 < par 2;  p3 : 0 ≤ par 3
  obtain ⟨l1, l2, l3, -, l4⟩ := fc_l2
  --> l1 : ∀ c < un 3, if u2 c < par 5 then cru c ≤ 0 else 1.000001 / u2 c ^ 2 * Nh (c / 10) ≤ par 3
  --> l2 : 100 ≤ u2 (un 3);  l3 : u2 (un 3) ≤ 200000;  l4 : 1e-2 ≤ par 3
  have m := s.m0; have o0 := om0; have k0 := kF0; have v0 := vt0 (un 1)
  --> m : 0 < ↑M;  o0 : 0 ≤ om;  k0 : 0 < kF;  v0 : 0 < vt (un 1)
  have v1 : 0 ≤ vtl := sum_nonneg fun i _ => mul_nonneg (vd i) (by positivity)
  obtain ⟨r, t, R, F⟩ := d.ss_fine h (s.wt g o) p1
  --> r t : ZZ → ℝ
  --> R : ∀ (Q : Finset ZZ), (∑ q ∈ Q, r q ≤ WD.S1 h d (par 1) fun l => wG (pos κ l) / ↑M) ∧ ∑ q ∈ Q, t q ≤ 2 * ∫ (p : TT × TT), d.s2 (fun l => wG (pos κ l) / ↑M) p ^ 2 ∂pm h + WD.S1 h d (par 1) fun l => wG (pos κ l) / ↑M
  --> F : ∀ (q : ZZ), 0 ≤ r q ∧ 0 ≤ t q ∧ ∃ y, y ^ 2 ≤ d.Nq q * (Sq h q * r q) ∧ WD.ss h d q ≤ ‖1 - WD.cc h d q‖ ^ 2 * Sq h q + 2 * ‖1 - WD.cc h d q‖ * y + d.Nq q * t q
  have S0 (q) : 0 ≤ Sq h q / M := by unfold Sq; /-> ⊢ 0 ≤ ↑(#{a | q + h a ∉ Finset.map h univ}) / ↑M -/ positivity
  have S1 (q) : Sq h q / M = 1 - Ov h q / M := by rw [Sq_eq, one_sub_div m.ne']
  have P (q) {l u a S n} (h1 : l ≤ V q) (h2 : V q ≤ u) (h3 : ‖1 - d.cc h q‖ ≤ a) (h4 : Sq h q / M ≤ S) (h5 : d.Nq q / M ≤ n) (h6 : u * n ≤ par 3) :
      V q * y1 h d q - (par 2 * r q + par 3 * t q) ≤ cvf l u a S n := by
    obtain ⟨r0, t0, y, e, f⟩ := F q
    --> r0 : 0 ≤ r q;  t0 : 0 ≤ t q;  y : ℝ;  e : y ^ 2 ≤ d.Nq q * (Sq h q * r q)
    --> f : WD.ss h d q ≤ ‖1 - WD.cc h d q‖ ^ 2 * Sq h q + 2 * ‖1 - WD.cc h d q‖ * y + d.Nq q * t q
    have v0 := v.nn q; have s0 := S0 q; have n0 := div_nonneg (d.Nq_nn q) m.le; have := n0.trans h5; have := v0.trans h2
    --> v0 : 0 ≤ V q;  s0 : 0 ≤ Sq h q / ↑M;  n0 : 0 ≤ d.Nq q / ↑M;  this✝ : 0 ≤ n;  this : 0 ≤ u
    have := norm_nonneg (1 - d.cc h q); generalize ‖1 - d.cc h q‖ = A at *
    --> A : ℝ;  h3 : A ≤ a;  f : WD.ss h d q ≤ A ^ 2 * Sq h q + 2 * A * y + d.Nq q * t q;  this : 0 ≤ A
    have a1 : 2 * (V q * A * (y / M)) ≤ V q ^ 2 * A ^ 2 * (d.Nq q / M) * (Sq h q / M) / par 2 + par 2 * r q :=
      two_mul_le_add_of_sq_le_mul (by positivity) (by positivity) (by grw [mul_pow, div_pow, e]; apply le_of_eq; /-> ⊢ (V q * A) ^ 2 * (d.Nq q * (Sq h q * r q) / ↑M ^ 2) = V q ^ 2 * A ^ 2 * (d.Nq q / ↑M) * (Sq h q / ↑M) / par 2 * (par 2 * r q) -/ field_simp)
    have a2 : V q ^ 2 * A ^ 2 * (d.Nq q / M) * (Sq h q / M) / par 2 ≤ u ^ 2 * a ^ 2 * n * S / par 2 := by gcongr
    have a3 : V q * (d.Nq q / M) * t q ≤ par 3 * t q := by grw [h5, h2, h6]
    have : 0 ≤ 1 - 2 * om := by linarith
    have a4 : V q * ((A ^ 2 + (1 - 2 * om)) * (Sq h q / M) + (2 * om - 2)) ≤ cvf l u a S n - u ^ 2 * a ^ 2 * n * S / par 2 := by
      grw [cvf, add_sub_cancel_right, h3, h4]
      --> ⊢ V q * ((a ^ 2 + (1 - 2 * om)) * S + (2 * om - 2)) ≤ max (l * ((a ^ 2 + (1 - 2 * om)) * S + (2 * om - 2))) (u * ((a ^ 2 + (1 - 2 * om)) * S + (2 * om - 2)))
      exact le_max_iff.2 ((le_total _ 0).imp (mul_le_mul_of_nonpos_right h1) (mul_le_mul_of_nonneg_right h2))
    rw [y1]; /-> ⊢ V q * (WD.ss h d q / ↑M + (1 - 2 * om) * (Sq h q / ↑M) + (2 * om - 2)) - (par 2 * r q + par 3 * t q) ≤ cvf l u a S n -/ linear_combination a1 + a2 + a3 + a4 + V q / M * f
  have C := cells_sum s.k (f := fun q => kF / (6 * π) * (V q * y1 h d q - (par 2 * r q + par 3 * t q) + 2 * om * max 0 (0.999999 * vG (pos κ q) - V q)) +
    1.000001 * kF ^ 2 / 2 * (‖pos κ q‖ ^ 2 * (M * d.J q) ^ 2 * (Sq h q / M) + if q ∈ univ.map h then ‖pos κ q‖ ^ 2 - 1 else 0)) u2 cv (un 3)
    (a := kF / (6 * π) * (2 * om * vt (un 1))) (c := ctl) u2_mono (by norm_num [u2_0, ep]) (by linarith) (by positivity) (by unfold ctl; /-> ⊢ 0 ≤ kF / (6 * π) * (1 + 100 / par 2 + 2 * om * vtl) + 1.000001 * kF ^ 2 / 2 -/ positivity)
    (fun q u => ?_) (fun c n q l u => ?_) (fun q l => ?_) (s := Q) fun q e => hQ (g.Q (by rw [mem_Bl (k_pos s.k)] at *; /-> q : ZZ;  e : ‖pos κ q‖ ≤ u2 (un 3)  ⊢ ‖pos κ q‖ ≤ 200000 -/ linarith))
  · change _ ≤ tsm at C
    --> C : (∑ q ∈ Q, (kF / (6 * π) * (V q * y1 h d q - (par 2 * r q + par 3 * t q) + 2 * om * max 0 (0.999999 * vG (pos κ q) - V q)) + 1.000001 * kF ^ 2 / 2 * (‖pos κ q‖ ^ 2 * (↑M * d.J q) ^ 2 * (Sq h q / ↑M) + if q ∈ Finset.map h univ then ‖pos κ q‖ ^ 2 - 1 else 0))) / MM κ ≤ tsm
    grw [← C, ← (s.mom g o).1, ← (s.mom g o).2, s.m]; simp only [sum_add_distrib, sum_sub_distrib, ← mul_sum]
    linear_combination kF / (6 * π) / M * (par 2 * (R Q).1 + par 3 * (R Q).2)
  --> q : ZZ;  u : ‖pos κ q‖ ≤ u2 0
  --> ⊢ kF / (6 * π) * (V q * y1 h d q - (par 2 * r q + par 3 * t q) + …) + 1.000001 * kF ^ 2 / 2 * … ≤ kF / (6 * π) * (2 * om * vt (un 1))
  all_goals obtain ⟨j0, j1⟩ := s.jj g q; have x0 := norm_nonneg (pos κ q); have s0 := S0 q; have V0 := v.nn q; have g0 := vG0 (pos κ q); have s1 : Sq h q / M ≤ 1 := (S1 q).trans_le (sub_le_self _ (by unfold Ov ovc; positivity))
  --> j0 : 0 ≤ ↑M * d.J q;  j1 : ↑M * d.J q ≤ jv ‖pos κ q‖;  x0 : 0 ≤ ‖pos κ q‖;  s0 : 0 ≤ Sq h q / ↑M
  --> V0 : 0 ≤ V q;  g0 : 0 ≤ vG (pos κ q);  s1 : Sq h q / ↑M ≤ 1
  · rw [u2_0] at u
    --> u : ‖pos κ q‖ ≤ 1e-4
    have j1 := j1.trans (jv_le le_rfl x0); have n0 := div_nonneg (d.Nq_nn q) m.le
    --> j1 : ↑M * d.J q ≤ jv 0;  n0 : 0 ≤ d.Nq q / ↑M
    have n : d.Nq q / M ≤ N0 := s.nq g (by norm_num) x0 u
    have a := fc_sm.1; grw [(s.ov (by norm_num) x0 u).1, ← S1, ← n] at a
    --> a : 3 * (Sq h q / ↑M) + 8 * jv 0 ^ 2 * (d.Nq q / ↑M) ≤ 2 - 2 * om
    obtain ⟨j2, j3⟩ := s.jj g 0; rw [pos_zero, norm_zero] at j3; grw [← j3] at a
    --> a : 3 * (Sq h q / ↑M) + 8 * (↑M * d.J 0) ^ 2 * (d.Nq q / ↑M) ≤ 2 - 2 * om;  j2 : 0 ≤ ↑M * d.J 0
    --> j3 : ↑M * d.J 0 ≤ jv 0
    have y : y1 h d q ≤ 0 := by rw [y1]; /-> ⊢ WD.ss h d q / ↑M + (1 - 2 * om) * (Sq h q / ↑M) + (2 * om - 2) ≤ 0 -/ linear_combination a + (M : ℝ)⁻¹ * d.ss_crude h q + 2 * mul_nonneg o0 s0
    grw [y, ← (F q).1, ← (F q).2.1, max_le v0.le (by linarith [vG1 (pos κ q)]), if_pos ((s.b q).1 (u.trans (by norm_num [ep]))), s1, j1.trans fc_sm.2, u]
    --> ⊢ kF / (6 * π) * (V q * 0 - (par 2 * 0 + par 3 * 0) + 2 * om * vt (un 1)) + 1.000001 * kF ^ 2 / 2 * (1e-4 ^ 2 * 10 ^ 2 * 1 + (1e-4 ^ 2 - 1)) ≤ kF / (6 * π) * (2 * om * vt (un 1))
    linarith [sq_nonneg kF]
  --> c : ℕ;  n : c < un 3;  l : u2 c ≤ ‖pos κ q‖;  u : ‖pos κ q‖ ≤ u2 (c + 1);  j0 : 0 ≤ ↑M * d.J q
  --> j1 : ↑M * d.J q ≤ jv ‖pos κ q‖;  x0 : 0 ≤ ‖pos κ q‖;  s0 : 0 ≤ Sq h q / ↑M;  V0 : 0 ≤ V q
  --> g0 : 0 ≤ vG (pos κ q);  s1 : Sq h q / ↑M ≤ 1
  --> ⊢ kF / (6 * π) * (V q * y1 h d q - (par 2 * r q + par 3 * t q) + 2 * om * max 0 (0.999999 * vG (pos κ q) - V q)) + 1.000001 * kF ^ 2 / 2 * (‖pos κ q‖ ^ 2 * (↑M * d.J q) ^ 2 * (Sq h q / ↑M) + if q ∈ Finset.map h univ then ‖pos κ q‖ ^ 2 - 1 else 0) ≤ cv c
  · have y0 := u2_pos c; have z0 := u2_pos (c + 1); have x1 := y0.trans_le l
    --> y0 : 0 < u2 c;  z0 : 0 < u2 (c + 1);  x1 : 0 < ‖pos κ q‖
    have t := (u.trans (u2_mono n)).trans l3; have b := u2_0 ▸ (u2_mono c.zero_le).trans l
    --> R : ∀ (Q : Finset ZZ), … ∧ ∑ q ∈ Q, t✝ q ≤ …
    --> F : ∀ (q : ZZ), 0 ≤ r q ∧ 0 ≤ t✝ q ∧ ∃ y, y ^ 2 ≤ d.Nq q * (Sq h q * r q) ∧ WD.ss h d q ≤ … + d.Nq q * t✝ q
    --> P : ∀ (q : ZZ) {l u a S n : ℝ}, l ≤ V q → V q ≤ u → ‖1 - WD.cc h d q‖ ≤ a → Sq h q / ↑M ≤ S → d.Nq q / ↑M ≤ n → u * n ≤ par 3 → V q * y1 h d q - (par 2 * r q + par 3 * t✝ q) ≤ cvf l u a S n
    --> t : ‖pos κ q‖ ≤ 200000;  b : 1e-4 ≤ ‖pos κ q‖
    --> ⊢ kF / (6 * π) * (V q * y1 h d q - (par 2 * r q + par 3 * t✝ q) + …) + … ≤ cv c
    have l' := (u2_mono (by omega : 10 * (c / 10) ≤ c)).trans l; have u' := u.trans (u2_mono (by omega : c + 1 ≤ 10 * (c / 10) + 10))
    --> l' : u2 (10 * (c / 10)) ≤ ‖pos κ q‖;  u' : ‖pos κ q‖ ≤ u2 (10 * (c / 10) + 10)
    have S := (S1 q).trans_le (sub_le_sub_left (s.ov (by positivity) l u).1 1)
    --> S : Sq h q / ↑M ≤ 1 - lL 1 1 (u2 c) (u2 (c + 1))
    rw [max_eq_left (by grw [← v.lo q b t, (le_div_iff₀ (by positivity)).2 (vG2 _)]; apply le_of_eq; ring), mul_zero, add_zero]
    --> ⊢ kF / (6 * π) * (V q * y1 h d q - (par 2 * r q + par 3 * t✝ q)) + … ≤ cv c
    have N : d.Nq q / M ≤ Nh (c / 10) := s.nq g (add_pos (u2_pos _) (u2_pos _)) l' u'
    have lo : 0.999999 / u2 (c + 1) ^ 2 ≤ V q := by grw [← v.lo q b t, u]
    have y : y1 h d q ≤ cru c := by
      obtain ⟨j2, j3⟩ := s.jj g 0; rw [pos_zero, norm_zero] at j3; have n0 := div_nonneg (d.Nq_nn q) m.le
      --> j2 : 0 ≤ ↑M * d.J 0;  j3 : ↑M * d.J 0 ≤ jv 0;  n0 : 0 ≤ d.Nq q / ↑M
      grw [y1, cru, jv00, ← S, ← N, ← j3]; /-> ⊢ WD.ss h d q / ↑M + (1 - 2 * om) * (Sq h q / ↑M) + (2 * om - 2) ≤ 3 * (Sq h q / ↑M) + 8 * (↑M * d.J 0) ^ 2 * (d.Nq q / ↑M) + (2 * om - 2) -/ linear_combination (M : ℝ)⁻¹ * d.ss_crude h q + 2 * mul_nonneg o0 s0
    refine add_le_add (mul_le_mul_of_nonneg_left (by
      --> ⊢ V q * y1 h d q - (par 2 * r q + par 3 * t✝ q) ≤ if u2 c < par 5 then 0.999999 / u2 (c + 1) ^ 2 * cru c else cvf (0.999999 / u2 (c + 1) ^ 2) (1.000001 / u2 c ^ 2) (ah (u2 c) (u2 (c + 1)) (c / 10)) (1 - lL 1 1 (u2 c) (u2 (c + 1))) (Nh (c / 10))
      have l1 := l1 c n
      --> l1 : if u2 c < par 5 then cru c ≤ 0 else 1.000001 / u2 c ^ 2 * Nh (c / 10) ≤ par 3
      split_ifs at l1 ⊢
      --> h✝ : u2 c < par 5;  l1 : cru c ≤ 0
      --> ⊢ V q * y1 h d q - (par 2 * r q + par 3 * t✝ q) ≤ 0.999999 / u2 (c + 1) ^ 2 * cru c
      · grw [y, ← (F q).1, ← (F q).2.1]; /-> ⊢ V q * cru c - (par 2 * 0 + par 3 * 0) ≤ 0.999999 / u2 (c + 1) ^ 2 * cru c -/ linear_combination mul_le_mul_of_nonpos_right lo l1
      --> h✝ : ¬u2 c < par 5;  l1 : 1.000001 / u2 c ^ 2 * Nh (c / 10) ≤ par 3
      --> ⊢ V q * y1 h d q - (par 2 * r q + par 3 * t✝ q) ≤ cvf (0.999999 / u2 (c + 1) ^ 2) (1.000001 / u2 c ^ 2) (ah (u2 c) (u2 (c + 1)) (c / 10)) (1 - lL 1 1 (u2 c) (u2 (c + 1))) (Nh (c / 10))
      exact P q lo (by grw [v.up q b, l]) (s.cc g y0.le l u l' u' t) S N l1) (by positivity)) (mul_le_mul_of_nonneg_left (add_le_add (by grw [S, j1.trans (jv_le y0.le l), u] <;> linarith) ?_) (by positivity))
    --> ⊢ (if q ∈ Finset.map h univ then ‖pos κ q‖ ^ 2 - 1 else 0) ≤ if u2 (c + 1) ≤ 1 - eP then u2 (c + 1) ^ 2 - 1 else if u2 c ≤ 2 then 3 * eP else 0
    obtain ⟨a, b⟩ := s.b q; clear * - a b l u x0
    --> a : ‖pos κ q‖ ≤ 1 - ep → q ∈ Finset.map h univ;  b : q ∈ Finset.map h univ → ‖pos κ q‖ ≤ 1 + ep
    by_cases e : q ∈ univ.map h
    --> e : q ∈ Finset.map h univ
    · have := pow_le_pow_left₀ x0 (b e) 2; have := b e; have := pow_le_pow_left₀ x0 u 2; clear a b; rw [if_pos e]
      --> this✝¹ : ‖pos κ q‖ ^ 2 ≤ (1 + ep) ^ 2;  this✝ : ‖pos κ q‖ ≤ 1 + ep
      --> this : ‖pos κ q‖ ^ 2 ≤ u2 (c + 1) ^ 2
      --> ⊢ ‖pos κ q‖ ^ 2 - 1 ≤ if u2 (c + 1) ≤ 1 - eP then u2 (c + 1) ^ 2 - 1 else if u2 c ≤ 2 then 3 * eP else 0
      by_cases p : u2 (c + 1) ≤ 1 - eP; rw [if_pos p]; /-> p : u2 (c + 1) ≤ 1 - eP  ⊢ ‖pos κ q‖ ^ 2 - 1 ≤ u2 (c + 1) ^ 2 - 1 -/ linarith
      --> p : ¬u2 (c + 1) ≤ 1 - eP
      rw [if_neg p, if_pos (by linarith [show ep ≤ 1 by norm_num [ep]])]; /-> ⊢ ‖pos κ q‖ ^ 2 - 1 ≤ 3 * eP -/ linarith [show (1 + ep) ^ 2 - 1 ≤ 3 * eP by norm_num [ep, eP]]
    --> e : q ∉ Finset.map h univ
    rw [if_neg e, if_neg (c := _ ≤ 1 - eP) fun p => e (a (u.trans p))]; unfold eP; /-> ⊢ 0 ≤ if u2 c ≤ 2 then 3 * 1e-9 else 0 -/ positivity
  --> l : u2 (un 3) ≤ ‖pos κ q‖;  j0 : 0 ≤ ↑M * d.J q;  j1 : ↑M * d.J q ≤ jv ‖pos κ q‖;  x0 : 0 ≤ ‖pos κ q‖
  --> s0 : 0 ≤ Sq h q / ↑M;  V0 : 0 ≤ V q;  g0 : 0 ≤ vG (pos κ q);  s1 : Sq h q / ↑M ≤ 1
  --> ⊢ … ≤ ctl * (1 / ‖pos κ q‖ ^ 4)
  have l := l2.trans l; have x1 : 0 < ‖pos κ q‖ := by linarith
  --> l : 100 ≤ ‖pos κ q‖
  obtain ⟨a, b⟩ := s.far g q
  --> a : d.Nq q / ↑M ≤ 28;  b : ‖1 - WD.cc h d q‖ ≤ 1 + 2 * jv ‖pos κ q‖
  have j2 := jv3 x1; grw [j2] at b
  --> b : ‖1 - WD.cc h d q‖ ≤ 1 + 2 * (100 * (1 / ‖pos κ q‖ ^ 4))
  --> j2 : jv ‖pos κ q‖ ≤ 100 * (1 / ‖pos κ q‖ ^ 4)
  grw [P q V0 (v.up q (by linarith)) b s1 a (by grw [← l, ← l4]; norm_num), max_le g0 (by linarith), vG3 x1, if_neg fun e => by have := (s.b q).2 e; rw [ep] at this; linarith, s1, j1.trans j2]
  --> ⊢ kF / (6 * π) * (cvf 0 (1.000001 / ‖pos κ q‖ ^ 2) (1 + 2 * (100 * (1 / ‖pos κ q‖ ^ 4))) 1 28 + 2 * om * (vtl * (1 / ‖pos κ q‖ ^ 4))) + 1.000001 * kF ^ 2 / 2 * (‖pos κ q‖ ^ 2 * (100 * (1 / ‖pos κ q‖ ^ 4)) ^ 2 * 1 + 0) ≤ ctl * (1 / ‖pos κ q‖ ^ 4)
  obtain ⟨e, e0, e1, e2⟩ : ∃ e : ℝ, 0 < e ∧ e ≤ 0.0001 ∧ ‖pos κ q‖ ^ 2 = e⁻¹ := ⟨(‖pos κ q‖ ^ 2)⁻¹, by positivity, by grw [← l]; norm_num, by simp⟩
  rw [show ‖pos κ q‖ ^ 4 = (‖pos κ q‖ ^ 2) ^ 2 by ring, e2]; simp only [inv_pow, div_inv_eq_mul, one_mul]
  --> ⊢ kF / (6 * π) * (cvf 0 (1.000001 * e) (1 + 2 * (100 * e ^ 2)) 1 28 + 2 * om * (vtl * e ^ 2)) + 1.000001 * kF ^ 2 / 2 * (e⁻¹ * (100 * e ^ 2) ^ 2 * 1 + 0) ≤ ctl * e ^ 2
  have a : cvf 0 (1.000001 * e) (1 + 2 * (100 * e ^ 2)) 1 28 ≤ e ^ 2 + 100 * e ^ 2 / par 2 := by
    refine add_le_add (max_le (by rw [zero_mul]; positivity) ?_) (div_le_div_of_nonneg_right ?_ p2.le)
    --> ⊢ 1.000001 * e * (((1 + 2 * (100 * e ^ 2)) ^ 2 + (1 - 2 * om)) * 1 + (2 * om - 2)) ≤ e ^ 2
    · linear_combination e ^ 2 * (by grw [e1]; norm_num : 1.000001 * (400 * e + 40000 * e ^ 3) ≤ 1)
    --> ⊢ (1.000001 * e) ^ 2 * (1 + 2 * (100 * e ^ 2)) ^ 2 * 28 * 1 ≤ 100 * e ^ 2
    · linear_combination e ^ 2 * (by grw [e1]; norm_num : 1.000001 ^ 2 * (1 + 200 * e ^ 2) ^ 2 * 28 ≤ 100)
  grw [a, show e⁻¹ * (100 * e ^ 2) ^ 2 ≤ e ^ 2 by field_simp; linarith, ctl]; apply le_of_eq; /-> ⊢ kF / (6 * π) * (e ^ 2 + 100 * e ^ 2 / par 2 + 2 * om * (vtl * e ^ 2)) + 1.000001 * kF ^ 2 / 2 * (e ^ 2 * 1 + 0) = (kF / (6 * π) * (1 + 100 / par 2 + 2 * om * vtl) + 1.000001 * kF ^ 2 / 2) * e ^ 2 -/ ring
lemma total {S} (H : HasSum (fun q => V q * y2 κ h d q) S) : kF / (6 * π) * (S / M ^ 2) +
    1.000001 * kF ^ 2 / 2 * ((∑ a, ‖pos κ (h a)‖ ^ 2 + ∑ q ∈ d.Q, ‖pos κ q‖ ^ 2 * (M * d.J q) ^ 2 * (Sq h q / M)) / M) ≤ upE := by
  refine le_of_tendsto (((Tendsto.div_const H _).const_mul _).add_const _) ((eventually_ge_atTop (d.Q ∪ univ.map h)).mono fun Q e => ?_)
  --> Q : Finset ZZ;  e : d.Q ∪ Finset.map h univ ⊆ Q
  --> ⊢ kF / (6 * π) * ((∑ b ∈ Q, (fun q => V q * y2 κ h d q) b) / ↑M ^ 2) + … ≤ upE
  obtain ⟨e, f⟩ := union_subset_iff.1 e
  --> e : d.Q ⊆ Q;  f : Finset.map h univ ⊆ Q
  have c := s.cells g o v e; have m := s.m0; have k := kF0
  --> c : kF / (6 * π) * ((∑ q ∈ Q, (V q * y1 h d q + 2 * om * max 0 (0.999999 * vG (pos κ q) - V q))) / ↑M) + 1.000001 * kF ^ 2 / 2 * ((∑ q ∈ Q, (‖pos κ q‖ ^ 2 * (↑M * d.J q) ^ 2 * (Sq h q / ↑M) + if q ∈ Finset.map h univ then ‖pos κ q‖ ^ 2 - 1 else 0)) / ↑M) ≤ tsm + kF / (6 * π) * (par 2 * ms1 + par 3 * (2 * ms2 + ms1))
  --> m : 0 < ↑M;  k : 0 < kF
  rw [sum_add_distrib (g := fun _ => ite ..), sum_ite_mem, inter_eq_right.2 f, sum_map, sum_sub_distrib, Fin.sum_const, nsmul_one, add_div, sub_div, div_self m.ne'] at c
  --> c : … + 1.000001 * kF ^ 2 / 2 * ((∑ x ∈ Q, ‖pos κ x‖ ^ 2 * (↑M * d.J x) ^ 2 * (Sq h x / ↑M)) / ↑M + ((∑ x, ‖pos κ (h x)‖ ^ 2) / ↑M - 1)) ≤ …
  have a := sum_le_sum_of_subset_of_nonneg (f := fun q => ‖pos κ q‖ ^ 2 * (M * d.J q) ^ 2 * (Sq h q / M)) e fun _ _ _ => by unfold Sq; /-> x✝² : ZZ;  x✝¹ : x✝² ∈ Q;  x✝ : x✝² ∉ d.Q  ⊢ 0 ≤ ‖pos κ x✝²‖ ^ 2 * (↑M * d.J x✝²) ^ 2 * (↑(#{a | x✝² + h a ∉ Finset.map h univ}) / ↑M) -/ positivity
  --> a : ∑ i ∈ d.Q, ‖pos κ i‖ ^ 2 * (↑M * d.J i) ^ 2 * (Sq h i / ↑M) ≤ ∑ i ∈ Q, ‖pos κ i‖ ^ 2 * (↑M * d.J i) ^ 2 * (Sq h i / ↑M)
  have O0 (q) : 0 ≤ Ov h q / M := by unfold Ov ovc; /-> ⊢ 0 ≤ ↑(#({k ∈ Finset.map h univ | q + k ∈ Finset.map h univ})) / ↑M -/ positivity
  have w0 (q) := div_nonneg (s.w0 q) m.le
  --> w0 : ∀ (q : ZZ), 0 ≤ wG (pos κ q) / ↑M
  let X (q) := ∑ l ∈ d.Q, wG (pos κ l) / M * (Ov h (l + q) / M)
  have X0 (q) : 0 ≤ X q := sum_nonneg fun _ _ => mul_nonneg (w0 _) (O0 _)
  have oe := s.m ▸ o.e
  --> oe : ∑ p ∈ d.Q, wG (pos κ p) / ↑M ≤ om
  have X1 (q) : X q ≤ om := le_trans (sum_le_sum fun _ _ => mul_le_of_le_one_right (w0 _) ((div_le_one m).2 (sub_nonneg.1 (Sq_eq h _ ▸ Nat.cast_nonneg _)))) oe
  have b : mx ≤ (∑ q ∈ Q, vG (pos κ q) * X q) / M := by
    grw [← sum_le_sum_of_subset_of_nonneg e fun q _ _ => mul_nonneg (vG0 _) (X0 q), o.d, s.m]; simp only [X, mul_sum, sum_div]
    --> ⊢ ∑ x ∈ d.Q, ∑ i ∈ d.Q, vG (pos κ x) * (wG (pos κ i) * (gS 1 (pos κ x + pos κ i) - par 0)) / ↑M ^ 2 ≤ ∑ x ∈ d.Q, ∑ i ∈ d.Q, vG (pos κ x) * (wG (pos κ i) / ↑M * (Ov h (i + x) / ↑M)) / ↑M
    refine sum_le_sum fun p _ => sum_le_sum fun q _ => ?_
    --> p : ZZ;  x✝¹ : p ∈ d.Q;  q : ZZ;  x✝ : q ∈ d.Q
    --> ⊢ vG (pos κ p) * (wG (pos κ q) * (gS 1 (pos κ p + pos κ q) - par 0)) / ↑M ^ 2 ≤ vG (pos κ p) * (wG (pos κ q) / ↑M * (Ov h (q + p) / ↑M)) / ↑M
    have := vG0 (pos κ p); have := s.w0 q
    --> this✝ : 0 ≤ vG (pos κ p);  this : 0 ≤ wG (pos κ q)
    rw [← pos_add, add_comm p]; /-> ⊢ vG (pos κ p) * (wG (pos κ q) * (gS 1 (pos κ (q + p)) - par 0)) / ↑M ^ 2 ≤ … -/ linear_combination vG (pos κ p) * wG (pos κ q) / M ^ 2 * (abs_le.1 (s.fit (q + p)).1).1
  have n (q) (_ : q ∈ Q) : V q * y2 κ h d q / M + 2 * 0.999999 * (vG (pos κ q) * X q) ≤ V q * y1 h d q + 2 * om * max 0 (0.999999 * vG (pos κ q) - V q) := by
    have y : y2 κ h d q / M = y1 h d q + 2 * (∑ p ∈ d.Q, wG (pos κ p) / M - om) * (Ov h q / M) - 2 * X q := by
      simp only [y1, y2, X, mul_sub, sum_sub_distrib, ← sum_mul, mul_div, ← sum_div, Sq_eq]; generalize ∑ l ∈ d.Q, _ * Ov h (l + q) = A; field_simp; /-> A : ℝ  ⊢ ↑M * (WD.ss h d q - ↑M) - (↑M * Ov h q - 2 * (Ov h q * ∑ i ∈ d.Q, wG (pos κ i) - ↑M * A)) = ↑M * (WD.ss h d q + (1 - 2 * om) * (↑M - Ov h q) + ↑M * 2 * (om - 1)) + Ov h q * 2 * (∑ i ∈ d.Q, wG (pos κ i) - ↑M * om) - ↑M * 2 * A -/ ring
    have := v.nn q; have := O0 q
    --> this✝ : 0 ≤ V q;  this : 0 ≤ Ov h q / ↑M
    linear_combination V q * y + 2 * V q * (Ov h q / M) * oe + 2 * mul_le_mul (le_max_right 0 (0.999999 * vG (pos κ q) - V q)) (X1 q) (X0 q) (le_max_left ..)
  have n := sum_le_sum n; rw [sum_add_distrib, ← sum_div, ← mul_sum] at n
  --> n : (∑ i ∈ Q, V i * y2 κ h d i) / ↑M + 2 * 0.999999 * ∑ i ∈ Q, vG (pos κ i) * X i ≤ ∑ i ∈ Q, (V i * y1 h d i + 2 * om * max 0 (0.999999 * vG (pos κ i) - V i))
  rw [upE]; /-> ⊢ … ≤ 1.000001 * kF ^ 2 / 2 + tsm + kF / (6 * π) * (par 2 * ms1 + par 3 * (2 * ms2 + ms1) - 2 * 0.999999 * mx) -/ linear_combination c + 1.000001 * kF ^ 2 / 2 / M * a + kF / (6 * π) * ((M : ℝ)⁻¹ * n + 2 * 0.999999 * b)
end Sea
set_option maxHeartbeats 1000000 in
theorem up_main {E : ℝ} (hE : upE < E) : ¬Claim E := fun H => by
  --> ⊢ False
  have k0 := kF0
  --> k0 : 0 < kF
  obtain ⟨n0, h0⟩ := exists_nat_ge (2 / ep / (kF * 6.448 / π))
  --> n0 : ℕ;  h0 : 2 / ep / (kF * 6.448 / π) ≤ ↑n0
  let κ (i : ℕ) := (i + n0 : ℕ) * (kF * 6.448 / π)
  have k (i) : 2 / ep ≤ κ i := (div_le_iff₀ (by positivity)).1 (h0.trans (by simp))
  have m (i) : MM (κ i) = (4 * (i + n0) ^ 3 : ℕ) := by
    have : (kF * 6.448) ^ 3 = 3 * π ^ 2 := by rw [kF, div_mul_cancel₀ _ (by norm_num), ← exp_nat_mul, Nat.cast_ofNat, mul_div_cancel₀ _ (by norm_num), exp_log (by positivity)]
    rw [MM, mul_pow, div_pow, this]; push_cast; /-> ⊢ 4 * π / 3 * ((↑i + ↑n0) ^ 3 * (3 * π ^ 2 / π ^ 3)) = 4 * (↑i + ↑n0) ^ 3 -/ field_simp
  choose d g q using fun i => ex_wd (k i) (Bl (κ i) i)
  --> d : ℕ → WD;  g : ∀ (i : ℕ), Good (κ i) (d i);  q : ∀ (i : ℕ), Bl (κ i) ↑i ⊆ (d i).Q
  have l : Tendsto κ atTop atTop := (tendsto_natCast_atTop_atTop.comp (tendsto_add_atTop_nat n0)).atTop_mul_const (by positivity)
  obtain ⟨C, D, em⟩ := embed
  --> C D : ℝ
  --> em : ∀ {δ : ℝ} {N up : ℕ} {L E : ℝ} {F : (Fin N → TT) → ℂ}, Dl δ → TS up F → 0 < N → 0 < L → (∀ (ψ : (Fin N → Space) → ℝ), IsState N up ψ → E ≤ energy (coul (fun x => 1 / ‖x‖) L) ψ) → ∀ᶠ (a : ℝ) in 𝓝[>] 0, ∀ (y : ZZ → ℝ), (Nn fun q => y q - prq F q) → ∃ S, HasSum (fun q => vq δ a (zv q) * y q) S ∧ E ≤ (1.000001 * kinT F + ↑N * (C / δ ^ 2)) / 2 / L ^ 2 + ((S + ↑N ^ 2 * (D * (δ ^ 2 * √δ))) / 2 + 1) / L
  obtain ⟨i, o, H, t1, t2, v⟩ := ((Grid.mo5 ⟨κ, fun i => (d i).Q, fun i => le_trans (by norm_num [ep]) (k i), l, q⟩).and <|
    (((tendsto_add_atTop_nat n0).const_mul_atTop' two_pos).eventually H).and <| ((tendsto_rpow_atTop (y := ((7 : ℕ) : ℝ)⁻¹) (by simp)).comp l).eventually <|
    (eventually_ge_atTop 1).and <| (tendsto_inv_atTop_zero.eventually ((Continuous.tendsto (f := fun x => upE + C * kF ^ 2 / (8 * π ^ 2) * x ^ 2 + 2 / 3 * D * kF * x + 3 * kF / (16 * π ^ 2) * x ^ 28)
    (by fun_prop) 0).eventually_lt_const (u := E) (by simpa))).and (vv2 (x0 := 0.0001) (by norm_num) 200000)).exists
  --> i : ℕ
  --> o : Mo5 ({ κ := κ, Q := fun i => (d i).Q, k2 := ⋯, kl := l, big := q }.κ i) ({ κ := κ, Q := fun i => (d i).Q, k2 := ⋯, kl := l, big := q }.Q i)
  --> H : ∀ (ψ : (Fin ((2 * (i + n0)) ^ 3) → Space) → ℝ), IsState ((2 * (i + n0)) ^ 3) ((2 * (i + n0)) ^ 3 / 2) ψ → ↑(2 * (i + n0)) ^ 3 * E ≤ energy (coulomb (2 * (i + n0))) ψ
  --> t1 : 1 ≤ ((fun x => x ^ (↑7)⁻¹) ∘ κ) i
  --> t2 : upE + C * kF ^ 2 / (8 * π ^ 2) * (((fun x => x ^ (↑7)⁻¹) ∘ κ) i)⁻¹ ^ 2 + 2 / 3 * D * kF * (((fun x => x ^ (↑7)⁻¹) ∘ κ) i)⁻¹ + 3 * kF / (16 * π ^ 2) * (((fun x => x ^ (↑7)⁻¹) ∘ κ) i)⁻¹ ^ 28 < E
  --> v : ∀ᶠ (a : ℝ) in 𝓝[>] 0, VV2 (((fun x => x ^ (↑7)⁻¹) ∘ κ) i ^ 7) 1e-4 200000 fun q => vq (((fun x => x ^ (↑7)⁻¹) ∘ κ) i ^ 6)⁻¹ a (zv q)
  have k1 := k_pos (k i)
  --> k1 : 0 < κ i
  have e := rpow_inv_natCast_pow (n := 7) k1.le (by simp)
  --> e : (κ i ^ (↑7)⁻¹) ^ 7 = κ i
  dsimp only [Function.comp] at o t1 t2 v; generalize κ i ^ ((7 : ℕ) : ℝ)⁻¹ = t at *
  --> o : Mo5 (κ i) (d i).Q;  t : ℝ;  t1 : 1 ≤ t
  --> t2 : upE + C * kF ^ 2 / (8 * π ^ 2) * t⁻¹ ^ 2 + 2 / 3 * D * kF * t⁻¹ + 3 * kF / (16 * π ^ 2) * t⁻¹ ^ 28 < E
  --> v : ∀ᶠ (a : ℝ) in 𝓝[>] 0, VV2 (t ^ 7) 1e-4 200000 fun q => vq (t ^ 6)⁻¹ a (zv q);  e : t ^ 7 = κ i
  obtain ⟨h, b⟩ := ex_F (k i) (m i)
  --> h : Fin (4 * (i + n0) ^ 3) ↪ ZZ;  b : Ball (κ i) (Finset.map h univ) 1
  have s : Sea _ h := ⟨k i, m i, b⟩
  --> s : Sea (κ i) h
  have m0 := s.m0
  --> m0 : 0 < ↑(4 * (i + n0) ^ 3)
  have n1 : 0 < 2 * (i + n0) := by by_contra z; /-> z : ¬0 < 2 * (i + n0)  ⊢ False -/ simp [show i + n0 = 0 by omega] at m0
  have n3 : (2 * (i + n0)) ^ 3 = 4 * (i + n0) ^ 3 + 4 * (i + n0) ^ 3 := by ring
  have g := g i; clear m b; generalize d i = d at g o; generalize 4 * (i + n0) ^ 3 = M at h s m0 n3
  --> g✝ : ∀ (i : ℕ), Good (κ i) (d✝ i);  q : ∀ (i : ℕ), Bl (κ i) ↑i ⊆ (d✝ i).Q;  d : WD;  g : Good (κ i) d
  --> o : Mo5 (κ i) d.Q;  M : ℕ;  h : Fin M ↪ ZZ;  m0 : 0 < ↑M;  n3 : (2 * (i + n0)) ^ 3 = M + M
  rw [← Nat.cast_pow, n3, coulomb_eq n1 n3, show (M + M) / 2 = M by omega, show 6.448 * ((2 * (i + n0) : ℕ) : ℝ) = 2 * π * κ i / kF by simp only [κ]; push_cast; field_simp] at H
  --> H : ∀ (ψ : (Fin (M + M) → Space) → ℝ), IsState (M + M) M ψ → ↑(M + M) * E ≤ energy (coul (fun x => 1 / ‖x‖) (2 * π * κ i / kF)) ψ
  obtain ⟨a, v, f⟩ := (v.and (em (δ := (t ^ 6)⁻¹) ⟨by positivity, inv_le_one_of_one_le₀ (one_le_pow₀ t1)⟩ (d.ts h) (by simpa using m0) (by positivity) H)).exists
  --> a : ℝ;  v : VV2 (t ^ 7) 1e-4 200000 fun q => vq (t ^ 6)⁻¹ a (zv q)
  --> f : ∀ (y : ZZ → ℝ), (Nn fun q => y q - prq (WD.Ps h (WD.p1 h d)) q) → ∃ S, HasSum (fun q => vq (t ^ 6)⁻¹ a (zv q) * y q) S ∧ ↑(M + M) * E ≤ (1.000001 * kinT (WD.Ps h (WD.p1 h d)) + ↑(M + M) * (C / (t ^ 6)⁻¹ ^ 2)) / 2 / (2 * π * κ i / kF) ^ 2 + ((S + ↑(M + M) ^ 2 * (D * ((t ^ 6)⁻¹ ^ 2 * √(t ^ 6)⁻¹))) / 2 + 1) / (2 * π * κ i / kF)
  obtain ⟨S, hS, f⟩ := f (y2 (κ i) h d) (d.exch h (s.wt g o))
  --> S : ℝ;  hS : HasSum (fun q => vq (t ^ 6)⁻¹ a (zv q) * y2 (κ i) h d q) S
  --> f : ↑(M + M) * E ≤ (1.000001 * kinT (WD.Ps h (WD.p1 h d)) + ↑(M + M) * (C / (t ^ 6)⁻¹ ^ 2)) / 2 / (2 * π * κ i / kF) ^ 2 + ((S + ↑(M + M) ^ 2 * (D * ((t ^ 6)⁻¹ ^ 2 * √(t ^ 6)⁻¹))) / 2 + 1) / (2 * π * κ i / kF)
  rw [e] at v; clear em H; generalize κ i = c at *
  --> H : Claim E;  c : ℝ;  k1 : 0 < c;  e : t ^ 7 = c;  g : Good c d;  o : Mo5 c d.Q;  s : Sea c h
  --> v : VV2 c 1e-4 200000 fun q => vq (t ^ 6)⁻¹ a (zv q)
  --> f✝ : ∀ (y : ZZ → ℝ), (Nn fun q => y q - prq (WD.Ps h (WD.p1 h d)) q) → ∃ S, HasSum (fun q => vq (t ^ 6)⁻¹ a (zv q) * y q) S ∧ ↑(M + M) * E ≤ (1.000001 * kinT (WD.Ps h (WD.p1 h d)) + ↑(M + M) * (C / (t ^ 6)⁻¹ ^ 2)) / 2 / (2 * π * c / kF) ^ 2 + ((S + ↑(M + M) ^ 2 * (D * ((t ^ 6)⁻¹ ^ 2 * √(t ^ 6)⁻¹))) / 2 + 1) / (2 * π * c / kF)
  --> hS : HasSum (fun q => vq (t ^ 6)⁻¹ a (zv q) * y2 c h d q) S
  --> f : ↑(M + M) * E ≤ … / (2 * π * c / kF) ^ 2 + … / (2 * π * c / kF)
  have T := s.total g o (V := fun q => π * c ^ 2 * vq (t ^ 6)⁻¹ a (zv q)) ⟨fun q => mul_nonneg (by positivity) (v.nn q),
    fun q l => (le_div_iff₀ (by positivity)).2 (le_of_eq_of_le (by rw [norm_pos k1]; ring) (v.up q (by grw [norm_pos k1, l]))),
    fun q l u => (div_le_iff₀ (by positivity)).2 ((v.lo q (by grw [norm_pos k1, l]) (by grw [norm_pos k1, u])).trans_eq (by rw [norm_pos k1]; /-> q : ZZ;  l : 1e-4 ≤ ‖pos c q‖;  u : ‖pos c q‖ ≤ 200000  ⊢ vq (t ^ 6)⁻¹ a (zv q) * (π * (c * ‖pos c q‖) ^ 2) = π * c ^ 2 * vq (t ^ 6)⁻¹ a (zv q) * ‖pos c q‖ ^ 2 -/ ring))⟩
    ((hS.mul_left (π * c ^ 2)).congr_fun fun _ => mul_assoc ..)
  --> T : kF / (6 * π) * (π * c ^ 2 * S / ↑M ^ 2) + 1.000001 * kF ^ 2 / 2 * ((∑ a, ‖pos c (h a)‖ ^ 2 + ∑ q ∈ d.Q, ‖pos c q‖ ^ 2 * (↑M * d.J q) ^ 2 * (Sq h q / ↑M)) / ↑M) ≤ upE
  rw [d.kin_eq, show ∑ a, ‖zv (h a)‖ ^ 2 + M * ∑ q ∈ d.Q, ‖zv q‖ ^ 2 * d.J q ^ 2 * Sq h q = c ^ 2 * (∑ a, ‖pos c (h a)‖ ^ 2 + ∑ q ∈ d.Q, ‖pos c q‖ ^ 2 * (M * d.J q) ^ 2 * (Sq h q / M)) by
    simp only [norm_pos k1, mul_add, mul_sum]; /-> ⊢ ∑ x, (c * ‖pos c (h x)‖) ^ 2 + ∑ i ∈ d.Q, ↑M * ((c * ‖pos c i‖) ^ 2 * d.J i ^ 2 * Sq h i) = ∑ i, c ^ 2 * ‖pos c (h i)‖ ^ 2 + ∑ i ∈ d.Q, c ^ 2 * (‖pos c i‖ ^ 2 * (↑M * d.J i) ^ 2 * (Sq h i / ↑M)) -/ congr 1 <;> refine sum_congr rfl fun _ _ => ?_ <;> field_simp,
    show √(t ^ 6)⁻¹ = (t ^ 3)⁻¹ from (sqrt_eq_iff_mul_self_eq (by positivity) (by positivity)).2 (by ring), Nat.cast_add, ← le_div_iff₀' (by positivity)] at f
  --> f : E ≤ ((1.000001 * (2 * (2 * π) ^ 2 * (c ^ 2 * (∑ a, ‖pos c (h a)‖ ^ 2 + ∑ q ∈ d.Q, ‖pos c q‖ ^ 2 * (↑M * d.J q) ^ 2 * (Sq h q / ↑M)))) + (↑M + ↑M) * (C / (t ^ 6)⁻¹ ^ 2)) / 2 / (2 * π * c / kF) ^ 2 + ((S + (↑M + ↑M) ^ 2 * (D * ((t ^ 6)⁻¹ ^ 2 * (t ^ 3)⁻¹))) / 2 + 1) / (2 * π * c / kF)) / (↑M + ↑M)
  generalize ∑ a, ‖pos c (h a)‖ ^ 2 + _ = K at f T
  --> K : ℝ
  --> f : E ≤ ((1.000001 * (2 * (2 * π) ^ 2 * (c ^ 2 * K)) + (↑M + ↑M) * (C / (t ^ 6)⁻¹ ^ 2)) / 2 / (2 * π * c / kF) ^ 2 + …) / (↑M + ↑M)
  --> T : kF / (6 * π) * (π * c ^ 2 * S / ↑M ^ 2) + 1.000001 * kF ^ 2 / 2 * (K / ↑M) ≤ upE
  refine t2.not_ge ?_
  --> ⊢ E ≤ upE + C * kF ^ 2 / (8 * π ^ 2) * t⁻¹ ^ 2 + 2 / 3 * D * kF * t⁻¹ + 3 * kF / (16 * π ^ 2) * t⁻¹ ^ 28
  grw [f, ← T, ← s.m, MM, ← e]; apply le_of_eq; field_simp; /-> ⊢ 4 * (t ^ 7 * 3 * (1.000001 * 2 ^ 3 * π * K * 3 + t ^ 19 * 4 * (1 + 1) * C) * kF + 2 * (3 ^ 2 * S + π ^ 2 * t ^ 27 * 4 ^ 2 * (1 + 1) ^ 2 * D + 2 * 3 ^ 2)) * 6 * 8 * 16 = 2 ^ 2 * (1 + 1) * ((3 * (3 * (2 * 3 * S + 1.000001 * π * t ^ 7 * K * 4 * kF * 6) * 8 + 2 * t ^ 26 * 4 ^ 2 * C * kF * 6) + 2 ^ 2 * π ^ 2 * t ^ 27 * 4 ^ 2 * D * 6 * 8) * 16 + 2 * 4 ^ 2 * 3 ^ 2 * 6 * 8) -/ ring

end J
end
end UpF
theorem main : Facts → Claim (-0.09073528) ∧ ¬Claim (-0.05594549) := fun h =>
  have : Fact Facts := ⟨h⟩
  ⟨J.low_main fc_low.1, J.up_main fc_up⟩
```
